# A dense random alloy of hydrogen and helium: bounds proved in Lean

## Problem

I want rigorous lower and upper bounds on the ground-state energy of a dense random alloy of hydrogen and helium, in hartree per site, averaged over the disorder. The lattice is body-centred cubic, with a cube of side 2.7 bohr. Each site is, independently, hydrogen with probability 1/2 and helium with probability 1/2. The Hamiltonian is the nonrelativistic Coulomb one for all the electrons, with fixed point nuclei, and the energy includes the nuclei's repulsion. Each sample is a neutral block of n × n × n cells in empty three-dimensional space, in the limit of large n.

## Result

The exact value is between -1.97503 and -1.43097. The bounds differ by 28% of the size of the lower one.

## The claim in Lean 4

```lean
import Mathlib

open MeasureTheory

abbrev Space := EuclideanSpace ℝ (Fin 3)

/-- `ψ` is a normalised state of `N` electrons, of which the first `up` have spin up. -/
def IsState (N up : ℕ) (ψ : (Fin N → Space) → ℝ) : Prop :=
  ContDiff ℝ (⊤ : ℕ∞) ψ ∧ HasCompactSupport ψ ∧
    (∀ i j : Fin N, i ≠ j → (i.val < up ↔ j.val < up) → ∀ x, ψ (x ∘ Equiv.swap i j) = -ψ x) ∧
    ∫ x, ψ x ^ 2 = 1

noncomputable def kinetic {N : ℕ} (ψ : (Fin N → Space) → ℝ) : ℝ :=
  1 / 2 * ∫ x, ∑ i, ∑ k, fderiv ℝ ψ x (Pi.single i (EuclideanSpace.single k 1)) ^ 2

/-- The mean energy of `ψ`, if particles at `x` have the potential energy `V x`. -/
noncomputable def energy {N : ℕ} (V ψ : (Fin N → Space) → ℝ) : ℝ :=
  kinetic ψ + ∫ x, V x * ψ x ^ 2

/-- The Coulomb energy of electrons at `x` and of nuclei, each given as (charge, position). -/
noncomputable def coulomb {N : ℕ} {ι : Type} [Fintype ι] [DecidableEq ι]
    (nucleus : ι → ℝ × Space) (x : Fin N → Space) : ℝ :=
  (∑ i, ∑ j ∈ Finset.Iio i, 1 / ‖x i - x j‖) -
    (∑ i, ∑ a, (nucleus a).1 / ‖x i - (nucleus a).2‖) +
    (∑ a, ∑ b ∈ {a}ᶜ, (nucleus a).1 * (nucleus b).1 / ‖(nucleus a).2 - (nucleus b).2‖) / 2

noncomputable def edge : Fin 3 → Space :=
  ![!₂[-1.35, 1.35, 1.35], !₂[1.35, -1.35, 1.35], !₂[1.35, 1.35, -1.35]]

/-- The equally likely forms of a cell, with each nucleus given as (charge, position). -/
noncomputable def form : Fin 2 → Fin 1 → ℕ × Space :=
  ![![(1, !₂[0, 0, 0])],
    ![(2, !₂[0, 0, 0])]]

/-- A choice of form for each cell. -/
abbrev Sample (n : ℕ) := (Fin 3 → Fin n) → Fin 2

noncomputable def nuclei {n : ℕ} (s : Sample n) (a : (Fin 3 → Fin n) × Fin 1) : ℝ × Space :=
  ((form (s a.1) a.2).1, (form (s a.1) a.2).2 + ∑ k, ((a.1 k).val : ℝ) • edge k)

noncomputable def electrons {n : ℕ} (s : Sample n) : ℕ := ∑ c, ∑ j, (form (s c) j).1

/-- At every large enough size, the mean energy per site is at least `bound`,
whatever state each sample is in. -/
def Claim (bound : ℝ) : Prop :=
  ∀ᶠ n : ℕ in Filter.atTop, ∀ ψ : (s : Sample n) → (Fin (electrons s) → Space) → ℝ,
    (∀ s, IsState (electrons s) (electrons s / 2) (ψ s)) →
    n ^ 3 * bound ≤ (∑ s, energy (coulomb (nuclei s)) (ψ s)) / Fintype.card (Sample n)
```

## Numerical facts

These assertions were checked in ball arithmetic. The proof assumes them, as the proposition `Facts` about exact real numbers, with their definitions in the namespace `Numerics`. A body of `...` stands for an array in the certificate.

```python
# Numerical facts for the H/He alloy.  Lengths are in units of 1.35 bohr, energies in hartree/1.35.
# ---------- lattice vectors are coded as three base-64 digits, offset by 32
def dig(M: Nat, i: Nat, k: Nat) -> Nat: return i // M**k % M
def bxc(K: Nat, i: Nat) -> Nat: return sum((dig(2*K+1,i,k)+32-K)*64**k for k in range(3))
def ibx(K: Nat, c: Nat) -> Nat: return sum((dig(64,c,k)+K-32)*(2*K+1)**k for k in range(3))
def nbx(K: Nat) -> Nat: return (2*K+1)**3
def outb(K: Nat, c: Nat) -> Nat: return sum((dig(64,c,k)-(32+K))+(32-K-dig(64,c,k)) for k in range(3))
def isb(c: Nat) -> Nat: return 1 if dig(64,c,0)%2==dig(64,c,2)%2 and dig(64,c,1)%2==dig(64,c,2)%2 else 0
def origin() -> Nat: ...
OO = origin()
assert OO==133152
def ad(a: Nat, b: Nat) -> Nat: return a+b-OO
def ng(a: Nat) -> Nat: return 2*OO-a
def cr(c: Nat, k: Nat) -> Real: return real(dig(64,c,k))-32
def nq(c: Nat) -> Real: return sum(cr(c,k)**2 for k in range(3))
def W0(a: Real, r: Real) -> Real: return 2/sqrt(pi)*a if r==0 else erf(a*r)/r
# ---------- LOWER BOUND.  One-dimensional basis
def npc(w: Real, p: Real, x: Real) -> Real: return x*cos(pi/2*p) if w==0 else sin(pi/2*(w*x+p))/(pi/2*w)
def npp(a: Real, w: Real, p: Real, b: Real, v: Real, q: Real, x: Real) -> Real: return a*b/2*(npc(w+v,p+q,x)+npc(w-v,p-q,x))
def nfr(i: Nat) -> Real: return 1 if i<2 else 2*(real(i)-2)
def nph(i: Nat) -> Real: return -1 if i==1 else 0
def nam(i: Nat) -> Real: return 1 if i<3 else sqrt(2)
def nraw(i: Nat, x: Real) -> Real: return nam(i)*cos(pi/2*(nfr(i)*x+nph(i)))
def npr(i: Nat, j: Nat, x: Real) -> Real: return npp(nam(i),nfr(i),nph(i),nam(j),nfr(j),nph(j),x)
def MM() -> Nat: ...
def MO() -> Nat: ...
def NT() -> Nat: ...
def ND() -> Nat: ...
def NZc() -> Nat: ...
def NL() -> Nat: ...
def NR() -> Nat: ...
def up(t: Nat) -> Nat: ...
def mm(z: Nat) -> Nat: ...
def nn(z: Nat) -> Nat: ...
def nl(z: Nat) -> Nat: ...
def Jd(z: Nat, i: Nat, k: Nat) -> Nat: ...
def crow(z: Nat, l: Nat) -> Nat: ...
def Jinv(z: Nat, a: Nat, b: Nat, c: Nat) -> Nat: ...
def zcd(s: Nat, c: Nat) -> Nat: ...
def rep(c: Nat) -> Nat: ...
def hard(s: Nat, t: Nat) -> Nat: ...
def be(t: Nat) -> Real: ...
def cu(t: Nat) -> Real: ...
def dv(s: Nat, t: Nat) -> Real: ...
def ES(t: Nat, o: Nat) -> Real: ...
def mu1() -> Real: ...
def cc() -> Real: ...
def chem() -> Real: ...
@table(MM())
def nom(i: Nat) -> Real: return (pi/2*nfr(i))**2
@table(MM(),MM())
def R0(i: Nat, j: Nat) -> Real: return npr(i,j,1)-npr(i,j,0)
def npd(i: Nat, j: Nat, x: Real) -> Real: return npp(nam(i)*(pi/2*nfr(i)),nfr(i),nph(i)+1,nam(j)*(pi/2*nfr(j)),nfr(j),nph(j)+1,x)
@table(MM(),MM())
def RD(i: Nat, j: Nat) -> Real: return npd(i,j,1)-npd(i,j,0)
def nB0(i: Nat, r: Nat) -> Real: return (real(1) if r==i else 0) if r<2 else -R0(i,r)
def ntv(m: Nat, e: Nat, i: Nat) -> Real: return sum(nB0(i,r)*nraw(r,e) for r in range(m+2))
def ndt(m: Nat) -> Real: return ntv(m,0,0)*ntv(m,1,1)-ntv(m,0,1)*ntv(m,1,0)
@table(MM()-1,MM(),MM())
def nBc(m: Nat, i: Nat, r: Nat) -> Real: return ntv(m,1-i,1-i)/ndt(m)*nB0(i,r)-ntv(m,1-i,i)/ndt(m)*nB0(1-i,r) if i<2 else (real(1) if r==i else 0)
@table(MM(),MM())
def nL1(i: Nat, j: Nat) -> Real: return nraw(j,i) if i<2 and 2<=j else (real(1) if i==j else 0)
def S1() -> Nat: ...
def S2() -> Nat: ...
assert S1()==32768 and S2()==131072
def xs(s: Nat) -> Real: return 1/2+(s/16384-1)**3/2
@table(MM(),MM(),S1()+1)
def RV(i: Nat, j: Nat, s: Nat) -> Real: return npr(i,j,xs(s))
@table(MM(),MM(),S1())
def RW(i: Nat, j: Nat, s: Nat) -> Real: return RV(i,j,s+1)-RV(i,j,s)
def dlo(o: Nat, s: Nat) -> Real: return max(0,max(xs(s)+o-11/2,-(xs(s+1)+o-11/2)))
def dhi(o: Nat, s: Nat) -> Real: return max(-(xs(s)+o-11/2),xs(s+1)+o-11/2)
@table(NT(),11,S1())
def ev(t: Nat, o: Nat, s: Nat) -> Real: return exp(-be(t)*(dlo(o,s) if up(t)==1 else dhi(o,s))**2)
@table(3,NT(),11,MM(),MM())
def E1(w: Nat, t: Nat, o: Nat, i: Nat, j: Nat) -> Real: return R0(i,j) if w==0 else (sum((ev(t,o,s) if w==1 else ev(t,o,s)*ev(t,o,s))*RW(i,j,s) for s in range(S1())) if o==5 or (i<MO() and j<MO()) else 0)
@table(NZc(),11,MM(),MM(),NT(),3)
def G1(z: Nat, o: Nat, i: Nat, j: Nat, t: Nat, w: Nat) -> Real: return sum(nBc(mm(z),i,r)*sum(nBc(mm(z),j,q)*E1(w,t,o,r,q) for q in range(mm(z)+2)) for r in range(mm(z)+2))
@table(NZc(),11,MM(),MM(),NT(),2)
def G2(z: Nat, o: Nat, i: Nat, j: Nat, t: Nat, w: Nat) -> Real: return sum(G1(z,o,i,a+2,t,w)*G1(z,o,j,a+2,t,w) for a in range(mm(z)))
@table(NZc(),MM(),MM())
def D1(z: Nat, i: Nat, j: Nat) -> Real: return sum(nBc(mm(z),i,r)*sum(nBc(mm(z),j,q)*RD(r,q) for q in range(mm(z)+2)) for r in range(mm(z)+2))
def Jset(z: Nat, i: Nat, k: Nat, e: Nat, l: Nat) -> Nat: return e if l==k else Jd(z,i,l)
def Jok(z: Nat, a: Nat, b: Nat, c: Nat) -> Nat: return 1 if Jinv(z,a,b,c)<nn(z) and Jd(z,Jinv(z,a,b,c),0)==a and Jd(z,Jinv(z,a,b,c),1)==b and Jd(z,Jinv(z,a,b,c),2)==c else 0
assert all(0<mm(z) and ndt(mm(z))!=0 and all(crow(z,l)<nn(z) for l in range(nl(z))) and all(Jok(z,a+2,b+2,c+2)==1 for a in range(mm(z)) for b in range(mm(z)) for c in range(mm(z))) and all(Jinv(z,Jd(z,i,0),Jd(z,i,1),Jd(z,i,2))==i and all(Jd(z,i,k)<mm(z)+2 and (2<=Jd(z,i,k) or (all(l==k or 2<=Jd(z,i,l) for l in range(3)) and all(Jok(z,Jset(z,i,k,e,0),Jset(z,i,k,e,1),Jset(z,i,k,e,2))==1 for e in range(2)))) for k in range(3)) for i in range(nn(z))) for z in range(NZc()))
@table(2,NT())
def ct(s: Nat, t: Nat) -> Real: return (dv(s,t) if t<ND() else 0)-(real(s)+1)*cu(t)
assert all(0<be(t) and 0<=cu(t) and all(ct(s,t)<=0 if up(t)==1 else 0<=ct(s,t) for s in range(2)) and all(all(ev(t,o,s)<=ES(t,o) for o in range(11)) and ev(t,5,s)*(1+be(t)*dhi(5,s)**2+(be(t)*dhi(5,s)**2)**2/2)<=1.01 for s in range(S1())) for t in range(NT()))
# ---------- the short-range part u of the Coulomb kernel
def gc(y: Real) -> Real: return cc()*exp(-(1.25*mu1()**2)*y)
def ry(i: Nat) -> Real: return 0.00001*exp(i/200000)
NU1 = 2640000
NU2 = 2000000
NU3 = 50000
NU4 = 12000
assert 0<mu1() and mu1()<=100 and 0<cc() and 0<ND() and ND()<=NT() and be(0)<=mu1()**2 and ry(NU2)<=0.4 and 1<=ry(NU1) and exp((be(0)-mu1()**2)*ry(NU1)**2)<=cu(0) and cc()*exp(-(0.1475*mu1()**2)*25)<=2/sqrt(pi)*(0.05*mu1())
assert all(1/ry(i)-W0(mu1(),ry(i))<=gc(ry(i+1)**2)+sum(cu(t)*exp(-be(t)*ry(i+1)**2) for t in range(NT()))+(0.00001/ry(i+1)**2 if i<NU2 else 0) for i in range(NU1))
def ulow(a: Real, b: Real) -> Real: return W0(1000,sqrt(b))-W0(mu1(),sqrt(b))-gc(a)
assert all(0<=ulow(i/2000,(i+1)/2000) for i in range(NU3))
def uld(i: Nat) -> Real: ...
@table(NU4)
def ul0(i: Nat) -> Real: return max(0,ulow(i/1024,(i+1)/1024))
assert all(0<=uld(i) and all(uld(i)<=ul0(j) for j in range(i+1)) for i in range(NU4))
def ulf(i: Nat) -> Real: return uld(i) if i<NU4 else 0
# ---------- the pair inequality at a helium site
def NF() -> Nat: ...
def bp(t: Nat) -> Real: ...
def cp(t: Nat) -> Real: ...
def tt(i: Nat) -> Real: ...
def PC() -> Real: ...
NB = 1130
NA = 384
def phi(r: Real) -> Real: return sum(cp(t)*exp(-bp(t)*r**2) for t in range(NF()))
def pm0(s: Nat) -> Real: return 2*pi*(1/16384)**3/NA*((2*real(s)+1)*(real(s)+1))*phi(s*(1/16384))**2
@table(NB)
def pm(i: Nat) -> Real: return sum(pm0(64*i+s) for s in range(64))
def d2(j: Nat, i: Nat, l: Nat) -> Nat: return NA*((i-j)+(j-i)+1)**2+4*(i+1)*(j+1)*l
def puu(j: Nat, i: Nat, l: Nat) -> Real: return ulf(d2(j,i,NA-l)//(64*NA))/2 if j<NB and d2(j,i,l+1)<196608*NA else 0
assert all(0<=bp(t) and 0<=cp(t) for t in range(NF())) and all(0<=tt(j) and tt(j)+0.001<=PC() and sum(pm(i)/(puu(j,i,l)+(PC()+tt(i)-tt(j))) for i in range(NB) for l in range(NA))<=1 for j in range(NB+1))
# ---------- the variables of one cluster
def nv() -> Nat: ...
def nm() -> Nat: ...
def kcd(i: Nat) -> Nat: ...
def kJ(i: Nat, k: Nat) -> Nat: ...
def idx(c: Nat, a: Nat, b: Nat, d: Nat) -> Nat: ...
def NS() -> Nat: ...
def sd(r: Nat) -> Nat: ...
def ownd(i: Nat, e: Nat) -> Nat: ...
def NP() -> Nat: ...
def nz() -> Nat: ...
def mdd(c: Nat) -> Nat: ...
def MD() -> Nat: ...
@table(nv())
def kc(i: Nat) -> Nat: return bxc(6,kcd(i))
def look(c: Nat, a: Nat, b: Nat, d: Nat) -> Nat:
    j = idx(ibx(6,c),a,b,d) if outb(6,c)==0 else nv()
    return j if j<nv() and kc(j)==c and kJ(j,0)==a and kJ(j,1)==b and kJ(j,2)==d else nv()
def sh0(c: Nat, i: Nat) -> Nat: return look(ad(kc(i),c),kJ(i,0),kJ(i,1),kJ(i,2))
@table(nbx(5),nv())
def sht(r: Nat, i: Nat) -> Nat: return sh0(bxc(5,r),i)
@table(262144)
def i5(c: Nat) -> Nat: return ibx(5,c)
def sh(c: Nat, i: Nat) -> Nat: return sht(i5(c),i)
@table(NS())
def scd(r: Nat) -> Nat: return bxc(2,sd(r))
def kn(i: Nat, k: Nat) -> Nat: return kJ(i,k)-2
def md(c: Nat) -> Nat: return mdd(ibx(2,c))
def pd(r: Nat, i: Nat) -> Real: ...
def fd(m: Nat, a: Nat, b: Nat, c: Nat) -> Real: ...
def zp(a: Nat) -> Real: ...
def bef() -> Real: ...
def b0(m: Nat) -> Real: ...
def b1(r: Nat, m: Nat) -> Real: ...
def lrd(r: Nat, c: Nat) -> Real: ...
def lpd(c: Nat) -> Real: ...
def lod(c: Nat, r: Nat) -> Real: ...
def ls(r: Nat, e: Nat) -> Real: ...
def rl() -> Real: ...
assert nm()<=nv() and all(look(kc(i),kJ(i,0),kJ(i,1),kJ(i,2))==i for i in range(nv())) and all(outb(5,kc(i))==0 and all(2<=kJ(i,k) for k in range(3)) and all(pd(r,i)==0 or (outb(2,kc(i))==0 and all(kn(i,k)<md(kc(i)) for k in range(3))) for r in range(NP()+1)) for i in range(nm())) and all(isb(scd(r))==1 and 0<ls(r,0) and 0<ls(r,1) for r in range(NS()))
# ---------- the inverse of the long-range kernel
qa = 1/(4*mu1()**2)
def js(i: Nat) -> Real: return -(qa/5+0.00001) if i==0 else -(qa/5) if i==1 else -(4*qa/5) if i==2 else -(2*qa/5) if i==3 else 0
def gn(b: Real) -> Real: return sqrt(4*pi*b)**3
@table(5)
def jc(i: Nat) -> Real: return 1.000002*(200000*pi**2 if i==0 else -(200000*pi**2) if i==1 else (-2 if i==3 else 1)*(gn(1.25*mu1()**2)/cc()))
def jb(b: Real, c: Real, i: Nat) -> Real: return 1/(4*(js(i)+1/(4*b)+1/(4*c)))
def ja(b: Real, c: Real, i: Nat) -> Real: return jc(i)*gn(jb(b,c,i))/(gn(b)*gn(c))
def ntl(b: Real, R: Real) -> Real: return exp(R-b*R**2+1/b/2)
@table(5,26,nz(),nz())
def Je(i: Nat, o: Nat, a: Nat, b: Nat) -> Real: return exp(-jb(bef(),bef(),i)*(real(o)-12+(zp(b)-zp(a)))**2)
@table(5,NP(),25,nz(),nz(),nz())
def J1(i: Nat, m: Nat, x: Nat, a: Nat, b: Nat, c: Nat) -> Real: return sum(Je(i,x,a,e)*fd(m,e,b,c) for e in range(nz()))
@table(5,NP(),25,13,nz(),nz(),nz())
def J2(i: Nat, m: Nat, x: Nat, y: Nat, a: Nat, b: Nat, c: Nat) -> Real: return sum(Je(i,2*y+x%2,b,e)*J1(i,m,x,a,e,c) for e in range(nz()))
@table(5)
def jaf(i: Nat) -> Real: return ja(bef(),bef(),i)
@table(NP(),25,13,13,nz(),nz(),nz())
def J3(m: Nat, x: Nat, y: Nat, z: Nat, c: Nat, b: Nat, a: Nat) -> Real: return sum(jaf(i)*sum(Je(i,2*z+x%2,c,e)*J2(i,m,x,y,a,b,e) for e in range(nz())) for i in range(5))
@table(25,13,13,NP(),NP())
def J4(x: Nat, y: Nat, z: Nat, m: Nat, n: Nat) -> Real: return sum(fd(m,a,b,c)*J3(n,x,y,z,c,b,a) for c in range(nz()) for b in range(nz()) for a in range(nz()))
def off(K: Nat, c: Nat, k: Nat) -> Nat: return dig(64,c,k)+K-32
def JJ(c: Nat, m: Nat, n: Nat) -> Real: return J4(off(12,c,0),off(12,c,1)//2,off(12,c,2)//2,m,n)
@table(NP())
def f1(m: Nat) -> Real: return sum(abs(fd(m,a,b,c)) for c in range(nz()) for b in range(nz()) for a in range(nz()))
assert 0<bef() and 0<rl() and all(abs(zp(a))<=2 for a in range(nz())) and all(1<=jb(bef(),bef(),i)*9 and all(0<jb(bef(),be(t),i) and all(1<=jb(be(t),be(u),i)*16 for u in range(ND())) for t in range(ND())) for i in range(5)) and all(f1(m)*(f1(n)*sum(abs(jaf(i))*(ntl(jb(bef(),bef(),i),9)*exp(12)) for i in range(5)))<=1e-11 for m in range(NP()) for n in range(NP()))
# ---------- convolution square roots: y = 0 for the lower bound, y = 1 for the upper bound
def Hon(y: Nat, r: Nat) -> Nat: ...
def NW() -> Nat: ...
def extra(y: Nat) -> Nat: ...
def Hd(r: Nat, m: Nat, n: Nat) -> Real: ...
def Hu(r: Nat, m: Nat, n: Nat) -> Real: ...
def dim(y: Nat) -> Nat: return NP() if y==0 else NW()
@table(2,262144)
def on(y: Nat, c: Nat) -> Nat: return Hon(y,i5(c)) if outb(5,c)==0 and isb(c)==1 else 0
def HH(y: Nat, c: Nat, m: Nat, n: Nat) -> Real: return 0 if on(y,c)==0 else Hd(i5(c),m,n) if y==0 else Hu(i5(c),m,n)
@table(nbx(5))
def b5(r: Nat) -> Nat: return bxc(5,r)
assert all(HH(0,ng(b5(r)),m,n)==HH(0,b5(r),n,m) for r in range(nbx(5)) for m in range(NP()) for n in range(NP()))
# ---------- products of a field and an orbital, cube by cube
@table(MD(),MD(),S2()+1)
def PW(i: Nat, j: Nat, s: Nat) -> Real: return npr(i+2,j+2,s/131072)
@table(5,nz(),S2())
def gz(o: Nat, a: Nat, s: Nat) -> Real: return exp(-bef()*((s+1/2)/131072-1/2+(real(o)-2)-zp(a))**2)
@table(5,nz(),MD(),MD())
def A1(o: Nat, a: Nat, i: Nat, j: Nat) -> Real: return sum(gz(o,a,s)*(PW(i,j,s+1)-PW(i,j,s)) for s in range(S2()))
@table(5,nz()*MD(),nz()*MD())
def A2(o: Nat, a: Nat, b: Nat) -> Real: return sum(gz(o,a%nz(),s)*gz(o,b%nz(),s)*(PW(a//nz(),b//nz(),s+1)-PW(a//nz(),b//nz(),s)) for s in range(S2())) if a<=b else 0
def pl(r: Nat, j: Nat) -> Real: return pd(r,j) if j<nm() else 0
def Ct(r: Nat, c: Nat, a: Nat, b: Nat, d: Nat) -> Real: return -(fd(r,a%nz(),b%nz(),d%nz())*pl(NP(),look(c,a//nz()+2,b//nz()+2,d//nz()+2))) if r<NP() else sum(fd(m,a%nz(),b%nz(),d%nz())*pl(m,look(c,a//nz()+2,b//nz()+2,d//nz()+2)) for m in range(NP()))
def FN(r: Nat, c: Nat) -> Real:
    K = nz()*md(c)
    @table(3,K,K)
    def M(k: Nat, a: Nat, b: Nat) -> Real: return A2(off(2,c,k),a,b) if a<=b else A2(off(2,c,k),b,a)
    @table(K,K,K)
    def C0(a: Nat, b: Nat, d: Nat) -> Real: return Ct(r,c,a,b,d)
    @table(K,K,K)
    def C1(a: Nat, b: Nat, d: Nat) -> Real: return sum(M(0,e,a)*C0(e,b,d) for e in range(K))
    @table(K,K,K)
    def C2(a: Nat, b: Nat, d: Nat) -> Real: return sum(M(1,e,b)*C1(a,e,d) for e in range(K))
    return sum(C0(a,b,d)*sum(M(2,e,d)*C2(a,b,e) for e in range(K)) for d in range(K) for b in range(K) for a in range(K))
@table(NP()+1,nbx(2),MD(),nz()*MD(),nz()*MD())
def F1(r: Nat, c: Nat, n: Nat, b: Nat, d: Nat) -> Real: return sum(A1(off(2,bxc(2,c),0),a%nz(),a//nz(),n)*Ct(r,bxc(2,c),a,b,d) for a in range(nz()*md(bxc(2,c))))
@table(NP()+1,nm())
def FI(r: Nat, i: Nat) -> Real: return sum(A1(off(2,kc(i),2),d%nz(),d//nz(),kn(i,2))*sum(A1(off(2,kc(i),1),b%nz(),b//nz(),kn(i,1))*F1(r,ibx(2,kc(i)),kn(i,0),b,d) for b in range(nz()*md(kc(i)))) for d in range(nz()*md(kc(i)))) if outb(2,kc(i))==0 else 0
def lr(r: Nat, c: Nat) -> Real: return lrd(r,ibx(2,c))
def lp(c: Nat) -> Real: return lpd(ibx(2,c))
@table(NP()+1)
def FR(r: Nat) -> Real: return sum((1/2)**2/lr(r,bxc(2,c))*(FN(r,bxc(2,c))-sum(FI(r,i)**2 if kc(i)==bxc(2,c) else 0 for i in range(nm()))) for c in range(nbx(2)))
@table(NF(),11,S1())
def gp(t: Nat, o: Nat, s: Nat) -> Real: return exp(-bp(t)*dhi(o,s)**2)
@table(NF(),11,MD())
def P1(t: Nat, o: Nat, n: Nat) -> Real: return sum(gp(t,o,s)*RW(2,n+2,s) for s in range(S1()))
@table(NF(),NF(),11)
def P2(t: Nat, u: Nat, o: Nat) -> Real: return sum(gp(t,o,s)*gp(u,o,s)*RW(2,2,s) for s in range(S1()))
def cq(c: Nat, t: Nat) -> Real: return 0 if md(c)==0 else cp(t)
@table(nm())
def PI(i: Nat) -> Real: return sum(cq(kc(i),t)*prod(P1(t,off(5,kc(i),k),kn(i,k)) for k in range(3)) for t in range(NF())) if outb(2,kc(i))==0 else 0
def PN(c: Nat) -> Real: return sum(cq(c,t)*sum(cq(c,u)*prod(P2(t,u,off(5,c,k)) for k in range(3)) for u in range(NF())) for t in range(NF()))
PR = sum((2/2)**2/lp(bxc(2,c))*(PN(bxc(2,c))-sum(PI(i)**2 if kc(i)==bxc(2,c) else 0 for i in range(nm()))) for c in range(nbx(2)))
def lam(s: Nat, c: Nat) -> Real: return sum(lr(r,c) for r in range(NP()+1))+s*lp(c) if outb(2,c)==0 else 0
# ---------- commutators between neighbouring sites
def PS(c: Nat, r: Nat, j: Nat) -> Real: return pl(r,sh(ng(c),j))
def OV(c: Nat, m: Nat, n: Nat) -> Real: return sum(pd(m,j)*PS(c,n,j) for j in range(nm()))
@table(nbx(5))
def Oh(r: Nat) -> Real: return OV(b5(r),NP(),NP())
@table(nbx(5),NP()+1,NP()+1)
def CWt(r: Nat, m: Nat, n: Nat) -> Real: return (HH(0,b5(r),m,n)*Oh(r) if n<NP() else 0) if m<NP() else (0 if n<NP() or on(0,b5(r))==0 else -sum(HH(0,b5(r),a,b)*OV(b5(r),a,b) for a in range(NP()) for b in range(NP())))
def CV(c: Nat, m: Nat, j: Nat) -> Real: return 0 if on(0,c)==0 else sum(CWt(i5(c),m,n)*pd(n,j) for n in range(NP()+1))
def ot(c: Nat, i: Nat) -> Real: return 0 if sh(c,i)<nm() else real(1)
def dW(c: Nat) -> Real: return sum(1/lod(i5(c),m)*sum((ot(c,j)*CV(c,m,j))**2 for j in range(nm())) for m in range(NP()+1))/2
@table(nbx(5))
def dWt(r: Nat) -> Real: return dW(b5(r))
@table(NP()+1)
def pn(r: Nat) -> Real: return sum(pd(r,j)**2 for j in range(nm()))
@table(NP()+1)
def dg(m: Nat) -> Real: return FR(m)+sum(lod(i5(b5(r)),m) for r in range(nbx(5)))/2+(4*pn(NP()) if m<NP() else 0)
@table(nm(),NP()+1)
def YV(j: Nat, m: Nat) -> Real: return FI(m,j)+sum(CV(b5(r),m,sh(ng(b5(r)),j)) if sh(ng(b5(r)),j)<nm() else 0 for r in range(nbx(5)))-dg(m)*pd(m,j)+(4*b0(m) if m<NP() else 0)*pd(NP(),j)
@table(NS(),nm())
def BP(r: Nat, j: Nat) -> Real: return sum(b1(r,m)*pd(m,j) for m in range(NP()))
@table(nm(),NS())
def BO(j: Nat, r: Nat) -> Real: return ot(scd(r),j)*BP(r,j)
@table(nm(),NS())
def BI(j: Nat, r: Nat) -> Real: return BP(r,j)-BO(j,r)
@table(nm(),NS())
def HO(j: Nat, r: Nat) -> Real: return ot(scd(r),j)*pd(NP(),j)
@table(nm(),NS())
def BS(j: Nat, r: Nat) -> Real: return BP(r,sh(ng(scd(r)),j)) if sh(ng(scd(r)),j)<nm() else 0
@table(nm(),NS())
def HS(j: Nat, r: Nat) -> Real: return PS(scd(r),NP(),j)
@table(NS(),2)
def li(r: Nat, e: Nat) -> Real: return 1/ls(r,e)
@table(nm(),nm())
def L0(i: Nat, j: Nat) -> Real: return sum(pd(m,i)*YV(j,m) for m in range(NP()+1))-2*sum(ls(r,0)*(pd(NP(),i)*pd(NP(),j))+li(r,0)*(BO(i,r)*BO(j,r))+(ls(r,1)*(BI(i,r)*BI(j,r))+li(r,1)*(HO(i,r)*HO(j,r))) for r in range(NS())) if outb(2,kc(i))==0 else 0
@table(nm())
def ac(i: Nat) -> Real: return 0 if sum(abs(pd(r,i)) for r in range(NP()+1))==0 else real(1)
def oa(c: Nat, i: Nat) -> Real: return ot(c,i)*ac(i)
@table(2,nm())
def LD(s: Nat, i: Nat) -> Real: return lam(s,kc(i))-sum(dWt(i5(b5(r)))*oa(b5(r),i) for r in range(nbx(5)))
def LL(s: Nat, i: Nat, j: Nat) -> Real: return L0(i,j)+4*(2*real(s)-1)*sum(HS(i,r)*BS(j,r) for r in range(NS()))+s*(1-PR)*(PI(i)*PI(j))+(LD(s,i) if i==j else 0)
assert all(0<lp(bxc(2,c)) and all(0<lr(r,bxc(2,c)) for r in range(NP()+1)) for c in range(nbx(2))) and all(0<lod(i5(b5(r)),m) for r in range(nbx(5)) for m in range(NP()+1))
# ---------- the inequality for each cube
def thd(c: Nat) -> Real: ...
def nud(c: Nat) -> Real: ...
def l0d(s: Nat, c: Nat) -> Real: ...
def ltd(s: Nat, c: Nat, t: Nat) -> Real: ...
def Qd(s: Nat, c: Nat, l: Nat, m: Nat) -> Real: ...
def qs(c: Nat, l: Nat) -> Real: ...
def qi(c: Nat, l: Nat) -> Nat: ...
def th(c: Nat) -> Real: return thd(rep(i5(c)))
def nu(c: Nat) -> Real: return nud(rep(i5(c)))
def zc(s: Nat, c: Nat) -> Nat: return zcd(s,rep(i5(c)))
def l0(s: Nat, c: Nat) -> Real: return l0d(s,rep(i5(c)))
def lt(s: Nat, c: Nat, t: Nat) -> Real: return ltd(s,rep(i5(c)),t)
def hs(c: Nat) -> Real: return 0.00002 if c==OO else 0
def tk(c: Nat) -> Real: return th(c)/2.7-4*hs(c)
@table(2,nbx(5))
def nvt(s: Nat, r: Nat) -> Real: return nu(b5(r))-lam(s,b5(r))-30*hs(b5(r))
def hH(s: Nat, c: Nat, t: Nat) -> Real: return 0.43/be(t) if c==OO and hard(s,t)==1 else 0
def hS(s: Nat, c: Nat, t: Nat) -> Real: return 0 if c==OO and hard(s,t)==1 else prod(ES(t,off(5,c,k)) for k in range(3))
def gT(s: Nat, c: Nat) -> Real: return tk(c)+4*sum(min(ct(s,t),0)*hH(s,c,t) for t in range(NT()))
def gN(s: Nat, c: Nat) -> Real: return nvt(s,i5(c))+sum(min(ct(s,t),0)*(30*hH(s,c,t)+hS(s,c,t)) for t in range(NT()))
assert all(zc(s,b5(r))<NZc() and (b5(r)==OO or mm(zc(s,b5(r)))+2<=MO()) and 0<l0(s,b5(r)) and all(0<lt(s,b5(r),t) for t in range(NT())) and 0<=gT(s,b5(r)) and l0(s,b5(r))+sum(lt(s,b5(r),t) for t in range(NT()))<=gT(s,b5(r))*(mm(zc(s,b5(r)))*pi)**2+gN(s,b5(r)) for r in range(nbx(5)) for s in range(2))
assert all(sum(th(b5(r)) if isb(ad(bxc(1,e),ng(b5(r))))==1 else 0 for r in range(nbx(5)))<=1 and sum(nu(b5(r)) if isb(ad(bxc(1,e),ng(b5(r))))==1 else 0 for r in range(nbx(5)))<=-chem() for e in range(nbx(1)))
def QQ(s: Nat, c: Nat, l: Nat, m: Nat) -> Real: return qs(i5(c),l)*qs(i5(c),m)*Qd(s,rep(i5(c)),qi(i5(c),l),qi(i5(c),m))
@table(NZc(),NR(),NL())
def Tm(z: Nat, j: Nat, l: Nat) -> Real: return prod(nL1(Jd(z,crow(z,l),k),Jd(z,j,k)) for k in range(3))
def QT0(s: Nat, c: Nat, j: Nat, l: Nat) -> Real: return sum(QQ(s,c,l,m)*Tm(zc(s,c),j,m) for m in range(nl(zc(s,c))))
def NQ() -> Nat: ...
def qrow(r: Nat, e: Nat) -> Nat: ...
def qoff(s: Nat, c: Nat) -> Nat: ...
@table(NQ(),NL())
def QT(r: Nat, l: Nat) -> Real: return QT0(qrow(r,0),qrow(r,1),qrow(r,2),l)
@table(2,nbx(5),NT())
def wt(s: Nat, r: Nat, t: Nat) -> Real: return ct(s,t)**2/lt(s,b5(r),t)
def CX(s: Nat, c: Nat, i: Nat, j: Nat) -> Real:
    z = zc(s,c)
    e = i5(c)
    o0 = off(5,c,0)
    o1 = off(5,c,1)
    o2 = off(5,c,2)
    a0 = Jd(z,i,0)
    a1 = Jd(z,i,1)
    a2 = Jd(z,i,2)
    c0 = Jd(z,j,0)
    c1 = Jd(z,j,1)
    c2 = Jd(z,j,2)
    def g1(t: Nat, w: Nat) -> Real: return G1(z,o0,a0,c0,t,w)*G1(z,o1,a1,c1,t,w)*G1(z,o2,a2,c2,t,w)
    def g2(t: Nat, w: Nat) -> Real: return G2(z,o0,a0,c0,t,w)*G2(z,o1,a1,c1,t,w)*G2(z,o2,a2,c2,t,w)
    return tk(c)*(D1(z,a0,c0)*G1(z,o1,a1,c1,0,0)*G1(z,o2,a2,c2,0,0)+G1(z,o0,a0,c0,0,0)*D1(z,a1,c1)*G1(z,o2,a2,c2,0,0)+G1(z,o0,a0,c0,0,0)*G1(z,o1,a1,c1,0,0)*D1(z,a2,c2))+nvt(s,e)*g1(0,0)+sum(0 if ct(s,t)==0 else ct(s,t)*g1(t,1)-wt(s,e,t)*(g1(t,2)-g2(t,1)) for t in range(NT()))-1/l0(s,c)*((tk(c)*(nom(a0)+nom(a1)+nom(a2))+nvt(s,e))*(tk(c)*(nom(c0)+nom(c1)+nom(c2))+nvt(s,e))*(g1(0,0)-g2(0,0)))
def CQ(s: Nat, c: Nat, i: Nat, j: Nat) -> Real:
    z = zc(s,c)
    r = qoff(s,i5(c))+j
    return sum(Tm(z,i,l)*QT(r,l) for l in range(nl(z))) if qrow(r,0)==s and qrow(r,1)==c and qrow(r,2)==j else sum(Tm(z,i,l)*QT0(s,c,j,l) for l in range(nl(z)))
@table(NZc(),NR())
def tz(z: Nat, i: Nat) -> Nat: return 0 if sum(abs(Tm(z,i,l)) for l in range(nl(z)))==0 else 1
@table(2)
def zo(s: Nat) -> Nat: return zc(s,OO)
@table(2,NR(),NR())
def CXt(s: Nat, i: Nat, j: Nat) -> Real: return CX(s,OO,i,j) if j<=i else 0
def CC0(s: Nat, i: Nat, j: Nat) -> Real: return (CXt(s,i,j) if j<=i else CXt(s,j,i))-(0 if tz(zo(s),i)==0 else CQ(s,OO,i,j))
assert all(b5(r)==OO or psd(nn(zc(s,b5(r))),lambda i,j: (2*CX(s,b5(r),i,j) if j<i else CX(s,b5(r),i,j) if i==j else 0)-CQ(s,b5(r),i,j)) for r in range(nbx(5)) for s in range(2))
# ---------- the cluster matrix
def fa(a: Nat) -> Nat: return 1 if a==1 else 0
def fb(a: Nat) -> Nat: return 0 if a==1 else a
def Jc(s: Nat, c: Nat, l: Nat, k: Nat) -> Nat: return Jd(zc(s,c),crow(zc(s,c),l),k)
@table(2,nbx(5),NL())
def lx(s: Nat, r: Nat, l: Nat) -> Nat: return look(b5(r)+sum(fa(Jc(s,b5(r),l,k))*64**k for k in range(3)),fb(Jc(s,b5(r),l,0)),fb(Jc(s,b5(r),l,1)),fb(Jc(s,b5(r),l,2)))
assert all(ownd(i,0)<nbx(5) and ownd(i,1)<nbx(5) and ownd(i,0)!=ownd(i,1) for i in range(nv())) and all(lx(s,r,l)<nv() and (ownd(lx(s,r,l),0)==r or ownd(lx(s,r,l),1)==r) for s in range(2) for r in range(nbx(5)) for l in range(nl(zc(s,b5(r)))))
def QS(s: Nat, r: Nat, i: Nat, j: Nat) -> Real: return sum(sum(QQ(s,b5(r),l,m) if lx(s,r,m)==j else 0 for m in range(nl(zc(s,b5(r))))) if lx(s,r,l)==i else 0 for l in range(nl(zc(s,b5(r))))) if ownd(j,0)==r or ownd(j,1)==r else 0
def orb(i: Nat) -> Nat: ...
def tog(i: Nat) -> Nat: ...
def PM(g: Nat, i: Nat) -> Nat: ...
def SG(g: Nat, i: Nat) -> Nat: ...
def doff(o: Nat) -> Nat: ...
def drank(i: Nat) -> Nat: ...
def NY() -> Nat: ...
def YB() -> Nat: ...
def vi(y: Nat, b: Nat, i: Nat) -> Nat: ...
def bsz(y: Nat, b: Nat) -> Nat: ...
def BZ() -> Nat: ...
def brep(y: Nat, p: Nat) -> Nat: ...
def bp2(y: Nat, b: Nat, p: Nat) -> Nat: ...
def ui(y: Nat, b: Nat, p: Nat, g: Nat) -> Nat: ...
def bn(y: Nat) -> Nat: ...
def Dd(r: Nat) -> Real: ...
def Ld(s: Nat, b: Nat, p: Nat, r: Nat) -> Real: ...
def vc(y: Nat, b: Nat, i: Nat) -> Real: ...
def uc(y: Nat, b: Nat, p: Nat, g: Nat) -> Real: ...
def D0(i: Nat, j: Nat) -> Real: return Dd(doff(orb(i))+drank(PM(tog(i),j))) if SG(tog(i),i)==SG(tog(i),j) else -Dd(doff(orb(i))+drank(PM(tog(i),j)))
def DD(i: Nat, j: Nat) -> Real: return D0(i,j) if orb(j)<=orb(i) else D0(j,i)
@table(nv(),NS())
def sp(i: Nat, r: Nat) -> Nat: return sh(scd(r),i)
@table(nv(),NS())
def sm(i: Nat, r: Nat) -> Nat: return sh(ng(scd(r)),i)
def MF(i: Nat, j: Nat) -> Real: return sum((DD(i,j) if sp(i,r)<nv() and sp(j,r)<nv() else 0)-(DD(sm(i,r),sm(j,r)) if sm(i,r)<nv() and sm(j,r)<nv() else 0) for r in range(NS()))
@table(2,8,YB(),YB())
def Yk(s: Nat, b: Nat, p: Nat, q: Nat) -> Real: return sum(Ld(s,b,p,r)*Ld(s,b,q,r) for r in range(NY()))
def YY(s: Nat, i: Nat, j: Nat) -> Real: return sum(vc(2,b,i)*vc(2,b,j)*Yk(s,b,vi(2,b,i),vi(2,b,j)) for b in range(8))
def ZZ(s: Nat, i: Nat, j: Nat) -> Real: return QS(s,ownd(i,0),i,j)+QS(s,ownd(i,1),i,j)+MF(i,j)+(LL(s,i,j)+YY(s,i,j) if i<nm() and j<nm() else 0)
def MF2(i: Nat, j: Nat) -> Real: return sum(1 if sp(i,r)<nv() and sp(j,r)<nv() else 0 for r in range(NS()))*DD(i,j)-sum(DD(sm(i,r),sm(j,r)) if sm(i,r)<nv() and sm(j,r)<nv() else 0 for r in range(NS()))
def Z2(s: Nat, i: Nat, j: Nat) -> Real: return QS(s,ownd(i,0),i,j)+QS(s,ownd(i,1),i,j)+MF2(i,j)+(LL(s,i,j)+YY(s,i,j) if i<nm() and j<nm() else 0)
# ---------- four large matrices, split into eight parity blocks each
@table(4)
def BG(y: Nat) -> Nat: return nn(zc(y,OO)) if y<2 else nv()
def Big(y: Nat, i: Nat, j: Nat) -> Real: return (CC0(y,i,j) if y<2 else Z2(y-2,i,j))-(BG(y)*1e-12 if i==j else 0)
@table(2,bn(2),nv())
def RowZ(y: Nat, p: Nat, j: Nat) -> Real: return Big(y+2,brep(y+2,p),j)
def Row(y: Nat, p: Nat, j: Nat) -> Real: return Big(y,brep(y,p),j) if y<2 else RowZ(y-2,p,j)
@table(4,8,bsz(2,0),bsz(2,0))
def Bk(y: Nat, b: Nat, p: Nat, q: Nat) -> Real: return sum(uc(y,b,q,g)*Row(y,bp2(y,b,p),ui(y,b,q,g)) for g in range(8)) if p<bsz(y,b) and q<bsz(y,b) else 0
assert all(psd(bsz(y,b),lambda p,q: Bk(y,b,p,q)) and all(vi(y,b,i)<bsz(y,b) for i in range(BG(y))) for y in range(4) for b in range(8))
assert all(abs(Big(y,i,j)-sum(vc(y,b,i)*vc(y,b,j)*Bk(y,b,vi(y,b,i),vi(y,b,j)) for b in range(8)))<=1e-12 for y in range(4) for i in range(BG(y)) for j in range(BG(y)))
# ---------- the constant terms
def Jk(b: Real, c: Real, y: Real) -> Real: return sum(ja(b,c,i)*exp(-jb(b,c,i)*y) for i in range(5))
def un(c: Nat) -> Real: return 0 if c==OO or 4<nq(c) else ulf(3072) if nq(c)<=3 else ulf(4096)
def ef(c: Nat, s: Nat, u: Nat) -> Real: return (real(s)+1)*sum(dv(u,t)*exp(-be(t)*nq(c)) for t in range(ND()))+1/2*sum(dv(s,t)*dv(u,v)*Jk(be(t),be(v),nq(c)) for t in range(ND()) for v in range(ND()))-(real(s)+1)*(real(u)+1)/2*un(c)
assert all(1<=be(t)*5.5 for t in range(NT())) and all(abs(real(s)+1)*sum(abs(dv(u,t))*ntl(be(t),16) for t in range(ND()))+abs(1/2)*sum(abs(dv(s,t)*dv(u,v))*sum(abs(ja(be(t),be(v),i))*ntl(jb(be(t),be(v),i),16) for i in range(5)) for t in range(ND()) for v in range(ND()))<=1e-9 for s in range(2) for u in range(2))
def efm(c: Nat) -> Real: return (ef(c,0,0)+ef(c,0,1)+ef(c,1,0)+ef(c,1,1))/4
EC = sum(efm(bxc(15,r)) if isb(bxc(15,r))==1 else 0 for r in range(nbx(15)))+((ef(OO,0,0)+ef(OO,1,1))/2-efm(OO))
def tV() -> Real: ...
assert 0<=tV() and all(-tV()<=sum(min(ct(s,t),0)*ntl(be(t),5.5) for t in range(NT())) for s in range(2))
Lip = 2*(W0(mu1(),0)+cc()-(W0(mu1(),sqrt(3*(1/262144)**2))+gc(3*(1/262144)**2)))
rnd = sum(rl()*(Lip*JJ(OO,m,m))*(pn(m)*16+pn(NP()))+(pn(NP())/16+pn(m))/rl() for m in range(NP()))
def trY(s: Nat) -> Real: return sum(YY(s,i,i) for i in range(nm()))
cb = 2*sum(b0(m)**2+sum(b1(r,m)*b1(q,m) if scd(r)==scd(q) else 0 for r in range(NS()) for q in range(NS())) for m in range(NP()))
LB = 1.5*(chem()-64*tV())-EC-2*(W0(mu1(),0)+cc())-PC()-trY(0)-trY(1)-cb-show(rnd)
assert 0<Lip and -1.97503+0.000002<=show(LB/1.35)
# ---------- UPPER BOUND.  Quadratic splines, as sums of truncated powers
def UP() -> Nat: ...
def UT() -> Nat: ...
def UJ() -> Nat: ...
def UJm() -> Nat: ...
def Kt(t: Nat) -> Nat: ...
def k0(r: Nat) -> Real: ...
def fc(p: Nat, j: Nat) -> Real: ...
def wc(p: Nat, i: Nat) -> Real: ...
def um(t: Nat) -> Real: ...
def ua(t: Nat) -> Real: ...
def ck(e: Nat, t: Nat) -> Real: ...
@table(100)
def kx(j: Nat) -> Real: return real(j//6)+k0(j%6)-3
assert k0(6)==0 and all(abs(kx(j))<=3.4 for j in range(42)) and UP()<=16 and 0<NW() and NW()<=3 and all(all(sum(fc(p,j)*kx(j)**e for j in range(42))==0 for e in range(3)) and sum(abs(fc(p,j)) for j in range(42))<=1000000 and all(abs(wc(p,i))<=1000000 for i in range(NW())) for p in range(UP()))
assert all(kx(j)<=kx(j+1) for j in range(6))
def w3(i: Nat, d: Real) -> Real: return -2*d**2 if i==0 else 12*abs(d) if i==1 else -24
def ulen(D: Nat) -> Nat: return 1 if D==0 else 3*(48-6*D)
@table(9,UP(),UP(),126)
def uw(D: Nat, p: Nat, q: Nat, e: Nat) -> Real: return 1 if D==0 else sum(fc(p,j)*fc(q,l)*w3(e%3,kx(j)-kx(l+6*(D-1))) if max(j,l+6*(D-1))==e//3+6*(D-1) else 0 for j in range(42) for l in range(42))
def uo(D: Nat, e: Nat) -> Nat: return 0 if D==0 else e%3+3
def uz(D: Nat, e: Nat) -> Nat: return 3 if D==0 else e//18+(D-1)
def ur(D: Nat, e: Nat) -> Nat: return 6 if D==0 else e//3%6
def Gn(n: Nat, a: Real, x: Real, g: Real, h: Real) -> Real: return g if n==0 else h if n==1 else (x*Gn(n-1,a,x,g,h)+a*Gn(n-2,a,x,g,h))/(real(n)-1)
def GH(a: Real, n: Nat, x: Real) -> Real: return Gn(n,1/(2*a),x,exp(-a*x**2),sqrt(pi)/(2*sqrt(a))*erf(sqrt(a)*x))
def HA0(t: Nat, z: Nat, r: Nat, s: Nat, n: Nat) -> Real: return GH(ua(t),n,real(z)-250+k0(r)-k0(s))
@table(UT(),500,7,7,11)
def HA1(t: Nat, z: Nat, r: Nat, s: Nat, n: Nat) -> Real: return HA0(t,z,r,s,n) if (z-250)+(250-z)<2*Kt(t)+21 else 0
def HA(t: Nat, z: Nat, r: Nat, s: Nat, n: Nat) -> Real: return HA1(t,z,r,s,n) if (z-250)+(250-z)<2*Kt(t)+21 else HA0(t,z,r,s,n)
def KK(t: Nat, m: Nat) -> Nat: return 0 if m==0 else Kt(t)
@table(UT(),3,61,7,7,11)
def HK(t: Nat, m: Nat, z: Nat, r: Nat, s: Nat, n: Nat) -> Real: return sum(HA(t,z+220+2*KK(t,m)-2*j,r,s,n) if (j+KK(t,m)+m)%2==0 else 0 for j in range(2*KK(t,m)+1))
def I0(t: Nat, m: Nat, R: Nat, D: Nat, E: Nat, r: Nat, s: Nat, e: Nat) -> Real: return sum(uw(E,r,s,f)*(HK(t,m,40+uz(D,e)-uz(E,f)-R,ur(D,e),ur(E,f),uo(D,e)+uo(E,f)) if uo(E,f)%2==0 else -HK(t,m,40+uz(D,e)-uz(E,f)-R,ur(D,e),ur(E,f),uo(D,e)+uo(E,f))) for f in range(ulen(E)))
def NC() -> Nat: ...
def c1d(c: Nat, e: Nat) -> Nat: ...
def c1i(m: Nat, R: Nat, D: Nat, E: Nat) -> Nat: ...
@table(NC(),UT(),UP(),UP(),126)
def I1(c: Nat, t: Nat, r: Nat, s: Nat, e: Nat) -> Real: return I0(t,c1d(c,0),c1d(c,1),c1d(c,2),c1d(c,3),r,s,e) if e<ulen(c1d(c,2)) else 0
@table(NC(),UP(),UP(),UP(),UP(),UT())
def I2(c: Nat, r: Nat, s: Nat, p: Nat, q: Nat, t: Nat) -> Real: return sum(uw(c1d(c,2),p,q,e)*I1(c,t,r,s,e) for e in range(ulen(c1d(c,2))))
def I4(t: Nat, m: Nat, R: Nat, D: Nat, E: Nat, p: Nat, q: Nat, r: Nat, s: Nat) -> Real:
    c = c1i(m,R,D,E)
    return I2(c,r,s,p,q,t) if c1d(c,0)==m and c1d(c,1)==R and c1d(c,2)==D and c1d(c,3)==E else sum(uw(D,p,q,e)*I0(t,m,R,D,E,r,s,e) for e in range(ulen(D)))
def I5(t: Nat, m: Nat, R: Nat, D: Nat, E: Nat, p: Nat, q: Nat, r: Nat, s: Nat) -> Real: return I4(t,m,R,D,E,p,q,r,s) if E<D or (E==D and 10<=R) else I4(t,m,20-R,E,D,r,s,p,q)
def uD(y: Nat, a: Nat, c: Nat) -> Nat: return 0 if y==0 else (a-c)+(c-a)+1
def ux(y: Nat, a: Nat, c: Nat) -> Nat: return a if y==0 else min(a,c)
def I6(t: Nat, m: Nat, y: Nat, z: Nat, a: Nat, c: Nat, b: Nat, d: Nat, p: Nat, q: Nat, r: Nat, s: Nat) -> Real: return I5(t,m,10+ux(z,b,d)-ux(y,a,c),uD(y,a,c),uD(z,b,d),p if a<=c else q,q if a<=c else p,r if b<=d else s,s if b<=d else r)
# ---------- Gaussian bounds for the Coulomb kernel
def nod(t: Nat) -> Real: return (1/(4*um(t+1)**2)-1/(4*um(t)**2))*sqrt(4*pi*um(t)**2)**3/(2*pi**2)
@table(4,3,UT())
def cf(m: Nat, e: Nat, t: Nat) -> Real: return ck(e,t)+((2/sqrt(pi)*um(0) if t==UJ() else 0) if m==3 else (nod(t) if t<(UJ() if m==0 else UJm()) else 0))
NG = 350200
def rr(i: Nat) -> Real: return 0 if i==0 else exp(i/200-150) if i<29000 else exp((real(i)-29000)/40000-5)
def ks(e: Nat, r: Real) -> Real: return sum(ck(e,t)*exp(-ua(t)*r**2) for t in range(UT()))
assert UJm()<=UJ() and UJ()<UT() and um(0)<=1 and um(UJm())<=0.05 and um(UJ())<=0.001 and um(0)**2/3<=ua(UJ()) and ua(UJ())<=um(0)**2 and all(0<um(t) for t in range(UJ()+1)) and all(ua(t)==um(t)**2 for t in range(UJ())) and 1<=rr(NG) and exp((ua(UJ())-um(0)**2)*rr(NG)**2)<=ck(0,UJ()) and ks(1,rr(NG))<=0 and all(0<ua(t) and 0<=ck(0,t) and ck(0,t)<=ck(2,t) and 0<=ck(1,t)*(ua(t)-ua(UJ())) and Kt(t)<=100 and all(cf(1,e,t)==0 or (1<=ua(t)*(2*(real(Kt(t))+1)-14) and abs(cf(1,e,t))*(256*(ntl(ua(t),2*(real(Kt(t))+1)-14)*exp(42)))<=1e-9) for e in range(3)) for t in range(UT())) and UT()<=50
assert all(W0(1e60,rr(i))-W0(um(0),rr(i))<=ks(2,rr(i+1)) and (rr(i+1)<0.9 or (0<rr(i) and 1/rr(i)-W0(um(0),rr(i))<=ks(0,rr(i+1)))) and ks(1,rr(i))<=W0(100000,rr(i+1))-W0(um(0),rr(i+1)) for i in range(NG))
# ---------- two-centre densities and their integrals.  Type 0 is a nucleus, type 1 a product of orbitals
def np(y: Nat) -> Nat: return 1 if y==0 else UP()
def cw(y: Nat, p: Nat, i: Nat) -> Real: return 1 if y==0 else wc(p,i)
def Q0(m: Nat, y: Nat, z: Nat, a: Nat, c: Nat, b: Nat, d: Nat, p: Nat, q: Nat, r: Nat, s: Nat) -> Real:
    @table(4,3)
    def o(e: Nat, k: Nat) -> Nat: return dig(64,a if e==0 else c if e==1 else b if e==2 else d,k)
    return sum(cf(m,y+z,t)*prod(I6(t,m%3,y,z,o(0,k),o(1,k),o(2,k),o(3,k),p,q,r,s) for k in range(3)) for t in range(UT()))
def Q1(m: Nat, y: Nat, z: Nat, a: Nat, c: Nat, b: Nat, d: Nat, i: Nat, j: Nat, k: Nat, l: Nat) -> Real: return sum(cw(y,p,i)*cw(y,q,j)*sum(cw(z,r,k)*cw(z,s,l)*Q0(m,y,z,a,c,b,d,p,q,r,s) for r in range(np(z)) for s in range(np(z))) for p in range(np(y)) for q in range(np(y)))
def N3() -> Nat: ...
def c3d(c: Nat, e: Nat) -> Nat: ...
def hint(job: Nat, a: Nat, c: Nat, b: Nat, d: Nat) -> Nat: ...
@table(N3(),4)
def c3(c: Nat, e: Nat) -> Nat: return bxc(7,c3d(c,e))
@table(N3(),UP(),UP(),UP(),UP())
def Q2(c: Nat, p: Nat, q: Nat, r: Nat, s: Nat) -> Real: return Q0(c3d(c,4),1,1,c3(c,0),c3(c,1),c3(c,2),c3(c,3),p,q,r,s)
@table(N3(),NW(),NW(),NW(),NW())
def Q3(c: Nat, i: Nat, j: Nat, k: Nat, l: Nat) -> Real: return sum(cw(1,p,i)*cw(1,q,j)*sum(cw(1,r,k)*cw(1,s,l)*Q2(c,p,q,r,s) for r in range(np(1)) for s in range(np(1))) for p in range(np(1)) for q in range(np(1)))
def ax(h: Nat, k: Nat) -> Nat: return (h%3+(1+h%2)*k)%3
def mt(h: Nat, a: Nat, x: Nat, e: Nat) -> Nat: return sum(0 if dig(64,x,ax(h,k))+dig(64,c3(h//6,0),k)==dig(64,a,ax(h,k))+dig(64,c3(h//6,e),k) else 1 for k in range(3))
def Q4(h: Nat, m: Nat, a: Nat, c: Nat, b: Nat, d: Nat, i: Nat, j: Nat, k: Nat, l: Nat) -> Real: return Q3(h//6,i,j,k,l) if c3d(h//6,4)==m and mt(h,a,c,1)==0 and mt(h,a,b,2)==0 and mt(h,a,d,3)==0 else Q1(m,1,1,a,c,b,d,i,j,k,l)
def Q5(h: Nat, m: Nat, a: Nat, c: Nat, b: Nat, d: Nat, i: Nat, j: Nat, k: Nat, l: Nat) -> Real: return Q4(h//2,m,a,c,b,d,i,j,k,l) if h%2==0 or outb(3,c)!=0 else Q4(h//2,m,c,a,b,d,j,i,k,l)
def Q6(h: Nat, m: Nat, a: Nat, c: Nat, b: Nat, d: Nat, i: Nat, j: Nat, k: Nat, l: Nat) -> Real: return Q5(h//2,m,a,c,b,d,i,j,k,l) if h%2==0 or outb(3,d)!=0 else Q5(h//2,m,a,c,d,b,i,j,l,k)
def Q7(h: Nat, m: Nat, a: Nat, c: Nat, b: Nat, d: Nat, i: Nat, j: Nat, k: Nat, l: Nat) -> Real: return Q6(h//2,m,a,c,b,d,i,j,k,l) if h%2==0 else Q6(h//2,m,b,d,a,c,k,l,i,j)
@table(8)
def site(a: Nat) -> Nat: return sum((32+dig(2,a,0)+dig(2,a,1)+dig(2,a,2)-2*dig(2,a,k))*64**k for k in range(3))
NO = 8*NW()
def na(y: Nat) -> Nat: return 8 if y==0 else NO*NO
def Q8(job: Nat, m: Nat, R: Nat, a: Nat, b: Nat) -> Real: return Q7(hint(job,a%8,a//NO%8,b%8,b//NO%8),m,site(a%NO%8),ad(site(a//NO%8),R),site(b%NO%8),ad(site(b//NO%8),R),a%NO//8,a//NO//8,b%NO//8,b//NO//8)
@table(4,2,2,NO*NO,NO*NO)
def TQ(m: Nat, y: Nat, z: Nat, a: Nat, b: Nat) -> Real: return (Q8(m,m,OO,a,b) if y==1 and z==1 else Q1(m,y,z,site(a%NO%8),site(a//NO%8),site(b%NO%8),site(b//NO%8),a%NO//8,a//NO//8,b%NO//8,b//NO//8)) if a<na(y) and b<na(z) else 0
@table(2,16,UP(),UP())
def S0(e: Nat, D: Nat, p: Nat, q: Nat) -> Real: return sum(uw(D,p,q,f)*((uz(D,f)+k0(ur(D,f))-3)**(uo(D,f)+e)/factorial(uo(D,f)+e)) for f in range(ulen(D)))
def S3(e: Nat, y: Nat, a: Nat, c: Nat, p: Nat, q: Nat) -> Real: return S0(e,uD(y,a,c),p if a<=c else q,q if a<=c else p)
def kin(a: Real, b: Real, x: Real) -> Real: return -4*(x**3/3-(a+b)*x**2/2+a*b*x)
@table(21,UP(),UP())
def K1(d: Nat, p: Nat, q: Nat) -> Real: return sum(fc(p,j)*fc(q,l)*kin(kx(j),kx(l)+(real(d)-10),max(kx(j),kx(l)+(real(d)-10))) for j in range(42) for l in range(42))
def SS(y: Nat, a: Nat, c: Nat, i: Nat, j: Nat) -> Real: return sum(cw(y,p,i)*cw(y,q,j)*prod(S3(0,y,dig(64,a,k),dig(64,c,k),p,q) for k in range(3)) for p in range(np(y)) for q in range(np(y)))
def SD(x: Nat, y: Nat, a: Nat, c: Nat, i: Nat, j: Nat) -> Real: return sum(cw(y,p,i)*cw(y,q,j)*prod(S3(1,y,dig(64,a,k),dig(64,c,k),p,q)+(real(ux(y,dig(64,a,k),dig(64,c,k)))-32)*S3(0,y,dig(64,a,k),dig(64,c,k),p,q) if k==x else S3(0,y,dig(64,a,k),dig(64,c,k),p,q) for k in range(3)) for p in range(np(y)) for q in range(np(y)))
def SK(a: Nat, c: Nat, i: Nat, j: Nat) -> Real: return sum(wc(p,i)*wc(q,j)*prod(K1(10+dig(64,c,k)-dig(64,a,k),p,q) if k==x else S3(0,1,dig(64,a,k),dig(64,c,k),p,q) for k in range(3)) for x in range(3) for p in range(UP()) for q in range(UP()))
@table(NO*NO)
def MS(a: Nat) -> Real: return SS(1,site(a%NO%8),site(a//NO%8),a%NO//8,a//NO//8)
@table(NO*NO)
def MK(a: Nat) -> Real: return SK(site(a%NO%8),site(a//NO%8),a%NO//8,a//NO//8)
# ---------- the two convolution inequalities
def AA(y: Nat, c: Nat, m: Nat, n: Nat) -> Real: return 2*HH(0,c,m,n)-JJ(c,m,n) if y==0 else (real(1) if c==OO and m==n else 0)-SS(1,OO,c,m,n)
def Res(y: Nat, c: Nat, m: Nat, n: Nat) -> Real: return AA(y,c,m,n)-sum(0 if on(y,b5(r))==0 or on(y,ad(b5(r),c))==0 else sum(HH(y,b5(r),l,m)*HH(y,ad(b5(r),c),l,n) for l in range(dim(y)+extra(y))) for r in range(nbx(5)))
@table(2,NP(),NP())
def RS(y: Nat, m: Nat, n: Nat) -> Real: return sum(abs(Res(y,bxc(12,r),m,n)) if isb(bxc(12,r))==1 else 0 for r in range(nbx(12)))+1e-9 if m<dim(y) and n<dim(y) else 0
assert all(sum(RS(y,m,n)+RS(y,n,m) for n in range(dim(y)))<=4*Res(y,OO,m,m) for y in range(2) for m in range(dim(y)))
# ---------- the state of a block of eight sites, for each of its 256 forms
def Cd(k: Nat, s: Nat, o: Nat, r: Nat) -> Real: ...
def Zt(k: Nat) -> Nat: return sum(dig(2,k,a)+1 for a in range(8))
@table(256,2,NO*NO)
def P0(k: Nat, s: Nat, a: Nat) -> Real: return sum(Cd(k,s,a%NO,r)*Cd(k,s,a//NO,r) for r in range(10))
def Ptr(k: Nat, s: Nat) -> Real: return sum(P0(k,s,a)*MS(a) for a in range(NO*NO))
@table(256,2)
def Psc(k: Nat, s: Nat) -> Real: return ((Zt(k)+1-s)//2)/Ptr(k,s)
@table(256,2,NO*NO)
def PP(k: Nat, s: Nat, a: Nat) -> Real: return Psc(k,s)*P0(k,s,a)
assert all(0<Ptr(k,s) and all(abs(PP(k,s,a))<=2 for a in range(NO*NO)) and psd(10,lambda r,q: (real(1) if r==q else 0)-Psc(k,s)*sum(Cd(k,s,o,r)*Cd(k,s,o,q) for o in range(NO))) for k in range(256) for s in range(2))
@table(256,2,NO*NO)
def ch(k: Nat, y: Nat, a: Nat) -> Real: return -(real(dig(2,k,a%8))+1) if y==0 else PP(k,0,a)+PP(k,1,a)
@table(2,NO*NO)
def cm(y: Nat, a: Nat) -> Real: return sum(ch(k,y,a) for k in range(256))/256
assert sum(sum(cm(y,a)*SD(x,y,site(a%NO%8),site(a//NO%8),a%NO//8,a//NO//8) for y in range(2) for a in range(na(y)))**2 for x in range(3))<=1e-9
def EK(k: Nat) -> Real: return sum(ch(k,1,a)*MK(a) for a in range(NO*NO))
def EH(k: Nat) -> Real: return sum(ch(k,y,a)*sum(ch(k,z,b)*TQ(0,y,z,a,b) for b in range(na(z))) for y in range(2) for z in range(2) for a in range(na(y)))
def EX(k: Nat, s: Nat) -> Real: return sum(PP(k,s,a%NO+NO*(b%NO))*PP(k,s,a//NO+NO*(b//NO))*TQ(3,1,1,a,b) for a in range(NO*NO) for b in range(NO*NO))
def EZ(k: Nat) -> Real: return sum((real(dig(2,k,a))+1)**2 for a in range(8))
def EM(m: Nat) -> Real: return sum(cm(y,a)*sum(cm(z,b)*TQ(m,y,z,a,b) for b in range(na(z))) for y in range(2) for z in range(2) for a in range(na(y)))
def jobd(r: Nat) -> Nat: ...
def EI(c: Nat) -> Real: return sum(cm(1,a%NO+NO*(b%NO))*cm(1,a//NO+NO*(b//NO))*Q8(jobd(ibx(2,c)),3,ad(c,c),a,b) for a in range(NO*NO) for b in range(NO*NO)) if jobd(ibx(2,c))!=0 and c!=OO else 0
UB = sum(EK(k)/2.7+(EH(k)-EX(k,0)-EX(k,1)-(ks(0,0)+W0(um(0),0))*EZ(k))/2 for k in range(256))/256+(EM(1)+EM(2)-EM(0))/2-sum(EI(bxc(2,r)) if isb(bxc(2,r))==1 else 0 for r in range(nbx(2)))/4
assert show((UB+0.0003)/10.8)<-1.43097
```

The certificate's arrays, by value or by size: origin = 133152; S1 = 32768; S2 = 131072; MM = 19; MO = 9; NT = 28; ND = 9; NZc = 8; NL = 144; NR = 4967; up: 28; mm = [17, 7, 6, 5, 3, 2, 2, 1]; nn = [4967, 391, 264, 149, 27, 8, 8, 1]; nl = [144, 102, 102, 53, 11, 7, 4, 0]; Jd: 8 × 4967 × 3; crow: 8 × 144; Jinv: 8 × 19 × 19 × 19; zcd: 2 × 56; rep: 1331; hard: 2 × 28; be: 28; cu: 28; dv: 2 × 9; ES: 28 × 11; mu1 = 1.224744871391589; cc = 0.42253698063009815; chem = 0.6532409202770347; thd: 56; nud: 56; l0d: 2 × 56; ltd: 2 × 56 × 28; Qd: 2 × 56 × 144 × 144; qi: 1331 × 144; qs: 1331 × 144; NQ = 55034; qoff: 2 × 1331; qrow: 55034 × 3; uld: 12000; NF = 5; bp = [0.5, 1.0, 2.0, 5.0, 16.0]; cp = [6.05524043888066e-07, 0.2709337151685756, 0.08540562295958957, 0.7593260814474015, 0.9750764368443904]; tt: 1131; PC = 0.5244710069664636; nv = 8190; nm = 6528; kcd: 8190; kJ: 8190 × 3; idx: 2197 × 9 × 9 × 9; NS = 15; sd = [62, 31, 81, 41, 91, 33, 83, 43, 93, 60, 52, 12, 112, 72, 64]; ownd: 8190 × 2; NP = 20; nz = 7; mdd: 125; MD = 5; pd: 21 × 6528; fd: 20 × 7 × 7 × 7; zp = [-1.7999999999999998, -1.2, -0.6, 0.0, 0.6, 1.2, 1.7999999999999998]; bef = 1.9500000000000002; b0: 20; b1: 15 × 20; lrd: 21 × 125; lpd: 125; lod: 1331 × 21; ls: 15 × 2; rl = 60000.0; Hd: 1331 × 20 × 20; Hon: 2 × 1331; brep: 4 × 4940; bn = [4940, 4940, 1785, 1785]; bsz: 4 × 8; vi: 4 × 8 × 8190; vc: 4 × 8 × 8190; bp2: 4 × 8 × 1166; ui: 4 × 8 × 1166 × 8; uc: 4 × 8 × 1166 × 8; BZ = 4940; Ld: 2 × 8 × 938 × 23; YB = 938; NY = 23; ….

The calls to `show` printed:

```text
[0.0001157492298975929424773685 +/- 5.06e-30]
[-1.975004787916041631137274 +/- 1.48e-25]
[-1.430977295256213984605523 +/- 4.91e-12]
```

## Proof

Comments that start with `-->` or `/->` are Lean's own output: what is new in the first goal and its hypotheses before the next tactic, apart from very long entries. In them, … is a subterm that hasn't changed since that goal or hypothesis was last shown.

```lean
/- Two-sided bounds on the ground-state energy of a random bcc H/He alloy.
`A.lower` and `A.upper` are the two halves, in units of 1.35 bohr; `main` combines them. -/
set_option linter.all false
set_option autoImplicit false
set_option maxHeartbeats 1000000
noncomputable section
open MeasureTheory Finset Real Filter Topology
namespace A
variable {X Y ι : Type} [MeasurableSpace X] [MeasurableSpace Y]

/-! # Bounded measurable functions, as an algebra -/
structure B (X : Type) [MeasurableSpace X] where
  f : X → ℝ
  m' : Measurable f
  b' : ∃ C, ∀ x, |f x| ≤ C
instance : FunLike (B X) X ℝ := ⟨B.f, fun f g h => by cases f; cases g; /-> f✝¹ : X → ℝ;  m'✝¹ : Measurable f✝¹;  b'✝¹ : ∃ C, ∀ (x : X), |f✝¹ x| ≤ C;  f✝ : X → ℝ;  m'✝ : Measurable f✝;  b'✝ : ∃ C, ∀ (x : X), |f✝ x| ≤ C;  h : { f := f✝¹, m' := m'✝¹, b' := b'✝¹ }.f = { f := f✝, m' := m'✝, b' := b'✝ }.f  ⊢ { f := f✝¹, m' := m'✝¹, b' := b'✝¹ } = { f := f✝, m' := m'✝, b' := b'✝ } -/ congr⟩
@[ext] lemma B.ext {f g : B X} (h : ∀ x, f x = g x) : f = g := DFunLike.ext _ _ h
@[fun_prop] lemma B.m (f : B X) : Measurable f := f.m'
lemma B.b (f : B X) : ∃ C, ∀ x, |f x| ≤ C := f.b'
@[simp] lemma mk_ap (f : X → ℝ) (a b) : ⇑(B.mk f a b) = f := rfl
def cst (c : ℝ) : B X := ⟨fun _ => c, by fun_prop, |c|, fun _ => le_rfl⟩
instance : Zero (B X) := ⟨cst 0⟩
instance : One (B X) := ⟨cst 1⟩
instance : Add (B X) := ⟨fun f g => ⟨fun x => f x + g x, by fun_prop, by
  --> ⊢ ∃ C, ∀ (x : X), |f x + g x| ≤ C
  obtain ⟨a, ha⟩ := f.b; obtain ⟨b, hb⟩ := g.b
  --> a : ℝ;  ha : ∀ (x : X), |f x| ≤ a;  b : ℝ;  hb : ∀ (x : X), |g x| ≤ b
  exact ⟨a + b, fun x => (abs_add_le _ _).trans (add_le_add (ha x) (hb x))⟩⟩⟩
instance : Mul (B X) := ⟨fun f g => ⟨fun x => f x * g x, by fun_prop, by
  --> ⊢ ∃ C, ∀ (x : X), |f x * g x| ≤ C
  obtain ⟨a, ha⟩ := f.b; obtain ⟨b, hb⟩ := g.b
  --> a : ℝ;  ha : ∀ (x : X), |f x| ≤ a;  b : ℝ;  hb : ∀ (x : X), |g x| ≤ b
  exact ⟨a * b, fun x => by rw [abs_mul]; /-> x : X  ⊢ |f x| * |g x| ≤ a * b -/ exact mul_le_mul (ha x) (hb x) (abs_nonneg _) ((abs_nonneg _).trans (ha x))⟩⟩⟩
instance : Neg (B X) := ⟨fun f => ⟨fun x => -f x, by fun_prop, by simpa using f.b⟩⟩
instance : SMul ℝ (B X) := ⟨fun c f => cst c * f⟩
@[simp] lemma zero_ap (x : X) : (0 : B X) x = 0 := rfl
@[simp] lemma one_ap (x : X) : (1 : B X) x = 1 := rfl
@[simp] lemma add_ap (f g : B X) (x) : (f + g) x = f x + g x := rfl
@[simp] lemma mul_ap (f g : B X) (x) : (f * g) x = f x * g x := rfl
@[simp] lemma neg_ap (f : B X) (x) : (-f) x = -f x := rfl
@[simp] lemma smul_ap (c : ℝ) (f : B X) (x) : (c • f) x = c * f x := rfl
instance : CommRing (B X) := by
  refine CommRing.ofMinimalAxioms ?_ ?_ ?_ ?_ ?_ ?_ ?_ <;> intros <;> ext <;> simp <;> ring
instance : Module ℝ (B X) := by
  refine Module.ofMinimalAxioms ?_ ?_ ?_ ?_ <;> intros <;> ext <;> simp <;> ring
instance : Algebra ℝ (B X) := by
  refine Algebra.ofModule ?_ ?_ <;> intros <;> ext <;> simp <;> ring
@[simp] lemma sub_ap (f g : B X) (x) : (f - g) x = f x - g x := rfl
@[simp] lemma sum_ap (s : Finset ι) (f : ι → B X) (x) : (∑ i ∈ s, f i) x = ∑ i ∈ s, f i x := by
  induction s using Finset.cons_induction <;> simp [*]
@[simp] lemma prod_ap (s : Finset ι) (f : ι → B X) (x) : (∏ i ∈ s, f i) x = ∏ i ∈ s, f i x := by
  induction s using Finset.cons_induction <;> simp [*]
def B.c (f : B Y) (g : X → Y) (h : Measurable g := by fun_prop) : B X :=
  ⟨fun x => f (g x), f.m.comp h, f.b.imp fun _ h _ => h _⟩
@[simp] lemma c_ap (f : B Y) (g : X → Y) (h x) : f.c g h x = f (g x) := rfl
variable (μ : Measure X) [IsFiniteMeasure μ] (ν : Measure Y) [IsFiniteMeasure ν]
lemma B.int (f : B X) : Integrable f μ := by
  obtain ⟨C, h⟩ := f.b
  --> C : ℝ;  h : ∀ (x : X), |f x| ≤ C
  exact .of_bound f.m.aestronglyMeasurable C (.of_forall h)
def I : B X →ₗ[ℝ] ℝ where
  toFun f := ∫ x, f x ∂μ
  map_add' f g := integral_add (f.int μ) (g.int μ)
  map_smul' c f := integral_const_mul _ _
lemma I_def (f : B X) : I μ f = ∫ x, f x ∂μ := rfl
lemma I_mono {f g : B X} (h : ∀ x, f x ≤ g x) : I μ f ≤ I μ g := integral_mono (f.int μ) (g.int μ) h
lemma I_mono_ae {f g : B X} (h : ∀ᵐ x ∂μ, f x ≤ g x) : I μ f ≤ I μ g := integral_mono_ae (f.int μ) (g.int μ) h
lemma I_nn {f : B X} (h : ∀ x, 0 ≤ f x) : 0 ≤ I μ f := integral_nonneg h
lemma I_sq (f : B X) : 0 ≤ I μ (f * f) := I_nn μ fun _ => mul_self_nonneg _
lemma I_congr {f g : B X} (h : ∀ x, f x = g x) : I μ f = I μ g := by congr 1; ext; /-> x✝ : X  ⊢ f x✝ = g x✝ -/ apply h
def B.pint (F : B (X × Y)) : B X := ⟨fun x => ∫ y, F (x, y) ∂ν,
  F.m.stronglyMeasurable.integral_prod_right'.measurable, by
  --> ⊢ ∃ C, ∀ (x : X), |∫ (y : Y), F (x, y) ∂ν| ≤ C
  obtain ⟨C, h⟩ := F.b
  --> C : ℝ;  h : ∀ (x : X × Y), |F x| ≤ C
  exact ⟨_, fun x => norm_integral_le_of_norm_le_const (f := fun y => F (x, y)) (.of_forall fun y => h _)⟩⟩
lemma B.swap (F : B (X × Y)) : ∫ x, ∫ y, F (x, y) ∂ν ∂μ = ∫ y, ∫ x, F (x, y) ∂μ ∂ν :=
  integral_integral_swap (F.int _)

lemma bessel [DecidableEq ι] (s : Finset ι) (o : ι → B X)
    (ho : ∀ i ∈ s, ∀ j ∈ s, I μ (o i * o j) = if i = j then 1 else 0) (g : B X) :
    let e := g - ∑ i ∈ s, I μ (g * o i) • o i
    (∀ i ∈ s, I μ (o i * e) = 0) ∧ I μ (e * e) = I μ (g * g) - ∑ i ∈ s, I μ (g * o i) ^ 2 := by
  intro e
  --> e : B X
  --> ⊢ (∀ i ∈ s, (I μ) (o i * e) = 0) ∧ (I μ) (e * e) = (I μ) (g * g) - ∑ i ∈ s, (I μ) (g * o i) ^ 2
  have h : ∀ i ∈ s, I μ (o i * e) = 0 := fun i hi => by
    --> i : ι;  hi : i ∈ s  ⊢ (I μ) (o i * e) = 0
    simp +contextual [e, mul_sub, mul_sum, ho i hi, hi, mul_comm (o i) g]
  refine ⟨h, ?_⟩
  --> ⊢ (I μ) (e * e) = (I μ) (g * g) - ∑ i ∈ s, (I μ) (g * o i) ^ 2
  have : I μ (e * e) = I μ (g * e) := by
    change I μ ((g - _) * e) = _
    --> ⊢ (I μ) ((g - ∑ i ∈ s, (I μ) (g * o i) • o i) * e) = (I μ) (g * e)
    simp +contextual [sub_mul, sum_mul, h]
  rw [this]; /-> ⊢ (I μ) (g * e) = (I μ) (g * g) - ∑ i ∈ s, (I μ) (g * o i) ^ 2 -/ simp [e, mul_sub, mul_sum, sq]

lemma orth_le [DecidableEq ι] (s : Finset ι) (o : ι → B X)
    (ho : ∀ i ∈ s, ∀ j ∈ s, I μ (o i * o j) = if i = j then 1 else 0) (g e : B X)
    (he : ∀ i ∈ s, I μ (o i * e) = 0) {l : ℝ} (hl : 0 < l) (t : ℝ) :
    -(t ^ 2 / l * (I μ (g * g) - ∑ i ∈ s, I μ (g * o i) ^ 2)) - l * I μ (e * e) ≤ 2 * t * I μ (g * e) := by
  rw [← (bessel μ s o ho g).2]
  --> ⊢ -(t ^ 2 / l * (I μ) ((g - ∑ i ∈ s, (I μ) (g * o i) • o i) * (g - ∑ i ∈ s, (I μ) (g * o i) • o i))) - l * (I μ) (e * e) ≤ 2 * t * (I μ) (g * e)
  set r := g - ∑ i ∈ s, I μ (g * o i) • o i
  --> ⊢ -(t ^ 2 / l * (I μ) (r * r)) - l * (I μ) (e * e) ≤ 2 * t * (I μ) (g * e)
  have : I μ (r * e) = I μ (g * e) := by simp +contextual [r, sub_mul, sum_mul, he]
  have h := I_nn μ (f := (t ^ 2 / l) • (r * r) + l • (e * e) + (2 * t) • (r * e)) fun x => by
    --> x : X  ⊢ 0 ≤ ((t ^ 2 / l) • (r * r) + l • (e * e) + (2 * t) • (r * e)) x
    have : 0 ≤ (t * r x + l * e x) ^ 2 / l := by positivity
    refine this.trans_eq ?_
    --> ⊢ (t * r x + l * e x) ^ 2 / l = ((t ^ 2 / l) • (r * r) + l • (e * e) + (2 * t) • (r * e)) x
    simp; field_simp; /-> ⊢ (t * r x + l * e x) ^ 2 = t ^ 2 * r x ^ 2 + l ^ 2 * e x ^ 2 + t * r x * l * e x * 2 -/ ring
  --> h : 0 ≤ (I μ) ((t ^ 2 / l) • (r * r) + l • (e * e) + (2 * t) • (r * e))
  simp [this] at h; /-> h : 0 ≤ t ^ 2 / l * (I μ) (r * r) + l * (I μ) (e * e) + 2 * t * (I μ) (g * e) -/ linarith

open Function in
lemma fub [Fintype ι] [DecidableEq ι] (m m' : ι → Measure X) [∀ i, IsFiniteMeasure (m i)]
    [∀ i, IsFiniteMeasure (m' i)] (k : ι) (h : ∀ i ≠ k, m i = m' i) (F : B (ι → X)) :
    ∫ y, ∫ t, F (update y k t) ∂m' k ∂Measure.pi m = (m k).real Set.univ * I (Measure.pi m') F := by
  have hm : Measurable fun p : (ι → X) × X => update p.1 k p.2 := by fun_prop
  have H : ∀ s : ι → Set X, (∀ i, MeasurableSet (s i)) →
      ((Measure.pi m).prod (m' k)).map (fun p => update p.1 k p.2) (Set.univ.pi s) = (m k Set.univ • Measure.pi m') (Set.univ.pi s) := by
    intro s hs
    --> s : ι → Set X;  hs : ∀ (i : ι), MeasurableSet (s i)
    have : (fun p : (ι → X) × X => update p.1 k p.2) ⁻¹' Set.univ.pi s = Set.univ.pi (update s k Set.univ) ×ˢ s k := by
      ext p; simp [update_apply]; /-> p : (ι → X) × X  ⊢ (∀ (i : ι), (if i = k then p.2 else p.1 i) ∈ s i) ↔ (∀ (i : ι), ¬i = k → p.1 i ∈ s i) ∧ p.2 ∈ s k -/ grind
    rw [Measure.map_apply hm (.univ_pi hs), this]
    --> ⊢ ((Measure.pi m).prod (m' k)) (Set.univ.pi (update s k Set.univ) ×ˢ s k) = …
    simp only [Measure.prod_prod, Measure.pi_pi, Measure.smul_apply, ← mul_prod_erase _ _ (mem_univ k)]
    --> ⊢ ((m k) (update s k Set.univ k) * ∏ i ∈ univ.erase k, (m i) (update s k Set.univ i)) * (m' k) (s k) = (m k) Set.univ • ((m' k) (s k) * ∏ i ∈ univ.erase k, (m' i) (s i))
    rw [prod_congr rfl (g := fun i => m' i (s i)) (by simp +contextual [h])]; simp; /-> ⊢ ((m k) Set.univ * ∏ i ∈ univ.erase k, (m' i) (s i)) * (m' k) (s k) = (m k) Set.univ * … -/ ring
  have : ((Measure.pi m).prod (m' k)).map (fun p => update p.1 k p.2) = m k Set.univ • Measure.pi m' := by
    refine ext_of_generate_finite _ generateFrom_pi.symm isPiSystem_pi ?_ ?_
    --> ⊢ ∀ s ∈ Set.univ.pi '' Set.univ.pi fun i => {s | MeasurableSet s}, (Measure.map (fun p => update p.1 k p.2) ((Measure.pi m).prod (m' k))) s = ((m k) Set.univ • Measure.pi m') s
    · rintro _ ⟨s, hs, rfl⟩; /-> s : ι → Set X;  hs : s ∈ Set.univ.pi fun i => {s | MeasurableSet s}  ⊢ … (Set.univ.pi s) = ((m k) Set.univ • Measure.pi m') (Set.univ.pi s) -/ exact H s fun i => hs i trivial
    --> ⊢ (Measure.map (fun p => update p.1 k p.2) ((Measure.pi m).prod (m' k))) Set.univ = ((m k) Set.univ • Measure.pi m') Set.univ
    · simpa only [Set.pi_univ] using H (fun _ => Set.univ) (by simp)
  refine (integral_prod _ ((F.c _ hm).int _)).symm.trans ?_
  --> ⊢ ∫ (z : (ι → X) × X), (F.c (fun p => update p.1 k p.2) hm) z ∂(Measure.pi m).prod (m' k) = …
  refine (integral_map hm.aemeasurable F.m.aestronglyMeasurable).symm.trans ?_
  --> ⊢ ∫ (y : ι → X), F y ∂Measure.map (fun p => update p.1 k p.2) ((Measure.pi m).prod (m' k)) = …
  rw [this, integral_smul_measure]; /-> ⊢ ((m k) Set.univ).toReal • ∫ (x : ι → X), F x ∂Measure.pi m' = (m k).real Set.univ * (I (Measure.pi m')) F -/ rfl

/-! # Space and the lattice -/
abbrev P := Fin 3 → ℝ
abbrev Z3 := Fin 3 → ℤ
def nsq (x : P) : ℝ := ∑ k, x k ^ 2
def gs (b : ℝ) (x : P) : ℝ := exp (-b * nsq x)
def env (x : P) : ℝ := ∏ k, exp (-|x k|)
def pt (a : Z3) : P := fun k => a k
lemma pt_sub (a b) : pt (a - b) = pt a - pt b := by ext; simp [pt]
lemma pt_add (a b) : pt (a + b) = pt a + pt b := by ext; simp [pt]
lemma pt_neg (a) : pt (-a) = -pt a := by ext; simp [pt]
@[simp] lemma pt_zero : pt 0 = 0 := by ext; simp [pt]
@[fun_prop] lemma nsq_c : Continuous nsq := by unfold nsq; fun_prop
@[fun_prop] lemma gs_c (b) : Continuous (gs b) := by unfold gs; fun_prop
lemma nsq_nn (x) : 0 ≤ nsq x := by unfold nsq; positivity
lemma le_nsq (x : P) (k) : x k ^ 2 ≤ nsq x := single_le_sum (fun i _ => sq_nonneg (x i)) (mem_univ k)
lemma nsq_pos {x : P} (h : x ≠ 0) : 0 < nsq x := by
  obtain ⟨k, hk : x k ≠ 0⟩ := Function.ne_iff.1 h
  exact lt_of_lt_of_le (by positivity) (le_nsq x k)
@[simp] lemma nsq_zero : nsq 0 = 0 := by simp [nsq]
@[simp] lemma nsq_neg (x) : nsq (-x) = nsq x := by simp [nsq]
lemma nsq_comm (x y) : nsq (x - y) = nsq (y - x) := by rw [← nsq_neg, neg_sub]
lemma nsq_le {x : P} {r : ℝ} (h : ∀ k, |x k| ≤ r) : nsq x ≤ 3 * r ^ 2 := by
  refine (sum_le_sum fun k _ => sq_le_sq' (abs_le.1 (h k)).1 (abs_le.1 (h k)).2).trans (by simp)
lemma gs_pos (b x) : 0 < gs b x := exp_pos _
@[simp] lemma gs_zero (b) : gs b 0 = 1 := by simp [gs]
lemma gs_comm (b x y) : gs b (x - y) = gs b (y - x) := by rw [gs, nsq_comm, gs]
lemma gs_le {b} (h : 0 ≤ b) (x) : gs b x ≤ 1 := exp_le_one_iff.2 (by nlinarith [nsq_nn x])
lemma gs_prod (b x) : gs b x = ∏ k, exp (-b * x k ^ 2) := by rw [gs, nsq, mul_sum, exp_sum]
def gB (b : ℝ) : B P := ⟨gs |b|, by fun_prop, 1, fun x => by rw [abs_of_pos (gs_pos _ _)]; /-> ⊢ gs |b| x ≤ 1 -/ exact gs_le (abs_nonneg _) _⟩
lemma gB_ap {b} (h : 0 ≤ b) (x) : gB b x = gs b x := by simp [gB, abs_of_nonneg h]
def B.tr (f : B P) (a : Z3) : B P := f.c (· - pt a)
@[simp] lemma tr_ap (f : B P) (a x) : f.tr a x = f (x - pt a) := rfl
lemma env_pos (x) : 0 < env x := by unfold env; positivity
lemma env_le (x) : env x ≤ 1 := prod_le_one (fun _ _ => by positivity) (by simp)
lemma env_comm (x y) : env (x - y) = env (y - x) := by simp [env, abs_sub_comm]
lemma env1 (x : ℝ) (s : Finset ℤ) : ∑ j ∈ s, exp (-|x - j|) ≤ 4 := …  -- left out, as it's proved elsewhere
lemma env_sum (x : P) (s : Finset Z3) : ∑ a ∈ s, env (x - pt a) ≤ 64 := by
  calc _ ≤ ∑ a ∈ Fintype.piFinset fun k => s.image (· k), env (x - pt a) :=
        sum_le_sum_of_subset_of_nonneg (fun a h => by simp; grind) fun _ _ _ => (env_pos _).le
    _ = ∏ k, ∑ j ∈ s.image (· k), exp (-|x k - (j : ℤ)|) := by rw [prod_univ_sum]; /-> ⊢ … = ∑ x_1 ∈ Fintype.piFinset fun k => image (fun x => x k) s, ∏ i, rexp (-|x i - ↑(x_1 i)|) -/ rfl
    _ ≤ ∏ k : Fin 3, 4 := prod_le_prod (fun _ _ => by positivity) fun _ _ => env1 _ _
    _ = _ := by norm_num
lemma quad_le {b : ℝ} (hb : 0 < b) (x : ℝ) : -b * x ^ 2 ≤ 1 / b / 4 - |x| := by
  rw [← sq_abs x]; field_simp; /-> ⊢ -(b ^ 2 * |x| ^ 2 * 4) ≤ 1 - b * |x| * 4 -/ nlinarith [sq_nonneg (2 * b * |x| - 1)]
lemma gs_env {b} (hb : 0 < b) (x) : gs b x ≤ exp (1 / b) * env x := by
  simp only [gs, env, nsq, Fin.sum_univ_three, Fin.prod_univ_three, ← exp_add, exp_le_exp]
  --> ⊢ -b * (x 0 ^ 2 + x 1 ^ 2 + x 2 ^ 2) ≤ 1 / b + (-|x 0| + -|x 1| + -|x 2|)
  linarith [quad_le hb (x 0), quad_le hb (x 1), quad_le hb (x 2), one_div_pos.2 hb]
def tl (b R : ℝ) := exp (R - b * R ^ 2 + 1 / b / 2)
lemma gs_tail {b R : ℝ} (hb : 0 < b) (hR : 1 ≤ b * R) {x : P} (h : ∃ k, R ≤ |x k|) : gs b x ≤ tl b R * env x := by
  obtain ⟨k, h⟩ := h
  --> k : Fin 3;  h : R ≤ |x k|
  have : -b * x k ^ 2 ≤ R - b * R ^ 2 - |x k| := by
    rw [← sq_abs (x k)]; /-> ⊢ -b * |x k| ^ 2 ≤ R - b * R ^ 2 - |x k| -/ nlinarith [mul_nonneg hb.le (sq_nonneg (|x k| - R)), mul_nonneg (sub_nonneg.2 h) (sub_nonneg.2 hR)]
  simp only [gs, env, tl, nsq, Fin.sum_univ_three, Fin.prod_univ_three, ← exp_add, exp_le_exp]
  --> ⊢ -b * (x 0 ^ 2 + x 1 ^ 2 + x 2 ^ 2) ≤ R - b * R ^ 2 + 1 / b / 2 + (-|x 0| + -|x 1| + -|x 2|)
  obtain rfl | rfl | rfl : k = 0 ∨ k = 1 ∨ k = 2 := by omega
  all_goals linarith [quad_le hb (x 0), quad_le hb (x 1), quad_le hb (x 2)]
lemma gs_shift {b r : ℝ} (hb : 0 ≤ b) (x : P) {z : P} (h : ∀ k, |z k| ≤ r) : gs b (x + z) ≤ exp (b * (3 * r ^ 2)) * gs (b / 2) x := by
  have : nsq x / 2 - nsq z ≤ nsq (x + z) := by
    simp only [nsq, sum_div, ← sum_sub_distrib, Pi.add_apply]
    --> ⊢ ∑ x_1, (x x_1 ^ 2 / 2 - z x_1 ^ 2) ≤ ∑ x_1, (x x_1 + z x_1) ^ 2
    exact sum_le_sum fun k _ => by nlinarith [sq_nonneg (x k + 2 * z k)]
  simp only [gs, ← exp_add, exp_le_exp]; /-> ⊢ -b * nsq (x + z) ≤ b * (3 * r ^ 2) + -(b / 2) * nsq x -/ nlinarith [nsq_le h]

def bcc (a : Z3) : Prop := a 0 % 2 = a 2 % 2 ∧ a 1 % 2 = a 2 % 2
instance : DecidablePred bcc := fun _ => by unfold bcc; /-> ⊢ Decidable (x✝ 0 % 2 = x✝ 2 % 2 ∧ x✝ 1 % 2 = x✝ 2 % 2) -/ infer_instance
lemma bcc.sub {a b} (h : bcc a) (k : bcc b) : bcc (a - b) := by simp only [bcc, Pi.sub_apply] at *; /-> h : a 0 % 2 = a 2 % 2 ∧ a 1 % 2 = a 2 % 2;  k : b 0 % 2 = b 2 % 2 ∧ b 1 % 2 = b 2 % 2  ⊢ (a 0 - b 0) % 2 = (a 2 - b 2) % 2 ∧ (a 1 - b 1) % 2 = (a 2 - b 2) % 2 -/ omega
lemma bcc.add {a b} (h : bcc a) (k : bcc b) : bcc (a + b) := by simp only [bcc, Pi.add_apply] at *; /-> h : a 0 % 2 = a 2 % 2 ∧ a 1 % 2 = a 2 % 2;  k : b 0 % 2 = b 2 % 2 ∧ b 1 % 2 = b 2 % 2  ⊢ (a 0 + b 0) % 2 = (a 2 + b 2) % 2 ∧ (a 1 + b 1) % 2 = (a 2 + b 2) % 2 -/ omega
irreducible_def bx (K : ℕ) : Finset Z3 := Fintype.piFinset fun _ => Icc (-K) K
lemma mem_bx {K a} : a ∈ bx K ↔ ∀ k, -K ≤ a k ∧ a k ≤ K := by simp [bx]
lemma neg_bx {K a} : -a ∈ bx K ↔ a ∈ bx K := by simp only [mem_bx, Pi.neg_apply]; /-> ⊢ (∀ (k : Fin 3), -↑K ≤ -a k ∧ -a k ≤ ↑K) ↔ ∀ (k : Fin 3), -↑K ≤ a k ∧ a k ≤ ↑K -/ exact forall_congr' fun _ => by omega
lemma add_bx {K L M a b} (h : a ∈ bx K) (k : b ∈ bx L) (e : K + L ≤ M := by omega) : a + b ∈ bx M := by
  simp only [mem_bx, Pi.add_apply] at *; intro i; have := h i; have := k i; /-> h : ∀ (k : Fin 3), -↑K ≤ a k ∧ a k ≤ ↑K;  k : ∀ (k : Fin 3), -↑L ≤ b k ∧ b k ≤ ↑L;  i : Fin 3;  this✝ : -↑K ≤ a i ∧ a i ≤ ↑K;  this : -↑L ≤ b i ∧ b i ≤ ↑L  ⊢ -↑M ≤ a i + b i ∧ a i + b i ≤ ↑M -/ omega
lemma zero_bx (K) : 0 ∈ bx K := by simp [mem_bx]
lemma bx_mono {K M a} (h : a ∈ bx K) (e : K ≤ M := by omega) : a ∈ bx M := by simpa using add_bx h (zero_bx 0) e
lemma out_bx {K a} (h : a ∉ bx K) : ∃ k, (K + 1 : ℝ) ≤ |pt a k| := by
  rw [mem_bx, not_forall] at h
  --> h : ∃ x, ¬(-↑K ≤ a x ∧ a x ≤ ↑K)
  refine h.imp fun k h => ?_
  --> k : Fin 3;  h : ¬(-↑K ≤ a k ∧ a k ≤ ↑K)
  unfold pt; norm_cast; rw [le_abs]; /-> ⊢ ↑(K + 1) ≤ a k ∨ ↑(K + 1) ≤ -a k -/ omega
def Deep (Λ : Finset Z3) (K : ℕ) (a : Z3) : Prop := ∀ R ∈ bx K, bcc (a + R) → a + R ∈ Λ
open Classical in
def bad (Λ : Finset Z3) (K : ℕ) : ℝ := ∑ a ∈ Λ, if Deep Λ K a then 0 else 1
def lsum (K : ℕ) (g : Z3 → ℝ) := ∑ R ∈ bx K, if bcc R then g R else 0
lemma sum_shift (Λ s : Finset Z3) (a : Z3) (g : Z3 → ℝ) :
    ∑ b ∈ Λ, (if b - a ∈ s then g (b - a) else 0) = ∑ R ∈ s, if a + R ∈ Λ then g R else 0 := by
  rw [← sum_filter, ← sum_filter]
  --> ⊢ ∑ a_1 ∈ Λ with a_1 - a ∈ s, g (a_1 - a) = ∑ a ∈ s with a + a ∈ Λ, g a
  exact sum_equiv (Equiv.subRight a) (by simp [and_comm]) (by simp)
lemma latt {K g} {τ : ℝ} (h0 : 0 ≤ τ) (h : ∀ R ∉ bx K, |(g : Z3 → ℝ) R| ≤ τ * env (pt R)) (Λ : Finset Z3) (a : Z3) :
    ∑ b ∈ Λ, g (b - a) ≤ (∑ R ∈ bx K, if a + R ∈ Λ then g R else 0) + 64 * τ := by
  rw [← sum_shift]
  --> ⊢ ∑ b ∈ Λ, g (b - a) ≤ (∑ b ∈ Λ, if b - a ∈ bx K then g (b - a) else 0) + 64 * τ
  grw [← env_sum (pt a) Λ]
  --> ⊢ ∑ b ∈ Λ, g (b - a) ≤ (∑ b ∈ Λ, if b - a ∈ bx K then g (b - a) else 0) + (∑ a_1 ∈ Λ, env (pt a - pt a_1)) * τ
  rw [sum_mul, ← sum_add_distrib]
  --> ⊢ ∑ b ∈ Λ, g (b - a) ≤ ∑ x ∈ Λ, ((if x - a ∈ bx K then g (x - a) else 0) + env (pt a - pt x) * τ)
  refine sum_le_sum fun b _ => ?_
  --> b : Z3;  x✝ : b ∈ Λ  ⊢ g (b - a) ≤ (if b - a ∈ bx K then g (b - a) else 0) + env (pt a - pt b) * τ
  rw [env_comm, ← pt_sub]
  --> ⊢ g (b - a) ≤ (if b - a ∈ bx K then g (b - a) else 0) + env (pt (b - a)) * τ
  split_ifs with k
  --> k : b - a ∈ bx K  ⊢ g (b - a) ≤ g (b - a) + env (pt (b - a)) * τ
  · nlinarith [env_pos (pt (b - a))]
  --> k : b - a ∉ bx K  ⊢ g (b - a) ≤ 0 + env (pt (b - a)) * τ
  · linarith [h _ k, le_abs_self (g (b - a))]
variable {Λ : Finset Z3} (hΛ : ∀ a ∈ Λ, bcc a)
include hΛ
lemma row_le {K g} {τ : ℝ} (h0 : 0 ≤ τ) (h : ∀ R ∉ bx K, |(g : Z3 → ℝ) R| ≤ τ * env (pt R)) {a} (ha : a ∈ Λ) :
    ∑ b ∈ Λ, g (b - a) ≤ lsum K (|g ·|) + 64 * τ := by
  grw [latt h0 h]; unfold lsum; gcongr with R
  --> R : Z3;  a✝ : R ∈ bx K  ⊢ (if a + R ∈ Λ then g R else 0) ≤ if bcc R then (fun x => |g x|) R else 0
  split_ifs with h1 h2
  --> h1 : a + R ∈ Λ;  h2 : bcc R  ⊢ g R ≤ (fun x => |g x|) R
  · exact le_abs_self _
  --> h1 : a + R ∈ Λ;  h2 : ¬bcc R  ⊢ g R ≤ 0
  · exact (h2 (by simpa using (hΛ _ h1).sub (hΛ _ ha))).elim
  --> h1 : a + R ∉ Λ;  h✝ : bcc R  ⊢ 0 ≤ (fun x => |g x|) R
  all_goals simp
lemma deep_iff {K a R} (ha : a ∈ Λ) (h : Deep Λ K a) (hR : R ∈ bx K) : a + R ∈ Λ ↔ bcc R :=
  ⟨fun k => by simpa using (hΛ _ k).sub (hΛ _ ha), fun k => h R hR ((hΛ _ ha).add k)⟩
omit hΛ
lemma pairsum {K g} {τ : ℝ} (h0 : 0 ≤ τ) (h : ∀ R ∉ bx K, |(g : Z3 → ℝ) R| ≤ τ * env (pt R)) :
    ∃ C, ∀ Λ : Finset Z3, (∀ a ∈ Λ, bcc a) → ∑ a ∈ Λ, ∑ b ∈ Λ, g (b - a) ≤ #Λ * (lsum K g + 64 * τ) + C * bad Λ K := by
  refine ⟨lsum K (|g ·|) - lsum K g, fun Λ hΛ => ?_⟩
  --> Λ : Finset Z3;  hΛ : ∀ a ∈ Λ, bcc a
  --> ⊢ ∑ a ∈ Λ, ∑ b ∈ Λ, g (b - a) ≤ ↑(#Λ) * (lsum K g + 64 * τ) + ((lsum K fun x => |g x|) - lsum K g) * bad Λ K
  rw [← nsmul_eq_mul, ← sum_const, bad, mul_sum, ← sum_add_distrib]
  --> ⊢ ∑ a ∈ Λ, ∑ b ∈ Λ, g (b - a) ≤ ∑ x ∈ Λ, (lsum K g + 64 * τ + … * if Deep Λ K x then 0 else 1)
  refine sum_le_sum fun a ha => ?_
  --> a : Z3;  ha : a ∈ Λ
  --> ⊢ ∑ b ∈ Λ, g (b - a) ≤ lsum K g + 64 * τ + ((lsum K fun x => |g x|) - lsum K g) * if Deep Λ K a then 0 else 1
  split_ifs with k
  --> k : Deep Λ K a  ⊢ ∑ b ∈ Λ, g (b - a) ≤ lsum K g + 64 * τ + ((lsum K fun x => |g x|) - lsum K g) * 0
  · grw [latt h0 h]; /-> ⊢ (∑ R ∈ bx K, if a + R ∈ Λ then g R else 0) + 64 * τ ≤ … -/ simp +contextual [deep_iff hΛ ha k, lsum]
  --> k : ¬Deep Λ K a  ⊢ ∑ b ∈ Λ, g (b - a) ≤ lsum K g + 64 * τ + ((lsum K fun x => |g x|) - lsum K g) * 1
  · linarith [row_le hΛ h0 h ha]

abbrev Ix (n : ℕ) := Fin 3 → Fin n
def pos {n} (a : Ix n) : Z3 := fun k => (a 0 : ℕ) + (a 1 : ℕ) + (a 2 : ℕ) - 2 * (a k : ℕ)
lemma pos_inj {n} : Function.Injective (@pos n) := fun a b h => by
  --> ⊢ a = b
  simp only [funext_iff, Fin.forall_fin_succ, pos, Fin.ext_iff] at *; simp at *; /-> h : ↑↑(a 0) + ↑↑(a 1) + ↑↑(a 2) - 2 * ↑↑(a 0) = ↑↑(b 0) + ↑↑(b 1) + ↑↑(b 2) - 2 * ↑↑(b 0) ∧ ↑↑(a 0) + ↑↑(a 1) + ↑↑(a 2) - 2 * ↑↑(a 1) = ↑↑(b 0) + ↑↑(b 1) + ↑↑(b 2) - 2 * ↑↑(b 1) ∧ ↑↑(a 0) + ↑↑(a 1) + ↑↑(a 2) - 2 * ↑↑(a 2) = ↑↑(b 0) + ↑↑(b 1) + ↑↑(b 2) - 2 * ↑↑(b 2)  ⊢ ↑(a 0) = ↑(b 0) ∧ ↑(a 1) = ↑(b 1) ∧ ↑(a 2) = ↑(b 2) -/ omega
def Lam (n : ℕ) : Finset Z3 := univ.image (@pos n)
lemma Lam_bcc (n) : ∀ a ∈ Lam n, bcc a := by
  simp only [Lam, forall_mem_image, bcc, pos]; intro a _; /-> a : Ix n;  a✝ : a ∈ univ  ⊢ (↑↑(a 0) + ↑↑(a 1) + ↑↑(a 2) - 2 * ↑↑(a 0)) % 2 = (↑↑(a 0) + ↑↑(a 1) + ↑↑(a 2) - 2 * ↑↑(a 2)) % 2 ∧ (↑↑(a 0) + ↑↑(a 1) + ↑↑(a 2) - 2 * ↑↑(a 1)) % 2 = (↑↑(a 0) + ↑↑(a 1) + ↑↑(a 2) - 2 * ↑↑(a 2)) % 2 -/ omega
lemma pos_mem {n} (a : Ix n) : pos a ∈ Lam n := by simp [Lam]
lemma sum_Lam {M} [AddCommMonoid M] (n) (f : Z3 → M) : ∑ a ∈ Lam n, f a = ∑ a : Ix n, f (pos a) := sum_image pos_inj.injOn
@[simp] lemma card_Lam (n) : #(Lam n) = n ^ 3 := by simp [Lam, card_image_of_injective _ pos_inj]
lemma mem_Lam {n : ℕ} {a} (h : bcc a) (k : ∀ k, 0 ≤ a 0 + a 1 + a 2 - a k ∧ a 0 + a 1 + a 2 - a k < 2 * n) : a ∈ Lam n := by
  refine mem_image.2 ⟨fun i => ⟨((a 0 + a 1 + a 2 - a i) / 2).toNat, by have := k i; omega⟩, by simp, funext fun i => ?_⟩
  --> i : Fin 3  ⊢ pos (fun i => ⟨((a 0 + a 1 + a 2 - a i) / 2).toNat, ⋯⟩) i = a i
  have := k 0; have := k 1; have := k 2; simp only [pos, bcc] at *
  --> h : a 0 % 2 = a 2 % 2 ∧ a 1 % 2 = a 2 % 2
  --> this✝¹ : 0 ≤ a 0 + a 1 + a 2 - a 0 ∧ a 0 + a 1 + a 2 - a 0 < 2 * ↑n
  --> this✝ : 0 ≤ a 0 + a 1 + a 2 - a 1 ∧ a 0 + a 1 + a 2 - a 1 < 2 * ↑n
  --> this : 0 ≤ a 0 + a 1 + a 2 - a 2 ∧ a 0 + a 1 + a 2 - a 2 < 2 * ↑n
  --> ⊢ ↑((a 0 + a 1 + a 2 - a 0) / 2).toNat + ↑((a 0 + a 1 + a 2 - a 1) / 2).toNat + ↑((a 0 + a 1 + a 2 - a 2) / 2).toNat - 2 * ↑((a 0 + a 1 + a 2 - a i) / 2).toNat = a i
  obtain rfl | rfl | rfl : i = 0 ∨ i = 1 ∨ i = 2 := by omega
  --> ⊢ … - 2 * ↑((a 0 + a 1 + a 2 - a 0) / 2).toNat = a 0
  all_goals omega
lemma edge_count (n K : ℕ) : ∑ a : Ix n, (if ∀ k, K ≤ a k ∧ a k + K < n then 0 else 1 : ℝ) ≤ 6 * K * n ^ 2 := by
  have : ∑ a : Ix n, (if ∀ k, K ≤ a k ∧ a k + K < n then 1 else 0 : ℝ) = (n - K - K : ℕ) ^ 3 := by
    have : ∑ i : Fin n, (if K ≤ i ∧ i + K < n then 1 else 0 : ℝ) = (n - K - K : ℕ) := by
      rw [← sum_range fun i => if K ≤ i ∧ i + K < n then (1 : ℝ) else 0, sum_boole, ← Nat.card_Ico]
      --> ⊢ ↑(#({x ∈ range n | K ≤ x ∧ x + K < n})) = ↑(#(Ico K (n - K)))
      congr 2; ext; simp; /-> ⊢ a✝ < n ∧ K ≤ a✝ ∧ a✝ + K < n ↔ K ≤ a✝ ∧ a✝ < n - K -/ omega
    rw [← this, Fintype.sum_pow]; simp only [Fintype.prod_boole]; /-> ⊢ … = ∑ x, if ∀ (i : Fin 3), K ≤ ↑(x i) ∧ ↑(x i) + K < n then 1 else 0 -/ congr!
  have e : ∀ p [Decidable p], (if p then 0 else 1 : ℝ) = 1 - if p then 1 else 0 := fun p _ => by split_ifs <;> simp
  simp only [e, sum_sub_distrib, this]
  --> ⊢ ∑ x, 1 - ↑(n - K - K) ^ 3 ≤ 6 * ↑K * ↑n ^ 2
  have h1 : ((n - K - K : ℕ) : ℝ) ≤ n := by norm_cast; /-> ⊢ n - K - K ≤ n -/ omega
  have h2 : n ≤ ((n - K - K : ℕ) : ℝ) + 2 * K := by norm_cast; /-> ⊢ n ≤ n - K - K + 2 * K -/ omega
  have h3 : (0 : ℝ) ≤ (n - K - K : ℕ) := by positivity
  generalize ((n - K - K : ℕ) : ℝ) = m at *
  --> m : ℝ;  this : (∑ a, if ∀ (k : Fin 3), K ≤ ↑(a k) ∧ ↑(a k) + K < n then 1 else 0) = m ^ 3
  --> h1 : m ≤ ↑n;  h2 : ↑n ≤ m + 2 * ↑K;  h3 : 0 ≤ m  ⊢ ∑ x, 1 - m ^ 3 ≤ 6 * ↑K * ↑n ^ 2
  simp; /-> ⊢ ↑n ^ 3 ≤ 6 * ↑K * ↑n ^ 2 + m ^ 3 -/ nlinarith [mul_nonneg (sq_nonneg (n - m)) (show 0 ≤ m + 2 * n by positivity), mul_nonneg (sq_nonneg (n : ℝ)) (sub_nonneg.2 h2)]
lemma bad_le (n K) : bad (Lam n) K ≤ 6 * K * n ^ 2 := by
  grw [← edge_count]; rw [bad, sum_Lam]
  --> ⊢ (∑ a, if Deep (Lam n) K (pos a) then 0 else 1) ≤ ∑ a, if ∀ (k : Fin 3), K ≤ ↑(a k) ∧ ↑(a k) + K < n then 0 else 1
  refine sum_le_sum fun a _ => ?_
  --> a : Ix n;  x✝ : a ∈ univ
  --> ⊢ (if Deep (Lam n) K (pos a) then 0 else 1) ≤ if ∀ (k : Fin 3), K ≤ ↑(a k) ∧ ↑(a k) + K < n then 0 else 1
  split_ifs with h1 h2 h2 <;> norm_num
  --> h1 : ¬Deep (Lam n) K (pos a);  h2 : ∀ (k : Fin 3), K ≤ ↑(a k) ∧ ↑(a k) + K < n  ⊢ False
  refine h1 fun R hR hb => mem_Lam hb fun i => ?_
  --> R : Z3;  hR : R ∈ bx K;  hb : bcc (pos a + R);  i : Fin 3
  --> ⊢ 0 ≤ (pos a + R) 0 + (pos a + R) 1 + (pos a + R) 2 - (pos a + R) i ∧ (pos a + R) 0 + (pos a + R) 1 + (pos a + R) 2 - (pos a + R) i < 2 * ↑n
  rw [mem_bx] at hR
  --> hR : ∀ (k : Fin 3), -↑K ≤ R k ∧ R k ≤ ↑K
  have := hR 0; have := hR 1; have := hR 2; have := h2 i; simp only [pos, Pi.add_apply]
  --> this✝² : -↑K ≤ R 0 ∧ R 0 ≤ ↑K;  this✝¹ : -↑K ≤ R 1 ∧ R 1 ≤ ↑K;  this✝ : -↑K ≤ R 2 ∧ R 2 ≤ ↑K
  --> this : K ≤ ↑(a i) ∧ ↑(a i) + K < n  ⊢ (long)
  obtain rfl | rfl | rfl : i = 0 ∨ i = 1 ∨ i = 2 := by omega
  all_goals omega
lemma ev_small (C : ℝ) {ε : ℝ} (h : 0 < ε) : ∀ᶠ n : ℕ in atTop, C * n ^ 2 ≤ ε * n ^ 3 := by
  filter_upwards [tendsto_natCast_atTop_atTop.eventually_ge_atTop (C / ε)] with n hn
  --> n : ℕ;  hn : C / ε ≤ ↑n
  rw [div_le_iff₀ h] at hn; /-> hn : C ≤ ↑n * ε -/ nlinarith [sq_nonneg (n : ℝ)]
lemma ev_bad (C : ℝ) (K) {ε : ℝ} (h : 0 < ε) : ∀ᶠ n : ℕ in atTop, C * bad (Lam n) K ≤ ε * n ^ 3 := by
  filter_upwards [ev_small (|C| * 6 * K) h] with n hn
  --> n : ℕ;  hn : |C| * 6 * ↑K * ↑n ^ 2 ≤ ε * ↑n ^ 3
  have : 0 ≤ bad (Lam n) K := by unfold bad; /-> ⊢ 0 ≤ ∑ a ∈ Lam n, if Deep (Lam n) K a then 0 else 1 -/ positivity
  grw [le_abs_self C, bad_le]; /-> ⊢ |C| * (6 * ↑K * ↑n ^ 2) ≤ ε * ↑n ^ 3 -/ linarith
lemma ev_pair {K g} {τ ε : ℝ} (h0 : 0 ≤ τ) (h : ∀ R ∉ bx K, |(g : Z3 → ℝ) R| ≤ τ * env (pt R)) (he : 0 < ε) :
    ∀ᶠ n : ℕ in atTop, ∑ a ∈ Lam n, ∑ b ∈ Lam n, g (b - a) ≤ n ^ 3 * (lsum K g + 64 * τ + ε) := by
  obtain ⟨C, h⟩ := pairsum h0 h
  --> C : ℝ
  --> h : ∀ (Λ : Finset Z3), (∀ a ∈ Λ, bcc a) → ∑ a ∈ Λ, ∑ b ∈ Λ, g (b - a) ≤ ↑(#Λ) * (lsum K g + 64 * τ) + C * bad Λ K
  filter_upwards [ev_bad C K he] with n hn
  --> n : ℕ;  hn : C * bad (Lam n) K ≤ ε * ↑n ^ 3
  have := h _ (Lam_bcc n); simp at this; /-> this : ∑ a ∈ Lam n, ∑ b ∈ Lam n, g (b - a) ≤ ↑n ^ 3 * (lsum K g + 64 * τ) + C * bad (Lam n) K -/ linarith

/-! # Independent averages -/
open scoped BigOperators
variable {κ : Type} [Fintype ι] [DecidableEq ι] [Fintype κ] [Nonempty κ]
lemma ex_upd (a : ι) (F : (ι → κ) → ℝ) : 𝔼 s, F s = 𝔼 s, 𝔼 k, F (Function.update s a k) := by
  have : Function.Involutive fun p : (ι → κ) × κ => (Function.update p.1 a p.2, p.1 a) := fun p => by simp
  have := Fintype.expect_bijective _ this.bijective (fun p => F (Function.update p.1 a p.2)) (fun p => F p.1) fun _ => rfl
  --> this : 𝔼 i, F (Function.update i.1 a i.2) = 𝔼 i, F i.1
  simp only [← univ_product_univ, expect_product, Fintype.expect_const] at this
  --> this : 𝔼 i, 𝔼 i_1, F (Function.update i a i_1) = 𝔼 i, F i
  exact this.symm
lemma ex1 (a : ι) (f : κ → ℝ) : 𝔼 s : ι → κ, f (s a) = 𝔼 k, f k := by rw [ex_upd a]; /-> ⊢ 𝔼 s, 𝔼 k, f (Function.update s a k a) = 𝔼 k, f k -/ simp
lemma ex2 (a b : ι) (f : κ → κ → ℝ) : 𝔼 s : ι → κ, f (s a) (s b) = 𝔼 k, 𝔼 l, f k l + if a = b then 𝔼 k, f k k - 𝔼 k, 𝔼 l, f k l else 0 := by
  split_ifs with h
  --> h : a = b  ⊢ 𝔼 s, f (s a) (s b) = 𝔼 k, 𝔼 l, f k l + (𝔼 k, f k k - 𝔼 k, 𝔼 l, f k l)
  · simpa [h] using ex1 b fun k => f k k
  --> h : ¬a = b  ⊢ 𝔼 s, f (s a) (s b) = 𝔼 k, 𝔼 l, f k l + 0
  · rw [ex_upd b]; /-> ⊢ 𝔼 s, 𝔼 k, f (Function.update s b k a) (Function.update s b k b) = 𝔼 k, 𝔼 l, f k l + 0 -/ simpa [h] using ex1 a fun k => 𝔼 l, f k l
lemma ex_pair (n : ℕ) (f : Z3 → κ → κ → ℝ) : 𝔼 s : Ix n → κ, ∑ a, ∑ b, f (pos b - pos a) (s a) (s b) =
    (∑ a ∈ Lam n, ∑ b ∈ Lam n, 𝔼 k, 𝔼 l, f (b - a) k l) + n ^ 3 * (𝔼 k, f 0 k k - 𝔼 k, 𝔼 l, f 0 k l) := by
  simp only [expect_sum_comm, ex2, sum_add_distrib, sum_Lam]; simp; /-> ⊢ ↑n ^ 3 * 𝔼 i, f 0 i i - ↑n ^ 3 * 𝔼 i, 𝔼 i_1, f 0 i i_1 = ↑n ^ 3 * (𝔼 k, f 0 k k - 𝔼 k, 𝔼 l, f 0 k l) -/ ring
end A
end
noncomputable section
open MeasureTheory Finset Real Filter Topology Function
open scoped BigOperators
namespace A
/-! # Fermions: the Pauli principle, commutators, and the maximum lemma -/
variable {X ι : Type} [MeasurableSpace X] (μ : Measure X) [IsFiniteMeasure μ] {N : ℕ}
abbrev BN (N : ℕ) (X : Type) [MeasurableSpace X] := B (Fin N → X)
def IN : BN N X →ₗ[ℝ] ℝ := I (Measure.pi fun _ => μ)
def co (i : Fin N) (f : B X) : BN N X := f.c (· i)
@[simp] lemma co_ap (i : Fin N) (f : B X) (x) : co i f x = f (x i) := rfl
def sl (i : Fin N) (F : BN N X) (x : Fin N → X) : B X := F.c (update x i)
@[simp] lemma sl_ap (i) (F : BN N X) (x t) : sl i F x t = F (update x i t) := rfl
def an (i : Fin N) (f : B X) (F : BN N X) : BN N X := B.pint μ (f.c Prod.snd * F.c fun p => update p.1 i p.2)
lemma an_ap (i f) (F : BN N X) (x) : an μ i f F x = I μ (f * sl i F x) := rfl
lemma an_ap' (i f) (F : BN N X) (x) : an μ i f F x = ∫ t, f t * F (update x i t) ∂μ := rfl
@[simp] lemma an_upd (i f) (F : BN N X) (x t) : an μ i f F (update x i t) = an μ i f F x := by simp [an_ap']
def vol := μ.real Set.univ
lemma IN_fub (i) (F G : BN N X) (h : ∀ x, ∫ t, F (update x i t) ∂μ = G x) : IN μ G = vol μ * IN μ F := by
  have := fub (fun _ => μ) (fun _ => μ) i (by simp) F
  --> this : (∫ (y : Fin N → X), ∫ (t : X), F (update y i t) ∂μ ∂Measure.pi fun x => μ) = μ.real Set.univ * (I (Measure.pi fun x => μ)) F
  simp only [h] at this; /-> this : (∫ (y : Fin N → X), G y ∂Measure.pi fun x => μ) = μ.real Set.univ * (I (Measure.pi fun x => μ)) F -/ exact this
lemma IN_an (i f) (F : BN N X) : IN μ (an μ i f F) = vol μ * IN μ (co i f * F) := IN_fub μ i _ _ (by simp [an_ap'])
variable [NeZero μ]
lemma vol_pos : 0 < vol μ := measureReal_univ_pos
lemma IN_mono {f g : BN N X} (h : ∀ x, f x ≤ g x) : IN μ f ≤ IN μ g := I_mono _ h
lemma IN_nn {f : BN N X} (h : ∀ x, 0 ≤ f x) : 0 ≤ IN μ f := I_nn _ h
lemma IN_sl (i) {F G : BN N X} (h : IN μ (an μ i 1 F) ≤ IN μ (an μ i 1 G)) : IN μ F ≤ IN μ G := by
  simpa [IN_an, vol_pos, show co i (1 : B X) = 1 from rfl] using h
def Ro (i : Fin N) (p h : B X) (F : BN N X) : BN N X := co i p * an μ i h F
lemma Ro_eq (i p h) (F G : BN N X) : IN μ (G * Ro μ i p h F) = (vol μ)⁻¹ * IN μ (an μ i p G * an μ i h F) := by
  rw [eq_inv_mul_iff_mul_eq₀ (vol_pos μ).ne']
  --> ⊢ vol μ * (IN μ) (G * Ro μ i p h F) = (IN μ) (an μ i p G * an μ i h F)
  refine (IN_fub μ i _ _ fun x => ?_).symm
  --> x : Fin N → X  ⊢ ∫ (t : X), (G * Ro μ i p h F) (update x i t) ∂μ = (an μ i p G * an μ i h F) x
  rw [mul_ap, an_ap', ← integral_mul_const]; congr; ext; simp [Ro]; /-> x✝ : X  ⊢ G (update x i x✝) * (p x✝ * (an μ i h F) x) = p x✝ * G (update x i x✝) * (an μ i h F) x -/ ring
lemma Ro_adj (i p h) (F G : BN N X) : IN μ (G * Ro μ i p h F) = IN μ (F * Ro μ i h p G) := by
  rw [Ro_eq, Ro_eq, mul_comm (an ..)]
lemma Ro_comm {i j} (e : i ≠ j) (p h p' h') (F : BN N X) : Ro μ i p h (Ro μ j p' h' F) = Ro μ j p' h' (Ro μ i p h F) := by
  ext x
  --> x : Fin N → X  ⊢ (Ro μ i p h (Ro μ j p' h' F)) x = (Ro μ j p' h' (Ro μ i p h F)) x
  have := B.swap μ μ ((p (x i) * p' (x j)) • (h.c Prod.fst * h'.c Prod.snd * F.c fun t : X × X => update (update x i t.1) j t.2))
  --> this : ∫ (x_1 : X), ∫ (y : X), ((p (x i) * p' (x j)) • (h.c Prod.fst ⋯ * h'.c Prod.snd ⋯ * B.c F (fun t => update (update x i t.1) j t.2) ⋯)) (x_1, y) ∂μ ∂μ = ∫ (y : X), ∫ (x_1 : X), ((p (x i) * p' (x j)) • (h.c Prod.fst ⋯ * h'.c Prod.snd ⋯ * B.c F (fun t => update (update x i t.1) j t.2) ⋯)) (x_1, y) ∂μ ∂μ
  simp [Ro, an_ap', e, e.symm, ← integral_const_mul, update_comm e.symm] at this ⊢
  --> this : ∫ (x_1 : X), ∫ (y : X), p (x i) * p' (x j) * (h x_1 * h' y * F (update (update x i x_1) j y)) ∂μ ∂μ = ∫ (y : X), ∫ (x_1 : X), p (x i) * p' (x j) * (h x_1 * h' y * F (update (update x i x_1) j y)) ∂μ ∂μ
  --> ⊢ ∫ (a : X), ∫ (a_1 : X), p (x i) * (h a * (p' (x j) * (h' a_1 * F (update (update x i a) j a_1)))) ∂μ ∂μ = ∫ (a : X), ∫ (a_1 : X), p' (x j) * (h' a * (p (x i) * (h a_1 * F (update (update x i a_1) j a)))) ∂μ ∂μ
  refine .trans ?_ (this.trans ?_) <;> congr! 4 <;> ring
lemma Ro_Ro (i p h p' h') (F : BN N X) : Ro μ i p h (Ro μ i p' h' F) = I μ (h * p') • Ro μ i p h' F := by
  ext x; rw [Ro, mul_ap, an_ap']; /-> x : Fin N → X  ⊢ (co i p) x * ∫ (t : X), h t * (Ro μ i p' h' F) (update x i t) ∂μ = ((I μ) (h * p') • Ro μ i p h' F) x -/ simp [Ro, ← mul_assoc, integral_mul_const, I_def, mul_comm (p _)]
lemma Ro_co (i j p h f) (F : BN N X) : Ro μ i p h (co j f * F) = if j = i then Ro μ i p (f * h) F else co j f * Ro μ i p h F := by
  ext x; split_ifs with e <;> simp only [Ro, mul_ap, an_ap', ← integral_const_mul] <;> congr <;> ext <;>
    simp only [co_ap, update_apply, e, if_true, if_false] <;> ring
variable (ψ : BN N X)
def gi (i : Fin N) (f g : B X) := IN μ (ψ * Ro μ i f g ψ)
lemma gi_comm (i f g) : gi μ ψ i f g = gi μ ψ i g f := Ro_adj ..
lemma gi_nn (i f) : 0 ≤ gi μ ψ i f f := by rw [gi, Ro_eq]; /-> ⊢ 0 ≤ (vol μ)⁻¹ * (IN μ) (an μ i f ψ * an μ i f ψ) -/ exact mul_nonneg (inv_pos.2 (vol_pos μ)).le (I_sq ..)
lemma Ro_diag (i p h p' h') : IN μ (Ro μ i p h ψ * Ro μ i p' h' ψ) = I μ (p * p') * gi μ ψ i h h' := by
  rw [mul_comm, Ro_adj, Ro_Ro]; /-> ⊢ (IN μ) (ψ * (I μ) (p * p') • Ro μ i h h' ψ) = (I μ) (p * p') * gi μ ψ i h h' -/ simp [gi]
def ga (f g : B X) := ∑ i, gi μ ψ i f g
def Bo (p h : B X) := ∑ i, Ro μ i p h ψ
lemma Bo_comm (p h p' h') : IN μ (Bo μ ψ p h * Bo μ ψ p' h') - IN μ (Bo μ ψ h p * Bo μ ψ h' p') =
    I μ (p * p') * ga μ ψ h h' - I μ (h * h') * ga μ ψ p p' := by
  simp only [Bo, sum_mul_sum]
  --> ⊢ (IN μ) (∑ i, ∑ j, Ro μ i p h ψ * Ro μ j p' h' ψ) - (IN μ) (∑ i, ∑ j, Ro μ i h p ψ * Ro μ j h' p' ψ) = …
  simp only [ga, map_sum, mul_sum, ← sum_sub_distrib]
  --> ⊢ ∑ x, ∑ x_1, ((IN μ) (Ro μ x p h ψ * Ro μ x_1 p' h' ψ) - (IN μ) (Ro μ x h p ψ * Ro μ x_1 h' p' ψ)) = ∑ x, ((I μ) (p * p') * gi μ ψ x h h' - (I μ) (h * h') * gi μ ψ x p p')
  refine sum_congr rfl fun i _ => ?_
  --> i : Fin N;  x✝ : i ∈ univ
  --> ⊢ ∑ x, ((IN μ) (Ro μ i p h ψ * Ro μ x p' h' ψ) - (IN μ) (Ro μ i h p ψ * Ro μ x h' p' ψ)) = (I μ) (p * p') * gi μ ψ i h h' - (I μ) (h * h') * gi μ ψ i p p'
  rw [Fintype.sum_eq_single i, Ro_diag, Ro_diag]
  --> ⊢ ∀ (x : Fin N), x ≠ i → (IN μ) (Ro μ i p h ψ * Ro μ x p' h' ψ) - (IN μ) (Ro μ i h p ψ * Ro μ x h' p' ψ) = 0
  intro j e
  --> j : Fin N;  e : j ≠ i
  --> ⊢ (IN μ) (Ro μ i p h ψ * Ro μ j p' h' ψ) - (IN μ) (Ro μ i h p ψ * Ro μ j h' p' ψ) = 0
  rw [Ro_adj, Ro_comm μ e, Ro_adj, mul_comm, sub_self]
lemma A_comm (f p h) : IN μ ((∑ j, co j f * ψ) * Bo μ ψ p h) - IN μ ((∑ j, co j f * ψ) * Bo μ ψ h p) =
    ga μ ψ (f * p) h - ga μ ψ (f * h) p := by
  simp only [Bo, sum_mul_sum, ga, map_sum, ← sum_sub_distrib]
  --> ⊢ ∑ x, ∑ x_1, ((IN μ) (co x f * ψ * Ro μ x_1 p h ψ) - (IN μ) (co x f * ψ * Ro μ x_1 h p ψ)) = ∑ x, (gi μ ψ x (f * p) h - gi μ ψ x (f * h) p)
  refine sum_congr rfl fun i _ => ?_
  --> i : Fin N;  x✝ : i ∈ univ
  --> ⊢ ∑ x, ((IN μ) (co i f * ψ * Ro μ x p h ψ) - (IN μ) (co i f * ψ * Ro μ x h p ψ)) = gi μ ψ i (f * p) h - gi μ ψ i (f * h) p
  rw [Fintype.sum_eq_single i]
  --> ⊢ (IN μ) (co i f * ψ * Ro μ i p h ψ) - (IN μ) (co i f * ψ * Ro μ i h p ψ) = …
  · congr 1 <;> rw [Ro_adj, Ro_co, if_pos rfl, Ro_adj, gi]
  --> ⊢ ∀ (x : Fin N), x ≠ i → (IN μ) (co i f * ψ * Ro μ x p h ψ) - (IN μ) (co i f * ψ * Ro μ x h p ψ) = 0
  intro j e
  --> j : Fin N;  e : j ≠ i  ⊢ (IN μ) (co i f * ψ * Ro μ j p h ψ) - (IN μ) (co i f * ψ * Ro μ j h p ψ) = 0
  rw [Ro_adj, Ro_co, if_neg e.symm, sub_eq_zero]; congr 1; /-> ⊢ ψ * (co i f * Ro μ j h p ψ) = co i f * ψ * Ro μ j h p ψ -/ ring

omit [NeZero μ] in
lemma min_psd (g a : B X) (hg : ∀ x, 0 ≤ g x) : 0 ≤ ∫ s, ∫ t, min (g s) (g t) * (a s * a t) ∂μ ∂μ := by
  obtain ⟨C, hC⟩ := g.b
  --> C : ℝ;  hC : ∀ (x : X), |g x| ≤ C
  let k : B (X × ℝ) := ⟨fun p => if p.2 ≤ g p.1 then 1 else 0,
    .ite (measurableSet_le (by fun_prop) (by fun_prop)) (by fun_prop) (by fun_prop), 1, fun p => by split_ifs <;> simp⟩
  let l := k * a.c Prod.fst
  let F : B ((X × X) × ℝ) := l.c (fun p => (p.1.1, p.2)) * l.c fun p => (p.1.2, p.2)
  have e (s t) : min (g s) (g t) * (a s * a t) = F.pint (volume.restrict (Set.Ioc 0 C)) (s, t) := by
    have (x : ℝ) : F ((s, t), x) = (Set.Iic (min (g s) (g t))).indicator (fun _ => a s * a t) x := by
      simp [F, l, k, Set.indicator]; /-> ⊢ (if x ≤ g t then if x ≤ g s then a s * a t else 0 else 0) = if x ≤ g s ∧ x ≤ g t then a s * a t else 0 -/ grind
    --> this : ∀ (x : ℝ), F ((s, t), x) = (Set.Iic (min (g s) (g t))).indicator (fun x => a s * a t) x
    simp only [B.pint, mk_ap, this]
    --> ⊢ min (g s) (g t) * (a s * a t) = ∫ (y : ℝ) in Set.Ioc 0 C, (Set.Iic (min (g s) (g t))).indicator (fun x => a s * a t) y
    rw [setIntegral_indicator measurableSet_Iic, Set.Ioc_inter_Iic, min_eq_right (a := C) (by grind [hC s])]
    --> ⊢ min (g s) (g t) * (a s * a t) = ∫ (x : ℝ) in Set.Ioc 0 (min (g s) (g t)), a s * a t
    simp [hg]
  simp only [e]
  --> ⊢ 0 ≤ ∫ (s : X), ∫ (t : X), (B.pint (volume.restrict (Set.Ioc 0 C)) F) (s, t) ∂μ ∂μ
  rw [← integral_prod _ (B.int ..)]
  --> ⊢ 0 ≤ ∫ (z : X × X), (B.pint (volume.restrict (Set.Ioc 0 C)) F) z ∂μ.prod μ
  simp only [B.pint, mk_ap]; rw [B.swap]
  --> ⊢ 0 ≤ ∫ (y : ℝ) in Set.Ioc 0 C, ∫ (x : X × X), F (x, y) ∂μ.prod μ
  refine integral_nonneg fun y => ?_
  --> y : ℝ  ⊢ 0 y ≤ ∫ (x : X × X), F (x, y) ∂μ.prod μ
  exact (mul_self_nonneg _).trans_eq (integral_prod_mul (fun s => l (s, y)) fun s => l (s, y)).symm

def Anti (S : Finset (Fin N)) := ∀ i ∈ S, ∀ j ∈ S, i ≠ j → ∀ x, ψ (x ∘ Equiv.swap i j) = -ψ x
variable {ψ} {S : Finset (Fin N)}
lemma pauli_core (H : Anti ψ S) (m : BN N X) (h0 : ∀ x, 0 ≤ m x)
    (hm : ∀ i ∈ S, ∀ j ∈ S, i ≠ j → ∀ x s t, m (update (update x i s) j t) = min (m (update (update x i s) j s)) (m (update (update x i t) j t))) (p h) :
    IN μ (m * ((∑ i ∈ S, Ro μ i h p ψ) * ∑ i ∈ S, Ro μ i h p ψ)) ≤ ∑ i ∈ S, IN μ (m * (Ro μ i h p ψ * Ro μ i h p ψ)) := by
  rw [sum_mul_sum]; simp only [mul_sum, map_sum]
  --> ⊢ ∑ x ∈ S, ∑ x_1 ∈ S, (IN μ) (m * (Ro μ x h p ψ * Ro μ x_1 h p ψ)) ≤ …
  refine sum_le_sum fun i hi => ?_
  --> i : Fin N;  hi : i ∈ S
  --> ⊢ ∑ x ∈ S, (IN μ) (m * (Ro μ i h p ψ * Ro μ x h p ψ)) ≤ (IN μ) (m * (Ro μ i h p ψ * Ro μ i h p ψ))
  rw [← add_sum_erase _ _ hi, add_le_iff_nonpos_right]
  --> ⊢ ∑ x ∈ S.erase i, (IN μ) (m * (Ro μ i h p ψ * Ro μ x h p ψ)) ≤ 0
  refine sum_nonpos fun j hj => ?_
  --> j : Fin N;  hj : j ∈ S.erase i  ⊢ (IN μ) (m * (Ro μ i h p ψ * Ro μ j h p ψ)) ≤ 0
  obtain ⟨e, hj⟩ := mem_erase.1 hj
  --> e : j ≠ i;  hj : j ∈ S
  rw [← (IN μ (N := N)).map_zero]
  --> ⊢ (IN μ) (m * (Ro μ i h p ψ * Ro μ j h p ψ)) ≤ (IN μ) 0
  refine IN_sl μ j (IN_sl μ i (IN_mono μ fun x => ?_))
  --> x : Fin N → X
  --> ⊢ (an μ i 1 (an μ j 1 (m * (Ro μ i h p ψ * Ro μ j h p ψ)))) x ≤ (an μ i 1 (an μ j 1 0)) x
  have k (s t) : an μ i p ψ (update (update x i s) j t) = -an μ j p ψ (update x i t) := by
    simp only [an_ap', ← integral_neg, ← mul_neg, ← H i hi j hj e.symm]
    --> ⊢ ∫ (t_1 : X), p t_1 * ψ (update (update (update x i s) j t) i t_1) ∂μ = ∫ (a : X), p a * ψ (update (update x i t) j a ∘ ⇑(Equiv.swap i j)) ∂μ
    congr! 4; ext l; simp only [comp, update_apply]; /-> l : Fin N  ⊢ (if l = i then x✝ else if l = j then t else if l = i then s else x l) = if (Equiv.swap i j) l = j then x✝ else if (Equiv.swap i j) l = i then t else x ((Equiv.swap i j) l) -/ grind
  have := min_psd μ (m.c fun s => update (update x i s) j s) (h * sl i (an μ j p ψ) x) fun _ => h0 _
  --> this : 0 ≤ ∫ (s : X), ∫ (t : X), min ((B.c m (fun s => update (update x i s) j s) ⋯) s) ((B.c m (fun s => update (update x i s) j s) ⋯) t) * ((h * sl i (an μ j p ψ) x) s * (h * sl i (an μ j p ψ) x) t) ∂μ ∂μ
  simp only [an_ap']
  --> ⊢ ∫ (t : X), 1 t * ∫ (t_1 : X), 1 t_1 * (m * (Ro μ i h p ψ * Ro μ j h p ψ)) (update (update x i t) j t_1) ∂μ ∂μ ≤ ∫ (t : X), 1 t * ∫ (t_1 : X), 1 t_1 * 0 (update (update x i t) j t_1) ∂μ ∂μ
  simp only [zero_ap, mul_zero, integral_zero]
  --> ⊢ ∫ (t : X), 1 t * ∫ (t_1 : X), 1 t_1 * (m * (Ro μ i h p ψ * Ro μ j h p ψ)) (update (update x i t) j t_1) ∂μ ∂μ ≤ 0
  rw [← neg_nonneg]; simp only [← integral_neg]
  --> ⊢ 0 ≤ ∫ (a : X), -(1 a * ∫ (t : X), 1 t * (m * (Ro μ i h p ψ * Ro μ j h p ψ)) (update (update x i a) j t) ∂μ) ∂μ
  simp only [one_ap, one_mul, ← integral_neg]
  --> ⊢ 0 ≤ ∫ (a : X), ∫ (a_1 : X), -(m * (Ro μ i h p ψ * Ro μ j h p ψ)) (update (update x i a) j a_1) ∂μ ∂μ
  refine this.trans_eq ?_; congr! 4 with s t
  --> s t : X
  --> ⊢ min ((B.c m (fun s => update (update x i s) j s) ⋯) s) ((B.c m (fun s => update (update x i s) j s) ⋯) t) * ((h * sl i (an μ j p ψ) x) s * (h * sl i (an μ j p ψ) x) t) = -(m * (Ro μ i h p ψ * Ro μ j h p ψ)) (update (update x i s) j t)
  simp [Ro, k, e.symm, hm i hi j hj e.symm x s t]; left; /-> ⊢ h s * (an μ j p ψ) (update x i s) * (h t * (an μ j p ψ) (update x i t)) = h s * (an μ j p ψ) (update x i t) * (h t * (an μ j p ψ) (update x i s)) -/ ring
lemma pauli1 (H : Anti ψ S) (p h) : IN μ ((∑ i ∈ S, Ro μ i h p ψ) * ∑ i ∈ S, Ro μ i h p ψ) ≤ I μ (h * h) * ∑ i ∈ S, gi μ ψ i p p := by
  simpa only [one_mul, Ro_diag, ← mul_sum] using pauli_core μ H 1 (by simp) (by simp) p h
lemma pauli2 (H : Anti ψ S) (H' : Anti ψ Sᶜ) (p h) : IN μ (Bo μ ψ h p * Bo μ ψ h p) ≤ 2 * (I μ (h * h) * ga μ ψ p p) := by
  rw [ga, ← sum_add_sum_compl S, mul_add, Bo, ← sum_add_sum_compl S]
  --> ⊢ (IN μ) ((∑ i ∈ S, Ro μ i h p ψ + ∑ i ∈ Sᶜ, Ro μ i h p ψ) * (∑ i ∈ S, Ro μ i h p ψ + ∑ i ∈ Sᶜ, Ro μ i h p ψ)) ≤ 2 * ((I μ) (h * h) * ∑ i ∈ S, gi μ ψ i p p + (I μ) (h * h) * ∑ i ∈ Sᶜ, gi μ ψ i p p)
  grw [← pauli1 μ H, ← pauli1 μ H']
  --> ⊢ … ≤ 2 * ((IN μ) ((∑ i ∈ S, Ro μ i h p ψ) * ∑ i ∈ S, Ro μ i h p ψ) + (IN μ) ((∑ i ∈ Sᶜ, Ro μ i h p ψ) * ∑ i ∈ Sᶜ, Ro μ i h p ψ))
  generalize ∑ i ∈ S, Ro μ i h p ψ = a, ∑ i ∈ Sᶜ, Ro μ i h p ψ = b
  --> a b : BN N X  ⊢ (IN μ) ((a + b) * (a + b)) ≤ 2 * ((IN μ) (a * a) + (IN μ) (b * b))
  rw [← map_add, ← smul_eq_mul (2 : ℝ), ← map_smul]
  --> ⊢ (IN μ) ((a + b) * (a + b)) ≤ (IN μ) (2 • (a * a + b * b))
  exact IN_mono μ fun x => by simp; /-> x : Fin N → X  ⊢ (a x + b x) * (a x + b x) ≤ 2 * (a x * a x) + 2 * (b x * b x) -/ nlinarith [sq_nonneg (a x - b x)]
lemma pauli3 (H : Anti ψ S) (H' : Anti ψ Sᶜ) (h1 : IN μ (ψ * ψ) = 1) (h) : ga μ ψ h h ≤ 2 * I μ (h * h) := by
  have e : IN μ (ψ * Bo μ ψ h h) = ga μ ψ h h := by simp [Bo, ga, gi, mul_sum]
  have : 0 ≤ IN μ _ := I_sq _ (Bo μ ψ h h - ga μ ψ h h • ψ)
  --> this : 0 ≤ (IN μ) ((Bo μ ψ h h - ga μ ψ h h • ψ) * (Bo μ ψ h h - ga μ ψ h h • ψ))
  simp [sub_mul, mul_sub, mul_comm _ ψ, e, h1] at this
  --> this : ga μ ψ h h * ga μ ψ h h ≤ (IN μ) (Bo μ ψ h h * Bo μ ψ h h)
  have := this.trans (pauli2 μ H H' h h); have := I_sq μ h
  --> this✝ : ga μ ψ h h * ga μ ψ h h ≤ 2 * ((I μ) (h * h) * ga μ ψ h h);  this : 0 ≤ (I μ) (h * h)
  by_contra!; /-> this : 2 * (I μ) (h * h) < ga μ ψ h h  ⊢ False -/ nlinarith

lemma max_lemma (H : Anti ψ S) (hS : S.Nonempty) (φ : B X) (G : X → (Fin N → X) → ℝ)
    (hm : ∀ i, Measurable fun x => G (x i) x) {c : ℝ} (hc : 0 < c) (h0 : ∀ t x, c ≤ G t x)
    (hu : ∀ i ∈ S, ∀ t x s, G t (update x i s) = G t x) (hI : ∀ x, ∫ t, φ t ^ 2 / G t x ∂μ ≤ 1)
    (U : BN N X) (hU : ∀ i ∈ S, ∀ x, G (x i) x ≤ U x) : ∑ i ∈ S, gi μ ψ i φ φ ≤ IN μ (U * (ψ * ψ)) := by
  have hp (t x) := hc.trans_le (h0 t x)
  --> hp : ∀ (t : X) (x : Fin N → X), 0 < G t x
  obtain ⟨m, h1, h2⟩ : ∃ m : BN N X, (∀ x, ∀ i ∈ S, m x ≤ (G (x i) x)⁻¹) ∧ ∀ x, ∃ i ∈ S, m x = (G (x i) x)⁻¹ := by
    have (x : Fin N → X) := exists_mem_eq_inf' hS fun i => (G (x i) x)⁻¹
    --> this : ∀ (x : Fin N → X), ∃ i ∈ S, (S.inf' hS fun i => (G (x i) x)⁻¹) = (G (x i) x)⁻¹
    refine ⟨⟨fun x => S.inf' hS fun i => (G (x i) x)⁻¹, ?_, c⁻¹, fun x => ?_⟩, fun x i hi => inf'_le _ hi, this⟩
    --> ⊢ Measurable fun x => S.inf' hS fun i => (G (x i) x)⁻¹
    · convert inf'_induction hS (fun i x => (G (x i) x)⁻¹) (p := Measurable) (fun _ a _ b => a.inf b) fun i _ => (hm i).inv
      --> x✝ : Fin N → X  ⊢ (S.inf' hS fun i => (G (x✝ i) x✝)⁻¹) = S.inf' hS (fun i x => (G (x i) x)⁻¹) x✝
      simp
    --> x : Fin N → X  ⊢ |S.inf' hS fun i => (G (x i) x)⁻¹| ≤ c⁻¹
    · obtain ⟨i, -, e⟩ := this x
      --> i : Fin N;  e : (S.inf' hS fun i => (G (x i) x)⁻¹) = (G (x i) x)⁻¹
      rw [e, abs_inv, abs_of_pos (hp ..)]; gcongr; /-> ⊢ c ≤ G (x i) x -/ apply h0
  have k1 := pauli_core μ H m (fun x => by obtain ⟨i, -, e⟩ := h2 x; simp [e, (hp ..).le]) (fun i hi j hj e x s t => by
    --> i : Fin N;  hi : i ∈ S;  j : Fin N;  hj : j ∈ S;  e : i ≠ j;  x : Fin N → X;  s t : X
    --> ⊢ m (update (update x i s) j t) = min (m (update (update x i s) j s)) (m (update (update x i t) j t))
    have k (c x) : c ≤ m x ↔ ∀ i ∈ S, c ≤ (G (x i) x)⁻¹ := ⟨fun h i hi => h.trans (h1 x i hi), fun h => by
      --> hc : 0 < c✝;  h0 : ∀ (t : X) (x : Fin N → X), c✝ ≤ G t x;  h : ∀ i ∈ S, c ≤ (G (x i) x)⁻¹  ⊢ c ≤ m x
      obtain ⟨i, hi, e⟩ := h2 x; /-> hi✝ : i✝ ∈ S;  e✝ : i✝ ≠ j;  e : m x = (G (x i) x)⁻¹ -/ exact e ▸ h i hi⟩
    refine eq_of_forall_le_iff fun c => ?_
    --> hc : 0 < c✝;  h0 : ∀ (t : X) (x : Fin N → X), c✝ ≤ G t x
    --> ⊢ c ≤ m (update (update x i s) j t) ↔ c ≤ min (m (update (update x i s) j s)) (m (update (update x i t) j t))
    simp only [le_min_iff, k, hu i hi, hu j hj, update_apply]
    --> ⊢ (∀ i_1 ∈ S, c ≤ (G (if i_1 = j then t else if i_1 = i then s else x i_1) x)⁻¹) ↔ (∀ i_1 ∈ S, c ≤ (G (if i_1 = j then s else if i_1 = i then s else x i_1) x)⁻¹) ∧ ∀ i_1 ∈ S, c ≤ (G (if i_1 = j then t else if i_1 = i then t else x i_1) x)⁻¹
    clear * - hi hj e
    exact ⟨fun h => by have := h i hi; have := h j hj; grind, by grind⟩) φ φ
  --> k1 : (IN μ) (m * ((∑ i ∈ S, Ro μ i φ φ ψ) * ∑ i ∈ S, Ro μ i φ φ ψ)) ≤ ∑ i ∈ S, (IN μ) (m * (Ro μ i φ φ ψ * Ro μ i φ φ ψ))
  have k2 : ∑ i ∈ S, IN μ (m * (Ro μ i φ φ ψ * Ro μ i φ φ ψ)) ≤ ∑ i ∈ S, gi μ ψ i φ φ := sum_le_sum fun i hi => by
    --> i : Fin N;  hi : i ∈ S  ⊢ (IN μ) (m * (Ro μ i φ φ ψ * Ro μ i φ φ ψ)) ≤ gi μ ψ i φ φ
    rw [gi, Ro_eq, le_inv_mul_iff₀ (vol_pos μ), ← IN_fub μ i _ (an μ i (φ * φ) m * (an μ i φ ψ * an μ i φ ψ))]
    --> ⊢ (IN μ) (an μ i (φ * φ) m * (an μ i φ ψ * an μ i φ ψ)) ≤ (IN μ) (an μ i φ ψ * an μ i φ ψ)
    · refine IN_mono μ fun x => mul_le_of_le_one_left (mul_self_nonneg _) (le_trans ?_ (hI x))
      --> x : Fin N → X  ⊢ (an μ i (φ * φ) m) x ≤ ∫ (t : X), φ t ^ 2 / G t x ∂μ
      refine integral_mono (B.int μ (φ * φ * sl i m x)) ?_ fun t => ?_
      --> ⊢ Integrable (fun t => φ t ^ 2 / G t x) μ
      · simp only [sq]
        --> ⊢ Integrable (fun t => φ t * φ t / G t x) μ
        refine Integrable.mul_bdd (c := c⁻¹) (B.int μ (φ * φ)) (Measurable.aestronglyMeasurable (.inv ?_)) (.of_forall fun t => ?_)
        --> ⊢ Measurable fun t => G t x
        · simpa [comp_def, hu i hi] using (hm i).comp (measurable_update x (a := i))
        --> t : X  ⊢ ‖(G t x)⁻¹‖ ≤ c⁻¹
        · rw [norm_inv, norm_of_nonneg (hp ..).le]; gcongr; /-> ⊢ c ≤ G t x -/ apply h0
      --> t : X  ⊢ ((φ * φ).c Prod.snd ⋯ * B.c m (fun p => update p.1 i p.2) ⋯) (x, t) ≤ φ t ^ 2 / G t x
      · have := h1 (update x i t) i hi
        --> this : m (update x i t) ≤ (G (update x i t i) (update x i t))⁻¹
        simp only [hu i hi, update_self, sq] at this ⊢
        --> this : m (update x i t) ≤ (G t x)⁻¹
        --> ⊢ ((φ * φ).c Prod.snd ⋯ * B.c m (fun p => update p.1 i p.2) ⋯) (x, t) ≤ φ t * φ t / G t x
        exact mul_le_mul_of_nonneg_left this (mul_self_nonneg _)
    --> ⊢ ∀ (x : Fin N → X), ∫ (t : X), (m * (Ro μ i φ φ ψ * Ro μ i φ φ ψ)) (update x i t) ∂μ = (an μ i (φ * φ) m * (an μ i φ ψ * an μ i φ ψ)) x
    · intro x; rw [mul_ap, an_ap', ← integral_mul_const]; congr; ext; simp [Ro]; /-> x : Fin N → X;  x✝ : X  ⊢ m (update x i x✝) * (φ x✝ * (an μ i φ ψ) x * (φ x✝ * (an μ i φ ψ) x)) = φ x✝ * φ x✝ * m (update x i x✝) * ((an μ i φ ψ) x * (an μ i φ ψ) x) -/ ring
  have e : IN μ (ψ * ∑ i ∈ S, Ro μ i φ φ ψ) = ∑ i ∈ S, gi μ ψ i φ φ := by simp [gi, mul_sum]
  generalize ∑ i ∈ S, Ro μ i φ φ ψ = χ at *
  --> χ : BN N X;  k1 : (IN μ) (m * (χ * χ)) ≤ ∑ i ∈ S, (IN μ) (m * (Ro μ i φ φ ψ * Ro μ i φ φ ψ))
  --> e : (IN μ) (ψ * χ) = ∑ i ∈ S, gi μ ψ i φ φ
  have := IN_mono μ (f := ψ * χ + ψ * χ) (g := U * (ψ * ψ) + m * (χ * χ)) fun x => by
    --> x : Fin N → X  ⊢ (ψ * χ + ψ * χ) x ≤ (U * (ψ * ψ) + m * (χ * χ)) x
    obtain ⟨i, hi, e⟩ := h2 x
    --> i : Fin N;  hi : i ∈ S;  e : m x = (G (x i) x)⁻¹
    have := hp (x i) x
    --> this : 0 < G (x i) x
    simp only [add_ap, mul_ap, e]; simp only [← sq]
    --> ⊢ ψ x * χ x + ψ x * χ x ≤ U x * ψ x ^ 2 + (G (x i) x)⁻¹ * χ x ^ 2
    grw [← hU i hi x]; field_simp; /-> ⊢ ψ x * χ x * (1 + 1) * G (x i) x ≤ ψ x ^ 2 * G (x i) x ^ 2 + χ x ^ 2 -/ nlinarith [sq_nonneg (G (x i) x * ψ x - χ x)]
  --> this : (IN μ) (ψ * χ + ψ * χ) ≤ (IN μ) (U * (ψ * ψ) + m * (χ * χ))
  simp only [map_add] at this; /-> this : (IN μ) (ψ * χ) + (IN μ) (ψ * χ) ≤ (IN μ) (U * (ψ * ψ)) + (IN μ) (m * (χ * χ)) -/ linarith

lemma pair_lemma (H : Anti ψ S) (H' : Anti ψ Sᶜ) (hS : S.Nonempty) (hS' : Sᶜ.Nonempty) (h1 : IN μ (ψ * ψ) = 1)
    (φ t : B X) (u : B (X × X)) (hu : ∀ x y, 0 ≤ u (x, y)) {c C : ℝ} (hc : 0 < c) (h0 : ∀ x y, c ≤ C + t x - t y)
    (hI : ∀ y, ∫ x, φ x ^ 2 / (u (x, y) + (C + t x - t y)) ∂μ ≤ 1) (U : BN N X)
    (hU : ∀ x, ∑ i, ∑ j ∈ {i}ᶜ, u (x i, x j) ≤ U x) : ga μ ψ φ φ - 2 * C ≤ IN μ (U * (ψ * ψ)) := by
  have k (S : Finset (Fin N)) (hS : S.Nonempty) : ∃ T : BN N X, (∀ x, ∀ i ∈ S, t (x i) ≤ T x) ∧ ∀ x, ∃ i ∈ S, T x = t (x i) := by
    have (x : Fin N → X) := exists_mem_eq_sup' hS fun i => t (x i)
    --> this : ∀ (x : Fin N → X), ∃ i ∈ S, (S.sup' hS fun i => t (x i)) = t (x i)
    refine ⟨⟨fun x => S.sup' hS fun i => t (x i), ?_, t.b.imp fun _ h x => ?_⟩, fun x i hi => le_sup' (fun i => t (x i)) hi, this⟩
    --> ⊢ Measurable fun x => S.sup' hS fun i => t (x i)
    · convert Finset.measurable_sup' hS fun i _ => (co i t).m
      --> x✝ : Fin N → X  ⊢ (S.sup' hS fun i => t (x✝ i)) = S.sup' hS (fun i => ⇑(co i t)) x✝
      simp
    --> h : ∀ (x : X), |t x| ≤ x✝;  x : Fin N → X  ⊢ |S.sup' hS fun i => t (x i)| ≤ x✝
    · obtain ⟨i, -, e⟩ := this x; rw [e]; /-> i : Fin N;  e : (S.sup' hS fun i => t (x i)) = t (x i)  ⊢ |t (x i)| ≤ x✝ -/ apply h
  let W (S : Finset (Fin N)) : BN N X := ∑ i ∈ S, ∑ j ∈ {i}ᶜ, u.c fun x => (x i, x j)
  have l {S : Finset (Fin N)} (H : Anti ψ S) (hS : S.Nonempty) (T T' : BN N X) (a : ∀ x, ∀ i ∈ S, t (x i) ≤ T x)
      (a' : ∀ x, ∀ i ∈ Sᶜ, t (x i) ≤ T' x) (b : ∀ x, ∃ i ∈ Sᶜ, T' x = t (x i)) : ∑ i ∈ S, gi μ ψ i φ φ ≤ IN μ ((W S + (C • 1 + T - T')) * (ψ * ψ)) := by
    have p (s x) : c ≤ ∑ j ∈ Sᶜ, u (s, x j) + (C + t s - T' x) := by
      obtain ⟨j, -, e⟩ := b x
      --> j : Fin N;  e : T' x = t (x j)
      rw [e]; /-> ⊢ c ≤ ∑ j ∈ Sᶜ, u (s, x j) + (C + t s - t (x j)) -/ exact le_add_of_nonneg_of_le (sum_nonneg fun _ _ => hu ..) (h0 ..)
    refine max_lemma μ H hS φ _ (by fun_prop) hc p (fun i hi s x r => ?_) (fun x => ?_) _ fun i hi x => ?_
    --> i : Fin N;  hi : i ∈ S;  s : X;  x : Fin N → X;  r : X
    --> ⊢ ∑ j ∈ Sᶜ, u (s, update x i r j) + (C + t s - T' (update x i r)) = ∑ j ∈ Sᶜ, u (s, x j) + (C + t s - T' x)
    · have e : ∀ j ∈ Sᶜ, update x i r j = x j := fun j hj => update_of_ne (by rintro rfl; simp [hi] at hj) ..
      congr 1
      --> ⊢ ∑ j ∈ Sᶜ, u (s, update x i r j) = ∑ j ∈ Sᶜ, u (s, x j)
      · exact sum_congr rfl fun j hj => by rw [e j hj]
      --> ⊢ C + t s - T' (update x i r) = C + t s - T' x
      obtain ⟨j, hj, e1⟩ := b x; obtain ⟨k, hk, e2⟩ := b (update x i r)
      --> j : Fin N;  hj : j ∈ Sᶜ;  e1 : T' x = t (x j);  k : Fin N;  hk : k ∈ Sᶜ
      --> e2 : T' (update x i r) = t (update x i r k)
      have := a' (update x i r) j hj
      --> this : t (update x i r j) ≤ T' (update x i r)
      rw [e _ hj] at this; rw [e _ hk] at e2; /-> e2 : T' (update x i r) = t (x k);  this : t (x j) ≤ T' (update x i r) -/ linarith [a' x k hk]
    --> x : Fin N → X  ⊢ ∫ (t_1 : X), φ t_1 ^ 2 / (∑ j ∈ Sᶜ, u (t_1, x j) + (C + t t_1 - T' x)) ∂μ ≤ 1
    · obtain ⟨j, hj, e⟩ := b x
      --> j : Fin N;  hj : j ∈ Sᶜ;  e : T' x = t (x j)
      have q (s) := le_add_of_nonneg_of_le (hu s (x j)) (h0 s (x j))
      --> q : ∀ (s : X), c ≤ u (s, x j) + (C + t s - t (x j))
      refine (integral_mono_of_nonneg (.of_forall fun s => div_nonneg (sq_nonneg _) (hc.le.trans (p ..))) ?_ (.of_forall fun s => ?_)).trans (hI (x j))
      --> ⊢ Integrable (fun a => φ a ^ 2 / (u (a, x j) + (C + t a - t (x j)))) μ
      · simp only [sq]
        --> ⊢ Integrable (fun a => φ a * φ a / (u (a, x j) + (C + t a - t (x j)))) μ
        refine Integrable.mul_bdd (c := c⁻¹) (B.int μ (φ * φ)) (Measurable.aestronglyMeasurable (by fun_prop)) (.of_forall fun t => ?_)
        --> h0 : ∀ (x y : X), c ≤ C + t✝ x - t✝ y
        --> hI : ∀ (y : X), ∫ (x : X), φ x ^ 2 / (u (x, y) + (C + t✝ x - t✝ y)) ∂μ ≤ 1
        --> k : ∀ (S : Finset (Fin N)), S.Nonempty → ∃ T, (∀ (x : Fin N → X), ∀ i ∈ S, t✝ (x i) ≤ T x) ∧ ∀ (x : Fin N → X), ∃ i ∈ S, T x = t✝ (x i)
        --> a : ∀ (x : Fin N → X), ∀ i ∈ S, t✝ (x i) ≤ T x;  a' : ∀ (x : Fin N → X), ∀ i ∈ Sᶜ, t✝ (x i) ≤ T' x
        --> b : ∀ (x : Fin N → X), ∃ i ∈ Sᶜ, T' x = t✝ (x i)
        --> p : ∀ (s : X) (x : Fin N → X), c ≤ ∑ j ∈ Sᶜ, u (s, x j) + (C + t✝ s - T' x);  e : T' x = t✝ (x j)
        --> q : ∀ (s : X), c ≤ u (s, x j) + (C + t✝ s - t✝ (x j));  t : X
        --> ⊢ ‖(u (t, x j) + (C + t✝ t - t✝ (x j)))⁻¹‖ ≤ c⁻¹
        rw [norm_inv, norm_of_nonneg (hc.le.trans (q _))]; gcongr; /-> ⊢ c ≤ u (t, x j) + (C + t✝ t - t✝ (x j)) -/ apply q
      --> s : X
      --> ⊢ (fun s => φ s ^ 2 / (∑ j ∈ Sᶜ, u (s, x j) + (C + t s - T' x))) s ≤ φ s ^ 2 / (u (s, x j) + (C + t s - t (x j)))
      · refine div_le_div_of_nonneg_left (sq_nonneg _) (hc.trans_le (q _)) ?_
        --> ⊢ u (s, x j) + (C + t s - t (x j)) ≤ ∑ j ∈ Sᶜ, u (s, x j) + (C + t s - T' x)
        rw [e]; gcongr; /-> ⊢ u (s, x j) ≤ ∑ j ∈ Sᶜ, u (s, x j) -/ exact single_le_sum (fun j _ => hu s (x j)) hj
    --> i : Fin N;  hi : i ∈ S;  x : Fin N → X
    --> ⊢ ∑ j ∈ Sᶜ, u (x i, x j) + (C + t (x i) - T' x) ≤ (W S + (C • 1 + T - T')) x
    · simp only [W, add_ap, sub_ap, smul_ap, one_ap, mul_one, sum_ap, c_ap]
      --> ⊢ ∑ j ∈ Sᶜ, u (x i, x j) + (C + t (x i) - T' x) ≤ ∑ i ∈ S, ∑ i_1 ∈ {i}ᶜ, u (x i, x i_1) + (C + T x - T' x)
      grw [a x i hi, ← single_le_sum (fun i _ => sum_nonneg fun j (_ : j ∈ ({i}ᶜ : Finset _)) => hu (x i) (x j)) hi]
      --> ⊢ ∑ j ∈ Sᶜ, u (x i, x j) + (C + T x - T' x) ≤ ∑ i_1 ∈ {i}ᶜ, u (x i, x i_1) + (C + T x - T' x)
      gcongr
      --> ⊢ ∀ i_1 ∈ {i}ᶜ, i_1 ∉ Sᶜ → 0 ≤ u (x i, x i_1)
      · exact fun _ _ _ => hu ..
      --> ⊢ {i} ⊆ S
      · simpa
  obtain ⟨T, a, b⟩ := k S hS; obtain ⟨T', a', b'⟩ := k _ hS'
  --> T : BN N X;  a : ∀ (x : Fin N → X), ∀ i ∈ S, t (x i) ≤ T x
  --> b : ∀ (x : Fin N → X), ∃ i ∈ S, T x = t (x i);  T' : BN N X
  --> a' : ∀ (x : Fin N → X), ∀ i ∈ Sᶜ, t (x i) ≤ T' x;  b' : ∀ (x : Fin N → X), ∃ i ∈ Sᶜ, T' x = t (x i)
  have l1 := l H hS T T' a a' b'
  --> l1 : ∑ i ∈ S, gi μ ψ i φ φ ≤ (IN μ) ((W S + (C • 1 + T - T')) * (ψ * ψ))
  have l2 := l H' hS' T' T a' (by simpa using a) (by simpa using b)
  --> l2 : ∑ i ∈ Sᶜ, gi μ ψ i φ φ ≤ (IN μ) ((W Sᶜ + (C • 1 + T' - T)) * (ψ * ψ))
  have := IN_mono μ (f := (W S + W Sᶜ) * (ψ * ψ)) (g := U * (ψ * ψ)) fun x =>
    mul_le_mul_of_nonneg_right (by simpa [W, sum_add_sum_compl] using hU x) (mul_self_nonneg _)
  --> this : (IN μ) ((W S + W Sᶜ) * (ψ * ψ)) ≤ (IN μ) (U * (ψ * ψ))
  rw [ga, ← sum_add_sum_compl S]
  --> ⊢ ∑ i ∈ S, gi μ ψ i φ φ + ∑ i ∈ Sᶜ, gi μ ψ i φ φ - 2 * C ≤ (IN μ) (U * (ψ * ψ))
  simp only [add_mul, sub_mul, map_add, map_sub, smul_one_mul, map_smul, h1, smul_eq_mul] at l1 l2 this; /-> l1 : ∑ i ∈ S, gi μ ψ i φ φ ≤ (IN μ) (W S * (ψ * ψ)) + (C * 1 + (IN μ) (T * (ψ * ψ)) - (IN μ) (T' * (ψ * ψ)));  l2 : ∑ i ∈ Sᶜ, gi μ ψ i φ φ ≤ (IN μ) (W Sᶜ * (ψ * ψ)) + (C * 1 + (IN μ) (T' * (ψ * ψ)) - (IN μ) (T * (ψ * ψ)));  this : (IN μ) (W S * (ψ * ψ)) + (IN μ) (W Sᶜ * (ψ * ψ)) ≤ (IN μ) (U * (ψ * ψ)) -/ linarith

lemma K_lemma (H : Anti ψ S) (H' : Anti ψ Sᶜ) (h1 : IN μ (ψ * ψ) = 1) (M : Finset ι) (f p h : ι → B X) (c β : ι → ℝ)
    (K : ι → ι → ℝ) (D : BN N X)
    (hD : ∀ x (y : ℝ) (s t : ι → ℝ), ∑ m ∈ M, (∑ i, f m (x i) + c m) * y * (s m - t m) -
      1 / 2 * ∑ m ∈ M, ∑ n ∈ M, K m n * (s m * s n - t m * t n) - 2 * ∑ m ∈ M, t m * t m ≤ D x * (y * y)) :
    ∑ m ∈ M, (ga μ ψ (f m * p m) (h m) - ga μ ψ (f m * h m) (p m)) -
      1 / 2 * ∑ m ∈ M, ∑ n ∈ M, K m n * (I μ (p m * p n) * ga μ ψ (h m) (h n) - I μ (h m * h n) * ga μ ψ (p m) (p n)) -
      2 * ∑ m ∈ M, (2 * (I μ (h m * h m) * ga μ ψ (p m) (p m)) - 2 * β m * ga μ ψ (h m) (p m) + β m ^ 2) ≤ IN μ (D * (ψ * ψ)) := by
  let s m := Bo μ ψ (p m) (h m) - β m • ψ
  let t m := Bo μ ψ (h m) (p m) - β m • ψ
  have e (p h) : IN μ (ψ * Bo μ ψ p h) = ga μ ψ p h := by simp [Bo, ga, gi, mul_sum]
  have e' (p h) : IN μ (Bo μ ψ p h * ψ) = ga μ ψ p h := by rw [mul_comm, e]
  have e2 (m) : ga μ ψ (p m) (h m) = ga μ ψ (h m) (p m) := sum_congr rfl fun _ _ => gi_comm ..
  refine le_trans ?_ (IN_mono μ (f := ∑ m ∈ M, (∑ i, co i (f m) * ψ + c m • ψ) * (s m - t m) -
      (1 / 2 : ℝ) • ∑ m ∈ M, ∑ n ∈ M, K m n • (s m * s n - t m * t n) - (2 : ℝ) • ∑ m ∈ M, t m * t m) fun x => by
    --> x : Fin N → X
    --> ⊢ (∑ m ∈ M, (∑ i, co i (f m) * ψ + c m • ψ) * (s m - t m) - (1 / 2) • ∑ m ∈ M, ∑ n ∈ M, K m n • (s m * s n - t m * t n) - 2 • ∑ m ∈ M, t m * t m) x ≤ (D * (ψ * ψ)) x
    simpa [add_mul, sum_mul, mul_assoc] using hD x (ψ x) (s · x) (t · x))
  --> ⊢ … ≤ (IN μ) (∑ m ∈ M, (∑ i, co i (f m) * ψ + c m • ψ) * (s m - t m) - (1 / 2) • ∑ m ∈ M, ∑ n ∈ M, K m n • (s m * s n - t m * t n) - 2 • ∑ m ∈ M, t m * t m)
  rw [map_sub, map_sub]; simp only [map_sum, map_smul, smul_eq_mul]
  --> ⊢ … ≤ ∑ x ∈ M, (IN μ) ((∑ i, co i (f x) * ψ + c x • ψ) * (s x - t x)) - 1 / 2 * ∑ x ∈ M, ∑ x_1 ∈ M, K x x_1 * (IN μ) (s x * s x_1 - t x * t x_1) - 2 * ∑ x ∈ M, (IN μ) (t x * t x)
  refine sub_le_sub (le_of_eq ?_) ?_
  --> ⊢ ∑ m ∈ M, (ga μ ψ (f m * p m) (h m) - ga μ ψ (f m * h m) (p m)) - 1 / 2 * ∑ m ∈ M, ∑ n ∈ M, K m n * ((I μ) (p m * p n) * ga μ ψ (h m) (h n) - (I μ) (h m * h n) * ga μ ψ (p m) (p n)) = ∑ x ∈ M, (IN μ) ((∑ i, co i (f x) * ψ + c x • ψ) * (s x - t x)) - 1 / 2 * ∑ x ∈ M, ∑ x_1 ∈ M, K x x_1 * (IN μ) (s x * s x_1 - t x * t x_1)
  · congr! 2 with m
    --> m : ι;  a✝ : m ∈ M
    --> ⊢ ga μ ψ (f m * p m) (h m) - ga μ ψ (f m * h m) (p m) = (IN μ) ((∑ i, co i (f m) * ψ + c m • ψ) * (s m - t m))
    · rw [← A_comm]; /-> ⊢ (IN μ) ((∑ j, co j (f m) * ψ) * Bo μ ψ (p m) (h m)) - (IN μ) ((∑ j, co j (f m) * ψ) * Bo μ ψ (h m) (p m)) = … -/ simp [s, t, add_mul, mul_sub, e, e2]
    --> ⊢ ∑ m ∈ M, ∑ n ∈ M, K m n * ((I μ) (p m * p n) * ga μ ψ (h m) (h n) - (I μ) (h m * h n) * ga μ ψ (p m) (p n)) = ∑ x ∈ M, ∑ x_1 ∈ M, K x x_1 * (IN μ) (s x * s x_1 - t x * t x_1)
    congr! 3 with m _ n
    --> m : ι;  a✝¹ : m ∈ M;  n : ι;  a✝ : n ∈ M  ⊢ … - … = (IN μ) (s m * s n - t m * t n)
    rw [← Bo_comm]; /-> ⊢ (IN μ) (Bo μ ψ (p m) (h m) * Bo μ ψ (p n) (h n)) - (IN μ) (Bo μ ψ (h m) (p m) * Bo μ ψ (h n) (p n)) = (IN μ) (s m * s n - t m * t n) -/ simp [s, t, sub_mul, mul_sub, e, e', e2]
  --> ⊢ 2 * ∑ x ∈ M, (IN μ) (t x * t x) ≤ …
  gcongr with m
  --> m : ι;  a✝ : m ∈ M
  --> ⊢ (IN μ) (t m * t m) ≤ 2 * ((I μ) (h m * h m) * ga μ ψ (p m) (p m)) - 2 * β m * ga μ ψ (h m) (p m) + β m ^ 2
  grw [← pauli2 μ H H']; simp [t, sub_mul, mul_sub, e, e', h1]; /-> ⊢ (IN μ) (Bo μ ψ (h m) (p m) * Bo μ ψ (h m) (p m)) ≤ (IN μ) (Bo μ ψ (h m) (p m) * Bo μ ψ (h m) (p m)) - 2 * β m * ga μ ψ (h m) (p m) + β m ^ 2 + (β m * ga μ ψ (h m) (p m) - β m * β m) + β m * ga μ ψ (h m) (p m) -/ linarith
end A
end
noncomputable section
open MeasureTheory Finset Real Filter Topology Function
open scoped BigOperators
namespace A
/-! # Coulomb kernels as integrals of Gaussians, and their Fourier transforms -/
variable {ι κ : Type}
def Wk (a b y : ℝ) : ℝ := 2 / √π * ∫ s in a..b, exp (-s ^ 2 * y)
@[fun_prop] lemma Wk_c (a b) : Continuous (Wk a b) := by unfold Wk; fun_prop
lemma Wk_add (a b c y) : Wk a b y + Wk b c y = Wk a c y := by
  unfold Wk; rw [← mul_add, intervalIntegral.integral_add_adjacent_intervals] <;> exact Continuous.intervalIntegrable (by fun_prop) ..
lemma Wk_nn {a b} (h : a ≤ b) (y) : 0 ≤ Wk a b y :=
  mul_nonneg (by positivity) (intervalIntegral.integral_nonneg h fun _ _ => by positivity)
lemma imono {a b : ℝ} (h : a ≤ b) {f g : ℝ → ℝ} (k : ∀ x, a ≤ x → x ≤ b → f x ≤ g x)
    (hf : Continuous f := by fun_prop) (hg : Continuous g := by fun_prop) : ∫ x in a..b, f x ≤ ∫ x in a..b, g x :=
  intervalIntegral.integral_mono_on h (hf.intervalIntegrable ..) (hg.intervalIntegrable ..) fun x h => k x h.1 h.2
lemma Wk_anti {a b y z} (h : a ≤ b) (k : y ≤ z) : Wk a b z ≤ Wk a b y :=
  mul_le_mul_of_nonneg_left (imono h fun s _ _ => exp_le_exp.2 (by nlinarith [sq_nonneg s])) (by positivity)
lemma Wk_zero (a b) : Wk a b 0 = 2 / √π * (b - a) := by simp [Wk]
lemma Wk_lim {y} (h : 0 < y) : Tendsto (Wk 0 · y) atTop (𝓝 (1 / √y)) := by
  have := (intervalIntegral_tendsto_integral_Ioi 0 (integrable_exp_neg_mul_sq h).integrableOn tendsto_id).const_mul (2 / √π)
  rw [integral_gaussian_Ioi, sqrt_div pi_pos.le] at this
  convert this using 2
  · simp [Wk, mul_comm y]
  · field_simp
lemma Wk_le {y} (h : 0 < y) (b) : Wk 0 b y ≤ 1 / √y :=
  Monotone.ge_of_tendsto (fun a b k => by linarith [Wk_add 0 a b y, Wk_nn k y]) (Wk_lim h) b
lemma Wk_tail {a b y} (ha : 0 ≤ a) (k : a ≤ b) (h : 0 < y) : Wk a b y ≤ exp (-a ^ 2 * y) * (1 / √y) := by
  grw [← Wk_le h (b - a)]
  --> ⊢ Wk a b y ≤ rexp (-a ^ 2 * y) * Wk 0 (b - a) y
  unfold Wk; rw [mul_left_comm, ← sub_self a, ← intervalIntegral.integral_comp_sub_right, ← intervalIntegral.integral_const_mul (exp _)]
  --> ⊢ 2 / √π * ∫ (s : ℝ) in a..b, rexp (-s ^ 2 * y) ≤ 2 / √π * ∫ (x : ℝ) in a..b, rexp (-a ^ 2 * y) * rexp (-(x - a) ^ 2 * y)
  refine mul_le_mul_of_nonneg_left (imono k fun s k _ => ?_) (by positivity)
  --> s : ℝ;  k : a ≤ s;  x✝ : s ≤ b  ⊢ rexp (-s ^ 2 * y) ≤ rexp (-a ^ 2 * y) * rexp (-(s - a) ^ 2 * y)
  rw [← exp_add, exp_le_exp]; /-> ⊢ -s ^ 2 * y ≤ -a ^ 2 * y + -(s - a) ^ 2 * y -/ nlinarith [mul_nonneg (mul_nonneg ha h.le) (sub_nonneg.2 k)]
lemma Wk_ge {a b y} (ha : 0 ≤ a) (k : a ≤ b) (h : 0 ≤ y) : 2 / √π * ((b - a) * exp (-b ^ 2 * y)) ≤ Wk a b y := by
  refine mul_le_mul_of_nonneg_left (le_trans (by simp) (imono k (f := fun _ => exp (-b ^ 2 * y)) fun s k _ => ?_)) (by positivity)
  --> s : ℝ;  k : a ≤ s;  x✝ : s ≤ b  ⊢ rexp (-b ^ 2 * y) ≤ rexp (-s ^ 2 * y)
  gcongr; /-> ⊢ 0 ≤ s -/ linarith
lemma Wk_jensen {a} (ha : 0 ≤ a) (y) : 2 / √π * (a * exp (-(a ^ 2 / 3) * y)) ≤ Wk 0 a y := by
  refine mul_le_mul_of_nonneg_left (le_trans (le_of_eq ?_) (imono ha (f := fun s => (a ^ 2 / 3 * y + 1 - s ^ 2 * y) * exp (-(a ^ 2 / 3) * y)) fun s k _ => ?_)) (by positivity)
  --> ⊢ a * rexp (-(a ^ 2 / 3) * y) = ∫ (x : ℝ) in 0..a, (a ^ 2 / 3 * y + 1 - x ^ 2 * y) * rexp (-(a ^ 2 / 3) * y)
  · rw [intervalIntegral.integral_mul_const, intervalIntegral.integral_sub (by simp) (Continuous.intervalIntegrable (by fun_prop) ..)]
    --> ⊢ a * rexp (-(a ^ 2 / 3) * y) = ((∫ (x : ℝ) in 0..a, a ^ 2 / 3 * y + 1) - ∫ (x : ℝ) in 0..a, x ^ 2 * y) * rexp (-(a ^ 2 / 3) * y)
    congr 1; simp; /-> ⊢ a = a ^ 2 / 3 * (a * y) + a - a ^ 3 / (2 + 1) * y -/ ring
  --> s : ℝ;  k : 0 ≤ s;  x✝ : s ≤ a
  --> ⊢ (a ^ 2 / 3 * y + 1 - s ^ 2 * y) * rexp (-(a ^ 2 / 3) * y) ≤ rexp (-s ^ 2 * y)
  · rw [add_sub_right_comm]; grw [add_one_le_exp]; rw [← exp_add, exp_le_exp]; /-> ⊢ a ^ 2 / 3 * y - s ^ 2 * y + -(a ^ 2 / 3) * y ≤ -s ^ 2 * y -/ linarith
lemma Wk_boys (a y) : Wk 0 a y = 2 / √π * (a * ∫ t in (0 : ℝ)..1, t ^ (2 * 0) * exp (-(a ^ 2 * y) * t ^ 2)) := by
  have := intervalIntegral.smul_integral_comp_mul_left (a := 0) (b := 1) (fun s => exp (-s ^ 2 * y)) a
  --> this : a • ∫ (x : ℝ) in 0..1, rexp (-(a * x) ^ 2 * y) = ∫ (x : ℝ) in a * 0..a * 1, rexp (-x ^ 2 * y)
  rw [mul_zero, mul_one] at this; rw [Wk, ← this, smul_eq_mul]; congr! 4; /-> this : a • ∫ (x : ℝ) in 0..1, rexp (-(a * x) ^ 2 * y) = ∫ (x : ℝ) in 0..a, rexp (-x ^ 2 * y)  ⊢ rexp (-(a * x✝) ^ 2 * y) = x✝ ^ (2 * 0) * rexp (-(a ^ 2 * y) * x✝ ^ 2) -/ ring_nf
def WB (a b : ℝ) : B P := ⟨fun x => Wk a b (nsq x), by fun_prop, |2 / √π| * (1 * |b - a|), fun x => by
  --> ⊢ |Wk a b (nsq x)| ≤ |2 / √π| * (1 * |b - a|)
  rw [Wk, abs_mul]; gcongr
  --> ⊢ |∫ (s : ℝ) in a..b, rexp (-s ^ 2 * nsq x)| ≤ 1 * |b - a|
  refine intervalIntegral.norm_integral_le_of_norm_le_const (E := ℝ) fun s _ => ?_
  --> s : ℝ;  x✝ : s ∈ Set.uIoc a b  ⊢ ‖rexp (-s ^ 2 * nsq x)‖ ≤ 1
  rw [norm_of_nonneg (exp_pos _).le]; /-> ⊢ rexp (-s ^ 2 * nsq x) ≤ 1 -/ exact gs_le (sq_nonneg s) x⟩
@[simp] lemma WB_ap (a b x) : WB a b x = Wk a b (nsq x) := rfl

def ee (t : ℝ) : ℂ := Complex.exp (t * Complex.I)
@[fun_prop] lemma ee_c : Continuous ee := by unfold ee; fun_prop
@[simp] lemma ee_norm (t) : ‖ee t‖ = 1 := by simp [ee]
@[simp] lemma ee_zero : ee 0 = 1 := by simp [ee]
@[simp] lemma ee_re (t) : (ee t).re = cos t := by simp [ee]
@[simp] lemma ee_im (t) : (ee t).im = sin t := by simp [ee]
lemma ee_add (s t) : ee (s + t) = ee s * ee t := by simp [ee, add_mul, Complex.exp_add]
lemma ee_star (t) : star (ee t) = ee (-t) := by apply Complex.ext <;> simp
lemma ee_sub (s t) : ee (s - t) = ee s * star (ee t) := by rw [ee_star, ← ee_add]; /-> ⊢ ee (s - t) = ee (s + -t) -/ rfl
lemma ee_dot (q x : P) : ee (q ⬝ᵥ x) = ∏ k, ee (q k * x k) := by simp [dotProduct, Fin.sum_univ_three, Fin.prod_univ_three, ee_add]
def gh1 (b q : ℝ) := exp (-(1 / (4 * b)) * q ^ 2) / √(4 * π * b)
def gh (b : ℝ) (q : P) := gs (1 / (4 * b)) q / √(4 * π * b) ^ 3
lemma gh_prod (b q) : gh b q = ∏ k, gh1 b (q k) := by simp [gh, gh1, gs_prod]
lemma gh_nn (b q) : 0 ≤ gh b q := by unfold gh gs; /-> ⊢ 0 ≤ rexp (-(1 / (4 * b)) * nsq q) / √(4 * π * b) ^ 3 -/ positivity
lemma gh1_int {b} (h : 0 < b) : Integrable (gh1 b) := (integrable_exp_neg_mul_sq (by positivity)).div_const _
lemma gh1_rep {b} (h : 0 < b) (x) : ∫ q, gh1 b q * ee (q * x) = exp (-b * x ^ 2) := by
  have := fourierIntegral_gaussian (b := (1 / (4 * b) : ℝ)) (by rw [Complex.ofReal_re]; positivity) x
  --> this : ∫ (x_1 : ℝ), Complex.exp (Complex.I * ↑x * ↑x_1) * Complex.exp (-↑(1 / (4 * b)) * ↑x_1 ^ 2) = (↑π / ↑(1 / (4 * b))) ^ (1 / 2) * Complex.exp (-↑x ^ 2 / (4 * ↑(1 / (4 * b))))
  have e : (π / (1 / (4 * b) : ℝ) : ℂ) ^ (1 / 2 : ℂ) = √(4 * π * b) := by
    rw [sqrt_eq_rpow, Complex.ofReal_cpow (by positivity)]; simp; congr 1; /-> ⊢ ↑π / ((↑b)⁻¹ * 4⁻¹) = 4 * ↑π * ↑b -/ field_simp
  have n : (√(4 * π * b) : ℂ) ≠ 0 := by norm_cast; /-> ⊢ ¬√(4 * π * b) = 0 -/ positivity
  simp only [gh1, Complex.ofReal_div, div_mul_eq_mul_div _ (√_ : ℂ), integral_div]
  --> ⊢ (∫ (a : ℝ), ↑(rexp (-(1 / (4 * b)) * a ^ 2)) * ee (a * x)) / ↑√(4 * π * b) = ↑(rexp (-b * x ^ 2))
  rw [div_eq_iff n, mul_comm _ (√_ : ℂ), ← e]
  --> ⊢ ∫ (a : ℝ), … = (↑π / ↑(1 / (4 * b))) ^ (1 / 2) * ↑(rexp (-b * x ^ 2))
  refine .trans ?_ (this.trans ?_)
  --> ⊢ … = ∫ (x_1 : ℝ), Complex.exp (Complex.I * ↑x * ↑x_1) * Complex.exp (-↑(1 / (4 * b)) * ↑x_1 ^ 2)
  · congr 1; ext; simp [ee]; /-> ⊢ Complex.exp (-((↑b)⁻¹ * 4⁻¹ * ↑x✝ ^ 2)) * Complex.exp (↑x✝ * ↑x * Complex.I) = Complex.exp (Complex.I * ↑x * ↑x✝) * Complex.exp (-((↑b)⁻¹ * 4⁻¹ * ↑x✝ ^ 2)) -/ ring_nf
  --> ⊢ (↑π / ↑(1 / (4 * b))) ^ (1 / 2) * Complex.exp (-↑x ^ 2 / (4 * ↑(1 / (4 * b)))) = …
  · congr 1; push_cast; congr 1; /-> ⊢ -↑x ^ 2 / (4 * (1 / (4 * ↑b))) = -↑b * ↑x ^ 2 -/ field_simp
structure Rep (K k : P → ℝ) : Prop where
  i : Integrable k
  e : ∀ x, ∫ q, k q * cos (q ⬝ᵥ x) = K x
variable {K L k l : P → ℝ}
lemma Rep.ic (h : Rep K k) (x) : Integrable fun q => k q * cos (q ⬝ᵥ x) :=
  h.i.mul_bdd (by fun_prop) (.of_forall fun _ => abs_cos_le_one _)
lemma Rep.add (h : Rep K k) (g : Rep L l) : Rep (fun x => K x + L x) fun q => k q + l q :=
  ⟨h.i.add g.i, fun x => by simp only [add_mul]; /-> ⊢ ∫ (q : P), k q * cos (q ⬝ᵥ x) + l q * cos (q ⬝ᵥ x) = K x + L x -/ rw [integral_add (h.ic x) (g.ic x), h.e, g.e]⟩
lemma Rep.mul (h : Rep K k) (c : ℝ) : Rep (fun x => c * K x) fun q => c * k q :=
  ⟨h.i.const_mul c, fun x => by simp only [mul_assoc, integral_const_mul, h.e]⟩
lemma Rep.sub (h : Rep K k) (g : Rep L l) : Rep (fun x => K x - L x) fun q => k q - l q := by
  simpa [sub_eq_add_neg] using h.add (g.mul (-1))
lemma Rep.sum (s : Finset ι) {K k : ι → P → ℝ} (h : ∀ i ∈ s, Rep (K i) (k i)) : Rep (fun x => ∑ i ∈ s, K i x) fun q => ∑ i ∈ s, k i q :=
  ⟨integrable_finset_sum _ fun i hi => (h i hi).i, fun x => by
    --> ⊢ ∫ (q : P), (∑ i ∈ s, k i q) * cos (q ⬝ᵥ x) = ∑ i ∈ s, K i x
    simp only [sum_mul]; rw [integral_finset_sum _ fun i hi => (h i hi).ic x]; /-> ⊢ ∑ i ∈ s, ∫ (a : P), k i a * cos (a ⬝ᵥ x) = ∑ i ∈ s, K i x -/ exact sum_congr rfl fun i hi => (h i hi).e x⟩
lemma Rep.comm (h : Rep K k) (x y) : K (x - y) = K (y - x) := by simp only [← h.e, ← neg_sub y x, dotProduct_neg, cos_neg]
lemma rep_gs {b} (h : 0 < b) : Rep (gs b) (gh b) := by
  have i : Integrable (gh b) := by rw [funext (gh_prod b)]; /-> ⊢ Integrable (fun x => ∏ k, gh1 b (x k)) volume -/ exact Integrable.fintype_prod fun _ => gh1_int h
  refine ⟨i, fun x => ?_⟩
  --> x : Fin 3 → ℝ  ⊢ ∫ (q : P), gh b q * cos (q ⬝ᵥ x) = gs b x
  have : ∫ q, gh b q * ee (q ⬝ᵥ x) = gs b x := by
    simp only [gh_prod, gs_prod, ee_dot, Complex.ofReal_prod, ← prod_mul_distrib, ← gh1_rep h]
    --> ⊢ ∫ (q : P), ∏ x_1, ↑(gh1 b (q x_1)) * ee (q x_1 * x x_1) = ∏ x_1, ∫ (q : ℝ), ↑(gh1 b q) * ee (q * x x_1)
    exact integral_fintype_prod_volume_eq_prod fun k q => gh1 b q * ee (q * x k)
  have k := integral_re (f := fun q => gh b q * ee (q ⬝ᵥ x)) (i.ofReal.mul_bdd (c := 1) (by fun_prop) (by simp))
  --> k : ∫ (x_1 : P), RCLike.re (↑(gh b x_1) * ee (x_1 ⬝ᵥ x)) ∂volume = RCLike.re (∫ (x_1 : P), ↑(gh b x_1) * ee (x_1 ⬝ᵥ x) ∂volume)
  simpa [this] using k
def Wh (a : ℝ) (q : P) := gs (1 / (4 * a ^ 2)) q / (2 * π ^ 2 * nsq q)
lemma Wh_nn (b q) : 0 ≤ Wh b q := by have := nsq_nn q; unfold Wh gs; /-> this : 0 ≤ nsq q  ⊢ 0 ≤ rexp (-(1 / (4 * b ^ 2)) * nsq q) / (2 * π ^ 2 * nsq q) -/ positivity
lemma ae_nsq : ∀ᵐ q : P, 0 < nsq q := (Measure.ae_ne _ 0).mono fun _ => nsq_pos
lemma rep_W {a} (h : 0 < a) : Rep (fun x => Wk 0 a (nsq x)) (Wh a) := by
  have m : Measurable fun p : ℝ × P => gh (p.1 ^ 2) p.2 := by unfold gh gs; /-> ⊢ Measurable fun p => rexp (-(1 / (4 * p.1 ^ 2)) * nsq p.2) / √(4 * π * p.1 ^ 2) ^ 3 -/ fun_prop
  have i : Integrable (fun p : ℝ × P => gh (p.1 ^ 2) p.2) ((volume.restrict (Set.Ioc 0 a)).prod volume) := by
    refine (integrable_prod_iff m.aestronglyMeasurable).2 ⟨?_, (integrable_const (1 : ℝ)).congr ?_⟩ <;>
      filter_upwards [ae_restrict_mem measurableSet_Ioc] with s hs
    --> s : ℝ;  hs : s ∈ Set.Ioc 0 a  ⊢ Integrable (fun y => gh (s ^ 2) y) volume
    · exact (rep_gs (pow_pos hs.1 2)).i
    --> s : ℝ;  hs : s ∈ Set.Ioc 0 a  ⊢ 1 = ∫ (y : P), ‖gh (s ^ 2) y‖ ∂volume
    · simpa [abs_of_nonneg (gh_nn ..)] using ((rep_gs (pow_pos hs.1 2)).e 0).symm
  have e : ∀ᵐ q, 2 / √π * ∫ s in Set.Ioc 0 a, gh (s ^ 2) q = Wh a q := by
    filter_upwards [ae_nsq, i.prod_left_ae] with q hq hi
    --> q : P;  hq : 0 < nsq q;  hi : Integrable (fun x => gh (x ^ 2) q) (volume.restrict (Set.Ioc 0 a))
    rw [← integral_const_mul, ← intervalIntegral.integral_of_le h.le]
    --> ⊢ ∫ (x : ℝ) in 0..a, 2 / √π * gh (x ^ 2) q = Wh a q
    have d (s) (hs : 0 < s) : HasDerivAt (Wh · q) (2 / √π * gh (s ^ 2) q) s := by
      refine (((((hasDerivAt_const s (1 : ℝ)).fun_div ((hasDerivAt_pow 2 s).const_mul 4) (by positivity)).fun_neg.mul_const (nsq q)).exp).div_const (2 * π ^ 2 * nsq q)).congr_deriv ?_
      --> ⊢ rexp (-(1 / (4 * s ^ 2)) * nsq q) * (-((0 * (4 * s ^ 2) - 1 * (4 * (↑2 * s ^ (2 - 1)))) / (4 * s ^ 2) ^ 2) * nsq q) / (2 * π ^ 2 * nsq q) = 2 / √π * gh (s ^ 2) q
      have : √(4 * π * s ^ 2) = 2 * √π * s := by
        rw [sqrt_eq_iff_mul_self_eq_of_pos (by positivity)]; /-> ⊢ 2 * √π * s * (2 * √π * s) = 4 * π * s ^ 2 -/ linear_combination 4 * s ^ 2 * sq_sqrt pi_pos.le
      rw [gh, this, gs, show π ^ 2 = (√π ^ 2) ^ 2 by rw [sq_sqrt pi_pos.le]]; field_simp; /-> ⊢ -((s ^ 2 * 0 - ↑2 * s ^ (2 - 1)) * 2) = 4 * s -/ ring
    rw [intervalIntegral.integral_eq_sub_of_hasDerivAt_of_tendsto (fa := 0) h (fun s hs => d s hs.1)
      ((intervalIntegrable_iff_integrableOn_Ioc_of_le h.le).2 (hi.const_mul _)) _ (d a h).continuousAt.continuousWithinAt, sub_zero]
    --> ⊢ Tendsto (fun x => Wh x q) (𝓝[>] 0) (𝓝 0)
    have := (tendsto_exp_neg_atTop_nhds_zero.comp (((tendsto_pow_atTop two_ne_zero).comp tendsto_inv_nhdsGT_zero).atTop_mul_const
      (show 0 < nsq q / 4 by positivity))).div_const (2 * π ^ 2 * nsq q)
    --> this : Tendsto (fun a => ((fun x => rexp (-x)) ∘ fun x => ((fun x => x ^ 2) ∘ fun x => x⁻¹) x * (nsq q / 4)) a / (2 * π ^ 2 * nsq q)) (𝓝[>] 0) (𝓝 (0 / (2 * π ^ 2 * nsq q)))
    rw [zero_div] at this; refine this.congr fun s => ?_
    --> this : Tendsto … (𝓝[>] 0) (𝓝 0);  s : ℝ
    --> ⊢ ((fun x => rexp (-x)) ∘ fun x => ((fun x => x ^ 2) ∘ fun x => x⁻¹) x * (nsq q / 4)) s / (2 * π ^ 2 * nsq q) = Wh s q
    simp only [Wh, gs, comp]; /-> ⊢ rexp (-(s⁻¹ ^ 2 * (nsq q / 4))) / (2 * π ^ 2 * nsq q) = rexp (-(1 / (4 * s ^ 2)) * nsq q) / (2 * π ^ 2 * nsq q) -/ ring_nf
  refine ⟨(i.integral_prod_right.const_mul _).congr e, fun x => ?_⟩
  --> x : Fin 3 → ℝ  ⊢ ∫ (q : P), Wh a q * cos (q ⬝ᵥ x) = Wk 0 a (nsq x)
  rw [← integral_congr_ae (e.mono fun q h => congrArg (· * cos (q ⬝ᵥ x)) h)]
  --> ⊢ ∫ (a_1 : P), (2 / √π * ∫ (s : ℝ) in Set.Ioc 0 a, gh (s ^ 2) a_1) * cos (a_1 ⬝ᵥ x) = Wk 0 a (nsq x)
  simp only [mul_assoc, integral_const_mul, ← integral_mul_const]
  --> ⊢ 2 / √π * ∫ (a_1 : P), ∫ (a : ℝ) in Set.Ioc 0 a, gh (a ^ 2) a_1 * cos (a_1 ⬝ᵥ x) = Wk 0 a (nsq x)
  rw [← integral_integral_swap (f := fun s q => gh (s ^ 2) q * cos (q ⬝ᵥ x)) (i.mul_bdd (by fun_prop) (.of_forall fun _ => abs_cos_le_one _)), Wk, intervalIntegral.integral_of_le h.le]
  --> ⊢ 2 / √π * ∫ (x_1 : ℝ) in Set.Ioc 0 a, ∫ (y : P), gh (x_1 ^ 2) y * cos (y ⬝ᵥ x) = 2 / √π * ∫ (x_1 : ℝ) in Set.Ioc 0 a, rexp (-x_1 ^ 2 * nsq x) ∂volume
  congr 1; /-> ⊢ ∫ (x_1 : ℝ) in Set.Ioc 0 a, ∫ (y : P), gh (x_1 ^ 2) y * cos (y ⬝ᵥ x) = ∫ (x_1 : ℝ) in Set.Ioc 0 a, rexp (-x_1 ^ 2 * nsq x) ∂volume -/ exact setIntegral_congr_fun measurableSet_Ioc fun s hs => (rep_gs (pow_pos hs.1 2)).e x
def node (a b : ℝ) := (1 / (4 * b ^ 2) - 1 / (4 * a ^ 2)) * √(4 * π * a ^ 2) ^ 3 / (2 * π ^ 2)
lemma Wh_node {a} (ha : 0 < a) (b) {q} (h : 0 < nsq q) : Wh a q ≤ node a b * gh (a ^ 2) q + Wh b q := by
  unfold Wh node gh gs
  --> ⊢ rexp (-(1 / (4 * a ^ 2)) * nsq q) / (2 * π ^ 2 * nsq q) ≤ (1 / (4 * b ^ 2) - 1 / (4 * a ^ 2)) * √(4 * π * a ^ 2) ^ 3 / (2 * π ^ 2) * (rexp (-(1 / (4 * a ^ 2)) * nsq q) / √(4 * π * a ^ 2) ^ 3) + rexp (-(1 / (4 * b ^ 2)) * nsq q) / (2 * π ^ 2 * nsq q)
  generalize 1 / (4 * a ^ 2) = s, 1 / (4 * b ^ 2) = t
  --> s t : ℝ
  --> ⊢ rexp (-s * nsq q) / (2 * π ^ 2 * nsq q) ≤ (t - s) * √(4 * π * a ^ 2) ^ 3 / (2 * π ^ 2) * (rexp (-s * nsq q) / √(4 * π * a ^ 2) ^ 3) + rexp (-t * nsq q) / (2 * π ^ 2 * nsq q)
  rw [show -t * nsq q = -s * nsq q + (s - t) * nsq q by ring, exp_add]
  --> ⊢ … ≤ … + rexp (-s * nsq q) * rexp ((s - t) * nsq q) / (2 * π ^ 2 * nsq q)
  grw [← add_one_le_exp ((s - t) * _)]; apply le_of_eq; field_simp; /-> ⊢ 1 = nsq q * (t - s) + (nsq q * (s - t) + 1) -/ ring

def bf2 (K : P → ℝ) (s : Finset ι) (a : ι → ℝ) (x : ι → P) (t : Finset κ) (b : κ → ℝ) (y : κ → P) :=
  ∑ i ∈ s, ∑ j ∈ t, a i * b j * K (x i - y j)
def tg (f : ℝ → ℝ) (s : Finset ι) (a : ι → ℝ) (x : ι → P) (q : P) := ∑ i ∈ s, a i * f (q ⬝ᵥ x i)
def HI (f : P → ℝ) (c : ℝ) := Integrable f ∧ ∫ q, f q = c
lemma HI.add {a b} (h : HI k a) (g : HI l b) : HI (fun q => k q + l q) (a + b) := ⟨h.1.add g.1, by rw [integral_add h.1 g.1, h.2, g.2]⟩
lemma HI.mul {a} (h : HI k a) (c : ℝ) : HI (fun q => c * k q) (c * a) := ⟨h.1.const_mul _, by rw [integral_const_mul, h.2]⟩
lemma HI.sub {a b} (h : HI k a) (g : HI l b) : HI (fun q => k q - l q) (a - b) := by simpa [sub_eq_add_neg] using h.add (g.mul (-1))
lemma HI.sum (s : Finset ι) {k : ι → P → ℝ} {a : ι → ℝ} (h : ∀ i ∈ s, HI (k i) (a i)) : HI (fun q => ∑ i ∈ s, k i q) (∑ i ∈ s, a i) :=
  ⟨integrable_finset_sum _ fun i hi => (h i hi).1, by
    --> ⊢ ∫ (q : P), (fun q => ∑ i ∈ s, k i q) q = ∑ i ∈ s, a i
    rw [integral_finset_sum _ fun i hi => (h i hi).1]; /-> ⊢ ∑ i ∈ s, ∫ (a : P), k i a = ∑ i ∈ s, a i -/ exact sum_congr rfl fun i hi => (h i hi).2⟩
lemma HI.le {a b} (h : HI k a) (g : HI l b) (e : ∀ q, 0 < nsq q → k q ≤ l q) : a ≤ b := by
  rw [← h.2, ← g.2]; /-> ⊢ ∫ (q : P), k q ≤ ∫ (q : P), l q -/ exact integral_mono_ae h.1 g.1 (ae_nsq.mono e)
lemma Rep.hi (h : Rep K k) (x) : HI (fun q => k q * cos (q ⬝ᵥ x)) (K x) := ⟨h.ic x, h.e x⟩
lemma hi2 (s : Finset ι) (a : ι → ℝ) (x : ι → P) (t : Finset κ) (b : κ → ℝ) (y : κ → P) (K : ι → κ → P → ℝ) (k : P → ℝ) (u : ι → P → ℝ) (v : κ → P → ℝ)
    (h : ∀ i ∈ s, ∀ j ∈ t, Rep (K i j) fun q => k q * (u i q * v j q)) :
    HI (fun q => k q * (tg cos s (fun i => a i * u i q) x q * tg cos t (fun j => b j * v j q) y q +
      tg sin s (fun i => a i * u i q) x q * tg sin t (fun j => b j * v j q) y q)) (∑ i ∈ s, ∑ j ∈ t, a i * b j * K i j (x i - y j)) := by
  convert HI.sum s fun i hi => HI.sum t fun j hj => ((h i hi j hj).hi (x i - y j)).mul (a i * b j) using 2
  --> x✝ : P
  --> ⊢ k x✝ * (tg cos s (fun i => a i * u i x✝) x x✝ * tg cos t (fun j => b j * v j x✝) y x✝ + tg sin s (fun i => a i * u i x✝) x x✝ * tg sin t (fun j => b j * v j x✝) y x✝) = ∑ i ∈ s, ∑ i_1 ∈ t, a i * b i_1 * (k x✝ * (u i x✝ * v i_1 x✝) * cos (x✝ ⬝ᵥ (x i - y i_1)))
  simp only [tg, sum_mul_sum]; simp only [← sum_add_distrib, mul_sum, dotProduct_sub, cos_sub]
  --> ⊢ ∑ x_1 ∈ s, ∑ i ∈ t, k x✝ * (a x_1 * u x_1 x✝ * cos (x✝ ⬝ᵥ x x_1) * (b i * v i x✝ * cos (x✝ ⬝ᵥ y i)) + a x_1 * u x_1 x✝ * sin (x✝ ⬝ᵥ x x_1) * (b i * v i x✝ * sin (x✝ ⬝ᵥ y i))) = ∑ x_1 ∈ s, ∑ x_2 ∈ t, a x_1 * b x_2 * (k x✝ * (u x_1 x✝ * v x_2 x✝) * (cos (x✝ ⬝ᵥ x x_1) * cos (x✝ ⬝ᵥ y x_2) + sin (x✝ ⬝ᵥ x x_1) * sin (x✝ ⬝ᵥ y x_2)))
  congr! 2; /-> x✝¹ : ι;  a✝¹ : x✝¹ ∈ s;  x✝ : κ;  a✝ : x✝ ∈ t  ⊢ k x✝² * (a x✝¹ * u x✝¹ x✝² * cos (x✝² ⬝ᵥ x x✝¹) * (b x✝ * v x✝ x✝² * cos (x✝² ⬝ᵥ y x✝)) + a x✝¹ * u x✝¹ x✝² * sin (x✝² ⬝ᵥ x x✝¹) * (b x✝ * v x✝ x✝² * sin (x✝² ⬝ᵥ y x✝))) = a x✝¹ * b x✝ * (k x✝² * (u x✝¹ x✝² * v x✝ x✝²) * (cos (x✝² ⬝ᵥ x x✝¹) * cos (x✝² ⬝ᵥ y x✝) + sin (x✝² ⬝ᵥ x x✝¹) * sin (x✝² ⬝ᵥ y x✝))) -/ ring
lemma onsager {w wh jh : P → ℝ} (hw : Rep w wh) (h : ∀ q, 0 < nsq q → 0 < wh q ∧ 1 ≤ wh q * jh q)
    (s : Finset ι) (a : ι → ℝ) (x : ι → P) (t : Finset κ) (b β : κ → ℝ) (y : κ → P) (J : κ → κ → P → ℝ)
    (hβ : ∀ j ∈ t, 0 < β j) (hJ : ∀ i ∈ t, ∀ j ∈ t, Rep (J i j) fun q => jh q * (gh (β i) q * gh (β j) q)) :
    2 * ∑ i ∈ s, ∑ j ∈ t, a i * b j * gs (β j) (x i - y j) ≤ bf2 w s a x s a x + ∑ i ∈ t, ∑ j ∈ t, b i * b j * J i j (y i - y j) := by
  refine ((hi2 s a x t b y (fun _ j => gs (β j)) 1 1 (fun j => gh (β j)) fun _ _ j hj => by simpa using rep_gs (hβ j hj)).mul 2).le
    ((hi2 s a x s a x (fun _ _ => w) wh 1 1 fun _ _ _ _ => by simpa).add (hi2 t b y t b y J _ _ _ hJ)) fun q hq => ?_
  --> q : P;  hq : 0 < nsq q  ⊢ (long)
  obtain ⟨h1, h2⟩ := h q hq
  --> h1 : 0 < wh q;  h2 : 1 ≤ wh q * jh q  ⊢ (long)
  have k (u v : ℝ) : 2 * (u * v) ≤ wh q * (u * u) + jh q * (v * v) := by
    refine le_of_mul_le_mul_left ?_ h1
    --> ⊢ wh q * (2 * (u * v)) ≤ wh q * (wh q * (u * u) + jh q * (v * v))
    nlinarith [sq_nonneg (wh q * u - v), mul_nonneg (sub_nonneg.2 h2) (sq_nonneg v)]
  simp only [Pi.one_apply, one_mul, mul_add]; grw [k, k]; linarith
lemma bf2_mono (hK : Rep K k) (hL : Rep L l) (c : ℝ) (h : ∀ q, 0 < nsq q → k q ≤ c * l q) (s : Finset ι) (a x) :
    bf2 K s a x s a x ≤ c * bf2 L s a x s a x := by
  refine (hi2 s a x s a x (fun _ _ => K) k 1 1 fun _ _ _ _ => by simpa).le ((hi2 s a x s a x (fun _ _ => L) l 1 1 fun _ _ _ _ => by simpa).mul c) fun q hq => ?_
  --> q : P;  hq : 0 < nsq q
  --> ⊢ k q * (tg cos s (fun i => a i * 1 i q) x q * tg cos s (fun j => a j * 1 j q) x q + tg sin s (fun i => a i * 1 i q) x q * tg sin s (fun j => a j * 1 j q) x q) ≤ c * (l q * (tg cos s (fun i => a i * 1 i q) x q * tg cos s (fun j => a j * 1 j q) x q + tg sin s (fun i => a i * 1 i q) x q * tg sin s (fun j => a j * 1 j q) x q))
  rw [← mul_assoc]; /-> ⊢ … ≤ c * l q * … -/ exact mul_le_mul_of_nonneg_right (h q hq) (add_nonneg (mul_self_nonneg _) (mul_self_nonneg _))
lemma gs_cs {b} (hb : 0 < b) (s : Finset ι) (a x z) : (∑ i ∈ s, a i * gs b (x i - z)) ^ 2 ≤ bf2 (gs b) s a x s a x := by
  have := bf2_mono ((rep_gs hb).mul 0) (rep_gs hb) 1 (by simp [gh_nn]) (insertNone s) (·.elim (-∑ i ∈ s, a i * gs b (x i - z)) a) (·.elim z x)
  generalize e : ∑ i ∈ s, a i * gs b (x i - z) = t at *
  --> t : ℝ;  e : ∑ i ∈ s, a i * gs b (x i - z) = t
  --> this : (bf2 (fun x => 0 * gs b x) (insertNone s) (fun x => x.elim (-t) a) (fun x_1 => x_1.elim z x) (insertNone s) (fun x => x.elim (-t) a) fun x_1 => x_1.elim z x) ≤ 1 * bf2 (gs b) (insertNone s) (fun x => x.elim (-t) a) (fun x_1 => x_1.elim z x) (insertNone s) (fun x => x.elim (-t) a) fun x_1 => x_1.elim z x
  --> ⊢ t ^ 2 ≤ bf2 (gs b) s a x s a x
  simp [bf2, sum_insertNone, sum_add_distrib, gs_comm b z, mul_right_comm _ t, mul_assoc t, ← sum_mul, ← mul_sum, e] at this ⊢
  --> this : t * t ≤ ∑ x_1 ∈ s, ∑ x_2 ∈ s, a x_1 * a x_2 * gs b (x x_1 - x x_2)
  --> ⊢ t ^ 2 ≤ ∑ i ∈ s, ∑ j ∈ s, a i * a j * gs b (x i - x j)
  linarith

/-! # Electrons cannot leave a large neutral body cheaply -/
section
variable (w : P → ℝ)
def Ctl (F : P → ℝ) := ∀ ε > 0, ∀ᶠ n : ℕ in atTop, ∀ (ι : Type) (s : Finset ι) (a : ι → ℝ) (x : ι → P),
  ∑ i ∈ s, a i = 0 → |∑ i ∈ s, a i * F ((n : ℝ)⁻¹ • x i)| ≤ ε * (bf2 w s a x s a x + n ^ 3)
variable {w} {wh : P → ℝ} {m : ℝ} (hw : Rep w wh) (hm : 0 < m) (hl : ∀ q, Wh m q ≤ wh q)
include hw hl
lemma bf2_nn (s : Finset ι) (a x) : 0 ≤ bf2 w s a x s a x := by
  simpa [bf2] using bf2_mono (hw.mul 0) hw 1 (fun q _ => by simpa using (Wh_nn ..).trans (hl q)) s a x
include hm
lemma ctl_gs {b} (hb : 0 < b) (z) : Ctl w fun x => gs b (x - z) := by
  intro ε he
  --> ε : ℝ;  he : ε > 0
  --> ⊢ ∀ᶠ (n : ℕ) in atTop, ∀ (ι : Type) (s : Finset ι) (a : ι → ℝ) (x : ι → P), ∑ i ∈ s, a i = 0 → |∑ i ∈ s, a i * (fun x => gs b (x - z)) ((↑n)⁻¹ • x i)| ≤ ε * (bf2 w s a x s a x + ↑n ^ 3)
  filter_upwards [eventually_gt_atTop 0, ((tendsto_pow_atTop two_ne_zero).comp tendsto_natCast_atTop_atTop).eventually_ge_atTop (2 * b / m ^ 2),
    ev_small (16 * π ^ 2 * b / √(4 * π * b) ^ 3) (pow_pos he 2)] with n h0 h1 h2 ι s a x _
  --> n : ℕ;  h0 : 0 < n;  h1 : 2 * b / m ^ 2 ≤ ((fun x => x ^ 2) ∘ Nat.cast) n
  --> h2 : 16 * π ^ 2 * b / √(4 * π * b) ^ 3 * ↑n ^ 2 ≤ ε ^ 2 * ↑n ^ 3;  ι : Type;  s : Finset ι;  a : ι → ℝ
  --> x : ι → P;  a✝ : ∑ i ∈ s, a i = 0
  --> ⊢ |∑ i ∈ s, a i * gs b ((↑n)⁻¹ • x i - z)| ≤ ε * (bf2 w s a x s a x + ↑n ^ 3)
  have n1 : (1 : ℝ) ≤ n := by exact_mod_cast h0
  have hb' : 0 < b / n ^ 2 := by positivity
  have k := (gs_cs hb' s a x ((n : ℝ) • z)).trans (bf2_mono (rep_gs hb') hw (ε ^ 2 * n ^ 3) (fun q hq => ?_) s a x)
  --> k : (∑ i ∈ s, a i * gs (b / ↑n ^ 2) (x i - ↑n • z)) ^ 2 ≤ ε ^ 2 * ↑n ^ 3 * bf2 w s a x s a x
  · have e (x : P) : gs (b / n ^ 2) (x - (n : ℝ) • z) = gs b ((n : ℝ)⁻¹ • x - z) := by
      simp [gs, nsq, Fin.sum_univ_three]; /-> ⊢ b / ↑n ^ 2 * ((x 0 - ↑n * z 0) ^ 2 + (x 1 - ↑n * z 1) ^ 2 + (x 2 - ↑n * z 2) ^ 2) = b * (((↑n)⁻¹ * x 0 - z 0) ^ 2 + ((↑n)⁻¹ * x 1 - z 1) ^ 2 + ((↑n)⁻¹ * x 2 - z 2) ^ 2) -/ field_simp
    have := bf2_nn hw hl s a x
    --> this : 0 ≤ bf2 w s a x s a x
    simp only [e] at k
    --> k : (∑ x_1 ∈ s, a x_1 * gs b ((↑n)⁻¹ • x x_1 - z)) ^ 2 ≤ ε ^ 2 * ↑n ^ 3 * bf2 w s a x s a x
    refine abs_le_of_sq_le_sq (k.trans ?_) (by positivity)
    --> ⊢ ε ^ 2 * ↑n ^ 3 * bf2 w s a x s a x ≤ (ε * (bf2 w s a x s a x + ↑n ^ 3)) ^ 2
    rw [mul_pow, mul_assoc]; gcongr; /-> ⊢ ↑n ^ 3 * bf2 w s a x s a x ≤ (bf2 w s a x s a x + ↑n ^ 3) ^ 2 -/ nlinarith [show (0 : ℝ) ≤ n ^ 3 by positivity]
  --> q : P;  hq : 0 < nsq q  ⊢ gh (b / ↑n ^ 2) q ≤ ε ^ 2 * ↑n ^ 3 * wh q
  have := Wh_nn m q
  --> this : 0 ≤ Wh m q
  grw [← le_self_pow₀ n1 two_ne_zero] at h2
  --> h2 : 16 * π ^ 2 * b / √(4 * π * b) ^ 3 * ↑n ≤ ε ^ 2 * ↑n ^ 3
  grw [← hl q, ← h2]
  --> ⊢ gh (b / ↑n ^ 2) q ≤ 16 * π ^ 2 * b / √(4 * π * b) ^ 3 * ↑n * Wh m q
  have : gs (1 / (4 * (b / n ^ 2))) q ≤ gs (1 / (4 * m ^ 2)) q / (n ^ 2 / (8 * b) * nsq q) := by
    rw [le_div_iff₀ (by positivity)]; unfold gs
    --> ⊢ rexp (-(1 / (4 * (b / ↑n ^ 2))) * nsq q) * (↑n ^ 2 / (8 * b) * nsq q) ≤ rexp (-(1 / (4 * m ^ 2)) * nsq q)
    grw [(le_add_of_nonneg_right zero_le_one).trans (add_one_le_exp (n ^ 2 / (8 * b) * nsq q))]
    --> ⊢ rexp (-(1 / (4 * (b / ↑n ^ 2))) * nsq q) * rexp (↑n ^ 2 / (8 * b) * nsq q) ≤ rexp (-(1 / (4 * m ^ 2)) * nsq q)
    rw [← exp_add, ← add_mul]; gcongr exp (?_ * _)
    --> ⊢ -(1 / (4 * (b / ↑n ^ 2))) + ↑n ^ 2 / (8 * b) ≤ -(1 / (4 * m ^ 2))
    simp only [comp] at h1; field_simp at h1 ⊢; /-> h1 : 2 * b ≤ m ^ 2 * ↑n ^ 2  ⊢ m ^ 2 * ↑n ^ 2 * (-8 + 4) ≤ -(b * 8) -/ linarith
  rw [gh]; grw [this]
  --> ⊢ gs (1 / (4 * m ^ 2)) q / (↑n ^ 2 / (8 * b) * nsq q) / √(4 * π * (b / ↑n ^ 2)) ^ 3 ≤ …
  rw [← mul_div_assoc (4 * π), sqrt_div (by positivity), sqrt_sq (by positivity), Wh]; apply le_of_eq; field_simp; /-> ⊢ gs (1 / (4 * m ^ 2)) q * 8 * 2 = gs (1 / (4 * m ^ 2)) q * 16 -/ ring
end
end A
end
noncomputable section
open MeasureTheory Finset Real Filter Topology Function
open scoped BigOperators
namespace A
/-! # The unit cube: cosine modes, face traces, Poincaré and Hardy inequalities -/
variable {ι : Type}
def m1 : Measure ℝ := volume.restrict (Set.Ico 0 1)
instance : IsProbabilityMeasure m1 := ⟨by simp [m1]⟩
def mi (i : ℕ) : Measure ℝ := if i < 2 then .dirac i else m1
instance (i) : IsProbabilityMeasure (mi i) := by unfold mi; /-> ⊢ IsProbabilityMeasure (if i < 2 then Measure.dirac ↑i else m1) -/ split_ifs <;> infer_instance
lemma m1_int (f : ℝ → ℝ) : ∫ x, f x ∂m1 = ∫ x in (0 : ℝ)..1, f x := by
  rw [m1, integral_Ico_eq_integral_Ioc, intervalIntegral.integral_of_le zero_le_one]
lemma B.ii (f : B ℝ) (a b) : IntervalIntegrable f volume a b := ⟨f.int _, f.int _⟩
def trig (a w p : ℝ) : B ℝ := ⟨fun x => a * cos (π / 2 * (w * x + p)), by fun_prop, |a|, fun x => by grw [abs_mul, abs_cos_le_one, mul_one]⟩
lemma trig_d (a w p x) : HasDerivAt (trig a w p) (trig (a * (π / 2 * w)) w (p + 1) x) x := by
  refine (((((hasDerivAt_id x).const_mul w).add_const p).const_mul (π / 2)).cos.const_mul a).congr_deriv ?_
  --> ⊢ a * (-sin (π / 2 * (w * id x + p)) * (π / 2 * (w * 1))) = (trig (a * (π / 2 * w)) w (p + 1)) x
  simp [trig, ← add_assoc, mul_add_one, cos_add_pi_div_two]; /-> ⊢ a * (sin (π / 2 * (w * x + p)) * (π / 2 * w)) = a * (π / 2 * w) * sin (π / 2 * (w * x + p)) -/ ring
def pc (w p x : ℝ) := if w = 0 then x * cos (π / 2 * p) else sin (π / 2 * (w * x + p)) / (π / 2 * w)
lemma pc_d (w p x) : HasDerivAt (pc w p) (cos (π / 2 * (w * x + p))) x := by
  unfold pc; split_ifs with h
  --> h : w = 0  ⊢ HasDerivAt (fun x => x * cos (π / 2 * p)) (cos (π / 2 * (w * x + p))) x
  · simpa [h] using hasDerivAt_mul_const _
  --> h : ¬w = 0
  --> ⊢ HasDerivAt (fun x => sin (π / 2 * (w * x + p)) / (π / 2 * w)) (cos (π / 2 * (w * x + p))) x
  · exact (((((hasDerivAt_id' x).const_mul w).add_const p).const_mul (π / 2)).sin.div_const _).congr_deriv (by field_simp)
def pp (a w p b v q x : ℝ) := a * b / 2 * (pc (w + v) (p + q) x + pc (w - v) (p - q) x)
lemma trig_int (a w p b v q s t) : ∫ x in s..t, (trig a w p * trig b v q) x = pp a w p b v q t - pp a w p b v q s := by
  refine intervalIntegral.integral_eq_sub_of_hasDerivAt (fun x _ => (((pc_d ..).add (pc_d ..)).const_mul _).congr_deriv ?_) (B.ii ..)
  --> x : ℝ;  x✝ : x ∈ Set.uIcc s t
  --> ⊢ a * b / 2 * (cos (π / 2 * ((w + v) * x + (p + q))) + cos (π / 2 * ((w - v) * x + (p - q)))) = (trig a w p * trig b v q) x
  rw [cos_add_cos]; simp only [trig, mul_ap, mk_ap]; /-> ⊢ a * b / 2 * (2 * cos ((π / 2 * ((w + v) * x + (p + q)) + π / 2 * ((w - v) * x + (p - q))) / 2) * cos ((π / 2 * ((w + v) * x + (p + q)) - π / 2 * ((w - v) * x + (p - q))) / 2)) = a * cos (π / 2 * (w * x + p)) * (b * cos (π / 2 * (v * x + q))) -/ ring_nf
lemma pc_int (w p : ℝ) (n k : ℤ) (h : w = 2 * n) (e : p = 2 * k) : pc w p 1 = pc w p 0 + if n = 0 then (-1) ^ k else 0 := by
  have a (n : ℝ) : π / 2 * (2 * n) = n * π := by ring
  by_cases n = 0 <;> simp [pc, *, mul_add, sin_add, cos_int_mul_pi]
def fr (i : ℕ) : ℝ := if i < 2 then 1 else 2 * (i - 2)
def ph (i : ℕ) : ℝ := if i = 1 then -1 else 0
def am (i : ℕ) : ℝ := if i < 3 then 1 else √2
def raw (i : ℕ) := trig (am i) (fr i) (ph i)
def drw (i : ℕ) := trig (am i * (π / 2 * fr i)) (fr i) (ph i + 1)
def om (i : ℕ) := (π / 2 * fr i) ^ 2
@[simp] lemma fr2 (n) : fr (n + 2) = 2 * n := by simp [fr]
@[simp] lemma ph2 (n) : ph (n + 2) = 0 := by simp [ph]
lemma raw_on (i j) : I m1 (raw (i + 2) * raw (j + 2)) = if i = j then 1 else 0 := by
  rw [I_def, m1_int, raw, raw, trig_int, pp, pc_int _ _ (i + j) 0 (by simp; ring) (by simp), pc_int _ _ (i - j) 0 (by simp; ring) (by simp), pp]
  --> ⊢ am (i + 2) * am (j + 2) / 2 * ((pc (fr (i + 2) + fr (j + 2)) (ph (i + 2) + ph (j + 2)) 0 + if ↑i + ↑j = 0 then (-1) ^ 0 else 0) + (pc (fr (i + 2) - fr (j + 2)) (ph (i + 2) - ph (j + 2)) 0 + if ↑i - ↑j = 0 then (-1) ^ 0 else 0)) - am (i + 2) * am (j + 2) / 2 * (pc (fr (i + 2) + fr (j + 2)) (ph (i + 2) + ph (j + 2)) 0 + pc (fr (i + 2) - fr (j + 2)) (ph (i + 2) - ph (j + 2)) 0) = if i = j then 1 else 0
  unfold am; /-> ⊢ ((if i + 2 < 3 then 1 else √2) * if j + 2 < 3 then 1 else √2) / 2 * … - ((if i + 2 < 3 then 1 else √2) * if j + 2 < 3 then 1 else √2) / 2 * … = if i = j then 1 else 0 -/ split_ifs <;> first | omega | (ring_nf <;> simp)
lemma raw_d (i x) : HasDerivAt (raw i) (drw i x) x := trig_d ..
lemma drw_d (i x) : HasDerivAt (drw i) ((-om i • raw i) x) x := (trig_d ..).congr_deriv (by
  --> ⊢ (trig (am i * (π / 2 * fr i) * (π / 2 * fr i)) (fr i) (ph i + 1 + 1)) x = (-om i • raw i) x
  simp [trig, raw, om, ← add_assoc, mul_add_one, cos_add_pi_div_two, sin_add_pi_div_two]; /-> ⊢ am i * (π / 2 * fr i) * (π / 2 * fr i) * cos (π / 2 * (fr i * x + ph i)) = (π / 2 * fr i) ^ 2 * (am i * cos (π / 2 * (fr i * x + ph i))) -/ ring)
lemma drw_ap (n x) : drw (n + 2) x = -(am (n + 2) * (n * π)) * sin (n * π * x) := by
  simp [drw, trig, mul_add_one, cos_add_pi_div_two]; /-> ⊢ am (n + 2) * (π / 2 * (2 * ↑n)) * sin (π / 2 * (2 * ↑n * x)) = am (n + 2) * (↑n * π) * sin (↑n * π * x) -/ ring_nf
lemma ftc {f : ℝ → ℝ} {d : B ℝ} (h : ∀ x, HasDerivAt f (d x) x) : I m1 d = f 1 - f 0 := by
  rw [I_def, m1_int]; /-> ⊢ ∫ (x : ℝ) in 0..1, d x = f 1 - f 0 -/ exact intervalIntegral.integral_eq_sub_of_hasDerivAt (fun x _ => h x) (d.ii ..)
lemma parseval (f : B ℝ) (hf : Continuous f) : HasSum (fun n => I m1 (f * raw (n + 2)) ^ 2) (I m1 (f * f)) := by
  have ev {E : Type} [NormedAddCommGroup E] [NormedSpace ℝ E] (g : ℝ → E) (h : Continuous g) : ∫ x in (-1 : ℝ)..1, g x = ∫ x in (0 : ℝ)..1, g (-x) + g x := by
    rw [intervalIntegral.integral_add, intervalIntegral.integral_comp_neg, neg_zero, intervalIntegral.integral_add_adjacent_intervals] <;>
      exact Continuous.intervalIntegrable (by fun_prop) ..
  obtain ⟨C, hC⟩ := f.b
  --> C : ℝ;  hC : ∀ (x : ℝ), |f x| ≤ C
  have lt : (-1 : ℝ) < 1 := by norm_num
  have h := hasSum_sq_fourierCoeffOn (f := fun x => (f |x| : ℂ)) lt (.of_bound (by fun_prop) C (.of_forall fun x => by simpa using hC _))
  --> h : HasSum (fun i => ‖fourierCoeffOn lt (fun x => ↑(f |x|)) i‖ ^ 2) ((1 - -1)⁻¹ • ∫ (x : ℝ) in -1..1, ‖↑(f |x|)‖ ^ 2)
  have e (n : ℤ) : fourierCoeffOn lt (fun x => (f |x| : ℂ)) n = (∫ x in (0 : ℝ)..1, f x * cos (n * π * x) : ℝ) := by
    rw [fourierCoeffOn_eq_integral, ev _ (by fun_prop), ← intervalIntegral.integral_smul, ← intervalIntegral.integral_ofReal]
    --> ⊢ ∫ (x : ℝ) in 0..1, (1 / (1 - -1)) • ((fourier (-n)) ↑(-x) • ↑(f |(-x)|) + (fourier (-n)) ↑x • ↑(f |x|)) = ∫ (x : ℝ) in 0..1, ↑(f x * cos (↑n * π * x))
    refine intervalIntegral.integral_congr fun x hx => ?_
    --> x : ℝ;  hx : x ∈ Set.uIcc 0 1  ⊢ … = ↑(f x * cos (↑n * π * x))
    simp at hx; simp only [fourier_coe_apply]; simp [abs_of_nonneg hx.1, Complex.cos]; /-> hx : 0 ≤ x ∧ x ≤ 1  ⊢ (1 + 1)⁻¹ * (Complex.exp (2 * ↑π * Complex.I * ↑n * ↑x / (1 + 1)) * ↑(f x)) + (1 + 1)⁻¹ * (Complex.exp (-(2 * ↑π * Complex.I * ↑n * ↑x) / (1 + 1)) * ↑(f x)) = ↑(f x) * ((Complex.exp (↑n * ↑π * ↑x * Complex.I) + Complex.exp (-(↑n * ↑π * ↑x * Complex.I))) / 2) -/ ring_nf
  have e2 : (1 - -1 : ℝ)⁻¹ • ∫ x in (-1 : ℝ)..1, ‖(f |x| : ℂ)‖ ^ 2 = I m1 (f * f) := by
    rw [ev _ (by fun_prop), ← intervalIntegral.integral_smul, I_def, m1_int]
    --> ⊢ ∫ (x : ℝ) in 0..1, (1 - -1)⁻¹ • (‖↑(f |(-x)|)‖ ^ 2 + ‖↑(f |x|)‖ ^ 2) = ∫ (x : ℝ) in 0..1, (f * f) x
    refine intervalIntegral.integral_congr fun x hx => ?_
    --> x : ℝ;  hx : x ∈ Set.uIcc 0 1  ⊢ (1 - -1)⁻¹ • (‖↑(f |(-x)|)‖ ^ 2 + ‖↑(f |x|)‖ ^ 2) = (f * f) x
    simp at hx; simp [abs_of_nonneg hx.1]; /-> hx : 0 ≤ x ∧ x ≤ 1  ⊢ (1 + 1)⁻¹ * (f x ^ 2 + f x ^ 2) = f x * f x -/ ring
  rw [e2] at h
  --> h : HasSum (fun i => ‖fourierCoeffOn lt (fun x => ↑(f |x|)) i‖ ^ 2) ((I m1) (f * f))
  have h := h.nat_add_neg.sub (hasSum_ite_eq 0 (‖fourierCoeffOn lt (fun x => (f |x| : ℂ)) 0‖ ^ 2))
  --> h : HasSum (fun b => ‖fourierCoeffOn lt (fun x => ↑(f |x|)) ↑b‖ ^ 2 + ‖fourierCoeffOn lt (fun x => ↑(f |x|)) (-↑b)‖ ^ 2 - if b = 0 then ‖fourierCoeffOn lt (fun x => ↑(f |x|)) 0‖ ^ 2 else 0) ((I m1) (f * f) + ‖fourierCoeffOn lt (fun x => ↑(f |x|)) 0‖ ^ 2 - ‖fourierCoeffOn lt (fun x => ↑(f |x|)) 0‖ ^ 2)
  rw [add_sub_cancel_right] at h
  --> h : HasSum … ((I m1) (f * f))
  refine h.congr_fun fun n => ?_
  --> n : ℕ
  --> ⊢ (I m1) (f * raw (n + 2)) ^ 2 = ‖fourierCoeffOn lt (fun x => ↑(f |x|)) ↑n‖ ^ 2 + ‖fourierCoeffOn lt (fun x => ↑(f |x|)) (-↑n)‖ ^ 2 - if n = 0 then ‖fourierCoeffOn lt (fun x => ↑(f |x|)) 0‖ ^ 2 else 0
  have : I m1 (f * raw (n + 2)) = am (n + 2) * ∫ x in (0 : ℝ)..1, f x * cos (n * π * x) := by
    rw [I_def, m1_int, ← intervalIntegral.integral_const_mul]; congr; ext; simp [raw, trig]; /-> ⊢ f x✝ * (am (n + 2) * cos (π / 2 * (2 * ↑n * x✝))) = am (n + 2) * (f x✝ * cos (↑n * π * x✝)) -/ ring_nf
  rw [this]; /-> ⊢ (am (n + 2) * ∫ (x : ℝ) in 0..1, f x * cos (↑n * π * x)) ^ 2 = … -/ cases n <;> simp [e, am, mul_pow, two_mul, -neg_add_rev, add_assoc]
lemma poinc1 {f d : B ℝ} (h : ∀ x, HasDerivAt f (d x) x) {m : ℕ} (hm : 0 < m) :
    (m * π) ^ 2 * (I m1 (f * f) - ∑ n ∈ range m, I m1 (f * raw (n + 2)) ^ 2) ≤ I m1 (d * d) := by
  refine hasSum_le_of_sum_le (((hasSum_nat_add_iff' m).2 (parseval f (continuous_iff_continuousAt.2 fun x => (h x).continuousAt))).mul_left _) fun s => ?_
  --> s : Finset ℕ  ⊢ ∑ i ∈ s, (↑m * π) ^ 2 * (I m1) (f * raw (i + m + 2)) ^ 2 ≤ (I m1) (d * d)
  let o (n : ℕ) := trig √2 (2 * (n + m)) 1
  have := (I_sq ..).trans_eq (bessel m1 s o (fun i _ j _ => by
    --> i : ℕ;  x✝¹ : i ∈ s;  j : ℕ;  x✝ : j ∈ s  ⊢ (I m1) (o i * o j) = if i = j then 1 else 0
    rw [I_def, m1_int, trig_int, pp, pc_int _ _ (i + j + 2 * m) 1 (by simp; ring) (by norm_num), pc_int _ _ (i - j) 0 (by simp; ring) (by simp), pp]
    --> ⊢ √2 * √2 / 2 * ((pc (2 * (↑i + ↑m) + 2 * (↑j + ↑m)) (1 + 1) 0 + if ↑i + ↑j + 2 * ↑m = 0 then (-1) ^ 1 else 0) + (pc (2 * (↑i + ↑m) - 2 * (↑j + ↑m)) (1 - 1) 0 + if ↑i - ↑j = 0 then (-1) ^ 0 else 0)) - √2 * √2 / 2 * (pc (2 * (↑i + ↑m) + 2 * (↑j + ↑m)) (1 + 1) 0 + pc (2 * (↑i + ↑m) - 2 * (↑j + ↑m)) (1 - 1) 0) = if i = j then 1 else 0
    split_ifs <;> first | omega | (ring_nf <;> simp)) d).2
  --> this : 0 ≤ (I m1) (d * d) - ∑ i ∈ s, (I m1) (d * o i) ^ 2
  refine le_trans (sum_le_sum fun n _ => ?_) (sub_nonneg.1 this)
  --> n : ℕ;  x✝ : n ∈ s  ⊢ (↑m * π) ^ 2 * (I m1) (f * raw (n + m + 2)) ^ 2 ≤ (I m1) (d * o n) ^ 2
  have k := ftc (f := f * o n) (d := d * o n - ((n + m) * π) • (f * raw (n + m + 2))) fun x => ((h x).mul (trig_d ..)).congr_deriv (by
    --> x : ℝ
    --> ⊢ d x * (trig (√2) (2 * (↑n + ↑m)) 1) x + f x * (trig (√2 * (π / 2 * (2 * (↑n + ↑m)))) (2 * (↑n + ↑m)) (1 + 1)) x = (d * o n - ((↑n + ↑m) * π) • (f * raw (n + m + 2))) x
    simp [o, raw, am, show ¬n + m + 2 < 3 by omega, trig, ← add_assoc, mul_add_one, cos_add_pi_div_two, sin_add_pi_div_two]; /-> ⊢ -(d x * (√2 * sin (π / 2 * (2 * (↑n + ↑m) * x)))) + -(f x * (√2 * (π / 2 * (2 * (↑n + ↑m))) * cos (π / 2 * (2 * (↑n + ↑m) * x)))) = -(d x * (√2 * sin (π / 2 * (2 * (↑n + ↑m) * x)))) - (↑n + ↑m) * π * (f x * (√2 * cos (π / 2 * (2 * (↑n + ↑m) * x)))) -/ ring)
  --> k : (I m1) (d * o n - ((↑n + ↑m) * π) • (f * raw (n + m + 2))) = (⇑f * ⇑(o n)) 1 - (⇑f * ⇑(o n)) 0
  have z : o n 1 = 0 := by
    simp [o, trig, mul_add_one, cos_add_pi_div_two]; rw [← sin_nat_mul_pi (n + m)]; push_cast; /-> ⊢ sin (π / 2 * (2 * (↑n + ↑m))) = sin ((↑n + ↑m) * π) -/ ring_nf
  simp [z, show o n 0 = 0 by simp [o, trig], sub_eq_zero] at k
  --> k : (I m1) (d * o n) = (↑n + ↑m) * π * (I m1) (f * raw (n + m + 2))
  rw [k, mul_pow _ (I _ _)]; gcongr; /-> ⊢ ↑m ≤ ↑n + ↑m -/ simp

abbrev I3 : B P →ₗ[ℝ] ℝ := I (Measure.pi fun _ => m1)
def ten (f : Fin 3 → B ℝ) : B P := ∏ k, co k (f k)
@[simp] lemma ten_ap (f x) : ten f x = ∏ k, f k (x k) := by simp [ten]
lemma ten_mul (f g) : ten f * ten g = ten fun k => f k * g k := by ext; /-> x✝ : P  ⊢ (ten f * ten g) x✝ = (ten fun k => f k * g k) x✝ -/ simp [prod_mul_distrib]
lemma I_ten (m : Fin 3 → Measure ℝ) [∀ k, IsFiniteMeasure (m k)] (f) : I (.pi m) (ten f) = ∏ k, I (m k) (f k) := by
  simp only [I_def, ten_ap]; /-> ⊢ ∫ (x : Fin 3 → ℝ), ∏ k, (f k) (x k) ∂Measure.pi m = ∏ k, ∫ (x : ℝ), (f k) x ∂m k -/ exact integral_fintype_prod_eq_prod fun k => f k
def InC (y : P) := ∀ k, y k ∈ Set.Ico 0 1
lemma m3_eq : (Measure.pi fun _ : Fin 3 => m1) = volume.restrict (Set.univ.pi fun _ => Set.Ico 0 1) := (Measure.restrict_pi_pi ..).symm
lemma ae_InC : ∀ᵐ y ∂Measure.pi fun _ => m1, InC y := by
  rw [m3_eq]; /-> ⊢ ∀ᵐ (y : P) ∂volume.restrict (Set.univ.pi fun x => Set.Ico 0 1), InC y -/ exact (ae_restrict_mem (.univ_pi fun _ => measurableSet_Ico)).mono fun y h k => h k trivial
lemma I3_mono {f g : B P} (h : ∀ y, InC y → f y ≤ g y) : I3 f ≤ I3 g := I_mono_ae _ (ae_InC.mono h)
def Dk (k : Fin 3) (u d : B P) := ∀ y t, HasDerivAt (fun t => u (update y k t)) (d (update y k t)) t
lemma Dk.mul {k u d v e} (h : Dk k u d) (g : Dk k v e) : Dk k (u * v) (d * v + u * e) := fun y t => (h y t).mul (g y t)
lemma Dk.sub {k u d v e} (h : Dk k u d) (g : Dk k v e) : Dk k (u - v) (d - e) := fun y t => (h y t).sub (g y t)
lemma Dk.sum {k} {u d : ι → B P} (s : Finset ι) (c : ι → ℝ) (h : ∀ i, Dk k (u i) (d i)) : Dk k (∑ i ∈ s, c i • u i) (∑ i ∈ s, c i • d i) := fun y t => by
  --> ⊢ HasDerivAt (fun t => (∑ i ∈ s, c i • u i) (update y k t)) ((∑ i ∈ s, c i • d i) (update y k t)) t
  simpa using HasDerivAt.fun_sum (u := s) fun i _ => (h i y t).const_mul (c i)
def tu (f : Fin 3 → B ℝ) (k : Fin 3) : B ℝ →ₗ[ℝ] B P where
  toFun g := co k g * ∏ l ∈ univ.erase k, co l (f l)
  map_add' _ _ := by ext; simp; /-> x✝ : Fin 3 → ℝ  ⊢ (x✝² (x✝ k) + x✝¹ (x✝ k)) * ∏ i ∈ univ.erase k, (f i) (x✝ i) = x✝² (x✝ k) * ∏ i ∈ univ.erase k, (f i) (x✝ i) + x✝¹ (x✝ k) * ∏ i ∈ univ.erase k, (f i) (x✝ i) -/ ring
  map_smul' _ _ := by ext; simp; /-> x✝ : Fin 3 → ℝ  ⊢ x✝² * x✝¹ (x✝ k) * ∏ i ∈ univ.erase k, (f i) (x✝ i) = x✝² * (x✝¹ (x✝ k) * ∏ i ∈ univ.erase k, (f i) (x✝ i)) -/ ring
lemma tu_eq (f k g) : tu f k g = ten fun l => if l = k then g else f l := by
  rw [ten, ← mul_prod_erase _ _ (mem_univ k), if_pos rfl]; change co k g * ∏ l ∈ univ.erase k, co l (f l) = _; congr 1; /-> ⊢ ∏ l ∈ univ.erase k, co l (f l) = ∏ x ∈ univ.erase k, co x (if x = k then g else f x) -/ exact prod_congr rfl (by simp +contextual)
lemma tu_self (f k) : tu f k (f k) = ten f := by rw [tu_eq]; congr; /-> ⊢ (fun l => if l = k then f k else f l) = f -/ grind
lemma tu_d (f k) {g d : B ℝ} (h : ∀ x, HasDerivAt g (d x) x) : Dk k (tu f k g) (tu f k d) := fun y t => by
  --> ⊢ HasDerivAt (fun t => ((tu f k) g) (update y k t)) (((tu f k) d) (update y k t)) t
  have e (t) : ∏ l ∈ univ.erase k, f l (update y k t l) = ∏ l ∈ univ.erase k, f l (y l) := prod_congr rfl (by simp +contextual)
  simpa [tu, e] using (h t).mul_const _
lemma Dk.int {k u d} (h : Dk k u d) : I3 d = I (.pi fun l => mi (if l = k then 1 else 2)) u - I (.pi fun l => mi (if l = k then 0 else 2)) u := by
  have a := fub (fun _ => m1) (fun _ => m1) k (by simp) d
  --> a : (∫ (y : Fin 3 → ℝ), ∫ (t : ℝ), d (update y k t) ∂m1 ∂Measure.pi fun x => m1) = m1.real Set.univ * (I (Measure.pi fun x => m1)) d
  have b (e : ℕ) (he : e < 2) : I (.pi fun l => mi (if l = k then e else 2)) u = I3 (u.c (update · k e)) := by
    have := fub (fun _ => m1) (fun l => mi (if l = k then e else 2)) k (by simp +contextual [mi]) u
    --> this : (∫ (y : Fin 3 → ℝ), ∫ (t : ℝ), u (update y k t) ∂mi (if k = k then e else 2) ∂Measure.pi fun x => m1) = m1.real Set.univ * (I (Measure.pi fun l => mi (if l = k then e else 2))) u
    rw [probReal_univ, one_mul] at this; rw [← this, if_pos rfl, mi, if_pos he]; /-> this : (∫ (y : Fin 3 → ℝ), ∫ (t : ℝ), u (update y k t) ∂mi (if k = k then e else 2) ∂Measure.pi fun x => m1) = (I (Measure.pi fun l => mi (if l = k then e else 2))) u  ⊢ (∫ (y : Fin 3 → ℝ), ∫ (t : ℝ), u (update y k t) ∂Measure.dirac ↑e ∂Measure.pi fun x => m1) = I3 (u.c (fun x => update x k ↑e) ⋯) -/ simp [I_def]
  rw [probReal_univ, one_mul] at a
  --> a : (∫ (y : Fin 3 → ℝ), ∫ (t : ℝ), d (update y k t) ∂m1 ∂Measure.pi fun x => m1) = (I (Measure.pi fun x => m1)) d
  rw [← a, b 1 (by simp), b 0 (by simp), ← map_sub, I_def]; congr; ext y
  --> y : Fin 3 → ℝ
  --> ⊢ ∫ (t : ℝ), d (update y k t) ∂m1 = (u.c (fun x => update x k ↑1) ⋯ - u.c (fun x => update x k ↑0) ⋯) y
  simpa [I_def] using ftc (d := sl k d y) (h y)
def TT (d : Fin 3 → B P) := ∑ k, I3 (d k * d k)
def mb (m : ℕ) : Finset (Fin 3 → ℕ) := Fintype.piFinset fun _ => range m
def cs (n : Fin 3 → ℕ) := ten fun k => raw (n k + 2)
lemma cs_on (n l) : I3 (cs n * cs l) = if n = l then 1 else 0 := by
  simp only [cs, ten_mul, I_ten, raw_on, Fintype.prod_boole, funext_iff]; /-> ⊢ (if ∀ (i : Fin 3), n i = l i then 1 else 0) = if ∀ (i : Fin 3), n i = l i then 1 else 0 -/ congr!
lemma poinc {e d} (h : ∀ k, Dk k e ((d : Fin 3 → B P) k)) {m : ℕ} (hm : 0 < m) (ho : ∀ n ∈ mb m, I3 (cs n * e) = 0) : (m * π) ^ 2 * I3 (e * e) ≤ TT d := by
  let R (k : Fin 3) (n : ℕ) : B P →ₗ[ℝ] B P := ⟨⟨Ro m1 k (raw (n + 2)) (raw (n + 2)), fun F G => by
    --> k : Fin 3;  n : ℕ;  F G : B P
    --> ⊢ Ro m1 k (raw (n + 2)) (raw (n + 2)) (F + G) = Ro m1 k (raw (n + 2)) (raw (n + 2)) F + Ro m1 k (raw (n + 2)) (raw (n + 2)) G
    ext x; simp [Ro, an_ap, show sl k (F + G) x = sl k F x + sl k G x from rfl, mul_add]⟩, fun c F => by
    --> k : Fin 3;  n : ℕ;  c : ℝ;  F : B P
    --> ⊢ { toFun := Ro m1 k (raw (n + 2)) (raw (n + 2)), map_add' := ⋯ }.toFun (c • F) = (RingHom.id ℝ) c • { toFun := Ro m1 k (raw (n + 2)) (raw (n + 2)), map_add' := ⋯ }.toFun F
    ext x; simp [Ro, an_ap, show sl k (c • F) x = c • sl k F x from rfl]; /-> x : P  ⊢ (raw (n + 2)) (x k) * (c * (I m1) (raw (n + 2) * sl k F x)) = c * ((raw (n + 2)) (x k) * (I m1) (raw (n + 2) * sl k F x)) -/ ring⟩
  let Q (k) := ∑ n ∈ range m, R k n
  have ad (k F G) : I3 (G * Q k F) = I3 (F * Q k G) := by
    simp only [Q, LinearMap.sum_apply, mul_sum, map_sum]; /-> ⊢ ∑ x ∈ range m, I3 (G * (R k x) F) = ∑ x ∈ range m, I3 (F * (R k x) G) -/ exact sum_congr rfl fun _ _ => Ro_adj ..
  have id (k F) : Q k (Q k F) = Q k F := by
    simp only [Q, LinearMap.sum_apply, map_sum]; /-> ⊢ ∑ x ∈ range m, ∑ d ∈ range m, (R k d) ((R k x) F) = ∑ d ∈ range m, (R k d) F -/ simp +contextual [R, Ro_Ro, raw_on, -mem_range]
  have cm {k l} (e : k ≠ l) (F) : Q k (Q l F) = Q l (Q k F) := by
    simp only [Q, LinearMap.sum_apply, map_sum]; rw [sum_comm]; congr! 2; /-> a✝¹ : x✝¹ ∈ range m;  a✝ : x✝ ∈ range m  ⊢ (R k x✝¹) ((R l x✝) F) = (R l x✝) ((R k x✝¹) F) -/ exact Ro_comm _ e ..
  have df (k F) : I3 ((F - Q k F) * (F - Q k F)) = I3 (F * F) - I3 (Q k F * Q k F) := by
    simp only [sub_mul, mul_sub, map_sub, ad k F (Q k F), id, mul_comm _ F]; /-> ⊢ I3 (F * F) - I3 (F * (Q k) F) - (I3 (F * (Q k) F) - I3 (F * (Q k) F)) = I3 (F * F) - I3 (F * (Q k) F) -/ ring
  have mo {k l} (e : k ≠ l) (F) : I3 (Q l F * Q l F) - I3 (Q k (Q l F) * Q k (Q l F)) ≤ I3 (F * F) - I3 (Q k F * Q k F) := by
    rw [← df, ← df, cm e, ← map_sub, ← sub_nonneg, ← df]; /-> ⊢ 0 ≤ I3 ((F - (Q k) F - (Q l) (F - (Q k) F)) * (F - (Q k) F - (Q l) (F - (Q k) F))) -/ apply I_sq
  have v : vol m1 = 1 := probReal_univ
  have p (k) : (m * π) ^ 2 * (I3 (e * e) - I3 (Q k e * Q k e)) ≤ I3 (d k * d k) := by
    rw [← df, ← smul_eq_mul, ← map_smul]
    --> ⊢ I3 ((↑m * π) ^ 2 • ((e - (Q k) e) * (e - (Q k) e))) ≤ I3 (d k * d k)
    refine IN_sl m1 k (IN_mono m1 fun y => ?_)
    --> y : Fin 3 → ℝ
    --> ⊢ (an m1 k 1 ((↑m * π) ^ 2 • ((e - (Q k) e) * (e - (Q k) e)))) y ≤ (an m1 k 1 (d k * d k)) y
    have := poinc1 (f := sl k e y) (d := sl k (d k) y) (h k y) hm
    --> this : (↑m * π) ^ 2 * ((I m1) (sl k e y * sl k e y) - ∑ n ∈ range m, (I m1) (sl k e y * raw (n + 2)) ^ 2) ≤ (I m1) (sl k (d k) y * sl k (d k) y)
    rw [← (bessel m1 _ _ (fun i _ j _ => raw_on i j) _).2, ← smul_eq_mul, ← map_smul] at this
    --> this : (I m1) ((↑m * π) ^ 2 • ((sl k e y - ∑ i ∈ range m, (I m1) (sl k e y * raw (i + 2)) • raw (i + 2)) * (sl k e y - ∑ i ∈ range m, (I m1) (sl k e y * raw (i + 2)) • raw (i + 2)))) ≤ …
    refine le_trans (I_congr m1 (f := 1 * sl k _ y) fun t => ?_).le (this.trans (I_congr m1 (g := 1 * sl k _ y) (by simp)).le)
    --> t : ℝ
    --> ⊢ (1 * sl k … y) t = ((↑m * π) ^ 2 • ((sl k e y - ∑ i ∈ range m, (I m1) (sl k e y * raw (i + 2)) • raw (i + 2)) * (sl k e y - ∑ i ∈ range m, (I m1) (sl k e y * raw (i + 2)) • raw (i + 2)))) t
    simp [Q, R, Ro]; /-> ⊢ (e (update y k t) - ∑ x ∈ range m, (raw (x + 2)) t * (an m1 k (raw (x + 2)) e) y) * (e (update y k t) - ∑ x ∈ range m, (raw (x + 2)) t * (an m1 k (raw (x + 2)) e) y) = (e (update y k t) - ∑ i ∈ range m, (I m1) (sl k e y * raw (i + 2)) * (raw (i + 2)) t) * (e (update y k t) - ∑ i ∈ range m, (I m1) (sl k e y * raw (i + 2)) * (raw (i + 2)) t) ∨ m = 0 -/ simp [an_ap, mul_comm]
  have z : Q 0 (Q 1 (Q 2 e)) = 0 := by
    simp only [Q, LinearMap.sum_apply, map_sum]
    --> ⊢ ∑ x ∈ range m, ∑ x_1 ∈ range m, ∑ d ∈ range m, (R 0 d) ((R 1 x_1) ((R 2 x) e)) = 0
    refine sum_eq_zero fun c hc => sum_eq_zero fun b hb => sum_eq_zero fun a ha => ?_
    --> c : ℕ;  hc : c ∈ range m;  b : ℕ;  hb : b ∈ range m;  a : ℕ;  ha : a ∈ range m
    --> ⊢ (R 0 a) ((R 1 b) ((R 2 c) e)) = 0
    ext y
    --> y : P  ⊢ ((R 0 a) ((R 1 b) ((R 2 c) e))) y = 0 y
    have k := ho ![a, b, c] (by simpa [mb, Fin.forall_fin_succ] using And.intro ha (And.intro hb hc))
    --> k : I3 (cs ![a, b, c] * e) = 0
    have l (F : B P) : an m1 0 1 (an m1 1 1 (an m1 2 1 F)) y = I3 F := by
      have : IN m1 (an m1 0 1 (an m1 1 1 (an m1 2 1 F))) = IN m1 F := by simp [IN_an, v, show ∀ i : Fin 3, co i (1 : B ℝ) = 1 from fun _ => rfl]
      refine .trans ?_ this
      --> ⊢ (an m1 0 1 (an m1 1 1 (an m1 2 1 F))) y = (IN m1) (an m1 0 1 (an m1 1 1 (an m1 2 1 F)))
      have q (y : P) (a b c) : update (update (update y 0 a) 1 b) 2 c = ![a, b, c] := by ext i; /-> i : Fin 3  ⊢ update (update (update y 0 a) 1 b) 2 c i = ![a, b, c] i -/ fin_cases i <;> simp
      simp [IN, I_def, an_ap', q]
    rw [← l] at k
    --> k : (an m1 0 1 (an m1 1 1 (an m1 2 1 (cs ![a, b, c] * e)))) y = 0
    rw [zero_ap, ← mul_zero (cs ![a, b, c] y), ← k]
    --> ⊢ ((R 0 a) ((R 1 b) ((R 2 c) e))) y = (cs ![a, b, c]) y * (an m1 0 1 (an m1 1 1 (an m1 2 1 (cs ![a, b, c] * e)))) y
    simp [R, Ro, an_ap', ← integral_const_mul, cs, Fin.prod_univ_three]; congr! 6; /-> x✝² x✝¹ x✝ : ℝ  ⊢ (raw (a + 2)) (y 0) * ((raw (a + 2)) x✝² * ((raw (b + 2)) (y 1) * ((raw (b + 2)) x✝¹ * ((raw (c + 2)) (y 2) * ((raw (c + 2)) x✝ * e (update (update (update y 0 x✝²) 1 x✝¹) 2 x✝)))))) = (raw (a + 2)) (y 0) * (raw (b + 2)) (y 1) * (raw (c + 2)) (y 2) * ((raw (a + 2)) x✝² * (raw (b + 2)) x✝¹ * (raw (c + 2)) x✝ * e (update (update (update y 0 x✝²) 1 x✝¹) 2 x✝)) -/ ring
  rw [TT, Fin.sum_univ_three]; grw [← p 0, ← p 1, ← p 2]; simp only [← mul_add]; gcongr
  --> ⊢ I3 (e * e) ≤ I3 (e * e) - I3 ((Q 0) e * (Q 0) e) + (I3 (e * e) - I3 ((Q 1) e * (Q 1) e)) + (I3 (e * e) - I3 ((Q 2) e * (Q 2) e))
  have := @mo 0 1 (by simp) (Q 2 e); rw [z, mul_zero, map_zero] at this
  --> this : I3 ((Q 1) ((Q 2) e) * (Q 1) ((Q 2) e)) - 0 ≤ I3 ((Q 2) e * (Q 2) e) - I3 ((Q 0) ((Q 2) e) * (Q 0) ((Q 2) e))
  linarith [@mo 0 2 (by simp) e, @mo 1 2 (by simp) e]

def hf : P := fun _ => 1 / 2
lemma hardy {e d} (h : ∀ k, Dk k e ((d : Fin 3 → B P) k)) (W : B P) (hW : ∀ y, InC y → W y * nsq (y - hf) ≤ 1) :
    I3 (W * (e * e)) ≤ 4 * TT d + 30 * I3 (e * e) := by
  obtain ⟨C, hC⟩ := W.b
  --> C : ℝ;  hC : ∀ (x : P), |W x| ≤ C
  have C0 := (abs_nonneg _).trans (hC 0)
  --> C0 : 0 ≤ C
  suffices k : ∀ δ > 0, I3 (W * (e * e)) ≤ (1 + C * δ) * (4 * TT d + 30 * I3 (e * e)) from
    ge_of_tendsto (x := 𝓝[>] 0) (tendsto_nhdsWithin_of_tendsto_nhds (Continuous.tendsto' (by fun_prop) _ _ (by simp))) (eventually_nhdsWithin_of_forall k)
  --> ⊢ ∀ δ > 0, I3 (W * (e * e)) ≤ (1 + C * δ) * (4 * TT d + 30 * I3 (e * e))
  intro δ hδ
  --> δ : ℝ;  hδ : δ > 0
  have n0 := nsq_nn
  --> n0 : ∀ (x : P), 0 ≤ nsq x
  let r : B P := ⟨fun y => (nsq (y - hf) + δ)⁻¹, by fun_prop, δ⁻¹, fun y => by
    --> y : P  ⊢ |(nsq (y - hf) + δ)⁻¹| ≤ δ⁻¹
    have := n0 (y - hf); rw [abs_of_pos (by positivity)]; gcongr; /-> this : 0 ≤ nsq (y - hf)  ⊢ δ ≤ nsq (y - hf) + δ -/ linarith⟩
  let z (k) : B P := ⟨fun y => (y - hf) k * r y, by fun_prop, 1 + δ⁻¹, fun y => by
    --> k : Fin 3;  y : P  ⊢ |(y - hf) k * r y| ≤ 1 + δ⁻¹
    simp only [r, mk_ap]; generalize y - hf = y
    --> ⊢ |y k * (nsq y + δ)⁻¹| ≤ 1 + δ⁻¹
    have := n0 y; have l := le_nsq y k
    --> this : 0 ≤ nsq y;  l : y k ^ 2 ≤ nsq y
    rw [abs_mul, abs_of_pos (a := _⁻¹) (by positivity)]
    --> ⊢ |y k| * (nsq y + δ)⁻¹ ≤ 1 + δ⁻¹
    grw [show |y k| ≤ nsq y + 1 by nlinarith [sq_abs (y k)]]; field_simp; /-> ⊢ (nsq y + 1) * δ ≤ (nsq y + δ) * (δ + 1) -/ nlinarith⟩
  let F (k) := z k * co k (trig 1 2 (-1))
  let G (k) := (r - (2 : ℝ) • (z k * z k)) * co k (trig 1 2 (-1)) + z k * co k (trig π 2 0)
  have D (k) : Dk k (F k) (G k) := by
    refine .mul (fun y t => ?_) fun y t => by simpa using trig_d 1 2 (-1) t
    --> y : Fin 3 → ℝ;  t : ℝ
    --> ⊢ HasDerivAt (fun t => (z k) (update y k t)) ((r - 2 • (z k * z k)) (update y k t)) t
    have q (t) : nsq (update y k t - hf) = (t - hf k) ^ 2 + (nsq (y - hf) - (y k - hf k) ^ 2) := by
      fin_cases k <;> simp [nsq, Fin.sum_univ_three] <;> ring
    have p : nsq (update y k t - hf) + δ ≠ 0 := (add_pos_of_nonneg_of_pos (n0 _) hδ).ne'
    have a := (hasDerivAt_id' t).sub_const (hf k)
    --> a : HasDerivAt (fun x => x - hf k) 1 t
    simp only [z, r, mk_ap, sub_ap, smul_ap, mul_ap, q, Pi.sub_apply, update_self] at p ⊢
    --> p : (t - hf k) ^ 2 + (nsq (y - hf) - (y k - hf k) ^ 2) + δ ≠ 0
    --> ⊢ HasDerivAt (fun t => (t - hf k) * ((t - hf k) ^ 2 + (nsq (y - hf) - (y k - hf k) ^ 2) + δ)⁻¹) (((t - hf k) ^ 2 + (nsq (y - hf) - (y k - hf k) ^ 2) + δ)⁻¹ - 2 * ((t - hf k) * ((t - hf k) ^ 2 + (nsq (y - hf) - (y k - hf k) ^ 2) + δ)⁻¹ * ((t - hf k) * ((t - hf k) ^ 2 + (nsq (y - hf) - (y k - hf k) ^ 2) + δ)⁻¹))) t
    refine (a.fun_mul ((((a.fun_pow 2).add_const _).add_const δ).fun_inv p)).congr_deriv ?_
    --> ⊢ 1 * … + (t - hf k) * (-(↑2 * (t - hf k) ^ (2 - 1) * 1) / … ^ 2) = … - 2 * ((t - hf k) * … * ((t - hf k) * ((t - hf k) ^ 2 + (nsq (y - hf) - (y k - hf k) ^ 2) + δ)⁻¹))
    rw [div_eq_mul_inv, ← inv_pow]; push_cast; /-> ⊢ … + (t - hf k) * (-(2 * (t - hf k) ^ 1 * 1) * … ^ 2) = … - 2 * ((t - hf k) * … * ((t - hf k) * ((t - hf k) ^ 2 + (nsq (y - hf) - (y k - hf k) ^ 2) + δ)⁻¹)) -/ ring
  have Z (k) := ((D k).mul ((h k).mul (h k))).int
  --> Z : ∀ (k : Fin 3), I3 (G k * (e * e) + F k * (d k * e + e * d k)) = (I (Measure.pi fun l => mi (if l = k then 1 else 2))) (F k * (e * e)) - (I (Measure.pi fun l => mi (if l = k then 0 else 2))) (F k * (e * e))
  have Z0 (k) (i : ℕ) (hi : i < 2) : I (.pi fun l => mi (if l = k then i else 2)) (F k * (e * e)) = 0 := by
    have := fub (fun _ => m1) (fun l => mi (if l = k then i else 2)) k (by simp +contextual [mi]) (F k * (e * e))
    --> this : (∫ (y : Fin 3 → ℝ), ∫ (t : ℝ), (F k * (e * e)) (update y k t) ∂mi (if k = k then i else 2) ∂Measure.pi fun x => m1) = m1.real Set.univ * (I (Measure.pi fun l => mi (if l = k then i else 2))) (F k * (e * e))
    rw [probReal_univ, one_mul] at this; rw [← this, if_pos rfl, mi, if_pos hi]; /-> this : (∫ (y : Fin 3 → ℝ), ∫ (t : ℝ), (F k * (e * e)) (update y k t) ∂mi (if k = k then i else 2) ∂Measure.pi fun x => m1) = (I (Measure.pi fun l => mi (if l = k then i else 2))) (F k * (e * e))  ⊢ (∫ (y : Fin 3 → ℝ), ∫ (t : ℝ), (F k * (e * e)) (update y k t) ∂Measure.dirac ↑i ∂Measure.pi fun x => m1) = 0 -/ interval_cases i <;> norm_num [F, trig]
  simp only [Z0 _ 0 two_pos, Z0 _ 1 one_lt_two, sub_self] at Z
  --> Z : ∀ (k : Fin 3), I3 (G k * (e * e) + F k * (d k * e + e * d k)) = 0
  refine (I3_mono (g := (1 + C * δ) • ((4 : ℝ) • ∑ k, d k * d k + (30 : ℝ) • (e * e) + (2 : ℝ) • ∑ k, (G k * (e * e) + F k * (d k * e + e * d k)))) fun y hy => ?_).trans_eq ?_
  swap
  --> ⊢ I3 ((1 + C * δ) • (4 • ∑ k, d k * d k + 30 • (e * e) + 2 • ∑ k, (G k * (e * e) + F k * (d k * e + e * d k)))) = …
  · rw [map_smul, map_add, map_add]; simp only [map_smul, map_sum, Z]; /-> ⊢ (1 + C * δ) • (4 • ∑ x, I3 (d x * d x) + 30 • I3 (e * e) + 2 • ∑ x, 0) = … -/ simp [TT]
  --> y : P;  hy : InC y
  --> ⊢ (W * (e * e)) y ≤ ((1 + C * δ) • (4 • ∑ k, d k * d k + 30 • (e * e) + 2 • ∑ k, (G k * (e * e) + F k * (d k * e + e * d k)))) y
  have := n0 (y - hf)
  --> this : 0 ≤ nsq (y - hf)
  have r0 : 0 < r y := by simp only [r, mk_ap]; /-> ⊢ 0 < (nsq (y - hf) + δ)⁻¹ -/ positivity
  have r1 : nsq (y - hf) * r y ≤ 1 := by simp only [r, mk_ap]; field_simp; /-> ⊢ nsq (y - hf) ≤ nsq (y - hf) + δ -/ linarith
  have w : W y ≤ (1 + C * δ) * r y := by
    simp only [r, mk_ap]; field_simp; /-> ⊢ W y * (nsq (y - hf) + δ) ≤ 1 + C * δ -/ nlinarith [hW y hy, le_of_abs_le (hC y)]
  have p (k) : (2 * r y - (5 * r y + 30) * r y * (y - hf) k ^ 2) * (e y * e y) ≤ 4 * (d k y * d k y) + 2 * (G k y * (e y * e y) + F k y * (d k y * e y + e y * d k y)) := by
    suffices 2 * r y - (5 * r y + 30) * r y * (y - hf) k ^ 2 ≤ 2 * G k y - F k y ^ 2 by
      --> this : 2 * r y - (5 * r y + 30) * r y * (y - hf) k ^ 2 ≤ 2 * (G k) y - (F k) y ^ 2
      linarith [mul_le_mul_of_nonneg_right this (mul_self_nonneg (e y)), sq_nonneg (2 * d k y + F k y * e y)]
    have e1 : trig 1 2 (-1) (y k) = cos (π * (y - hf) k) := by simp [trig, hf]; /-> ⊢ cos (π / 2 * (2 * y k + -1)) = cos (π * (y k - 2⁻¹)) -/ ring_nf
    have e2 : trig π 2 0 (y k) = π * -sin (π * (y - hf) k) := by rw [← cos_add_pi_div_two]; simp [trig, hf]; /-> ⊢ cos (π / 2 * (2 * y k)) = cos (π * (y k - 2⁻¹) + π / 2) -/ ring_nf
    simp only [F, G, z, mk_ap, add_ap, sub_ap, mul_ap, smul_ap, co_ap, e1, e2]
    --> ⊢ … ≤ 2 * ((r y - 2 * ((y - hf) k * r y * ((y - hf) k * r y))) * cos (π * (y - hf) k) + (y - hf) k * r y * (π * -sin (π * (y - hf) k))) - ((y - hf) k * r y * cos (π * (y - hf) k)) ^ 2
    generalize (y - hf) k = t, r y = s at r0 ⊢
    --> t s : ℝ;  r0 : 0 < s
    --> ⊢ 2 * s - (5 * s + 30) * s * t ^ 2 ≤ 2 * ((s - 2 * (t * s * (t * s))) * cos (π * t) + t * s * (π * -sin (π * t))) - (t * s * cos (π * t)) ^ 2
    clear * - r0
    have a : 2 * (π * t) * sin (π * t) + 2 - 2 * cos (π * t) ≤ 30 * t ^ 2 := by
      have : π ^ 2 ≤ 10 := by nlinarith [pi_lt_d2, pi_pos]
      linarith [@sin_sq_le_sq (π * t), sq_nonneg (π * t - sin (π * t)), @one_sub_sq_div_two_le_cos (π * t), mul_le_mul_of_nonneg_right this (sq_nonneg t)]
    have b : 4 * cos (π * t) + cos (π * t) ^ 2 ≤ 5 := by linarith [cos_le_one (π * t), cos_sq_le_one (π * t)]
    linarith [mul_le_mul_of_nonneg_right a r0.le, mul_le_mul_of_nonneg_right b (sq_nonneg (t * s))]
  simp only [add_ap, mul_ap, smul_ap, sum_ap]
  --> ⊢ W y * (e y * e y) ≤ (1 + C * δ) * (4 * ∑ x, (d x) y * (d x) y + 30 * (e y * e y) + 2 * ∑ x, ((G x) y * (e y * e y) + (F x) y * ((d x) y * e y + e y * (d x) y)))
  have e0 := mul_self_nonneg (e y)
  --> e0 : 0 ≤ e y * e y
  grw [w, mul_assoc]; gcongr _ * ?_
  --> ⊢ r y * (e y * e y) ≤ … + …
  have := mul_le_mul_of_nonneg_right r1 (show 0 ≤ (5 * r y + 30) * (e y * e y) by positivity)
  --> this : nsq (y - hf) * r y * ((5 * r y + 30) * (e y * e y)) ≤ 1 * ((5 * r y + 30) * (e y * e y))
  simp only [nsq, Fin.sum_univ_three] at this ⊢; linarith only [p 0, p 1, p 2, this]
end A
end
noncomputable section
open MeasureTheory Finset Real Filter Topology Function
open scoped BigOperators
namespace A
/-! # A finite quadratic form below the energy of one cube -/
def tw (i : ℕ) : B ℝ := if i < 2 then 1 else raw i
def xi (J : Fin 3 → ℕ) : B P →ₗ[ℝ] ℝ := I (.pi fun k => mi (J k)) ∘ₗ LinearMap.mulLeft ℝ (ten fun k => tw (J k))
lemma xi_def (J u) : xi J u = I (.pi fun k => mi (J k)) ((ten fun k => tw (J k)) * u) := rfl
lemma xi_cs (n u) : xi (fun k => n k + 2) u = I3 (cs n * u) := by simp [xi_def, I_def, cs, mi, tw]
def B0 (i r : ℕ) : ℝ := if r < 2 then if r = i then 1 else 0 else -I m1 (raw i * raw r)
def tv (m e i : ℕ) := ∑ r ∈ range (m + 2), B0 i r * raw r e
def dt (m : ℕ) := tv m 0 0 * tv m 1 1 - tv m 0 1 * tv m 1 0
def Bc (m i r : ℕ) : ℝ := if i < 2 then tv m (1 - i) (1 - i) / dt m * B0 i r - tv m (1 - i) i / dt m * B0 (1 - i) r else if r = i then 1 else 0
def bs (m i : ℕ) := ∑ r ∈ range (m + 2), Bc m i r • raw r
def dbs (m i : ℕ) := ∑ r ∈ range (m + 2), Bc m i r • drw r
lemma bs_hi {m i} (h : 2 ≤ i) (k : i < m + 2) : bs m i = raw i := by simp [bs, Bc, h.not_gt, k]
lemma bs_d (m i x) : HasDerivAt (bs m i) (dbs m i x) x := by
  change HasDerivAt (fun x => bs m i x) _ x
  --> ⊢ HasDerivAt (fun x => (bs m i) x) ((dbs m i) x) x
  simp only [bs, dbs, sum_ap, smul_ap]; /-> ⊢ HasDerivAt (fun x => ∑ i_1 ∈ range (m + 2), Bc m i i_1 * (raw i_1) x) (∑ i_1 ∈ range (m + 2), Bc m i i_1 * (drw i_1) x) x -/ exact .fun_sum fun r _ => (raw_d r x).const_mul _
def L1 (i j : ℕ) : ℝ := if i < 2 ∧ 2 ≤ j then raw j i else if i = j then 1 else 0
lemma L1_eq {m i j} (hd : dt m ≠ 0) (hi : i < m + 2) (hj : j < m + 2) : I (mi i) (tw i * bs m j) = L1 i j := by
  rcases lt_or_ge i 2 with a | a
  --> a : i < 2
  · have : I (mi i) (tw i * bs m j) = bs m j i := by simp [I_def, mi, tw, a]
    rw [this]; rcases lt_or_ge j 2 with b | b
    --> b : j < 2  ⊢ (bs m j) ↑i = L1 i j
    · have : bs m j i = tv m (1 - j) (1 - j) / dt m * tv m i j - tv m (1 - j) j / dt m * tv m i (1 - j) := by
        simp only [bs, Bc, if_pos b, sum_ap, smul_ap, sub_mul, mul_assoc, sum_sub_distrib, ← mul_sum]; /-> ⊢ tv m (1 - j) (1 - j) / dt m * ∑ i_1 ∈ range (m + 2), B0 j i_1 * (raw i_1) ↑i - tv m (1 - j) j / dt m * ∑ i_1 ∈ range (m + 2), B0 (1 - j) i_1 * (raw i_1) ↑i = … -/ rfl
      rw [this]; /-> ⊢ tv m (1 - j) (1 - j) / dt m * tv m i j - tv m (1 - j) j / dt m * tv m i (1 - j) = L1 i j -/ interval_cases i <;> interval_cases j <;> simp [L1] <;> field_simp <;> simp only [dt] <;> ring
    --> b : 2 ≤ j  ⊢ (bs m j) ↑i = L1 i j
    · simp [bs_hi b hj, L1, a, b]
  --> a : 2 ≤ i
  obtain ⟨i, rfl⟩ := Nat.exists_eq_add_of_le' a
  --> hi : i + 2 < m + 2;  a : 2 ≤ i + 2  ⊢ (I (mi (i + 2))) (tw (i + 2) * bs m j) = L1 (i + 2) j
  have : I (mi (i + 2)) (tw (i + 2) * bs m j) = I m1 (bs m j * raw (i + 2)) := by simp [I_def, mi, tw, mul_comm]
  rw [this]; rcases lt_or_ge j 2 with b | b
  --> b : j < 2  ⊢ (I m1) (bs m j * raw (i + 2)) = L1 (i + 2) j
  · have k (j) (b : j < 2) : ∑ r ∈ range (m + 2), B0 j r * I m1 (raw r * raw (i + 2)) = 0 := by
      simp only [sum_range_succ', add_assoc, Nat.reduceAdd, raw_on]; /-> ⊢ (∑ x ∈ range m, B0 j (x + 2) * if x = i then 1 else 0) + (B0 j 1 * (I m1) (raw 1 * raw (i + 2)) + B0 j 0 * (I m1) (raw 0 * raw (i + 2))) = 0 -/ interval_cases j <;> simp [B0, show i < m by omega]
    simp only [bs, Bc, if_pos b, sum_mul, map_sum, smul_mul_assoc, map_smul, smul_eq_mul, sub_mul, mul_assoc, sum_sub_distrib, ← mul_sum, k j b, k (1 - j) (by omega)]
    --> ⊢ tv m (1 - j) (1 - j) / dt m * 0 - tv m (1 - j) j / dt m * 0 = L1 (i + 2) j
    simp [L1]; /-> ⊢ ¬i + 2 = j -/ omega
  --> b : 2 ≤ j  ⊢ (I m1) (bs m j * raw (i + 2)) = L1 (i + 2) j
  · rw [bs_hi b hj]; obtain ⟨j, rfl⟩ := Nat.exists_eq_add_of_le' b; /-> hj : j + 2 < m + 2;  this : (I (mi (i + 2))) (tw (i + 2) * bs m (j + 2)) = (I m1) (bs m (j + 2) * raw (i + 2));  b : 2 ≤ j + 2  ⊢ (I m1) (raw (j + 2) * raw (i + 2)) = L1 (i + 2) (j + 2) -/ simp [raw_on, L1, eq_comm]
structure Idx (m n : ℕ) (J : ℕ → Fin 3 → ℕ) : Prop where
  d : dt m ≠ 0
  lt : ∀ i < n, ∀ k, J i k < m + 2
  one : ∀ i < n, ∀ k l, J i k < 2 → l ≠ k → 2 ≤ J i l
  inj : ∀ i < n, ∀ j < n, J i = J j → i = j
  box : ∀ a ∈ mb m, ∃ i < n, J i = fun k => a k + 2
  opp : ∀ i < n, ∀ k, J i k < 2 → ∀ e < 2, ∃ j < n, J j = fun l => if l = k then e else J i l
def bt (m : ℕ) (J : Fin 3 → ℕ) := ten fun k => bs m (J k)
variable {m n : ℕ} {J : ℕ → Fin 3 → ℕ}
lemma Idx.xi (H : Idx m n J) {i j} (hi : i < n) (hj : j < n) : xi (J i) (bt m (J j)) = ∏ k, L1 (J i k) (J j k) := by
  rw [xi_def, bt, ten_mul, I_ten]; /-> ⊢ ∏ k, (I (mi (J i k))) (tw (J i k) * bs m (J j k)) = ∏ k, L1 (J i k) (J j k) -/ exact prod_congr rfl fun k _ => L1_eq H.d (H.lt i hi k) (H.lt j hj k)
lemma Idx.solve (H : Idx m n J) (y : ℕ → ℝ) : ∃ v : ℕ → ℝ, ∀ i < n, y i = ∑ j ∈ range n, v j * ∏ k, L1 (J i k) (J j k) := by
  let M (i j) := ∏ k, L1 (J i k) (J j k) - if i = j then 1 else 0
  have k (i j) (hi : i < n) (hj : j < n) (h : M i j ≠ 0) : (∃ k, J i k < 2) ∧ ∀ k, 2 ≤ J j k := by
    by_cases e : i = j
    --> e : i = j
    · exact (h (by simp [M, e, L1, show ∀ a : ℕ, ¬(a ≤ 1 ∧ 2 ≤ a) by omega])).elim
    --> e : ¬i = j
    simp only [M, if_neg e, sub_zero, prod_ne_zero_iff] at h
    --> h : ∀ a ∈ univ, L1 (J i a) (J j a) ≠ 0
    have a (k) : J i k < 2 ∧ 2 ≤ J j k ∨ J i k = J j k := by have := h k (mem_univ _); unfold L1 at this; /-> this : (if J i k < 2 ∧ 2 ≤ J j k then (raw (J j k)) ↑(J i k) else if J i k = J j k then 1 else 0) ≠ 0 -/ grind
    obtain ⟨k, hk⟩ := ne_iff.1 (mt (H.inj i hi j hj) e)
    --> k : Fin 3;  hk : J i k ≠ J j k
    have := a k
    --> this : J i k < 2 ∧ 2 ≤ J j k ∨ J i k = J j k
    refine ⟨⟨k, by omega⟩, fun l => ?_⟩
    --> l : Fin 3  ⊢ 2 ≤ J j l
    have := a l; have := H.one i hi k l; /-> this✝ : J i l < 2 ∧ 2 ≤ J j l ∨ J i l = J j l;  this : J i k < 2 → l ≠ k → 2 ≤ J i l -/ grind
  refine ⟨fun i => y i - ∑ j ∈ range n, y j * M i j, fun i hi => ?_⟩
  --> i : ℕ;  hi : i < n
  --> ⊢ y i = ∑ j ∈ range n, (fun i => y i - ∑ j ∈ range n, y j * M i j) j * ∏ k, L1 (J i k) (J j k)
  have z : ∑ j ∈ range n, (∑ l ∈ range n, y l * M j l) * M i j = 0 := by
    simp only [sum_mul]; refine sum_eq_zero fun j hj => sum_eq_zero fun l hl => ?_
    --> j : ℕ;  hj : j ∈ range n;  l : ℕ;  hl : l ∈ range n  ⊢ y l * M j l * M i j = 0
    by_contra h; simp only [mul_eq_zero, not_or, mem_range] at h hj hl
    --> h : (¬y l = 0 ∧ ¬M j l = 0) ∧ ¬M i j = 0;  hj : j < n;  hl : l < n  ⊢ False
    obtain ⟨a, ha⟩ := (k j l hj hl h.1.2).1; have := (k i j hi hj h.2).2 a; /-> a : Fin 3;  ha : J j a < 2;  this : 2 ≤ J j a -/ omega
  have e (j) : ∏ k, L1 (J i k) (J j k) = M i j + if i = j then 1 else 0 := by simp [M]
  simp only [e, mul_add, sub_mul, sum_add_distrib, sum_sub_distrib, z]; /-> ⊢ y i = ∑ x ∈ range n, y x * M i x - 0 + ((∑ x ∈ range n, y x * if i = x then 1 else 0) - ∑ x ∈ range n, (∑ j ∈ range n, y j * M x j) * if i = x then 1 else 0) -/ simp [hi]
lemma Idx.ibp (H : Idx m n J) {e d k} (h : Dk k e d) (z : ∀ i < n, A.xi (J i) e = 0) {i} (hi : i < n) :
    I3 (tu (fun l => bs m (J i l)) k (dbs m (J i k)) * d) = om (J i k) * I3 (bt m (J i) * e) := by
  rw [bt, ← tu_self _ k]
  --> ⊢ … = om (J i k) * I3 ((tu (fun k => bs m (J i k)) k) (bs m (J i k)) * e)
  set T := tu (fun l => bs m (J i l)) k
  --> ⊢ I3 (T (dbs m (J i k)) * d) = om (J i k) * I3 (T (bs m (J i k)) * e)
  simp only [bs, dbs, map_sum, sum_mul, mul_sum, map_smul, smul_mul_assoc, smul_eq_mul]
  --> ⊢ ∑ x ∈ range (m + 2), Bc m (J i k) x * I3 (T (drw x) * d) = ∑ i_1 ∈ range (m + 2), om (J i k) * (Bc m (J i k) i_1 * I3 (T (raw i_1) * e))
  refine sum_congr rfl fun r hr => ?_
  --> r : ℕ;  hr : r ∈ range (m + 2)
  --> ⊢ Bc m (J i k) r * I3 (T (drw r) * d) = om (J i k) * (Bc m (J i k) r * I3 (T (raw r) * e))
  have a := ((tu_d (fun l => bs m (J i l)) k (drw_d r)).mul h).int
  --> a : I3 ((tu (fun l => bs m (J i l)) k) (-om r • raw r) * e + (tu (fun l => bs m (J i l)) k) (drw r) * d) = (I (Measure.pi fun l => mi (if l = k then 1 else 2))) ((tu (fun l => bs m (J i l)) k) (drw r) * e) - (I (Measure.pi fun l => mi (if l = k then 0 else 2))) ((tu (fun l => bs m (J i l)) k) (drw r) * e)
  have b (s : ℕ) (hs : s < 2) : I (.pi fun l => mi (if l = k then s else 2)) (T (drw r) * e) = drw r s * I (.pi fun l => mi (if l = k then s else 2)) (T 1 * e) := by
    have := fub (fun _ => m1) (fun l => mi (if l = k then s else 2)) k (by simp +contextual [mi])
    --> this : ∀ (F : B (Fin 3 → ℝ)), (∫ (y : Fin 3 → ℝ), ∫ (t : ℝ), F (update y k t) ∂mi (if k = k then s else 2) ∂Measure.pi fun x => m1) = m1.real Set.univ * (I (Measure.pi fun l => mi (if l = k then s else 2))) F
    simp only [probReal_univ, one_mul] at this; rw [← this, ← this, if_true, mi, if_pos hs]; /-> this : ∀ (F : B (Fin 3 → ℝ)), (∫ (y : Fin 3 → ℝ), ∫ (t : ℝ), F (update y k t) ∂mi (if True then s else 2) ∂Measure.pi fun x => m1) = …  ⊢ (∫ (y : Fin 3 → ℝ), ∫ (t : ℝ), (T (drw r) * e) (update y k t) ∂Measure.dirac ↑s ∂Measure.pi fun x => m1) = (drw r) ↑s * ∫ (y : Fin 3 → ℝ), ∫ (t : ℝ), (T 1 * e) (update y k t) ∂Measure.dirac ↑s ∂Measure.pi fun x => m1 -/ simp [T, tu, mul_assoc, integral_const_mul]
  rw [b 0 two_pos, b 1 one_lt_two, map_add, map_smul, smul_mul_assoc, map_smul, smul_eq_mul, neg_mul, neg_add_eq_iff_eq_add] at a
  --> a : I3 (… * d) = om r * I3 ((tu (fun l => bs m (J i l)) k) (raw r) * e) + ((drw r) ↑1 * … (T 1 * e) - (drw r) ↑0 * … (T 1 * e))
  rw [a]; clear a b
  --> ⊢ Bc m (J i k) r * (om r * I3 ((tu (fun l => bs m (J i l)) k) (raw r) * e) + ((drw r) ↑1 * (I (Measure.pi fun l => mi (if l = k then 1 else 2))) (T 1 * e) - (drw r) ↑0 * (I (Measure.pi fun l => mi (if l = k then 0 else 2))) (T 1 * e))) = …
  rcases lt_or_ge (J i k) 2 with c | c
  --> c : J i k < 2
  · have q (s) : T (tw s) = ten fun l => tw (if l = k then s else J i l) := by
      rw [tu_eq]; congr 1; ext1 l; split_ifs with e; /-> h : Dk k e✝ d;  z : ∀ i < n, (A.xi (J i)) e✝ = 0;  l : Fin 3;  e : l = k  ⊢ tw s = tw s -/ rfl
      --> h : Dk k e✝ d;  z : ∀ i < n, (A.xi (J i)) e✝ = 0;  l : Fin 3;  e : ¬l = k
      --> ⊢ bs m (J i l) = tw (J i l)
      have := H.one i hi k l c e; /-> this : 2 ≤ J i l -/ rw [bs_hi this (H.lt i hi l), tw, if_neg this.not_gt]
    have b (s : ℕ) (hs : s < 2) : I (.pi fun l => mi (if l = k then s else 2)) (T 1 * e) = 0 := by
      obtain ⟨j, hj, e⟩ := H.opp i hi k c s hs
      --> h : Dk k e✝ d;  z : ∀ i < n, (A.xi (J i)) e✝ = 0;  j : ℕ;  hj : j < n
      --> e : J j = fun l => if l = k then s else J i l
      --> ⊢ (I (Measure.pi fun l => mi (if l = k then s else 2))) (T 1 * e✝) = 0
      rw [← z j hj, e, xi_def, ← q, tw, if_pos hs, I_def, I_def]; congr 2; ext1 l
      --> l : Fin 3  ⊢ mi (if l = k then s else 2) = mi (if l = k then s else J i l)
      split_ifs with f; rfl; /-> f : ¬l = k  ⊢ mi 2 = mi (J i l) -/ simp [mi, (H.one i hi k l c f).not_gt]
    rw [b 0 two_pos, b 1 one_lt_two]
    --> ⊢ Bc m (J i k) r * (… + ((drw r) ↑1 * 0 - (drw r) ↑0 * 0)) = …
    rcases lt_or_ge r 2 with f | f
    --> f : r < 2
    · simp [om, fr, c, f, T]; /-> ⊢ Bc m (J i k) r * ((π / 2) ^ 2 * …) = (π / 2) ^ 2 * (Bc m (J i k) r * I3 ((tu (fun l => bs m (J i l)) k) (raw r) * e)) -/ ring
    --> f : 2 ≤ r
    have : I3 (T (raw r) * e) = 0 := by
      have o := H.one i hi k
      --> o : ∀ (l : Fin 3), J i k < 2 → l ≠ k → 2 ≤ J i l
      obtain ⟨j, hj, e⟩ := H.box (fun l => (if l = k then r else J i l) - 2) (by
        --> ⊢ (fun l => (if l = k then r else J i l) - 2) ∈ mb m
        simp only [mb, Fintype.mem_piFinset]; intro l; have := H.lt i hi l; /-> l : Fin 3;  this : J i l < m + 2  ⊢ (if l = k then r else J i l) - 2 ∈ range m -/ grind)
      --> h : Dk k e✝ d;  z : ∀ i < n, (A.xi (J i)) e✝ = 0
      --> b : ∀ s < 2, (I (Measure.pi fun l => mi (if l = k then s else 2))) (T 1 * e✝) = 0;  j : ℕ;  hj : j < n
      --> e : J j = fun k_1 => (if k_1 = k then r else J i k_1) - 2 + 2  ⊢ I3 (T (raw r) * e✝) = 0
      have t := q r; rw [tw, if_neg f.not_gt] at t
      --> t : T (raw r) = ten fun l => tw (if l = k then r else J i l)
      rw [← z j hj, e, xi_cs, t, cs]; congr! 4; unfold tw; clear * - o c f; /-> ⊢ (if (if x✝ = k then r else J i x✝) < 2 then 1 else raw (if x✝ = k then r else J i x✝)) = raw ((if x✝ = k then r else J i x✝) - 2 + 2) -/ grind
    simp [T] at this; /-> this : I3 ((tu (fun l => bs m (J i l)) k) (raw r) * e) = 0 -/ simp [this, T]
  --> c : 2 ≤ J i k
  · obtain ⟨j, e⟩ := Nat.exists_eq_add_of_le' c
    --> h : Dk k e✝ d;  z : ∀ i < n, (A.xi (J i)) e✝ = 0;  j : ℕ;  e : J i k = j + 2
    --> ⊢ Bc m (J i k) r * (om r * I3 (… * e✝) + ((drw r) ↑1 * … (T 1 * e✝) - (drw r) ↑0 * … (T 1 * e✝))) = om (J i k) * (Bc m (J i k) r * I3 (T (raw r) * e✝))
    by_cases f : r = j + 2 <;> simp [e, Bc, f, drw_ap, T]
def Gm (m : ℕ) (g : B ℝ) (i j : ℕ) := I m1 (g * (bs m i * bs m j))
def G3 (m : ℕ) (g : B ℝ) (i j : ℕ) := ∑ a ∈ range m, Gm m g i (a + 2) * Gm m g j (a + 2)
def Dm (m i j : ℕ) := I m1 (dbs m i * dbs m j)
def qf (n : ℕ) (v : ℕ → ℝ) (M : ℕ → ℕ → ℝ) := ∑ i ∈ range n, ∑ j ∈ range n, v i * M i j * v j
lemma qf_add (n v M K) : qf n v (fun i j => M i j + K i j) = qf n v M + qf n v K := by simp [qf, mul_add, add_mul, sum_add_distrib]
lemma qf_sub (n v M K) : qf n v (fun i j => M i j - K i j) = qf n v M - qf n v K := by simp [qf, mul_sub, sub_mul]
lemma qf_mul (n v c M) : qf n v (fun i j => c * M i j) = c * qf n v M := by simp only [qf, mul_sum]; congr! 2; ring
lemma qf_sum {ι} (s : Finset ι) (n v) (M : ι → ℕ → ℕ → ℝ) : qf n v (fun i j => ∑ t ∈ s, M t i j) = ∑ t ∈ s, qf n v (M t) := by
  induction s using Finset.cons_induction; simp [qf]; /-> a✝¹ : ι;  h✝ : a✝¹ ∉ s✝;  a✝ : (qf n v fun i j => ∑ t ∈ s✝, M t i j) = ∑ t ∈ s✝, qf n v (M t)  ⊢ (qf n v fun i j => ∑ t ∈ cons a✝¹ s✝ h✝, M t i j) = ∑ t ∈ cons a✝¹ s✝ h✝, qf n v (M t) -/ simp [qf_add, *]
lemma qf_out (n v) (a b : ℕ → ℝ) : qf n v (fun i j => a i * b j) = (∑ i ∈ range n, v i * a i) * ∑ i ∈ range n, v i * b i := by
  rw [sum_mul_sum, qf]; congr! 2; ring
lemma qf_congr {n v M K} (h : ∀ i < n, ∀ j < n, M i j = K i j) : qf n v M = qf n v K := by
  unfold qf; congr! 4; simp_all
lemma I_qf (n) (v : ℕ → ℝ) (g : B P) (f : ℕ → B P) : I3 (g * ((∑ i ∈ range n, v i • f i) * ∑ i ∈ range n, v i • f i)) = qf n v fun i j => I3 (g * (f i * f j)) := by
  rw [sum_mul_sum]; simp [qf, mul_sum]; congr! 2; /-> a✝¹ : x✝¹ ∈ range n;  a✝ : x✝ ∈ range n  ⊢ v x✝ * (v x✝¹ * I3 (g * (f x✝¹ * f x✝))) = v x✝¹ * I3 (g * (f x✝¹ * f x✝)) * v x✝ -/ ring
def Rm (m : ℕ) (g : Fin 3 → B ℝ) (a b : Fin 3 → ℕ) := ∏ k, Gm m (g k * g k) (a k) (b k) - ∏ k, G3 m (g k) (a k) (b k)
lemma Idx.cross (H : Idx m n J) (v : ℕ → ℝ) (g) {e} (z : ∀ a ∈ mb m, I3 (cs a * e) = 0) {l} (hl : 0 < l) (t : ℝ) :
    -(t ^ 2 / l * qf n v fun i j => Rm m g (J i) (J j)) - l * I3 (e * e) ≤ 2 * t * I3 (ten g * (∑ i ∈ range n, v i • bt m (J i)) * e) := by
  refine le_trans (le_of_eq ?_) (orth_le _ _ cs (fun _ _ _ _ => cs_on ..) _ e z hl t)
  --> ⊢ … = -(t ^ 2 / l * ((I (Measure.pi fun x => m1)) (… * (ten g * ∑ i ∈ range n, v i • bt m (J i))) - ∑ i ∈ mb m, (I (Measure.pi fun x => m1)) ((ten g * ∑ i ∈ range n, v i • bt m (J i)) * cs i) ^ 2)) - l * (I (Measure.pi fun x => m1)) (e * e)
  congr 3; simp only [Rm, qf_sub]; congr 1
  --> ⊢ (qf n v fun i j => ∏ k, Gm m (g k * g k) (J i k) (J j k)) = …
  · rw [mul_mul_mul_comm, I_qf]; /-> ⊢ … = qf n v fun i j => I3 (ten g * ten g * (bt m (J i) * bt m (J j))) -/ simp only [bt, ten_mul, I_ten, Gm]
  --> ⊢ (qf n v fun i j => ∏ k, G3 m (g k) (J i k) (J j k)) = …
  simp only [G3, prod_univ_sum, qf_sum, prod_mul_distrib, qf_out, ← sq]
  --> ⊢ ∑ x ∈ Fintype.piFinset fun i => range m, (∑ i ∈ range n, v i * ∏ x_1, Gm m (g x_1) (J i x_1) (x x_1 + 2)) ^ 2 = …
  refine sum_congr rfl fun a ha => ?_
  --> a : Fin 3 → ℕ;  ha : a ∈ mb m
  --> ⊢ (∑ i ∈ range n, v i * ∏ x, Gm m (g x) (J i x) (a x + 2)) ^ 2 = (I (Measure.pi fun x => m1)) (… * cs a) ^ 2
  simp only [mul_sum, sum_mul, map_sum, mul_smul_comm, smul_mul_assoc, map_smul, bt, cs, ten_mul, I_ten, Gm, smul_eq_mul]
  --> ⊢ (∑ i ∈ range n, v i * ∏ x, (I m1) (g x * (bs m (J i x) * bs m (a x + 2)))) ^ 2 = (∑ x ∈ range n, v x * ∏ k, (I m1) (g k * bs m (J x k) * raw (a k + 2))) ^ 2
  congr! 5 with i _ k
  --> i : ℕ;  a✝¹ : i ∈ range n;  k : Fin 3;  a✝ : k ∈ univ
  --> ⊢ g k * (bs m (J i k) * bs m (a k + 2)) = g k * bs m (J i k) * raw (a k + 2)
  simp [mb] at ha; /-> ha : ∀ (a_1 : Fin 3), a a_1 < m -/ rw [bs_hi (i := a k + 2) (by simp) (by simp [ha]), mul_assoc]
def Xm (m T : ℕ) (tk nv l0 : ℝ) (c l : ℕ → ℝ) (g : ℕ → Fin 3 → B ℝ) (a b : Fin 3 → ℕ) :=
  tk * (∑ k : Fin 3, ∏ r, if r = k then Dm m (a r) (b r) else Gm m 1 (a r) (b r)) + nv * ∏ k, Gm m 1 (a k) (b k) +
  ∑ t ∈ range T, (c t * ∏ k, Gm m (g t k) (a k) (b k) - c t ^ 2 / l t * Rm m (g t) a b) -
  1 / l0 * ((tk * ∑ k, om (a k) + nv) * (tk * ∑ k, om (b k) + nv) * Rm m 1 a b)
lemma Idx.main (H : Idx m n J) {T tk nv l0 c l g} (h0 : 0 < l0) (hl : ∀ t < T, 0 < l t)
    (gap : ∀ e d, (∀ k, Dk k e (d k)) → (∀ a ∈ mb m, I3 (cs a * e) = 0) →
      (l0 + ∑ t ∈ range T, l t) * I3 (e * e) ≤ tk * TT d + nv * I3 (e * e) + ∑ t ∈ range T, c t * I3 (ten (g t) * (e * e)))
    {u} {d : Fin 3 → B P} (h : ∀ k, Dk k u (d k)) : ∃ v : ℕ → ℝ, (∀ i < n, A.xi (J i) u = ∑ j ∈ range n, v j * ∏ k, L1 (J i k) (J j k)) ∧
    (qf n v fun i j => Xm m T tk nv l0 c l g (J i) (J j)) ≤ tk * TT d + nv * I3 (u * u) + ∑ t ∈ range T, c t * I3 (ten (g t) * (u * u)) := by
  obtain ⟨v, hv⟩ := H.solve fun i => A.xi (J i) u
  --> v : ℕ → ℝ;  hv : ∀ i < n, (A.xi (J i)) u = ∑ j ∈ range n, v j * ∏ k, L1 (J i k) (J j k)
  refine ⟨v, hv, ?_⟩
  --> ⊢ (qf n v fun i j => Xm m T tk nv l0 c l g (J i) (J j)) ≤ tk * TT d + nv * I3 (u * u) + ∑ t ∈ range T, c t * I3 (ten (g t) * (u * u))
  obtain ⟨p, hp⟩ : ∃ p, ∑ i ∈ range n, v i • bt m (J i) = p := ⟨_, rfl⟩
  obtain ⟨q, hq⟩ : ∃ q : Fin 3 → B P, ∀ k, q k = ∑ i ∈ range n, v i • tu (fun l => bs m (J i l)) k (dbs m (J i k)) := ⟨_, fun _ => rfl⟩
  obtain ⟨e, rfl⟩ : ∃ e, u = p + e := ⟨u - p, by ring⟩
  --> ⊢ … ≤ tk * TT d + nv * I3 ((p + e) * (p + e)) + ∑ t ∈ range T, c t * I3 (ten (g t) * ((p + e) * (p + e)))
  obtain ⟨d, rfl⟩ : ∃ e, d = q + e := ⟨d - q, by ring⟩
  --> ⊢ … ≤ tk * TT (q + d) + nv * I3 ((p + e) * (p + e)) + …
  have D (k) : Dk k e (d k) := by
    simpa [tu_self, ← bt.eq_1, hp, ← hq] using (h k).sub (.sum (range n) v fun i => tu_d (fun l => bs m (J i l)) k (bs_d m (J i k)))
  have z (i) (hi : i < n) : A.xi (J i) e = 0 := by
    have := hv i hi
    --> this : (A.xi (J i)) (p + e) = ∑ j ∈ range n, v j * ∏ k, L1 (J i k) (J j k)
    rwa [map_add, ← hp, map_sum, sum_congr rfl fun j hj => by rw [map_smul, H.xi hi (mem_range.1 hj), smul_eq_mul], add_eq_left] at this
  have o (a) (ha : a ∈ mb m) : I3 (cs a * e) = 0 := by
    obtain ⟨i, hi, e⟩ := H.box a ha; /-> hv : ∀ i < n, (A.xi (J i)) (p + e✝) = ∑ j ∈ range n, v j * ∏ k, L1 (J i k) (J j k);  h : ∀ (k : Fin 3), Dk k (p + e✝) ((q + d) k);  D : ∀ (k : Fin 3), Dk k e✝ (d k);  z : ∀ i < n, (A.xi (J i)) e✝ = 0;  i : ℕ;  hi : i < n;  e : J i = fun k => a k + 2  ⊢ I3 (cs a * e✝) = 0 -/ rw [← xi_cs, ← e, z i hi]
  have sq (g p e : B P) : I3 (g * ((p + e) * (p + e))) = I3 (g * (p * p)) + 2 * I3 (g * p * e) + I3 (g * (e * e)) := by
    simp only [two_mul, ← map_add]; congr 1; /-> ⊢ g * ((p + e) * (p + e)) = g * (p * p) + (g * p * e + g * p * e) + g * (e * e) -/ ring
  have s1 := sq 1; simp only [one_mul] at s1
  --> s1 : ∀ (p e : B P), I3 ((p + e) * (p + e)) = I3 (p * p) + 2 * I3 (p * e) + I3 (e * e)
  have t1 : ten 1 = 1 := by ext; /-> x✝ : P  ⊢ (ten 1) x✝ = 1 x✝ -/ simp
  have a1 (g) : I3 (ten g * (p * p)) = qf n v fun i j => ∏ k, Gm m (g k) (J i k) (J j k) := by
    rw [← hp, I_qf]; /-> ⊢ (qf n v fun i j => I3 (ten g * (bt m (J i) * bt m (J j)))) = qf n v fun i j => ∏ k, Gm m (g k) (J i k) (J j k) -/ simp only [bt, ten_mul, I_ten, Gm]
  have a2 (k) : I3 (q k * q k) = qf n v fun i j => ∏ r, if r = k then Dm m (J i r) (J j r) else Gm m 1 (J i r) (J j r) := by
    rw [← one_mul (q k * q k), hq, I_qf]; simp only [one_mul, tu_eq, ten_mul, I_ten, Gm, Dm]
    --> ⊢ (qf n v fun i j => ∏ k_1, (I m1) ((if k_1 = k then dbs m (J i k) else bs m (J i k_1)) * if k_1 = k then dbs m (J j k) else bs m (J j k_1))) = qf n v fun i j => ∏ x, if x = k then (I m1) (dbs m (J i x) * dbs m (J j x)) else (I m1) (bs m (J i x) * bs m (J j x))
    congr! 4; /-> a✝ : x✝ ∈ univ  ⊢ (I m1) ((if x✝ = k then dbs m (J x✝² k) else bs m (J x✝² x✝)) * if x✝ = k then dbs m (J x✝¹ k) else bs m (J x✝¹ x✝)) = if x✝ = k then (I m1) (dbs m (J x✝² x✝) * dbs m (J x✝¹ x✝)) else (I m1) (bs m (J x✝² x✝) * bs m (J x✝¹ x✝)) -/ split_ifs <;> simp only [*]
  have a3 := H.cross (fun i => v i * (tk * ∑ k, om (J i k) + nv)) 1 o h0 1
  --> a3 : -(1 ^ 2 / l0 * qf n (fun i => v i * (tk * ∑ k, om (J i k) + nv)) fun i j => Rm m 1 (J i) (J j)) - l0 * I3 (e * e) ≤ 2 * 1 * I3 ((ten 1 * ∑ i ∈ range n, (v i * (tk * ∑ k, om (J i k) + nv)) • bt m (J i)) * e)
  have a4 (k) : I3 (q k * d k) = ∑ i ∈ range n, v i * (om (J i k) * I3 (bt m (J i) * e)) := by
    rw [hq, sum_mul, map_sum]; /-> ⊢ ∑ x ∈ range n, I3 (v x • (tu (fun l => bs m (J x l)) k) (dbs m (J x k)) * d k) = … -/ exact sum_congr rfl fun i hi => by simp [H.ibp (D k) z (mem_range.1 hi)]
  have a5 : I3 (ten 1 * (∑ i ∈ range n, (v i * (tk * ∑ k, om (J i k) + nv)) • bt m (J i)) * e) = tk * ∑ k, I3 (q k * d k) + nv * I3 (p * e) := by
    simp only [a4, Fin.sum_univ_three, t1, one_mul, ← hp, sum_mul, map_sum, ← sum_add_distrib, mul_sum, smul_mul_assoc, map_smul, smul_eq_mul]
    --> ⊢ ∑ x ∈ range n, v x * (tk * (om (J x 0) + om (J x 1) + om (J x 2)) + nv) * I3 (bt m (J x) * e) = ∑ x ∈ range n, (tk * (v x * (om (J x 0) * I3 (bt m (J x) * e)) + v x * (om (J x 1) * I3 (bt m (J x) * e)) + v x * (om (J x 2) * I3 (bt m (J x) * e))) + nv * (v x * I3 (bt m (J x) * e)))
    congr! 1; /-> a✝ : x✝ ∈ range n  ⊢ v x✝ * (tk * (om (J x✝ 0) + om (J x✝ 1) + om (J x✝ 2)) + nv) * I3 (bt m (J x✝) * e) = tk * (v x✝ * (om (J x✝ 0) * I3 (bt m (J x✝) * e)) + v x✝ * (om (J x✝ 1) * I3 (bt m (J x✝) * e)) + v x✝ * (om (J x✝ 2) * I3 (bt m (J x✝) * e))) + nv * (v x✝ * I3 (bt m (J x✝) * e)) -/ ring
  have a6 (w : ℕ → ℝ) (M) : qf n (fun i => v i * w i) M = qf n v fun i j => w i * w j * M i j := by unfold qf; congr! 2; /-> a✝¹ : x✝¹ ∈ range n;  a✝ : x✝ ∈ range n  ⊢ (fun i => v i * w i) x✝¹ * M x✝¹ x✝ * (fun i => v i * w i) x✝ = v x✝¹ * (fun i j => w i * w j * M i j) x✝¹ x✝ * v x✝ -/ ring
  rw [a5, a6, one_pow] at a3
  --> a3 : -(1 / l0 * qf n v fun i j => (tk * ∑ k, om (J i k) + nv) * (tk * ∑ k, om (J j k) + nv) * Rm m 1 (J i) (J j)) - l0 * I3 (e * e) ≤ 2 * 1 * (tk * ∑ k, I3 (q k * d k) + nv * I3 (p * e))
  have a7 := sum_le_sum fun t ht => H.cross v (g t) o (hl t (mem_range.1 ht)) (c t)
  --> a7 : ∑ i ∈ range T, (-(c i ^ 2 / l i * qf n v fun i_1 j => Rm m (g i) (J i_1) (J j)) - l i * I3 (e * e)) ≤ ∑ i ∈ range T, 2 * c i * I3 ((ten (g i) * ∑ i ∈ range n, v i • bt m (J i)) * e)
  have a8 := a1 1
  --> a8 : I3 (ten 1 * (p * p)) = qf n v fun i j => ∏ k, Gm m (1 k) (J i k) (J j k)
  have a9 := gap e d D o
  --> a9 : (l0 + ∑ t ∈ range T, l t) * I3 (e * e) ≤ tk * TT d + nv * I3 (e * e) + ∑ t ∈ range T, c t * I3 (ten (g t) * (e * e))
  simp only [Xm, qf_sub, qf_add, qf_mul, qf_sum, TT, Pi.add_apply, s1, sq, ← a2, ← a1] at a9 ⊢
  --> a9 : … ≤ tk * ∑ k, I3 (d k * d k) + nv * I3 (e * e) + …  ⊢ (long)
  simp only [hp, t1, one_mul, Pi.one_apply, mul_add (c _), mul_left_comm (c _) 2, mul_assoc (2 : ℝ), sum_add_distrib, sum_sub_distrib, sum_neg_distrib, ← mul_sum, ← sum_mul] at a7 a8 ⊢
  --> a7 : (-∑ x ∈ range T, c x ^ 2 / l x * qf n v fun i j => Rm m (g x) (J i) (J j)) - (∑ i ∈ range T, l i) * I3 (e * e) ≤ 2 * ∑ i ∈ range T, c i * I3 (ten (g i) * p * e)
  --> a8 : I3 (p * p) = qf n v fun i j => ∏ x, Gm m 1 (J i x) (J j x)  ⊢ (long)
  erw [t1, one_mul]; linarith only [a3, a7, a9]

/-! ## Step functions -/
def ind (a b : ℝ) : B ℝ := ⟨(Set.Ico a b).indicator 1, measurable_one.indicator measurableSet_Ico, 1, fun x => by
  --> ⊢ |(Set.Ico a b).indicator 1 x| ≤ 1
  unfold Set.indicator; /-> ⊢ |if x ∈ Set.Ico a b then 1 x else 0| ≤ 1 -/ split_ifs <;> simp⟩
lemma ind_ap (a b x) : ind a b x = if a ≤ x ∧ x < b then 1 else 0 := by simp [ind, Set.indicator]
lemma ind_int {a b} (h : a ≤ b) (f : ℝ → ℝ) : ∫ x, ind a b x * f x = ∫ x in a..b, f x := …  -- left out, as it's much like another proof
lemma locate (X : ℕ → ℝ) {S x} (h : X 0 ≤ x) (k : x < X S) : ∃ s < S, X s ≤ x ∧ x < X (s + 1) := by
  induction S with
  | zero => linarith
  | succ S ih => rcases lt_or_ge x (X S) with l | l; exacts [(ih l).imp fun _ h => ⟨by omega, h.2⟩, ⟨S, by omega, l, k⟩]
lemma ind_sum {X : ℕ → ℝ} (hX : Monotone X) {s x} (h : X s ≤ x ∧ x < X (s + 1)) (t) : ind (X t) (X (t + 1)) x = if t = s then 1 else 0 := by
  have := @hX (t + 1) s; have := @hX (s + 1) t; rw [ind_ap]; /-> this✝ : t + 1 ≤ s → X (t + 1) ≤ X s;  this : s + 1 ≤ t → X (s + 1) ≤ X t  ⊢ (if X t ≤ x ∧ x < X (t + 1) then 1 else 0) = if t = s then 1 else 0 -/ grind
def step (S : ℕ) (X v : ℕ → ℝ) : B ℝ := ∑ s ∈ range S, v s • ind (X s) (X (s + 1))
def Grid (S : ℕ) (X : ℕ → ℝ) := Monotone X ∧ X 0 = 0 ∧ X S = 1
variable {S : ℕ} {X : ℕ → ℝ}
lemma Grid.ap (H : Grid S X) {x} (h : x ∈ Set.Ico 0 1) : ∃ s < S, (X s ≤ x ∧ x < X (s + 1)) ∧ ∀ v, step S X v x = v s :=
  (locate X (H.2.1 ▸ h.1) (H.2.2 ▸ h.2)).imp fun s k => ⟨k.1, k.2, fun v => by simp [step, ind_sum H.1 k.2, k.1]⟩
lemma Grid.mul (H : Grid S X) (v w) : step S X v * step S X w = step S X fun s => v s * w s := by
  ext x; simp only [step, mul_ap, sum_ap, sum_mul, smul_ap]
  --> x : ℝ
  --> ⊢ ∑ i ∈ range S, v i * (ind (X i) (X (i + 1))) x * ∑ i ∈ range S, w i * (ind (X i) (X (i + 1))) x = ∑ i ∈ range S, v i * w i * (ind (X i) (X (i + 1))) x
  refine sum_congr rfl fun s hs => ?_
  --> s : ℕ;  hs : s ∈ range S
  --> ⊢ v s * (ind (X s) (X (s + 1))) x * … = v s * w s * (ind (X s) (X (s + 1))) x
  rw [ind_ap]; split_ifs with k
  --> k : X s ≤ x ∧ x < X (s + 1)
  --> ⊢ v s * 1 * ∑ i ∈ range S, w i * (ind (X i) (X (i + 1))) x = v s * w s * 1
  · simp [ind_sum H.1 k, hs]
  --> k : ¬(X s ≤ x ∧ x < X (s + 1))
  --> ⊢ v s * 0 * ∑ i ∈ range S, w i * (ind (X i) (X (i + 1))) x = v s * w s * 0
  · simp
def pr (i j : ℕ) (x : ℝ) := pp (am i) (fr i) (ph i) (am j) (fr j) (ph j) x
lemma Grid.int (H : Grid S X) (v i j) : I m1 (step S X v * (raw i * raw j)) = ∑ s ∈ range S, v s * (pr i j (X (s + 1)) - pr i j (X s)) := by
  simp only [step, sum_mul, map_sum, smul_mul_assoc, map_smul, smul_eq_mul]; congr! 2 with s hs
  --> s : ℕ;  hs : s ∈ range S
  --> ⊢ (I m1) (ind (X s) (X (s + 1)) * (raw i * raw j)) = pr i j (X (s + 1)) - pr i j (X s)
  rw [pr, pr, ← trig_int, ← ind_int (H.1 s.le_succ)]
  --> ⊢ … = ∫ (x : ℝ), (ind (X s) (X s.succ)) x * (trig (am i) (fr i) (ph i) * trig (am j) (fr j) (ph j)) x
  refine setIntegral_eq_integral_of_forall_compl_eq_zero fun x hx => ?_
  --> x : ℝ;  hx : x ∉ Set.Ico 0 1  ⊢ (ind (X s) (X (s + 1)) * (raw i * raw j)) x = 0
  rw [mul_ap, ind_ap, if_neg, zero_mul]
  --> ⊢ ¬(X s ≤ x ∧ x < X (s + 1))
  exact fun h => hx ⟨H.2.1 ▸ (H.1 s.zero_le).trans h.1, H.2.2 ▸ h.2.trans_le (H.1 (mem_range.1 hs))⟩
lemma I_bil {ι} (s : Finset ι) (a b : ι → ℝ) (g : B ℝ) (f : ι → B ℝ) :
    I m1 (g * ((∑ r ∈ s, a r • f r) * ∑ r ∈ s, b r • f r)) = ∑ r ∈ s, a r * ∑ t ∈ s, b t * I m1 (g * (f r * f t)) := by
  rw [sum_mul_sum]; simp [mul_sum]; congr! 2; /-> x✝¹ : ι;  a✝¹ : x✝¹ ∈ s;  x✝ : ι;  a✝ : x✝ ∈ s  ⊢ b x✝ * (a x✝¹ * (I m1) (g * (f x✝¹ * f x✝))) = a x✝¹ * (b x✝ * (I m1) (g * (f x✝¹ * f x✝))) -/ ring
end A
end
noncomputable section
open MeasureTheory Finset Real Filter Topology Function
open scoped BigOperators
namespace A
/-! # One-body expectations of a state, cube by cube -/
def rd (x : P) : Z3 := fun k => ⌊x k + 1 / 2⌋
@[fun_prop] lemma rd_m : Measurable rd := by unfold rd; /-> ⊢ Measurable fun x k => ⌊x k + 1 / 2⌋ -/ fun_prop
lemma rd_eq {x c} : rd x = c ↔ InC (x - pt c + hf) := by
  simp only [funext_iff, rd, Int.floor_eq_iff, InC, Pi.add_apply, Pi.sub_apply, pt, hf]; /-> ⊢ (∀ (x_1 : Fin 3), ↑(c x_1) ≤ x x_1 + 1 / 2 ∧ x x_1 + 1 / 2 < ↑(c x_1) + 1) ↔ ∀ (k : Fin 3), x k - ↑(c k) + 1 / 2 ∈ Set.Ico 0 1 -/ exact forall_congr' (by grind)
lemma rd_loc {y} (h : InC y) (c) : rd (y - hf + pt c) = c := rd_eq.2 (by simpa)
lemma rd_near (x : P) (k) : |x k - rd x k| ≤ 1 / 2 := by simpa [rd, round_eq] using abs_sub_round (x k)
lemma rd_sub (x a) : rd (x - pt a) = rd x - a := rd_eq.2 (by simpa [pt_sub] using (@rd_eq x _).1 rfl)
def mu (L : ℕ) : Measure P := ∑ c ∈ bx L, (Measure.pi fun _ => m1).map (· - hf + pt c)
instance (L) : IsFiniteMeasure (mu L) := by unfold mu; /-> ⊢ IsFiniteMeasure (∑ c ∈ bx L, Measure.map (fun x => x - hf + pt c) (Measure.pi fun x => m1)) -/ infer_instance
instance (L) : NeZero (mu L) := ⟨fun h => by
  --> ⊢ False
  have := congrArg (· Set.univ) h
  --> this : (mu L) Set.univ = 0 Set.univ
  simp only [mu, Measure.finset_sum_apply, Measure.coe_zero, Pi.zero_apply, sum_eq_zero_iff] at this
  --> this : ∀ i ∈ bx L, (Measure.map (fun x => x - hf + pt i) (Measure.pi fun x => m1)) Set.univ = 0
  have := this 0 (zero_bx _); rw [Measure.map_apply (by fun_prop) .univ] at this; /-> this : (Measure.pi fun x => m1) ((fun x => x - hf + pt 0) ⁻¹' Set.univ) = 0 -/ simp at this⟩
lemma mu_eq (L) : mu L = volume.restrict (rd ⁻¹' bx L) := by
  unfold mu; induction bx L using Finset.cons_induction with
  --> ⊢ ∑ c ∈ ∅, Measure.map (fun x => x - hf + pt c) (Measure.pi fun x => m1) = volume.restrict (rd ⁻¹' ↑∅)
  | empty => simp
  | cons c s h ih =>
    --> c : Z3;  s : Finset Z3;  h : c ∉ s
    --> ih : ∑ c ∈ s, Measure.map (fun x => x - hf + pt c) (Measure.pi fun x => m1) = volume.restrict (rd ⁻¹' ↑s)
    --> ⊢ ∑ c ∈ cons c s h, Measure.map (fun x => x - hf + pt c) (Measure.pi fun x => m1) = volume.restrict (rd ⁻¹' ↑(cons c s h))
    rw [sum_cons, ih, coe_cons, Set.insert_eq, Set.preimage_union, Measure.restrict_union (.preimage _ (by simpa)) (rd_m s.measurableSet)]
    --> ⊢ … + volume.restrict (rd ⁻¹' ↑s) = volume.restrict (rd ⁻¹' {c}) + volume.restrict (rd ⁻¹' ↑s)
    have m : MeasurePreserving fun y : P => y - hf + pt c := (measurePreserving_add_right _ _).comp (measurePreserving_sub_right _ _)
    rw [← (m.restrict_preimage (rd_m (.singleton c))).map_eq, m3_eq]; congr 3; ext; /-> x✝ : Fin 3 → ℝ  ⊢ (x✝ ∈ Set.univ.pi fun x => Set.Ico 0 1) ↔ x✝ ∈ (fun y => y - hf + pt c) ⁻¹' rd ⁻¹' {c} -/ simp [rd_eq, InC]
def loc (c : Z3) (f : B P) : B P := f.c (· - hf + pt c)
@[simp] lemma loc_ap (c f y) : loc c f y = f (y - hf + pt c) := rfl
def cut (s : Finset Z3) : B P := ⟨fun x => if rd x ∈ s then 1 else 0, .ite (rd_m s.measurableSet) (by fun_prop) (by fun_prop), 1, fun _ => by split_ifs <;> simp⟩
def lf (c : Z3) : B P →ₗ[ℝ] B P := ⟨⟨fun f => cut {c} * f.c (· - pt c + hf), fun _ _ => by ext; simp; ring⟩, fun _ _ => by ext; simp; /-> x✝ : P  ⊢ (cut {c}) x✝ * (x✝² * x✝¹ (x✝ - pt c + hf)) = x✝² * ((cut {c}) x✝ * x✝¹ (x✝ - pt c + hf)) -/ ring⟩
lemma lf_ap (c f x) : lf c f x = if rd x = c then f (x - pt c + hf) else 0 := by simp [lf, cut]
lemma lf_mul (c e f g) : lf c f * lf e g = if c = e then lf c (f * g) else 0 := by
  split_ifs <;> ext <;> simp only [mul_ap, lf_ap, zero_ap] <;> grind
lemma I3_congr {f g : B P} (h : ∀ y, InC y → f y = g y) : I3 f = I3 g := integral_congr_ae (ae_InC.mono h)
lemma I_lf (L c f u) : I (mu L) (lf c f * u) = if c ∈ bx L then I3 (f * loc c u) else 0 := by
  rw [I_def, mu, integral_finset_sum_measure fun _ _ => B.int .., ← sum_ite_eq' _ c fun c => I3 (f * loc c u)]
  --> ⊢ ∑ i ∈ bx L, ∫ (a : P), ((lf c) f * u) a ∂Measure.map (fun x => x - hf + pt i) (Measure.pi fun x => m1) = ∑ x ∈ bx L, if x = c then I3 (f * loc x u) else 0
  congr! 1 with e
  --> e : Z3;  a✝ : e ∈ bx L
  --> ⊢ ∫ (a : P), ((lf c) f * u) a ∂Measure.map (fun x => x - hf + pt e) (Measure.pi fun x => m1) = if e = c then I3 (f * loc e u) else 0
  rw [integral_map (by fun_prop) (B.m _).aestronglyMeasurable]
  --> ⊢ (∫ (x : P), ((lf c) f * u) (x - hf + pt e) ∂Measure.pi fun x => m1) = if e = c then I3 (f * loc e u) else 0
  split_ifs with h
  --> h : e = c  ⊢ (∫ (x : P), ((lf c) f * u) (x - hf + pt e) ∂Measure.pi fun x => m1) = I3 (f * loc e u)
  · exact integral_congr_ae (ae_InC.mono fun y k => by simp [lf_ap, rd_loc k, h])
  --> h : ¬e = c  ⊢ (∫ (x : P), ((lf c) f * u) (x - hf + pt e) ∂Measure.pi fun x => m1) = 0
  · exact integral_eq_zero_of_ae (ae_InC.mono fun y k => by simp [lf_ap, rd_loc k, h])
lemma Dk.loc {k u d} (h : Dk k u d) (c) : Dk k (loc c u) (loc c d) := fun y t => by
  --> ⊢ HasDerivAt (fun t => (A.loc c u) (update y k t)) ((A.loc c d) (update y k t)) t
  have e (t) : update y k t - hf + pt c = update (y - hf + pt c) k (t + (pt c k - hf k)) := by
    ext; simp [update_apply]; /-> ⊢ (if x✝ = k then t else y x✝) - hf x✝ + pt c x✝ = if x✝ = k then t + (pt c k - hf k) else y x✝ - hf x✝ + pt c x✝ -/ grind
  simp only [loc_ap, e]; /-> ⊢ HasDerivAt (fun t => u (update (y - hf + pt c) k (t + (pt c k - hf k)))) (d (update (y - hf + pt c) k (t + (pt c k - hf k)))) t -/ exact (h ..).comp_add_const
lemma xi_face (c : Z3) (J : Fin 3 → ℕ) (u) : xi J (loc c u) = xi (fun k => if J k = 1 then 0 else J k) (loc (c + fun k => if J k = 1 then 1 else 0) u) := by
  have m := measurePreserving_pi (fun k => mi (if J k = 1 then 0 else J k)) (fun k => mi (J k)) (f := fun k t => t + if J k = 1 then 1 else 0) fun k =>
    ⟨by fun_prop, by split_ifs with h; simp [h, mi]; /-> k : Fin 3;  h : ¬J k = 1  ⊢ Measure.map (fun t => t + 0) (mi (J k)) = mi (J k) -/ simp⟩
  --> m : MeasurePreserving (fun a i => a i + if J i = 1 then 1 else 0) (Measure.pi fun k => mi (if J k = 1 then 0 else J k)) (Measure.pi fun k => mi (J k))
  simp only [xi_def, I_def]; rw [← m.map_eq, integral_map m.aemeasurable (B.m _).aestronglyMeasurable]
  --> ⊢ (∫ (x : Fin 3 → ℝ), ((ten fun k => tw (J k)) * loc c u) fun i => x i + if J i = 1 then 1 else 0 ∂Measure.pi fun k => mi (if J k = 1 then 0 else J k)) = ∫ (x : Fin 3 → ℝ), ((ten fun k => tw (if J k = 1 then 0 else J k)) * loc … u) x ∂Measure.pi fun k => mi (if J k = 1 then 0 else J k)
  simp only [mul_ap, ten_ap, loc_ap]; congr 1; ext y; congr 2 <;> ext k <;> by_cases h : J k = 1 <;> simp [h, tw, pt]; /-> y : Fin 3 → ℝ;  k : Fin 3;  h : J k = 1  ⊢ y k + 1 - hf k + ↑(c k) = y k - hf k + (↑(c k) + 1) -/ ring
lemma xi_two (u) : xi (fun _ => 2) u = I3 u := (xi_cs 0 u).trans (I_congr _ (by simp [cs, raw, trig, am, fr, ph]))
structure St where
  N : ℕ
  L : ℕ
  ψ : BN N P
  d : Fin N → Fin 3 → BN N P
  hd : ∀ i x k, Dk k (sl i ψ x) (sl i (d i k) x)
  sup : ∀ x i, rd (x i) ∉ bx L → ψ x = 0 ∧ ∀ k, d i k x = 0
  S : Finset (Fin N)
  a : Anti ψ S
  a' : Anti ψ Sᶜ
  ne : S.Nonempty
  ne' : Sᶜ.Nonempty
  one : IN (mu L) (ψ * ψ) = 1
namespace St
variable (s : St)
abbrev O := Fin s.N → BN s.N P
def D : s.O →ₗ[ℝ] ℝ := ∑ i, (vol (mu s.L))⁻¹ • IN (mu s.L) ∘ₗ LinearMap.proj i
lemma D_def (Z) : s.D Z = ∑ i, (vol (mu s.L))⁻¹ * IN (mu s.L) (Z i) := by simp [D]
lemma D_mono {Z W : s.O} (h : ∀ i x, Z i x ≤ W i x) : s.D Z ≤ s.D W := by
  have := vol_pos (mu s.L)
  --> this : 0 < vol (mu s.L)
  rw [D_def, D_def]; gcongr; /-> i : Fin s.N;  a✝ : i ∈ univ  ⊢ (IN (mu s.L)) (Z i) ≤ (IN (mu s.L)) (W i) -/ exact IN_mono _ (h _)
def aa : B P →ₗ[ℝ] s.O := ⟨⟨fun f i => an (mu s.L) i f s.ψ, fun _ _ => by ext; simp [an_ap, add_mul]⟩, fun _ _ => by ext; /-> x✝¹ : Fin s.N;  x✝ : Fin s.N → P  ⊢ ({ toFun := fun f i => an (mu s.L) i f s.ψ, map_add' := ⋯ }.toFun (x✝³ • x✝²) x✝¹) x✝ = (((RingHom.id ℝ) x✝³ • { toFun := fun f i => an (mu s.L) i f s.ψ, map_add' := ⋯ }.toFun x✝²) x✝¹) x✝ -/ simp [an_ap]⟩
def G : B P →ₗ[ℝ] B P →ₗ[ℝ] ℝ := ((LinearMap.mul ℝ s.O).compl₁₂ s.aa s.aa).compr₂ s.D
lemma G_def (f g) : s.G f g = s.D (s.aa f * s.aa g) := rfl
lemma G_ga (f g) : ga (mu s.L) s.ψ f g = s.G f g := by rw [G_def, D_def]; /-> ⊢ ga (mu s.L) s.ψ f g = ∑ i, (vol (mu s.L))⁻¹ * (IN (mu s.L)) ((s.aa f * s.aa g) i) -/ exact sum_congr rfl fun _ _ => Ro_eq ..
lemma G_comm (f g) : s.G f g = s.G g f := by rw [G_def, mul_comm, G_def]
lemma G_nn (f) : 0 ≤ s.G f f := by rw [← G_ga]; /-> ⊢ 0 ≤ ga (mu s.L) s.ψ f f -/ exact sum_nonneg fun _ _ => gi_nn ..
lemma G_le (f) : s.G f f ≤ 2 * I (mu s.L) (f * f) := by rw [← G_ga]; /-> ⊢ ga (mu s.L) s.ψ f f ≤ 2 * (I (mu s.L)) (f * f) -/ exact pauli3 _ s.a s.a' s.one _
lemma G_cs (f g) {l : ℝ} (h : 0 < l) : |2 * s.G f g| ≤ l * s.G f f + 1 / l * s.G g g := by
  have a := s.G_nn (l • f + g); have b := s.G_nn (l • f - g)
  --> a : 0 ≤ (s.G (l • f + g)) (l • f + g);  b : 0 ≤ (s.G (l • f - g)) (l • f - g)
  simp [s.G_comm g f] at a b
  --> a : 0 ≤ l * (l * (s.G f) f + (s.G f) g) + (l * (s.G f) g + (s.G g) g)
  --> b : l * (s.G f) g ≤ l * (l * (s.G f) f - (s.G f) g) + (s.G g) g
  rw [abs_le]; /-> ⊢ -(l * (s.G f) f + 1 / l * (s.G g) g) ≤ 2 * (s.G f) g ∧ 2 * (s.G f) g ≤ l * (s.G f) f + 1 / l * (s.G g) g -/ constructor <;> field_simp <;> linarith
def XB (c : Z3) (J : Fin 3 → ℕ) (F : s.O) : s.O := fun i =>
  B.pint (.pi fun k => mi (J k)) ((ten fun k => tw (J k)).c Prod.snd * (F i).c fun p => update p.1 i (p.2 - hf + pt c))
lemma XB_ap (c J F i x) : s.XB c J F i x = xi J (loc c (sl i (F i) x)) := rfl
def X (c J) := s.XB c J fun _ => s.ψ
def Y (F : s.O) (c : Z3) := s.XB c (fun _ => 2) F
def rho (V : B P) : s.O := fun i => co i V * (s.ψ * s.ψ)
def tau : s.O := fun i => ∑ k, s.d i k * s.d i k
def Nc (V : B P) (c : Z3) := s.D (s.Y (s.rho V) c)
def Tc (c : Z3) := s.D (s.Y s.tau c)
def u (c i x) := loc c (sl i s.ψ x)
lemma X_ap (c J i x) : s.X c J i x = xi J (s.u c i x) := rfl
lemma N_ap (V c i x) : s.Y (s.rho V) c i x = I3 (loc c V * (s.u c i x * s.u c i x)) := by
  rw [Y, XB_ap, xi_two]; /-> ⊢ I3 (loc c (sl i (s.rho V i) x)) = I3 (loc c V * (s.u c i x * s.u c i x)) -/ exact I_congr _ (by simp [rho, u])
lemma T_ap (c i x) : s.Y s.tau c i x = TT fun k => loc c (sl i (s.d i k) x) := by
  rw [Y, XB_ap, xi_two, TT, ← map_sum]; /-> ⊢ I3 (loc c (sl i (s.tau i) x)) = I3 (∑ x_1, loc c (sl i (s.d i x_1) x) * loc c (sl i (s.d i x_1) x)) -/ exact I_congr _ (by simp [tau])
lemma N_nn (c) : 0 ≤ s.Nc 1 c := by
  rw [← s.D.map_zero]; /-> ⊢ s.D 0 ≤ s.Nc 1 c -/ exact s.D_mono fun i x => by rw [N_ap]; /-> i : Fin s.N;  x : Fin s.N → P  ⊢ (0 i) x ≤ I3 (loc c 1 * (s.u c i x * s.u c i x)) -/ exact I_nn _ (by simp [mul_self_nonneg])
lemma T_nn (c) : 0 ≤ s.Tc c := by
  rw [← s.D.map_zero]; /-> ⊢ s.D 0 ≤ s.Tc c -/ exact s.D_mono fun i x => by rw [T_ap]; /-> i : Fin s.N;  x : Fin s.N → P  ⊢ (0 i) x ≤ TT fun k => loc c (sl i (s.d i k) x) -/ exact sum_nonneg fun _ _ => I_sq ..
lemma Y_sum (F : s.O) (h : ∀ x i, rd (x i) ∉ bx s.L → F i x = 0) : HasSum (fun c => s.D (s.Y F c)) (∑ i, IN (mu s.L) (F i)) := by
  convert hasSum_sum_of_ne_finset_zero (L := .unconditional _) (f := fun c => s.D (s.Y F c)) (s := bx s.L) fun c hc => ?_ using 1
  --> ⊢ ∑ i, (IN (mu s.L)) (F i) = ∑ b ∈ bx s.L, s.D (s.Y F b)
  · have : ∑ c ∈ bx s.L, s.Y F c = fun i => an (mu s.L) i 1 (F i) := by
      ext i x; rw [an_ap, one_mul, I_def, mu, integral_finset_sum_measure fun _ _ => B.int .., Finset.sum_apply, sum_ap]
      --> i : Fin s.N;  x : Fin s.N → P
      --> ⊢ ∑ i_1 ∈ bx s.L, (s.Y F i_1 i) x = ∑ i_1 ∈ bx s.L, ∫ (a : P), (sl i (F i) x) a ∂Measure.map (fun x => x - hf + pt i_1) (Measure.pi fun x => m1)
      congr! 1; rw [integral_map (by fun_prop) (B.m _).aestronglyMeasurable, Y, XB_ap, xi_two]; /-> x✝ : Z3;  a✝ : x✝ ∈ bx s.L  ⊢ I3 (loc x✝ (sl i (F i) x)) = ∫ (x_1 : P), (sl i (F i) x) (x_1 - hf + pt x✝) ∂Measure.pi fun x => m1 -/ rfl
    rw [← map_sum s.D, this, D_def]; /-> ⊢ ∑ i, (IN (mu s.L)) (F i) = ∑ i, (vol (mu s.L))⁻¹ * (IN (mu s.L)) (an (mu s.L) i 1 (F i)) -/ simp [IN_an, (vol_pos (mu s.L)).ne', show ∀ i : Fin s.N, co i (1 : B P) = 1 from fun _ => rfl]
  --> c : Z3;  hc : c ∉ bx s.L  ⊢ s.D (s.Y F c) = 0
  · rw [← s.D.map_zero]; congr 1; ext i x
    --> i : Fin s.N;  x : Fin s.N → P  ⊢ (s.Y F c i) x = (0 i) x
    rw [Y, XB_ap, xi_two, I3_congr (g := 0) fun y k => h _ _ (by simpa [rd_loc k])]; /-> ⊢ I3 0 = (0 i) x -/ simp
lemma N_sum (V) : HasSum (s.Nc V) (∑ i, IN (mu s.L) (s.rho V i)) := s.Y_sum _ fun x i h => by simp [rho, s.sup x i h]
lemma T_sum : HasSum s.Tc (∑ i, IN (mu s.L) (s.tau i)) := s.Y_sum _ fun x i h => by simp [tau, s.sup x i h]
lemma X_far {c} (h : c ∉ bx (s.L + 1)) (J) : s.X c J = 0 := by
  ext i x
  --> i : Fin s.N;  x : Fin s.N → P  ⊢ (s.X c J i) x = (0 i) x
  have : ∀ᵐ y ∂Measure.pi fun k => mi (if J k = 1 then 0 else J k), InC y := ae_all_iff.2 fun k =>
    Measure.tendsto_eval_ae_ae.eventually (p := (· ∈ Set.Ico (0 : ℝ) 1)) (by
      --> k : Fin 3  ⊢ ∀ᵐ (y : ℝ) ∂mi (if J k = 1 then 0 else J k), y ∈ Set.Ico 0 1
      rcases J k with _ | _ | j; simp [mi]; simp [mi]; /-> j : ℕ  ⊢ ∀ᵐ (y : ℝ) ∂mi (if j + 1 + 1 = 1 then 0 else j + 1 + 1), y ∈ Set.Ico 0 1 -/ simpa [mi, m1] using ae_restrict_mem (μ := volume) (measurableSet_Ico (a := (0 : ℝ)) (b := 1)))
  rw [X_ap, u, xi_face]
  --> ⊢ (xi fun k => if J k = 1 then 0 else J k) (loc (c + fun k => if J k = 1 then 1 else 0) (sl i s.ψ x)) = (0 i) x
  refine integral_eq_zero_of_ae (this.mono fun y k => mul_eq_zero_of_right _ (s.sup _ i ?_).1)
  --> y : P;  k : InC y
  --> ⊢ rd (update x i ((fun x => x - hf + pt (c + fun k => if J k = 1 then 1 else 0)) y) i) ∉ bx s.L
  simp only [update_self, rd_loc k, mem_bx, Pi.add_apply] at h ⊢
  --> h : ¬∀ (k : Fin 3), -↑(s.L + 1) ≤ c k ∧ c k ≤ ↑(s.L + 1)
  --> ⊢ ¬∀ (k : Fin 3), (-↑s.L ≤ c k + if J k = 1 then 1 else 0) ∧ (c k + if J k = 1 then 1 else 0) ≤ ↑s.L
  exact fun e => h fun k => by have := e k; /-> e : ∀ (k : Fin 3), (-↑s.L ≤ c k + if J k = 1 then 1 else 0) ∧ (c k + if J k = 1 then 1 else 0) ≤ ↑s.L;  k : Fin 3;  this : (-↑s.L ≤ c k + if J k = 1 then 1 else 0) ∧ (c k + if J k = 1 then 1 else 0) ≤ ↑s.L  ⊢ -↑(s.L + 1) ≤ c k ∧ c k ≤ ↑(s.L + 1) -/ split_ifs at this <;> omega
lemma aa_lf (c f i x) : s.aa (lf c f) i x = I3 (f * s.u c i x) := by
  refine (an_ap ..).trans ?_
  --> ⊢ (I (mu s.L)) ((lf c) f * sl i s.ψ x) = I3 (f * s.u c i x)
  rw [I_lf]; split_ifs with h; /-> h : c ∈ bx s.L  ⊢ I3 (f * loc c (sl i s.ψ x)) = I3 (f * s.u c i x) -/ rfl
  --> h : c ∉ bx s.L  ⊢ 0 = I3 (f * s.u c i x)
  rw [I3_congr (g := 0) fun y k => mul_eq_zero_of_right _ (s.sup _ i (by simpa [rd_loc k])).1]; /-> ⊢ 0 = I3 0 -/ simp
lemma aa_cs (c n) : s.aa (lf c (cs n)) = s.X c fun k => n k + 2 := by ext; /-> x✝¹ : Fin s.N;  x✝ : Fin s.N → P  ⊢ (s.aa ((lf c) (cs n)) x✝¹) x✝ = (s.X c (fun k => n k + 2) x✝¹) x✝ -/ rw [aa_lf, X_ap, xi_cs]
lemma rem (c) (t : Finset ℕ) (n : ℕ → Fin 3 → ℕ) (hn : Set.InjOn n t) (F y) {l : ℝ} (hl : 0 < l) (z : ℝ) :
    z * ∑ j ∈ t, I3 (F * cs (n j)) * s.G (lf c (cs (n j))) y - (z / 2) ^ 2 / l * (I3 (F * F) - ∑ j ∈ t, I3 (F * cs (n j)) ^ 2) * s.G y y -
      l * (s.Nc 1 c - ∑ j ∈ t, s.G (lf c (cs (n j))) (lf c (cs (n j)))) ≤ z * s.G (lf c F) y := by
  have m (r : ℝ) (Z) : r * s.D Z = s.D (r • Z) := by simp
  simp only [G_def, Nc, m, ← map_sum s.D, ← map_sub s.D]
  --> ⊢ s.D (z • ∑ x ∈ t, I3 (F * cs (n x)) • (s.aa ((lf c) (cs (n x))) * s.aa y) - ((z / 2) ^ 2 / l * …) • (s.aa y * s.aa y) - l • (s.Y (s.rho 1) c - ∑ x ∈ t, s.aa ((lf c) (cs (n x))) * s.aa ((lf c) (cs (n x))))) ≤ s.D (z • (s.aa ((lf c) F) * s.aa y))
  refine s.D_mono fun i x => ?_
  --> i : Fin s.N;  x : Fin s.N → P  ⊢ (… i) x ≤ ((z • (s.aa ((lf c) F) * s.aa y)) i) x
  simp only [Pi.sub_apply, Pi.smul_apply, Pi.mul_apply, Finset.sum_apply, sub_ap, smul_ap, mul_ap, sum_ap, aa_lf, N_ap, show loc c 1 = 1 from rfl, one_mul]
  --> ⊢ z * ∑ i_1 ∈ t, I3 (F * cs (n i_1)) * (I3 (cs (n i_1) * s.u c i x) * (s.aa y i) x) - (z / 2) ^ 2 / l * … * ((s.aa y i) x * (s.aa y i) x) - l * (I3 (s.u c i x * s.u c i x) - ∑ x_1 ∈ t, I3 (cs (n x_1) * s.u c i x) * I3 (cs (n x_1) * s.u c i x)) ≤ z * (I3 (F * s.u c i x) * (s.aa y i) x)
  generalize s.u c i x = u, s.aa y i x = v
  --> u : B P;  v : ℝ
  --> ⊢ z * ∑ i ∈ t, I3 (F * cs (n i)) * (I3 (cs (n i) * u) * v) - … * (v * v) - l * (I3 (u * u) - ∑ x ∈ t, I3 (cs (n x) * u) * I3 (cs (n x) * u)) ≤ z * (I3 (F * u) * v)
  have o : ∀ i ∈ t, ∀ j ∈ t, I3 (cs (n i) * cs (n j)) = if i = j then 1 else 0 := fun i hi j hj => by simp only [cs_on, hn.eq_iff hi hj]
  obtain ⟨a, b⟩ := bessel _ t _ o u
  --> a : ∀ i ∈ t, (I (Measure.pi fun x => m1)) (cs (n i) * (u - ∑ i ∈ t, (I (Measure.pi fun x => m1)) (u * cs (n i)) • cs (n i))) = 0
  --> b : (I (Measure.pi fun x => m1)) ((u - ∑ i ∈ t, (I (Measure.pi fun x => m1)) (u * cs (n i)) • cs (n i)) * (u - ∑ i ∈ t, (I (Measure.pi fun x => m1)) (u * cs (n i)) • cs (n i))) = (I (Measure.pi fun x => m1)) (u * u) - ∑ i ∈ t, (I (Measure.pi fun x => m1)) (u * cs (n i)) ^ 2
  have := orth_le _ t _ o F _ a hl (z / 2 * v)
  rw [b, mul_sub F] at this
  --> this : -((z / 2 * v) ^ 2 / l * ((I (Measure.pi fun x => m1)) (F * F) - ∑ i ∈ t, (I (Measure.pi fun x => m1)) (F * cs (n i)) ^ 2)) - l * ((I (Measure.pi fun x => m1)) (u * u) - ∑ i ∈ t, (I (Measure.pi fun x => m1)) (u * cs (n i)) ^ 2) ≤ 2 * (z / 2 * v) * (I (Measure.pi fun x => m1)) (F * u - F * ∑ i ∈ t, (I (Measure.pi fun x => m1)) (u * cs (n i)) • cs (n i))
  simp only [mul_sum _ _ F, mul_smul_comm, map_sub, map_sum, map_smul, smul_eq_mul, mul_comm (I _ (u * _))] at this
  --> this : … ≤ 2 * (z / 2 * v) * ((I (Measure.pi fun x => m1)) (F * u) - ∑ x ∈ t, (I (Measure.pi fun x => m1)) (F * cs (n x)) * (I (Measure.pi fun x => m1)) (u * cs (n x)))
  simp only [← mul_assoc, ← sum_mul, mul_comm (cs _) u, ← sq (I _ _)]; simp only [mul_comm (I3 (u * _)), I3] at this ⊢; /-> ⊢ (z * ∑ x ∈ t, (I (Measure.pi fun x => m1)) (F * cs (n x)) * (I (Measure.pi fun x => m1)) (u * cs (n x))) * v - (z / 2) ^ 2 / l * ((I (Measure.pi fun x => m1)) (F * F) - ∑ x ∈ t, (I (Measure.pi fun x => m1)) (F * cs (n x)) ^ 2) * v * v - l * ((I (Measure.pi fun x => m1)) (u * u) - ∑ x ∈ t, (I (Measure.pi fun x => m1)) (u * cs (n x)) ^ 2) ≤ z * (I (Measure.pi fun x => m1)) (F * u) * v -/ linear_combination this
def fm (n : ℕ) (Z : ℕ → s.O) (M : ℕ → ℕ → ℝ) := ∑ i ∈ range n, ∑ j ∈ range n, M i j * s.D (Z i * Z j)
lemma fm_le {n Z M} {W : s.O} (h : ∀ i x, qf n (fun j => (Z j : s.O) i x) M ≤ W i x) : s.fm n Z M ≤ s.D W := by
  refine le_trans (by simp [fm]) (s.D_mono (Z := ∑ i ∈ range n, ∑ j ∈ range n, M i j • (Z i * Z j)) fun i x => le_trans (le_of_eq ?_) (h i x))
  --> i : Fin s.N;  x : Fin s.N → P
  --> ⊢ ((∑ i ∈ range n, ∑ j ∈ range n, M i j • (Z i * Z j)) i) x = qf n (fun j => (Z j i) x) M
  simp [qf]; congr! 2; /-> a✝¹ : x✝¹ ∈ range n;  a✝ : x✝ ∈ range n  ⊢ M x✝¹ x✝ * ((Z x✝¹ i) x * (Z x✝ i) x) = (Z x✝¹ i) x * M x✝¹ x✝ * (Z x✝ i) x -/ ring
lemma fm_mono {n M K} (h : ∀ v, qf n v M ≤ qf n v K) (Z) : s.fm n Z M ≤ s.fm n Z K := by
  simpa [fm, sub_mul] using s.fm_le (n := n) (Z := Z) (M := fun i j => M i j - K i j) (W := 0) (by simp [qf_sub, h])
lemma cell {n Q} {J : ℕ → Fin 3 → ℕ} {t v : ℝ} {V : B P} (c)
    (h : ∀ u d, (∀ k, Dk k u (d k)) → qf n (fun l => xi (J l) u) Q ≤ t * TT d + v * I3 (u * u) + I3 (loc c V * (u * u))) :
    s.fm n (fun l => s.X c (J l)) Q ≤ t * s.Tc c + v * s.Nc 1 c + s.Nc V c := by
  refine (s.fm_le (W := t • s.Y s.tau c + v • s.Y (s.rho 1) c + s.Y (s.rho V) c) fun i x => ?_).trans (by simp [Tc, Nc])
  --> i : Fin s.N;  x : Fin s.N → P
  --> ⊢ qf n (fun j => (s.X c (J j) i) x) Q ≤ ((t • s.Y s.tau c + v • s.Y (s.rho 1) c + s.Y (s.rho V) c) i) x
  simpa [N_ap, T_ap, X_ap, show loc c 1 = 1 from rfl] using h (s.u c i x) _ fun k => (s.hd i x k).loc c
lemma N_ge {V : B P} {r c} (h : ∀ y, InC y → r ≤ V (y - hf + pt c)) : r * s.Nc 1 c ≤ s.Nc V c := by
  rw [Nc, ← smul_eq_mul, ← map_smul]; refine s.D_mono fun i x => ?_
  --> i : Fin s.N;  x : Fin s.N → P  ⊢ ((r • s.Y (s.rho 1) c) i) x ≤ (s.Y (s.rho V) c i) x
  rw [Pi.smul_apply, smul_ap, N_ap, N_ap, ← smul_eq_mul, ← map_smul]
  --> ⊢ I3 (r • (loc c 1 * (s.u c i x * s.u c i x))) ≤ I3 (loc c V * (s.u c i x * s.u c i x))
  exact I3_mono fun y k => by simpa using mul_le_mul_of_nonneg_right (h y k) (mul_self_nonneg _)
lemma N_add (V W c) : s.Nc (V + W) c = s.Nc V c + s.Nc W c := by
  simp only [Nc, ← map_add]; congr 1; ext; /-> x✝¹ : Fin s.N;  x✝ : Fin s.N → P  ⊢ (s.Y (s.rho (V + W)) c x✝¹) x✝ = ((s.Y (s.rho V) c + s.Y (s.rho W) c) x✝¹) x✝ -/ simp [N_ap, show loc c (V + W) = loc c V + loc c W from rfl, add_mul]
lemma N_fsum {ι} (t : Finset ι) (V : ι → B P) (c) : s.Nc (∑ a ∈ t, V a) c = ∑ a ∈ t, s.Nc (V a) c :=
  map_sum (AddMonoidHom.mk' (s.Nc · c) fun _ _ => s.N_add ..) V t
lemma G_N (c n) : s.G (lf c (cs n)) (lf c (cs n)) ≤ s.Nc 1 c := by
  simpa using s.rem c {0} (fun _ => n) (by simp) 0 0 one_pos 0
end St
end A
end
noncomputable section
open MeasureTheory Finset Real Filter Topology Function
open scoped BigOperators
namespace A
/-! # Rescaling, and removing the Coulomb singularity -/
abbrev Cf (N : ℕ) := Fin N → P
variable {N n : ℕ}
def cou (x : P) := 1 / √(nsq x)
def chg (σ : Sample n) : Fin N ⊕ Ix n → ℝ := Sum.elim (fun _ => 1) fun a => -((σ a : ℕ) + 1)
def plc (x : Cf N) : Fin N ⊕ Ix n → P := Sum.elim x fun a => pt (pos a)
def pot (K : P → ℝ) (σ : Sample n) (x : Cf N) := (∑ i, ∑ j ∈ {i}ᶜ, chg σ i * chg σ j * K (plc x i - plc x j)) / 2
def dd (ψ : Cf N → ℝ) (i : Fin N) (k : Fin 3) (x : Cf N) := fderiv ℝ ψ x (Pi.single i (Pi.single k 1))
def En (V ψ : Cf N → ℝ) := (∫ x, ∑ i, ∑ k, dd ψ i k x ^ 2) / 2.7 + ∫ x, V x * ψ x ^ 2
def IsS (r : ℕ∞) (ψ : Cf N → ℝ) := ContDiff ℝ r ψ ∧ HasCompactSupport ψ ∧
  (∀ i j : Fin N, i ≠ j → (i.val < N / 2 ↔ j.val < N / 2) → ∀ x, ψ (x ∘ Equiv.swap i j) = -ψ x) ∧ ∫ x, ψ x ^ 2 = 1
lemma sum_off {ι} [Fintype ι] [DecidableEq ι] (i : ι) (f : ι → ℝ) : ∑ j ∈ {i}ᶜ, f j = ∑ j, f j - f i := by
  rw [Fintype.sum_eq_add_sum_compl i]; ring
lemma pot_eq {K : P → ℝ} (h : ∀ x y, K (x - y) = K (y - x)) (σ : Sample n) (x : Cf N) : pot K σ x = (∑ i, ∑ j ∈ {i}ᶜ, K (x i - x j)) / 2 -
    ∑ i, ∑ a, ((σ a : ℕ) + 1) * K (x i - pt (pos a)) + (∑ a, ∑ b ∈ {a}ᶜ, ((σ a : ℕ) + 1) * ((σ b : ℕ) + 1) * K (pt (pos a) - pt (pos b))) / 2 := by
  simp only [pot, sum_off, Fintype.sum_sum_type, chg, plc, Sum.elim_inl, Sum.elim_inr, sum_add_distrib, sum_sub_distrib, h (pt _) (x _), mul_one, one_mul, neg_mul, mul_neg, neg_neg, sum_neg_distrib]
  rw [sum_comm (γ := Ix n) (α := Fin N)]; ring
lemma form_eq (a j) : form a j = (a.val + 1, 0) := by
  have : (!₂[0, 0, 0] : Space) = 0 := by ext i; /-> i : Fin 3  ⊢ !₂[0, 0, 0].ofLp i = WithLp.ofLp 0 i -/ fin_cases i <;> rfl
  fin_cases a <;> simp [form, this]
def sc : P ≃L[ℝ] Space := ((LinearEquiv.smulOfNeZero ℝ P 1.35 (by norm_num)).trans (WithLp.linearEquiv 2 ℝ P).symm).toContinuousLinearEquiv
lemma sc_ap (x k) : sc x k = 1.35 * x k := rfl
def scN : Cf N ≃L[ℝ] (Fin N → Space) := .piCongrRight fun _ => sc
lemma coul_eq (σ : Sample n) (x : Cf N) : pot cou σ x = 1.35 * coulomb (nuclei σ) (scN x) := by
  have a (x y) : ‖sc x - sc y‖⁻¹ = cou (x - y) * 1.35⁻¹ := by
    rw [← map_sub, EuclideanSpace.norm_eq]; simp only [norm_eq_abs, sq_abs, sc_ap, mul_pow, ← mul_sum]
    --> ⊢ (√(1.35 ^ 2 * ∑ i, (x - y) i ^ 2))⁻¹ = cou (x - y) * 1.35⁻¹
    rw [sqrt_mul (by norm_num), sqrt_sq (by norm_num)]; /-> ⊢ (1.35 * √(∑ i, (x - y) i ^ 2))⁻¹ = cou (x - y) * 1.35⁻¹ -/ simp [cou, nsq]
  have b (c) : nuclei σ c = (((σ c.1 : ℕ) : ℝ) + 1, sc (pt (pos c.1))) := by
    simp [nuclei, form_eq]; ext k; /-> k : Fin 3  ⊢ (∑ k, ↑↑(c.1 k) • edge k).ofLp k = (sc (pt (pos c.1))).ofLp k -/ fin_cases k <;> simp [sc_ap, pt, pos, edge, Fin.sum_univ_three] <;> ring
  have h (x y) : cou (x - y) = cou (y - x) := by rw [cou, nsq_comm, cou]
  have c : ∑ i, ∑ j ∈ {i}ᶜ, cou (x i - x j) = 2 * ∑ i, ∑ j ∈ Iio i, cou (x i - x j) := by
    simp only [← Ioi_disjUnion_Iio, sum_disjUnion, sum_add_distrib, two_mul]; congr 1
    --> ⊢ ∑ x_1, ∑ x_2 > x_1, cou (x x_1 - x x_2) = ∑ i, ∑ j < i, cou (x i - x j)
    rw [sum_comm' (t' := univ) (s' := fun j => Iio j) (by simp)]; congr! 2; /-> x✝¹ : Fin N;  a✝¹ : x✝¹ ∈ univ;  x✝ : Fin N;  a✝ : x✝ ∈ Iio x✝¹  ⊢ cou (x x✝ - x x✝¹) = cou (x x✝¹ - x x✝) -/ apply h
  rw [pot_eq h, c]
  --> ⊢ (2 * ∑ i, ∑ j < i, cou (x i - x j)) / 2 - ∑ i, ∑ a, (↑↑(σ a) + 1) * cou (x i - pt (pos a)) + (∑ a, ∑ b ∈ {a}ᶜ, (↑↑(σ a) + 1) * (↑↑(σ b) + 1) * cou (pt (pos a) - pt (pos b))) / 2 = 1.35 * coulomb (nuclei σ) (scN x)
  simp only [coulomb, b, show ∀ i, scN x i = sc (x i) from fun _ => rfl, div_eq_mul_inv, a, ← mul_assoc, ← sum_mul]
  --> ⊢ (2 * ∑ i, ∑ j < i, cou (x i - x j)) * 2⁻¹ - … + … * 2⁻¹ = 1.35 * ((∑ i, ∑ i_1 < i, 1 * cou (x i - x i_1)) * 1.35⁻¹ - (∑ i, ∑ i_1, (↑↑(σ i_1.1) + 1) * cou (x i - pt (pos i_1.1))) * 1.35⁻¹ + (∑ i, ∑ i_1 ∈ {i}ᶜ, (↑↑(σ i.1) + 1) * (↑↑(σ i_1.1) + 1) * cou (pt (pos i.1) - pt (pos i_1.1))) * 1.35⁻¹ * 2⁻¹)
  simp only [sum_off, Fintype.sum_prod_type, Fin.sum_univ_one, sum_sub_distrib, one_mul]; linarith only
lemma transfer (N : ℕ) : ∃ c ≠ (0 : ℝ), ∀ ψ, (IsState N (N / 2) ψ ↔ IsS ⊤ fun x => c * ψ (scN x)) ∧
    ∀ σ : Sample n, En (pot cou σ) (fun x => c * ψ (scN x)) = 1.35 * energy (coulomb (nuclei σ)) ψ := by
  obtain ⟨c, hc, h⟩ : ∃ c ≠ (0 : ℝ), ∀ f : (Fin N → Space) → ℝ, ∫ x, f x = ∫ x, c ^ 2 * f (scN x) := by
    have : (volume : Measure (Cf N)).IsAddHaarMeasure := Measure.pi.isAddHaarMeasure _
    have : (volume : Measure (Fin N → Space)).IsAddHaarMeasure := Measure.pi.isAddHaarMeasure _
    have e := Measure.isAddLeftInvariant_eq_smul volume (volume.map (@scN N))
    --> e : volume = volume.addHaarScalarFactor (Measure.map (⇑scN) volume) • Measure.map (⇑scN) volume
    have p := Measure.addHaarScalarFactor_pos_of_isAddHaarMeasure volume (volume.map (@scN N))
    --> p : 0 < volume.addHaarScalarFactor (Measure.map (⇑scN) volume)
    generalize Measure.addHaarScalarFactor volume (volume.map (@scN N)) = c at e p
    --> c : NNReal;  e : volume = c • Measure.map (⇑scN) volume;  p : 0 < c
    refine ⟨√c, by positivity, fun f => ?_⟩
    --> f : (Fin N → Space) → ℝ  ⊢ ∫ (x : Fin N → Space), f x = ∫ (x : Cf N), √↑c ^ 2 * f (scN x)
    rw [e, integral_smul_nnreal_measure, integral_const_mul, sq_sqrt c.coe_nonneg]
    --> ⊢ c • ∫ (x : Fin N → Space), f x ∂Measure.map (⇑scN) volume = ↑c * ∫ (a : Cf N), f (scN a)
    exact congrArg _ (scN.toHomeomorph.measurableEmbedding.integral_map f)
  refine ⟨c, hc, fun ψ => ⟨and_congr ?_ (and_congr ?_ (and_congr ?_ (by simp only [h, mul_pow]))), fun σ => ?_⟩⟩
  --> ψ : (Fin N → Space) → ℝ  ⊢ ContDiff ℝ (↑⊤) ψ ↔ ContDiff ℝ ↑⊤ fun x => c * ψ (scN x)
  · refine ⟨fun h => contDiff_const.mul (h.comp scN.contDiff), fun h => ?_⟩
    --> h : ContDiff ℝ ↑⊤ fun x => c * ψ (scN x)  ⊢ ContDiff ℝ (↑⊤) ψ
    simpa [hc] using (h.comp scN.symm.contDiff).div_const c
  --> ψ : (Fin N → Space) → ℝ  ⊢ HasCompactSupport ψ ↔ HasCompactSupport fun x => c * ψ (scN x)
  · refine ⟨fun h => (h.comp_homeomorph scN.toHomeomorph).mul_left, fun h => ?_⟩
    --> h : HasCompactSupport fun x => c * ψ (scN x)  ⊢ HasCompactSupport ψ
    simpa [hc, comp_def] using (h.comp_homeomorph scN.symm.toHomeomorph).comp_left (g := (· / c)) (by simp)
  --> ψ : (Fin N → Space) → ℝ
  --> ⊢ (∀ (i j : Fin N), i ≠ j → (↑i < N / 2 ↔ ↑j < N / 2) → ∀ (x : Fin N → Space), ψ (x ∘ ⇑(Equiv.swap i j)) = -ψ x) ↔ ∀ (i j : Fin N), i ≠ j → (↑i < N / 2 ↔ ↑j < N / 2) → ∀ (x : Fin N → P), (fun x => c * ψ (scN x)) (x ∘ ⇑(Equiv.swap i j)) = -(fun x => c * ψ (scN x)) x
  · refine forall₄_congr fun i j _ _ => ?_
    --> i j : Fin N;  x✝¹ : i ≠ j;  x✝ : ↑i < N / 2 ↔ ↑j < N / 2
    --> ⊢ (∀ (x : Fin N → Space), ψ (x ∘ ⇑(Equiv.swap i j)) = -ψ x) ↔ …
    simp only [scN.surjective.forall, ← mul_neg, mul_right_inj' hc]; /-> ⊢ (∀ (x : Cf N), ψ (scN x ∘ ⇑(Equiv.swap i j)) = -ψ (scN x)) ↔ ∀ (x : Fin N → P), ψ (scN (x ∘ ⇑(Equiv.swap i j))) = -ψ (scN x) -/ rfl
  --> ψ : (Fin N → Space) → ℝ;  σ : Sample n
  have d (i k x) : dd (fun x => c * ψ (scN x)) i k x = c * (1.35 * fderiv ℝ ψ (scN x) (Pi.single i (EuclideanSpace.single k 1))) := by
    change fderiv ℝ (c • (ψ ∘ scN)) x _ = _
    --> ⊢ (fderiv ℝ (c • ψ ∘ ⇑scN) x) (Pi.single i (Pi.single k 1)) = …
    rw [fderiv_const_smul_field, Pi.smul_apply, scN.comp_right_fderiv, ← smul_eq_mul (1.35 : ℝ), ← map_smul]
    --> ⊢ (c • fderiv ℝ ψ (scN x) ∘SL ↑scN) (Pi.single i (Pi.single k 1)) = c * (fderiv ℝ ψ (scN x)) (1.35 • Pi.single i (EuclideanSpace.single k 1))
    refine congrArg (fun v => c * fderiv ℝ ψ (scN x) v) ?_
    --> ⊢ ↑↑scN (Pi.single i (Pi.single k 1)) = 1.35 • Pi.single i (EuclideanSpace.single k 1)
    ext j l; refine (sc_ap ..).trans ?_
    --> j : Fin N;  l : Fin 3
    --> ⊢ 1.35 * Pi.single i (Pi.single k 1) j l = ((1.35 • Pi.single i (EuclideanSpace.single k 1)) j).ofLp l
    by_cases j = i <;> simp [Pi.single_apply, *]
  simp only [En, energy, kinetic, h, d, coul_eq, mul_pow, ← mul_sum, mul_assoc, mul_left_comm (coulomb ..), integral_const_mul]; /-> ⊢ c ^ 2 * (1.35 ^ 2 * ∫ (a : Cf N), ∑ i, ∑ i_1, (fderiv ℝ ψ (scN a)) (Pi.single i (EuclideanSpace.single i_1 1)) ^ 2) / 2.7 + 1.35 * (c ^ 2 * ∫ (a : Cf N), coulomb (nuclei σ) (scN a) * ψ (scN a) ^ 2) = 1.35 * (1 / 2 * (c ^ 2 * ∫ (a : Cf N), ∑ i, ∑ k, (fderiv ℝ ψ (scN a)) (Pi.single i (EuclideanSpace.single k 1)) ^ 2) + c ^ 2 * ∫ (a : Cf N), coulomb (nuclei σ) (scN a) * ψ (scN a) ^ 2) -/ ring

@[fun_prop] lemma cou_m : Measurable cou := by unfold cou; fun_prop
lemma cou_nn (x) : 0 ≤ cou x := by unfold cou; positivity
lemma cou_li : LocallyIntegrable cou := locallyIntegrable_of_norm_le_rpow (C := 1) (α := 1) (by simp) (by simp)
  ((Measure.ae_ne _ 0).mono fun x h => by
    rw [norm_of_nonneg (cou_nn x), rpow_neg_one, one_mul, cou, one_div]; gcongr
    exact (pi_norm_le_iff_of_nonneg (sqrt_nonneg _)).2 fun k => abs_le_sqrt (le_nsq x k)) cou_m.aestronglyMeasurable
@[fun_prop] lemma plc_c (j : Fin N ⊕ Ix n) : Continuous (plc · j) := by cases j <;> simp [plc] <;> fun_prop
open ENNReal in
lemma pair_li {i j : Fin N ⊕ Ix n} (h : i ≠ j) (R : ℕ) : IntegrableOn (fun x => cou (plc x i - plc x j)) (Metric.closedBall 0 R) ∧
    ∀ᵐ x ∂volume.restrict (Metric.closedBall 0 R), plc x i ≠ plc x j := by
  wlog e : i.isLeft
  --> this : ∀ {N n : ℕ} {i j : Fin N ⊕ Ix n}, i ≠ j → ∀ (R : ℕ), i.isLeft = true → IntegrableOn (fun x => cou (plc x i - plc x j)) (Metric.closedBall 0 ↑R) volume ∧ ∀ᵐ (x : Cf N) ∂volume.restrict (Metric.closedBall 0 ↑R), plc x i ≠ plc x j
  --> e : ¬i.isLeft = true
  · rcases i with i | a; /-> i : Fin N;  h : Sum.inl i ≠ j;  e : ¬(Sum.inl i).isLeft = true  ⊢ IntegrableOn (fun x => cou (plc x (Sum.inl i) - plc x j)) (Metric.closedBall 0 ↑R) volume ∧ ∀ᵐ (x : Cf N) ∂…, plc x (Sum.inl i) ≠ plc x j -/ simp at e
    --> a : Ix n;  h : Sum.inr a ≠ j;  e : ¬(Sum.inr a).isLeft = true
    --> ⊢ IntegrableOn (fun x => cou (plc x (Sum.inr a) - plc x j)) (Metric.closedBall 0 ↑R) volume ∧ ∀ᵐ (x : Cf N) ∂…, plc x (Sum.inr a) ≠ plc x j
    rcases j with j | b
    --> j : Fin N;  h : Sum.inr a ≠ Sum.inl j
    --> ⊢ IntegrableOn (fun x => cou (plc x (Sum.inr a) - plc x (Sum.inl j))) (Metric.closedBall 0 ↑R) volume ∧ ∀ᵐ (x : Cf N) ∂…, plc x (Sum.inr a) ≠ plc x (Sum.inl j)
    · simpa only [cou, nsq_comm (plc _ (.inl j)), ne_comm] using this h.symm R rfl
    --> b : Ix n;  h : Sum.inr a ≠ Sum.inr b
    --> ⊢ IntegrableOn (fun x => cou (plc x (Sum.inr a) - plc x (Sum.inr b))) (Metric.closedBall 0 ↑R) volume ∧ ∀ᵐ (x : Cf N) ∂…, plc x (Sum.inr a) ≠ plc x (Sum.inr b)
    refine ⟨integrableOn_const (C := cou (pt (pos a) - pt (pos b))) measure_closedBall_lt_top.ne, .of_forall fun x e => h (congrArg _ (pos_inj ?_))⟩
    --> x : Cf N;  e : plc x (Sum.inr a) = plc x (Sum.inr b)  ⊢ pos a = pos b
    simpa [plc, funext_iff, pt] using e
  --> e : i.isLeft = true
  obtain ⟨i, rfl⟩ := Sum.isLeft_iff.1 e
  --> i : Fin N;  h : Sum.inl i ≠ j;  e : (Sum.inl i).isLeft = true
  --> ⊢ IntegrableOn (fun x => cou (plc x (Sum.inl i) - plc x j)) (Metric.closedBall 0 ↑R) volume ∧ ∀ᵐ (x : Cf N) ∂…, plc x (Sum.inl i) ≠ plc x j
  let S : Set (Cf N) := Metric.closedBall 0 R
  have hS : MeasurableSet S := measurableSet_closedBall
  let T := (fun x => x i - plc x j) '' S
  have hT : IsCompact T := (isCompact_closedBall ..).image (by fun_prop)
  let g (y : P) : ℝ≥0∞ := if y = 0 then ⊤ else ‖cou y‖ₑ
  have mg : Measurable g := .ite (.singleton 0) (by fun_prop) (by fun_prop)
  have mg' : Measurable fun x : Cf N => g (x i - plc x j) := by fun_prop
  have fin : ∫⁻ y in T, g y < ⊤ := (lintegral_congr_ae (ae_restrict_of_ae ((Measure.ae_ne _ 0).mono fun _ h => if_neg h))).trans_lt (cou_li.integrableOn_isCompact hT).2
  have v := (Metric.measure_closedBall_pos volume (0 : P) (r := R + 1) (by positivity)).ne'
  --> v : volume (Metric.closedBall 0 (↑R + 1)) ≠ 0
  have : ∫⁻ x in S, g (x i - plc x j) ≤ ∫⁻ x : Cf N in Metric.closedBall 0 (R + 1), (∫⁻ y in T, g y) / volume (Metric.closedBall (0 : P) (R + 1)) := by
    rw [← lintegral_indicator hS, ← lintegral_indicator measurableSet_closedBall]
    --> ⊢ ∫⁻ (a : Cf N), S.indicator (fun x => g (x i - plc x j)) a ∂volume ≤ ∫⁻ (a : Cf N), (Metric.closedBall 0 (↑R + 1)).indicator (fun x => …) a
    refine lintegral_le_of_lmarginal_le {i} (mg'.indicator hS) (measurable_const.indicator measurableSet_closedBall) fun x => ?_
    --> x : Fin N → P  ⊢ (∫⋯∫⁻_{i}, S.indicator fun x => g (x i - plc x j)) x ≤ (∫⋯∫⁻_{i}, … fun x => …) x
    simp only [lmarginal_singleton]
    --> ⊢ ∫⁻ (xᵢ : P), S.indicator (fun x => g (x i - plc x j)) (update x i xᵢ) ≤ ∫⁻ (xᵢ : P), … (fun x => …) (update x i xᵢ)
    by_cases! k : ∀ t, update x i t ∉ S
    --> k : ∀ (t : P), update x i t ∉ S
    · simp [k]
    --> k : ∃ t, update x i t ∈ S
    obtain ⟨t, k⟩ := k
    --> t : P;  k : update x i t ∈ S
    have e (t) : plc (update x i t) j = plc x j := by cases j; exact update_of_ne (by grind) ..; /-> val✝ : Ix n;  h : Sum.inl i ≠ Sum.inr val✝;  mg' : Measurable fun x => g (x i - plc x (Sum.inr val✝))  ⊢ plc (update x i t) (Sum.inr val✝) = plc x (Sum.inr val✝) -/ rfl
    calc _ ≤ ∫⁻ t, T.indicator g (t - plc x j) := lintegral_mono fun t => Set.indicator_apply_le' (fun k => by
            --> k✝ : update x i t✝ ∈ S  ⊢ g (update x i t i - plc (update x i t) j) ≤ T.indicator g (t - plc x j)
            rw [Set.indicator_of_mem (s := T) ⟨_, k, by simp [e]⟩]; simp [e]) (by simp)
      _ = ∫⁻ t : P in Metric.closedBall 0 (R + 1), (∫⁻ y in T, g y) / volume (Metric.closedBall (0 : P) (R + 1)) := by
          rw [lintegral_sub_right_eq_self, lintegral_indicator hT.measurableSet, setLIntegral_const, ENNReal.div_mul_cancel v measure_closedBall_lt_top.ne]
      _ ≤ _ := by
          rw [← lintegral_indicator measurableSet_closedBall]
          --> ⊢ ∫⁻ (a : P), … (fun t => …) a ≤ ∫⁻ (xᵢ : P), (Metric.closedBall 0 (↑R + 1)).indicator (fun x => (∫⁻ (y : P) in T, g y) / volume (Metric.closedBall 0 (↑R + 1))) (update x i xᵢ)
          refine lintegral_mono fun s => Set.indicator_apply_le' (fun l => ?_) (by simp)
          --> s : P;  l : s ∈ Metric.closedBall 0 (↑R + 1)  ⊢ … ≤ … … (update x i s)
          rw [Set.indicator_of_mem]
          --> ⊢ update x i s ∈ Metric.closedBall 0 (↑R + 1)
          simp (disch := positivity) only [S, mem_closedBall_zero_iff, pi_norm_le_iff_of_nonneg (ι := Fin N), update_apply] at k l ⊢
          --> k : ∀ (i_1 : Fin N), ‖if i_1 = i then t else x i_1‖ ≤ ↑R;  l : ‖s‖ ≤ ↑R + 1
          --> ⊢ ∀ (i_1 : Fin N), ‖if i_1 = i then s else x i_1‖ ≤ ↑R + 1
          intro m; have := k m; /-> m : Fin N;  this : ‖if m = i then t else x m‖ ≤ ↑R  ⊢ ‖if m = i then s else x m‖ ≤ ↑R + 1 -/ split_ifs at this ⊢ <;> linarith
  have := this.trans_lt (by rw [setLIntegral_const]; /-> ⊢ (∫⁻ (y : P) in T, g y) / volume (Metric.closedBall 0 (↑R + 1)) * volume (Metric.closedBall 0 (↑R + 1)) < ?m.948 -/ exact mul_lt_top (div_lt_top fin.ne v) measure_closedBall_lt_top)
  --> this : ∫⁻ (x : Cf N) in S, g (x i - plc x j) < ∞
  refine ⟨⟨Measurable.aestronglyMeasurable (by fun_prop), lt_of_le_of_lt (lintegral_mono fun x => ?_) this⟩, (ae_lt_top mg' this.ne).mono fun x k e => ?_⟩
  --> x : Cf N  ⊢ ‖(fun x => cou (plc x (Sum.inl i) - plc x j)) x‖ₑ ≤ g (x i - plc x j)
  · simp only [g]; split_ifs; simp; /-> h✝ : ¬x i - plc x j = 0  ⊢ ‖cou (plc x (Sum.inl i) - plc x j)‖ₑ ≤ ‖cou (x i - plc x j)‖ₑ -/ rfl
  --> x : Cf N;  k : g (x i - plc x j) < ∞;  e : plc x (Sum.inl i) = plc x j  ⊢ False
  · rw [← e] at k; /-> k : g (x i - plc x (Sum.inl i)) < ∞ -/ simp [g, plc] at k
lemma pot_lim (σ : Sample n) (R : ℕ) (C : ℝ) (K : ℕ → P → ℝ) (f : ℕ → Cf N → ℝ) (g : Cf N → ℝ)
    (hK : ∀ m, Measurable (K m)) (hf : ∀ m, Measurable (f m))
    (h1 : ∀ y ≠ 0, (∀ m, |K m y| ≤ cou y) ∧ Tendsto (K · y) atTop (𝓝 (cou y)))
    (h2 : ∀ m x, |f m x| ≤ C) (h3 : ∀ m x, R < ‖x‖ → f m x = 0) (h4 : ∀ x, Tendsto (f · x) atTop (𝓝 (g x))) :
    Tendsto (fun m => ∫ x, pot (K m) σ x * f m x ^ 2) atTop (𝓝 (∫ x, pot cou σ x * g x ^ 2)) := by
  have ae : ∀ᵐ x : Cf N, ∀ i : Fin N ⊕ Ix n, ∀ j ∈ ({i}ᶜ : Finset _), plc x i - plc x j ≠ 0 := by
    simp only [ae_all_iff, sub_ne_zero]; intro i j h
    --> i j : Fin N ⊕ Ix n;  h : j ∈ {i}ᶜ  ⊢ ∀ᵐ (a : Cf N), plc a i ≠ plc a j
    have := (ae_restrict_iUnion_iff _ _).2 fun R => (@pair_li N n i j (by simp at h; tauto) R).2
    --> this : ∀ᵐ (x : Cf N) ∂volume.restrict (⋃ i, Metric.closedBall 0 ↑i), plc x i ≠ plc x j
    rwa [Metric.iUnion_closedBall_nat, Measure.restrict_univ] at this
  --> ae : ∀ᵐ (x : Cf N), ∀ (i j : Fin N ⊕ Ix n), j ∈ {i}ᶜ → plc x i - plc x j ≠ 0
  refine tendsto_integral_of_dominated_convergence ((Metric.closedBall 0 R).indicator fun x => (∑ i, ∑ j ∈ {i}ᶜ, |chg σ i * chg σ j| * cou (plc x i - plc x j)) / 2 * C ^ 2)
    (fun m => Measurable.aestronglyMeasurable (by have := hK m; have := hf m; unfold pot; fun_prop)) ?_ (fun m => ae.mono fun x h => ?_) (ae.mono fun x h => ?_)
  --> ⊢ Integrable ((Metric.closedBall 0 ↑R).indicator fun x => (∑ i, ∑ j ∈ {i}ᶜ, |chg σ i * chg σ j| * cou (plc x i - plc x j)) / 2 * C ^ 2) volume
  · rw [integrable_indicator_iff measurableSet_closedBall]
    --> ⊢ IntegrableOn (fun x => …) (Metric.closedBall 0 ↑R) volume
    exact ((integrable_finset_sum _ fun i _ => integrable_finset_sum _ fun j h => (pair_li (by simp at h; tauto) R).1.const_mul _).div_const _).mul_const _
  --> m : ℕ;  x : Cf N;  h : ∀ (i j : Fin N ⊕ Ix n), j ∈ {i}ᶜ → plc x i - plc x j ≠ 0
  --> ⊢ ‖pot (K m) σ x * f m x ^ 2‖ ≤ (Metric.closedBall 0 ↑R).indicator (fun x => (∑ i, ∑ j ∈ {i}ᶜ, |chg σ i * chg σ j| * cou (plc x i - plc x j)) / 2 * C ^ 2) x
  · simp only [Set.indicator, mem_closedBall_zero_iff]; split_ifs with k
    --> k : ‖x‖ ≤ ↑R
    --> ⊢ ‖pot (K m) σ x * f m x ^ 2‖ ≤ (∑ i, ∑ j ∈ {i}ᶜ, |chg σ i * chg σ j| * cou (plc x i - plc x j)) / 2 * C ^ 2
    · rw [norm_eq_abs, abs_mul, abs_pow, pot, abs_div, abs_two]; grw [h2, abs_sum_le_sum_abs]; gcongr with i
      --> i : Fin N ⊕ Ix n;  a✝ : i ∈ univ  ⊢ |∑ j ∈ {i}ᶜ, chg σ i * chg σ j * K m (plc x i - plc x j)| ≤ …
      grw [abs_sum_le_sum_abs]; gcongr with j hj; /-> j : Fin N ⊕ Ix n;  hj : j ∈ {i}ᶜ  ⊢ |chg σ i * chg σ j * K m (plc x i - plc x j)| ≤ |chg σ i * chg σ j| * cou (plc x i - plc x j) -/ grw [abs_mul, (h1 _ (h i j hj)).1]
    --> k : ¬‖x‖ ≤ ↑R  ⊢ ‖pot (K m) σ x * f m x ^ 2‖ ≤ 0
    · simp [h3 m x (not_le.1 k)]
  --> x : Cf N;  h : ∀ (i j : Fin N ⊕ Ix n), j ∈ {i}ᶜ → plc x i - plc x j ≠ 0
  --> ⊢ Tendsto (fun n_1 => pot (K n_1) σ x * f n_1 x ^ 2) atTop (𝓝 (pot cou σ x * g x ^ 2))
  · exact ((tendsto_finset_sum _ fun i _ => tendsto_finset_sum _ fun j hj => (h1 _ (h i j hj)).2.const_mul _).div_const _).mul ((h4 x).pow 2)
lemma IsS.rad {r} {ψ : Cf N → ℝ} (h : IsS r ψ) : ∃ R : ℕ, ∀ x, R < ‖x‖ → ψ x = 0 ∧ ∀ i k, dd ψ i k x = 0 := by
  obtain ⟨R, k⟩ := h.2.1.isBounded.exists_norm_le
  --> R : ℝ;  k : ∀ x ∈ tsupport ψ, ‖x‖ ≤ R
  refine ⟨⌈R⌉₊, fun x hx => ?_⟩
  --> x : Cf N;  hx : ↑⌈R⌉₊ < ‖x‖
  have : x ∉ tsupport ψ := fun h => by linarith [k x h, Nat.le_ceil R]
  simp [image_eq_zero_of_notMem_tsupport this, dd, fderiv_of_notMem_tsupport ℝ this]
lemma IsS.lim {r} {ψ : Cf N → ℝ} (h : IsS r ψ) (σ : Sample n) : Tendsto (fun m : ℕ => En (pot (WB 0 m) σ) ψ) atTop (𝓝 (En (pot cou σ) ψ)) := by
  obtain ⟨R, k⟩ := h.rad
  --> R : ℕ;  k : ∀ (x : Cf N), ↑R < ‖x‖ → ψ x = 0 ∧ ∀ (i : Fin N) (k : Fin 3), dd ψ i k x = 0
  obtain ⟨C, l⟩ := h.1.continuous.bounded_above_of_compact_support h.2.1
  --> C : ℝ;  l : ∀ (x : Cf N), ‖ψ x‖ ≤ C
  refine (pot_lim σ R C _ (fun _ => ψ) _ (fun _ => B.m _) (fun _ => h.1.continuous.measurable) (fun y hy => ⟨fun m => ?_, ?_⟩) (fun _ => l) (fun _ x h => (k x h).1) (by simp)).const_add _
  --> y : P;  hy : y ≠ 0;  m : ℕ  ⊢ |(WB 0 ↑m) y| ≤ cou y
  · rw [WB_ap, abs_of_nonneg (Wk_nn (by simp) _)]; /-> ⊢ Wk 0 (↑m) (nsq y) ≤ cou y -/ exact Wk_le (nsq_pos hy) _
  --> y : P;  hy : y ≠ 0  ⊢ Tendsto (fun x => (WB 0 ↑x) y) atTop (𝓝 (cou y))
  · exact (Wk_lim (nsq_pos hy)).comp tendsto_natCast_atTop_atTop
def toB {X : Type} [TopologicalSpace X] [MeasurableSpace X] [OpensMeasurableSpace X] (f : X → ℝ) (h : Continuous f) (k : HasCompactSupport f) : B X :=
  ⟨f, h.measurable, h.bounded_above_of_compact_support k⟩
lemma IsS.dc {ψ : Cf N → ℝ} (h : IsS 1 ψ) (i k) : Continuous (dd ψ i k) ∧ HasCompactSupport (dd ψ i k) :=
  ⟨(h.1.continuous_fderiv (by simp)).clm_apply continuous_const, h.2.1.fderiv_apply ℝ _⟩
lemma far_rd {x L} (h : rd x ∉ bx L) : ∃ k, (L + 1 / 2 : ℝ) ≤ |x k| := (out_bx h).imp fun k h => by
  --> ⊢ ↑L + 1 / 2 ≤ |x k|
  have := rd_near x k; unfold pt at h; /-> h : ↑L + 1 ≤ |↑(rd x k)|;  this : |x k - ↑(rd x k)| ≤ 1 / 2 -/ grind
lemma IN_vol (L) (F : BN N P) (h : ∀ x i, rd (x i) ∉ bx L → F x = 0) : IN (mu L) F = ∫ x, F x := by
  rw [IN, I_def, mu_eq, ← Measure.restrict_pi_pi]
  --> ⊢ (∫ (x : Fin N → P) in Set.univ.pi fun i => rd ⁻¹' ↑(bx L), F x ∂Measure.pi fun x => volume) = ∫ (x : Fin N → P), F x
  exact setIntegral_eq_integral_of_forall_compl_eq_zero fun x k => by simp at k; /-> x : Fin N → P;  k : ∃ x_1, rd (x x_1) ∉ bx L  ⊢ F x = 0 -/ exact k.elim (h x)
lemma dd_has {ψ : Cf N → ℝ} (h : ContDiff ℝ 1 ψ) (x i y k t) : HasDerivAt (fun t => ψ (update x i (update y k t))) (dd ψ i k (update x i (update y k t))) t := by
  refine (h.differentiable (by simp) _).hasFDerivAt.comp_hasDerivAt t (hasDerivAt_pi.2 fun j => ?_)
  --> j : Fin N  ⊢ HasDerivAt (fun x_1 => update x i (update y k x_1) j) (Pi.single i (Pi.single k 1) j) t
  by_cases e : j = i
  --> e : j = i
  · subst e; /-> ⊢ HasDerivAt (fun x_1 => update x j (update y k x_1) j) (Pi.single j (Pi.single k 1) j) t -/ simpa using hasDerivAt_update y k t
  --> e : ¬j = i
  · simpa [e] using hasDerivAt_const ..
lemma IsS.st {ψ : Cf N → ℝ} (h : IsS 1 ψ) (hN : 2 ≤ N) (L : ℕ) (V : ∀ N, BN N P) {e : ℝ}
    (H : ∀ s : St, s.N = N → L ≤ s.L → e ≤ (∑ i, IN (mu s.L) (s.tau i)) / 2.7 + IN (mu s.L) (V s.N * (s.ψ * s.ψ))) : e ≤ En (V N) ψ := by
  obtain ⟨R, k⟩ := h.rad
  --> R : ℕ;  k : ∀ (x : Cf N), ↑R < ‖x‖ → ψ x = 0 ∧ ∀ (i : Fin N) (k : Fin 3), dd ψ i k x = 0
  have z (x : Cf N) (i) (h : rd (x i) ∉ bx (R + L)) := k x (by
    --> x : Cf N;  i : Fin N;  h : rd (x i) ∉ bx (R + L)  ⊢ ↑R < ‖x‖
    obtain ⟨k, h⟩ := far_rd h
    --> k : Fin 3;  h : ↑(R + L) + 1 / 2 ≤ |x i k|
    have := h.trans ((norm_le_pi_norm (x i) k).trans (norm_le_pi_norm x i)); push_cast at this; /-> this : ↑R + ↑L + 1 / 2 ≤ ‖x‖ -/ linarith [L.cast_nonneg (α := ℝ)])
  --> z : ∀ (x : Cf N) (i : Fin N), rd (x i) ∉ bx (R + L) → ψ x = 0 ∧ ∀ (i : Fin N) (k : Fin 3), dd ψ i k x = 0
  have o : IN (mu (R + L)) (toB ψ h.1.continuous h.2.1 * toB ψ h.1.continuous h.2.1) = 1 := by
    rw [IN_vol _ _ fun x i h => by simp [toB, z x i h]]; /-> ⊢ ∫ (x : Fin N → P), (toB ψ ⋯ ⋯ * toB ψ ⋯ ⋯) x = 1 -/ simpa [toB, sq] using h.2.2.2
  refine (H ⟨N, R + L, toB ψ h.1.continuous h.2.1, fun i k => toB _ (h.dc i k).1 (h.dc i k).2, fun i x k y t => dd_has h.1 .., fun x i h => ⟨(z x i h).1, (z x i h).2 i⟩,
    {i | i.val < N / 2}, fun i a j b e => h.2.2.1 i j e (by simp at a b; omega), fun i a j b e => h.2.2.1 i j e (by simp at a b; /-> H : ∀ (s : St), s.N = N → L ≤ s.L → e✝ ≤ …;  i j : Fin N;  e : i ≠ j;  a : N / 2 ≤ ↑i;  b : N / 2 ≤ ↑j  ⊢ ↑i < N / 2 ↔ ↑j < N / 2 -/ omega),
    ⟨⟨0, by omega⟩, by simpa⟩, ⟨⟨N - 1, by omega⟩, by simp; omega⟩, o⟩ rfl (by simp)).trans_eq ?_
  · dsimp only [St.tau]; rw [← map_sum, IN_vol, IN_vol]; /-> ⊢ (∫ (x : Fin N → P), (∑ x, ∑ k, toB (dd ψ x k) ⋯ ⋯ * toB (dd ψ x k) ⋯ ⋯) x) / 2.7 + ∫ (x : Fin N → P), (V N * (toB ψ ⋯ ⋯ * toB ψ ⋯ ⋯)) x = En (⇑(V N)) ψ -/ simp [En, toB, sq]
    --> ⊢ ∀ (x : Fin N → P) (i : Fin N), rd (x i) ∉ bx (R + L) → (V N * (toB ψ ⋯ ⋯ * toB ψ ⋯ ⋯)) x = 0
    all_goals exact fun x i h => by simp [toB, z x i h]

open Convolution in
lemma IsS.smooth {ψ : Cf N → ℝ} (h : IsS 1 ψ) (σ : Sample n) {e} (he : En (pot cou σ) ψ < e) : ∃ φ : Cf N → ℝ, IsS ⊤ φ ∧ En (pot cou σ) φ < e := by
  have : (volume : Measure (Cf N)).IsAddHaarMeasure := Measure.pi.isAddHaarMeasure _
  let b (m : ℕ) : ContDiffBump (0 : P) := ⟨1 / (m + 1) / 2, 1 / (m + 1), by positivity, half_lt_self (by positivity)⟩
  let k (m) (x : Cf N) := ∏ i, (b m).normed volume (x i)
  have k0 (m x) : 0 ≤ k m x := prod_nonneg fun _ _ => (b m).nonneg_normed _
  have k1 (m) : ∫ x, k m x = 1 := by rw [integral_fintype_prod_volume_eq_prod]; /-> ⊢ ∏ i, ∫ (x : P), (b m).normed volume x = 1 -/ simp [(b m).integral_normed]
  have k2 (m) : support (k m) ⊆ Metric.ball 0 (1 / (m + 1)) := fun x hx =>
    (dist_pi_lt_iff (by positivity)).2 fun i => (b m).support_normed_eq.subset (prod_ne_zero_iff.1 hx i (mem_univ _))
  have k3 (m) : support (k m) ⊆ Metric.ball 0 1 := (k2 m).trans (Metric.ball_subset_ball (by bound))
  have k4 (m) : HasCompactSupport (k m) := .of_support_subset_isCompact (isCompact_closedBall ..) ((k3 m).trans Metric.ball_subset_closedBall)
  have k5 (m) : ContDiff ℝ (⊤ : ℕ∞) (k m) := contDiff_prod fun i _ => (b m).contDiff_normed.comp (contDiff_apply ..)
  let M (f : Cf N → ℝ) (m) : Cf N → ℝ := k m ⋆ f
  obtain ⟨R, hR⟩ := h.rad
  --> R : ℕ;  hR : ∀ (x : Cf N), ↑R < ‖x‖ → ψ x = 0 ∧ ∀ (i : Fin N) (k : Fin 3), dd ψ i k x = 0
  have A (f : Cf N → ℝ) (c : Continuous f) (s : HasCompactSupport f) (z : ∀ x, R < ‖x‖ → f x = 0) :
      (∀ m, ContDiff ℝ (⊤ : ℕ∞) (M f m) ∧ HasCompactSupport (M f m)) ∧ Tendsto (fun m => ∫ x, M f m x ^ 2) atTop (𝓝 (∫ x, f x ^ 2)) ∧
      Tendsto (fun m => ∫ x, pot cou σ x * M f m x ^ 2) atTop (𝓝 (∫ x, pot cou σ x * f x ^ 2)) := by
    have a (m) : ContDiff ℝ (⊤ : ℕ∞) (M f m) := (k4 m).contDiff_convolution_left _ (k5 m) c.locallyIntegrable
    obtain ⟨C, l⟩ := c.bounded_above_of_compact_support s
    --> C : ℝ;  l : ∀ (x : Cf N), ‖f x‖ ≤ C
    have a2 (m x) : |M f m x| ≤ C := by
      simpa using dist_convolution_le (x₀ := x) (z₀ := 0) ((norm_nonneg _).trans (l 0)) (k3 m) (k0 m) (k1 m) c.aestronglyMeasurable fun x _ => by simpa using l x
    have a3 (m x) (h : (R + 1 : ℕ) < ‖x‖) : M f m x = 0 := by
      simpa using dist_convolution_le (x₀ := x) (z₀ := 0) le_rfl (k3 m) (k0 m) (k1 m) c.aestronglyMeasurable fun y hy => by
        --> y : Cf N;  hy : y ∈ Metric.ball x 1  ⊢ dist (f y) 0 ≤ 0
        simpa using z y (by push_cast at h; /-> h : ↑R + 1 < ‖x‖  ⊢ ↑R < ‖y‖ -/ linarith [mem_ball_iff_norm'.1 hy, norm_sub_norm_le x y])
    have a4 (x) : Tendsto (M f · x) atTop (𝓝 (f x)) := convolution_tendsto_right (.of_forall k0) (.of_forall k1)
      (((tendsto_closedBall_smallSets 0).comp tendsto_one_div_add_atTop_nhds_zero_nat).smallSets_mono (.of_forall fun m => (k2 m).trans Metric.ball_subset_closedBall))
      (.of_forall fun _ => c.aestronglyMeasurable) ((c.tendsto x).comp tendsto_snd) tendsto_const_nhds
    refine ⟨fun m => ⟨a m, (k4 m).convolution _ s⟩, ?_, pot_lim σ _ C _ _ _ (fun _ => cou_m) (fun m => (a m).continuous.measurable) (by simp [abs_of_nonneg, cou_nn]) a2 a3 a4⟩
    --> ⊢ Tendsto (fun m => ∫ (x : Cf N), M f m x ^ 2) atTop (𝓝 (∫ (x : Cf N), f x ^ 2))
    refine tendsto_integral_of_dominated_convergence ((Metric.closedBall 0 (R + 1 : ℕ)).indicator fun _ => C ^ 2) (fun m => ((a m).continuous.pow 2).aestronglyMeasurable)
      ((integrableOn_const measure_closedBall_lt_top.ne).integrable_indicator measurableSet_closedBall) (fun m => .of_forall fun x => ?_) (.of_forall fun x => (a4 x).pow 2)
    --> m : ℕ;  x : Cf N  ⊢ ‖M f m x ^ 2‖ ≤ (Metric.closedBall 0 ↑(R + 1)).indicator (fun x => C ^ 2) x
    simp only [Set.indicator, mem_closedBall_zero_iff]; split_ifs with k
    --> k0 : ∀ (m : ℕ) (x : Cf N), 0 ≤ k✝ m x;  k1 : ∀ (m : ℕ), ∫ (x : Cf N), k✝ m x = 1
    --> k2 : ∀ (m : ℕ), support (k✝ m) ⊆ Metric.ball 0 (1 / (↑m + 1))
    --> k3 : ∀ (m : ℕ), support (k✝ m) ⊆ Metric.ball 0 1;  k4 : ∀ (m : ℕ), HasCompactSupport (k✝ m)
    --> k5 : ∀ (m : ℕ), ContDiff ℝ (↑⊤) (k✝ m);  k : ‖x‖ ≤ ↑(R + 1)  ⊢ ‖M f m x ^ 2‖ ≤ C ^ 2
    · rw [norm_pow]; gcongr; /-> ⊢ ‖M f m x‖ ≤ C -/ apply a2
    --> k0 : ∀ (m : ℕ) (x : Cf N), 0 ≤ k✝ m x;  k1 : ∀ (m : ℕ), ∫ (x : Cf N), k✝ m x = 1
    --> k2 : ∀ (m : ℕ), support (k✝ m) ⊆ Metric.ball 0 (1 / (↑m + 1))
    --> k3 : ∀ (m : ℕ), support (k✝ m) ⊆ Metric.ball 0 1;  k4 : ∀ (m : ℕ), HasCompactSupport (k✝ m)
    --> k5 : ∀ (m : ℕ), ContDiff ℝ (↑⊤) (k✝ m);  k : ¬‖x‖ ≤ ↑(R + 1)  ⊢ ‖M f m x ^ 2‖ ≤ 0
    · simp [a3 m x (not_le.1 k)]
  obtain ⟨a1, a2, a3⟩ := A ψ h.1.continuous h.2.1 fun x h => (hR x h).1
  --> a1 : ∀ (m : ℕ), ContDiff ℝ (↑⊤) (M ψ m) ∧ HasCompactSupport (M ψ m)
  --> a2 : Tendsto (fun m => ∫ (x : Cf N), M ψ m x ^ 2) atTop (𝓝 (∫ (x : Cf N), ψ x ^ 2))
  --> a3 : Tendsto (fun m => ∫ (x : Cf N), pot cou σ x * M ψ m x ^ 2) atTop (𝓝 (∫ (x : Cf N), pot cou σ x * ψ x ^ 2))
  have a4 (i j) := A _ (h.dc i j).1 (h.dc i j).2 fun x h => (hR x h).2 i j
  --> a4 : ∀ (i : Fin N) (j : Fin 3), (∀ (m : ℕ), ContDiff ℝ (↑⊤) (M (dd ψ i j) m) ∧ HasCompactSupport (M (dd ψ i j) m)) ∧ Tendsto (fun m => ∫ (x : Cf N), M (dd ψ i j) m x ^ 2) atTop (𝓝 (∫ (x : Cf N), dd ψ i j x ^ 2)) ∧ Tendsto (fun m => ∫ (x : Cf N), pot cou σ x * M (dd ψ i j) m x ^ 2) atTop (𝓝 (∫ (x : Cf N), pot cou σ x * dd ψ i j x ^ 2))
  have d (c m i j x) : dd (fun x => c * M ψ m x) i j x = c * M (dd ψ i j) m x := by
    have li : LocallyIntegrable (k m) := (k5 m).continuous.locallyIntegrable
    rw [dd, ((h.2.1.hasFDerivAt_convolution_right _ li h.1 x).const_mul c).fderiv]
    --> ⊢ (c • (k m ⋆[ContinuousLinearMap.precompR (Cf N) (ContinuousLinearMap.lsmul ℝ ℝ), volume] fderiv ℝ ψ) x) (Pi.single i (Pi.single j 1)) = c * M (dd ψ i j) m x
    exact congrArg (c * ·) (convolution_precompR_apply _ li (h.2.1.fderiv ℝ) (h.1.continuous_fderiv (by simp)) ..)
  have S (f : Fin N → Fin 3 → Cf N → ℝ) (h : ∀ i j, Continuous (f i j) ∧ HasCompactSupport (f i j)) : ∫ x, ∑ i, ∑ j, f i j x ^ 2 = ∑ i, ∑ j, ∫ x, f i j x ^ 2 := by
    simp only [← Fintype.sum_prod_type', sq]
    --> ⊢ ∫ (x : Cf N), ∑ x_1, f x_1.1 x_1.2 x * f x_1.1 x_1.2 x = ∑ x, ∫ (x_1 : Cf N), f x.1 x.2 x_1 * f x.1 x.2 x_1
    exact integral_finset_sum _ fun i _ => ((h i.1 i.2).1.mul (h ..).1).integrable_of_hasCompactSupport (h ..).2.mul_left
  rw [En, S _ h.dc] at he; rw [h.2.2.2] at a2
  --> he : (∑ i, ∑ j, ∫ (x : Cf N), dd ψ i j x ^ 2) / 2.7 + ∫ (x : Cf N), pot cou σ x * ψ x ^ 2 < e
  --> a2 : Tendsto (fun m => ∫ (x : Cf N), M ψ m x ^ 2) atTop (𝓝 1)
  obtain ⟨m, m1, m2⟩ := ((a2.eventually_const_lt one_pos).and ((((tendsto_finset_sum univ fun i _ => tendsto_finset_sum univ fun j _ => (a4 i j).2.1).div_const 2.7 |>.add a3).div a2 one_ne_zero).eventually_lt_const (u := e) (by rwa [div_one]))).exists
  --> m : ℕ;  m1 : 0 < ∫ (x : Cf N), M ψ m x ^ 2
  --> m2 : ((fun x => (∑ c, ∑ c_1, ∫ (x_1 : Cf N), M (dd ψ c c_1) x x_1 ^ 2) / 2.7 + ∫ (x_1 : Cf N), pot cou σ x_1 * M ψ x x_1 ^ 2) / fun m => ∫ (x : Cf N), M ψ m x ^ 2) m < e
  obtain ⟨c, hc⟩ : ∃ c : ℝ, c ^ 2 = (∫ x, M ψ m x ^ 2)⁻¹ := ⟨_, sq_sqrt (by positivity)⟩
  refine ⟨fun x => c * M ψ m x, ⟨contDiff_const.mul (a1 m).1, (a1 m).2.mul_left, fun i j a b x => ?_, ?_⟩, lt_of_eq_of_lt ?_ m2⟩
  --> i j : Fin N;  a : i ≠ j;  b : ↑i < N / 2 ↔ ↑j < N / 2;  x : Fin N → P
  --> ⊢ (fun x => c * M ψ m x) (x ∘ ⇑(Equiv.swap i j)) = -(fun x => c * M ψ m x) x
  · simp only [← mul_neg, M, convolution_lsmul, ← integral_neg, smul_eq_mul, ← h.2.2.1 i j a b]
    --> ⊢ c * ∫ (t : Cf N), k m t * ψ (x ∘ ⇑(Equiv.swap i j) - t) = c * ∫ (a : Cf N), k m a * ψ ((x - a) ∘ ⇑(Equiv.swap i j))
    rw [← (volume_measurePreserving_piCongrLeft (fun _ => P) (Equiv.swap i j)).symm.integral_comp']
    --> ⊢ c * ∫ (x_1 : Fin N → P), k m ((MeasurableEquiv.piCongrLeft (fun x => P) (Equiv.swap i j)).symm x_1) * ψ (x ∘ ⇑(Equiv.swap i j) - (MeasurableEquiv.piCongrLeft (fun x => P) (Equiv.swap i j)).symm x_1) = …
    congr 2; ext y; congr 1; /-> y : Fin N → P  ⊢ k m ((MeasurableEquiv.piCongrLeft (fun x => P) (Equiv.swap i j)).symm y) = k m y -/ exact Equiv.prod_comp (Equiv.swap i j) fun i => ContDiffBump.normed _ volume (y i)
  --> ⊢ ∫ (x : Cf N), (fun x => c * M ψ m x) x ^ 2 = 1
  · simp only [mul_pow, integral_const_mul, hc, inv_mul_cancel₀ m1.ne']
  --> ⊢ (En (pot cou σ) fun x => c * M ψ m x) = ((fun x => (∑ c, ∑ c_1, ∫ (x_1 : Cf N), M (dd ψ c c_1) x x_1 ^ 2) / 2.7 + ∫ (x_1 : Cf N), pot cou σ x_1 * M ψ x x_1 ^ 2) / fun m => ∫ (x : Cf N), M ψ m x ^ 2) m
  · simp only [En, d, mul_pow, ← mul_sum, mul_left_comm (pot ..), integral_const_mul, hc, Pi.div_apply]
    --> ⊢ ((∫ (x : Cf N), M ψ m x ^ 2)⁻¹ * ∫ (a : Cf N), ∑ i, ∑ i_1, M (dd ψ i i_1) m a ^ 2) / 2.7 + (∫ (x : Cf N), M ψ m x ^ 2)⁻¹ * ∫ (a : Cf N), pot cou σ a * M ψ m a ^ 2 = ((∑ c, ∑ c_1, ∫ (x : Cf N), M (dd ψ c c_1) m x ^ 2) / 2.7 + ∫ (x : Cf N), pot cou σ x * M ψ m x ^ 2) / ∫ (x : Cf N), M ψ m x ^ 2
    rw [S _ fun i j => ⟨((a4 i j).1 m).1.continuous, ((a4 i j).1 m).2⟩]; /-> ⊢ ((∫ (x : Cf N), M ψ m x ^ 2)⁻¹ * ∑ i, ∑ j, ∫ (x : Cf N), M (dd ψ i j) m x ^ 2) / 2.7 + … = … -/ ring
end A
end
noncomputable section
open MeasureTheory Finset Real Filter Topology Function
open scoped BigOperators
namespace A
/-! # Upper Riemann sums in spherical coordinates -/
lemma disc : (volume : Measure (Fin 2 → ℝ)).map (fun w => ∑ i, w i ^ 2) = ENNReal.ofReal π • volume.restrict (Set.Ici 0) := by
  have k (t : ℝ) : (volume : Measure (Fin 2 → ℝ)).map (fun w => ∑ i, w i ^ 2) (Set.Iic t) = (ENNReal.ofReal π • volume.restrict (Set.Ici (0 : ℝ))) (Set.Iic t) := by
    rw [Measure.map_apply (by fun_prop) measurableSet_Iic]; simp [Set.Iic_inter_Ici]
    --> ⊢ volume ((fun w => w 0 ^ 2 + w 1 ^ 2) ⁻¹' Set.Iic t) = ENNReal.ofReal π * ENNReal.ofReal t
    rcases lt_or_ge t 0 with h | h
    --> h : t < 0
    · rw [ENNReal.ofReal_of_nonpos h.le, mul_zero]; /-> ⊢ volume ((fun w => w 0 ^ 2 + w 1 ^ 2) ⁻¹' Set.Iic t) = 0 -/ exact measure_mono_null (fun w hw => h.not_ge (le_trans (by positivity) hw)) measure_empty
    --> h : 0 ≤ t
    have := EuclideanSpace.volume_closedBall_fin_two 0 √t
    --> this : volume (Metric.closedBall 0 √t) = ENNReal.ofReal √t ^ 2 * ENNReal.ofReal π
    rw [← ENNReal.ofReal_pow (sqrt_nonneg _), EuclideanSpace.closedBall_zero_eq _ (sqrt_nonneg _), sq_sqrt h] at this
    --> this : volume {x | ∑ i, x.ofLp i ^ 2 ≤ t} = ENNReal.ofReal t * ENNReal.ofReal π
    rw [mul_comm, ← this, ← (PiLp.volume_preserving_toLp (Fin 2)).measure_preimage (measurableSet_le (by fun_prop) (by fun_prop)).nullMeasurableSet]; simp; /-> ⊢ volume ((fun w => w 0 ^ 2 + w 1 ^ 2) ⁻¹' Set.Iic t) = volume {a | a 0 ^ 2 + a 1 ^ 2 ≤ t} -/ rfl
  have f (t : ℝ) : (ENNReal.ofReal π • volume.restrict (Set.Ici (0 : ℝ))) (Set.Iic t) ≠ ⊤ := by simp [Set.Iic_inter_Ici, ENNReal.mul_eq_top]
  refine (Measure.ext_of_Ioc' _ _ (fun a b _ => ne_top_of_le_ne_top (f b) (measure_mono Set.Ioc_subset_Iic_self)) fun a b h => ?_).symm
  --> a b : ℝ;  h : a < b
  --> ⊢ (ENNReal.ofReal π • volume.restrict (Set.Ici 0)) (Set.Ioc a b) = (Measure.map (fun w => ∑ i, w i ^ 2) volume) (Set.Ioc a b)
  have s := Set.Iic_subset_Iic.2 h.le
  --> s : Set.Iic a ⊆ Set.Iic b
  rw [show Set.Ioc a b = Set.Iic b \ Set.Iic a by grind, measure_diff s nullMeasurableSet_Iic (f a), measure_diff s nullMeasurableSet_Iic (k a ▸ f a), k, k]
lemma cyl {e : P} (he : nsq e = 1) {S : Set (ℝ × ℝ)} (hS : MeasurableSet S) : volume {x : P | (e ⬝ᵥ x, nsq x) ∈ S} ≤ ENNReal.ofReal π * volume S := by
  obtain ⟨b, hb⟩ := Orthonormal.exists_orthonormalBasis_extension_of_card_eq (𝕜 := ℝ) (E := Space) (ι := Fin 3) (by simp) (v := fun _ => .toLp 2 e) (s := {0})
    (by simpa [EuclideanSpace.norm_eq, nsq] using he)
  --> b : OrthonormalBasis (Fin 3) ℝ Space;  hb : ∀ i ∈ {0}, b i = WithLp.toLp 2 e
  have m1 := (volume_preserving_piFinSuccAbove (fun _ => ℝ) 0).comp ((PiLp.volume_preserving_ofLp _).comp (b.measurePreserving_repr.comp (PiLp.volume_preserving_toLp _)))
  --> m1 : MeasurePreserving (⇑(MeasurableEquiv.piFinSuccAbove (fun x => ℝ) 0) ∘ WithLp.ofLp ∘ ⇑b.repr ∘ WithLp.toLp 2) volume volume
  have m2 := ((MeasurePreserving.id (volume : Measure ℝ)).prod ⟨by fun_prop, disc⟩).comp m1
  --> m2 : MeasurePreserving ((Prod.map id fun w => ∑ i, w i ^ 2) ∘ ⇑(MeasurableEquiv.piFinSuccAbove (fun x => ℝ) 0) ∘ WithLp.ofLp ∘ ⇑b.repr ∘ WithLp.toLp 2) volume (volume.prod (ENNReal.ofReal π • volume.restrict (Set.Ici 0)))
  have m3 := (MeasurePreserving.id (volume : Measure ℝ)).skew_product (g := fun x y => x ^ 2 + y) (by fun_prop) (.of_forall fun x => map_add_left_eq_self volume _)
  --> m3 : MeasurePreserving (fun p => (id p.1, p.1 ^ 2 + p.2)) (volume.prod volume) (volume.prod volume)
  refine le_trans (le_of_eq (congrArg _ ?_)) ((m2.measure_preimage (m3.measurable hS).nullMeasurableSet).trans_le ?_)
  --> ⊢ {x | (e ⬝ᵥ x, nsq x) ∈ S} = (Prod.map id fun w => ∑ i, w i ^ 2) ∘ ⇑(MeasurableEquiv.piFinSuccAbove (fun x => ℝ) 0) ∘ WithLp.ofLp ∘ ⇑b.repr ∘ WithLp.toLp 2 ⁻¹' (fun p => (id p.1, p.1 ^ 2 + p.2)) ⁻¹' S
  · ext x
    --> x : P  ⊢ x ∈ {x | (e ⬝ᵥ x, nsq x) ∈ S} ↔ x ∈ …
    have a : e ⬝ᵥ x = b.repr (.toLp 2 x) 0 := by simp [b.repr_apply_apply, hb, PiLp.inner_apply, dotProduct, mul_comm]
    have c : nsq x = ∑ i, b.repr (.toLp 2 x) i ^ 2 := by rw [← EuclideanSpace.real_norm_sq_eq, b.repr.norm_map, EuclideanSpace.real_norm_sq_eq]; /-> ⊢ nsq x = ∑ i, (WithLp.toLp 2 x).ofLp i ^ 2 -/ rfl
    rw [Set.mem_setOf, a, c, Fin.sum_univ_succ]; /-> ⊢ ((b.repr (WithLp.toLp 2 x)).ofLp 0, (b.repr (WithLp.toLp 2 x)).ofLp 0 ^ 2 + ∑ i, (b.repr (WithLp.toLp 2 x)).ofLp i.succ ^ 2) ∈ S ↔ … -/ rfl
  --> ⊢ (volume.prod (ENNReal.ofReal π • volume.restrict (Set.Ici 0))) ((fun p => (id p.1, p.1 ^ 2 + p.2)) ⁻¹' S) ≤ ENNReal.ofReal π * volume S
  · rw [Measure.prod_smul_right, Measure.smul_apply, smul_eq_mul, Measure.volume_eq_prod, ← m3.measure_preimage hS.nullMeasurableSet]
    --> ⊢ ENNReal.ofReal π * (volume.prod (volume.restrict (Set.Ici 0))) … ≤ ENNReal.ofReal π * (volume.prod volume) ((fun p => (id p.1, p.1 ^ 2 + p.2)) ⁻¹' S)
    simp only [Measure.prod_apply (m3.measurable hS)]; gcongr; /-> x : ℝ  ⊢ volume.restrict (Set.Ici 0) ≤ volume -/ exact Measure.restrict_le_self
lemma sphere_sum {e : P} (he : nsq e = 1) (L : ℕ) (o : P) (S T : ℕ) (hT : 0 < T) {δ : ℝ} (hδ : 0 < δ) (f : P → ℝ) (F : ℕ → ℕ → ℝ)
    (f0 : ∀ x, 0 ≤ f x) (F0 : ∀ s < S, ∀ l < T, 0 ≤ F s l) (h1 : ∀ x, S * δ ≤ √(nsq x) → f x = 0)
    (h2 : ∀ x, ∀ s < S, ∀ l < T, s * δ ≤ √(nsq x) → √(nsq x) < (s + 1) * δ →
      (2 * l / T - 1) * √(nsq x) ≤ e ⬝ᵥ x → e ⬝ᵥ x ≤ (2 * (l + 1) / T - 1) * √(nsq x) → f x ≤ F s l) :
    ∫ x, f (x - o) ∂mu L ≤ ∑ s ∈ range S, ∑ l ∈ range T, 2 * π * δ ^ 3 / T * ((2 * s + 1) * (s + 1)) * F s l := by
  let U (p : ℕ × ℕ) : Set (ℝ × ℝ) := {z | z.2 ∈ Set.Ico ((p.1 * δ) ^ 2) (((p.1 + 1) * δ) ^ 2) ∧ z.1 ∈ Set.Icc ((2 * p.2 / T - 1) * √z.2) ((2 * (p.2 + 1) / T - 1) * √z.2)}
  have mU (p) : MeasurableSet (U p) := (measurable_snd measurableSet_Ico).inter ((measurableSet_le (by fun_prop) measurable_fst).inter (measurableSet_le measurable_fst (by fun_prop)))
  let V (p) := {x : P | (e ⬝ᵥ x, nsq x) ∈ U p}
  have mV (p) : MeasurableSet (V p) := (mU p).preimage (by fun_prop)
  have i (p : ℕ × ℕ) : Integrable ((V p).indicator fun _ => F p.1 p.2) ((mu L).map (· - o)) := (integrable_const _).indicator (mV p)
  --> i : ∀ (p : ℕ × ℕ), Integrable ((V p).indicator fun x => F p.1 p.2) (Measure.map (fun x => x - o) (mu L))
  have F1 (p) (h : p ∈ range S ×ˢ range T) : 0 ≤ F p.1 p.2 := by simp at h; /-> h : p.1 < S ∧ p.2 < T -/ exact F0 _ h.1 _ h.2
  rw [← sum_product', ← (measurableEmbedding_subRight o).integral_map]
  --> ⊢ ∫ (y : P), f y ∂Measure.map (fun x => x - o) (mu L) ≤ ∑ x ∈ range S ×ˢ range T, 2 * π * δ ^ 3 / ↑T * ((2 * ↑x.1 + 1) * (↑x.1 + 1)) * F x.1 x.2
  refine (integral_mono_of_nonneg (.of_forall f0) (integrable_finset_sum (range S ×ˢ range T) fun p _ => i p) (.of_forall fun x => ?_)).trans ?_
  --> x : P  ⊢ f x ≤ (fun a => ∑ i ∈ range S ×ˢ range T, (V i).indicator (fun x => F i.1 i.2) a) x
  · have n (p h) : 0 ≤ (V p).indicator (fun _ => F p.1 p.2) x := Set.indicator_nonneg (fun _ _ => F1 p h) _
    --> n : ∀ p ∈ range S ×ˢ range T, 0 ≤ (V p).indicator (fun x => F p.1 p.2) x
    rcases le_or_gt (S * δ) √(nsq x) with h | h
    --> h : ↑S * δ ≤ √(nsq x)
    · rw [h1 x h]; /-> ⊢ 0 ≤ (fun a => ∑ i ∈ range S ×ˢ range T, (V i).indicator (fun x => F i.1 i.2) a) x -/ exact sum_nonneg n
    --> h : √(nsq x) < ↑S * δ
    obtain ⟨s, hs, a, b⟩ := locate (· * δ) (by simp) h
    --> s : ℕ;  hs : s < S;  a : ↑s * δ ≤ √(nsq x);  b : √(nsq x) < ↑(s + 1) * δ
    have c : |e ⬝ᵥ x| ≤ √(nsq x) := abs_le_sqrt ((sum_mul_sq_le_sq_mul_sq _ e x).trans (by change nsq e * nsq x ≤ _; /-> ⊢ nsq e * nsq x ≤ nsq x -/ simp [he]))
    obtain ⟨l, hl, c, d⟩ : ∃ l < T, (2 * l / T - 1) * √(nsq x) ≤ e ⬝ᵥ x ∧ e ⬝ᵥ x ≤ (2 * (l + 1) / T - 1) * √(nsq x) := by
      rw [abs_le] at c
      --> c : -√(nsq x) ≤ e ⬝ᵥ x ∧ e ⬝ᵥ x ≤ √(nsq x)
      obtain ⟨t, ht⟩ := Nat.exists_eq_add_one.2 hT
      --> t : ℕ;  ht : T = t + 1
      rcases le_or_gt ((2 * t / T - 1) * √(nsq x)) (e ⬝ᵥ x) with k | k
      --> k : (2 * ↑t / ↑T - 1) * √(nsq x) ≤ e ⬝ᵥ x
      · exact ⟨t, by omega, k, c.2.trans_eq (by rw [ht]; push_cast; field_simp; /-> ⊢ √(nsq x) = √(nsq x) * (2 - 1) -/ ring)⟩
      --> k : e ⬝ᵥ x < (2 * ↑t / ↑T - 1) * √(nsq x)
      · obtain ⟨l, a, b, c⟩ := locate (fun t => (2 * t / T - 1) * √(nsq x)) (by simpa using c.1) k
        --> l : ℕ;  a : l < t;  b : (2 * ↑l / ↑T - 1) * √(nsq x) ≤ e ⬝ᵥ x
        --> c : e ⬝ᵥ x < (2 * ↑(l + 1) / ↑T - 1) * √(nsq x)
        exact ⟨l, by omega, b, by simpa using c.le⟩
    push_cast at b
    --> b : √(nsq x) < (↑s + 1) * δ
    refine (h2 x s hs l hl a b c d).trans (le_trans ?_ (single_le_sum n (a := (s, l)) (by simp [hs, hl])))
    --> ⊢ F s l ≤ (V (s, l)).indicator (fun x => F (s, l).1 (s, l).2) x
    rw [Set.indicator_of_mem]; /-> ⊢ x ∈ V (s, l) -/ exact ⟨⟨(le_sqrt (by positivity) (nsq_nn x)).1 a, (sqrt_lt' (by positivity)).1 b⟩, c, d⟩
  --> ⊢ ∫ (a : P), ∑ i ∈ range S ×ˢ range T, (V i).indicator (fun x => F i.1 i.2) a ∂Measure.map (fun x => x - o) (mu L) ≤ …
  rw [integral_finset_sum _ fun p _ => i p]; gcongr with p hp
  --> p : ℕ × ℕ;  hp : p ∈ range S ×ˢ range T
  --> ⊢ ∫ (a : P), (V p).indicator (fun x => F p.1 p.2) a ∂Measure.map (fun x => x - o) (mu L) ≤ 2 * π * δ ^ 3 / ↑T * ((2 * ↑p.1 + 1) * (↑p.1 + 1)) * F p.1 p.2
  rw [integral_indicator_const _ (mV p)]
  --> ⊢ (Measure.map (fun x => x - o) (mu L)).real (V p) • F p.1 p.2 ≤ …
  refine mul_le_mul_of_nonneg_right (ENNReal.toReal_le_of_le_ofReal (by positivity) ?_) (F1 p hp)
  --> ⊢ … (V p) ≤ ENNReal.ofReal (2 * π * δ ^ 3 / ↑T * ((2 * ↑p.1 + 1) * (↑p.1 + 1)))
  have : volume (U p) ≤ ∫⁻ _ in Set.Ico ((p.1 * δ) ^ 2) (((p.1 + 1) * δ) ^ 2), .ofReal (2 / T * ((p.1 + 1) * δ)) := by
    rw [Measure.volume_eq_prod, Measure.prod_apply_symm (mU p), ← lintegral_indicator measurableSet_Ico]
    --> ⊢ ∫⁻ (y : ℝ), volume ((fun x => (x, y)) ⁻¹' U p) ∂volume ≤ ∫⁻ (a : ℝ), (Set.Ico ((↑p.1 * δ) ^ 2) (((↑p.1 + 1) * δ) ^ 2)).indicator (fun x => …) a
    refine lintegral_mono fun y => ?_
    --> y : ℝ  ⊢ volume ((fun x => (x, y)) ⁻¹' U p) ≤ … … y
    unfold Set.indicator; split_ifs with h
    --> h : y ∈ Set.Ico ((↑p.1 * δ) ^ 2) (((↑p.1 + 1) * δ) ^ 2)
    --> ⊢ volume ((fun x => (x, y)) ⁻¹' U p) ≤ (fun x => ENNReal.ofReal (2 / ↑T * ((↑p.1 + 1) * δ))) y
    · refine (measure_mono (t := Set.Icc ((2 * p.2 / T - 1) * √y) ((2 * (p.2 + 1) / T - 1) * √y)) fun _ h => h.2).trans (volume_Icc.trans_le (ENNReal.ofReal_le_ofReal ?_))
      --> ⊢ (2 * (↑p.2 + 1) / ↑T - 1) * √y - (2 * ↑p.2 / ↑T - 1) * √y ≤ 2 / ↑T * ((↑p.1 + 1) * δ)
      grw [← ((sqrt_lt' (by positivity)).2 h.2).le]; apply le_of_eq; /-> ⊢ (2 * (↑p.2 + 1) / ↑T - 1) * √y - (2 * ↑p.2 / ↑T - 1) * √y = 2 / ↑T * √y -/ ring
    --> h : y ∉ Set.Ico ((↑p.1 * δ) ^ 2) (((↑p.1 + 1) * δ) ^ 2)  ⊢ volume ((fun x => (x, y)) ⁻¹' U p) ≤ 0
    · exact (measure_mono_null (fun _ k => h k.1) measure_empty).le
  --> this : volume (U p) ≤ ∫⁻ (x : ℝ) in Set.Ico ((↑p.1 * δ) ^ 2) (((↑p.1 + 1) * δ) ^ 2), ENNReal.ofReal (2 / ↑T * ((↑p.1 + 1) * δ))
  rw [mu_eq]; refine (Measure.map_mono Measure.restrict_le_self (by fun_prop) _).trans ?_
  --> ⊢ (Measure.map (fun x => x - o) volume) (V p) ≤ …
  rw [map_sub_right_eq_self]; refine ((cyl he (mU p)).trans ?_)
  --> ⊢ ENNReal.ofReal π * volume (U p) ≤ ENNReal.ofReal (2 * π * δ ^ 3 / ↑T * ((2 * ↑p.1 + 1) * (↑p.1 + 1)))
  grw [this, setLIntegral_const, volume_Ico, ← ENNReal.ofReal_mul (by positivity), ← ENNReal.ofReal_mul pi_pos.le]
  --> ⊢ ENNReal.ofReal (π * (2 / ↑T * ((↑p.1 + 1) * δ) * (((↑p.1 + 1) * δ) ^ 2 - (↑p.1 * δ) ^ 2))) ≤ …
  exact ENNReal.ofReal_le_ofReal (le_of_eq (by ring))
lemma unit_dir (y : P) : ∃ e, nsq e = 1 ∧ y = √(nsq y) • e := by
  by_cases h : y = 0
  --> h : y = 0
  · exact ⟨![1, 0, 0], by simp [nsq, Fin.sum_univ_three], by simp [h]⟩
  --> h : ¬y = 0
  have := nsq_pos h
  --> this : 0 < nsq y
  refine ⟨(√(nsq y))⁻¹ • y, ?_, (smul_inv_smul₀ (by positivity) _).symm⟩
  --> ⊢ nsq ((√(nsq y))⁻¹ • y) = 1
  rw [nsq]; simp [mul_pow, ← mul_sum, this.le]; /-> ⊢ (nsq y)⁻¹ * ∑ i, y i ^ 2 = 1 -/ exact inv_mul_cancel₀ this.ne'
end A
end
namespace A
class FF : Prop where
  h : Facts
lemma f_OO [H : FF] : (Numerics.«OO» = (133152 : ℕ)) := H.h.1
lemma f_S [H : FF] : (((Numerics.«S1») = (32768 : ℕ)) ∧ ((Numerics.«S2») = (131072 : ℕ))) := H.h.2.1

-- Left out here: 19 repetitive declarations (f_idx, f_terms, f_mu, …, f_vtail).
lemma f_lb [H : FF] : (((0 : ℝ) < Numerics.«Lip») ∧ (((-(1.97503 : ℝ)) + (0.000002 : ℝ)) ≤ ((Numerics.«LB» / (1.35 : ℝ))))) := H.h.2.2.2.2.2.2.2.2.2.2.2.2.2.2.2.2.2.2.2.2.2.1

-- Left out here: 7 repetitive declarations (f_spline, f_knots, f_ukern, …, f_dip).
lemma f_ub [H : FF] : ((((Numerics.«UB» + (0.0003 : ℝ)) / (10.8 : ℝ))) < (-(1.43097 : ℝ))) := H.h.2.2.2.2.2.2.2.2.2.2.2.2.2.2.2.2.2.2.2.2.2.2.2.2.2.2.2.2.2.1
end A
noncomputable section
open MeasureTheory Finset Real Filter Topology Function
open scoped BigOperators
namespace A
open Numerics
/-! # Codes of lattice vectors, and generic matrix facts -/
irreducible_def enc (a : Z3) : ℕ := (a 0 + 64 * a 1 + 4096 * a 2 + 133152).toNat
irreducible_def bd (K i : ℕ) : Z3 := fun k => (dig (2 * K + 1) i k : ℤ) - K
lemma all3 {p : Fin 3 → Prop} : (∀ k, p k) ↔ p 0 ∧ p 1 ∧ p 2 := by simp [Fin.forall_fin_succ]
lemma bx3 {K a} : a ∈ bx K ↔ (-K ≤ a 0 ∧ a 0 ≤ K) ∧ (-K ≤ a 1 ∧ a 1 ≤ K) ∧ -K ≤ a 2 ∧ a 2 ≤ K := mem_bx.trans all3
lemma sum3 {M} [AddCommMonoid M] (f : ℕ → M) : ∑ k ∈ range 3, f k = f 0 + f 1 + f 2 := by simp [sum_range_succ]
lemma bd_mem (K i) : bd K i ∈ bx K := mem_bx.2 fun k => by
  --> ⊢ -↑K ≤ bd K i k ∧ bd K i k ≤ ↑K
  have : dig (2 * K + 1) i k < 2 * K + 1 := Nat.mod_lt _ (by omega)
  rw [bd]; /-> ⊢ -↑K ≤ ↑(dig (2 * K + 1) i ↑k) - ↑K ∧ ↑(dig (2 * K + 1) i ↑k) - ↑K ≤ ↑K -/ omega
variable {K L : ℕ} {a b : Z3}
lemma bxc_eq (K i) (e : K ≤ 31 := by omega) : bxc K i = enc (bd K i) := by simp [bxc, sum3, enc, bd]; /-> ⊢ dig (2 * K + 1) i 0 + 32 - K + (dig (2 * K + 1) i 1 + 32 - K) * 64 + (dig (2 * K + 1) i 2 + 32 - K) * 4096 = (↑(dig (2 * K + 1) i 0) - ↑K + 64 * (↑(dig (2 * K + 1) i 1) - ↑K) + 4096 * (↑(dig (2 * K + 1) i 2) - ↑K) + 133152).toNat -/ omega
lemma dig_enc (h : a ∈ bx K) (k : Fin 3) (e : K ≤ 31 := by omega) : (dig 64 (enc a) k : ℤ) = a k + 32 := by
  rw [bx3] at h; /-> h : (-↑K ≤ a 0 ∧ a 0 ≤ ↑K) ∧ (-↑K ≤ a 1 ∧ a 1 ≤ ↑K) ∧ -↑K ≤ a 2 ∧ a 2 ≤ ↑K -/ fin_cases k <;> simp [dig, enc] <;> omega
lemma dig3 (h : a ∈ bx K) (e : K ≤ 31 := by omega) : dig 64 (enc a) 0 = a 0 + 32 ∧ dig 64 (enc a) 1 = a 1 + 32 ∧ dig 64 (enc a) 2 = a 2 + 32 :=
  ⟨dig_enc h 0, dig_enc h 1, dig_enc h 2⟩
lemma enc_inj (h : a ∈ bx K) (k : b ∈ bx L) (e : K ≤ 31 ∧ L ≤ 31 := by omega) : enc a = enc b ↔ a = b := by
  rw [funext_iff, all3, enc, enc]; rw [bx3] at h k; /-> h : (-↑K ≤ a 0 ∧ a 0 ≤ ↑K) ∧ (-↑K ≤ a 1 ∧ a 1 ≤ ↑K) ∧ -↑K ≤ a 2 ∧ a 2 ≤ ↑K;  k : (-↑L ≤ b 0 ∧ b 0 ≤ ↑L) ∧ (-↑L ≤ b 1 ∧ b 1 ≤ ↑L) ∧ -↑L ≤ b 2 ∧ b 2 ≤ ↑L  ⊢ (a 0 + 64 * a 1 + 4096 * a 2 + 133152).toNat = (b 0 + 64 * b 1 + 4096 * b 2 + 133152).toNat ↔ a 0 = b 0 ∧ a 1 = b 1 ∧ a 2 = b 2 -/ omega
variable [FF]
lemma OO_eq : OO = enc 0 := by simp [f_OO, enc]
lemma enc_OO (h : a ∈ bx K) (e : K ≤ 31 := by omega) : enc a = OO ↔ a = 0 := OO_eq ▸ enc_inj h (zero_bx 0)
lemma ad_enc (h : a ∈ bx K) (k : b ∈ bx L) (e : K + L ≤ 31 := by omega) : ad (enc a) (enc b) = enc (a + b) := by
  simp only [ad, f_OO, enc, Pi.add_apply]; rw [bx3] at h k; /-> h : (-↑K ≤ a 0 ∧ a 0 ≤ ↑K) ∧ (-↑K ≤ a 1 ∧ a 1 ≤ ↑K) ∧ -↑K ≤ a 2 ∧ a 2 ≤ ↑K;  k : (-↑L ≤ b 0 ∧ b 0 ≤ ↑L) ∧ (-↑L ≤ b 1 ∧ b 1 ≤ ↑L) ∧ -↑L ≤ b 2 ∧ b 2 ≤ ↑L  ⊢ (a 0 + 64 * a 1 + 4096 * a 2 + 133152).toNat + (b 0 + 64 * b 1 + 4096 * b 2 + 133152).toNat - 133152 = (a 0 + b 0 + 64 * (a 1 + b 1) + 4096 * (a 2 + b 2) + 133152).toNat -/ omega
lemma ng_enc (h : a ∈ bx K) (e : K ≤ 31 := by omega) : ng (enc a) = enc (-a) := by
  simp only [ng, f_OO, enc, Pi.neg_apply]; rw [bx3] at h; /-> h : (-↑K ≤ a 0 ∧ a 0 ≤ ↑K) ∧ (-↑K ≤ a 1 ∧ a 1 ≤ ↑K) ∧ -↑K ≤ a 2 ∧ a 2 ≤ ↑K  ⊢ 2 * 133152 - (a 0 + 64 * a 1 + 4096 * a 2 + 133152).toNat = (-a 0 + 64 * -a 1 + 4096 * -a 2 + 133152).toNat -/ omega
lemma isb_enc (h : a ∈ bx K) (e : K ≤ 31 := by omega) : isb (enc a) = 1 ↔ bcc a := by
  have := dig3 h; simp [isb, bcc]; /-> this : ↑(dig 64 (enc a) 0) = a 0 + 32 ∧ ↑(dig 64 (enc a) 1) = a 1 + 32 ∧ ↑(dig 64 (enc a) 2) = a 2 + 32  ⊢ dig 64 (enc a) 0 % 2 = dig 64 (enc a) 2 % 2 ∧ dig 64 (enc a) 1 % 2 = dig 64 (enc a) 2 % 2 ↔ a 0 % 2 = a 2 % 2 ∧ a 1 % 2 = a 2 % 2 -/ omega
lemma outb_enc (L) (h : a ∈ bx K) (e : K ≤ 31 ∧ L ≤ 31 := by omega) : outb L (enc a) = 0 ↔ a ∈ bx L := by
  simp only [outb, sum_range, sum_eq_zero_iff, mem_bx, mem_univ, true_imp_iff]
  --> ⊢ (∀ (i : Fin 3), dig 64 (enc a) ↑i - (32 + L) + (32 - L - dig 64 (enc a) ↑i) = 0) ↔ ∀ (k : Fin 3), -↑L ≤ a k ∧ a k ≤ ↑L
  exact forall_congr' fun k => by have := dig_enc h k; /-> k : Fin 3;  this : ↑(dig 64 (enc a) ↑k) = a k + 32  ⊢ dig 64 (enc a) ↑k - (32 + L) + (32 - L - dig 64 (enc a) ↑k) = 0 ↔ -↑L ≤ a k ∧ a k ≤ ↑L -/ omega
lemma off_enc (h : a ∈ bx K) (k : Fin 3) (e : K ≤ 31 := by omega) : (off K (enc a) k : ℤ) = a k + K := by
  have := dig_enc h k; have := mem_bx.1 h k; unfold off; /-> this✝ : ↑(dig 64 (enc a) ↑k) = a k + 32;  this : -↑K ≤ a k ∧ a k ≤ ↑K  ⊢ ↑(dig 64 (enc a) ↑k + K - 32) = a k + ↑K -/ omega
lemma off_real (h : a ∈ bx K) (k : Fin 3) (e : K ≤ 31 := by omega) : (off K (enc a) k : ℝ) = pt a k + K := by
  unfold pt; /-> ⊢ ↑(off K (enc a) ↑k) = ↑(a k) + ↑K -/ exact_mod_cast off_enc h k
lemma nq_enc (h : a ∈ bx K) (e : K ≤ 31 := by omega) : nq (enc a) = nsq (pt a) := by
  rw [nq, sum_range, nsq]; congr! 2 with k
  --> k : Fin 3;  a✝ : k ∈ univ  ⊢ cr (enc a) ↑k = pt a k
  rw [cr, sub_eq_iff_eq_add, pt]; /-> ⊢ ↑(dig 64 (enc a) ↑k) = ↑(a k) + 32 -/ exact_mod_cast dig_enc h k
lemma ibx_enc (h : a ∈ bx K) (e : K ≤ 31 := by omega) : ibx K (enc a) < nbx K ∧ bd K (ibx K (enc a)) = a := by
  let f (k : Fin 3) : Fin (2 * K + 1) := ⟨off K (enc a) k, by have := off_enc h k; have := mem_bx.1 h k; /-> k : Fin 3;  this✝ : ↑(off K (enc a) ↑k) = a k + ↑K;  this : -↑K ≤ a k ∧ a k ≤ ↑K  ⊢ off K (enc a) ↑k < 2 * K + 1 -/ omega⟩
  have : ibx K (enc a) = finFunctionFinEquiv f := by rw [ibx, sum_range]; /-> ⊢ ∑ i, (dig 64 (enc a) ↑i + K - 32) * (2 * K + 1) ^ ↑i = ↑(finFunctionFinEquiv f) -/ rfl
  rw [this]; refine ⟨Fin.is_lt _, funext fun k => ?_⟩
  --> k : Fin 3  ⊢ bd K (↑(finFunctionFinEquiv f)) k = a k
  have : dig (2 * K + 1) (finFunctionFinEquiv f) k = off K (enc a) k := congrArg (fun f => (f k).1) (finFunctionFinEquiv.symm_apply_apply f)
  rw [bd, this, off_enc h k]; /-> ⊢ a k + ↑K - ↑K = a k -/ simp
lemma ibx_bd {i} (h : i < nbx K) (e : K ≤ 31 := by omega) : ibx K (enc (bd K i)) = i := by
  refine .trans ?_ (congrArg Fin.val ((@finFunctionFinEquiv (2 * K + 1) 3).apply_symm_apply ⟨i, h⟩))
  --> ⊢ ibx K (enc (bd K i)) = ↑(finFunctionFinEquiv (finFunctionFinEquiv.symm ⟨i, h⟩))
  rw [ibx, sum_range, finFunctionFinEquiv_apply]; congr! 2 with k
  --> k : Fin 3;  a✝ : k ∈ univ  ⊢ dig 64 (enc (bd K i)) ↑k + K - 32 = ↑(finFunctionFinEquiv.symm ⟨i, h⟩ k)
  have := dig_enc (bd_mem K i) k; rw [bd] at this; change _ = dig (2 * K + 1) i k; /-> this : ↑(dig 64 (enc (bd K i)) ↑k) = ↑(dig (2 * K + 1) i ↑k) - ↑K + 32  ⊢ dig 64 (enc (bd K i)) ↑k + K - 32 = dig (2 * K + 1) i ↑k -/ omega
lemma sum_bd (K) (g : Z3 → ℝ) (e : K ≤ 31 := by omega) : ∑ i ∈ range (nbx K), g (bd K i) = ∑ a ∈ bx K, g a :=
  sum_nbij' (bd K) (fun a => ibx K (enc a)) (fun _ _ => bd_mem ..) (fun _ h => mem_range.2 (ibx_enc h).1) (fun _ h => ibx_bd (mem_range.1 h)) (fun _ h => (ibx_enc h).2) fun _ _ => rfl
lemma sum_bxc (K) (g : ℕ → ℝ) (e : K ≤ 31 := by omega) : ∑ i ∈ range (nbx K), g (bxc K i) = ∑ a ∈ bx K, g (enc a) := by
  simp only [← sum_bd K _ e, bxc_eq K _ e]
lemma lsum_bxc (K) (g : ℕ → ℝ) (e : K ≤ 31 := by omega) : ∑ i ∈ range (nbx K), (if isb (bxc K i) = 1 then g (bxc K i) else 0) = lsum K fun a => g (enc a) :=
  (sum_bxc K fun c => if isb c = 1 then g c else 0).trans (sum_congr rfl fun _ h => by simp only [isb_enc h])
lemma ex_bxc (h : a ∈ bx K) (e : K ≤ 31 := by omega) : bxc K (ibx K (enc a)) = enc a := by rw [bxc_eq K _, (ibx_enc h).2]
lemma b5_i5 (h : a ∈ bx 5) : b5 (i5 (enc a)) = enc a := ex_bxc h
lemma i5_lt (h : a ∈ bx 5) : i5 (enc a) < nbx 5 := (ibx_enc h).1
lemma W0_eq (a r) : W0 a r = Wk 0 a (r ^ 2) := by
  unfold W0; split_ifs with h
  --> h : r = 0  ⊢ 2 / √π * a = Wk 0 a (r ^ 2)
  · simp [h, Wk]
  --> h : ¬r = 0  ⊢ erf (a * r) / r = Wk 0 a (r ^ 2)
  have := intervalIntegral.integral_comp_mul_right (a := 0) (b := a) (fun s => exp (-s ^ 2)) h
  --> this : ∫ (x : ℝ) in 0..a, rexp (-(x * r) ^ 2) = r⁻¹ • ∫ (x : ℝ) in 0 * r..a * r, rexp (-x ^ 2)
  simp only [Wk, neg_mul, ← mul_pow, this, erf, zero_mul, smul_eq_mul]; ring
lemma sum_mb {M} [AddCommMonoid M] (K) (f : (Fin 3 → ℕ) → M) : ∑ z ∈ mb K, f z = ∑ c ∈ range K, ∑ b ∈ range K, ∑ a ∈ range K, f ![a, b, c] := by
  have (z : Fin 3 → ℕ) : ![z 0, z 1, z 2] = z := by ext k; /-> k : Fin (Nat.succ 0).succ.succ  ⊢ ![z 0, z 1, z 2] k = z k -/ fin_cases k <;> rfl
  simp only [← sum_product']
  --> ⊢ ∑ z ∈ mb K, f z = ∑ x ∈ range K ×ˢ range K ×ˢ range K, f ![x.2.2, x.2.1, x.1]
  refine sum_nbij' (fun z => (z 2, z 1, z 0)) (fun p => ![p.2.2, p.2.1, p.1]) ?_ ?_ ?_ ?_ ?_ <;> simp +contextual [mb, all3, this]
lemma sep (K) (C : ℕ → ℕ → ℕ → ℝ) (M : Fin 3 → ℕ → ℝ) : ∑ z ∈ mb K, C (z 0) (z 1) (z 2) * ∏ k, M k (z k) =
    ∑ c ∈ range K, M 2 c * ∑ b ∈ range K, M 1 b * ∑ a ∈ range K, M 0 a * C a b c := by
  simp [sum_mb, mul_sum, Fin.prod_univ_three]; congr! 3; /-> a✝² : x✝² ∈ range K;  a✝¹ : x✝¹ ∈ range K;  a✝ : x✝ ∈ range K  ⊢ C x✝ x✝¹ x✝² * (M 0 x✝ * M 1 x✝¹ * M 2 x✝²) = M 2 x✝² * (M 1 x✝¹ * (M 0 x✝ * C x✝ x✝¹ x✝²)) -/ ring
lemma sum_dm {M} [AddCommMonoid M] (m n : ℕ) (f : ℕ → ℕ → M) : ∑ a ∈ range (m * n), f (a % m) (a / m) = ∑ j ∈ range n, ∑ i ∈ range m, f i j := by
  simp only [sum_range, mul_comm m, ← Fintype.sum_prod_type']
  --> ⊢ ∑ i, f (↑i % m) (↑i / m) = ∑ x, f ↑x.2 ↑x.1
  exact finProdFinEquiv.symm.sum_comp fun p : Fin n × Fin m => f p.2 p.1
lemma qf_comp (n m v M) (T : ℕ → ℕ → ℝ) : qf n v (fun i j => ∑ l ∈ range m, T i l * ∑ k ∈ range m, M l k * T j k) = qf m (fun l => ∑ i ∈ range n, v i * T i l) M := by
  simp only [mul_sum, mul_left_comm (T ..), qf_sum, qf_mul, qf_out n v (T · _)]; simp only [qf, mul_sum]; congr! 3; /-> a✝² : x✝² ∈ range m;  a✝¹ : x✝¹ ∈ range m;  a✝ : x✝ ∈ range n  ⊢ M x✝² x✝¹ * ((∑ i ∈ range n, v i * T i x✝²) * (v x✝ * T x✝ x✝¹)) = (∑ i ∈ range n, v i * T i x✝²) * M x✝² x✝¹ * (v x✝ * T x✝ x✝¹) -/ ring
lemma qf_diag (n v) (d : ℕ → ℝ) : qf n v (fun i j => if i = j then d i else 0) = ∑ i ∈ range n, d i * v i ^ 2 :=
  sum_congr rfl fun i h => by simp [h]; /-> ⊢ v i * d i * v i = d i * v i ^ 2 -/ ring
lemma dom {ι} (s : Finset ι) (v : ι → ℝ) (M : ι → ι → ℝ) : -∑ i ∈ s, (∑ j ∈ s, |M i j| + ∑ j ∈ s, |M j i|) * v i ^ 2 ≤ 2 * ∑ i ∈ s, ∑ j ∈ s, v i * M i j * v j := by
  simp only [add_mul, sum_mul, sum_add_distrib]; rw [sum_comm (f := fun i j => |M j i| * v i ^ 2)]
  --> ⊢ -(∑ x ∈ s, ∑ i ∈ s, |M x i| * v x ^ 2 + ∑ y ∈ s, ∑ x ∈ s, |M y x| * v x ^ 2) ≤ …
  simp only [← sum_add_distrib, ← sum_neg_distrib, mul_sum]
  --> ⊢ ∑ x ∈ s, ∑ x_1 ∈ s, -(|M x x_1| * v x ^ 2 + |M x x_1| * v x_1 ^ 2) ≤ ∑ x ∈ s, ∑ i ∈ s, 2 * (v x * M x i * v i)
  refine sum_le_sum fun i _ => sum_le_sum fun j _ => ?_
  --> i : ι;  x✝¹ : i ∈ s;  j : ι;  x✝ : j ∈ s
  --> ⊢ -(|M i j| * v i ^ 2 + |M i j| * v j ^ 2) ≤ 2 * (v i * M i j * v j)
  rcases abs_cases (M i j) with h | h <;> rw [h.1] <;> nlinarith [sq_nonneg (v i + v j), sq_nonneg (v i - v j), h.2]
def Tl (K : ℕ) (g : Z3 → ℝ) (τ : ℝ) := ∀ R ∉ bx K, |g R| ≤ τ * env (pt R)
lemma Tl.mul {g τ} (h : Tl K g τ) (c : ℝ) : Tl K (fun R => c * g R) (|c| * τ) := fun R k => by grw [abs_mul, h R k, mul_assoc]
lemma Tl.add {f g σ τ} (h : Tl K f σ) (l : Tl K g τ) : Tl K (fun R => f R + g R) (σ + τ) := fun R k => by grw [abs_add_le, h R k, l R k, add_mul]
lemma Tl.sum {ι} (s : Finset ι) {g : ι → Z3 → ℝ} {τ : ι → ℝ} (h : ∀ i ∈ s, Tl K (g i) (τ i)) : Tl K (fun R => ∑ i ∈ s, g i R) (∑ i ∈ s, τ i) :=
  fun R k => by grw [abs_sum_le_sum_abs, sum_mul]; /-> ⊢ ∑ i ∈ s, |g i R| ≤ ∑ i ∈ s, τ i * env (pt R) -/ exact sum_le_sum fun i hi => h i hi R k
lemma Tl.mono {g σ τ} (h : Tl K g σ) (l : σ ≤ τ) : Tl K g τ := fun R k => (h R k).trans (mul_le_mul_of_nonneg_right l (env_pos _).le)
lemma Tl.gs {b c r : ℝ} (hb : 0 < b) (hc : 1 ≤ c) (h : 1 ≤ b * (c * (K + 1) - r)) {z : P} (hz : ∀ k, |z k| ≤ r) :
    Tl K (fun R => gs b (c • pt R + z)) (tl b (c * (K + 1) - r) * exp (3 * r)) := fun R hR => by
  --> ⊢ |(fun R => A.gs b (c • pt R + z)) R| ≤ tl b (c * (↑K + 1) - r) * rexp (3 * r) * env (pt R)
  have e (k) : c * |pt R k| - r ≤ |(c • pt R + z) k| := by
    have := abs_add' (c * pt R k) (z k); rw [abs_mul, abs_of_pos (by positivity), add_comm (z k)] at this; simp; /-> this : c * |pt R k| ≤ |z k| + |c * pt R k + z k|  ⊢ c * |pt R k| ≤ |c * pt R k + z k| + r -/ linarith [hz k]
  rw [abs_of_pos (gs_pos ..), mul_assoc]
  --> ⊢ A.gs b (c • pt R + z) ≤ tl b (c * (↑K + 1) - r) * (rexp (3 * r) * env (pt R))
  refine (gs_tail hb h ((out_bx hR).imp fun k h => by grw [h, e])).trans (mul_le_mul_of_nonneg_left ?_ (exp_pos _).le)
  --> ⊢ env (c • pt R + z) ≤ rexp (3 * r) * env (pt R)
  have e (k) : |pt R k| - r ≤ |(c • pt R + z) k| := by grw [← e, ← hc, one_mul]
  simp only [env, Fin.prod_univ_three, ← exp_add, exp_le_exp]; /-> ⊢ -|(c • pt R + z) 0| + -|(c • pt R + z) 1| + -|(c • pt R + z) 2| ≤ 3 * r + (-|pt R 0| + -|pt R 1| + -|pt R 2|) -/ linarith [e 0, e 1, e 2]
lemma npr_comm (i j x) : npr i j x = npr j i x := by
  have k (w p) : npc (-w) (-p) x = npc w p x := by simp [npc, ← neg_add, -neg_add_rev]
  rw [npr, npr, npp, npp, ← k (_ - _), neg_sub, neg_sub, add_comm (nfr i), add_comm (nph i), mul_comm (nam i)]
lemma CX_comm (s c i j) : CX s c i j = CX s c j i := by
  have k (w p x) : npc (-w) (-p) x = npc w p x := by simp [npc, ← neg_add, -neg_add_rev]
  have d (i j x) : npd i j x = npd j i x := by
    rw [npd, npd, npp, npp, ← k (_ - _), neg_sub, neg_sub, add_comm (nfr i), add_comm (nph i + 1), mul_comm (nam i * _)]
  have S (n : ℕ) (a b : ℕ → ℝ) (M : ℕ → ℕ → ℝ) (h : ∀ i j, M i j = M j i) : ∑ r ∈ range n, a r * ∑ q ∈ range n, b q * M r q = ∑ r ∈ range n, b r * ∑ q ∈ range n, a q * M r q := by
    simp only [mul_sum]; rw [sum_comm]; /-> ⊢ ∑ y ∈ range n, ∑ x ∈ range n, a x * (b y * M x y) = ∑ x ∈ range n, ∑ i ∈ range n, b x * (a i * M x i) -/ exact sum_congr rfl fun _ _ => sum_congr rfl fun _ _ => by rw [h, mul_left_comm]
  have g1 (z o i j t w) : G1 z o i j t w = G1 z o j i t w := by rw [G1, G1]; /-> ⊢ ∑ r ∈ range (mm z + 2), nBc (mm z) i r * ∑ q ∈ range (mm z + 2), nBc (mm z) j q * E1 w t o r q = ∑ r ∈ range (mm z + 2), nBc (mm z) j r * ∑ q ∈ range (mm z + 2), nBc (mm z) i q * E1 w t o r q -/ exact S _ _ _ _ fun i j => by simp only [E1, R0, RW, RV, npr_comm i j, and_comm (a := i < MO)]
  have g2 (z o i j t w) : G2 z o i j t w = G2 z o j i t w := by rw [G2, G2]; /-> ⊢ ∑ a ∈ range (mm z), G1 z o i (a + 2) t w * G1 z o j (a + 2) t w = ∑ a ∈ range (mm z), G1 z o j (a + 2) t w * G1 z o i (a + 2) t w -/ exact sum_congr rfl fun _ _ => mul_comm ..
  have d1 (z i j) : D1 z i j = D1 z j i := by rw [D1, D1]; /-> ⊢ ∑ r ∈ range (mm z + 2), nBc (mm z) i r * ∑ q ∈ range (mm z + 2), nBc (mm z) j q * RD r q = ∑ r ∈ range (mm z + 2), nBc (mm z) j r * ∑ q ∈ range (mm z + 2), nBc (mm z) i q * RD r q -/ exact S _ _ _ _ fun i j => by simp only [RD, d i j]
  simp only [CX, g1 _ _ (Jd _ i _) (Jd _ j _), g2 _ _ (Jd _ i _) (Jd _ j _), d1 _ (Jd _ i _) (Jd _ j _)]; ring
lemma CC0_eq (s i j) : CC0 s i j = CX s OO i j - CQ s OO i j := by
  have a : (if j ≤ i then CXt s i j else CXt s j i) = CX s OO i j := by
    split_ifs with h; rw [CXt, if_pos h]; /-> h : ¬j ≤ i  ⊢ CXt s j i = CX s OO i j -/ rw [CXt, if_pos (by omega), CX_comm]
  rw [CC0, a, sub_right_inj, ite_eq_right_iff]; intro h
  --> h : tz (zo s) i = 0  ⊢ 0 = CQ s OO i j
  simp only [tz, zo, ite_eq_left_iff, one_ne_zero, imp_false, not_not, sum_eq_zero_iff_of_nonneg fun _ _ => abs_nonneg (α := ℝ) _, abs_eq_zero] at h
  --> h : ∀ i_1 ∈ range (nl (zc s OO)), Tm (zc s OO) i i_1 = 0
  simp +contextual only [CQ, h, zero_mul, sum_const_zero, ite_self]
lemma Z2_eq (s i j) : Z2 s i j = ZZ s i j := by
  simp only [Z2, ZZ, MF2, MF, sum_sub_distrib, Nat.cast_sum, sum_mul, Nat.cast_ite, Nat.cast_one, Nat.cast_zero, ite_mul, one_mul, zero_mul]
lemma qf_tri (n v) (M : ℕ → ℕ → ℝ) (h : ∀ i j, M i j = M j i) : qf n v (fun i j => if j < i then 2 * M i j else if i = j then M i j else 0) = qf n v M := by
  have k (M) : 2 * qf n v M = ∑ i ∈ range n, ∑ j ∈ range n, (v i * M i j * v j + v j * M j i * v i) := by
    simp only [sum_add_distrib, two_mul, qf, add_right_inj]; /-> ⊢ ∑ i ∈ range n, ∑ j ∈ range n, v i * M i j * v j = ∑ x ∈ range n, ∑ x_1 ∈ range n, v x_1 * M x_1 x * v x -/ exact sum_comm
  refine mul_left_cancel₀ two_ne_zero ?_
  --> ⊢ (2 * qf n v fun i j => if j < i then 2 * M i j else if i = j then M i j else 0) = 2 * qf n v M
  rw [k, k]; refine sum_congr rfl fun i _ => sum_congr rfl fun j _ => ?_
  --> i : ℕ;  x✝¹ : i ∈ range n;  j : ℕ;  x✝ : j ∈ range n
  --> ⊢ (v i * …) * v j + (v j * if i < j then 2 * M j i else if j = i then M j i else 0) * v i = v i * M i j * v j + v j * M j i * v i
  rw [h j i]; /-> ⊢ … + (v j * if i < j then 2 * M i j else if j = i then M i j else 0) * v i = v i * M i j * v j + v j * M i j * v i -/ split_ifs <;> first | omega | ring1
lemma big_psd {y} (hy : y < 4) (v) : 0 ≤ qf (BG y) v fun i j => if y < 2 then CX y OO i j - CQ y OO i j else ZZ (y - 2) i j := by
  let V (i j) := ∑ b ∈ range 8, vc y b i * vc y b j * Bk y b (vi y b i) (vi y b j)
  have a : 0 ≤ qf (BG y) v V := by
    rw [qf_sum]; refine sum_nonneg fun b hb => ?_
    --> b : ℕ;  hb : b ∈ range 8
    --> ⊢ 0 ≤ qf (BG y) v fun i j => vc y b i * vc y b j * Bk y b (vi y b i) (vi y b j)
    obtain ⟨h, k⟩ := f_blocks y hy b (mem_range.1 hb)
    --> h : psd (bsz y b) fun p q => Bk y b p q;  k : ∀ i < BG y, vi y b i < bsz y b
    refine (h _).trans_eq ((qf_comp _ _ v _ fun i l => if vi y b i = l then vc y b i else 0).symm.trans (qf_congr fun i hi j hj => ?_))
    --> i : ℕ;  hi : i < BG y;  j : ℕ;  hj : j < BG y
    --> ⊢ (∑ l ∈ range (bsz y b), (if vi y b i = l then vc y b i else 0) * ∑ k ∈ range (bsz y b), Bk y b l k * if vi y b j = k then vc y b j else 0) = …
    simp [k i hi, k j hj]; /-> ⊢ vc y b i * (Bk y b (vi y b i) (vi y b j) * vc y b j) = vc y b i * vc y b j * Bk y b (vi y b i) (vi y b j) -/ ring
  have b := dom (range (BG y)) v fun i j => Big y i j - V i j
  --> b : -∑ i ∈ range (BG y), (∑ j ∈ range (BG y), |Big y i j - V i j| + ∑ j ∈ range (BG y), |Big y j i - V j i|) * v i ^ 2 ≤ 2 * ∑ i ∈ range (BG y), ∑ j ∈ range (BG y), v i * (Big y i j - V i j) * v j
  have c (i) (hi : i ∈ range (BG y)) (j) (hj : j ∈ range (BG y)) : |Big y i j - V i j| ≤ _ := f_sym y hy i (mem_range.1 hi) j (mem_range.1 hj)
  --> c : ∀ i ∈ range (BG y), ∀ j ∈ range (BG y), |Big y i j - V i j| ≤ 1e-12
  have d := sum_le_sum fun i hi => mul_le_mul_of_nonneg_right (add_le_add (sum_le_sum (c i hi)) (sum_le_sum fun j hj => c j hj i hi)) (sq_nonneg (v i))
  --> d : ∑ i ∈ range (BG y), (∑ i_1 ∈ range (BG y), |Big y i i_1 - V i i_1| + ∑ i_1 ∈ range (BG y), |Big y i_1 i - V i_1 i|) * v i ^ 2 ≤ ∑ i ∈ range (BG y), (∑ i ∈ range (BG y), 1e-12 + ∑ i ∈ range (BG y), 1e-12) * v i ^ 2
  grw [d] at b; rw [← qf] at b
  --> b : -∑ i ∈ range (BG y), (∑ i ∈ range (BG y), 1e-12 + ∑ i ∈ range (BG y), 1e-12) * v i ^ 2 ≤ 2 * qf (BG y) v fun i j => Big y i j - V i j
  simp only [Big, CC0_eq, Z2_eq, qf_sub, qf_diag, sum_const, card_range, nsmul_eq_mul, ← mul_sum] at b; /-> b : -((↑(BG y) * 1e-12 + ↑(BG y) * 1e-12) * ∑ i ∈ range (BG y), v i ^ 2) ≤ 2 * ((qf (BG y) v fun i j => if y < 2 then CX y OO i j - CQ y OO i j else ZZ (y - 2) i j) - ↑(BG y) * 1e-12 * ∑ i ∈ range (BG y), v i ^ 2 - qf (BG y) v V) -/ linarith only [a, b]
end A
end
noncomputable section
open MeasureTheory Finset Real Filter Topology Function
open scoped BigOperators
namespace A
open Numerics
/-! # The numerical inequality for each cube -/
attribute [local irreducible] step
variable [FF]
lemma xs_grid : Grid S1 xs := ⟨fun a b h => by
  --> ⊢ xs a ≤ xs b
  unfold xs; gcongr _ + ?_ / 2; exact (Odd.strictMono_pow (by decide)).monotone (by gcongr), by norm_num [xs], by norm_num [xs, f_S.1]⟩
lemma R0_eq (i j) : R0 i j = I m1 (raw i * raw j) := by rw [I_def, m1_int, raw, raw, trig_int]; /-> ⊢ R0 i j = pp (am i) (fr i) (ph i) (am j) (fr j) (ph j) 1 - pp (am i) (fr i) (ph i) (am j) (fr j) (ph j) 0 -/ rfl
lemma RD_eq (i j) : RD i j = I m1 (drw i * drw j) := by rw [I_def, m1_int, drw, drw, trig_int]; /-> ⊢ RD i j = pp (am i * (π / 2 * fr i)) (fr i) (ph i + 1) (am j * (π / 2 * fr j)) (fr j) (ph j + 1) 1 - pp (am i * (π / 2 * fr i)) (fr i) (ph i + 1) (am j * (π / 2 * fr j)) (fr j) (ph j + 1) 0 -/ rfl
lemma nB0_eq : nB0 = B0 := by ext; rw [nB0, R0_eq]; /-> x✝¹ x✝ : ℕ  ⊢ (if x✝ < 2 then if x✝ = x✝¹ then 1 else 0 else -(I m1) (raw x✝¹ * raw x✝)) = B0 x✝¹ x✝ -/ rfl
lemma ntv_eq : ntv = tv := by ext; rw [ntv, nB0_eq]; /-> x✝² x✝¹ x✝ : ℕ  ⊢ ∑ r ∈ range (x✝² + 2), B0 x✝ r * nraw r ↑x✝¹ = tv x✝² x✝¹ x✝ -/ rfl
lemma ndt_eq : ndt = dt := by ext; rw [ndt, ntv_eq]; /-> x✝ : ℕ  ⊢ tv x✝ 0 0 * tv x✝ 1 1 - tv x✝ 0 1 * tv x✝ 1 0 = dt x✝ -/ rfl
lemma nBc_eq : nBc = Bc := by ext; rw [nBc, ntv_eq, ndt_eq, nB0_eq]; /-> x✝² x✝¹ x✝ : ℕ  ⊢ (if x✝¹ < 2 then tv x✝² (1 - x✝¹) (1 - x✝¹) / dt x✝² * B0 x✝¹ x✝ - tv x✝² (1 - x✝¹) x✝¹ / dt x✝² * B0 (1 - x✝¹) x✝ else if x✝ = x✝¹ then 1 else 0) = Bc x✝² x✝¹ x✝ -/ rfl
def eg (t o : ℕ) := step S1 xs (ev t o)
def ew (w t o : ℕ) := if w = 0 then 1 else if w = 1 then eg t o else eg t o * eg t o
lemma G1_eq {z o} (h : o = 5 ∨ mm z + 2 ≤ MO) (i j t w) : G1 z o i j t w = Gm (mm z) (ew w t o) i j := by
  rw [Gm, bs, bs, I_bil, G1, nBc_eq]; congr! 4 with r hr q hq
  --> r : ℕ;  hr : r ∈ range (mm z + 2);  q : ℕ;  hq : q ∈ range (mm z + 2)
  --> ⊢ E1 w t o r q = (I m1) (ew w t o * (raw r * raw q))
  simp only [E1, ew, if_pos (show o = 5 ∨ r < MO ∧ q < MO by simp at hr hq; /-> hr : r < mm z + 2;  hq : q < mm z + 2 -/ omega)]
  --> ⊢ (if w = 0 then R0 r q else ∑ s ∈ range S1, (if w = 1 then ev t o s else ev t o s * ev t o s) * RW r q s) = (I m1) ((if w = 0 then 1 else if w = 1 then eg t o else eg t o * eg t o) * (raw r * raw q))
  split_ifs
  --> h✝ : w = 0  ⊢ R0 r q = (I m1) (1 * (raw r * raw q))
  · simp [R0_eq]
  --> h✝¹ : ¬w = 0;  h✝ : w = 1  ⊢ ∑ x ∈ range S1, ev t o x * RW r q x = (I m1) (eg t o * (raw r * raw q))
  · rw [eg, xs_grid.int]; /-> ⊢ ∑ x ∈ range S1, ev t o x * RW r q x = ∑ s ∈ range S1, ev t o s * (pr r q (xs (s + 1)) - pr r q (xs s)) -/ exact sum_congr rfl fun _ _ => rfl
  --> h✝¹ : ¬w = 0;  h✝ : ¬w = 1
  --> ⊢ ∑ x ∈ range S1, ev t o x * ev t o x * RW r q x = (I m1) (eg t o * eg t o * (raw r * raw q))
  · rw [eg, xs_grid.mul, xs_grid.int]; /-> ⊢ … = ∑ s ∈ range S1, ev t o s * ev t o s * (pr r q (xs (s + 1)) - pr r q (xs s)) -/ exact sum_congr rfl fun _ _ => rfl
lemma G2_eq {z o} (h : o = 5 ∨ mm z + 2 ≤ MO) (i j t w) : G2 z o i j t w = G3 (mm z) (ew w t o) i j := by simp only [G2, G1_eq h, G3]
lemma D1_eq (z i j) : D1 z i j = Dm (mm z) i j := by
  rw [Dm, ← one_mul (dbs .. * _), dbs, dbs, I_bil]; /-> ⊢ D1 z i j = ∑ r ∈ range (mm z + 2), Bc (mm z) i r * ∑ t ∈ range (mm z + 2), Bc (mm z) j t * (I m1) (1 * (drw r * drw t)) -/ simp only [D1, nBc_eq, RD_eq, one_mul]
lemma d_bd {s x} (h : xs s ≤ x ∧ x < xs (s + 1)) (o : ℕ) : dlo o s ^ 2 ≤ (x + o - 11 / 2) ^ 2 ∧ (x + o - 11 / 2) ^ 2 ≤ dhi o s ^ 2 := by
  simp only [sq_le_sq, dlo, dhi]; /-> ⊢ |max 0 (max (xs s + ↑o - 11 / 2) (-(xs (s + 1) + ↑o - 11 / 2)))| ≤ |x + ↑o - 11 / 2| ∧ |x + ↑o - 11 / 2| ≤ |max (-(xs s + ↑o - 11 / 2)) (xs (s + 1) + ↑o - 11 / 2)| -/ grind
lemma off_pt {c} (h : c ∈ bx 5) (y : P) (k : Fin 3) : (y - hf + pt c) k = y k + off 5 (enc c) k - 11 / 2 := by simp [off_real h, hf]; /-> ⊢ y k - 2⁻¹ + pt c k = y k + (pt c k + 5) - 11 / 2 -/ ring
def eG (c : Z3) (t : ℕ) (k : Fin 3) := eg t (off 5 (enc c) k)
lemma eg_nn (t o) {x} (h : x ∈ Set.Ico 0 1) : 0 ≤ eg t o x := by obtain ⟨s, -, -, e⟩ := xs_grid.ap h; rw [eg, e]; /-> s : ℕ;  e : ∀ (v : ℕ → ℝ), (step S1 xs v) x = v s  ⊢ 0 ≤ ev t o s -/ exact (exp_pos _).le
lemma idx_ok {z} (h : z < NZc) : Idx (mm z) (nn z) fun i k => Jd z i k := by
  obtain ⟨-, a, -, b, c⟩ := f_idx z h
  --> a : ndt (mm z) ≠ 0;  b : ∀ a < mm z, ∀ b < mm z, ∀ c < mm z, Jok z (a + 2) (b + 2) (c + 2) = 1
  --> c : ∀ i < nn z, Jinv z (Jd z i 0) (Jd z i 1) (Jd z i 2) = i ∧ ∀ k < 3, Jd z i k < mm z + 2 ∧ (2 ≤ Jd z i k ∨ (∀ l < 3, l = k ∨ 2 ≤ Jd z i l) ∧ ∀ e < 2, Jok z (Jset z i k e 0) (Jset z i k e 1) (Jset z i k e 2) = 1)
  have ok (J : Fin 3 → ℕ) (h : Jok z (J 0) (J 1) (J 2) = 1) : ∃ i < nn z, (fun k : Fin 3 => Jd z i k) = J := by
    simp [Jok] at h; /-> h : Jinv z (J 0) (J 1) (J 2) < nn z ∧ Jd z (Jinv z (J 0) (J 1) (J 2)) 0 = J 0 ∧ Jd z (Jinv z (J 0) (J 1) (J 2)) 1 = J 1 ∧ Jd z (Jinv z (J 0) (J 1) (J 2)) 2 = J 2 -/ exact ⟨_, h.1, funext (all3.2 h.2)⟩
  refine ⟨ndt_eq ▸ a, fun i hi k => ((c i hi).2 k k.2).1, fun i hi k l h e => ?_, fun i hi j hj e => ?_, fun a h => ok _ ?_, fun i hi k h e he => ok _ ?_⟩
  --> i : ℕ;  hi : i < nn z;  k l : Fin 3;  h : Jd z i ↑k < 2;  e : l ≠ k  ⊢ 2 ≤ Jd z i ↑l
  · exact ((((c i hi).2 k k.2).2.resolve_left h.not_ge).1 l l.2).resolve_left (Fin.val_ne_of_ne e)
  --> i : ℕ;  hi : i < nn z;  j : ℕ;  hj : j < nn z;  e : (fun k => Jd z i ↑k) = fun k => Jd z j ↑k
  --> ⊢ i = j
  · simp [funext_iff, all3] at e; /-> e : Jd z i 0 = Jd z j 0 ∧ Jd z i 1 = Jd z j 1 ∧ Jd z i 2 = Jd z j 2 -/ rw [← (c i hi).1, e.1, e.2.1, e.2.2, (c j hj).1]
  --> a : Fin 3 → ℕ;  h : a ∈ mb (mm z)  ⊢ Jok z (a 0 + 2) (a 1 + 2) (a 2 + 2) = 1
  · simp [mb] at h; /-> h : ∀ (a_1 : Fin 3), a a_1 < mm z -/ exact b _ (h 0) _ (h 1) _ (h 2)
  --> i : ℕ;  hi : i < nn z;  k : Fin 3;  h : Jd z i ↑k < 2;  e : ℕ;  he : e < 2
  --> ⊢ Jok z (if 0 = k then e else Jd z i ↑0) (if 1 = k then e else Jd z i ↑1) (if 2 = k then e else Jd z i ↑2) = 1
  · simp only [Fin.ext_iff]; /-> ⊢ Jok z (if ↑0 = ↑k then e else Jd z i ↑0) (if ↑1 = ↑k then e else Jd z i ↑1) (if ↑2 = ↑k then e else Jd z i ↑2) = 1 -/ exact (((c i hi).2 k k.2).2.resolve_left h.not_ge).2 e he
lemma eG_env {c s t y} (hc : c ∈ bx 5) (hs : s < 2) (ht : t < NT) (hy : InC y) : ct s t * ten (eG c t) y ≤ ct s t * gs (be t) (y - hf + pt c) := by
  obtain ⟨a, -, b, -⟩ := f_terms t ht
  --> a : 0 < be t;  b : ∀ s < 2, if up t = 1 then ct s t ≤ 0 else 0 ≤ ct s t
  have b := b s hs
  --> b : if up t = 1 then ct s t ≤ 0 else 0 ≤ ct s t
  simp only [gs_prod, ten_ap, off_pt hc]
  --> ⊢ ct s t * ∏ k, (eG c t k) (y k) ≤ ct s t * ∏ x, rexp (-be t * (y x + ↑(off 5 (enc c) ↑x) - 11 / 2) ^ 2)
  split_ifs at b with u
  --> u : up t = 1;  b : ct s t ≤ 0
  on_goal 1 => refine mul_le_mul_of_nonpos_left (prod_le_prod (fun _ _ => (exp_pos _).le) fun k _ => ?_) b
  on_goal 2 => refine mul_le_mul_of_nonneg_left (prod_le_prod (fun k _ => eg_nn _ _ (hy k)) fun k _ => ?_) b
  --> k : Fin 3;  x✝ : k ∈ univ
  --> ⊢ rexp (-be t * (y k + ↑(off 5 (enc c) ↑k) - 11 / 2) ^ 2) ≤ (eG c t k) (y k)
  all_goals
    obtain ⟨s, -, h, e⟩ := xs_grid.ap (hy k)
    simp [eG, eg, e, ev, u, a, d_bd h]
lemma off0 (k : Fin 3) : off 5 (enc 0) k = 5 := by have := off_enc (zero_bx 5) k; simp at this; /-> this : ↑(off 5 (enc 0) ↑k) = 5 -/ omega
lemma eG_le {c t e d} (s) (hc : c ∈ bx 5) (ht : t < NT) (h : ∀ k, Dk k e ((d : Fin 3 → B P) k)) :
    I3 (ten (eG c t) * (e * e)) ≤ 4 * hH s (enc c) t * TT d + (30 * hH s (enc c) t + hS s (enc c) t) * I3 (e * e) := by
  obtain ⟨a, -, -, b⟩ := f_terms t ht
  --> a : 0 < be t
  --> b : ∀ s < S1, (∀ o < 11, ev t o s ≤ ES t o) ∧ ev t 5 s * (1 + be t * dhi 5 s ^ 2 + (be t * dhi 5 s ^ 2) ^ 2 / 2) ≤ 1.01
  unfold hH hS; split_ifs with u
  --> u : enc c = OO ∧ hard s t = 1
  --> ⊢ I3 (ten (eG c t) * (e * e)) ≤ 4 * (0.43 / be t) * TT d + (30 * (0.43 / be t) + 0) * I3 (e * e)
  · obtain rfl := (enc_OO hc).1 u.1
    --> hc : 0 ∈ bx 5;  u : enc 0 = OO ∧ hard s t = 1
    --> ⊢ I3 (ten (eG 0 t) * (e * e)) ≤ 4 * (0.43 / be t) * TT d + (30 * (0.43 / be t) + 0) * I3 (e * e)
    have := hardy h ((be t / 0.43) • ten (eG 0 t)) fun y hy => by
      --> y : P;  hy : InC y  ⊢ ((be t / 0.43) • ten (eG 0 t)) y * nsq (y - hf) ≤ 1
      have p (k) : eG 0 t k (y k) * (1 + be t * (y - hf) k ^ 2 + (be t * (y - hf) k ^ 2) ^ 2 / 2) ≤ 1.01 := by
        obtain ⟨s, hs, h, e⟩ := xs_grid.ap (hy k)
        --> h✝ : ∀ (k : Fin 3), Dk k e✝ (d k);  u : enc 0 = OO ∧ hard s✝ t = 1;  hs : s < S1
        --> h : xs s ≤ y k ∧ y k < xs (s + 1);  e : ∀ (v : ℕ → ℝ), (step S1 xs v) (y k) = v s
        have : (y - hf) k ^ 2 ≤ dhi 5 s ^ 2 := le_trans (le_of_eq (by simp [hf]; ring)) (d_bd h 5).2
        have o : 0 < ev t 5 s := exp_pos _
        rw [eG, eg, e, off0]; grw [this]; /-> ⊢ ev t 5 s * (1 + be t * dhi 5 s ^ 2 + (be t * dhi 5 s ^ 2) ^ 2 / 2) ≤ 1.01 -/ exact (b s hs).2
      have n (k) : 0 ≤ eG 0 t k (y k) := eg_nn _ _ (hy k)
      have p := prod_le_prod (s := univ) (fun k _ => mul_nonneg (n k) (by positivity)) fun k _ => p k
      --> p : ∏ i, (eG 0 t i) (y i) * (1 + be t * (y - hf) i ^ 2 + (be t * (y - hf) i ^ 2) ^ 2 / 2) ≤ ∏ i, 1.01
      have q (x : P) (h : ∀ k, 0 ≤ x k) : 2.41 * ∑ k, x k ≤ ∏ k, (1 + x k + x k ^ 2 / 2) := by
        have m (a b : ℝ) (_ : 0 ≤ a) (_ : 0 ≤ b) : 1 + (a + b) + (a + b) ^ 2 / 2 ≤ (1 + a + a ^ 2 / 2) * (1 + b + b ^ 2 / 2) := by
          rw [← sub_nonneg]; ring_nf; /-> ⊢ 0 ≤ a * b ^ 2 * (1 / 2) + a ^ 2 * b * (1 / 2) + a ^ 2 * b ^ 2 * (1 / 4) -/ positivity
        have := h 2
        --> this : 0 ≤ x 2
        rw [Fin.sum_univ_three, Fin.prod_univ_three]; grw [← m _ _ (h 0) (h 1), ← m _ _ (add_nonneg (h 0) (h 1)) this]
        --> ⊢ 2.41 * (x 0 + x 1 + x 2) ≤ 1 + (x 0 + x 1 + x 2) + (x 0 + x 1 + x 2) ^ 2 / 2
        linarith [sq_nonneg (x 0 + x 1 + x 2 - 1.41)]
      have n : 0 ≤ ∏ k, eG 0 t k (y k) := prod_nonneg fun k _ => n k
      rw [prod_mul_distrib] at p; grw [← q _ fun k => by positivity] at p
      --> p : (∏ x, (eG 0 t x) (y x)) * (2.41 * ∑ k, be t * (y - hf) k ^ 2) ≤ ∏ i, 1.01
      simp only [← mul_sum, Fin.prod_const] at p; simp only [smul_ap, ten_ap, nsq]; norm_num at p ⊢; /-> p : (∏ x, (eG 0 t x) (y x)) * (241 / 100 * (be t * ∑ x, (y x - hf x) ^ 2)) ≤ 1030301 / 1000000  ⊢ (be t / (43 / 100) * ∏ k, (eG 0 t k) (y k)) * ∑ x, (y x - hf x) ^ 2 ≤ 1 -/ linarith only [p]
    --> this : I3 ((be t / 0.43) • ten (eG 0 t) * (e * e)) ≤ 4 * TT d + 30 * I3 (e * e)
    rw [smul_mul_assoc, map_smul, smul_eq_mul] at this; field_simp at this ⊢; /-> this : be t * I3 (ten (eG 0 t) * (e * e)) ≤ 0.43 * (4 * TT d + 30 * I3 (e * e))  ⊢ be t * I3 (ten (eG 0 t) * (e * e)) ≤ 0.43 * 4 * TT d + I3 (e * e) * (0.43 * 30 + be t * 0) -/ linarith only [this]
  --> u : ¬(enc c = OO ∧ hard s t = 1)
  --> ⊢ I3 (ten (eG c t) * (e * e)) ≤ 4 * 0 * TT d + (30 * 0 + ∏ k ∈ range 3, ES t (off 5 (enc c) k)) * I3 (e * e)
  · simp only [mul_zero, zero_mul, zero_add]; rw [← smul_eq_mul _ (I3 _), ← map_smul]
    --> ⊢ I3 (ten (eG c t) * (e * e)) ≤ I3 ((∏ k ∈ range 3, ES t (off 5 (enc c) k)) • (e * e))
    refine I3_mono fun y hy => ?_
    --> y : P;  hy : InC y
    --> ⊢ (ten (eG c t) * (e * e)) y ≤ ((∏ k ∈ range 3, ES t (off 5 (enc c) k)) • (e * e)) y
    rw [smul_ap]; refine mul_le_mul_of_nonneg_right ?_ (mul_self_nonneg _)
    --> ⊢ (ten (eG c t)) y ≤ ∏ k ∈ range 3, ES t (off 5 (enc c) k)
    rw [ten_ap, prod_range]; refine prod_le_prod (fun k _ => eg_nn _ _ (hy k)) fun k _ => ?_
    --> k : Fin 3;  x✝ : k ∈ univ  ⊢ (eG c t k) (y k) ≤ ES t (off 5 (enc c) ↑k)
    obtain ⟨s, hs, -, e⟩ := xs_grid.ap (hy k)
    --> h : ∀ (k : Fin 3), Dk k e✝ (d k);  u : ¬(enc c = OO ∧ hard s✝ t = 1);  hs : s < S1
    --> e : ∀ (v : ℕ → ℝ), (step S1 xs v) (y k) = v s
    rw [eG, eg, e]; /-> ⊢ ev t (off 5 (enc c) ↑k) s ≤ ES t (off 5 (enc c) ↑k) -/ exact (b s hs).1 _ (by have := off_enc hc k; have := mem_bx.1 hc k; /-> this✝ : ↑(off 5 (enc c) ↑k) = c k + ↑5;  this : -↑5 ≤ c k ∧ c k ≤ ↑5  ⊢ off 5 (enc c) ↑k < 11 -/ omega)
def UU (s : ℕ) (x : P) := ∑ t ∈ range NT, ct s t * gs (be t) x
def Above (s : ℕ) (V : B P) := ∀ x, (UU s x - V x) * nsq x ≤ if nsq x ≤ 0.4 ^ 2 then 0.00002 else 0
omit [FF] in
lemma Above.far {s V x} (h : Above s V) (k : rd x ≠ 0) : UU s x ≤ V x := by
  obtain ⟨i, k⟩ := @far_rd x 0 fun h => k (funext fun i => by have := mem_bx.1 h i; simp; /-> h : rd x ∈ bx 0;  i : Fin 3;  this : -↑0 ≤ rd x i ∧ rd x i ≤ ↑0  ⊢ rd x i = 0 -/ omega)
  --> i : Fin 3;  k : ↑0 + 1 / 2 ≤ |x i|
  have : 0.4 ^ 2 < nsq x := by grw [← le_nsq x i, ← sq_abs (x i), ← k]; /-> ⊢ 0.4 ^ 2 < (↑0 + 1 / 2) ^ 2 -/ norm_num
  have h := h x; rw [if_neg this.not_ge] at h; /-> h : (UU s x - V x) * nsq x ≤ 0 -/ nlinarith
lemma cell_ok {c s V} (hc : c ∈ bx 5) (hs' : s < 2) (hV : Above s V) (u) (d : Fin 3 → B P) (h : ∀ k, Dk k u (d k)) :
    qf (nl (zc s (enc c))) (fun l => xi (fun k => Jc s (enc c) l k) u) (QQ s (enc c)) ≤
      th (enc c) / 2.7 * TT d + (nu (enc c) - lam s (enc c)) * I3 (u * u) + I3 (loc c V * (u * u)) := by
  have g := f_gap _ (i5_lt hc) s hs'; have p := f_cells _ (i5_lt hc) s hs'
  --> g : zc s (b5 (i5 (enc c))) < NZc ∧ (b5 (i5 (enc c)) = OO ∨ mm (zc s (b5 (i5 (enc c)))) + 2 ≤ MO) ∧ 0 < l0 s (b5 (i5 (enc c))) ∧ (∀ t < NT, 0 < lt s (b5 (i5 (enc c))) t) ∧ 0 ≤ gT s (b5 (i5 (enc c))) ∧ l0 s (b5 (i5 (enc c))) + ∑ t ∈ range NT, lt s (b5 (i5 (enc c))) t ≤ gT s (b5 (i5 (enc c))) * (↑(mm (zc s (b5 (i5 (enc c))))) * π) ^ 2 + gN s (b5 (i5 (enc c)))
  --> p : b5 (i5 (enc c)) = OO ∨ psd (nn (zc s (b5 (i5 (enc c))))) fun i j => (if j < i then 2 * CX s (b5 (i5 (enc c))) i j else if i = j then CX s (b5 (i5 (enc c))) i j else 0) - CQ s (b5 (i5 (enc c))) i j
  simp only [b5_i5 hc, enc_OO hc] at g p
  --> g : zc s (enc c) < NZc ∧ (c = 0 ∨ mm (zc s (enc c)) + 2 ≤ MO) ∧ 0 < l0 s (enc c) ∧ (∀ t < NT, 0 < lt s (enc c) t) ∧ 0 ≤ gT s (enc c) ∧ l0 s (enc c) + ∑ x ∈ range NT, lt s (enc c) x ≤ gT s (enc c) * (↑(mm (zc s (enc c))) * π) ^ 2 + gN s (enc c)
  --> p : c = 0 ∨ psd (nn (zc s (enc c))) fun i j => (if j < i then 2 * CX s (enc c) i j else if i = j then CX s (enc c) i j else 0) - CQ s (enc c) i j
  obtain ⟨hz, g0, g1, g2, g3, g4⟩ := g
  --> hz : zc s (enc c) < NZc;  g0 : c = 0 ∨ mm (zc s (enc c)) + 2 ≤ MO;  g1 : 0 < l0 s (enc c)
  --> g2 : ∀ t < NT, 0 < lt s (enc c) t;  g3 : 0 ≤ gT s (enc c)
  --> g4 : l0 s (enc c) + ∑ x ∈ range NT, lt s (enc c) x ≤ gT s (enc c) * (↑(mm (zc s (enc c))) * π) ^ 2 + gN s (enc c)
  obtain ⟨v, v1, v2⟩ := (idx_ok hz).main (tk := tk (enc c)) (nv := nvt s (i5 (enc c))) (c := ct s) (g := eG c) g1 g2 (fun e d h o => by
    --> h✝ : ∀ (k : Fin 3), Dk k u (d✝ k);  e : B P;  h : ∀ (k : Fin 3), Dk k e (d k)
    --> o : ∀ a ∈ mb (mm (zc s (enc c))), I3 (cs a * e) = 0
    --> ⊢ (l0 s (enc c) + ∑ t ∈ range NT, lt s (enc c) t) * I3 (e * e) ≤ tk (enc c) * TT d + nvt s (i5 (enc c)) * I3 (e * e) + ∑ t ∈ range NT, ct s t * I3 (ten (eG c t) * (e * e))
    have e0 : 0 ≤ I3 (e * e) := I_sq ..
    grw [g4, add_mul, mul_assoc, poinc h (f_idx _ hz).1 o, gT, gN, add_mul, add_mul, add_add_add_comm]
    --> ⊢ … + ((4 * ∑ t ∈ range NT, min (ct s t) 0 * hH s (enc c) t) * TT d + (∑ t ∈ range NT, min (ct s t) 0 * (30 * hH s (enc c) t + hS s (enc c) t)) * I3 (e * e)) ≤ tk (enc c) * TT d + nvt s (i5 (enc c)) * I3 (e * e) + …
    simp only [mul_sum, sum_mul, ← sum_add_distrib]; gcongr _ + ∑ t ∈ _, ?_ with t ht
    --> t : ℕ;  ht : t ∈ range NT  ⊢ 4 * (min (ct s t) 0 * hH s (enc c) t) * TT d + … * I3 (e * e) ≤ …
    have : 0 ≤ I3 (ten (eG c t) * (e * e)) := integral_nonneg_of_ae (ae_InC.mono fun y hy =>
      mul_nonneg (by rw [ten_ap]; exact prod_nonneg fun k _ => eg_nn _ _ (hy k)) (mul_self_nonneg _))
    linarith only [mul_le_mul_of_nonneg_right (min_le_left (ct s t) 0) this, mul_le_mul_of_nonpos_left (eG_le s hc (mem_range.1 ht) h) (min_le_right (ct s t) 0)]) h
  --> v : ℕ → ℝ
  --> v1 : ∀ i < nn (zc s (enc c)), (xi fun k => Jd (zc s (enc c)) i ↑k) u = ∑ j ∈ range (nn (zc s (enc c))), v j * ∏ k, L1 (Jd (zc s (enc c)) i ↑k) (Jd (zc s (enc c)) j ↑k)
  --> v2 : (qf (nn (zc s (enc c))) v fun i j => Xm (mm (zc s (enc c))) NT (tk (enc c)) (nvt s (i5 (enc c))) (l0 s (enc c)) (ct s) (lt s (enc c)) (eG c) (fun k => Jd (zc s (enc c)) i ↑k) fun k => Jd (zc s (enc c)) j ↑k) ≤ tk (enc c) * TT d + nvt s (i5 (enc c)) * I3 (u * u) + ∑ t ∈ range NT, ct s t * I3 (ten (eG c t) * (u * u))
  have p : 0 ≤ qf (nn (zc s (enc c))) v fun i j => CX s (enc c) i j - CQ s (enc c) i j := by
    rcases p with rfl | p
    --> hc : 0 ∈ bx 5;  hz : zc s (enc 0) < NZc;  g0 : 0 = 0 ∨ mm (zc s (enc 0)) + 2 ≤ MO
    --> g1 : 0 < l0 s (enc 0);  g2 : ∀ t < NT, 0 < lt s (enc 0) t;  g3 : 0 ≤ gT s (enc 0)
    --> g4 : l0 s (enc 0) + ∑ x ∈ range NT, lt s (enc 0) x ≤ gT s (enc 0) * (↑(mm (zc s (enc 0))) * π) ^ 2 + gN s (enc 0)
    --> v1 : ∀ i < nn (zc s (enc 0)), (xi fun k => Jd (zc s (enc 0)) i ↑k) u = ∑ j ∈ range (nn (zc s (enc 0))), v j * ∏ k, L1 (Jd (zc s (enc 0)) i ↑k) (Jd (zc s (enc 0)) j ↑k)
    --> v2 : (qf (nn (zc s (enc 0))) v fun i j => Xm (mm (zc s (enc 0))) NT (tk (enc 0)) (nvt s (i5 (enc 0))) (l0 s (enc 0)) (ct s) (lt s (enc 0)) (eG 0) (fun k => Jd (zc s (enc 0)) i ↑k) fun k => Jd (zc s (enc 0)) j ↑k) ≤ tk (enc 0) * TT d + nvt s (i5 (enc 0)) * I3 (u * u) + ∑ t ∈ range NT, ct s t * I3 (ten (eG 0 t) * (u * u))
    --> ⊢ 0 ≤ qf (nn (zc s (enc 0))) v fun i j => CX s (enc 0) i j - CQ s (enc 0) i j
    · simpa only [BG, if_pos hs', OO_eq] using big_psd (y := s) (by omega) v
    --> p : psd (nn (zc s (enc c))) fun i j => (if j < i then 2 * CX s (enc c) i j else if i = j then CX s (enc c) i j else 0) - CQ s (enc c) i j
    · rw [qf_sub, ← qf_tri _ _ _ (CX_comm s (enc c)), ← qf_sub]; /-> ⊢ 0 ≤ qf (nn (zc s (enc c))) v fun i j => (if j < i then 2 * CX s (enc c) i j else if i = j then CX s (enc c) i j else 0) - CQ s (enc c) i j -/ exact p v
  have o (k : Fin 3) : off 5 (enc c) k = 5 ∨ mm (zc s (enc c)) + 2 ≤ MO := g0.imp_left fun (h : c = 0) => h ▸ off0 k
  have e1 (i j) : CX s (enc c) i j = Xm (mm (zc s (enc c))) NT (tk (enc c)) (nvt s (i5 (enc c))) (l0 s (enc c)) (ct s) (lt s (enc c)) (eG c) (fun k => Jd (zc s (enc c)) i k) (fun k => Jd (zc s (enc c)) j k) := by
    have z (c l a b : ℝ) : (if c = 0 then 0 else c * a - c ^ 2 / l * b) = c * a - c ^ 2 / l * b := by simp +contextual
    simp only [all3, Fin.val_zero, Fin.val_one, Fin.val_two] at o
    --> o : (off 5 (enc c) 0 = 5 ∨ mm (zc s (enc c)) + 2 ≤ MO) ∧ (off 5 (enc c) 1 = 5 ∨ mm (zc s (enc c)) + 2 ≤ MO) ∧ (off 5 (enc c) 2 = 5 ∨ mm (zc s (enc c)) + 2 ≤ MO)
    simp only [CX, wt, z, b5_i5 hc, D1_eq, G1_eq o.1, G1_eq o.2.1, G1_eq o.2.2, G2_eq o.1, G2_eq o.2.1, G2_eq o.2.2, Xm, Rm, Fin.sum_univ_three, Fin.prod_univ_three]
    simp [ew, eG, show nom = om from rfl]
  have e2 (i j) : CQ s (enc c) i j = ∑ l ∈ range (nl (zc s (enc c))), Tm (zc s (enc c)) i l * QT0 s (enc c) j l := by
    simp +contextual [CQ, QT]
  simp only [qf_sub, e1, e2, QT0, qf_comp, sub_nonneg] at p
  --> p : qf (nl (zc s (enc c))) (fun l => ∑ i ∈ range (nn (zc s (enc c))), v i * Tm (zc s (enc c)) i l) (QQ s (enc c)) ≤ qf (nn (zc s (enc c))) v fun i j => Xm (mm (zc s (enc c))) NT (tk (enc c)) (nvt s (i5 (enc c))) (l0 s (enc c)) (ct s) (lt s (enc c)) (eG c) (fun k => Jd (zc s (enc c)) i ↑k) fun k => Jd (zc s (enc c)) j ↑k
  refine le_trans (le_of_eq ?_) (p.trans (v2.trans ?_))
  --> ⊢ … = qf (nl (zc s (enc c))) (fun l => ∑ i ∈ range (nn (zc s (enc c))), v i * Tm (zc s (enc c)) i l) (QQ s (enc c))
  · have this (l) (h) := v1 _ ((f_idx _ hz).2.2.1 l (mem_range.1 h))
    --> this : ∀ l ∈ range (nl (zc s (enc c))), (xi fun k => Jd (zc s (enc c)) (crow (zc s (enc c)) l) ↑k) u = ∑ j ∈ range (nn (zc s (enc c))), v j * ∏ k, L1 (Jd (zc s (enc c)) (crow (zc s (enc c)) l) ↑k) (Jd (zc s (enc c)) j ↑k)
    refine sum_congr rfl fun i hi => sum_congr rfl fun j hj => ?_
    --> i : ℕ;  hi : i ∈ range (nl (zc s (enc c)));  j : ℕ;  hj : j ∈ range (nl (zc s (enc c)))
    --> ⊢ … i * QQ s (enc c) i j * (fun l => (xi fun k => Jc s (enc c) l ↑k) u) j = … i * QQ s (enc c) i j * (fun l => ∑ i ∈ range (nn (zc s (enc c))), v i * Tm (zc s (enc c)) i l) j
    simp only [Jc, this i hi, this j hj, Tm, prod_range]; rfl
  --> ⊢ tk (enc c) * TT d + nvt s (i5 (enc c)) * I3 (u * u) + ∑ t ∈ range NT, ct s t * I3 (ten (eG c t) * (u * u)) ≤ …
  let W := ∑ t ∈ range NT, ct s t • ten (eG c t) - loc c V
  have w (y) (hy : InC y) : W y ≤ UU s (y - hf + pt c) - V (y - hf + pt c) := by
    simp only [W, sub_ap, sum_ap]; /-> ⊢ ∑ i ∈ range NT, (ct s i • ten (eG c i)) y - (loc c V) y ≤ UU s (y - hf + pt c) - V (y - hf + pt c) -/ exact sub_le_sub_right (sum_le_sum fun t ht => eG_env hc hs' (mem_range.1 ht) hy) _
  have : I3 (W * (u * u)) ≤ hs (enc c) * (4 * TT d + 30 * I3 (u * u)) := by
    simp only [hs, enc_OO hc]; split_ifs with e
    --> e : c = 0  ⊢ I3 (W * (u * u)) ≤ 2e-5 * (4 * TT d + 30 * I3 (u * u))
    · have := hardy h ((50000 : ℝ) • W) fun y hy => by
        --> y : P;  hy : InC y  ⊢ (50000 • W) y * nsq (y - hf) ≤ 1
        have a := mul_le_mul_of_nonneg_right (w y hy) (nsq_nn (y - hf))
        --> a : W y * nsq (y - hf) ≤ (UU s (y - hf + pt c) - V (y - hf + pt c)) * nsq (y - hf)
        rw [e, pt_zero, add_zero] at a; have b := hV (y - hf); rw [smul_ap]; /-> a : W y * nsq (y - hf) ≤ (UU s (y - hf) - V (y - hf)) * nsq (y - hf);  b : (UU s (y - hf) - V (y - hf)) * nsq (y - hf) ≤ if nsq (y - hf) ≤ 0.4 ^ 2 then 2e-5 else 0  ⊢ 50000 * W y * nsq (y - hf) ≤ 1 -/ split_ifs at b <;> linarith only [a, b]
      --> this : I3 (50000 • W * (u * u)) ≤ 4 * TT d + 30 * I3 (u * u)
      rw [smul_mul_assoc, map_smul, smul_eq_mul] at this; /-> this : 50000 * I3 (W * (u * u)) ≤ 4 * TT d + 30 * I3 (u * u) -/ linarith only [this]
    --> e : ¬c = 0  ⊢ I3 (W * (u * u)) ≤ 0 * (4 * TT d + 30 * I3 (u * u))
    · rw [zero_mul, ← I3.map_zero]; /-> ⊢ I3 (W * (u * u)) ≤ I3 0 -/ exact I3_mono fun y hy => mul_nonpos_of_nonpos_of_nonneg ((w y hy).trans (sub_nonpos.2 (hV.far (by rwa [rd_loc hy])))) (mul_self_nonneg (u y))
  simp only [W, sub_mul, sum_mul, map_sub, map_sum, smul_mul_assoc, map_smul, smul_eq_mul] at this
  --> this : ∑ x ∈ range NT, ct s x * I3 (ten (eG c x) * (u * u)) - I3 (loc c V * (u * u)) ≤ …
  rw [tk, nvt, b5_i5 hc]; /-> ⊢ (th (enc c) / 2.7 - 4 * hs (enc c)) * TT d + (nu (enc c) - lam s (enc c) - 30 * hs (enc c)) * I3 (u * u) + … ≤ … -/ linarith only [this]
end A
end
noncomputable section
open MeasureTheory Finset Real Filter Topology Function
open scoped BigOperators
namespace A
open Numerics
/-! # The short-range kernel and the pair inequality -/
variable [FF]
lemma Wk_sub (a b y) : Wk a b y = Wk 0 b y - Wk 0 a y := by linarith [Wk_add 0 a b y]
lemma Wk_mono (a y) {b c} (h : b ≤ c) : Wk a b y ≤ Wk a c y := by linarith [Wk_add a b c y, Wk_nn h y]
lemma Wk_up {a M r y} (h : a ≤ M) (hr : 0 < r) (k : r ^ 2 ≤ y) : Wk a M y ≤ 1 / r - W0 a r := by
  grw [Wk_anti h k, Wk_sub, Wk_le (by positivity) M, W0_eq, sqrt_sq hr.le]
lemma Wk_far {a M r y b} (ha : 0 ≤ a) (h : a ≤ M) (hr : 1 ≤ r) (k : r ^ 2 ≤ y) (hb : b ≤ a ^ 2) : Wk a M y ≤ exp ((b - a ^ 2) * r ^ 2) * exp (-b * y) := by
  have : 1 ≤ y := by nlinarith
  grw [Wk_tail ha h (by positivity), ← one_le_sqrt.2 this, ← exp_add]; simp only [div_one, mul_one, exp_le_exp]; /-> ⊢ -a ^ 2 * y ≤ (b - a ^ 2) * r ^ 2 + -b * y -/ nlinarith
def uB (M : ℝ) : B P := WB mu1 M - cc • gB (1.25 * mu1 ^ 2)
def wB : B P := WB 0 mu1 + cc • gB (1.25 * mu1 ^ 2)
lemma uB_ap (M x) : uB M x = Wk mu1 M (nsq x) - gc (nsq x) := by rw [uB, sub_ap, smul_ap, gB_ap (by positivity)]; /-> ⊢ (WB mu1 M) x - cc * gs (1.25 * mu1 ^ 2) x = Wk mu1 M (nsq x) - gc (nsq x) -/ rfl
lemma wB_ap (x) : wB x = Wk 0 mu1 (nsq x) + gc (nsq x) := by rw [wB, add_ap, smul_ap, gB_ap (by positivity)]; /-> ⊢ (WB 0 mu1) x + cc * gs (1.25 * mu1 ^ 2) x = Wk 0 mu1 (nsq x) + gc (nsq x) -/ rfl
def VB (M : ℝ) (s : ℕ) : B P := ∑ t ∈ range ND, dv s t • gB (be t) - (s + 1 : ℝ) • uB M
variable {M : ℝ} (hM : 1000 ≤ M)
lemma gc_anti {y z} (h : y ≤ z) : gc z ≤ gc y := by
  have := f_mu.2.2.1; simp only [gc, neg_mul]; /-> this : 0 < cc  ⊢ cc * rexp (-(1.25 * mu1 ^ 2 * z)) ≤ cc * rexp (-(1.25 * mu1 ^ 2 * y)) -/ gcongr
lemma be_pos {t} (h : t ∈ range ND) : 0 < be t := (f_terms t ((mem_range.1 h).trans_le f_mu.2.2.2.2.1)).1
lemma VB_ap (M s x) : VB M s x = ∑ t ∈ range ND, dv s t * gs (be t) x - (s + 1) * uB M x := by
  simp +contextual [VB, gB_ap (be_pos _).le]
lemma ulf_nn (i) : 0 ≤ ulf i := by unfold ulf; split_ifs with h; /-> h : i < NU4  ⊢ 0 ≤ uld i -/ exacts [(f_ulo i h).1, le_rfl]
include hM
lemma ulow_le {a b x} (h : a ≤ nsq x) (k : nsq x ≤ b) : ulow a b ≤ uB M x := by
  grw [ulow, W0_eq, W0_eq, sq_sqrt ((nsq_nn x).trans k), ← Wk_sub, uB_ap, gc_anti h, Wk_anti (by linarith [f_mu.2.1]) k, Wk_mono _ _ hM]
lemma uB_nn (x) : 0 ≤ uB M x := by
  rcases lt_or_ge (nsq x) 25 with h | h
  --> h : nsq x < 25
  · obtain ⟨i, hi, a, b⟩ := locate (· / 2000) (S := NU3) (x := nsq x) (by simp [nsq_nn]) (by norm_num [NU3, h])
    --> i : ℕ;  hi : i < NU3;  a : ↑i / 2000 ≤ nsq x;  b : nsq x < ↑(i + 1) / 2000
    exact (f_upos i hi).trans (ulow_le hM a (by simpa using b.le))
  --> h : 25 ≤ nsq x
  obtain ⟨a, b, c, -, -, -, -, -, -, d⟩ := f_mu
  --> a : 0 < mu1;  b : mu1 ≤ 100;  c : 0 < cc
  --> d : cc * rexp (-(0.1475 * mu1 ^ 2) * 25) ≤ 2 / √π * (5e-2 * mu1)
  grw [uB_ap, sub_nonneg, ← Wk_mono _ _ (show 1.05 * mu1 ≤ M by linarith), ← Wk_ge a.le (by linarith) (nsq_nn x)]
  --> ⊢ gc (nsq x) ≤ 2 / √π * ((1.05 * mu1 - mu1) * rexp (-(1.05 * mu1) ^ 2 * nsq x))
  rw [← mul_assoc, show 1.05 * mu1 - mu1 = 0.05 * mu1 by ring]; grw [← d]
  --> ⊢ gc (nsq x) ≤ cc * rexp (-(0.1475 * mu1 ^ 2) * 25) * rexp (-(1.05 * mu1) ^ 2 * nsq x)
  rw [gc, mul_assoc, ← exp_add]; gcongr _ * exp ?_; /-> ⊢ -(1.25 * mu1 ^ 2) * nsq x ≤ -(0.1475 * mu1 ^ 2) * 25 + -(1.05 * mu1) ^ 2 * nsq x -/ nlinarith [sq_nonneg mu1]
lemma ulf_le {i : ℕ} {x} (h : nsq x < (i + 1) / 1024) : ulf i ≤ uB M x := by
  unfold ulf; split_ifs with k; swap; /-> k : ¬i < NU4  ⊢ 0 ≤ (uB M) x -/ apply uB_nn hM
  --> k : i < NU4  ⊢ uld i ≤ (uB M) x
  obtain ⟨j, hj, a, b⟩ := locate (· / 1024) (S := i + 1) (x := nsq x) (by simp [nsq_nn]) (by simpa)
  --> j : ℕ;  hj : j < i + 1;  a : ↑j / 1024 ≤ nsq x;  b : nsq x < ↑(j + 1) / 1024
  exact ((f_ulo i k).2 j hj).trans (max_le (uB_nn hM x) (ulow_le hM a (by simpa using b.le)))
lemma VB_above {s} (hs : s < 2) : Above s (VB M s) := fun x => by
  --> ⊢ (UU s x - (VB M s) x) * nsq x ≤ if nsq x ≤ 0.4 ^ 2 then 2e-5 else 0
  obtain ⟨a, b, c, d, e, f, g, h, k, -⟩ := f_mu
  --> a : 0 < mu1;  b : mu1 ≤ 100;  c : 0 < cc;  d : 0 < ND;  e : ND ≤ NT;  f : be 0 ≤ mu1 ^ 2
  --> g : ry NU2 ≤ 0.4;  h : 1 ≤ ry NU1;  k : rexp ((be 0 - mu1 ^ 2) * ry NU1 ^ 2) ≤ cu 0
  have : UU s x - VB M s x = (s + 1) * (uB M x - ∑ t ∈ range NT, cu t * gs (be t) x) := by
    simp only [UU, ct, VB_ap, sub_mul, sum_sub_distrib, ite_mul, zero_mul, ← sum_filter, mul_assoc, ← mul_sum]
    --> ⊢ ∑ a ∈ range NT with a < ND, dv s a * gs (be a) x - (↑s + 1) * ∑ i ∈ range NT, cu i * gs (be i) x - (∑ t ∈ range ND, dv s t * gs (be t) x - (↑s + 1) * (uB M) x) = …
    rw [show (range NT).filter (· < ND) = range ND by ext; simp; omega]; /-> ⊢ ∑ a ∈ range ND, dv s a * gs (be a) x - … - … = … -/ ring
  have n0 := nsq_nn x
  --> n0 : 0 ≤ nsq x
  suffices l : (uB M x - ∑ t ∈ range NT, cu t * gs (be t) x) * nsq x ≤ if nsq x ≤ 0.4 ^ 2 then 0.00001 else 0 by
    --> l : ((uB M) x - ∑ t ∈ range NT, cu t * gs (be t) x) * nsq x ≤ if nsq x ≤ 0.4 ^ 2 then 1e-5 else 0
    rw [this, mul_assoc]; grw [l]; /-> ⊢ ((↑s + 1) * if nsq x ≤ 0.4 ^ 2 then 1e-5 else 0) ≤ if nsq x ≤ 0.4 ^ 2 then 2e-5 else 0 -/ interval_cases s <;> split_ifs <;> norm_num
  have c0 (t) (h : t ∈ range NT) : 0 ≤ cu t * gs (be t) x := mul_nonneg (f_terms t (mem_range.1 h)).2.1 (gs_pos ..).le
  have g0 : 0 ≤ gc (nsq x) := by unfold gc; /-> ⊢ 0 ≤ cc * rexp (-(1.25 * mu1 ^ 2) * nsq x) -/ positivity
  have m : mu1 ≤ M := by linarith
  have r0 (i) : 0 < ry i := by unfold ry; /-> ⊢ 0 < 1e-5 * rexp (↑i / 200000) -/ positivity
  rw [uB_ap]; rcases lt_or_ge (nsq x) (ry 0 ^ 2) with p | p
  --> p : nsq x < ry 0 ^ 2
  --> ⊢ (Wk mu1 M (nsq x) - gc (nsq x) - ∑ t ∈ range NT, cu t * gs (be t) x) * nsq x ≤ if nsq x ≤ 0.4 ^ 2 then 1e-5 else 0
  · rcases n0.eq_or_lt with z | z
    --> z : 0 = nsq x
    · norm_num [← z]
    --> z : 0 < nsq x
    rw [if_pos (p.le.trans (by norm_num [ry]))]; grw [← sum_nonneg c0, ← g0, Wk_sub, Wk_le z M, ← Wk_nn a.le]
    --> ⊢ (1 / √(nsq x) - 0 - 0 - 0) * nsq x ≤ 1e-5
    simpa [inv_mul_eq_div, ry] using ((sqrt_lt' (r0 0)).2 p).le
  --> p : ry 0 ^ 2 ≤ nsq x
  --> ⊢ (Wk mu1 M (nsq x) - gc (nsq x) - ∑ t ∈ range NT, cu t * gs (be t) x) * nsq x ≤ if nsq x ≤ 0.4 ^ 2 then 1e-5 else 0
  rcases le_or_gt (ry NU1 ^ 2) (nsq x) with q | q
  --> q : ry NU1 ^ 2 ≤ nsq x
  · grw [← g0, Wk_far a.le m h q f, k, ← single_le_sum c0 (a := 0) (by simp; omega)]; simp [gs]; /-> ⊢ 0 ≤ if nsq x ≤ 0.4 ^ 2 then 1e-5 else 0 -/ positivity
  --> q : nsq x < ry NU1 ^ 2
  obtain ⟨i, hi, p, q⟩ := locate (ry · ^ 2) p q
  --> i : ℕ;  hi : i < NU1;  p : ry i ^ 2 ≤ nsq x;  q : nsq x < ry (i + 1) ^ 2
  have : ∑ t ∈ range NT, cu t * exp (-be t * ry (i + 1) ^ 2) ≤ ∑ t ∈ range NT, cu t * gs (be t) x := sum_le_sum fun t ht => by
    --> t : ℕ;  ht : t ∈ range NT  ⊢ cu t * rexp (-be t * ry (i + 1) ^ 2) ≤ cu t * gs (be t) x
    obtain ⟨a, b, -⟩ := f_terms t (mem_range.1 ht); simp only [gs, neg_mul]; /-> a : 0 < be t;  b : 0 ≤ cu t  ⊢ cu t * rexp (-(be t * ry (i + 1) ^ 2)) ≤ cu t * rexp (-(be t * nsq x)) -/ gcongr
  grw [Wk_up m (r0 i) p, f_uhi i hi, this, gc_anti q.le]; rw [sub_sub, add_sub_cancel_left]
  --> ⊢ (if i < NU2 then 1e-5 / ry (i + 1) ^ 2 else 0) * nsq x ≤ if nsq x ≤ 0.4 ^ 2 then 1e-5 else 0
  by_cases l : i < NU2
  --> l : i < NU2
  · have := r0 (i + 1)
    --> this : 0 < ry (i + 1)
    rw [if_pos l, if_pos]
    --> ⊢ 1e-5 / ry (i + 1) ^ 2 * nsq x ≤ 1e-5
    · grw [q.le]; apply le_of_eq; /-> ⊢ 1e-5 / ry (i + 1) ^ 2 * ry (i + 1) ^ 2 = 1e-5 -/ field_simp
    --> ⊢ nsq x ≤ 0.4 ^ 2
    · grw [q.le]; gcongr; grw [← g]; unfold ry; gcongr; /-> ⊢ i + 1 ≤ NU2 -/ exact l
  --> l : ¬i < NU2
  · rw [if_neg l, zero_mul]; positivity
omit hM
def PF (c : Z3) : B P := ∑ t ∈ range NF, cq (enc c) t • ten fun k => step S1 xs (gp t (off 5 (enc c) k))
def Phi (a : Z3) : B P := ∑ c ∈ bx 2, lf (a + c) (PF c)
lemma lf_sum (s : Finset Z3) (F : Z3 → B P) (a x) : (∑ c ∈ s, lf (a + c) (F c)) x = if rd (x - pt a) ∈ s then F (rd (x - pt a)) (x - pt a - pt (rd (x - pt a)) + hf) else 0 := by
  simp [lf_ap, rd_sub, ← sub_eq_iff_eq_add', pt_add, sub_sub]
lemma phi_anti {r s} (h : 0 ≤ r) (k : r ≤ s) : phi s ≤ phi r := sum_le_sum fun t ht => by
  --> ⊢ cp t * rexp (-bp t * s ^ 2) ≤ cp t * rexp (-bp t * r ^ 2)
  obtain ⟨a, b⟩ := f_pair.1 t (mem_range.1 ht); simp only [neg_mul]; /-> a : 0 ≤ bp t;  b : 0 ≤ cp t  ⊢ cp t * rexp (-(bp t * s ^ 2)) ≤ cp t * rexp (-(bp t * r ^ 2)) -/ gcongr
lemma Phi_bd (a x) : 0 ≤ Phi a x ∧ Phi a x ≤ phi √(nsq (x - pt a)) := by
  rw [Phi, lf_sum]; generalize x - pt a = x
  --> ⊢ (0 ≤ if rd x ∈ bx 2 then (PF (rd x)) (x - pt (rd x) + hf) else 0) ∧ (if rd x ∈ bx 2 then (PF (rd x)) (x - pt (rd x) + hf) else 0) ≤ phi √(nsq x)
  have c (t) (ht : t ∈ range NF) := f_pair.1 t (mem_range.1 ht)
  --> c : ∀ t ∈ range NF, 0 ≤ bp t ∧ 0 ≤ cp t
  split_ifs with h; swap
  --> h : rd x ∉ bx 2  ⊢ 0 ≤ 0 ∧ 0 ≤ phi √(nsq x)
  · exact ⟨le_rfl, sum_nonneg fun t ht => mul_nonneg (c t ht).2 (exp_pos _).le⟩
  --> h : rd x ∈ bx 2
  --> ⊢ 0 ≤ (PF (rd x)) (x - pt (rd x) + hf) ∧ (PF (rd x)) (x - pt (rd x) + hf) ≤ phi √(nsq x)
  choose s _ a e using fun k => xs_grid.ap ((@rd_eq x _).1 rfl k)
  --> s : Fin 3 → ℕ;  h✝ : ∀ (k : Fin 3), s k < S1
  --> a : ∀ (k : Fin 3), xs (s k) ≤ (x - pt (rd x) + hf) k ∧ (x - pt (rd x) + hf) k < xs (s k + 1)
  --> e : ∀ (k : Fin 3) (v : ℕ → ℝ), (step S1 xs v) ((x - pt (rd x) + hf) k) = v (s k)
  simp only [PF, sum_ap, smul_ap, ten_ap, e, gp, cq]
  --> ⊢ 0 ≤ ∑ i ∈ range NF, (if md (enc (rd x)) = 0 then 0 else cp i) * ∏ k, rexp (-bp i * dhi (off 5 (enc (rd x)) ↑k) (s k) ^ 2) ∧ ∑ i ∈ range NF, (if md (enc (rd x)) = 0 then 0 else cp i) * ∏ k, rexp (-bp i * dhi (off 5 (enc (rd x)) ↑k) (s k) ^ 2) ≤ phi √(nsq x)
  refine ⟨sum_nonneg fun t ht => by have := (c t ht).2; positivity, sum_le_sum fun t ht => ?_⟩
  --> t : ℕ;  ht : t ∈ range NF
  --> ⊢ (if md (enc (rd x)) = 0 then 0 else cp t) * ∏ k, rexp (-bp t * …) ≤ cp t * rexp (-bp t * √(nsq x) ^ 2)
  obtain ⟨c, d⟩ := c t ht
  --> c : 0 ≤ bp t;  d : 0 ≤ cp t
  rw [sq_sqrt (nsq_nn _), ← gs, gs_prod]; simp only [neg_mul]; gcongr ?_ * ∏ k, exp (-(_ * ?_)) with k
  --> ⊢ (if md (enc (rd x)) = 0 then 0 else cp t) ≤ cp t
  · split_ifs <;> simp [d]
  --> k : Fin 3;  a✝ : k ∈ univ  ⊢ x k ^ 2 ≤ dhi (off 5 (enc (rd x)) ↑k) (s k) ^ 2
  · refine le_trans ?_ (d_bd (a k) _).2
    --> ⊢ x k ^ 2 ≤ ((x - pt (rd x) + hf) k + ↑(off 5 (enc (rd x)) ↑k) - 11 / 2) ^ 2
    rw [← off_pt (bx_mono h)]; /-> ⊢ x k ^ 2 ≤ (x - pt (rd x) + hf - hf + pt (rd x)) k ^ 2 -/ simp
def bin (x : P) := min ⌊256 * √(nsq x)⌋₊ NB
lemma bin_lt (x) : bin x < NB + 1 := by unfold bin; /-> ⊢ min ⌊256 * √(nsq x)⌋₊ NB < NB + 1 -/ omega
def tB : B P := ⟨fun x => tt (bin x), measurable_from_nat.comp (.min (.nat_floor (by fun_prop)) (by fun_prop)), PC, fun x => by
  --> ⊢ |tt (bin x)| ≤ PC
  obtain ⟨a, b, -⟩ := f_pair.2 _ (bin_lt x); rw [abs_of_nonneg a]; /-> a : 0 ≤ tt (bin x);  b : tt (bin x) + 1e-3 ≤ PC  ⊢ tt (bin x) ≤ PC -/ linarith⟩
def uA (M : ℝ) (a : Z3) : B (P × P) := ⟨fun p => if nsq (p.1 - pt a + (p.2 - pt a)) < 3 then 1 / 2 else 0,
  .ite (measurableSet_lt (by fun_prop) (by fun_prop)) (by fun_prop) (by fun_prop), 1, fun _ => by split_ifs <;> norm_num⟩ * (uB M).c fun p => p.1 - p.2
lemma uA_ap (M a x y) : uA M a (x, y) = if nsq (x - pt a + (y - pt a)) < 3 then uB M (x - y) / 2 else 0 := by simp [uA, inv_mul_eq_div]
lemma den_pos {i j} (hi : i < NB + 1) (hj : j < NB + 1) : 0.001 ≤ PC + tt i - tt j := by linarith [(f_pair.2 i hi).1, (f_pair.2 j hj).2.1]
include hM
lemma uA_nn (a x y) : 0 ≤ uA M a (x, y) := by have := uB_nn hM (x - y); rw [uA_ap]; /-> this : 0 ≤ (uB M) (x - y)  ⊢ 0 ≤ if nsq (x - pt a + (y - pt a)) < 3 then (uB M) (x - y) / 2 else 0 -/ positivity
lemma uA_sum (n x y) : ∑ a ∈ Lam n, uA M a (x, y) ≤ uB M (x - y) / 2 := by
  simp only [uA_ap, ← sum_filter, sum_const, nsmul_eq_mul]
  --> ⊢ ↑(#({a ∈ Lam n | nsq (x - pt a + (y - pt a)) < 3})) * ((uB M) (x - y) / 2) ≤ (uB M) (x - y) / 2
  refine mul_le_of_le_one_left (by linarith [uB_nn hM (x - y)]) (Nat.cast_le_one.2 (card_le_one.2 fun a ha b hb => ?_))
  --> a : Z3;  ha : a ∈ {a ∈ Lam n | nsq (x - pt a + (y - pt a)) < 3};  b : Z3
  --> hb : b ∈ {a ∈ Lam n | nsq (x - pt a + (y - pt a)) < 3}  ⊢ a = b
  simp only [mem_filter] at ha hb
  --> ha : a ∈ Lam n ∧ nsq (x - pt a + (y - pt a)) < 3;  hb : b ∈ Lam n ∧ nsq (x - pt b + (y - pt b)) < 3
  have h := (Lam_bcc _ _ ha.1).sub (Lam_bcc _ _ hb.1)
  --> h : bcc (a - b)
  have k : nsq (pt (a - b)) < 3 := by
    have := nsq_nn (x + y - pt a - pt b)
    --> this : 0 ≤ nsq (x + y - pt a - pt b)
    simp only [nsq, Fin.sum_univ_three, pt_sub, Pi.add_apply, Pi.sub_apply] at *; linarith [ha.2, hb.2]
  rw [← sub_eq_zero, funext_iff, all3]; generalize a - b = c at h k
  --> c : Z3;  h : bcc c;  k : nsq (pt c) < 3  ⊢ c 0 = 0 0 ∧ c 1 = 0 1 ∧ c 2 = 0 2
  simp only [nsq, pt, Fin.sum_univ_three, bcc, Pi.zero_apply] at h k ⊢; norm_cast at k
  --> h : c 0 % 2 = c 2 % 2 ∧ c 1 % 2 = c 2 % 2;  k : c 0 ^ 2 + c 1 ^ 2 + c 2 ^ 2 < 3
  --> ⊢ c 0 = 0 ∧ c 1 = 0 ∧ c 2 = 0
  generalize c 0 = p, c 1 = q, c 2 = r at *
  --> p q r : ℤ;  h : p % 2 = r % 2 ∧ q % 2 = r % 2;  k : p ^ 2 + q ^ 2 + r ^ 2 < 3
  --> ⊢ p = 0 ∧ q = 0 ∧ r = 0
  have l (p : ℤ) : p = 0 ∨ (p % 2 = 1 ∧ 1 ≤ p ^ 2) ∨ 4 ≤ p ^ 2 := by
    obtain h | h | h | h | h : p ≤ -2 ∨ p = -1 ∨ p = 0 ∨ p = 1 ∨ 2 ≤ p := by omega
    all_goals first | (right; right; nlinarith only [h]) | simp [h]
  have := l p; have := l q; have := l r; have := sq_nonneg p; have := sq_nonneg q; have := sq_nonneg r; /-> this✝⁴ : p = 0 ∨ p % 2 = 1 ∧ 1 ≤ p ^ 2 ∨ 4 ≤ p ^ 2;  this✝³ : q = 0 ∨ q % 2 = 1 ∧ 1 ≤ q ^ 2 ∨ 4 ≤ q ^ 2;  this✝² : r = 0 ∨ r % 2 = 1 ∧ 1 ≤ r ^ 2 ∨ 4 ≤ r ^ 2;  this✝¹ : 0 ≤ p ^ 2;  this✝ : 0 ≤ q ^ 2;  this : 0 ≤ r ^ 2 -/ omega
lemma puu_le {e x y : P} (he : y = √(nsq y) • e) {l : ℕ} (hl : l < NA) (hx : bin x < NB) (h1 : (2 * l / NA - 1) * √(nsq x) ≤ e ⬝ᵥ x) (h2 : e ⬝ᵥ x ≤ (2 * (l + 1) / NA - 1) * √(nsq x)) :
    puu (bin y) (bin x) l ≤ uA M 0 (x, y) := by
  unfold puu; split_ifs with h; swap; /-> h : ¬(bin y < NB ∧ d2 (bin y) (bin x) (l + 1) < 196608 * NA)  ⊢ 0 ≤ (uA M 0) (x, y) -/ apply uA_nn hM
  --> h : bin y < NB ∧ d2 (bin y) (bin x) (l + 1) < 196608 * NA
  --> ⊢ ulf (d2 (bin y) (bin x) (NA - l) / (64 * NA)) / 2 ≤ (uA M 0) (x, y)
  have b (x) (h : bin x < NB) : bin x ≤ 256 * √(nsq x) ∧ 256 * √(nsq x) < bin x + 1 := by
    rw [bin, min_eq_left (by unfold bin at h; omega)]; /-> ⊢ ↑⌊256 * √(nsq x)⌋₊ ≤ 256 * √(nsq x) ∧ 256 * √(nsq x) < ↑⌊256 * √(nsq x)⌋₊ + 1 -/ exact ⟨Nat.floor_le (by positivity), Nat.lt_floor_add_one _⟩
  obtain ⟨a1, a2⟩ := b x hx; obtain ⟨b1, b2⟩ := b y h.1
  --> a1 : ↑(bin x) ≤ 256 * √(nsq x);  a2 : 256 * √(nsq x) < ↑(bin x) + 1;  b1 : ↑(bin y) ≤ 256 * √(nsq y)
  --> b2 : 256 * √(nsq y) < ↑(bin y) + 1
  have k (l : ℕ) : 65536 * (384 * (√(nsq x) - √(nsq y)) ^ 2 + 4 * √(nsq x) * √(nsq y) * l) < d2 (bin y) (bin x) l := by
    calc _ = 384 * |256 * √(nsq x) - 256 * √(nsq y)| ^ 2 + 4 * (256 * √(nsq x)) * (256 * √(nsq y)) * l := by rw [sq_abs]; /-> ⊢ … = 384 * (256 * √(nsq x) - 256 * √(nsq y)) ^ 2 + … -/ ring
      _ < _ := by
        unfold d2 NA; push_cast; refine add_lt_add_of_lt_of_le ?_ (by gcongr)
        --> ⊢ 384 * |256 * √(nsq x) - 256 * √(nsq y)| ^ 2 < 384 * (↑(bin x - bin y) + ↑(bin y - bin x) + 1) ^ 2
        have q (i j : ℕ) : (i : ℝ) ≤ (i - j : ℕ) + (j - i : ℕ) + j := by norm_cast; /-> ⊢ i ≤ i - j + (j - i) + j -/ omega
        gcongr; rw [abs_lt]; /-> ⊢ -… < 256 * √(nsq x) - 256 * √(nsq y) ∧ 256 * √(nsq x) - 256 * √(nsq y) < ↑(bin x - bin y) + ↑(bin y - bin x) + 1 -/ constructor <;> linarith [q (bin x) (bin y), q (bin y) (bin x)]
  have q (c : ℝ) : nsq (x + c • y) = √(nsq x) ^ 2 + c ^ 2 * √(nsq y) ^ 2 + 2 * c * (√(nsq y) * e ⬝ᵥ x) := by
    rw [← smul_eq_mul √_, ← smul_dotProduct, ← he, sq_sqrt (nsq_nn _), sq_sqrt (nsq_nn _)]; simp [nsq, dotProduct, Fin.sum_univ_three]; /-> ⊢ (x 0 + c * y 0) ^ 2 + (x 1 + c * y 1) ^ 2 + (x 2 + c * y 2) ^ 2 = x 0 ^ 2 + x 1 ^ 2 + x 2 ^ 2 + c ^ 2 * (y 0 ^ 2 + y 1 ^ 2 + y 2 ^ 2) + 2 * c * (y 0 * x 0 + y 1 * x 1 + y 2 * x 2) -/ ring
  have q1 := q 1; have q2 := q (-1); rw [one_smul] at q1; rw [neg_one_smul, ← sub_eq_add_neg] at q2
  --> q1 : nsq (x + y) = √(nsq x) ^ 2 + 1 ^ 2 * √(nsq y) ^ 2 + 2 * 1 * (√(nsq y) * e ⬝ᵥ x)
  --> q2 : nsq (x - y) = √(nsq x) ^ 2 + (-1) ^ 2 * √(nsq y) ^ 2 + 2 * -1 * (√(nsq y) * e ⬝ᵥ x)
  have h1 := mul_le_mul_of_nonneg_left h1 (sqrt_nonneg (nsq y)); have h2 := mul_le_mul_of_nonneg_left h2 (sqrt_nonneg (nsq y))
  --> h1 : √(nsq y) * ((2 * ↑l / ↑NA - 1) * √(nsq x)) ≤ √(nsq y) * e ⬝ᵥ x
  --> h2 : √(nsq y) * e ⬝ᵥ x ≤ √(nsq y) * ((2 * (↑l + 1) / ↑NA - 1) * √(nsq x))
  have k1 := (k (l + 1)).trans (Nat.cast_lt.2 h.2)
  --> k1 : 65536 * (384 * (√(nsq x) - √(nsq y)) ^ 2 + 4 * √(nsq x) * √(nsq y) * ↑(l + 1)) < ↑(196608 * NA)
  have k2 := (k (NA - l)).trans (Nat.cast_lt.2 (Nat.lt_mul_div_succ _ (show 0 < 64 * NA by decide)))
  --> k2 : 65536 * (384 * (√(nsq x) - √(nsq y)) ^ 2 + 4 * √(nsq x) * √(nsq y) * ↑(NA - l)) < ↑(64 * NA * (d2 (bin y) (bin x) (NA - l) / (64 * NA) + 1))
  push_cast [hl.le, show (NA : ℝ) = 384 from rfl] at h1 h2 k1 k2
  --> h1 : √(nsq y) * ((2 * ↑l / 384 - 1) * √(nsq x)) ≤ √(nsq y) * e ⬝ᵥ x
  --> h2 : √(nsq y) * e ⬝ᵥ x ≤ √(nsq y) * ((2 * (↑l + 1) / 384 - 1) * √(nsq x))
  --> k1 : 65536 * (384 * (√(nsq x) - √(nsq y)) ^ 2 + 4 * √(nsq x) * √(nsq y) * (↑l + 1)) < 196608 * 384
  --> k2 : 65536 * (384 * (√(nsq x) - √(nsq y)) ^ 2 + 4 * √(nsq x) * √(nsq y) * (384 - ↑l)) < 64 * 384 * (↑(d2 (bin y) (bin x) (NA - l) / (64 * NA)) + 1)
  rw [uA_ap, pt_zero, sub_zero, sub_zero, if_pos (by linarith only [q1, k1, h2])]
  --> ⊢ ulf (d2 (bin y) (bin x) (NA - l) / (64 * NA)) / 2 ≤ (uB M) (x - y) / 2
  gcongr; /-> ⊢ ulf (d2 (bin y) (bin x) (NA - l) / (64 * NA)) ≤ (uB M) (x - y) -/ exact ulf_le hM (by linarith only [q2, k2, h1])
lemma pair_int (L a y) : ∫ x, Phi a x ^ 2 / (uA M a (x, y) + (PC + tB.tr a x - tB.tr a y)) ∂mu L ≤ 1 := by
  obtain ⟨y, rfl⟩ : ∃ z, y = z + pt a := ⟨y - pt a, by simp⟩
  --> ⊢ ∫ (x : P), (Phi a) x ^ 2 / ((uA M a) (x, y + pt a) + (PC + (tB.tr a) x - (tB.tr a) (y + pt a))) ∂mu L ≤ 1
  obtain ⟨e, h1, h2⟩ := unit_dir y
  --> e : P;  h1 : nsq e = 1;  h2 : y = √(nsq y) • e
  have p0 (j i l) : 0 ≤ puu j i l := ite_nonneg (div_nonneg (ulf_nn _) two_pos.le) le_rfl
  have dp (x) := den_pos (bin_lt x) (bin_lt y)
  --> dp : ∀ (x : P), 1e-3 ≤ PC + tt (bin x) - tt (bin y)
  refine le_trans (le_of_eq ?_) ((sphere_sum h1 L (pt a) (64 * NB) NA (by decide) (δ := 1 / 16384) (by norm_num)
    (fun x => Phi 0 x ^ 2 / (uA M 0 (x, y) + (PC + tt (bin x) - tt (bin y))))
    (fun s l => phi (s * (1 / 16384)) ^ 2 / (puu (bin y) (s / 64) l + (PC + tt (s / 64) - tt (bin y))))
    (fun x => div_nonneg (sq_nonneg _) (by linarith [dp x, uA_nn hM 0 x y]))
    (fun s hs l _ => div_nonneg (sq_nonneg _) (add_nonneg (p0 ..) (le_trans (by norm_num) (den_pos (by omega) (bin_lt y)))))
    (fun x hx => ?_) fun x s hs l hl a b c d => ?_).trans (le_trans (le_of_eq ?_) (f_pair.2 _ (bin_lt y)).2.2))
  --> ⊢ … = ∫ (x : P), (Phi 0) (x - pt a) ^ 2 / ((uA M 0) (x - pt a, y) + (PC + tt (bin (x - pt a)) - tt (bin y))) ∂mu L
  · simp only [Phi, lf_sum]; /-> ⊢ ∫ (x : P), (if rd (x - pt a) ∈ bx 2 then (PF (rd (x - pt a))) (x - pt a - pt (rd (x - pt a)) + hf) else 0) ^ 2 / … ∂mu L = ∫ (x : P), (if rd (x - pt a - pt 0) ∈ bx 2 then (PF (rd (x - pt a - pt 0))) (x - pt a - pt 0 - pt (rd (x - pt a - pt 0)) + hf) else 0) ^ 2 / … ∂mu L -/ simp [uA_ap, tB, sub_sub, add_comm y]
  --> x : P;  hx : ↑(64 * NB) * (1 / 16384) ≤ √(nsq x)
  --> ⊢ (Phi 0) x ^ 2 / ((uA M 0) (x, y) + (PC + tt (bin x) - tt (bin y))) = 0
  · rw [Phi, lf_sum, pt_zero, sub_zero, if_neg]; /-> ⊢ 0 ^ 2 / ((uA M 0) (x, y) + (PC + tt (bin x) - tt (bin y))) = 0 -/ simp
    --> ⊢ rd x ∉ bx 2
    intro h
    --> h : rd x ∈ bx 2  ⊢ False
    have := @nsq_le x 2.5 fun k => by
      --> k : Fin 3  ⊢ |x k| ≤ 2.5
      have a := rd_near x k; have b : |(rd x k : ℝ)| ≤ 2 := by exact_mod_cast abs_le.2 (mem_bx.1 h k)
      --> a : |x k - ↑(rd x k)| ≤ 1 / 2
      linarith [abs_sub_abs_le_abs_sub (x k) (rd x k)]
    --> this : nsq x ≤ 3 * 2.5 ^ 2
    have := ((le_sqrt (by positivity) (nsq_nn x)).1 hx).trans this; /-> this : (↑(64 * NB) * (1 / 16384)) ^ 2 ≤ 3 * 2.5 ^ 2 -/ norm_num [NB] at this
  --> x : P;  s : ℕ;  hs : s < 64 * NB;  l : ℕ;  hl : l < NA;  a : ↑s * (1 / 16384) ≤ √(nsq x)
  --> b : √(nsq x) < (↑s + 1) * (1 / 16384);  c : (2 * ↑l / ↑NA - 1) * √(nsq x) ≤ e ⬝ᵥ x
  --> d : e ⬝ᵥ x ≤ (2 * (↑l + 1) / ↑NA - 1) * √(nsq x)
  --> ⊢ (Phi 0) x ^ 2 / ((uA M 0) (x, y) + (PC + tt (bin x) - tt (bin y))) ≤ phi (↑s * (1 / 16384)) ^ 2 / (puu (bin y) (s / 64) l + (PC + tt (s / 64) - tt (bin y)))
  · have : bin x = s / 64 := by
      have : ⌊256 * √(nsq x) * 64⌋₊ = s := (Nat.floor_eq_iff (by positivity)).2 ⟨by linarith, by linarith⟩
      have k := Nat.floor_div_ofNat (256 * √(nsq x) * 64) 64
      --> k : ⌊256 * √(nsq x) * 64 / OfNat.ofNat 64⌋₊ = ⌊256 * √(nsq x) * 64⌋₊ / OfNat.ofNat 64
      rw [this, mul_div_cancel_right₀ _ (by norm_num)] at k; change _ = s / 64 at k; unfold bin; /-> k : ⌊256 * √(nsq x)⌋₊ = s / 64  ⊢ min ⌊256 * √(nsq x)⌋₊ NB = s / 64 -/ omega
    rw [← this]; have := puu_le hM h2 hl (by omega) c d
    --> this : puu (bin y) (bin x) l ≤ (uA M 0) (x, y)
    --> ⊢ … ≤ phi (↑s * (1 / 16384)) ^ 2 / (puu (bin y) (bin x) l + (PC + tt (bin x) - tt (bin y)))
    obtain ⟨k, m⟩ := Phi_bd 0 x
    --> k : 0 ≤ (Phi 0) x;  m : (Phi 0) x ≤ phi √(nsq (x - pt 0))
    gcongr
    --> ⊢ 0 < puu (bin y) (bin x) l + (PC + tt (bin x) - tt (bin y))
    · linarith [dp x, p0 (bin y) (bin x) l]
    --> ⊢ (Phi 0) x ≤ phi (↑s * (1 / 16384))
    · exact m.trans (phi_anti (by positivity) (by simpa using a))
  --> ⊢ ∑ s ∈ range (64 * NB), ∑ l ∈ range NA, 2 * π * (1 / 16384) ^ 3 / ↑NA * ((2 * ↑s + 1) * (↑s + 1)) * (phi (↑s * (1 / 16384)) ^ 2 / (puu (bin y) (s / 64) l + (PC + tt (s / 64) - tt (bin y)))) = ∑ i ∈ range NB, ∑ l ∈ range NA, pm i / (puu (bin y) i l + (PC + tt i - tt (bin y)))
  · simp only [pm, sum_div, sum_comm (s := range NA)]
    --> ⊢ … = ∑ x ∈ range NB, ∑ y_1 ∈ range 64, ∑ x_1 ∈ range NA, pm0 (64 * x + y_1) / (puu (bin y) x x_1 + (PC + tt x - tt (bin y)))
    conv_rhs => rw [← sum_dm 64 NB]
    --> ⊢ … = ∑ a ∈ range (64 * NB), ∑ x ∈ range NA, pm0 (64 * (a / 64) + a % 64) / (puu (bin y) (a / 64) x + (PC + tt (a / 64) - tt (bin y)))
    simp only [Nat.div_add_mod, pm0, mul_div_assoc]
lemma St.pair (s : St) (a) : s.G (Phi a) (Phi a) - 2 * PC ≤ IN (mu s.L) ((∑ i, ∑ j ∈ {i}ᶜ, (uA M a).c fun x : Cf s.N => (x i, x j)) * (s.ψ * s.ψ)) := by
  rw [← s.G_ga]
  --> ⊢ ga (mu s.L) s.ψ (Phi a) (Phi a) - 2 * PC ≤ …
  exact pair_lemma _ s.a s.a' s.ne s.ne' s.one _ (tB.tr a) _ (uA_nn hM a) (c := 0.001) (by norm_num) (fun _ _ => den_pos (bin_lt _) (bin_lt _)) (pair_int hM _ _) _ (by simp)
end A
end
noncomputable section
open MeasureTheory Finset Real Filter Topology Function
open scoped BigOperators
namespace A
open Numerics
/-! # The long-range kernel: Onsager's inequality and its lattice square root -/
variable {ι κ : Type} [FF]
def wh (q : P) := Wh mu1 q + cc * gh (1.25 * mu1 ^ 2) q
def jh (q : P) := ∑ i ∈ range 5, jc i * gs (js i) q
def JK (b c : ℝ) (x : P) := ∑ i ∈ range 5, ja b c i * gs (jb b c i) x
lemma jb_comm (b c) : jb b c = jb c b := by ext; /-> x✝ : ℕ  ⊢ jb b c x✝ = jb c b x✝ -/ rw [jb, add_right_comm, jb]
lemma JK_comm (b c x y) : JK b c (x - y) = JK c b (y - x) := by simp only [JK, ja, jb_comm b, mul_comm (gn b), gs_comm _ x]
lemma JK_rep {b c} (hb : 0 < b) (hc : 0 < c) (h : ∀ i < 5, 0 < jb b c i) : Rep (JK b c) fun q => jh q * (gh b q * gh c q) := by
  unfold JK; convert Rep.sum (range 5) fun i hi => (rep_gs (h i (mem_range.1 hi))).mul (ja b c i) using 2 with q
  --> q : P  ⊢ jh q * (gh b q * gh c q) = ∑ i ∈ range 5, ja b c i * gh (jb b c i) q
  rw [jh, sum_mul]; congr! 1 with i hi
  --> i : ℕ;  hi : i ∈ range 5  ⊢ jc i * gs (js i) q * (gh b q * gh c q) = ja b c i * gh (jb b c i) q
  have := h i (mem_range.1 hi)
  --> this : 0 < jb b c i
  have e : gs (1 / (4 * jb b c i)) q = gs (js i) q * gs (1 / (4 * b)) q * gs (1 / (4 * c)) q := by
    simp only [gs, ← exp_add, jb, one_div, mul_inv, inv_inv]; congr 1; /-> ⊢ -(4⁻¹ * (4 * (js i + 4⁻¹ * b⁻¹ + 4⁻¹ * c⁻¹))) * nsq q = -js i * nsq q + -(4⁻¹ * b⁻¹) * nsq q + -(4⁻¹ * c⁻¹) * nsq q -/ ring
  simp only [gh, e, ja, gn]; /-> ⊢ jc i * gs (js i) q * (gs (1 / (4 * b)) q / √(4 * π * b) ^ 3 * (gs (1 / (4 * c)) q / √(4 * π * c) ^ 3)) = jc i * √(4 * π * jb b c i) ^ 3 / (√(4 * π * b) ^ 3 * √(4 * π * c) ^ 3) * (gs (js i) q * gs (1 / (4 * b)) q * gs (1 / (4 * c)) q / √(4 * π * jb b c i) ^ 3) -/ field_simp
def zv (z : Fin 3 → ℕ) : P := fun k => zp (z k)
def fz (m : ℕ) (z : Fin 3 → ℕ) := fd m (z 0) (z 1) (z 2)
def fB (m : ℕ) : B P := ∑ z ∈ mb nz, fz m z • (gB bef).c (· - zv z)
def Jf (R : Z3) (m n : ℕ) := ∑ z ∈ mb nz, fz m z * ∑ y ∈ mb nz, fz n y * JK bef bef (pt R + (zv y - zv z))
lemma JJ_eq {R} (h : R ∈ bx 12) (k : bcc R) (m n) : JJ (enc R) m n = Jf R m n := by
  have e (i : Fin 3) : 2 * (off 12 (enc R) i / 2) + off 12 (enc R) 0 % 2 = off 12 (enc R) i := by
    have a := off_enc h i; have b : (off 12 (enc R) 0 : ℤ) = _ := off_enc h 0
    --> a : ↑(off 12 (enc R) ↑i) = R i + ↑12;  b : ↑(off 12 (enc R) 0) = R 0 + ↑12
    have : R i % 2 = R 0 % 2 := by fin_cases i <;> simp [k.1, k.2]
    omega
  have g (i y z) : gs (jb bef bef i) (pt R + (zv y - zv z)) = ∏ k : Fin 3, Je i (off 12 (enc R) k) (z k) (y k) := by simp [gs_prod, Je, off_real h, zv]
  rw [Jf, sum_mb, JJ, J4]; congr! 4 with c _ b _ a
  --> c : ℕ;  a✝² : c ∈ range nz;  b : ℕ;  a✝¹ : b ∈ range nz;  a : ℕ;  a✝ : a ∈ range nz
  --> ⊢ J3 n (off 12 (enc R) 0) (off 12 (enc R) 1 / 2) (off 12 (enc R) 2 / 2) c b a = ∑ y ∈ mb nz, fz n y * JK bef bef (pt R + (zv y - zv ![a, b, c]))
  simp only [JK, g, mul_sum]; rw [sum_comm, J3]; congr! 1 with i
  --> i : ℕ;  a✝ : i ∈ range 5
  --> ⊢ jaf i * ∑ e ∈ range nz, Je i (2 * (off 12 (enc R) 2 / 2) + off 12 (enc R) 0 % 2) c e * J2 i n (off 12 (enc R) 0) (off 12 (enc R) 1 / 2) a b e = ∑ x ∈ mb nz, fz n x * (ja bef bef i * ∏ k, Je i (off 12 (enc R) ↑k) (![a, b, c] k) (x k))
  simp only [mul_left_comm (fz ..), ← mul_sum]
  --> ⊢ … = ja bef bef i * ∑ i_1 ∈ mb nz, fz n i_1 * ∏ k, Je i (off 12 (enc R) ↑k) (![a, b, c] k) (i_1 k)
  erw [sep nz (fd n) fun k => Je i (off 12 (enc R) k) (![a, b, c] k)]; rw [← e 1, ← e 2]; /-> ⊢ … = ja bef bef i * ∑ c_1 ∈ range nz, Je i (2 * (off 12 (enc R) ↑2 / 2) + off 12 (enc R) 0 % 2) (![a, b, c] 2) c_1 * ∑ b_1 ∈ range nz, Je i (2 * (off 12 (enc R) ↑1 / 2) + off 12 (enc R) 0 % 2) (![a, b, c] 1) b_1 * ∑ a_1 ∈ range nz, Je i (off 12 (enc R) ↑0) (![a, b, c] 0) a_1 * fd n a_1 b_1 c_1 -/ rfl
def HZ (y : ℕ) (R : Z3) (m n : ℕ) := if R ∈ bx 5 then HH y (enc R) m n else 0
lemma on_zero {R} (y) (h : R ∈ bx 17) (k : ¬(R ∈ bx 5 ∧ bcc R)) : Numerics.on y (enc R) = 0 := by simp only [Numerics.on, outb_enc 5 h, isb_enc h, if_neg k]
lemma HZ_eq {R} (h : R ∈ bx 17) (y m n) : HZ y R m n = HH y (enc R) m n := by
  unfold HZ; split_ifs with k; rfl; /-> k : R ∉ bx 5  ⊢ 0 = HH y (enc R) m n -/ simp [HH, on_zero y h (mt And.left k)]
lemma lsum_neg (K g) : lsum K (fun R => g (-R)) = lsum K g := sum_equiv (Equiv.neg _) (by simp [neg_bx]) (by simp [bcc])
lemma conv_psd {y} (hy : y < 2) (F : Z3 → ℕ → ℕ → ℝ)
    (h : ∀ m < dim y, ∀ n < dim y, Tl 12 (F · m n) 1e-11 ∧ ∀ R ∈ bx 12, bcc R → F R m n = AA y (enc R) m n) (N) (v : Z3 × ℕ → ℝ) :
    ∑ c ∈ Lam N ×ˢ range (dim y), (∑ b ∈ Lam N ×ˢ range (dim y), HZ y (b.1 - c.1) c.2 b.2 * v b) ^ 2 ≤
    ∑ a ∈ Lam N ×ˢ range (dim y), ∑ b ∈ Lam N ×ˢ range (dim y), v a * F (b.1 - a.1) a.2 b.2 * v b := by
  let Q (R m n) := ∑ r ∈ bx 5, ∑ l ∈ range (dim y + extra y), HZ y r l m * HZ y (r + R) l n
  let E (R m n) := F R m n - Q R m n - if R = 0 ∧ m = n then Res y OO m m else 0
  have r0 (m) (hm : m < dim y) : 0 ≤ Res y OO m m := by
    have : 0 ≤ 4 * Res y OO m m := le_trans (by unfold RS; positivity) (f_conv y hy m hm); linarith
  have e (m) (hm : m < dim y) (n) (hn : n < dim y) : Tl 12 (|E · m n|) 1e-11 ∧ lsum 12 (|E · m n|) + 64 * 1e-11 ≤ RS y m n - if m = n then Res y OO m m else 0 := by
    obtain ⟨a, b⟩ := h m hm n hn
    --> a : Tl 12 (fun x => F x m n) 1e-11;  b : ∀ R ∈ bx 12, bcc R → F R m n = AA y (enc R) m n
    constructor
    --> ⊢ Tl 12 (fun x => |E x m n|) 1e-11
    · intro R hR
      --> R : Z3;  hR : R ∉ bx 12  ⊢ |(fun x => |E x m n|) R| ≤ 1e-11 * env (pt R)
      have : Q R m n = 0 := sum_eq_zero fun r hr => by
        --> r : Z3;  hr : r ∈ bx 5  ⊢ ∑ l ∈ range (dim y + extra y), HZ y r l m * HZ y (r + R) l n = 0
        simp [HZ, show r + R ∉ bx 5 from fun k => hR (by simpa using add_bx (M := 12) (neg_bx.2 hr) k)]
      simpa [E, this, show R ≠ 0 from fun e => hR (e ▸ zero_bx _)] using a R hR
    --> ⊢ (lsum 12 fun x => |E x m n|) + 64 * 1e-11 ≤ RS y m n - if m = n then Res y OO m m else 0
    have : lsum 12 (|E · m n|) = lsum 12 (fun R => |Res y (enc R) m n|) - ∑ R ∈ bx 12, if R = 0 then if m = n then Res y OO m m else 0 else 0 := by
      rw [lsum, lsum, ← sum_sub_distrib]; congr! 1 with R hR
      --> R : Z3;  hR : R ∈ bx 12
      --> ⊢ (if bcc R then |E R m n| else 0) = (if bcc R then |Res y (enc R) m n| else 0) - …
      by_cases k : bcc R; swap
      --> k : ¬bcc R
      · simp [k, show R ≠ 0 by rintro rfl; /-> hR : 0 ∈ bx 12;  k : ¬bcc 0  ⊢ False -/ simp [bcc] at k]
      --> k : bcc R
      have : F R m n - Q R m n = Res y (enc R) m n := by
        simp only [Res, b R hR k, Q, ← sum_bd 5 _, b5, bxc_eq 5 _, ad_enc (bd_mem 5 _) hR]; congr! 2 with r
        --> r : ℕ;  a✝ : r ∈ range (nbx 5)
        --> ⊢ ∑ l ∈ range (dim y + extra y), HZ y (bd 5 r) l m * HZ y (bd 5 r + R) l n = if «on» y (enc (bd 5 r)) = 0 ∨ «on» y (enc (bd 5 r + R)) = 0 then 0 else ∑ x ∈ range (dim y + extra y), HH y (enc (bd 5 r)) x m * HH y (enc (bd 5 r + R)) x n
        simp only [HZ_eq (bx_mono (bd_mem 5 r)), HZ_eq (add_bx (bd_mem 5 r) hR)]
        --> ⊢ … = if «on» y (enc (bd 5 r)) = 0 ∨ «on» y (enc (bd 5 r + R)) = 0 then 0 else ∑ x ∈ range (dim y + extra y), HH y (enc (bd 5 r)) x m * HH y (enc (bd 5 r + R)) x n
        split_ifs with k; swap; rfl; /-> k : «on» y (enc (bd 5 r)) = 0 ∨ «on» y (enc (bd 5 r + R)) = 0  ⊢ ∑ x ∈ range (dim y + extra y), HH y (enc (bd 5 r)) x m * HH y (enc (bd 5 r + R)) x n = 0 -/ rcases k with k | k <;> simp [HH, k]
      simp only [E, this, if_pos k]
      --> ⊢ |Res y (enc R) m n - if R = 0 ∧ m = n then Res y OO m m else 0| = |Res y (enc R) m n| - …
      by_cases e : R = 0 <;> by_cases f : m = n <;> simp [e, f, ← OO_eq, abs_of_nonneg (r0 n hn)]
    rw [this, RS, if_pos (And.intro hm hn), lsum_bxc 12 fun c => |Res y c m n|, sum_ite_eq', if_pos (zero_bx _)]; /-> ⊢ ((lsum 12 fun R => |Res y (enc R) m n|) - if m = n then Res y OO m m else 0) + 64 * 1e-11 ≤ (lsum 12 fun a => |Res y (enc a) m n|) + 1e-9 - if m = n then Res y OO m m else 0 -/ linarith
  have d := dom (Lam N ×ˢ range (dim y)) v fun a b => E (b.1 - a.1) a.2 b.2
  --> d : -∑ i ∈ Lam N ×ˢ range (dim y), (∑ j ∈ Lam N ×ˢ range (dim y), |E (j.1 - i.1) i.2 j.2| + ∑ j ∈ Lam N ×ˢ range (dim y), |E (i.1 - j.1) j.2 i.2|) * v i ^ 2 ≤ 2 * ∑ i ∈ Lam N ×ˢ range (dim y), ∑ j ∈ Lam N ×ˢ range (dim y), v i * E (j.1 - i.1) i.2 j.2 * v j
  have d2 := sum_le_sum fun a (ha : a ∈ Lam N ×ˢ range (dim y)) => mul_le_mul_of_nonneg_right (show
    ∑ b ∈ Lam N ×ˢ range (dim y), |E (b.1 - a.1) a.2 b.2| + ∑ b ∈ Lam N ×ˢ range (dim y), |E (a.1 - b.1) b.2 a.2| ≤ 2 * Res y OO a.2 a.2 by
    simp only [mem_product, mem_range] at ha
    --> ha : a.1 ∈ Lam N ∧ a.2 < dim y
    rw [sum_product_right, sum_product_right, ← sum_add_distrib]
    --> ⊢ ∑ x ∈ range (dim y), (∑ x_1 ∈ Lam N, |E ((x_1, x).1 - a.1) a.2 (x_1, x).2| + ∑ x_1 ∈ Lam N, |E (a.1 - (x_1, x).1) (x_1, x).2 a.2|) ≤ 2 * Res y OO a.2 a.2
    refine (sum_le_sum fun n hn => add_le_add (le_trans ?_ (e _ ha.2 n (mem_range.1 hn)).2) (le_trans ?_ (e n (mem_range.1 hn) _ ha.2).2)).trans ?_
    --> n : ℕ;  hn : n ∈ range (dim y)
    --> ⊢ ∑ x ∈ Lam N, |E ((x, n).1 - a.1) a.2 (x, n).2| ≤ (lsum 12 fun x => |E x a.2 n|) + 64 * 1e-11
    · simpa only [abs_abs] using row_le (Lam_bcc N) (by norm_num) (e _ ha.2 n (mem_range.1 hn)).1 ha.1
    --> n : ℕ;  hn : n ∈ range (dim y)
    --> ⊢ ∑ x ∈ Lam N, |E (a.1 - (x, n).1) (x, n).2 a.2| ≤ (lsum 12 fun x => |E x n a.2|) + 64 * 1e-11
    · rw [← lsum_neg]
      --> ⊢ ∑ x ∈ Lam N, |E (a.1 - (x, n).1) (x, n).2 a.2| ≤ (lsum 12 fun R => |E (-R) n a.2|) + 64 * 1e-11
      simpa only [abs_abs, neg_sub] using row_le (K := 12) (g := fun R => |E (-R) n a.2|) (τ := 1e-11) (Lam_bcc N) (by norm_num)
        (fun R hR => by simpa [env, pt_neg] using (e n (mem_range.1 hn) _ ha.2).1 (-R) (mt neg_bx.1 hR)) ha.1
    --> ⊢ ∑ i ∈ range (dim y), ((RS y a.2 i - if a.2 = i then Res y OO a.2 a.2 else 0) + (RS y i a.2 - if i = a.2 then Res y OO i i else 0)) ≤ 2 * Res y OO a.2 a.2
    · have := f_conv y hy _ ha.2; simp [sum_add_distrib, ha.2] at this ⊢; linarith only [this]) (sq_nonneg (v a))
  --> d2 : ∑ i ∈ Lam N ×ˢ range (dim y), (∑ b ∈ Lam N ×ˢ range (dim y), |E (b.1 - i.1) i.2 b.2| + ∑ b ∈ Lam N ×ˢ range (dim y), |E (i.1 - b.1) b.2 i.2|) * v i ^ 2 ≤ ∑ i ∈ Lam N ×ˢ range (dim y), 2 * Res y OO i.2 i.2 * v i ^ 2
  grw [d2] at d
  --> d : -∑ i ∈ Lam N ×ˢ range (dim y), 2 * Res y OO i.2 i.2 * v i ^ 2 ≤ …
  have i (a b : Z3 × ℕ) : b.1 - a.1 = 0 ∧ a.2 = b.2 ↔ a = b := by rw [sub_eq_zero, eq_comm, Prod.ext_iff]
  simp +contextual only [E, i, mul_sub (v _), sub_mul, sum_sub_distrib, mul_ite, ite_mul, mul_zero, zero_mul, sum_ite_eq, if_true, mul_assoc (2 : ℝ), ← mul_sum,
    mul_comm (v _) (Res ..), mul_assoc (Res ..), ← sq] at d
  --> d : -(2 * ∑ i ∈ Lam N ×ˢ range (dim y), Res y OO i.2 i.2 * v i ^ 2) ≤ 2 * (∑ x ∈ Lam N ×ˢ range (dim y), ∑ x_1 ∈ Lam N ×ˢ range (dim y), v x * F (x_1.1 - x.1) x.2 x_1.2 * v x_1 - ∑ x ∈ Lam N ×ˢ range (dim y), ∑ x_1 ∈ Lam N ×ˢ range (dim y), v x * Q (x_1.1 - x.1) x.2 x_1.2 * v x_1 - ∑ x ∈ Lam N ×ˢ range (dim y), Res y OO x.2 x.2 * v x ^ 2)
  refine le_trans (b := ∑ a ∈ Lam N ×ˢ range (dim y), ∑ b ∈ Lam N ×ˢ range (dim y), v a * Q (b.1 - a.1) a.2 b.2 * v b) ?_ (by linarith only [d])
  --> ⊢ … ≤ ∑ a ∈ Lam N ×ˢ range (dim y), ∑ b ∈ Lam N ×ˢ range (dim y), v a * Q (b.1 - a.1) a.2 b.2 * v b
  refine (sum_le_sum_of_subset_of_nonneg (product_subset_product (s' := image₂ (· - ·) (Lam N) (bx 5))
    (fun a ha => mem_image₂.2 ⟨a, ha, 0, zero_bx _, by simp⟩) (range_mono (Nat.le_add_right _ (extra y)))) fun _ _ _ => sq_nonneg _).trans_eq ?_
  --> ⊢ ∑ i ∈ image₂ (fun x1 x2 => x1 - x2) (Lam N) (bx 5) ×ˢ range (dim y + extra y), (∑ b ∈ Lam N ×ˢ range (dim y), HZ y (b.1 - i.1) i.2 b.2 * v b) ^ 2 = …
  simp only [sq, sum_mul_sum]; rw [sum_comm]; congr! 1 with a ha; rw [sum_comm]; congr! 1 with b
  --> a : Z3 × ℕ;  ha : a ∈ Lam N ×ˢ range (dim y);  b : Z3 × ℕ;  a✝ : b ∈ Lam N ×ˢ range (dim y)
  --> ⊢ ∑ x ∈ …, HZ y (a.1 - x.1) x.2 a.2 * v a * (HZ y (b.1 - x.1) x.2 b.2 * v b) = v a * Q (b.1 - a.1) a.2 b.2 * v b
  simp only [sum_product, Q, mul_sum, sum_mul]
  --> ⊢ ∑ x ∈ …, ∑ x_1 ∈ range (dim y + extra y), HZ y (a.1 - x) x_1 a.2 * v a * (HZ y (b.1 - x) x_1 b.2 * v b) = ∑ x ∈ bx 5, ∑ i ∈ range (dim y + extra y), v a * (HZ y x i a.2 * HZ y (x + (b.1 - a.1)) i b.2) * v b
  refine (sum_of_injOn (a.1 - ·) sub_right_injective.injOn (fun r hr => mem_image₂_of_mem (mem_product.1 ha).1 hr) (fun c _ k => ?_) fun r _ => ?_).symm
  --> c : Z3;  x✝ : c ∈ image₂ HSub.hSub (Lam N) (bx 5);  k : c ∉ (fun x => a.1 - x) '' ↑(bx 5)
  --> ⊢ ∑ x ∈ range (dim y + extra y), HZ y (a.1 - c) x a.2 * v a * (HZ y (b.1 - c) x b.2 * v b) = 0
  · simp [HZ, show a.1 - c ∉ bx 5 from fun e => k ⟨_, e, by simp⟩]
  --> r : Z3;  x✝ : r ∈ bx 5
  --> ⊢ ∑ i ∈ range (dim y + extra y), v a * (HZ y r i a.2 * HZ y (r + (b.1 - a.1)) i b.2) * v b = ∑ x ∈ range (dim y + extra y), HZ y (a.1 - (a.1 - r)) x a.2 * v a * (HZ y (b.1 - (a.1 - r)) x b.2 * v b)
  · rw [show b.1 - (a.1 - r) = r + (b.1 - a.1) by abel]; congr! 1; /-> a✝ : x✝ ∈ range (dim y + extra y)  ⊢ v a * (HZ y r x✝ a.2 * HZ y (r + (b.1 - a.1)) x✝ b.2) * v b = HZ y (a.1 - (a.1 - r)) x✝ a.2 * v a * (HZ y (r + (b.1 - a.1)) x✝ b.2 * v b) -/ ring
lemma w_rep : Rep wB wh := by
  have := f_mu.1; rw [funext wB_ap]; /-> this : 0 < mu1  ⊢ Rep (fun x => Wk 0 mu1 (nsq x) + gc (nsq x)) wh -/ exact (rep_W this).add ((rep_gs (by positivity)).mul _)
lemma wh_ge (q) : Wh mu1 q ≤ wh q := le_add_of_nonneg_right (mul_nonneg f_mu.2.2.1.le (gh_nn ..))
lemma wj (q) (h : 0 < nsq q) : 0 < 0.999999 * wh q ∧ 1 ≤ 0.999999 * wh q * jh q := by
  obtain ⟨a, -, b, -⟩ := f_mu
  --> a : 0 < mu1;  b : 0 < cc
  have u : 0 < Wh mu1 q := by unfold Wh gs; /-> ⊢ 0 < rexp (-(1 / (4 * mu1 ^ 2)) * nsq q) / (2 * π ^ 2 * nsq q) -/ positivity
  have v : 0 < cc * gh (1.25 * mu1 ^ 2) q := by unfold gh gs; /-> ⊢ 0 < cc * (rexp (-(1 / (4 * (1.25 * mu1 ^ 2))) * nsq q) / √(4 * π * (1.25 * mu1 ^ 2)) ^ 3) -/ positivity
  refine ⟨by unfold wh; positivity, ?_⟩
  --> ⊢ 1 ≤ 0.999999 * wh q * jh q
  obtain ⟨t, t0, ht⟩ : ∃ t > 0, gs (-(qa / 5)) q = t := ⟨_, gs_pos .., rfl⟩
  have e (k : ℤ) (b) (h : b = k * -(qa / 5)) : gs b q = t ^ k := by rw [← ht, gs, gs, ← rpow_intCast, ← exp_mul, h]; /-> ⊢ rexp (-(↑k * -(qa / 5)) * nsq q) = rexp (- -(qa / 5) * nsq q * ↑k) -/ ring_nf
  have : 1.000002 * ((t ^ 2)⁻¹ ^ 2 / Wh mu1 q + (1 - (t ^ 2)⁻¹) ^ 2 / (cc * gh (1.25 * mu1 ^ 2) q)) ≤ jh q := by
    have : gs (js 0) q = t * exp (0.00001 * nsq q) := by simp [← ht, js, gs, ← exp_add]; /-> ⊢ (qa / 5 + 1e-5) * nsq q = qa / 5 * nsq q + 1e-5 * nsq q -/ ring
    have j : 0 ≤ jc 0 := by simp [jc]; /-> ⊢ 0 ≤ 1.000002 * (200000 * π ^ 2) -/ positivity
    simp only [jh, sum_range_succ, sum_range_zero, this]; grw [← add_one_le_exp]
    --> ⊢ … ≤ 0 + jc 0 * (t * (1e-5 * nsq q + 1)) + jc 1 * gs (js 1) q + jc 2 * gs (js 2) q + jc 3 * gs (js 3) q + jc 4 * gs (js 4) q
    rw [e 1 (js 1) (by simp [js]), e 4 (js 2) (by simp [js]; ring), e 2 (js 3) (by simp [js]; ring), e 0 (js 4) (by simp [js]), Wh, gh,
      e (-5) _ (by unfold qa; push_cast; ring), e (-4) _ (by unfold qa; norm_num; ring), ← gn]
    --> ⊢ 1.000002 * ((t ^ 2)⁻¹ ^ 2 / (t ^ (-5) / (2 * π ^ 2 * nsq q)) + (1 - (t ^ 2)⁻¹) ^ 2 / (cc * (t ^ (-4) / gn (1.25 * mu1 ^ 2)))) ≤ 0 + jc 0 * (t * (1e-5 * nsq q + 1)) + jc 1 * t ^ 1 + jc 2 * t ^ 4 + jc 3 * t ^ 2 + jc 4 * t ^ 0
    have : 0 < gn (1.25 * mu1 ^ 2) := by unfold gn; /-> ⊢ 0 < √(4 * π * (1.25 * mu1 ^ 2)) ^ 3 -/ positivity
    apply le_of_eq; simp [jc]; field_simp; norm_num; /-> ⊢ t * 2 * π ^ 2 * nsq q * cc + (t ^ 2 - 1) ^ 2 * gn (5 / 4 * mu1 ^ 2) = t * (π ^ 2 * cc * 200000 * (nsq q * (1 / 100000)) + t ^ 3 * gn (5 / 4 * mu1 ^ 2) + -(t * 2 * gn (5 / 4 * mu1 ^ 2))) + gn (5 / 4 * mu1 ^ 2) -/ ring
  rw [wh]; grw [← this]; generalize Wh mu1 q = x, cc * gh (1.25 * mu1 ^ 2) q = y, (t ^ 2)⁻¹ = r at u v
  --> x y r : ℝ;  u : 0 < x;  v : 0 < y
  --> ⊢ 1 ≤ 0.999999 * (x + y) * (1.000002 * (r ^ 2 / x + (1 - r) ^ 2 / y))
  field_simp; /-> ⊢ x * y ≤ 0.999999 * (x + y) * 1.000002 * (y * r ^ 2 + x * (1 - r) ^ 2) -/ linarith only [sq_nonneg (r * y - (1 - r) * x), mul_pos u v]
lemma jb_ff (i) (h : i < 5) : 0 < jb bef bef i := by linarith [(f_jok.2.2.2.1 i h).1]
lemma jb_dd {t u} (ht : t ∈ range ND) (hu : u ∈ range ND) (i) (h : i < 5) : 1 ≤ jb (be t) (be u) i * 16 :=
  ((f_jok.2.2.2.1 i h).2 t (mem_range.1 ht)).2 u (mem_range.1 hu)
lemma fB_ap (m x) : fB m x = ∑ z ∈ mb nz, fz m z * gs bef (x - zv z) := by simp [fB, gB_ap f_jok.1.le]
def Jm (m j : Z3 × ℕ) := ∑ z ∈ mb nz, fz m.2 z * JK bef (be j.2) (pt m.1 + zv z - pt j.1)
lemma ons2 (s : Finset ι) (a : ι → ℝ) (x : ι → P) (M D : Finset (Z3 × ℕ)) (hD : ∀ j ∈ D, j.2 ∈ range ND) (k d : Z3 × ℕ → ℝ) :
    2 * (∑ m ∈ M, k m * ∑ i ∈ s, a i * fB m.2 (x i - pt m.1) + ∑ j ∈ D, d j * ∑ i ∈ s, a i * gs (be j.2) (x i - pt j.1)) ≤
    0.999999 * bf2 wB s a x s a x + (∑ m ∈ M, ∑ n ∈ M, k m * Jf (n.1 - m.1) m.2 n.2 * k n + ∑ m ∈ M, k m * ∑ j ∈ D, d j * Jm m j +
    (∑ m ∈ M, k m * ∑ j ∈ D, d j * Jm m j + ∑ i ∈ D, ∑ j ∈ D, d i * d j * JK (be i.2) (be j.2) (pt i.1 - pt j.1))) := by
  have := onsager (w_rep.mul 0.999999) wj s a x ((M ×ˢ mb nz).disjSum D) (Sum.elim (fun p => k p.1 * fz p.1.2 p.2) d)
    (Sum.elim (fun _ => bef) (be ·.2)) (Sum.elim (fun p => pt p.1.1 + zv p.2) (pt ·.1)) _ ?a fun i hi j hj => JK_rep (?a i hi) (?a j hj) ?b
  case a => rintro (j | j) h; /-> j : (Z3 × ℕ) × (Fin 3 → ℕ);  h : Sum.inl j ∈ (M ×ˢ mb nz).disjSum D  ⊢ 0 < Sum.elim (fun x => bef) (fun x => be x.2) (Sum.inl j) -/ exacts [f_jok.1, be_pos (hD j (by simpa using h))]
  case b =>
    --> i : (Z3 × ℕ) × (Fin 3 → ℕ) ⊕ Z3 × ℕ;  hi : i ∈ (M ×ˢ mb nz).disjSum D
    --> j : (Z3 × ℕ) × (Fin 3 → ℕ) ⊕ Z3 × ℕ;  hj : j ∈ (M ×ˢ mb nz).disjSum D
    --> ⊢ ∀ i_1 < 5, 0 < jb (Sum.elim (fun x => bef) (fun x => be x.2) i) (Sum.elim (fun x => bef) (fun x => be x.2) j) i_1
    intro l hl
    --> l : ℕ;  hl : l < 5
    --> ⊢ 0 < jb (Sum.elim (fun x => bef) (fun x => be x.2) i) (Sum.elim (fun x => bef) (fun x => be x.2) j) l
    have f (j) (h : j ∈ D) := ((f_jok.2.2.2.1 l hl).2 _ (mem_range.1 (hD j h))).1
    --> f : ∀ j ∈ D, 0 < jb bef (be j.2) l
    rcases i with i | i <;> rcases j with j | j <;> simp at hi hj ⊢
    --> i j : (Z3 × ℕ) × (Fin 3 → ℕ);  hi : i.1 ∈ M ∧ i.2 ∈ mb nz;  hj : j.1 ∈ M ∧ j.2 ∈ mb nz
    --> ⊢ 0 < jb bef bef l
    exacts [jb_ff l hl, f j hj, jb_comm .. ▸ f i hi, by linarith [jb_dd (hD i hi) (hD j hj) l hl]]
  rw [sum_comm] at this
  simp only [sum_disjSum, sum_add_distrib, sum_product, Sum.elim_inl, Sum.elim_inr] at this
  refine le_of_eq_of_le ?_ (this.trans_eq ?_) <;> clear this
  --> ⊢ … = 2 * (∑ x_1 ∈ M, ∑ x_2 ∈ mb nz, ∑ x_3 ∈ s, a x_3 * (k x_1 * fz x_1.2 x_2) * gs bef (x x_3 - (pt x_1.1 + zv x_2)) + ∑ x_1 ∈ D, ∑ x_2 ∈ s, a x_2 * d x_1 * gs (be x_1.2) (x x_2 - pt x_1.1))
  · simp only [fB_ap, mul_sum, sub_sub]; congr! 3
    --> x✝ : Z3 × ℕ;  a✝ : x✝ ∈ M
    --> ⊢ ∑ x_1 ∈ s, ∑ i ∈ mb nz, k x✝ * (a x_1 * (fz x✝.2 i * gs bef (x x_1 - (pt x✝.1 + zv i)))) = ∑ x_1 ∈ mb nz, ∑ x_2 ∈ s, a x_2 * (k x✝ * fz x✝.2 x_1) * gs bef (x x_2 - (pt x✝.1 + zv x_1))
    · rw [sum_comm]; congr! 2; /-> a✝² : x✝² ∈ M;  x✝¹ : Fin 3 → ℕ;  a✝¹ : x✝¹ ∈ mb nz;  x✝ : ι;  a✝ : x✝ ∈ s  ⊢ k x✝² * (a x✝ * (fz x✝².2 x✝¹ * gs bef (x x✝ - (pt x✝².1 + zv x✝¹)))) = a x✝ * (k x✝² * fz x✝².2 x✝¹) * gs bef (x x✝ - (pt x✝².1 + zv x✝¹)) -/ ring
    --> x✝ : Z3 × ℕ;  a✝ : x✝ ∈ D
    --> ⊢ ∑ i ∈ s, d x✝ * (a i * gs (be x✝.2) (x i - pt x✝.1)) = ∑ x_1 ∈ s, a x_1 * d x✝ * gs (be x✝.2) (x x_1 - pt x✝.1)
    · congr! 1; /-> a✝¹ : x✝¹ ∈ D;  x✝ : ι;  a✝ : x✝ ∈ s  ⊢ d x✝¹ * (a x✝ * gs (be x✝¹.2) (x x✝ - pt x✝¹.1)) = a x✝ * d x✝¹ * gs (be x✝¹.2) (x x✝ - pt x✝¹.1) -/ ring
  simp only [bf2, Jf, Jm, mul_sum, sum_mul]
  refine congrArg₂ _ ?_ (congrArg₂ _ (congrArg₂ _ ?_ ?_) (congrArg₂ _ ?_ rfl))
  --> ⊢ ∑ x_1 ∈ s, ∑ x_2 ∈ s, a x_1 * a x_2 * (0.999999 * wB (x x_1 - x x_2)) = ∑ x_1 ∈ s, ∑ i ∈ s, 0.999999 * (a x_1 * a i * wB (x x_1 - x i))
  · congr! 2; /-> x✝¹ : ι;  a✝¹ : x✝¹ ∈ s;  x✝ : ι;  a✝ : x✝ ∈ s  ⊢ a x✝¹ * a x✝ * (0.999999 * wB (x x✝¹ - x x✝)) = 0.999999 * (a x✝¹ * a x✝ * wB (x x✝¹ - x x✝)) -/ ring
  --> ⊢ ∑ x ∈ M, ∑ x_1 ∈ mb nz, ∑ x_2 ∈ M, ∑ x_3 ∈ mb nz, k x * fz x.2 x_1 * (k x_2 * fz x_2.2 x_3) * JK bef bef (pt x.1 + zv x_1 - (pt x_2.1 + zv x_3)) = ∑ x ∈ M, ∑ x_1 ∈ M, ∑ x_2 ∈ mb nz, ∑ i ∈ mb nz, k x * (fz x.2 x_2 * (fz x_1.2 i * JK bef bef (pt (x_1.1 - x.1) + (zv i - zv x_2)))) * k x_1
  · congr! 1; rw [sum_comm]; congr! 3; rw [JK_comm, pt_sub, add_sub_add_comm]; /-> x✝³ : Z3 × ℕ;  a✝³ : x✝³ ∈ M;  x✝² : Z3 × ℕ;  a✝² : x✝² ∈ M;  x✝¹ : Fin 3 → ℕ;  a✝¹ : x✝¹ ∈ mb nz;  x✝ : Fin 3 → ℕ;  a✝ : x✝ ∈ mb nz  ⊢ k x✝³ * fz x✝³.2 x✝¹ * (k x✝² * fz x✝².2 x✝) * JK bef bef (pt x✝².1 - pt x✝³.1 + (zv x✝ - zv x✝¹)) = k x✝³ * (fz x✝³.2 x✝¹ * (fz x✝².2 x✝ * JK bef bef (pt x✝².1 - pt x✝³.1 + (zv x✝ - zv x✝¹)))) * k x✝² -/ ring
  --> ⊢ ∑ x ∈ D, ∑ x_1 ∈ M, ∑ x_2 ∈ mb nz, d x * (k x_1 * fz x_1.2 x_2) * JK (be x.2) bef (pt x.1 - (pt x_1.1 + zv x_2)) = ∑ x ∈ M, ∑ x_1 ∈ D, ∑ i ∈ mb nz, k x * (d x_1 * (fz x.2 i * JK bef (be x_1.2) (pt x.1 + zv i - pt x_1.1)))
  · rw [sum_comm]; congr! 3; rw [JK_comm]; /-> x✝² : Z3 × ℕ;  a✝² : x✝² ∈ M;  x✝¹ : Z3 × ℕ;  a✝¹ : x✝¹ ∈ D;  x✝ : Fin 3 → ℕ;  a✝ : x✝ ∈ mb nz  ⊢ d x✝¹ * (k x✝² * fz x✝².2 x✝) * JK bef (be x✝¹.2) (pt x✝².1 + zv x✝ - pt x✝¹.1) = k x✝² * (d x✝¹ * (fz x✝².2 x✝ * JK bef (be x✝¹.2) (pt x✝².1 + zv x✝ - pt x✝¹.1))) -/ ring
  --> ⊢ ∑ x ∈ M, ∑ x_1 ∈ mb nz, ∑ x_2 ∈ D, k x * fz x.2 x_1 * d x_2 * JK bef (be x_2.2) (pt x.1 + zv x_1 - pt x_2.1) = ∑ x ∈ M, ∑ x_1 ∈ D, ∑ i ∈ mb nz, k x * (d x_1 * (fz x.2 i * JK bef (be x_1.2) (pt x.1 + zv i - pt x_1.1)))
  · congr! 1; rw [sum_comm]; congr! 2; /-> x✝² : Z3 × ℕ;  a✝² : x✝² ∈ M;  x✝¹ : Z3 × ℕ;  a✝¹ : x✝¹ ∈ D;  x✝ : Fin 3 → ℕ;  a✝ : x✝ ∈ mb nz  ⊢ k x✝² * fz x✝².2 x✝ * d x✝¹ * JK bef (be x✝¹.2) (pt x✝².1 + zv x✝ - pt x✝¹.1) = k x✝² * (d x✝¹ * (fz x✝².2 x✝ * JK bef (be x✝¹.2) (pt x✝².1 + zv x✝ - pt x✝¹.1))) -/ ring
lemma fB_lip (m) {x y : P} (h : ∀ k, |(x - y) k| ≤ 1 / 262144) : (fB m x - fB m y) ^ 2 ≤ Lip * JJ OO m m := by
  have L := f_lb.1
  --> L : 0 < Lip
  obtain ⟨t, e⟩ : ∃ t, fB m x = fB m y + t * Lip := ⟨(fB m x - fB m y) / Lip, by field_simp; /-> ⊢ (fB m) x = (fB m) y + ((fB m) x - (fB m) y) -/ ring⟩
  have a := ons2 univ ![t, -t] ![x, y] {(0, m)} ∅ (by simp) 1 0
  have b := bf2_nn w_rep wh_ge univ ![t, -t] ![x, y]
  --> b : 0 ≤ bf2 (⇑wB) univ ![t, -t] ![x, y] univ ![t, -t] ![x, y]
  have c : 2 * (wB 0 - wB (x - y)) ≤ Lip := by
    rw [Lip, W0_eq, W0_eq, sq_sqrt (by positivity), wB_ap, wB_ap]
    --> ⊢ 2 * (Wk 0 mu1 (nsq 0) + gc (nsq 0) - (Wk 0 mu1 (nsq (x - y)) + gc (nsq (x - y)))) ≤ 2 * (Wk 0 mu1 (0 ^ 2) + cc - (Wk 0 mu1 (3 * (1 / 262144) ^ 2) + gc (3 * (1 / 262144) ^ 2)))
    grw [Wk_anti f_mu.1.le (nsq_le h), gc_anti (nsq_le h)]; /-> ⊢ … ≤ 2 * (Wk 0 mu1 (0 ^ 2) + cc - (Wk 0 mu1 (nsq (x - y)) + gc (nsq (x - y)))) -/ simp [gc]
  simp [bf2, w_rep.comm y x, e] at a b
  --> a : 2 * (t * ((fB m) y + t * Lip) + -(t * (fB m) y)) ≤ 0.999999 * (t * t * wB 0 + -(t * t * wB (x - y)) + (-(t * t * wB (x - y)) + t * t * wB 0)) + Jf 0 m m
  --> b : 0 ≤ t * t * wB 0 + -(t * t * wB (x - y)) + (-(t * t * wB (x - y)) + t * t * wB 0)
  have : t ^ 2 * Lip ≤ Jf 0 m m := by linarith only [a, b, mul_le_mul_of_nonneg_left c (sq_nonneg t)]
  grw [OO_eq, JJ_eq (zero_bx _) (by decide), ← this, e]; /-> ⊢ ((fB m) y + t * Lip - (fB m) y) ^ 2 ≤ Lip * (t ^ 2 * Lip) -/ linarith
lemma Jf_tail {m n} (hm : m < NP) (hn : n < NP) : Tl 12 (Jf · m n) 1e-11 := by
  have z {z} (h : z ∈ mb nz) (k) : |zv z k| ≤ 2 := f_jok.2.2.1 _ (by simp [mb] at h; /-> z : Fin 3 → ℕ;  k : Fin 3;  h : ∀ (a : Fin 3), z a < nz  ⊢ z k < nz -/ exact h k)
  refine .mono (.sum _ fun a ha => .mul (.sum _ fun b hb => .mul (.sum _ fun i hi => .mul (τ := ntl (jb bef bef i) 9 * exp 12) ?_ _) _) _) (le_of_eq_of_le ?_ (f_jok.2.2.2.2 m hm n hn))
  --> a : Fin 3 → ℕ;  ha : a ∈ mb nz;  b : Fin 3 → ℕ;  hb : b ∈ mb nz;  i : ℕ;  hi : i ∈ range 5
  --> ⊢ Tl 12 (fun x => gs (jb bef bef i) (pt x + (zv b - zv a))) (ntl (jb bef bef i) 9 * rexp 12)
  · rw [mem_range] at hi
    --> hi : i < 5
    have := @Tl.gs 12 _ _ 1 4 (jb_ff i hi) le_rfl (by norm_num; exact (f_jok.2.2.2.1 i hi).1) (zv b - zv a) fun k => (abs_sub ..).trans (by linarith [z ha k, z hb k])
    --> this : Tl 12 (fun R => gs (jb bef bef i) (1 • pt R + (zv b - zv a))) (tl (jb bef bef i) (1 * (↑12 + 1) - 4) * rexp (3 * 4))
    norm_num at this; /-> this : Tl 12 (fun R => gs (jb bef bef i) (pt R + (zv b - zv a))) (tl (jb bef bef i) 9 * rexp 12) -/ exact this
  --> ⊢ ∑ i ∈ mb nz, |fz m i| * ∑ i ∈ mb nz, |fz n i| * ∑ i ∈ range 5, |ja bef bef i| * (ntl (jb bef bef i) 9 * rexp 12) = f1 m * (f1 n * ∑ i ∈ range 5, |jaf i| * (ntl (jb bef bef i) 9 * rexp 12))
  · simp only [← sum_mul]; rw [sum_mb, sum_mb]; /-> ⊢ (∑ c ∈ range nz, ∑ b ∈ range nz, ∑ a ∈ range nz, |fz m ![a, b, c]|) * ((∑ c ∈ range nz, ∑ b ∈ range nz, ∑ a ∈ range nz, |fz n ![a, b, c]|) * …) = … -/ rfl
lemma HZ_symm (a b) {m n} (hm : m < NP) (hn : n < NP) : HZ 0 (a - b) n m = HZ 0 (b - a) m n := by
  simp only [HZ, ← neg_sub b a, neg_bx]; split_ifs with h; swap; /-> h : b - a ∉ bx 5  ⊢ 0 = 0 -/ rfl
  --> h : b - a ∈ bx 5  ⊢ HH 0 (enc (-(b - a))) n m = HH 0 (enc (b - a)) m n
  simpa only [b5_i5 h, ng_enc h] using f_hsym _ (i5_lt h) n hn m hm
def MI (n : ℕ) := Lam n ×ˢ range NP
lemma boson (N) (s t : Z3 × ℕ → ℝ) : ∑ m ∈ MI N, ∑ n ∈ MI N, (s m - t m) * Jf (n.1 - m.1) m.2 n.2 * (s n - t n) ≤
    ∑ m ∈ MI N, ∑ n ∈ MI N, 2 * HZ 0 (n.1 - m.1) m.2 n.2 * (s m * s n - t m * t n) + 4 * ∑ m ∈ MI N, t m * t m := by
  obtain ⟨k, rfl⟩ : ∃ k, s = k + t := ⟨s - t, by simp⟩
  --> ⊢ ∑ m ∈ MI N, ∑ n ∈ MI N, ((k + t) m - t m) * Jf (n.1 - m.1) m.2 n.2 * ((k + t) n - t n) ≤ ∑ m ∈ MI N, ∑ n ∈ MI N, 2 * HZ 0 (n.1 - m.1) m.2 n.2 * ((k + t) m * (k + t) n - t m * t n) + 4 * ∑ m ∈ MI N, t m * t m
  have a := conv_psd two_pos (fun R m n => 2 * HZ 0 R m n - Jf R m n) (fun m hm n hn => ⟨fun R h => by
    --> m : ℕ;  hm : m < dim 0;  n : ℕ;  hn : n < dim 0;  R : Z3;  h : R ∉ bx 12
    --> ⊢ |(fun x => 2 * HZ 0 x m n - Jf x m n) R| ≤ 1e-11 * env (pt R)
    simpa [HZ, show R ∉ bx 5 from fun k => h (bx_mono k)] using Jf_tail hm hn R h, fun R h k => by simp [AA, JJ_eq h k, HZ_eq (bx_mono h)]⟩) N k
  --> a : ∑ c ∈ Lam N ×ˢ range (dim 0), (∑ b ∈ Lam N ×ˢ range (dim 0), HZ 0 (b.1 - c.1) c.2 b.2 * k b) ^ 2 ≤ ∑ a ∈ Lam N ×ˢ range (dim 0), ∑ b ∈ Lam N ×ˢ range (dim 0), k a * (2 * HZ 0 (b.1 - a.1) a.2 b.2 - Jf (b.1 - a.1) a.2 b.2) * k b
  rw [show dim 0 = NP from rfl, ← MI] at a
  --> a : ∑ c ∈ MI N, (∑ b ∈ MI N, HZ 0 (b.1 - c.1) c.2 b.2 * k b) ^ 2 ≤ ∑ a ∈ MI N, ∑ b ∈ MI N, …
  have b : ∑ m ∈ MI N, ∑ n ∈ MI N, t n * (HZ 0 (n.1 - m.1) m.2 n.2 * k m) = ∑ m ∈ MI N, ∑ n ∈ MI N, t m * (HZ 0 (n.1 - m.1) m.2 n.2 * k n) := by
    rw [sum_comm]; congr! 4 with m hm n hn; simp [MI] at hm hn; /-> m n : Z3 × ℕ;  hm : m.1 ∈ Lam N ∧ m.2 < NP;  hn : n.1 ∈ Lam N ∧ n.2 < NP  ⊢ HZ 0 (m.1 - n.1) n.2 m.2 = HZ 0 (n.1 - m.1) m.2 n.2 -/ exact HZ_symm _ _ hm.2 hn.2
  have c := sum_nonneg fun m (_ : m ∈ MI N) => sq_nonneg (2 * t m + ∑ n ∈ MI N, HZ 0 (n.1 - m.1) m.2 n.2 * k n)
  --> c : 0 ≤ ∑ i ∈ MI N, (2 * t i + ∑ n ∈ MI N, HZ 0 (n.1 - i.1) i.2 n.2 * k n) ^ 2
  have e1 (t u : ℝ) : (2 * t + u) ^ 2 = 4 * (t * t) + 4 * (t * u) + u ^ 2 := by ring
  have e2 (h m n) : 2 * h * ((k m + t m) * (k n + t n) - t m * t n) = k m * (2 * h) * k n + 2 * (t n * (h * k m)) + 2 * (t m * (h * k n)) := by ring
  simp only [mul_sub, sub_mul, sum_sub_distrib] at a
  --> a : … ≤ ∑ x ∈ MI N, ∑ x_1 ∈ MI N, k x * (2 * HZ 0 (x_1.1 - x.1) x.2 x_1.2) * k x_1 - ∑ x ∈ MI N, ∑ x_1 ∈ MI N, k x * Jf (x_1.1 - x.1) x.2 x_1.2 * k x_1
  simp only [Pi.add_apply, add_sub_cancel_right, e1, e2, sum_add_distrib, ← mul_sum] at b c ⊢
  --> b : … = ∑ x ∈ MI N, t x * ∑ i ∈ MI N, HZ 0 (i.1 - x.1) x.2 i.2 * k i
  --> c : 0 ≤ 4 * ∑ i ∈ MI N, t i * t i + 4 * ∑ i ∈ MI N, t i * … + ∑ x ∈ MI N, (∑ n ∈ MI N, HZ 0 (n.1 - x.1) x.2 n.2 * k n) ^ 2
  --> ⊢ ∑ x ∈ MI N, ∑ x_1 ∈ MI N, k x * Jf (x_1.1 - x.1) x.2 x_1.2 * k x_1 ≤ ∑ x ∈ MI N, ∑ x_1 ∈ MI N, k x * (2 * HZ 0 (x_1.1 - x.1) x.2 x_1.2) * k x_1 + 2 * ∑ i ∈ MI N, ∑ i_1 ∈ MI N, t i_1 * (HZ 0 (i_1.1 - i.1) i.2 i_1.2 * k i) + 2 * ∑ i ∈ MI N, t i * ∑ i_1 ∈ MI N, HZ 0 (i_1.1 - i.1) i.2 i_1.2 * k i_1 + 4 * ∑ m ∈ MI N, t m * t m
  linarith only [a, b, c]
end A
end
noncomputable section
open MeasureTheory Finset Real Filter Topology Function
open scoped BigOperators
namespace A
open Numerics
/-! # Cluster variables, orbitals, and their products with the fields -/
def key (i : ℕ) := bd 6 (kcd i)
def KJ (i : ℕ) : Fin 3 → ℕ := fun k => kJ i k
def KN (i : ℕ) : Fin 3 → ℕ := fun k => kn i k
lemma kc_eq (i) : kc i = enc (key i) := bxc_eq 6 _
lemma key6 (i) : key i ∈ bx 6 := bd_mem ..
def xb (a : Z3) (i : ℕ) := lf (a + key i) (cs (KN i))
def vec (a : Z3) : (ℕ → ℝ) →ₗ[ℝ] B P := ∑ i ∈ range nm, (LinearMap.proj i).smulRight (xb a i)
lemma vec_eq (a c) : vec a c = ∑ i ∈ range nm, c i • xb a i := by simp [vec]
def Good (L K : ℕ) (a : Z3) := ∀ c ∈ bx K, a + c ∈ bx L
lemma Good.add {L a R} (h : Good L 11 a) (k : R ∈ bx 5) : Good L 6 (a + R) := fun c hc => add_assoc a R c ▸ h _ (add_bx k hc)
lemma Good.six {L a} (h : Good L 11 a) : Good L 6 a := fun c hc => h _ (bx_mono hc)
def sv (R : Z3) (c : ℕ → ℝ) (j : ℕ) := if sh (ng (enc R)) j < nm then c (sh (ng (enc R)) j) else 0
def ov (R : Z3) (c : ℕ → ℝ) (j : ℕ) := ot (enc R) j * c j
variable [FF]
lemma nm_nv {i} (h : i ∈ range nm) : i < nv := (mem_range.1 h).trans_le f_key.1
lemma look_iff {c j} (h : c ∈ bx 11) (hj : j < nv) (J : Fin 3 → ℕ) : look (enc c) (J 0) (J 1) (J 2) = j ↔ key j = c ∧ KJ j = J := by
  refine ⟨fun e => ?_, by rintro ⟨rfl, rfl⟩; rw [← kc_eq]; /-> h : key j ∈ bx 11  ⊢ look (kc j) (KJ j 0) (KJ j 1) (KJ j 2) = j -/ exact f_key.2.1 j hj⟩
  --> e : look (enc c) (J 0) (J 1) (J 2) = j  ⊢ key j = c ∧ KJ j = J
  rw [← enc_inj (key6 j) h, ← kc_eq, funext_iff, all3]
  --> ⊢ kc j = enc c ∧ KJ j 0 = J 0 ∧ KJ j 1 = J 1 ∧ KJ j 2 = J 2
  simp only [look, ite_eq_iff, hj.ne', and_false, or_false] at e
  obtain ⟨a, b⟩ := e; rcases b with ⟨b, c⟩; rw [if_pos b, c] at a; /-> h : c✝ ∈ bx 11;  a : j < nv ∧ kc j = enc c✝ ∧ kJ j 0 = J 0 ∧ kJ j 1 = J 1 ∧ kJ j 2 = J 2;  b : outb 6 (enc c✝) = 0;  c : idx (ibx 6 (enc c✝)) (J 0) (J 1) (J 2) = j  ⊢ kc j = enc c✝ ∧ KJ j 0 = J 0 ∧ KJ j 1 = J 1 ∧ KJ j 2 = J 2 -/ exact a.2
lemma sh_iff {R j} (h : R ∈ bx 5) (i) (hj : j < nv) : sh (enc R) i = j ↔ key j = key i + R ∧ KJ j = KJ i := by
  rw [sh, sht, i5, ex_bxc h, sh0, kc_eq, ad_enc (key6 i) h]; /-> ⊢ look (enc (key i + R)) (kJ i 0) (kJ i 1) (kJ i 2) = j ↔ key j = key i + R ∧ KJ j = KJ i -/ exact look_iff (add_bx (key6 i) h) hj (KJ i)
lemma sh_inv {R i j} (h : R ∈ bx 5) (hi : i < nv) (hj : j < nv) : sh (ng (enc R)) j = i ↔ sh (enc R) i = j := by
  rw [ng_enc h, sh_iff h i hj, sh_iff (neg_bx.2 h) j hi, eq_add_neg_iff_add_eq, eq_comm, eq_comm (a := KJ i)]
lemma sh_sum {M} [AddCommMonoid M] {R n} (h : R ∈ bx 5) (hn : n ≤ nv) (f : ℕ → Z3 → (Fin 3 → ℕ) → M) :
    ∑ j ∈ range n, (if sh (ng (enc R)) j < n then f (sh (ng (enc R)) j) (key j) (KJ j) else 0) = ∑ i ∈ range n, if sh (enc R) i < n then f i (R + key i) (KJ i) else 0 := by
  trans ∑ j ∈ range n, ∑ i ∈ range n, if sh (ng (enc R)) j = i then f i (key j) (KJ j) else 0; /-> ⊢ … = ∑ j ∈ range n, ∑ i ∈ range n, if sh (ng (enc R)) j = i then f i (key j) (KJ j) else 0 -/ simp only [sum_ite_eq, mem_range]
  --> ⊢ (∑ j ∈ range n, ∑ i ∈ range n, if sh (ng (enc R)) j = i then f i (key j) (KJ j) else 0) = …
  trans ∑ i ∈ range n, ∑ j ∈ range n, if sh (enc R) i = j then f i (R + key i) (KJ i) else 0; swap; /-> ⊢ (∑ i ∈ range n, ∑ j ∈ range n, if sh (enc R) i = j then f i (R + key i) (KJ i) else 0) = … -/ simp only [sum_ite_eq, mem_range]
  --> ⊢ … = ∑ i ∈ range n, ∑ j ∈ range n, if sh (enc R) i = j then f i (R + key i) (KJ i) else 0
  rw [sum_comm]; refine sum_congr rfl fun i hi => sum_congr rfl fun j hj => ?_
  --> i : ℕ;  hi : i ∈ range n;  j : ℕ;  hj : j ∈ range n
  --> ⊢ (if sh (ng (enc R)) j = i then f i (key j) (KJ j) else 0) = …
  rw [mem_range] at hi hj
  --> hi : i < n;  hj : j < n
  refine if_ctx_congr (sh_inv h (hi.trans_le hn) (hj.trans_le hn)) (fun e => ?_) fun _ => rfl
  --> e : sh (enc R) i = j  ⊢ f i (key j) (KJ j) = f i (R + key i) (KJ i)
  obtain ⟨a, b⟩ := (sh_iff h i (hj.trans_le hn)).1 e; /-> a : key j = key i + R;  b : KJ j = KJ i -/ rw [a, b, add_comm]
lemma KJ_eq {i} (h : i ∈ range nm) : KJ i = fun k => KN i k + 2 := funext fun k => (Nat.sub_add_cancel ((f_key.2.2.1 i (mem_range.1 h)).2.1 k k.2)).symm
lemma look_m {c j} (h : c ∈ bx 6) (hj : j ∈ range nm) (n : Fin 3 → ℕ) : look (enc c) (n 0 + 2) (n 1 + 2) (n 2 + 2) = j ↔ key j = c ∧ KN j = n := by
  rw [look_iff (bx_mono h) (nm_nv hj) fun k => n k + 2, KJ_eq hj]; /-> ⊢ (key j = c ∧ (fun k => KN j k + 2) = fun k => n k + 2) ↔ key j = c ∧ KN j = n -/ simp [funext_iff]
lemma key_inj {i j} (hi : i ∈ range nm) (hj : j ∈ range nm) (a : key i = key j) (b : KN i = KN j) : i = j :=
  ((look_m (key6 j) hi _).2 ⟨a, b⟩).symm.trans ((look_m (key6 j) hj _).2 ⟨rfl, rfl⟩)
lemma I_lf1 (L c f) : I (mu L) (lf c f) = if c ∈ bx L then I3 f else 0 := by simpa [show loc c 1 = 1 from rfl] using I_lf L c f 1
lemma I_xb (L a b i j) : I (mu L) (xb a i * xb b j) = if a + key i = b + key j ∧ KN i = KN j then if a + key i ∈ bx L then 1 else 0 else 0 := by
  rw [xb, xb, lf_mul, apply_ite (I _), I_lf1, cs_on, map_zero]; /-> ⊢ (if a + key i = b + key j then if a + key i ∈ bx L then if KN i = KN j then 1 else 0 else 0 else 0) = … -/ grind
lemma I_vec0 (L a c e) : I (mu L) (vec a c * vec a e) = ∑ i ∈ range nm, if a + key i ∈ bx L then c i * e i else 0 := by
  rw [vec_eq, vec_eq, sum_mul_sum, map_sum]; congr! 1 with i hi
  --> i : ℕ;  hi : i ∈ range nm
  --> ⊢ (I (mu L)) (∑ j ∈ range nm, c i • xb a i * e j • xb a j) = if a + key i ∈ bx L then c i * e i else 0
  rw [map_sum, sum_eq_single_of_mem i hi fun j hj k => by have := key_inj hi hj; simp [I_xb]; grind]; /-> ⊢ (I (mu L)) (c i • xb a i * e i • xb a i) = if a + key i ∈ bx L then c i * e i else 0 -/ simp [I_xb, mul_comm]
lemma I_vec_le (L a c) : I (mu L) (vec a c * vec a c) ≤ ∑ i ∈ range nm, c i ^ 2 := by
  rw [I_vec0]; gcongr; /-> i : ℕ;  a✝ : i ∈ range nm  ⊢ (if a + key i ∈ bx L then c i * c i else 0) ≤ c i ^ 2 -/ split_ifs <;> simp [sq, mul_self_nonneg]
lemma I_vec {L a} (h : Good L 6 a) (c e) : I (mu L) (vec a c * vec a e) = ∑ i ∈ range nm, c i * e i := by simp [I_vec0, h _ (key6 _)]
lemma vec_shift {R} (h : R ∈ bx 5) (a c) : vec (a + R) c = vec a (sv R c) + vec (a + R) (ov R c) := by
  simp only [vec_eq, sv, ite_smul, zero_smul]
  --> ⊢ ∑ i ∈ range nm, c i • xb (a + R) i = (∑ i ∈ range nm, if sh (ng (enc R)) i < nm then c (sh (ng (enc R)) i) • xb a i else 0) + ∑ i ∈ range nm, ov R c i • xb (a + R) i
  have := sh_sum h f_key.1 fun i k J => c i • lf (a + k) (cs fun k => J k - 2)
  --> this : (∑ j ∈ range nm, if sh (ng (enc R)) j < nm then c (sh (ng (enc R)) j) • (lf (a + key j)) (cs fun k => KJ j k - 2) else 0) = ∑ i ∈ range nm, if sh (enc R) i < nm then c i • (lf (a + (R + key i))) (cs fun k => KJ i k - 2) else 0
  simp only [show ∀ i, (fun k => KJ i k - 2) = KN i from fun _ => rfl, ← add_assoc, ← xb.eq_1] at this
  --> this : (∑ x ∈ range nm, if sh (ng (enc R)) x < nm then c (sh (ng (enc R)) x) • xb a x else 0) = ∑ x ∈ range nm, if sh (enc R) x < nm then c x • xb (a + R) x else 0
  rw [this, ← sum_add_distrib]; refine sum_congr rfl fun i _ => ?_
  --> i : ℕ;  x✝ : i ∈ range nm
  --> ⊢ c i • xb (a + R) i = (if sh (enc R) i < nm then c i • xb (a + R) i else 0) + ov R c i • xb (a + R) i
  rw [ov, ot]; /-> ⊢ c i • xb (a + R) i = … + ((if sh (enc R) i < nm then 0 else 1) * c i) • xb (a + R) i -/ split_ifs <;> simp
lemma I_vec2 {L a R} (h : Good L 6 a) (k : R ∈ bx 5) (m n) : I (mu L) (vec a (pd m) * vec (a + R) (pd n)) = OV (enc R) m n := by
  rw [vec_shift k, mul_add, map_add, I_vec h]; refine add_eq_left.2 ?_
  --> ⊢ (I (mu L)) ((vec a) (pd m) * (vec (a + R)) (ov R (pd n))) = 0
  simp only [vec_eq, sum_mul_sum, map_sum]; refine sum_eq_zero fun i hi => sum_eq_zero fun j hj => ?_
  --> i : ℕ;  hi : i ∈ range nm;  j : ℕ;  hj : j ∈ range nm
  --> ⊢ (I (mu L)) (pd m i • xb a i * ov R (pd n) j • xb (a + R) j) = 0
  rw [smul_mul_smul_comm, map_smul, I_xb]
  --> ⊢ ((pd m i * ov R (pd n) j) • if a + key i = a + R + key j ∧ KN i = KN j then if a + key i ∈ bx L then 1 else 0 else 0) = 0
  by_cases e : a + key i = a + R + key j ∧ KN i = KN j
  --> e : a + key i = a + R + key j ∧ KN i = KN j
  · have := (sh_iff k j (nm_nv hi)).2 ⟨by linear_combination e.1, by rw [KJ_eq hi, KJ_eq hj, e.2]⟩
    --> this : sh (enc R) j = i
    simp [ov, ot, this, mem_range.1 hi]
  --> e : ¬(a + key i = a + R + key j ∧ KN i = KN j)
  · simp [if_neg e]
lemma xg_grid : Grid S2 (· / 131072) := ⟨fun a b h => by dsimp; gcongr, by simp, by norm_num [f_S.2]⟩
def gZ (o a : ℕ) := step S2 (· / 131072) (gz o a)
def gW (o a : ℕ) := gZ o (a % nz) * raw (a / nz + 2)
lemma xg_int (v i j) : I m1 (step S2 (· / 131072) v * (raw (i + 2) * raw (j + 2))) = ∑ s ∈ range S2, v s * (PW i j (s + 1) - PW i j s) := by
  rw [xg_grid.int]; /-> ⊢ ∑ s ∈ range S2, v s * (pr (i + 2) (j + 2) (↑(s + 1) / 131072) - pr (i + 2) (j + 2) (↑s / 131072)) = … -/ exact sum_congr rfl fun _ _ => rfl
lemma A2_eq (o a b) : (if a ≤ b then A2 o a b else A2 o b a) = I m1 (gW o a * gW o b) := by
  have k (a b) (h : a ≤ b) : A2 o a b = I m1 (gW o a * gW o b) := by rw [gW, gW, mul_mul_mul_comm, gZ, gZ, xg_grid.mul, xg_int, A2, if_pos h]
  split_ifs with h; exact k _ _ h; /-> h : ¬a ≤ b  ⊢ A2 o b a = (I m1) (gW o a * gW o b) -/ rw [k _ _ (by omega), mul_comm]
def FC (r : ℕ) (c : Z3) := ∑ z ∈ mb (nz * md (enc c)), Ct r (enc c) (z 0) (z 1) (z 2) • ten fun k => gW (off 2 (enc c) k) (z k)
lemma FC_ten (r c g) : I3 (FC r c * ten g) = ∑ d ∈ range (nz * md (enc c)), I m1 (gW (off 2 (enc c) 2) d * g 2) * ∑ b ∈ range (nz * md (enc c)),
    I m1 (gW (off 2 (enc c) 1) b * g 1) * ∑ a ∈ range (nz * md (enc c)), I m1 (gW (off 2 (enc c) 0) a * g 0) * Ct r (enc c) a b d := by
  simp only [FC, sum_mul, map_sum, smul_mul_assoc, map_smul, ten_mul, I_ten]
  --> ⊢ ∑ x ∈ mb (nz * md (enc c)), Ct r (enc c) (x 0) (x 1) (x 2) • ∏ k, (I m1) (gW (off 2 (enc c) ↑k) (x k) * g k) = …
  exact sep _ _ fun k a => I m1 (gW (off 2 (enc c) k) a * g k)
lemma FN_eq (r c) : I3 (FC r c * FC r c) = FN r (enc c) := by
  nth_rw 2 [FC]; rw [mul_sum, map_sum, sum_mb]; simp only [mul_smul_comm, map_smul, FC_ten, FN, A2_eq]; rfl
def cof (F : Z3 → B P) (i : ℕ) := if key i ∈ bx 2 then I3 (F (key i) * cs (KN i)) else 0
lemma FI_eq (r) : cof (FC r) = FI r := by
  ext i; simp only [cof, FI, kc_eq, outb_enc 2 (key6 i)]; split_ifs with h; swap; /-> i : ℕ;  h : key i ∉ bx 2  ⊢ 0 = 0 -/ rfl
  --> i : ℕ;  h : key i ∈ bx 2
  --> ⊢ I3 (FC r (key i) * cs (KN i)) = ∑ x ∈ range (nz * md (enc (key i))), A1 (off 2 (enc (key i)) 2) (x % nz) (x / nz) (kn i 2) * ∑ x_1 ∈ range (nz * md (enc (key i))), A1 (off 2 (enc (key i)) 1) (x_1 % nz) (x_1 / nz) (kn i 1) * F1 r (ibx 2 (enc (key i))) (kn i 0) x_1 x
  have this (o a n) : I m1 (gW o a * raw (n + 2)) = A1 o (a % nz) (a / nz) n := by rw [gW, mul_assoc, gZ, xg_int, A1]
  simp only [cs, FC_ten, F1, ex_bxc h, this]; rfl
lemma raw2 : raw 2 = 1 := by ext; /-> x✝ : ℝ  ⊢ (raw 2) x✝ = 1 x✝ -/ simp [raw, trig, am, fr, ph]
lemma xs_int (v n) : I m1 (step S1 xs v * raw n) = ∑ s ∈ range S1, v s * RW 2 n s := by
  rw [← one_mul (raw n), ← raw2, xs_grid.int]; /-> ⊢ ∑ s ∈ range S1, v s * (pr 2 n (xs (s + 1)) - pr 2 n (xs s)) = ∑ s ∈ range S1, v s * RW 2 n s -/ exact sum_congr rfl fun _ _ => rfl
lemma PI_eq : cof PF = PI := by
  ext i; /-> i : ℕ  ⊢ cof PF i = PI i -/ simp only [cof, PI, kc_eq, outb_enc 2 (key6 i), PF, cs, sum_mul, map_sum, smul_mul_assoc, map_smul, ten_mul, I_ten, xs_int, P1, prod_range, KN, smul_eq_mul]
lemma PN_eq (c) : I3 (PF c * PF c) = PN (enc c) := by
  have this (v) := xs_int v 2; simp only [raw2, mul_one] at this
  --> this : ∀ (v : ℕ → ℝ), (I m1) (step S1 xs v) = ∑ s ∈ range S1, v s * RW 2 2 s
  simp only [PF, sum_mul, smul_mul_assoc, map_sum, map_smul]
  --> ⊢ ∑ x ∈ range NF, cq (enc c) x • I3 ((ten fun k => step S1 xs (gp x (off 5 (enc c) ↑k))) * ∑ t ∈ range NF, cq (enc c) t • ten fun k => step S1 xs (gp t (off 5 (enc c) ↑k))) = PN (enc c)
  simp only [mul_sum _ _ (ten _), mul_smul_comm, map_sum, map_smul, ten_mul, I_ten, xs_grid.mul, this, PN, P2, prod_range, smul_eq_mul]
def fC (m : ℕ) (c : Z3) := ∑ z ∈ mb nz, fz m z • ten fun k => gZ (off 2 (enc c) k) (z k)
def pC (r : ℕ) (c : Z3) := ∑ n ∈ mb (md (enc c)), pl r (look (enc c) (n 0 + 2) (n 1 + 2) (n 2 + 2)) • cs n
def glue (a : Z3) (F : Z3 → B P) := ∑ c ∈ bx 2, lf (a + c) (F c)
lemma glue_mul (a F G) : glue a F * glue a G = glue a fun c => F c * G c := by
  rw [glue, glue, sum_mul_sum]; /-> ⊢ ∑ i ∈ bx 2, ∑ j ∈ bx 2, (lf (a + i)) (F i) * (lf (a + j)) (G j) = glue a fun c => F c * G c -/ simp +contextual [lf_mul, glue]
lemma vec_glue (a r) (hr : r < NP + 1) : vec a (pd r) = glue a (pC r) := by
  trans ∑ i ∈ range nm, ∑ c ∈ bx 2, ∑ n ∈ mb (md (enc c)), if key i = c ∧ KN i = n then pd r i • lf (a + c) (cs n) else 0
  --> ⊢ (vec a) (pd r) = ∑ i ∈ range nm, ∑ c ∈ bx 2, ∑ n ∈ mb (md (enc c)), if key i = c ∧ KN i = n then pd r i • (lf (a + c)) (cs n) else 0
  · rw [vec_eq]; congr! 1 with i hi
    --> i : ℕ;  hi : i ∈ range nm  ⊢ pd r i • xb a i = …
    rcases (f_key.2.2.1 i (mem_range.1 hi)).2.2 r hr with h | h; /-> h : pd r i = 0 -/ simp [h]
    --> h : outb 2 (kc i) = 0 ∧ ∀ k < 3, kn i k < md (kc i)
    rw [kc_eq, outb_enc 2 (key6 i)] at h
    --> h : key i ∈ bx 2 ∧ ∀ k < 3, kn i k < md (enc (key i))
    simp [ite_and, h.1, xb, show KN i ∈ mb (md (enc (key i))) by simpa [mb, KN] using fun k : Fin 3 => h.2 k k.2]
  --> ⊢ (∑ i ∈ range nm, ∑ c ∈ bx 2, ∑ n ∈ mb (md (enc c)), if key i = c ∧ KN i = n then pd r i • (lf (a + c)) (cs n) else 0) = glue a (pC r)
  rw [sum_comm, glue]; congr! 1 with c hc; rw [sum_comm, pC, map_sum]; congr! 1 with n
  --> c : Z3;  hc : c ∈ bx 2;  n : Fin 3 → ℕ;  a✝ : n ∈ mb (md (enc c))
  --> ⊢ (∑ x ∈ range nm, if key x = c ∧ KN x = n then pd r x • (lf (a + c)) (cs n) else 0) = (lf (a + c)) (pl r (look (enc c) (n 0 + 2) (n 1 + 2) (n 2 + 2)) • cs n)
  rw [sum_congr rfl fun i hi => if_congr (look_m (bx_mono hc) hi n).symm rfl rfl]; /-> ⊢ (∑ i ∈ range nm, if look (enc c) (n 0 + 2) (n 1 + 2) (n 2 + 2) = i then pd r i • (lf (a + c)) (cs n) else 0) = … -/ simp [pl, apply_ite (lf _)]
lemma fp_eq (m r c) : fC m c * pC r c = ∑ z ∈ mb (nz * md (enc c)), (fd m (z 0 % nz) (z 1 % nz) (z 2 % nz) *
    pl r (look (enc c) (z 0 / nz + 2) (z 1 / nz + 2) (z 2 / nz + 2))) • ten fun k => gW (off 2 (enc c) k) (z k) := by
  rw [fC, pC, sum_mul_sum, ← sum_product']; symm
  --> ⊢ (∑ z ∈ mb (nz * md (enc c)), …) = ∑ x ∈ mb nz ×ˢ mb (md (enc c)), (fz m x.1 • ten fun k => gZ (off 2 (enc c) ↑k) (x.1 k)) * pl r (look (enc c) (x.2 0 + 2) (x.2 1 + 2) (x.2 2 + 2)) • cs x.2
  refine sum_nbij' (fun z => (fun k => z k % nz, fun k => z k / nz)) (fun p k => p.1 k + nz * p.2 k) ?_ ?_ (by simp [Nat.mod_add_div]) ?_ fun _ _ => by rw [smul_mul_smul_comm, cs, ten_mul]; /-> x✝¹ : Fin 3 → ℕ;  x✝ : x✝¹ ∈ mb (nz * md (enc c))  ⊢ (long) -/ rfl
  --> ⊢ ∀ a ∈ mb (nz * md (enc c)), (fun k => a k % nz, fun k => a k / nz) ∈ mb nz ×ˢ mb (md (enc c))
  all_goals simp only [mb, mem_product, Fintype.mem_piFinset, mem_range]
  --> ⊢ ∀ (a : Fin 3 → ℕ), (∀ (a_1 : Fin 3), a a_1 < nz * md (enc c)) → (∀ (a_2 : Fin 3), a a_2 % nz < nz) ∧ ∀ (a_2 : Fin 3), a a_2 / nz < md (enc c)
  · exact fun z h => ⟨fun k => Nat.mod_lt _ (Nat.pos_of_lt_mul_right (h k)), fun k => Nat.div_lt_of_lt_mul (h k)⟩
  --> ⊢ ∀ (a : (Fin 3 → ℕ) × (Fin 3 → ℕ)), ((∀ (a_1 : Fin 3), a.1 a_1 < nz) ∧ ∀ (a_1 : Fin 3), a.2 a_1 < md (enc c)) → ∀ (a_2 : Fin 3), a.1 a_2 + nz * a.2 a_2 < nz * md (enc c)
  · exact fun p h k => by nlinarith [h.1 k, h.2 k]
  --> ⊢ ∀ (a : (Fin 3 → ℕ) × (Fin 3 → ℕ)), ((∀ (a_1 : Fin 3), a.1 a_1 < nz) ∧ ∀ (a_1 : Fin 3), a.2 a_1 < md (enc c)) → (fun k => (a.1 k + nz * a.2 k) % nz, fun k => (a.1 k + nz * a.2 k) / nz) = a
  · intro p h; /-> p : (Fin 3 → ℕ) × (Fin 3 → ℕ);  h : (∀ (a : Fin 3), p.1 a < nz) ∧ ∀ (a : Fin 3), p.2 a < md (enc c)  ⊢ (fun k => (p.1 k + nz * p.2 k) % nz, fun k => (p.1 k + nz * p.2 k) / nz) = p -/ simp [Nat.mod_eq_of_lt (h.1 _), Nat.add_mul_div_left _ _ (Nat.zero_lt_of_lt (h.1 0)), Nat.div_eq_of_lt (h.1 _)]
lemma FC_lt {m} (h : m < NP) (a) : glue a (FC m) = -(glue a (fC m) * vec a (pd NP)) := by
  rw [vec_glue _ _ (by omega), glue_mul]; /-> ⊢ glue a (FC m) = -glue a fun c => fC m c * pC NP c -/ simp only [glue, fp_eq, FC, Ct, if_pos h, neg_smul, sum_neg_distrib, map_neg]
lemma FC_top (a) : glue a (FC NP) = ∑ m ∈ range NP, glue a (fC m) * vec a (pd m) := by
  rw [sum_congr rfl fun m h => by rw [vec_glue _ _ (by simp at h; omega), glue_mul]]
  --> ⊢ glue a (FC NP) = ∑ m ∈ range NP, glue a fun c => fC m c * pC m c
  simp only [glue]; rw [sum_comm]; congr! 1; rw [← map_sum]; congr 1
  --> a✝ : x✝ ∈ bx 2  ⊢ FC NP x✝ = ∑ x ∈ range NP, fC x x✝ * pC x x✝
  simp only [fp_eq, FC, Ct, lt_irrefl, if_false, sum_smul]; /-> ⊢ (∑ x ∈ mb (nz * md (enc x✝)), ∑ i ∈ range NP, (fd i (x 0 % nz) (x 1 % nz) (x 2 % nz) * pl i (look (enc x✝) (x 0 / nz + 2) (x 1 / nz + 2) (x 2 / nz + 2))) • ten fun k => gW (off 2 (enc x✝) ↑k) (x k)) = ∑ x ∈ range NP, ∑ z ∈ mb (nz * md (enc x✝)), (fd x (z 0 % nz) (z 1 % nz) (z 2 % nz) * pl x (look (enc x✝) (z 0 / nz + 2) (z 1 / nz + 2) (z 2 / nz + 2))) • ten fun k => gW (off 2 (enc x✝) ↑k) (z k) -/ exact sum_comm
lemma fC_err {r} (h : r < NP + 1) (L a m) : I (mu L) (((fB m).tr a - glue a (fC m)) * vec a (pd r) * (((fB m).tr a - glue a (fC m)) * vec a (pd r))) ≤ Lip * JJ OO m m * pn r := by
  have p := (sq_nonneg _).trans (@fB_lip _ m 0 0 (by simp))
  --> p : 0 ≤ Lip * JJ OO m m
  grw [pn, ← I_vec_le L a, ← smul_eq_mul _ (I _ _), ← map_smul]
  --> ⊢ … ≤ (I (mu L)) ((Lip * JJ OO m m) • ((vec a) (pd r) * (vec a) (pd r)))
  refine I_mono _ fun x => ?_
  --> x : P
  --> ⊢ (((fB m).tr a - glue a (fC m)) * (vec a) (pd r) * (((fB m).tr a - glue a (fC m)) * (vec a) (pd r))) x ≤ ((Lip * JJ OO m m) • ((vec a) (pd r) * (vec a) (pd r))) x
  simp only [mul_ap, smul_ap, sub_ap, vec_glue _ _ h, glue, lf_sum, tr_ap]; generalize x - pt a = x
  split_ifs with k; swap; /-> k : rd x ∉ bx 2  ⊢ ((fB m) x - 0) * 0 * (((fB m) x - 0) * 0) ≤ Lip * JJ OO m m * (0 * 0) -/ simp
  --> k : rd x ∈ bx 2
  --> ⊢ ((fB m) x - (fC m (rd x)) (x - pt (rd x) + hf)) * (pC r (rd x)) (x - pt (rd x) + hf) * (((fB m) x - (fC m (rd x)) (x - pt (rd x) + hf)) * (pC r (rd x)) (x - pt (rd x) + hf)) ≤ Lip * JJ OO m m * ((pC r (rd x)) (x - pt (rd x) + hf) * (pC r (rd x)) (x - pt (rd x) + hf))
  rw [mul_mul_mul_comm, ← sq]; refine mul_le_mul_of_nonneg_right ?_ (mul_self_nonneg _)
  --> ⊢ ((fB m) x - (fC m (rd x)) (x - pt (rd x) + hf)) ^ 2 ≤ Lip * JJ OO m m
  choose s _ a e using fun k => xg_grid.ap ((@rd_eq x _).1 rfl k)
  --> s : Fin 3 → ℕ;  h✝ : ∀ (k : Fin 3), s k < S2
  --> a : ∀ (k : Fin 3), ↑(s k) / 131072 ≤ (x - pt (rd x) + hf) k ∧ (x - pt (rd x) + hf) k < ↑(s k + 1) / 131072
  --> e : ∀ (k : Fin 3) (v : ℕ → ℝ), (step S2 (fun x => ↑x / 131072) v) ((x - pt (rd x) + hf) k) = v (s k)
  refine le_of_eq_of_le ?_ (@fB_lip _ m x (fun k => (s k + 1 / 2) / 131072 - 1 / 2 + pt (rd x) k) fun k => ?_)
  --> ⊢ … = ((fB m) x - (fB m) fun k => (↑(s k) + 1 / 2) / 131072 - 1 / 2 + pt (rd x) k) ^ 2
  · simp only [fC, fB_ap, sum_ap, smul_ap, ten_ap, gZ, e]; /-> ⊢ (∑ z ∈ mb nz, fz m z * gs bef (x - zv z) - ∑ i ∈ mb nz, fz m i * ∏ x_1, gz (off 2 (enc (rd x)) ↑x_1) (i x_1) (s x_1)) ^ 2 = (∑ z ∈ mb nz, fz m z * gs bef (x - zv z) - ∑ z ∈ mb nz, fz m z * gs bef ((fun k => …) - zv z)) ^ 2 -/ simp [gs_prod, gz, off_real k, zv]
  --> k : Fin 3  ⊢ |(x - fun k => (↑(s k) + 1 / 2) / 131072 - 1 / 2 + pt (rd x) k) k| ≤ 1 / 262144
  · have := a k; simp only [Pi.sub_apply, Pi.add_apply, hf] at this ⊢; push_cast at this; rw [abs_le]; /-> this : ↑(s k) / 131072 ≤ x k - pt (rd x) k + 1 / 2 ∧ x k - pt (rd x) k + 1 / 2 < (↑(s k) + 1) / 131072  ⊢ -(1 / 262144) ≤ x k - ((↑(s k) + 1 / 2) / 131072 - 1 / 2 + pt (rd x) k) ∧ x k - ((↑(s k) + 1 / 2) / 131072 - 1 / 2 + pt (rd x) k) ≤ 1 / 262144 -/ constructor <;> linarith only [this.1, this.2]
namespace St
variable (s : St)
lemma G_vec (a c) : s.G (vec a c) (vec a c) ≤ 2 * ∑ i ∈ range nm, c i ^ 2 := by grw [s.G_le, I_vec_le]
def gm (a : Z3) (M : ℕ → ℕ → ℝ) := ∑ i ∈ range nm, ∑ j ∈ range nm, M i j * s.G (xb a i) (xb a j)
def gd (a : Z3) (d : ℕ → ℝ) := ∑ i ∈ range nm, d i * s.G (xb a i) (xb a i)
lemma gm_out (a) (c e : ℕ → ℝ) : s.gm a (fun i j => c i * e j) = s.G (vec a c) (vec a e) := by
  rw [gm, sum_comm]; simp [vec_eq, mul_sum]; congr! 2; /-> x✝¹ : ℕ;  a✝¹ : x✝¹ ∈ range nm;  x✝ : ℕ;  a✝ : x✝ ∈ range nm  ⊢ c x✝ * e x✝¹ * (s.G (xb a x✝)) (xb a x✝¹) = e x✝¹ * (c x✝ * (s.G (xb a x✝)) (xb a x✝¹)) -/ ring
lemma gm_add (a M K) : s.gm a (fun i j => M i j + K i j) = s.gm a M + s.gm a K := by simp [gm, add_mul, sum_add_distrib]
lemma gm_sub (a M K) : s.gm a (fun i j => M i j - K i j) = s.gm a M - s.gm a K := by simp [gm, sub_mul]
lemma gm_mul (a c M) : s.gm a (fun i j => c * M i j) = c * s.gm a M := by simp only [gm, mul_sum, mul_assoc]
lemma gm_sum {ι} (t : Finset ι) (a) (M : ι → ℕ → ℕ → ℝ) : s.gm a (fun i j => ∑ r ∈ t, M r i j) = ∑ r ∈ t, s.gm a (M r) := by
  induction t using Finset.cons_induction; simp [gm]; /-> a✝¹ : ι;  h✝ : a✝¹ ∉ s✝;  a✝ : (s.gm a fun i j => ∑ r ∈ s✝, M r i j) = ∑ r ∈ s✝, s.gm a (M r)  ⊢ (s.gm a fun i j => ∑ r ∈ cons a✝¹ s✝ h✝, M r i j) = ∑ r ∈ cons a✝¹ s✝ h✝, s.gm a (M r) -/ simp [gm_add, *]
lemma gm_diag (a) (d : ℕ → ℝ) : s.gm a (fun i j => if i = j then d i else 0) = s.gd a d := sum_congr rfl fun i h => by simp [h]
lemma G_ov (a R m) : ∀ c, c = CV (enc R) m → s.G (vec a (ov R c)) (vec a (ov R c)) ≤ (∑ i ∈ range nm, ov R c i ^ 2) * s.gd a (oa (enc R)) := by
  intro c hc
  --> c : ℕ → ℝ;  hc : c = CV (enc R) m
  have z (i) (h : ∑ r ∈ range (NP + 1), |pd r i| = 0) : c i = 0 := by
    rw [hc, CV, ite_eq_left_iff]
    --> ⊢ ¬«on» 0 (enc R) = 0 → ∑ n ∈ range (NP + 1), CWt (i5 (enc R)) m n * pd n i = 0
    exact fun _ => sum_eq_zero fun r k => mul_eq_zero_of_right _ (abs_eq_zero.1 ((sum_eq_zero_iff_of_nonneg fun _ _ => abs_nonneg _).1 h r k))
  have m (r : ℝ) (Z) : r * s.D Z = s.D (r • Z) := by simp
  simp only [gd, G_def, m, ← map_sum s.D]; refine s.D_mono fun i x => ?_
  --> i : Fin s.N;  x : Fin s.N → P
  --> ⊢ ((s.aa ((vec a) (ov R c)) * s.aa ((vec a) (ov R c))) i) x ≤ (((∑ i ∈ range nm, ov R c i ^ 2) • ∑ x ∈ range nm, oa (enc R) x • (s.aa (xb a x) * s.aa (xb a x))) i) x
  simp only [vec_eq, map_sum, map_smul, Pi.smul_apply, Pi.mul_apply, Finset.sum_apply, smul_ap, mul_ap, sum_ap]; simp only [← sq]
  --> ⊢ (∑ i_1 ∈ range nm, ov R c i_1 * (s.aa (xb a i_1) i) x) ^ 2 ≤ (∑ i ∈ range nm, ov R c i ^ 2) * ∑ x_1 ∈ range nm, oa (enc R) x_1 * (s.aa (xb a x_1) i) x ^ 2
  refine sum_sq_le_sum_mul_sum_of_sq_eq_mul _ (fun _ _ => sq_nonneg _) (fun _ _ => by unfold oa ot ac; positivity) fun j _ => ?_
  --> j : ℕ;  x✝ : j ∈ range nm
  --> ⊢ (ov R c j * (s.aa (xb a j) i) x) ^ 2 = ov R c j ^ 2 * (oa (enc R) j * (s.aa (xb a j) i) x ^ 2)
  simp only [ov, oa, ot, ac]; /-> ⊢ ((if sh (enc R) j < nm then 0 else 1) * c j * (s.aa (xb a j) i) x) ^ 2 = ((if sh (enc R) j < nm then 0 else 1) * c j) ^ 2 * (((if sh (enc R) j < nm then 0 else 1) * if ∑ r ∈ range (NP + 1), |pd r j| = 0 then 0 else 1) * (s.aa (xb a j) i) x ^ 2) -/ split_ifs <;> first | ring1 | (rw [z j ‹_›]; ring1)
def r2 (a c : Z3) := s.Nc 1 (a + c) - s.gd a fun i => if key i = c then 1 else 0
lemma rem2 (a F y) (z : ℝ) (l : Z3 → ℝ) (hl : ∀ c ∈ bx 2, 0 < l c) :
    z * s.G (vec a (cof F)) y - (∑ c ∈ bx 2, (z / 2) ^ 2 / l c * (I3 (F c * F c) - ∑ i ∈ range nm, if kc i = enc c then cof F i ^ 2 else 0)) * s.G y y -
      ∑ c ∈ bx 2, l c * s.r2 a c ≤ z * s.G (glue a F) y := by
  have : vec a (cof F) = ∑ c ∈ bx 2, ∑ i ∈ range nm with key i = c, I3 (F c * cs (KN i)) • lf (a + c) (cs (KN i)) := by
    simp only [sum_filter]; rw [sum_comm]; /-> ⊢ (vec a) (cof F) = ∑ y ∈ range nm, ∑ x ∈ bx 2, if key y = x then I3 (F x * cs (KN y)) • (lf (a + x)) (cs (KN y)) else 0 -/ simp [vec_eq, cof, xb]
  simp only [this, glue, map_sum, map_smul, LinearMap.sum_apply, LinearMap.smul_apply, mul_sum (bx 2), sum_mul, ← sum_sub_distrib]
  --> ⊢ ∑ x ∈ bx 2, (z * ∑ x_1 ∈ range nm with key x_1 = x, I3 (F x * cs (KN x_1)) • (s.G ((lf (a + x)) (cs (KN x_1)))) y - (z / 2) ^ 2 / l x * (I3 (F x * F x) - ∑ i ∈ range nm, if kc i = enc x then cof F i ^ 2 else 0) * (s.G y) y - l x * s.r2 a x) ≤ ∑ i ∈ bx 2, z * (s.G ((lf (a + i)) (F i))) y
  refine sum_le_sum fun c hc => le_of_eq_of_le ?_ (s.rem _ ((range nm).filter (key · = c)) KN (fun i hi j hj => by
    --> c : Z3;  hc : c ∈ bx 2;  i : ℕ;  hi : i ∈ ↑({x ∈ range nm | key x = c});  j : ℕ
    --> hj : j ∈ ↑({x ∈ range nm | key x = c})  ⊢ KN i = KN j → i = j
    rw [mem_coe, mem_filter] at hi hj; exact key_inj hi.1 hj.1 (hi.2.trans hj.2.symm)) _ _ (hl c hc) z)
  --> c : Z3;  hc : c ∈ bx 2  ⊢ (long)
  simp +contextual [sum_filter, r2, gd, kc_eq, enc_inj (key6 _) hc, cof, hc, xb]
lemma lam_eq (a t) : ∑ c ∈ bx 5, lam t (enc c) * s.Nc 1 (a + c) - s.gd a (fun i => lam t (kc i)) =
    ∑ r ∈ range (NP + 1), ∑ c ∈ bx 2, lr r (enc c) * s.r2 a c + t * ∑ c ∈ bx 2, Numerics.lp (enc c) * s.r2 a c := by
  rw [sum_comm]; simp only [mul_sum, ← mul_assoc, ← sum_mul, ← sum_add_distrib, ← add_mul]
  --> ⊢ … = ∑ x ∈ bx 2, (∑ i ∈ range (NP + 1), lr i (enc x) + ↑t * Numerics.lp (enc x)) * s.r2 a x
  simp only [r2, mul_sub, sum_sub_distrib]; congr 1
  --> ⊢ … = ∑ x ∈ bx 2, … * s.Nc 1 (a + x)
  · rw [sum_congr rfl fun c h => by rw [lam, if_congr (outb_enc 2 h) rfl rfl]]
    --> ⊢ ∑ c ∈ bx 5, (if c ∈ bx 2 then ∑ r ∈ range (NP + 1), lr r (enc c) + ↑t * Numerics.lp (enc c) else 0) * s.Nc 1 (a + c) = …
    simp [inter_eq_right.2 (fun _ h => bx_mono h : bx 2 ⊆ bx 5)]
  --> ⊢ (s.gd a fun i => lam t (kc i)) = ∑ x ∈ bx 2, … * s.gd a fun i => if key i = x then 1 else 0
  · simp only [gd, mul_sum]; rw [sum_comm]; /-> ⊢ ∑ x ∈ range nm, lam t (kc x) * (s.G (xb a x)) (xb a x) = ∑ y ∈ range nm, ∑ x ∈ bx 2, … * ((if key y = x then 1 else 0) * (s.G (xb a y)) (xb a y)) -/ simp [lam, kc_eq, outb_enc 2 (key6 _)]
def sig (a : Z3) := ∑ m ∈ range NP, (s.G ((fB m).tr a * vec a (pd m)) (vec a (pd NP)) - s.G ((fB m).tr a * vec a (pd NP)) (vec a (pd m)))
lemma sig_ge (a) (t : ℕ) : ∑ r ∈ range (NP + 1), (s.G (vec a (pd r)) (vec a (FI r)) - FR r * s.G (vec a (pd r)) (vec a (pd r))) +
    t * (1 - PR) * s.G (vec a PI) (vec a PI) - (∑ c ∈ bx 5, lam t (enc c) * s.Nc 1 (a + c) - s.gd a fun i => lam t (kc i)) - rnd ≤
    s.sig a + t * s.G (Phi a) (Phi a) := by
  have p (c) (h : c ∈ bx 2) := ex_bxc h ▸ f_lpos.1 _ (ibx_enc h).1
  --> p : ∀ c ∈ bx 2, 0 < Numerics.lp (enc c) ∧ ∀ r < NP + 1, 0 < lr r (enc c)
  have a1 (r) (h : r ∈ range (NP + 1)) : s.G (vec a (pd r)) (vec a (FI r)) - FR r * s.G (vec a (pd r)) (vec a (pd r)) -
      ∑ c ∈ bx 2, lr r (enc c) * s.r2 a c ≤ s.G (glue a (FC r)) (vec a (pd r)) := by
    simpa only [FI_eq, FN_eq, one_mul, FR, ← sum_bd 2 _, bxc_eq 2 _, s.G_comm (vec a (FI r))] using s.rem2 a (FC r) (vec a (pd r)) 1 _ fun c k => (p c k).2 r (mem_range.1 h)
  have a2 : 2 * s.G (vec a PI) (vec a PI) - PR * s.G (vec a PI) (vec a PI) - ∑ c ∈ bx 2, Numerics.lp (enc c) * s.r2 a c ≤ 2 * s.G (glue a PF) (vec a PI) := by
    simpa only [PI_eq, PN_eq, PR, ← sum_bd 2 _, bxc_eq 2 _] using s.rem2 a PF (vec a PI) 2 _ fun c k => (p c k).1
  have a3 : ∑ r ∈ range (NP + 1), s.G (glue a (FC r)) (vec a (pd r)) - rnd ≤ s.sig a := by
    rw [sum_range_succ, FC_top, map_sum, LinearMap.sum_apply, ← sum_add_distrib, rnd, ← sum_sub_distrib]
    --> ⊢ ∑ x ∈ range NP, ((s.G (glue a (FC x))) ((vec a) (pd x)) + (s.G (glue a (fC x) * (vec a) (pd x))) ((vec a) (pd NP)) - (rl * (Lip * JJ OO x x) * (pn x * 16 + pn NP) + (pn NP / 16 + pn x) / rl)) ≤ s.sig a
    refine sum_le_sum fun m h => ?_
    --> m : ℕ;  h : m ∈ range NP
    --> ⊢ (s.G (glue a (FC m))) ((vec a) (pd m)) + (s.G (glue a (fC m) * (vec a) (pd m))) ((vec a) (pd NP)) - (rl * (Lip * JJ OO m m) * (pn m * 16 + pn NP) + (pn NP / 16 + pn m) / rl) ≤ (s.G ((fB m).tr a * (vec a) (pd m))) ((vec a) (pd NP)) - (s.G ((fB m).tr a * (vec a) (pd NP))) ((vec a) (pd m))
    rw [mem_range] at h; have r := f_jok.2.1
    --> h : m < NP;  r : 0 < rl
    have k (r q) (h : r < NP + 1) {l} (hl : 0 < l) : |2 * s.G (((fB m).tr a - glue a (fC m)) * vec a (pd r)) (vec a (pd q))| ≤ l * (2 * (Lip * JJ OO m m * pn r)) + 1 / l * (2 * pn q) := by
      grw [s.G_cs _ _ hl, s.G_vec, s.G_le, fC_err h]; /-> ⊢ l * (2 * (Lip * JJ OO m m * pn r)) + 1 / l * (2 * ∑ i ∈ range nm, pd q i ^ 2) ≤ … -/ rfl
    have b := (abs_le.1 (k m NP (by omega) (l := rl * 16) (by positivity))).1; have c := (abs_le.1 (k NP m (by omega) r)).2
    --> b : -(rl * 16 * (2 * (Lip * JJ OO m m * pn m)) + 1 / (rl * 16) * (2 * pn NP)) ≤ 2 * (s.G (((fB m).tr a - glue a (fC m)) * (vec a) (pd m))) ((vec a) (pd NP))
    --> c : 2 * (s.G (((fB m).tr a - glue a (fC m)) * (vec a) (pd NP))) ((vec a) (pd m)) ≤ rl * (2 * (Lip * JJ OO m m * pn NP)) + 1 / rl * (2 * pn m)
    simp only [FC_lt h, sub_mul, map_sub, map_neg, LinearMap.sub_apply, LinearMap.neg_apply] at b c ⊢; /-> b : … ≤ 2 * ((s.G ((fB m).tr a * (vec a) (pd m))) ((vec a) (pd NP)) - (s.G (glue a (fC m) * (vec a) (pd m))) ((vec a) (pd NP)));  c : 2 * ((s.G ((fB m).tr a * (vec a) (pd NP))) ((vec a) (pd m)) - (s.G (glue a (fC m) * (vec a) (pd NP))) ((vec a) (pd m))) ≤ …  ⊢ -(s.G (glue a (fC m) * (vec a) (pd NP))) ((vec a) (pd m)) + … - … ≤ … -/ linear_combination (b + c) / 2
  have a2 := mul_le_mul_of_nonneg_left (a2.trans (le_of_abs_le (s.G_cs (Phi a) _ one_pos))) t.cast_nonneg
  --> a2 : ↑t * (… - …) ≤ ↑t * (1 * (s.G (Phi a)) (Phi a) + 1 / 1 * (s.G ((vec a) PI)) ((vec a) PI))
  have a1 := sum_le_sum a1
  --> a1 : ∑ i ∈ range (NP + 1), ((s.G ((vec a) (pd i))) ((vec a) (FI i)) - FR i * (s.G ((vec a) (pd i))) ((vec a) (pd i)) - ∑ c ∈ bx 2, lr i (enc c) * s.r2 a c) ≤ ∑ i ∈ range (NP + 1), (s.G (glue a (FC i))) ((vec a) (pd i))
  rw [sum_sub_distrib] at a1; rw [lam_eq]; /-> a1 : ∑ x ∈ range (NP + 1), ((s.G ((vec a) (pd x))) ((vec a) (FI x)) - FR x * (s.G ((vec a) (pd x))) ((vec a) (pd x))) - ∑ x ∈ range (NP + 1), ∑ c ∈ bx 2, lr x (enc c) * s.r2 a c ≤ …  ⊢ … - (∑ r ∈ range (NP + 1), ∑ c ∈ bx 2, lr r (enc c) * s.r2 a c + ↑t * ∑ c ∈ bx 2, Numerics.lp (enc c) * s.r2 a c) - rnd ≤ … -/ linarith only [a1, a2, a3]
end St
end A
end
noncomputable section
open MeasureTheory Finset Real Filter Topology Function
open scoped BigOperators
namespace A
open Numerics
/-! # The inequality at one site, and its sum over the lattice -/
def SV (r : ℕ) := bd 2 (sd r)
lemma scd_eq (r) : scd r = enc (SV r) := bxc_eq 2 _
lemma SV5 (r) : SV r ∈ bx 5 := bx_mono (bd_mem 2 _)
lemma nbr {R} (h : R ∈ bx 5) (n) {F T M : Z3 → ℝ} {C} (C0 : 0 ≤ C) (T0 : ∀ a, 0 ≤ T a) (h1 : ∀ a, M a - T (a + R) ≤ F a) (h2 : ∀ a, M a ≤ C)
    (h3 : ¬bcc R → ∀ a, M a ≤ 0) : ∑ a ∈ Lam n, (M a - T a) - C * bad (Lam n) 5 ≤ ∑ a ∈ Lam n, if a + R ∈ Lam n then F a else 0 := by
  have : ∑ a ∈ Lam n, (if R + a ∈ Lam n then T (a + R) else 0) ≤ ∑ a ∈ Lam n, T a := by
    rw [← sum_shift]; gcongr; /-> b : Z3;  a✝ : b ∈ Lam n  ⊢ (if b - R ∈ Lam n then T (b - R + R) else 0) ≤ T b -/ split_ifs <;> simp [T0]
  grw [sum_sub_distrib, ← this, bad, mul_sum, ← sum_sub_distrib, ← sum_sub_distrib]
  --> ⊢ ∑ x ∈ Lam n, ((M x - if R + x ∈ Lam n then T (x + R) else 0) - C * if Deep (Lam n) 5 x then 0 else 1) ≤ …
  refine sum_le_sum fun a ha => ?_
  --> a : Z3;  ha : a ∈ Lam n
  --> ⊢ ((M a - if R + a ∈ Lam n then T (a + R) else 0) - C * if Deep (Lam n) 5 a then 0 else 1) ≤ if a + R ∈ Lam n then F a else 0
  rw [add_comm R]; split_ifs with p q q <;> try linarith [h1 a, h2 a]
  --> p : a + R ∉ Lam n;  q : Deep (Lam n) 5 a  ⊢ M a - 0 - C * 0 ≤ 0
  linarith [h3 (mt (deep_iff (Lam_bcc n) ha q h).2 p) a]
def Le (f : Z3 → ℝ) (r : ℝ) := ∃ v ≤ r, HasSum f v
lemma Le.add {f g r t} (h : Le f r) (k : Le g t) : Le (fun a => f a + g a) (r + t) := by
  obtain ⟨_, a, b⟩ := h; obtain ⟨_, c, d⟩ := k; /-> a : w✝¹ ≤ r;  b : HasSum f w✝¹;  c : w✝ ≤ t;  d : HasSum g w✝ -/ exact ⟨_, add_le_add a c, b.add d⟩
lemma sum_if {f : Z3 → ℝ} (h : Summable f) (p : Z3 → Prop) [DecidablePred p] : Summable fun a => if p a then f a else 0 :=
  h.abs.of_norm_bounded fun _ => by split_ifs <;> simp
lemma Le.conv {f g : Z3 → ℝ} {r} (hf : Summable f) (hg : HasSum g r) (p : Z3 → Prop) [DecidablePred p] (w : Z3 → ℝ)
    (h : ∀ b, (∑ c ∈ bx 5, if p (b - c) then w c else 0) * f b ≤ g b) : Le (fun a => if p a then ∑ c ∈ bx 5, w c * f (a + c) else 0) r := by
  have k (c) := (sum_if (hf.mul_left (w c)) fun b => p (b - c)).hasSum
  --> k : ∀ (c : Z3), HasSum (fun a => if p (a - c) then w c * f a else 0) (∑' (b : Z3), if p (b - c) then w c * f b else 0)
  refine ⟨_, hasSum_le (fun b => by simpa [sum_mul] using h b) (hasSum_sum (s := bx 5) fun c _ => k c) hg, ?_⟩
  --> ⊢ HasSum … (∑ i ∈ bx 5, ∑' (b : Z3), if p (b - i) then w i * f b else 0)
  simpa using hasSum_sum (s := bx 5) fun c _ => (Equiv.addRight c).hasSum_iff.2 (k c)
variable [FF]
lemma share (b : Z3) : ∑ c ∈ bx 5, (if bcc (b - c) then th (enc c) else 0) ≤ 1 ∧ ∑ c ∈ bx 5, (if bcc (b - c) then nu (enc c) else 0) ≤ -chem := by
  have h : (fun k => b k % 2) ∈ bx 1 := mem_bx.2 fun _ => by omega
  have e (c) : bcc ((fun k => b k % 2) + -c) ↔ bcc (b - c) := by simp [bcc, sub_eq_add_neg]
  have m (i) := neg_bx.2 (bd_mem 5 i)
  --> m : ∀ (i : ℕ), -bd 5 i ∈ bx 5
  simpa only [ex_bxc h, ← sum_bd 5 _, b5, bxc_eq 5 _, ng_enc (bd_mem 5 _), ad_enc h (m _), isb_enc (add_bx (M := 6) h (m _)), e] using f_share _ (ibx_enc h).1
lemma key5 {i} (h : i ∈ range nm) : key i ∈ bx 5 := (outb_enc 5 (key6 i)).1 (kc_eq i ▸ (f_key.2.2.1 i (mem_range.1 h)).1)
def nn2 (c : ℕ → ℝ) := ∑ i ∈ range nm, c i ^ 2
namespace St
variable (s : St)
def g (a : Z3) (c e : ℕ → ℝ) := s.G (vec a c) (vec a e)
lemma g_nn (a c) : 0 ≤ s.g a c c := s.G_nn _
lemma g_bd (a c e) : |s.g a c e| ≤ nn2 c + nn2 e := by
  have := s.G_cs (vec a c) (vec a e) one_pos; grw [s.G_vec, s.G_vec, abs_mul, abs_two] at this; unfold g nn2; /-> this : 2 * |(s.G ((vec a) c)) ((vec a) e)| ≤ 1 * (2 * ∑ i ∈ range nm, c i ^ 2) + 1 / 1 * (2 * ∑ i ∈ range nm, e i ^ 2)  ⊢ |(s.G ((vec a) c)) ((vec a) e)| ≤ ∑ i ∈ range nm, c i ^ 2 + ∑ i ∈ range nm, e i ^ 2 -/ linarith
def cmt (a R : Z3) := ∑ m ∈ range (NP + 1), s.G (vec a (pd m)) (vec (a + R) (CV (enc R) m))
lemma cmt_eq {a R} (h : Good s.L 6 a) (k : R ∈ bx 5) : ∑ m ∈ range NP, ∑ n ∈ range NP, HZ 0 R m n *
    (I (mu s.L) (vec a (pd m) * vec (a + R) (pd n)) * s.G (vec a (pd NP)) (vec (a + R) (pd NP)) -
    I (mu s.L) (vec a (pd NP) * vec (a + R) (pd NP)) * s.G (vec a (pd m)) (vec (a + R) (pd n))) = -s.cmt a R := by
  simp only [HZ, if_pos k, I_vec2 h k, cmt]
  --> ⊢ ∑ x ∈ range NP, ∑ x_1 ∈ range NP, HH 0 (enc R) x x_1 * (OV (enc R) x x_1 * … - OV (enc R) NP NP * (s.G ((vec a) (pd x))) ((vec (a + R)) (pd x_1))) = -∑ m ∈ range (NP + 1), (s.G ((vec a) (pd m))) ((vec (a + R)) (CV (enc R) m))
  by_cases e : Numerics.on 0 (enc R) = 0
  --> e : «on» 0 (enc R) = 0
  · simp [HH, e, show ∀ m, CV (enc R) m = 0 from fun _ => funext fun _ => if_pos e]
  --> e : ¬«on» 0 (enc R) = 0
  have this (m) : CV (enc R) m = ∑ n ∈ range (NP + 1), CWt (i5 (enc R)) m n • pd n := by ext; /-> ⊢ CV (enc R) m x✝ = (∑ n ∈ range (NP + 1), CWt (i5 (enc R)) m n • pd n) x✝ -/ simp [CV, e]
  simp only [this, map_sum, map_smul]; simp +contextual only [sum_range_succ, CWt, Oh, b5_i5 k, e, ← mem_range]
  simp [mul_sub, ← mul_assoc, ← sum_mul]; /-> ⊢ (∑ i ∈ range NP, ∑ i_1 ∈ range NP, HH 0 (enc R) i i_1 * OV (enc R) i i_1) * … - ∑ x ∈ range NP, ∑ x_1 ∈ range NP, HH 0 (enc R) x x_1 * OV (enc R) NP NP * … = (∑ x ∈ range NP, ∑ x_1 ∈ range NP, HH 0 (enc R) x x_1 * OV (enc R) x x_1) * (s.G ((vec a) (pd NP))) ((vec (a + R)) (pd NP)) + -∑ x ∈ range NP, ∑ x_1 ∈ range NP, HH 0 (enc R) x x_1 * OV (enc R) NP NP * (s.G ((vec a) (pd x))) ((vec (a + R)) (pd x_1)) -/ ring
def mR (a R : Z3) := ∑ m ∈ range (NP + 1), (s.g a (pd m) (sv R (CV (enc R) m)) - lod (i5 (enc R)) m / 2 * s.g a (pd m) (pd m)) - dW (enc R) * s.gd a (oa (enc R))
lemma cmt_ge {R} (k : R ∈ bx 5) (n) : ∑ a ∈ Lam n, s.mR a R - (∑ m ∈ range (NP + 1), (nn2 (pd m) + nn2 (sv R (CV (enc R) m)))) * bad (Lam n) 5 ≤
    ∑ a ∈ Lam n, if a + R ∈ Lam n then s.cmt a R else 0 := by
  have p (m) (h : m ∈ range (NP + 1)) : 0 < lod (i5 (enc R)) m := by simpa only [b5_i5 k] using f_lpos.2 _ (i5_lt k) m (mem_range.1 h)
  have q (a m h) := mul_nonneg (half_pos (p m h)).le (s.g_nn a (pd m))
  --> q : ∀ (a : Z3), ∀ m ∈ range (NP + 1), 0 ≤ lod (i5 (enc R)) m / 2 * s.g a (pd m) (pd m)
  refine nbr k n (by unfold nn2; positivity) (fun a => mul_nonneg (div_nonneg (sum_nonneg fun m h => by have := p m h; positivity) two_pos.le)
    (sum_nonneg fun _ _ => mul_nonneg (by unfold oa ot ac; positivity) (s.G_nn _))) (fun a => ?_)
    (fun a => sum_le_sum fun m h => (sub_le_self _ (q a m h)).trans (le_of_abs_le (s.g_bd ..))) fun e a => sum_nonpos fun m h => (sub_le_self _ (q a m h)).trans ?_
  --> a : Z3
  --> ⊢ ∑ m ∈ range (NP + 1), (s.g a (pd m) (sv R (CV (enc R) m)) - lod (i5 (enc R)) m / 2 * s.g a (pd m) (pd m)) - dW (enc R) * s.gd (a + R) (oa (enc R)) ≤ s.cmt a R
  · rw [dW, sum_div, sum_mul, ← sum_sub_distrib]; refine sum_le_sum fun m h => ?_
    --> m : ℕ;  h : m ∈ range (NP + 1)
    --> ⊢ s.g a (pd m) (sv R (CV (enc R) m)) - … - (1 / lod (i5 (enc R)) m * ∑ j ∈ range nm, (ot (enc R) j * CV (enc R) m j) ^ 2) / 2 * s.gd (a + R) (oa (enc R)) ≤ (s.G ((vec a) (pd m))) ((vec (a + R)) (CV (enc R) m))
    have := (abs_le.1 (s.G_cs (vec a (pd m)) (vec (a + R) (ov R (CV (enc R) m))) (p m h))).1
    --> this : -(lod (i5 (enc R)) m * (s.G ((vec a) (pd m))) ((vec a) (pd m)) + 1 / lod (i5 (enc R)) m * (s.G ((vec (a + R)) (ov R (CV (enc R) m)))) ((vec (a + R)) (ov R (CV (enc R) m)))) ≤ 2 * (s.G ((vec a) (pd m))) ((vec (a + R)) (ov R (CV (enc R) m)))
    grw [s.G_ov _ R m _ rfl] at this; rw [vec_shift k, map_add, g, g]; simp only [ov.eq_1] at this; /-> this : -(… + 1 / lod (i5 (enc R)) m * ((∑ x ∈ range nm, (ot (enc R) x * CV (enc R) m x) ^ 2) * s.gd (a + R) (oa (enc R)))) ≤ …  ⊢ (s.G ((vec a) (pd m))) ((vec a) (sv R (CV (enc R) m))) - lod (i5 (enc R)) m / 2 * (s.G ((vec a) (pd m))) ((vec a) (pd m)) - … ≤ (s.G ((vec a) (pd m))) ((vec a) (sv R (CV (enc R) m))) + (s.G ((vec a) (pd m))) ((vec (a + R)) (ov R (CV (enc R) m))) -/ linarith only [this]
    --> ⊢ 0 ≤ 1 / lod (i5 (enc R)) m
    exact (one_div_pos.2 (p m h)).le
  --> e : ¬bcc R;  a : Z3;  m : ℕ;  h : m ∈ range (NP + 1)  ⊢ s.g a (pd m) (sv R (CV (enc R) m)) ≤ 0
  · simp [g, show sv R (CV (enc R) m) = 0 by ext; /-> ⊢ sv R (CV (enc R) m) x✝ = 0 x✝ -/ simp [sv, CV, on_zero 0 (bx_mono k) (mt And.right e)]]
def mS (a : Z3) (w : ℝ) (r : ℕ) := 4 * w * s.g a (HS · r) (BS · r) - 2 * (ls r 0 * s.g a (pd NP) (pd NP) + li r 0 * s.g a (BO · r) (BO · r) +
  (ls r 1 * s.g a (BI · r) (BI · r) + li r 1 * s.g a (HO · r) (HO · r)))
lemma bt_ge {r} (h : r ∈ range NS) (n) (w : Z3 → ℝ) (hw : ∀ a, w a = 1 ∨ w a = -1) : ∑ a ∈ Lam n, s.mS a (w a) r - 4 * (nn2 (HS · r) + nn2 (BS · r)) * bad (Lam n) 5 ≤
    ∑ a ∈ Lam n, if a + SV r ∈ Lam n then 4 * w a * s.g (a + SV r) (pd NP) (BP r) else 0 := by
  obtain ⟨b, p, q⟩ := f_key.2.2.2 r (mem_range.1 h)
  --> b : isb (scd r) = 1;  p : 0 < ls r 0;  q : 0 < ls r 1
  rw [scd_eq, isb_enc (SV5 r)] at b
  --> b : bcc (SV r)
  refine nbr (SV5 r) n (by unfold nn2; positivity) (fun a => ?_) (fun a => ?_) (fun a => ?_) (absurd b)
  --> a : Z3
  --> ⊢ 0 ≤ 2 * ((ls r 0 * s.g a (pd NP) (pd NP) + li r 0 * s.g a (fun x => BO x r) fun x => BO x r) + ((ls r 1 * s.g a (fun x => BI x r) fun x => BI x r) + li r 1 * s.g a (fun x => HO x r) fun x => HO x r))
  · unfold li; grw [← s.g_nn, ← s.g_nn, ← s.g_nn, ← s.g_nn]; /-> ⊢ 0 ≤ 2 * (ls r 0 * 0 + 1 / ls r 0 * 0 + (ls r 1 * 0 + 1 / ls r 1 * 0)) -/ simp
  --> a : Z3
  --> ⊢ (4 * w a * s.g a (fun x => HS x r) fun x => BS x r) - 2 * ((ls r 0 * s.g (a + SV r) (pd NP) (pd NP) + li r 0 * s.g (a + SV r) (fun x => BO x r) fun x => BO x r) + ((ls r 1 * s.g (a + SV r) (fun x => BI x r) fun x => BI x r) + li r 1 * s.g (a + SV r) (fun x => HO x r) fun x => HO x r)) ≤ …
  · have e1 : vec a (HS · r) = vec (a + SV r) (pd NP) - vec (a + SV r) (HO · r) := by
      rw [eq_sub_iff_add_eq, vec_shift (SV5 r) a (pd NP)]; simp only [HS, HO, scd_eq]; /-> ⊢ (((vec a) fun x => PS (enc (SV r)) NP x) + (vec (a + SV r)) fun x => ot (enc (SV r)) x * pd NP x) = (vec a) (sv (SV r) (pd NP)) + (vec (a + SV r)) (ov (SV r) (pd NP)) -/ rfl
    have e2 : vec (a + SV r) (BP r) = vec (a + SV r) (BI · r) + vec (a + SV r) (BO · r) := by rw [← map_add]; congr 1; ext; /-> ⊢ BP r x✝ = ((fun x => BI x r) + fun x => BO x r) x✝ -/ simp [BI]
    have e3 : vec (a + SV r) (BP r) = vec a (BS · r) + vec (a + SV r) (BO · r) := by rw [vec_shift (SV5 r)]; simp only [BS, BO, scd_eq]; /-> ⊢ (vec a) (sv (SV r) (BP r)) + (vec (a + SV r)) (ov (SV r) (BP r)) = ((vec a) fun x => if sh (ng (enc (SV r))) x < nm then BP r (sh (ng (enc (SV r))) x) else 0) + (vec (a + SV r)) fun x => ot (enc (SV r)) x * BP r x -/ rfl
    have c := abs_le.1 (s.G_cs (vec (a + SV r) (pd NP)) (vec (a + SV r) (BO · r)) p)
    have d := abs_le.1 (s.G_cs (vec (a + SV r) (BI · r)) (vec (a + SV r) (HO · r)) q)
    simp only [g, li, e1, e2, add_right_cancel (e3.symm.trans e2), map_add, map_sub, LinearMap.sub_apply]
    rw [s.G_comm (vec _ (BI · r)) (vec _ (HO · r))] at d
    rcases hw a with e | e <;> rw [e] <;> linarith only [c.1, c.2, d.1, d.2]
  --> a : Z3
  --> ⊢ (4 * w a * s.g a (fun x => HS x r) fun x => BS x r) ≤ 4 * ((nn2 fun x => HS x r) + nn2 fun x => BS x r)
  · have c := abs_le.1 (s.g_bd a (HS · r) (BS · r)); /-> c : (-((nn2 fun x => HS x r) + nn2 fun x => BS x r) ≤ s.g a (fun x => HS x r) fun x => BS x r) ∧ (s.g a (fun x => HS x r) fun x => BS x r) ≤ (nn2 fun x => HS x r) + nn2 fun x => BS x r -/ rcases hw a with e | e <;> rw [e] <;> linarith only [c.1, c.2]
def own (a : Z3) (t : ℕ) := s.sig a + t * s.G (Phi a) (Phi a) + ∑ m ∈ range NP, (4 * b0 m * s.g a (pd m) (pd NP) - 4 * pn NP * s.g a (pd m) (pd m))
def fin (a : Z3) (t : ℕ) := s.gm a (LL t) - ∑ c ∈ bx 5, lam t (enc c) * s.Nc 1 (a + c)
lemma LL_le (a t) : s.fin a t - rnd ≤ s.own a t + ∑ R ∈ bx 5, s.mR a R + ∑ r ∈ range NS, s.mS a (2 * t - 1) r := by
  have e0 : s.gm a L0 = s.gm a fun i j => ∑ m ∈ range (NP + 1), pd m i * YV j m - 2 * ∑ r ∈ range NS, (ls r 0 * (pd NP i * pd NP j) + li r 0 * (BO i r * BO j r) +
      (ls r 1 * (BI i r * BI j r) + li r 1 * (HO i r * HO j r))) := by
    refine sum_congr rfl fun i hi => sum_congr rfl fun j _ => congrArg (· * _) (ite_eq_left_iff.2 fun h => ?_)
    --> i : ℕ;  hi : i ∈ range nm;  j : ℕ;  x✝ : j ∈ range nm;  h : ¬outb 2 (kc i) = 0
    --> ⊢ 0 = ∑ m ∈ range (NP + 1), pd m i * YV j m - 2 * ∑ r ∈ range NS, (ls r 0 * (pd NP i * pd NP j) + li r 0 * (BO i r * BO j r) + (ls r 1 * (BI i r * BI j r) + li r 1 * (HO i r * HO j r)))
    have z (m) (k : m ∈ range (NP + 1)) := ((f_key.2.2.1 i (mem_range.1 hi)).2.2 m (mem_range.1 k)).resolve_right (mt And.left h)
    --> z : ∀ m ∈ range (NP + 1), pd m i = 0
    have y (m) (k : m ∈ range NP) := z m (range_mono (by simp) k)
    --> y : ∀ m ∈ range NP, pd m i = 0
    simp +contextual only [BI, BO, HO, BP, z, y, z NP (by simp)]; simp
  have e1 (m) : (YV · m) = FI m + ∑ R ∈ bx 5, sv R (CV (enc R) m) - dg m • pd m + (if m < NP then 4 * b0 m else 0) • pd NP := by
    ext; /-> ⊢ YV x✝ m = (FI m + ∑ R ∈ bx 5, sv R (CV (enc R) m) - dg m • pd m + (if m < NP then 4 * b0 m else 0) • pd NP) x✝ -/ simp only [YV, ← sum_bd 5 _, b5, bxc_eq 5 _, sv, Pi.add_apply, Pi.sub_apply, Pi.smul_apply, Finset.sum_apply, smul_eq_mul]
  have e2 : s.gd a (LD t) = s.gd a (fun i => lam t (kc i)) - ∑ R ∈ bx 5, dW (enc R) * s.gd a (oa (enc R)) := by
    simp only [gd, mul_sum]; rw [sum_comm, ← sum_sub_distrib]; congr! 1 with i
    --> i : ℕ;  a✝ : i ∈ range nm
    --> ⊢ LD t i * (s.G (xb a i)) (xb a i) = lam t (kc i) * (s.G (xb a i)) (xb a i) - ∑ x ∈ bx 5, dW (enc x) * (oa (enc x) i * (s.G (xb a i)) (xb a i))
    rw [LD]; erw [sum_bxc 5 fun c => dWt (i5 c) * oa c i]; /-> ⊢ (lam t (kc i) - ∑ a ∈ bx 5, dWt (i5 (enc a)) * oa (enc a) i) * (s.G (xb a i)) (xb a i) = … -/ simp +contextual only [dWt, b5_i5, sub_mul, sum_mul, mul_assoc]
  have e3 (m) : dg m = FR m + ∑ R ∈ bx 5, lod (i5 (enc R)) m / 2 + if m < NP then 4 * pn NP else 0 := by
    simp only [dg, ← sum_bd 5 _, b5, bxc_eq 5 _, sum_div]
  have e4 (f : ℕ → ℝ) : ∑ m ∈ range (NP + 1), (if m < NP then f m else 0) = ∑ m ∈ range NP, f m := by
    simp +contextual only [sum_range_succ, ← mem_range]; /-> ⊢ ((∑ x ∈ range NP, if True then f x else 0) + if NP ∈ range NP then f NP else 0) = ∑ m ∈ range NP, f m -/ simp
  have := s.sig_ge a t
  --> this : ∑ r ∈ range (NP + 1), ((s.G ((vec a) (pd r))) ((vec a) (FI r)) - FR r * (s.G ((vec a) (pd r))) ((vec a) (pd r))) + ↑t * (1 - PR) * (s.G ((vec a) PI)) ((vec a) PI) - (∑ c ∈ bx 5, lam t (enc c) * s.Nc 1 (a + c) - s.gd a fun i => lam t (kc i)) - rnd ≤ s.sig a + ↑t * (s.G (Phi a)) (Phi a)
  unfold fin LL
  --> ⊢ (s.gm a fun i j => L0 i j + 4 * (2 * ↑t - 1) * ∑ r ∈ range NS, HS i r * BS j r + ↑t * (1 - PR) * (PI i * PI j) + if i = j then LD t i else 0) - ∑ c ∈ bx 5, lam t (enc c) * s.Nc 1 (a + c) - rnd ≤ …
  simp only [gm_add, e0, gm_sub, gm_mul, gm_sum, gm_out, gm_diag, e1, e2, e3, own, mR, mS, g, map_add, map_sub, map_sum, map_smul, smul_eq_mul,
    add_mul, sum_mul, ite_mul, zero_mul, sum_add_distrib, sum_sub_distrib, e4, sum_comm (s := bx 5), ← mul_sum] at this ⊢
  --> this : ∑ x ∈ range (NP + 1), (s.G ((vec a) (pd x))) ((vec a) (FI x)) - ∑ x ∈ range (NP + 1), FR x * (s.G ((vec a) (pd x))) ((vec a) (pd x)) + … - … - rnd ≤ …
  --> ⊢ (long)
  linarith only [this]
def Kt (n : ℕ) (σ : Z3 → ℕ) := ∑ a ∈ Lam n, s.own a (σ a) + ∑ R ∈ bx 5, ∑ a ∈ Lam n, (if a + R ∈ Lam n then s.cmt a R else 0) +
  ∑ r ∈ range NS, ∑ a ∈ Lam n, if a + SV r ∈ Lam n then 4 * (2 * σ a - 1) * s.g (a + SV r) (pd NP) (BP r) else 0
lemma Kt_ge : ∃ C, ∀ (s : St) n σ, (∀ a, σ a < 2) → ∑ a ∈ Lam n, (s.fin a (σ a) - rnd) - C * bad (Lam n) 5 ≤ s.Kt n σ := by
  refine ⟨∑ R ∈ bx 5, ∑ m ∈ range (NP + 1), (nn2 (pd m) + nn2 (sv R (CV (enc R) m))) + ∑ r ∈ range NS, 4 * (nn2 (HS · r) + nn2 (BS · r)), fun s n σ h => ?_⟩
  --> s : St;  n : ℕ;  σ : Z3 → ℕ;  h : ∀ (a : Z3), σ a < 2
  --> ⊢ ∑ a ∈ Lam n, (s.fin a (σ a) - rnd) - (∑ R ∈ bx 5, ∑ m ∈ range (NP + 1), (nn2 (pd m) + nn2 (sv R (CV (enc R) m))) + ∑ r ∈ range NS, 4 * ((nn2 fun x => HS x r) + nn2 fun x => BS x r)) * bad (Lam n) 5 ≤ s.Kt n σ
  have a := sum_le_sum fun R k => s.cmt_ge (R := R) k n
  --> a : ∑ i ∈ bx 5, (∑ a ∈ Lam n, s.mR a i - (∑ m ∈ range (NP + 1), (nn2 (pd m) + nn2 (sv i (CV (enc i) m)))) * bad (Lam n) 5) ≤ ∑ i ∈ bx 5, ∑ a ∈ Lam n, if a + i ∈ Lam n then s.cmt a i else 0
  have b := sum_le_sum fun r k => s.bt_ge (r := r) k n (fun a => 2 * σ a - 1) fun a => by have := h a; /-> r : ℕ;  k : r ∈ range NS;  a : Z3;  this : σ a < 2  ⊢ 2 * ↑(σ a) - 1 = 1 ∨ 2 * ↑(σ a) - 1 = -1 -/ interval_cases σ a <;> norm_num
  --> b : ∑ i ∈ range NS, (∑ a ∈ Lam n, s.mS a (2 * ↑(σ a) - 1) i - 4 * ((nn2 fun x => HS x i) + nn2 fun x => BS x i) * bad (Lam n) 5) ≤ ∑ i ∈ range NS, ∑ a ∈ Lam n, if a + SV i ∈ Lam n then 4 * (2 * ↑(σ a) - 1) * s.g (a + SV i) (pd NP) (BP i) else 0
  have c := sum_le_sum (s := Lam n) fun a _ => s.LL_le a (σ a)
  --> c : ∑ i ∈ Lam n, (s.fin i (σ i) - rnd) ≤ ∑ i ∈ Lam n, (s.own i (σ i) + ∑ R ∈ bx 5, s.mR i R + ∑ r ∈ range NS, s.mS i (2 * ↑(σ i) - 1) r)
  rw [sum_sub_distrib, ← sum_mul, sum_comm] at a b; rw [sum_add_distrib, sum_add_distrib] at c
  --> a : ∑ y ∈ Lam n, ∑ x ∈ bx 5, s.mR y x - (∑ i ∈ bx 5, ∑ m ∈ range (NP + 1), …) * bad (Lam n) 5 ≤ …
  --> b : ∑ y ∈ Lam n, ∑ x ∈ range NS, s.mS y (2 * ↑(σ y) - 1) x - (∑ i ∈ range NS, …) * bad (Lam n) 5 ≤ …
  --> c : ∑ i ∈ Lam n, (s.fin i (σ i) - rnd) ≤ ∑ x ∈ Lam n, s.own x (σ x) + ∑ x ∈ Lam n, ∑ R ∈ bx 5, s.mR x R + ∑ x ∈ Lam n, ∑ r ∈ range NS, s.mS x (2 * ↑(σ x) - 1) r
  rw [Kt]; /-> ⊢ … ≤ (∑ a ∈ Lam n, s.own a (σ a) + ∑ R ∈ bx 5, ∑ a ∈ Lam n, if a + R ∈ Lam n then s.cmt a R else 0) + ∑ r ∈ range NS, ∑ a ∈ Lam n, if a + SV r ∈ Lam n then 4 * (2 * ↑(σ a) - 1) * s.g (a + SV r) (pd NP) (BP r) else 0 -/ linarith only [a, b, c]
def XV (a : Z3) (i : ℕ) := s.X (a + key i) (KJ i)
lemma fm_add (n Z M K) : s.fm n Z (fun i j => M i j + K i j) = s.fm n Z M + s.fm n Z K := by simp [fm, add_mul, sum_add_distrib]
lemma fm_gm (a) (M : ℕ → ℕ → ℝ) : s.fm nv (s.XV a) (fun i j => if i < nm ∧ j < nm then M i j else 0) = s.gm a M := by
  simp only [fm, ite_and, ite_mul, zero_mul, sum_ite_irrel, sum_const_zero, ← mem_range, sum_ite_mem, inter_eq_right.2 (range_mono f_key.1)]
  --> ⊢ ∑ x ∈ range nm, ∑ x_1 ∈ range nm, M x x_1 * s.D (s.XV a x * s.XV a x_1) = s.gm a M
  simp +contextual only [gm, G_def, xb, aa_cs, XV, KJ_eq]
lemma fm_Q (a) {t} (ht : t < 2) : s.fm nv (s.XV a) (fun i j => QS t (ownd i 0) i j + QS t (ownd i 1) i j) =
    ∑ c ∈ bx 5, s.fm (nl (zc t (enc c))) (fun l => s.X (a + c) fun k => Jc t (enc c) l k) (QQ t (enc c)) := by
  have o (r) (h : r ∈ range _) (l) (k : l ∈ range _) := f_own.2 t ht r (mem_range.1 h) l (mem_range.1 k)
  --> o : ∀ r ∈ range (nbx 5), ∀ l ∈ range (nl (zc t (b5 r))), lx t r l < nv ∧ (ownd (lx t r l) 0 = r ∨ ownd (lx t r l) 1 = r)
  trans ∑ r ∈ range (nbx 5), s.fm nv (s.XV a) (QS t r)
  --> ⊢ … = ∑ r ∈ range (nbx 5), s.fm nv (s.XV a) (QS t r)
  · simp only [fm, sum_comm (s := range (nbx 5)), ← sum_mul]; congr! 3 with i hi j
    --> i : ℕ;  hi : i ∈ range nv;  j : ℕ;  a✝ : j ∈ range nv
    --> ⊢ QS t (ownd i 0) i j + QS t (ownd i 1) i j = ∑ i_1 ∈ range (nbx 5), QS t i_1 i j
    obtain ⟨a, b, c⟩ := f_own.1 i (mem_range.1 hi)
    --> a : ownd i 0 < nbx 5;  b : ownd i 1 < nbx 5;  c : ownd i 0 ≠ ownd i 1
    refine (sum_eq_add_of_mem (f := (QS t · i j)) _ _ (mem_range.2 a) (mem_range.2 b) c fun r h e => ite_eq_right_iff.2 fun _ => sum_eq_zero fun l k => if_neg ?_).symm
    --> r : ℕ;  h : r ∈ range (nbx 5);  e : r ≠ ownd i 0 ∧ r ≠ ownd i 1;  x✝ : ownd j 0 = r ∨ ownd j 1 = r
    --> l : ℕ;  k : l ∈ range (nl (zc t (b5 r)))  ⊢ ¬lx t r l = i
    rintro rfl; have := o r h l k; /-> hi : lx t r l ∈ range nv;  a : ownd (lx t r l) 0 < nbx 5;  b : ownd (lx t r l) 1 < nbx 5;  c : ownd (lx t r l) 0 ≠ ownd (lx t r l) 1;  e : r ≠ ownd (lx t r l) 0 ∧ r ≠ ownd (lx t r l) 1;  this : lx t r l < nv ∧ (ownd (lx t r l) 0 = r ∨ ownd (lx t r l) 1 = r)  ⊢ False -/ omega
  --> ⊢ ∑ r ∈ range (nbx 5), s.fm nv (s.XV a) (QS t r) = …
  rw [← sum_bd 5 _]; refine sum_congr rfl fun r h => ?_
  --> r : ℕ;  h : r ∈ range (nbx 5)
  --> ⊢ s.fm nv (s.XV a) (QS t r) = s.fm (nl (zc t (enc (bd 5 r)))) (fun l => s.X (a + bd 5 r) fun k => Jc t (enc (bd 5 r)) l ↑k) (QQ t (enc (bd 5 r)))
  have e (i j) : QS t r i j = ∑ l ∈ range (nl (zc t (b5 r))), ∑ m ∈ range (nl (zc t (b5 r))), if lx t r l = i then if lx t r m = j then QQ t (b5 r) l m else 0 else 0 := by
    rw [QS]; split_ifs with e; /-> e : ownd j 0 = r ∨ ownd j 1 = r  ⊢ (∑ l ∈ range (nl (zc t (b5 r))), if lx t r l = i then ∑ m ∈ range (nl (zc t (b5 r))), … else 0) = ∑ l ∈ range (nl (zc t (b5 r))), ∑ m ∈ range (nl (zc t (b5 r))), if lx t r l = i then if lx t r m = j then QQ t (b5 r) l m else 0 else 0 -/ simp
    --> e : ¬(ownd j 0 = r ∨ ownd j 1 = r)
    --> ⊢ 0 = ∑ l ∈ range (nl (zc t (b5 r))), ∑ m ∈ range (nl (zc t (b5 r))), if lx t r l = i then if lx t r m = j then QQ t (b5 r) l m else 0 else 0
    refine (sum_eq_zero fun _ _ => sum_eq_zero fun l k => ite_eq_right_iff.2 fun _ => if_neg ?_).symm
    --> x✝¹ : x✝² ∈ range (nl (zc t (b5 r)));  l : ℕ;  k : l ∈ range (nl (zc t (b5 r)));  x✝ : lx t r x✝² = i
    --> ⊢ ¬lx t r l = j
    rintro rfl; /-> e : ¬(ownd (lx t r l) 0 = r ∨ ownd (lx t r l) 1 = r)  ⊢ False -/ exact e (o r h l k).2
  have f (l) (k : l ∈ range (nl (zc t (b5 r)))) : s.XV a (lx t r l) = s.X (a + bd 5 r) fun k => Jc t (b5 r) l k := by
    have m : (fun k : Fin 3 => if Jc t (b5 r) l k = 1 then 1 else 0) ∈ bx 1 := mem_bx.2 fun _ => by split_ifs <;> simp
    obtain ⟨p, q⟩ := (look_iff (add_bx (bd_mem 5 r) m) (o r h l k).1 fun k => fb (Jc t (b5 r) l k)).1 (by
      --> ⊢ look (enc (bd 5 r + fun k => if Jc t (b5 r) l ↑k = 1 then 1 else 0)) (fb (Jc t (b5 r) l ↑0)) (fb (Jc t (b5 r) l ↑1)) (fb (Jc t (b5 r) l ↑2)) = lx t r l
      rw [lx]; congr 1
      --> ⊢ enc … = b5 r + ∑ k ∈ range 3, fa (Jc t (b5 r) l k) * 64 ^ k
      have := bx3.1 (bd_mem 5 r); have e : b5 r = _ := bxc_eq 5 r
      --> this : (-↑5 ≤ bd 5 r 0 ∧ bd 5 r 0 ≤ ↑5) ∧ (-↑5 ≤ bd 5 r 1 ∧ bd 5 r 1 ≤ ↑5) ∧ -↑5 ≤ bd 5 r 2 ∧ bd 5 r 2 ≤ ↑5
      --> e : b5 r = enc (bd 5 r)
      simp only [enc, sum3, fa, Pi.add_apply, Fin.val_zero, Fin.val_one, Fin.val_two] at e ⊢; /-> e : b5 r = (bd 5 r 0 + 64 * bd 5 r 1 + 4096 * bd 5 r 2 + 133152).toNat  ⊢ ((bd 5 r 0 + if Jc t (b5 r) l 0 = 1 then 1 else 0) + 64 * (bd 5 r 1 + if Jc t (b5 r) l 1 = 1 then 1 else 0) + 4096 * (bd 5 r 2 + if Jc t (b5 r) l 2 = 1 then 1 else 0) + 133152).toNat = b5 r + ((if Jc t (b5 r) l 0 = 1 then 1 else 0) * 64 ^ 0 + (if Jc t (b5 r) l 1 = 1 then 1 else 0) * 64 ^ 1 + (if Jc t (b5 r) l 2 = 1 then 1 else 0) * 64 ^ 2) -/ split_ifs <;> omega)
    --> p : key (lx t r l) = bd 5 r + fun k => if Jc t (b5 r) l ↑k = 1 then 1 else 0
    --> q : KJ (lx t r l) = fun k => fb (Jc t (b5 r) l ↑k)
    ext; rw [XV, p, q, X_ap, X_ap, u, u, xi_face (a + bd 5 r), add_assoc]; /-> x✝¹ : Fin s.N;  x✝ : Fin s.N → P  ⊢ (xi fun k => fb (Jc t (b5 r) l ↑k)) (loc (a + (bd 5 r + fun k => if Jc t (b5 r) l ↑k = 1 then 1 else 0)) (sl x✝¹ s.ψ x✝)) = (xi fun k => if Jc t (b5 r) l ↑k = 1 then 0 else Jc t (b5 r) l ↑k) (loc (a + (bd 5 r + fun k => if Jc t (b5 r) l ↑k = 1 then 1 else 0)) (sl x✝¹ s.ψ x✝)) -/ rfl
  simp only [fm, e, sum_mul, sum_comm (s := range nv) (t := range (nl _)), show enc (bd 5 r) = b5 r from (bxc_eq 5 r).symm]
  --> ⊢ ∑ x ∈ range (nl (zc t (b5 r))), ∑ y ∈ range (nl (zc t (b5 r))), ∑ x_1 ∈ range nv, ∑ x_2 ∈ range nv, (if lx t r x = x_1 then if lx t r y = x_2 then QQ t (b5 r) x y else 0 else 0) * s.D (s.XV a x_1 * s.XV a x_2) = ∑ x ∈ range (nl (zc t (b5 r))), ∑ x_1 ∈ range (nl (zc t (b5 r))), QQ t (b5 r) x x_1 * s.D ((s.X (a + bd 5 r) fun k => Jc t (b5 r) x ↑k) * s.X (a + bd 5 r) fun k => Jc t (b5 r) x_1 ↑k)
  refine sum_congr rfl fun l k => sum_congr rfl fun m j => ?_
  --> l : ℕ;  k : l ∈ range (nl (zc t (b5 r)));  m : ℕ;  j : m ∈ range (nl (zc t (b5 r)))
  --> ⊢ ∑ x ∈ range nv, ∑ x_1 ∈ range nv, (if lx t r l = x then if lx t r m = x_1 then QQ t (b5 r) l m else 0 else 0) * s.D (s.XV a x * s.XV a x_1) = QQ t (b5 r) l m * s.D ((s.X (a + bd 5 r) fun k => Jc t (b5 r) l ↑k) * s.X (a + bd 5 r) fun k => Jc t (b5 r) m ↑k)
  simp [(o r h l k).1, (o r h m j).1, f l k, f m j]
lemma gm_Y (a t) : s.gm a (YY t) ≤ 2 * trY t := by
  have : YY t = fun i j => ∑ b ∈ range 8, ∑ r ∈ range NY, (vc 2 b i * Ld t b (vi 2 b i) r) * (vc 2 b j * Ld t b (vi 2 b j) r) := by
    ext; simp only [YY, Yk, mul_sum]; congr! 2; /-> a✝¹ : x✝¹ ∈ range 8;  a✝ : x✝ ∈ range NY  ⊢ vc 2 x✝¹ x✝³ * vc 2 x✝¹ x✝² * (Ld t x✝¹ (vi 2 x✝¹ x✝³) x✝ * Ld t x✝¹ (vi 2 x✝¹ x✝²) x✝) = vc 2 x✝¹ x✝³ * Ld t x✝¹ (vi 2 x✝¹ x✝³) x✝ * (vc 2 x✝¹ x✝² * Ld t x✝¹ (vi 2 x✝¹ x✝²) x✝) -/ ring
  simp only [trY, this, gm_sum, gm_out, sum_comm (s := range nm), mul_sum (range 8), mul_sum (range NY), ← sq]
  --> ⊢ ∑ x ∈ range 8, ∑ x_1 ∈ range NY, (s.G ((vec a) fun i => vc 2 x i * Ld t x (vi 2 x i) x_1)) ((vec a) fun i => vc 2 x i * Ld t x (vi 2 x i) x_1) ≤ ∑ x ∈ range 8, ∑ i ∈ range NY, 2 * ∑ x_1 ∈ range nm, (vc 2 x x_1 * Ld t x (vi 2 x x_1) i) ^ 2
  exact sum_le_sum fun _ _ => sum_le_sum fun _ _ => s.G_vec ..
def Gg (a : Z3) := ∑ c ∈ bx 5, th (enc c) * (s.Tc (a + c) / 2.7) + ∑ c ∈ bx 5, nu (enc c) * s.Nc 1 (a + c) + s.fm nv (s.XV a) MF
lemma site_ok (a) {t V} (ht : t < 2) (hV : Above t V) : 0 ≤ s.Gg a + ∑ c ∈ bx 5, s.Nc (V.tr a) (a + c) + s.fin a t + s.gm a (YY t) := by
  have p := s.fm_mono (n := nv) (M := 0) (K := ZZ t) (fun v => by simpa [BG, qf] using big_psd (y := t + 2) (by omega) v) (s.XV a)
  --> p : s.fm nv (s.XV a) 0 ≤ s.fm nv (s.XV a) (ZZ t)
  unfold ZZ at p; rw [fm_add, fm_add, s.fm_Q a ht, fm_gm, gm_add, show s.fm nv _ 0 = 0 by simp [fm]] at p
  --> p : 0 ≤ ∑ c ∈ bx 5, s.fm (nl (zc t (enc c))) (fun l => s.X (a + c) fun k => Jc t (enc c) l ↑k) (QQ t (enc c)) + s.fm nv (s.XV a) MF + (s.gm a (LL t) + s.gm a (YY t))
  have q := sum_le_sum fun c (h : c ∈ bx 5) => s.cell (V := V.tr a) (a + c)
    ((show loc c V = loc (a + c) (V.tr a) by ext; simp [pt_add]; congr 1; abel) ▸ cell_ok h ht hV)
  --> q : ∑ i ∈ bx 5, s.fm (nl (zc t (enc i))) (fun l => s.X (a + i) fun k => Jc t (enc i) l ↑k) (QQ t (enc i)) ≤ ∑ i ∈ bx 5, (th (enc i) / 2.7 * s.Tc (a + i) + (nu (enc i) - lam t (enc i)) * s.Nc 1 (a + i) + s.Nc (V.tr a) (a + i))
  simp only [sub_mul, sum_add_distrib, sum_sub_distrib, mul_comm_div] at q
  --> q : … ≤ ∑ x ∈ bx 5, th (enc x) * (s.Tc (a + x) / 2.7) + (∑ x ∈ bx 5, nu (enc x) * s.Nc 1 (a + x) - ∑ x ∈ bx 5, lam t (enc x) * s.Nc 1 (a + x)) + ∑ x ∈ bx 5, s.Nc (V.tr a) (a + x)
  rw [Gg, fin]; /-> ⊢ 0 ≤ ∑ c ∈ bx 5, th (enc c) * (s.Tc (a + c) / 2.7) + ∑ c ∈ bx 5, nu (enc c) * s.Nc 1 (a + c) + s.fm nv (s.XV a) MF + ∑ c ∈ bx 5, s.Nc (V.tr a) (a + c) + (s.gm a (LL t) - ∑ c ∈ bx 5, lam t (enc c) * s.Nc 1 (a + c)) + s.gm a (YY t) -/ linarith only [p, q]
lemma ghost : ∃ C ≥ 0, ∀ (s : St) a, 0 ≤ s.Gg a + ∑ c ∈ bx 5, C * s.Nc 1 (a + c) := by
  obtain ⟨C, h⟩ := (VB 1000 0).b
  --> C : ℝ;  h : ∀ (x : P), |(VB 1000 0) x| ≤ C
  have := (abs_nonneg _).trans (h 0)
  --> this : 0 ≤ C
  refine ⟨C + ∑ i ∈ range nm, ∑ j ∈ range nm, |LL 0 i j + YY 0 i j| + ∑ c ∈ bx 5, |lam 0 (enc c)|, by positivity, fun s a => ?_⟩
  --> s : St;  a : Z3
  --> ⊢ 0 ≤ s.Gg a + ∑ c ∈ bx 5, (C + ∑ i ∈ range nm, ∑ j ∈ range nm, |LL 0 i j + YY 0 i j| + ∑ c ∈ bx 5, |lam 0 (enc c)|) * s.Nc 1 (a + c)
  have p := s.site_ok a two_pos (VB_above le_rfl two_pos)
  --> p : 0 ≤ s.Gg a + ∑ c ∈ bx 5, s.Nc ((VB 1000 0).tr a) (a + c) + s.fin a 0 + s.gm a (YY 0)
  have n (c) (h : c ∈ bx 5) := single_le_sum (fun c _ => s.N_nn (a + c)) h
  --> n : ∀ c ∈ bx 5, s.Nc 1 (a + c) ≤ ∑ x ∈ bx 5, s.Nc 1 (a + x)
  have q : ∑ c ∈ bx 5, s.Nc ((VB 1000 0).tr a) (a + c) ≤ C * ∑ c ∈ bx 5, s.Nc 1 (a + c) := by
    rw [mul_sum]; refine sum_le_sum fun c _ => ?_
    --> c : Z3;  x✝ : c ∈ bx 5  ⊢ s.Nc ((VB 1000 0).tr a) (a + c) ≤ C * s.Nc 1 (a + c)
    have := s.N_ge (V := -(VB 1000 0).tr a) (r := -C) (c := a + c) fun _ _ => neg_le_neg (le_of_abs_le (h _))
    --> this : -C * s.Nc 1 (a + c) ≤ s.Nc (-(VB 1000 0).tr a) (a + c)
    rw [show s.Nc (-_) _ = -s.Nc _ _ from map_neg (AddMonoidHom.mk' (s.Nc · _) fun _ _ => s.N_add ..) _] at this; /-> this : -C * s.Nc 1 (a + c) ≤ -s.Nc ((VB 1000 0).tr a) (a + c) -/ linarith only [this]
  have r : s.fin a 0 + s.gm a (YY 0) ≤ (∑ i ∈ range nm, ∑ j ∈ range nm, |LL 0 i j + YY 0 i j| + ∑ c ∈ bx 5, |lam 0 (enc c)|) * ∑ c ∈ bx 5, s.Nc 1 (a + c) := by
    rw [fin, sub_add_eq_add_sub, ← gm_add, add_mul]; simp only [gm, sum_mul, sub_eq_add_neg, ← sum_neg_distrib]
    --> ⊢ ∑ x ∈ range nm, ∑ x_1 ∈ range nm, (LL 0 x x_1 + YY 0 x x_1) * (s.G (xb a x)) (xb a x_1) + ∑ x ∈ bx 5, -(lam 0 (enc x) * s.Nc 1 (a + x)) ≤ ∑ x ∈ range nm, ∑ i ∈ range nm, |LL 0 x i + YY 0 x i| * ∑ c ∈ bx 5, s.Nc 1 (a + c) + ∑ i ∈ bx 5, |lam 0 (enc i)| * ∑ c ∈ bx 5, s.Nc 1 (a + c)
    refine add_le_add (sum_le_sum fun i hi => sum_le_sum fun j hj => ?_) (sum_le_sum fun c hc => ?_)
    --> i : ℕ;  hi : i ∈ range nm;  j : ℕ;  hj : j ∈ range nm
    --> ⊢ (LL 0 i j + YY 0 i j) * (s.G (xb a i)) (xb a j) ≤ |LL 0 i j + YY 0 i j| * ∑ c ∈ bx 5, s.Nc 1 (a + c)
    · have := s.G_cs (xb a i) (xb a j) one_pos
      --> this : |2 * (s.G (xb a i)) (xb a j)| ≤ 1 * (s.G (xb a i)) (xb a i) + 1 / 1 * (s.G (xb a j)) (xb a j)
      grw [le_abs_self (_ * _), abs_mul]; gcongr; unfold xb at this ⊢
      --> this : |2 * (s.G ((lf (a + key i)) (cs (KN i)))) ((lf (a + key j)) (cs (KN j)))| ≤ 1 * (s.G ((lf (a + key i)) (cs (KN i)))) ((lf (a + key i)) (cs (KN i))) + 1 / 1 * (s.G ((lf (a + key j)) (cs (KN j)))) ((lf (a + key j)) (cs (KN j)))
      --> ⊢ |(s.G ((lf (a + key i)) (cs (KN i)))) ((lf (a + key j)) (cs (KN j)))| ≤ ∑ c ∈ bx 5, s.Nc 1 (a + c)
      grw [s.G_N, s.G_N, n _ (key5 hi), n _ (key5 hj), abs_mul, abs_two] at this; /-> this : 2 * |…| ≤ 1 * ∑ x ∈ bx 5, s.Nc 1 (a + x) + 1 / 1 * ∑ x ∈ bx 5, s.Nc 1 (a + x) -/ linarith only [this]
    --> c : Z3;  hc : c ∈ bx 5
    --> ⊢ -(lam 0 (enc c) * s.Nc 1 (a + c)) ≤ |lam 0 (enc c)| * ∑ c ∈ bx 5, s.Nc 1 (a + c)
    · grw [neg_le_abs, abs_mul, abs_of_nonneg (s.N_nn _), n c hc]
  rw [← mul_sum]; /-> ⊢ 0 ≤ s.Gg a + … * ∑ i ∈ bx 5, s.Nc 1 (a + i) -/ linarith only [p, q, r]
lemma flow : HasSum (fun a => if bcc a then s.fm nv (s.XV a) MF else 0) 0 := by
  let F (r a) := ∑ i ∈ range nv, if sp i r < nv then ∑ j ∈ range nv, if sp j r < nv then DD i j * s.D (s.XV a i * s.XV a j) else 0 else 0
  have e (a) : s.fm nv (s.XV a) MF = ∑ r ∈ range NS, (F r a - F r (a + SV r)) := by
    simp only [fm, MF, sum_mul, sum_comm (t := range NS)]; congr! 1 with r
    --> r : ℕ;  a✝ : r ∈ range NS
    --> ⊢ ∑ x ∈ range nv, ∑ x_1 ∈ range nv, ((if sp x r < nv ∧ sp x_1 r < nv then DD x x_1 else 0) - if sm x r < nv ∧ sm x_1 r < nv then DD (sm x r) (sm x_1 r) else 0) * s.D (s.XV a x * s.XV a x_1) = F r a - F r (a + SV r)
    simp only [sub_mul, sum_sub_distrib, ite_and, ite_mul, zero_mul, sum_ite_irrel, sum_const_zero, F, sm, sp, scd_eq, XV, add_assoc]; rw [sub_right_inj]
    simp only [← fun i x => sh_sum (SV5 r) le_rfl fun j k J => DD i j * s.D (x * s.X (a + k) J)]
    exact sh_sum (SV5 r) le_rfl fun i k J => ∑ j ∈ range nv, if sh (ng (enc (SV r))) j < nv then DD i (sh (ng (enc (SV r))) j) * s.D (s.X (a + k) J * s.XV a j) else 0
  have k (r) (h : r ∈ range NS) : HasSum (fun a => if bcc a then F r a - F r (a + SV r) else 0) 0 := by
    have b := (f_key.2.2.2 r (mem_range.1 h)).1; rw [scd_eq, isb_enc (SV5 r)] at b
    --> b : bcc (SV r)
    have : Summable (F r) := summable_of_ne_finset_zero (s := bx (s.L + 7)) fun a h => sum_eq_zero fun i _ => by
      --> a : Z3;  h : a ∉ bx (s.L + 7);  i : ℕ;  x✝ : i ∈ range nv
      --> ⊢ (if sp i r < nv then ∑ j ∈ range nv, if sp j r < nv then DD i j * s.D (s.XV a i * s.XV a j) else 0 else 0) = 0
      simp [XV, s.X_far (c := a + key i) fun k => h (by simpa using add_bx (M := s.L + 7) k (neg_bx.2 (key6 i)))]
    have k := (sum_if this bcc).hasSum
    --> k : HasSum (fun a => if bcc a then F r a else 0) (∑' (b : Z3), if bcc b then F r b else 0)
    have k := k.sub ((Equiv.addRight (SV r)).hasSum_iff.2 k); rw [sub_self] at k
    --> k : HasSum (fun b => (if bcc b then F r b else 0) - (… ∘ ⇑(Equiv.addRight (SV r))) b) 0
    refine k.congr_fun fun a => ?_
    --> a : Z3
    --> ⊢ (if bcc a then F r a - F r (a + SV r) else 0) = (if bcc a then F r a else 0) - ((fun a => if bcc a then F r a else 0) ∘ ⇑(Equiv.addRight (SV r))) a
    simp [show bcc (a + SV r) ↔ bcc a from ⟨fun h => by simpa using h.sub b, (·.add b)⟩, ite_sub_ite]
  simpa only [e, sum_ite_irrel, sum_const_zero] using hasSum_sum k
def E : BN s.N P →ₗ[ℝ] ℝ := IN (mu s.L) ∘ₗ LinearMap.mulRight ℝ (s.ψ * s.ψ)
lemma E_def (F) : IN (mu s.L) (F * (s.ψ * s.ψ)) = s.E F := rfl
lemma E_one : s.E 1 = 1 := by rw [← E_def, one_mul, s.one]
lemma E_mono {F G : BN s.N P} (h : ∀ x, F x ≤ G x) : s.E F ≤ s.E G := IN_mono _ fun x => mul_le_mul_of_nonneg_right (h x) (mul_self_nonneg _)
lemma N_one : HasSum (s.Nc 1) s.N := by simpa [rho, show ∀ i : Fin s.N, co i (1 : B P) = 1 from fun _ => rfl, s.one] using s.N_sum 1
lemma gauge : ∃ C ≥ 0, ∀ (s : St) n (F : B P), (∀ x, 0 ≤ F x) → (∀ x, ¬Deep (Lam n) 5 (rd x) → 1 ≤ F x) →
    ∑ a ∈ Lam n, s.Gg a ≤ (∑ i, IN (mu s.L) (s.tau i)) / 2.7 + -chem * s.N + C * ∑ i, s.E (co i F) := by
  obtain ⟨C, C0, h⟩ := ghost
  --> C : ℝ;  C0 : C ≥ 0;  h : ∀ (s : St) (a : Z3), 0 ≤ s.Gg a + ∑ c ∈ bx 5, C * s.Nc 1 (a + c)
  refine ⟨∑ c ∈ bx 5, C, by positivity, fun s n F F0 F1 => ?_⟩
  --> s : St;  n : ℕ;  F : B P;  F0 : ∀ (x : P), 0 ≤ F x;  F1 : ∀ (x : P), ¬Deep (Lam n) 5 (rd x) → 1 ≤ F x
  --> ⊢ ∑ a ∈ Lam n, s.Gg a ≤ … + (∑ c ∈ bx 5, C) * ∑ i, s.E (co i F)
  obtain ⟨v, a, b⟩ := ((Le.conv (s.T_sum.div_const 2.7).summable (s.T_sum.div_const 2.7) bcc _ fun b => mul_le_of_le_one_left (by have := s.T_nn b; positivity) (share b).1).add
    (Le.conv s.N_one.summable (s.N_one.mul_left (-chem)) bcc _ fun b => mul_le_mul_of_nonneg_right (share b).2 (s.N_nn b))).add
    (Le.conv s.N_one.summable ((s.N_sum F).mul_left (∑ c ∈ bx 5, C)) (fun a => bcc a ∧ a ∉ Lam n) (fun _ => C) fun b => by
      --> b : Z3
      --> ⊢ (∑ c ∈ bx 5, if bcc (b - c) ∧ b - c ∉ Lam n then C else 0) * s.Nc 1 b ≤ (∑ c ∈ bx 5, C) * s.Nc F b
      by_cases d : Deep (Lam n) 5 b
      --> d : Deep (Lam n) 5 b
      · grw [← s.N_ge fun _ _ => F0 _, sum_eq_zero fun c k => if_neg fun e => e.2 (d _ (neg_bx.2 k) e.1)]; /-> ⊢ 0 * s.Nc 1 b ≤ (∑ c ∈ bx 5, C) * (0 * s.Nc 1 b) -/ simp
      --> d : ¬Deep (Lam n) 5 b
      · have := s.N_nn b
        --> this : 0 ≤ s.Nc 1 b
        grw [← s.N_ge (c := b) fun y k => F1 _ (by rwa [rd_loc k]), one_mul]; gcongr; /-> c : Z3;  a✝ : c ∈ bx 5  ⊢ (if bcc (b - c) ∧ b - c ∉ Lam n then C else 0) ≤ C -/ split_ifs <;> linarith)
  --> v : ℝ
  --> a : v ≤ (∑ i, (IN (mu s.L)) (s.tau i)) / 2.7 + -chem * ↑s.N + (∑ c ∈ bx 5, C) * ∑ i, (IN (mu s.L)) (s.rho F i)
  --> b : HasSum (fun a => ((if bcc a then ∑ c ∈ bx 5, th (enc c) * (s.Tc (a + c) / 2.7) else 0) + if bcc a then ∑ c ∈ bx 5, nu (enc c) * s.Nc 1 (a + c) else 0) + if bcc a ∧ a ∉ Lam n then ∑ c ∈ bx 5, C * s.Nc 1 (a + c) else 0) v
  refine le_trans (le_of_eq ?_) ((sum_le_hasSum (Lam n) (fun a k => ?_) (b.add s.flow)).trans ((add_zero _).trans_le a))
  --> ⊢ ∑ a ∈ Lam n, s.Gg a = ∑ i ∈ Lam n, ((((if bcc i then ∑ c ∈ bx 5, th (enc c) * (s.Tc (i + c) / 2.7) else 0) + if bcc i then ∑ c ∈ bx 5, nu (enc c) * s.Nc 1 (i + c) else 0) + if bcc i ∧ i ∉ Lam n then ∑ c ∈ bx 5, C * s.Nc 1 (i + c) else 0) + if bcc i then s.fm nv (s.XV i) MF else 0)
  · exact sum_congr rfl fun a h => by simp [h, Lam_bcc n a h, Gg]
  --> a : Z3;  k : a ∉ Lam n
  --> ⊢ 0 ≤ (((if bcc a then ∑ c ∈ bx 5, th (enc c) * (s.Tc (a + c) / 2.7) else 0) + if bcc a then ∑ c ∈ bx 5, nu (enc c) * s.Nc 1 (a + c) else 0) + if bcc a ∧ a ∉ Lam n then ∑ c ∈ bx 5, C * s.Nc 1 (a + c) else 0) + if bcc a then s.fm nv (s.XV a) MF else 0
  · have := h s a; simp only [k, not_false_iff, and_true, Gg] at this ⊢; /-> this : 0 ≤ ∑ c ∈ bx 5, th (enc c) * (s.Tc (a + c) / 2.7) + ∑ c ∈ bx 5, nu (enc c) * s.Nc 1 (a + c) + s.fm nv (s.XV a) MF + ∑ c ∈ bx 5, C * s.Nc 1 (a + c)  ⊢ 0 ≤ (… + if bcc a then ∑ c ∈ bx 5, C * s.Nc 1 (a + c) else 0) + … -/ split_ifs <;> linarith only [this]
lemma N_cut (V : B P) (a) : ∑ c ∈ bx 5, s.Nc (V.tr a) (a + c) = ∑ i, s.E (co i ((cut (bx 5) * V).tr a)) := by
  have e (c) : s.Nc ((cut (bx 5) * V).tr a) (a + c) = (if c ∈ bx 5 then 1 else 0 : ℝ) • s.Nc (V.tr a) (a + c) := by
    rw [Nc, Nc, ← map_smul]; congr 1; ext; rw [Pi.smul_apply, smul_ap, N_ap, N_ap, ← smul_eq_mul _ (I3 _), ← map_smul]
    --> x✝¹ : Fin s.N;  x✝ : Fin s.N → P
    --> ⊢ I3 (loc (a + c) ((cut (bx 5) * V).tr a) * (s.u (a + c) x✝¹ x✝ * s.u (a + c) x✝¹ x✝)) = I3 ((if c ∈ bx 5 then 1 else 0) • (loc (a + c) (V.tr a) * (s.u (a + c) x✝¹ x✝ * s.u (a + c) x✝¹ x✝)))
    exact I3_congr fun y k => by simp only [smul_ap]; /-> y : P;  k : InC y  ⊢ … y = (if c ∈ bx 5 then 1 else 0) * … y -/ simp [cut, rd_sub, rd_loc k]
  refine .trans ?_ ((hasSum_sum_of_ne_finset_zero (s := bx 5) ?_).unique ((Equiv.addLeft a).hasSum_iff.2 (s.N_sum _))) <;> simp +contextual [e]
end St
end A
end
noncomputable section
open MeasureTheory Finset Real Filter Topology Function
open scoped BigOperators
namespace A
open Numerics
/-! # The lower bound -/
variable {n N : ℕ} [FF]
def ex (σ : Sample n) (a : Z3) : ℕ := (extend pos σ 0 a : Fin 2)
lemma ex_pos (σ : Sample n) (a) : ex σ (pos a) = σ a := by rw [ex, pos_inj.extend_apply]
def sg (σ : Sample n) (a : Z3) : ℝ := if a ∈ Lam n then 2 * ex σ a - 1 else 0
lemma E2 (f : Fin 2 → ℝ) : 𝔼 k, f k = (f 0 + f 1) / 2 := by simp [expect_eq_sum_div_card]
lemma sg1 (a) : 𝔼 σ : Sample n, sg σ a = 0 := by
  unfold sg; split_ifs with h; swap; /-> h : a ∉ Lam n  ⊢ 𝔼 i, 0 = 0 -/ simp
  --> h : a ∈ Lam n  ⊢ 𝔼 i, (2 * ↑(ex i a) - 1) = 0
  obtain ⟨a, -, rfl⟩ := mem_image.1 h
  --> a : Ix n;  h : pos a ∈ Lam n  ⊢ 𝔼 i, (2 * ↑(ex i (pos a)) - 1) = 0
  simp only [ex_pos]; rw [ex1 a fun k : Fin 2 => 2 * (k : ℕ) - 1, E2]; /-> ⊢ (2 * ↑↑0 - 1 + (2 * ↑↑1 - 1)) / 2 = 0 -/ norm_num
lemma sg2 (a b) : 𝔼 σ : Sample n, sg σ a * sg σ b = if a = b then if a ∈ Lam n then 1 else 0 else 0 := by
  by_cases h : a ∈ Lam n; swap; /-> h : a ∉ Lam n -/ simp [sg, h]
  --> h : a ∈ Lam n
  by_cases k : b ∈ Lam n; swap; /-> k : b ∉ Lam n -/ simp +contextual [sg, k]
  --> k : b ∈ Lam n
  simp only [sg, h, k, if_true]
  --> ⊢ 𝔼 i, (2 * ↑(ex i a) - 1) * (2 * ↑(ex i b) - 1) = if a = b then 1 else 0
  obtain ⟨a, -, rfl⟩ := mem_image.1 h; obtain ⟨b, -, rfl⟩ := mem_image.1 k
  --> a : Ix n;  h : pos a ∈ Lam n;  b : Ix n;  k : pos b ∈ Lam n
  --> ⊢ 𝔼 i, (2 * ↑(ex i (pos a)) - 1) * (2 * ↑(ex i (pos b)) - 1) = if pos a = pos b then 1 else 0
  simp only [ex_pos, pos_inj.eq_iff]; rw [ex2 a b fun k l : Fin 2 => (2 * (k : ℕ) - 1) * (2 * (l : ℕ) - 1)]; /-> ⊢ (𝔼 k, 𝔼 l, (2 * ↑↑k - 1) * (2 * ↑↑l - 1) + if a = b then 𝔼 k, (2 * ↑↑k - 1) * (2 * ↑↑k - 1) - 𝔼 k, 𝔼 l, (2 * ↑↑k - 1) * (2 * ↑↑l - 1) else 0) = if a = b then 1 else 0 -/ norm_num [E2]
def bet (σ : Sample n) (m : Z3 × ℕ) := b0 m.2 + ∑ r ∈ range NS, b1 r m.2 * sg σ (m.1 - SV r)
lemma bet_sq : 𝔼 σ : Sample n, 2 * ∑ m ∈ MI n, bet σ m ^ 2 ≤ n ^ 3 * cb := by
  rw [← mul_expect, expect_sum_comm, MI, sum_product, mul_sum]
  --> ⊢ ∑ i ∈ Lam n, 2 * ∑ y ∈ range NP, 𝔼 i_1, bet i_1 (i, y) ^ 2 ≤ ↑n ^ 3 * cb
  refine (sum_le_sum (g := fun _ => cb) fun a _ => mul_le_mul_of_nonneg_left (sum_le_sum fun m _ => ?_) two_pos.le).trans (by simp)
  --> a : Z3;  x✝¹ : a ∈ Lam n;  m : ℕ;  x✝ : m ∈ range NP
  --> ⊢ 𝔼 i, bet i (a, m) ^ 2 ≤ b0 m ^ 2 + ∑ r ∈ range NS, ∑ q ∈ range NS, if scd r = scd q then b1 r m * b1 q m else 0
  simp only [bet, add_sq, sq (∑ _ ∈ _, _), sum_mul_sum, mul_mul_mul_comm (b1 ..) (sg ..), expect_add_distrib, ← mul_expect, expect_sum_comm, sg1, sg2,
    Fintype.expect_const, mul_zero, sum_const_zero, add_zero, add_le_add_iff_left, sub_right_inj, scd_eq, enc_inj (SV5 _) (SV5 _)]
  --> ⊢ (∑ x ∈ range NS, ∑ x_1 ∈ range NS, b1 x m * b1 x_1 m * if SV x = SV x_1 then if a - SV x ∈ Lam n then 1 else 0 else 0) ≤ ∑ x ∈ range NS, ∑ x_1 ∈ range NS, if SV x = SV x_1 then b1 x m * b1 x_1 m else 0
  have := sum_nonneg fun c (_ : c ∈ bx 5) => mul_self_nonneg (∑ r ∈ range NS, if SV r = c then if a - c ∈ Lam n then 0 else b1 r m else 0)
  --> this : 0 ≤ ∑ i ∈ bx 5, (∑ r ∈ range NS, if SV r = i then if a - i ∈ Lam n then 0 else b1 r m else 0) * ∑ r ∈ range NS, if SV r = i then if a - i ∈ Lam n then 0 else b1 r m else 0
  simp only [sum_mul_sum, sum_comm (s := bx 5)] at this
  --> this : 0 ≤ ∑ x ∈ range NS, ∑ y ∈ range NS, ∑ x_1 ∈ bx 5, (if SV x = x_1 then if a - x_1 ∈ Lam n then 0 else b1 x m else 0) * if SV y = x_1 then if a - x_1 ∈ Lam n then 0 else b1 y m else 0
  refine sub_nonneg.1 (this.trans_eq ?_); simp only [← sum_sub_distrib]; congr! 2 with r _ q
  --> r : ℕ;  a✝¹ : r ∈ range NS;  q : ℕ;  a✝ : q ∈ range NS
  --> ⊢ (∑ x ∈ bx 5, (if SV r = x then if a - x ∈ Lam n then 0 else b1 r m else 0) * if SV q = x then if a - x ∈ Lam n then 0 else b1 q m else 0) = (if SV r = SV q then b1 r m * b1 q m else 0) - b1 r m * b1 q m * if SV r = SV q then if a - SV r ∈ Lam n then 1 else 0 else 0
  rw [sum_eq_single_of_mem (SV r) (SV5 r) fun _ _ h => by simp [h.symm]]; by_cases h : SV r = SV q <;> simp [h, eq_comm]; /-> h : SV r = SV q  ⊢ (if a - SV q ∈ Lam n then 0 else if a - SV q ∈ Lam n then 0 else b1 r m * b1 q m) = b1 r m * b1 q m - if a - SV q ∈ Lam n then b1 r m * b1 q m else 0 -/ split_ifs <;> simp
lemma el_eq (σ : Sample n) : electrons σ = ∑ a, ((σ a : ℕ) + 1) := by simp [electrons, form_eq]
lemma el_bd (σ : Sample n) : n ^ 3 ≤ electrons σ := by simp [el_eq, sum_add_distrib]
def Dw (σ : Sample n) (N : ℕ) : BN N P := ∑ i, ∑ j, (chg σ i * chg σ j) • wB.c fun x => plc x i - plc x j
lemma Dw_ap (σ : Sample n) (x) : Dw σ N x = bf2 wB univ (chg σ) (plc x) univ (chg σ) (plc x) := by simp only [Dw, sum_ap]; /-> ⊢ ∑ x_1, ∑ i, ((chg σ x_1 * chg σ i) • wB.c (fun x => plc x x_1 - plc x i) ⋯) x = … -/ rfl
open Classical in
def outF (n : ℕ) : B P := (⟨fun a => if Deep (Lam n) 5 a then 0 else 1, .of_discrete, 1, fun _ => by split_ifs <;> simp⟩ : B Z3).c rd
def unZ (R : Z3) := if R = 0 ∨ 4 < nsq (pt R) then 0 else if nsq (pt R) ≤ 3 then ulf 3072 else ulf 4096
def efZ (R : Z3) (s u : ℕ) := (s + 1) * ∑ t ∈ range ND, dv u t * gs (be t) (pt R) + 1 / 2 * ∑ t ∈ range ND, ∑ v ∈ range ND, dv s t * dv u v * JK (be t) (be v) (pt R) - (s + 1) * (u + 1) / 2 * unZ R
lemma confine' {w wh : P → ℝ} {m : ℝ} (hw : Rep w wh) (hm : 0 < m) (hl : ∀ q, Wh m q ≤ wh q) (K Q : Set P) (hK : IsClosed K) (hQ : IsCompact Q) (U : Set P) (hU : IsOpen U) (hKU : K ⊆ U) {δ : ℝ} (hδ : 0 < δ) (d1 : δ ≤ 1) :
    ∃ F, Ctl w F ∧ (∀ x, 0 ≤ F x) ∧ (∀ x ∈ Q, F x ≤ 9 + δ ∧ (x ∈ K → F x ≤ δ + δ)) ∧ ∀ x ∉ U, 1 ≤ F x := by
  let g (b z) : C(P, ℝ) := ⟨fun x => gs b (x - z), by fun_prop⟩
  let M : Submonoid C(P, ℝ) := ⟨⟨{f | f = 1 ∨ ∃ c : ℝ, ∃ b > 0, ∃ z, f = c • g b z}, by
    --> ⊢ ∀ {a b : C(P, ℝ)}, a ∈ {f | f = 1 ∨ ∃ c, ∃ b > 0, ∃ z, f = c • g b z} → b ∈ {f | f = 1 ∨ ∃ c, ∃ b > 0, ∃ z, f = c • g b z} → a * b ∈ {f | f = 1 ∨ ∃ c, ∃ b > 0, ∃ z, f = c • g b z}
    rintro _ _ (rfl | ⟨c, b, hb, z, rfl⟩) h
    --> b✝ : C(P, ℝ);  h : b✝ ∈ {f | f = 1 ∨ ∃ c, ∃ b > 0, ∃ z, f = c • g b z}
    --> ⊢ 1 * b✝ ∈ {f | f = 1 ∨ ∃ c, ∃ b > 0, ∃ z, f = c • g b z}
    · rwa [one_mul]
    --> b✝ : C(P, ℝ);  c b : ℝ;  hb : b > 0;  z : P;  h : b✝ ∈ {f | f = 1 ∨ ∃ c, ∃ b > 0, ∃ z, f = c • g b z}
    --> ⊢ c • g b z * b✝ ∈ {f | f = 1 ∨ ∃ c, ∃ b > 0, ∃ z, f = c • g b z}
    rcases h with rfl | ⟨c', b', hb', z', rfl⟩
    --> ⊢ c • g b z * 1 ∈ {f | f = 1 ∨ ∃ c, ∃ b > 0, ∃ z, f = c • g b z}
    · exact .inr ⟨c, b, hb, z, by simp⟩
    --> c' b' : ℝ;  hb' : b' > 0;  z' : P
    --> ⊢ c • g b z * c' • g b' z' ∈ {f | f = 1 ∨ ∃ c, ∃ b > 0, ∃ z, f = c • g b z}
    refine .inr ⟨c * c' * gs (b * b' / (b + b')) (z - z'), b + b', by positivity, (b + b')⁻¹ • (b • z + b' • z'), ?_⟩
    --> ⊢ c • g b z * c' • g b' z' = (c * c' * gs (b * b' / (b + b')) (z - z')) • g (b + b') ((b + b')⁻¹ • (b • z + b' • z'))
    ext x; change c * gs _ _ * (c' * gs _ _) = _ * gs _ _
    --> x : P
    --> ⊢ c * gs b (x - z) * (c' * gs b' (x - z')) = c * c' * gs (b * b' / (b + b')) (z - z') * gs (b + b') (x - (b + b')⁻¹ • (b • z + b' • z'))
    rw [mul_mul_mul_comm, mul_assoc (c * c')]; congr 1
    --> ⊢ gs b (x - z) * gs b' (x - z') = gs (b * b' / (b + b')) (z - z') * …
    simp [gs, ← exp_add, nsq, Fin.sum_univ_three]; field_simp; ring⟩, .inl rfl⟩
  let S := Algebra.adjoin ℝ (M : Set C(P, ℝ))
  have sm {F} (c : ℝ) (h : Ctl w F) : Ctl w fun x => c * F x := fun ε he => (h (ε / (|c| + 1)) (by positivity)).mono fun n h ι s a x e => by
    --> F : P → ℝ;  c : ℝ;  h✝ : Ctl w F;  ε : ℝ;  he : ε > 0;  n : ℕ
    --> h : ∀ (ι : Type) (s : Finset ι) (a : ι → ℝ) (x : ι → P), ∑ i ∈ s, a i = 0 → |∑ i ∈ s, a i * F ((↑n)⁻¹ • x i)| ≤ ε / (|c| + 1) * (bf2 w s a x s a x + ↑n ^ 3)
    --> ι : Type;  s : Finset ι;  a : ι → ℝ;  x : ι → P;  e : ∑ i ∈ s, a i = 0
    --> ⊢ |∑ i ∈ s, a i * (fun x => c * F x) ((↑n)⁻¹ • x i)| ≤ ε * (bf2 w s a x s a x + ↑n ^ 3)
    have := bf2_nn hw hl s a x
    --> this : 0 ≤ bf2 w s a x s a x
    simp only [mul_left_comm _ c, ← mul_sum, abs_mul]; grw [h ι s a x e, ← mul_assoc]; gcongr; field_simp; /-> ⊢ |c| ≤ |c| + 1 -/ linarith
  have one : Ctl w fun _ => 1 := fun ε he => .of_forall fun n ι s a x e => by
    --> ε : ℝ;  he : ε > 0;  n : ℕ;  ι : Type;  s : Finset ι;  a : ι → ℝ;  x : ι → P;  e : ∑ i ∈ s, a i = 0
    --> ⊢ |∑ i ∈ s, a i * (fun x => 1) ((↑n)⁻¹ • x i)| ≤ ε * (bf2 w s a x s a x + ↑n ^ 3)
    have := bf2_nn hw hl s a x
    --> this : 0 ≤ bf2 w s a x s a x
    simp only [mul_one, e, abs_zero]; /-> ⊢ 0 ≤ ε * (bf2 w s a x s a x + ↑n ^ 3) -/ positivity
  --> one : Ctl w fun x => 1
  have hS (f) (h : f ∈ S.toSubmodule) : Ctl w f := by
    rw [Algebra.adjoin_eq_span, Submonoid.closure_eq] at h
    --> h : f ∈ Submodule.span ℝ ↑M
    induction h using Submodule.span_induction with
    --> h : f ∈ ↑M
    | mem f h => rcases h with rfl | ⟨c, b, hb, z, rfl⟩; /-> ⊢ Ctl w ⇑1 -/ exacts [one, sm c (ctl_gs hw hm hl hb z)]
    --> ⊢ Ctl w ⇑0
    | zero => convert sm 0 one; /-> x✝ : P  ⊢ 0 x✝ = 0 * 1 -/ simp
    --> c : ℝ;  h : Ctl w ⇑f  ⊢ Ctl w ⇑(c • f)
    | smul c f _ h => exact sm c h
    | add f g _ _ h k =>
      --> g : C(P, ℝ);  hy✝ : g ∈ Submodule.span ℝ ↑M;  h : Ctl w ⇑f;  k : Ctl w ⇑g  ⊢ Ctl w ⇑(f + g)
      intro ε he
      --> ε : ℝ;  he : ε > 0
      --> ⊢ ∀ᶠ (n : ℕ) in atTop, ∀ (ι : Type) (s : Finset ι) (a : ι → ℝ) (x : ι → P), ∑ i ∈ s, a i = 0 → |∑ i ∈ s, a i * (f + g) ((↑n)⁻¹ • x i)| ≤ ε * (bf2 w s a x s a x + ↑n ^ 3)
      filter_upwards [h _ (half_pos he), k _ (half_pos he)] with n h k ι s a x e
      --> n : ℕ
      --> h : ∀ (ι : Type) (s : Finset ι) (a : ι → ℝ) (x : ι → P), ∑ i ∈ s, a i = 0 → |∑ i ∈ s, a i * f ((↑n)⁻¹ • x i)| ≤ ε / 2 * (bf2 w s a x s a x + ↑n ^ 3)
      --> k : ∀ (ι : Type) (s : Finset ι) (a : ι → ℝ) (x : ι → P), ∑ i ∈ s, a i = 0 → |∑ i ∈ s, a i * g ((↑n)⁻¹ • x i)| ≤ ε / 2 * (bf2 w s a x s a x + ↑n ^ 3)
      --> ι : Type;  s : Finset ι;  a : ι → ℝ;  x : ι → P;  e : ∑ i ∈ s, a i = 0
      simp only [ContinuousMap.add_apply, mul_add (a _), sum_add_distrib]; grw [abs_add_le, h ι s a x e, k ι s a x e]; /-> ⊢ ε / 2 * (bf2 w s a x s a x + ↑n ^ 3) + ε / 2 * (bf2 w s a x s a x + ↑n ^ 3) ≤ ε * (bf2 w s a x s a x + ↑n ^ 3) -/ linarith
  have hg (z) : g 1 z ∈ S := Algebra.subset_adjoin (.inr ⟨1, 1, one_pos, z, by simp⟩)
  obtain ⟨c, hc, hc'⟩ := (hQ.insert 0).exists_forall_le' (gs_c 1).continuousOn fun x _ => gs_pos 1 x
  --> c : ℝ;  hc : 0 < c;  hc' : ∀ b ∈ insert 0 Q, c ≤ gs 1 b
  obtain ⟨t, t0, t1, t2⟩ := exists_continuous_zero_one_of_isClosed hK hU.isClosed_compl (Set.disjoint_compl_right_iff_subset.2 hKU)
  --> t : C(P, ℝ);  t0 : Set.EqOn (⇑t) 0 K;  t1 : Set.EqOn (⇑t) 1 Uᶜ;  t2 : ∀ (x : P), t x ∈ Set.Icc 0 1
  obtain ⟨f, hf, hf'⟩ := ContinuousMap.exists_mem_subalgebra_near_continuous_of_isCompact_of_separatesPoints (A := S)
    (fun x y h => ⟨_, ⟨_, hg y, rfl⟩, by simpa [g, gs] using (nsq_pos (sub_ne_zero.2 h)).ne'⟩) (t + t) (isCompact_closedBall 0 √(-log (c / 2))) hδ
  --> f : C(P, ℝ);  hf : f ∈ S;  hf' : ∀ x ∈ Metric.closedBall 0 √(-log (c / 2)), ‖f x - (t + t) x‖ < δ
  have c1 : 0 ≤ 1 - c := by simpa using hc' 0
  have c2 : 0 < 1 - c / 2 := by linarith
  obtain ⟨k, hk⟩ := (((tendsto_pow_atTop_nhds_zero_of_lt_one (r := (1 - c / 2)⁻¹ * (1 - c)) (by positivity) (by rw [inv_mul_lt_one₀ c2]; linarith))).eventually_le_const (u := δ) (by linarith)).exists
  --> k : ℕ;  hk : ((1 - c / 2)⁻¹ * (1 - c)) ^ k ≤ δ
  have p (x) : 0 ≤ 1 - gs 1 x := sub_nonneg.2 (gs_le zero_le_one x)
  refine ⟨fun x => |f x| ^ 2 + ((1 - c / 2)⁻¹ * (1 - gs 1 x)) ^ k, ?_, fun x => by have := p x; positivity, fun x hx => ?_, fun x hx => ?_⟩
  --> ⊢ Ctl w fun x => |f x| ^ 2 + ((1 - c / 2)⁻¹ * (1 - gs 1 x)) ^ k
  · convert hS _ (S.add_mem (S.pow_mem hf 2) (S.pow_mem (S.smul_mem (S.sub_mem S.one_mem (hg 0)) (1 - c / 2)⁻¹) k))
    --> x✝ : P
    --> ⊢ |f x✝| ^ 2 + ((1 - c / 2)⁻¹ * (1 - gs 1 x✝)) ^ k = (f ^ 2 + ((1 - c / 2)⁻¹ • (1 - g 1 0)) ^ k) x✝
    simp [g]
  --> x : P;  hx : x ∈ Q
  --> ⊢ (fun x => |f x| ^ 2 + ((1 - c / 2)⁻¹ * (1 - gs 1 x)) ^ k) x ≤ 9 + δ ∧ (x ∈ K → (fun x => |f x| ^ 2 + ((1 - c / 2)⁻¹ * (1 - gs 1 x)) ^ k) x ≤ δ + δ)
  all_goals
    have := p x
    have b (h : c / 2 ≤ gs 1 x) : |f x - (t x + t x)| < δ := hf' x (by
      rw [gs, ← log_le_iff_le_exp (by positivity)] at h
      rw [mem_closedBall_zero_iff, pi_norm_le_iff_of_nonneg (by positivity)]
      exact fun i => abs_le_sqrt (by linarith [le_nsq x i]))
    beta_reduce
  --> this : 0 ≤ 1 - gs 1 x;  b : c / 2 ≤ gs 1 x → |f x - (t x + t x)| < δ
  --> ⊢ … ≤ 9 + δ ∧ (x ∈ K → … ≤ δ + δ)
  · have h := hc' x (.inr hx)
    --> h : c ≤ gs 1 x
    have := (b (by linarith)).le
    --> this : |f x - (t x + t x)| ≤ δ
    have k : ((1 - c / 2)⁻¹ * (1 - gs 1 x)) ^ k ≤ δ := le_trans (by gcongr) hk
    --> ⊢ |f x| ^ 2 + ((1 - c / 2)⁻¹ * (1 - gs 1 x)) ^ k✝ ≤ 9 + δ ∧ (x ∈ K → |f x| ^ 2 + ((1 - c / 2)⁻¹ * (1 - gs 1 x)) ^ k✝ ≤ δ + δ)
    refine ⟨add_le_add ?_ k, fun hx => add_le_add ?_ k⟩
    --> ⊢ |f x| ^ 2 ≤ 9
    · rw [abs_le] at this; grw [show |f x| ≤ 3 from abs_le.2 ⟨by linarith [(t2 x).1], by linarith [(t2 x).2]⟩]; /-> this : -δ ≤ f x - (t x + t x) ∧ f x - (t x + t x) ≤ δ  ⊢ 3 ^ 2 ≤ 9 -/ norm_num
    --> hx : x ∈ K  ⊢ |f x| ^ 2 ≤ δ
    · simp only [t0 hx, Pi.zero_apply, add_zero, sub_zero] at this; grw [this]; /-> this : |f x| ≤ δ  ⊢ δ ^ 2 ≤ δ -/ nlinarith
  --> hx : x ∉ U;  this : 0 ≤ 1 - gs 1 x;  b : c / 2 ≤ gs 1 x → |f x - (t x + t x)| < δ
  --> ⊢ 1 ≤ |f x| ^ 2 + ((1 - c / 2)⁻¹ * (1 - gs 1 x)) ^ k
  rcases le_total (c / 2) (gs 1 x) with h | h
  --> h : c / 2 ≤ gs 1 x
  · have := (abs_lt.1 (b h)).1; simp only [t1 hx, Pi.one_apply] at this
    --> this : -δ < f x - (1 + 1)
    exact le_add_of_le_of_nonneg (one_le_pow₀ (by linarith [le_abs_self (f x)])) (by positivity)
  --> h : gs 1 x ≤ c / 2
  · exact le_add_of_nonneg_of_le (by positivity) (one_le_pow₀ (by rw [one_le_inv_mul₀ c2]; /-> ⊢ 1 - c / 2 ≤ 1 - gs 1 x -/ linarith))
lemma out_le {ε : ℝ} (he : 0 < ε) : ∀ᶠ n in atTop, ∀ (σ : Sample n) N, N = electrons σ → ∀ x : Cf N, ∑ i, outF n (x i) ≤ ε * (Dw σ N x + n ^ 3) := by
  let l (x : P) (k : Fin 3) := (x 0 + x 1 + x 2 - x k) / 2
  obtain ⟨δ, d0, d1, d2⟩ : ∃ δ > 0, δ ≤ 1 ∧ δ ≤ ε / 1000 := ⟨min 1 (ε / 1000), by positivity, by simp⟩
  obtain ⟨F, h1, h2, h3, h4⟩ := confine' w_rep f_mu.1 wh_ge (l ⁻¹' Set.univ.pi fun _ => Set.Icc (2 * δ) (1 - 2 * δ)) (Set.univ.pi fun _ => Set.Icc (-3) 3)
    ((isClosed_set_pi fun _ _ => isClosed_Icc).preimage (by fun_prop)) (isCompact_univ_pi fun _ => isCompact_Icc)
    (l ⁻¹' Set.univ.pi fun _ => Set.Ioo δ (1 - δ)) ((isOpen_set_pi Set.finite_univ fun _ _ => isOpen_Ioo).preimage (by fun_prop))
    (fun x h k t => ⟨by linarith [(h k t).1], by linarith [(h k t).2]⟩) d0 d1
  --> F : P → ℝ;  h1 : Ctl (⇑wB) F;  h2 : ∀ (x : P), 0 ≤ F x
  --> h3 : ∀ x ∈ Set.univ.pi fun x => Set.Icc (-3) 3, F x ≤ 9 + δ ∧ ((x ∈ l ⁻¹' Set.univ.pi fun x => Set.Icc (2 * δ) (1 - 2 * δ)) → F x ≤ δ + δ)
  --> h4 : ∀ x ∉ l ⁻¹' Set.univ.pi fun x => Set.Ioo δ (1 - δ), 1 ≤ F x
  filter_upwards [h1 δ d0, eventually_gt_atTop 0, (tendsto_natCast_atTop_atTop.const_mul_atTop d0).eventually_ge_atTop 6] with n h1 n0 n1 σ N hN x
  --> n : ℕ
  --> h1 : ∀ (ι : Type) (s : Finset ι) (a : ι → ℝ) (x : ι → P), ∑ i ∈ s, a i = 0 → |∑ i ∈ s, a i * F ((↑n)⁻¹ • x i)| ≤ δ * (bf2 (⇑wB) s a x s a x + ↑n ^ 3)
  --> n0 : 0 < n;  n1 : 6 ≤ δ * ↑n;  σ : Sample n;  N : ℕ;  hN : N = electrons σ;  x : Cf N
  have a := le_of_abs_le (h1 _ univ (chg σ) (plc x) (by simp [chg, hN, el_eq, -neg_add_rev]))
  --> a : ∑ i, chg σ i * F ((↑n)⁻¹ • plc x i) ≤ δ * (bf2 (⇑wB) univ (chg σ) (plc x) univ (chg σ) (plc x) + ↑n ^ 3)
  simp only [← Dw_ap, Fintype.sum_sum_type] at a; simp only [chg, plc, Sum.elim_inl, Sum.elim_inr, one_mul, neg_mul, sum_neg_distrib] at a
  --> a : ∑ a₁, F ((↑n)⁻¹ • x a₁) + -∑ x, (↑↑(σ x) + 1) * F ((↑n)⁻¹ • pt (pos x)) ≤ δ * ((Dw σ N) x + ↑n ^ 3)
  have e (x k) : l ((n : ℝ)⁻¹ • x) k = l x k / n := by simp [l]; /-> ⊢ ((↑n)⁻¹ * x 0 + (↑n)⁻¹ * x 1 + (↑n)⁻¹ * x 2 - (↑n)⁻¹ * x k) / 2 = (x 0 + x 1 + x 2 - x k) / 2 / ↑n -/ ring
  have n2 : (0 : ℝ) < n := by positivity
  have b (x) : outF n x ≤ F ((n : ℝ)⁻¹ • x) := by
    simp only [outF, c_ap, mk_ap]; split_ifs with d; /-> d : Deep (Lam n) 5 (rd x)  ⊢ 0 ≤ F ((↑n)⁻¹ • x) -/ apply h2
    --> d : ¬Deep (Lam n) 5 (rd x)  ⊢ 1 ≤ F ((↑n)⁻¹ • x)
    refine h4 _ fun h => d fun R hR b => mem_Lam b fun k => ?_
    --> h : (↑n)⁻¹ • x ∈ l ⁻¹' Set.univ.pi fun x => Set.Ioo δ (1 - δ);  R : Z3;  hR : R ∈ bx 5
    --> b : bcc (rd x + R);  k : Fin 3
    --> ⊢ 0 ≤ (rd x + R) 0 + (rd x + R) 1 + (rd x + R) 2 - (rd x + R) k ∧ (rd x + R) 0 + (rd x + R) 1 + (rd x + R) 2 - (rd x + R) k < 2 * ↑n
    have a := h k trivial; rw [e, Set.mem_Ioo, lt_div_iff₀ n2, div_lt_iff₀ n2] at a
    --> a : δ * ↑n < l x k ∧ l x k < (1 - δ) * ↑n
    have b (k) : -5.5 ≤ ((rd x + R) k : ℤ) - x k ∧ ((rd x + R) k : ℤ) - x k ≤ 5.5 := by
      have : -5 ≤ (R k : ℝ) ∧ (R k : ℝ) ≤ 5 := by exact_mod_cast mem_bx.1 hR k
      have := abs_le.1 (rd_near x k); rw [Pi.add_apply]; push_cast; /-> this : -(1 / 2) ≤ x k - ↑(rd x k) ∧ x k - ↑(rd x k) ≤ 1 / 2  ⊢ -5.5 ≤ ↑(rd x k) + ↑(R k) - x k ∧ ↑(rd x k) + ↑(R k) - x k ≤ 5.5 -/ constructor <;> linarith
    generalize rd x + R = R at b
    --> hR : R✝ ∈ bx 5;  b✝ : bcc (rd x + R✝);  b : ∀ (k : Fin 3), -5.5 ≤ ↑(R k) - x k ∧ ↑(R k) - x k ≤ 5.5
    --> ⊢ 0 ≤ R 0 + R 1 + R 2 - R k ∧ R 0 + R 1 + R 2 - R k < 2 * ↑n
    simp only [l] at a; rify
    --> a : δ * ↑n < (x 0 + x 1 + x 2 - x k) / 2 ∧ (x 0 + x 1 + x 2 - x k) / 2 < (1 - δ) * ↑n
    --> ⊢ 0 ≤ ↑(R 0) + ↑(R 1) + ↑(R 2) - ↑(R k) ∧ ↑(R 0) + ↑(R 1) + ↑(R 2) - ↑(R k) < 2 * ↑n
    obtain rfl | rfl | rfl : k = 0 ∨ k = 1 ∨ k = 2 := by omega
    --> ⊢ 0 ≤ ↑(R 0) + ↑(R 1) + ↑(R 2) - ↑(R 0) ∧ ↑(R 0) + ↑(R 1) + ↑(R 2) - ↑(R 0) < 2 * ↑n
    all_goals constructor <;> linarith only [a, b 0, b 1, b 2, n1]
  have c (a : Ix n) : ((σ a : ℕ) + 1) * F ((n : ℝ)⁻¹ • pt (pos a)) ≤ 2 * (δ + δ + 9 * if ∀ k, ⌈2 * δ * n⌉₊ ≤ a k ∧ a k + ⌈2 * δ * n⌉₊ < n then 0 else 1) := by
    refine mul_le_mul (by exact_mod_cast (σ a).2) ?_ (h2 _) two_pos.le
    --> ⊢ F ((↑n)⁻¹ • pt (pos a)) ≤ δ + δ + …
    have b (k) : (0 : ℝ) ≤ (a k : ℕ) ∧ ((a k : ℕ) : ℝ) < n := by simp
    obtain ⟨p, q⟩ := h3 ((n : ℝ)⁻¹ • pt (pos a)) fun k _ => by
      --> k : Fin 3;  x✝ : k ∈ Set.univ  ⊢ ((↑n)⁻¹ • pt (pos a)) k ∈ (fun x => Set.Icc (-3) 3) k
      simp [pt, pos, le_inv_mul_iff₀ n2, inv_mul_le_iff₀ n2]; /-> ⊢ 2 * ↑↑(a k) ≤ ↑↑(a 0) + ↑↑(a 1) + ↑↑(a 2) + ↑n * 3 ∧ ↑↑(a 0) + ↑↑(a 1) + ↑↑(a 2) ≤ ↑n * 3 + 2 * ↑↑(a k) -/ constructor <;> linarith only [b 0, b 1, b 2, b k]
    --> p : F ((↑n)⁻¹ • pt (pos a)) ≤ 9 + δ
    --> q : ((↑n)⁻¹ • pt (pos a) ∈ l ⁻¹' Set.univ.pi fun x => Set.Icc (2 * δ) (1 - 2 * δ)) → F ((↑n)⁻¹ • pt (pos a)) ≤ δ + δ
    split_ifs with h; swap; /-> h : ¬∀ (k : Fin 3), ⌈2 * δ * ↑n⌉₊ ≤ ↑(a k) ∧ ↑(a k) + ⌈2 * δ * ↑n⌉₊ < n  ⊢ F ((↑n)⁻¹ • pt (pos a)) ≤ δ + δ + 9 * 1 -/ linarith
    --> h : ∀ (k : Fin 3), ⌈2 * δ * ↑n⌉₊ ≤ ↑(a k) ∧ ↑(a k) + ⌈2 * δ * ↑n⌉₊ < n
    --> ⊢ F ((↑n)⁻¹ • pt (pos a)) ≤ δ + δ + 9 * 0
    refine (q fun k _ => ?_).trans (by simp)
    --> k : Fin 3;  x✝ : k ∈ Set.univ  ⊢ l ((↑n)⁻¹ • pt (pos a)) k ∈ (fun x => Set.Icc (2 * δ) (1 - 2 * δ)) k
    rw [e, show l (pt (pos a)) k = (a k : ℕ) by simp [l, pt, pos]; ring, Set.mem_Icc, le_div_iff₀ n2, div_le_iff₀ n2]
    --> ⊢ 2 * δ * ↑n ≤ ↑↑(a k) ∧ ↑↑(a k) ≤ (1 - 2 * δ) * ↑n
    have := h k; rify at this; /-> this : ↑⌈2 * δ * ↑n⌉₊ ≤ ↑↑(a k) ∧ ↑↑(a k) + ↑⌈2 * δ * ↑n⌉₊ < ↑n -/ constructor <;> linarith only [this, Nat.le_ceil (2 * δ * n)]
  have c := sum_le_sum (s := univ) fun a _ => c a
  --> c : ∑ i, (↑↑(σ i) + 1) * F ((↑n)⁻¹ • pt (pos i)) ≤ ∑ i, 2 * (δ + δ + 9 * if ∀ (k : Fin 3), ⌈2 * δ * ↑n⌉₊ ≤ ↑(i k) ∧ ↑(i k) + ⌈2 * δ * ↑n⌉₊ < n then 0 else 1)
  rw [← mul_sum, sum_add_distrib, ← mul_sum] at c
  --> c : … ≤ 2 * (∑ x, (δ + δ) + 9 * ∑ i, …)
  grw [edge_count, show (⌈2 * δ * n⌉₊ : ℝ) ≤ 3 * δ * n by linarith [Nat.ceil_lt_add_one (show 0 ≤ 2 * δ * n by positivity)]] at c
  --> c : ∑ i, (↑↑(σ i) + 1) * F ((↑n)⁻¹ • pt (pos i)) ≤ 2 * (∑ x, (δ + δ) + 9 * (6 * (3 * δ * ↑n) * ↑n ^ 2))
  have d : 0 ≤ Dw σ N x := Dw_ap σ x ▸ bf2_nn w_rep wh_ge ..
  grw [sum_le_sum fun i _ => b (x i), show ε ≥ 1000 * δ by linarith]
  --> ⊢ ∑ i, F ((↑n)⁻¹ • x i) ≤ 1000 * δ * ((Dw σ N) x + ↑n ^ 3)
  simp at c; /-> c : ∑ i, (↑↑(σ i) + 1) * F ((↑n)⁻¹ • pt (pos i)) ≤ 2 * (↑n ^ 3 * δ + ↑n ^ 3 * δ + 9 * (6 * (3 * δ * ↑n) * ↑n ^ 2)) -/ linarith only [a, c, mul_nonneg d0.le d, mul_pos d0 (pow_pos n2 3)]
def DB (σ : Sample n) (N : ℕ) : BN N P := (0.999999 / 2 : ℝ) • Dw σ N -
  ∑ j ∈ Lam n ×ˢ range ND, dv (ex σ j.1) j.2 • ∑ i, chg σ i • (gB (be j.2)).c (fun x => plc x i - pt j.1) +
  (1 / 2 * ∑ i ∈ Lam n ×ˢ range ND, ∑ j ∈ Lam n ×ˢ range ND, dv (ex σ i.1) i.2 * dv (ex σ j.1) j.2 * JK (be i.2) (be j.2) (pt i.1 - pt j.1)) • 1
lemma St.two_body (s : St) (σ : Sample n) (hG : ∀ a ∈ Lam n, Good s.L 6 a) :
    s.Kt n (ex σ) - ∑ a ∈ Lam n, ex σ a * s.G (Phi a) (Phi a) - 2 * ∑ m ∈ MI n, bet σ m ^ 2 ≤ s.E (DB σ s.N) := by
  refine le_of_eq_of_le ?_ (K_lemma _ s.a s.a' s.one (MI n) (fun m => (fB m.2).tr m.1) (fun m => vec m.1 (pd m.2)) (fun m => vec m.1 (pd NP))
    (fun m => ∑ a, -((σ a : ℕ) + 1) * fB m.2 (pt (pos a) - pt m.1) - ∑ j ∈ Lam n ×ˢ range ND, dv (ex σ j.1) j.2 * Jm m j) (bet σ)
    (fun m n => 2 * HZ 0 (n.1 - m.1) m.2 n.2) _ fun x y u t => ?_)
  swap
  --> x : Fin s.N → P;  y : ℝ;  u t : Z3 × ℕ → ℝ
  --> ⊢ ∑ m ∈ MI n, (∑ i, ((fB m.2).tr m.1) (x i) + (∑ a, -(↑↑(σ a) + 1) * (fB m.2) (pt (pos a) - pt m.1) - ∑ j ∈ Lam n ×ˢ range ND, dv (ex σ j.1) j.2 * Jm m j)) * y * (u m - t m) - 1 / 2 * ∑ m ∈ MI n, ∑ n ∈ MI n, 2 * HZ 0 (n.1 - m.1) m.2 n.2 * (u m * u n - t m * t n) - 2 * ∑ m ∈ MI n, t m * t m ≤ (DB σ s.N) x * (y * y)
  · have a := ons2 univ (fun i => y * chg σ i) (plc x) (MI n) (Lam n ×ˢ range ND) (fun _ h => (mem_product.1 h).2) (fun m => u m - t m) fun j => y * dv (ex σ j.1) j.2
    grw [boson] at a
    have b (j) (h : j ∈ Lam n ×ˢ range ND) := gB_ap (be_pos (mem_product.1 h).2).le
    --> b : ∀ j ∈ Lam n ×ˢ range ND, ∀ (x : P), (gB (be j.2)) x = gs (be j.2) x
    simp +contextual only [DB, add_ap, sub_ap, smul_ap, sum_ap, c_ap, one_ap, Dw_ap, bf2, b, tr_ap]
    simp only [bf2, mul_assoc y, mul_left_comm _ y, ← mul_sum] at a
    have e (m : Z3 × ℕ) (v z : ℝ) : (∑ i, fB m.2 (x i - pt m.1) + (∑ a, -((σ a : ℕ) + 1) * fB m.2 (pt (pos a) - pt m.1) - v)) * y * z =
      y * (z * ∑ i, chg σ i * fB m.2 (plc x i - pt m.1) - z * v) := by simp [chg, plc]; /-> ⊢ (∑ i, (fB m.2) (x i - pt m.1) + (∑ x, (-1 + -↑↑(σ x)) * (fB m.2) (pt (pos x) - pt m.1) - v)) * y * z = y * (z * (∑ i, (fB m.2) (x i - pt m.1) + ∑ a₂, (-1 + -↑↑(σ a₂)) * (fB m.2) (pt (pos a₂) - pt m.1)) - z * v) -/ ring
    simp only [e, ← mul_sum, sum_sub_distrib]; linarith only [a]
  have e1 : ∑ m ∈ MI n, ∑ k ∈ MI n, HZ 0 (k.1 - m.1) m.2 k.2 * (I (mu s.L) (vec m.1 (pd m.2) * vec k.1 (pd k.2)) * s.G (vec m.1 (pd NP)) (vec k.1 (pd NP)) -
      I (mu s.L) (vec m.1 (pd NP) * vec k.1 (pd NP)) * s.G (vec m.1 (pd m.2)) (vec k.1 (pd k.2))) = -∑ R ∈ bx 5, ∑ a ∈ Lam n, if a + R ∈ Lam n then s.cmt a R else 0 := by
    rw [sum_comm (s := bx 5)]; simp only [MI, sum_product, ← sum_shift, ← sum_neg_distrib]
    --> ⊢ ∑ x ∈ Lam n, ∑ x_1 ∈ range NP, ∑ x_2 ∈ Lam n, ∑ x_3 ∈ range NP, HZ 0 (x_2 - x) x_1 x_3 * ((I (mu s.L)) ((vec x) (pd x_1) * (vec x_2) (pd x_3)) * (s.G ((vec x) (pd NP))) ((vec x_2) (pd NP)) - (I (mu s.L)) ((vec x) (pd NP) * (vec x_2) (pd NP)) * (s.G ((vec x) (pd x_1))) ((vec x_2) (pd x_3))) = ∑ x ∈ Lam n, ∑ x_1 ∈ Lam n, -if x_1 - x ∈ bx 5 then s.cmt x (x_1 - x) else 0
    refine sum_congr rfl fun a h => sum_comm.trans (sum_congr rfl fun b _ => ?_)
    --> a : Z3;  h : a ∈ Lam n;  b : Z3;  x✝ : b ∈ Lam n
    --> ⊢ ∑ x ∈ range NP, ∑ x_1 ∈ range NP, HZ 0 (b - a) x x_1 * ((I (mu s.L)) ((vec a) (pd x) * (vec b) (pd x_1)) * (s.G ((vec a) (pd NP))) ((vec b) (pd NP)) - (I (mu s.L)) ((vec a) (pd NP) * (vec b) (pd NP)) * (s.G ((vec a) (pd x))) ((vec b) (pd x_1))) = -if b - a ∈ bx 5 then s.cmt a (b - a) else 0
    split_ifs with k
    --> k : b - a ∈ bx 5  ⊢ … = -s.cmt a (b - a)
    · rw [← s.cmt_eq (hG a h) k, add_sub_cancel]
    --> k : b - a ∉ bx 5
    --> ⊢ ∑ x ∈ range NP, ∑ x_1 ∈ range NP, HZ 0 (b - a) x x_1 * ((I (mu s.L)) ((vec a) (pd x) * (vec b) (pd x_1)) * (s.G ((vec a) (pd NP))) ((vec b) (pd NP)) - (I (mu s.L)) ((vec a) (pd NP) * (vec b) (pd NP)) * (s.G ((vec a) (pd x))) ((vec b) (pd x_1))) = -0
    · simp [HZ, k]
  have e2 : ∑ r ∈ range NS, ∑ a ∈ Lam n, (if a + SV r ∈ Lam n then 4 * (2 * ex σ a - 1) * s.g (a + SV r) (pd NP) (BP r) else 0) =
      ∑ m ∈ MI n, 4 * (bet σ m - b0 m.2) * s.g m.1 (pd NP) (pd m.2) := by
    trans ∑ r ∈ range NS, ∑ a ∈ Lam n, 4 * sg σ (a - SV r) * s.g a (pd NP) (BP r)
    --> ⊢ … = ∑ r ∈ range NS, ∑ a ∈ Lam n, 4 * sg σ (a - SV r) * s.g a (pd NP) (BP r)
    · simp only [add_comm _ (SV _), ← sum_shift]; /-> ⊢ (∑ x ∈ range NS, ∑ b ∈ Lam n, if b - SV x ∈ Lam n then 4 * (2 * ↑(ex σ (b - SV x)) - 1) * s.g (SV x + (b - SV x)) (pd NP) (BP x) else 0) = … -/ simp [sg]
    --> ⊢ ∑ r ∈ range NS, ∑ a ∈ Lam n, 4 * sg σ (a - SV r) * s.g a (pd NP) (BP r) = …
    have this (r) : BP r = ∑ m ∈ range NP, b1 r m • pd m := by ext; /-> ⊢ BP r x✝ = (∑ m ∈ range NP, b1 r m • pd m) x✝ -/ simp [BP]
    simp only [MI, sum_product, bet, add_sub_cancel_left, g, this, map_sum, map_smul, smul_eq_mul, mul_sum, sum_mul, sum_comm (s := range NS)]
    --> ⊢ ∑ x ∈ Lam n, ∑ y ∈ range NP, ∑ x_1 ∈ range NS, 4 * sg σ (x - SV x_1) * (b1 x_1 y * (s.G ((vec x) (pd NP))) ((vec x) (pd y))) = ∑ x ∈ Lam n, ∑ x_1 ∈ range NP, ∑ x_2 ∈ range NS, 4 * (b1 x_2 x_1 * sg σ (x - SV x_2)) * (s.G ((vec x) (pd NP))) ((vec x) (pd x_1))
    congr! 3; /-> x✝² : Z3;  a✝² : x✝² ∈ Lam n;  a✝¹ : x✝¹ ∈ range NP;  a✝ : x✝ ∈ range NS  ⊢ 4 * sg σ (x✝² - SV x✝) * (b1 x✝ x✝¹ * (s.G ((vec x✝²) (pd NP))) ((vec x✝²) (pd x✝¹))) = 4 * (b1 x✝ x✝¹ * sg σ (x✝² - SV x✝)) * (s.G ((vec x✝²) (pd NP))) ((vec x✝²) (pd x✝¹)) -/ ring
  simp only [G_ga, mul_assoc (2 : ℝ), ← mul_sum, e1, Kt, e2]
  have e3 : ∑ a ∈ Lam n, s.own a (ex σ a) - ∑ a ∈ Lam n, ex σ a * s.G (Phi a) (Phi a) = ∑ m ∈ MI n,
      (s.G ((fB m.2).tr m.1 * vec m.1 (pd m.2)) (vec m.1 (pd NP)) - s.G ((fB m.2).tr m.1 * vec m.1 (pd NP)) (vec m.1 (pd m.2)) -
      2 * (2 * (I (mu s.L) (vec m.1 (pd NP) * vec m.1 (pd NP)) * s.g m.1 (pd m.2) (pd m.2)) - 2 * (bet σ m * s.g m.1 (pd NP) (pd m.2))) -
      4 * (bet σ m - b0 m.2) * s.g m.1 (pd NP) (pd m.2)) := by
    rw [MI, sum_product, ← sum_sub_distrib]; refine sum_congr rfl fun a h => ?_
    --> a : Z3;  h : a ∈ Lam n  ⊢ (long)
    rw [own, add_right_comm, add_sub_cancel_right, sig, ← sum_add_distrib]; refine sum_congr rfl fun m _ => ?_
    --> m : ℕ;  x✝ : m ∈ range NP  ⊢ (long)
    simp only [I_vec (hG a h), pn, sq, g, s.G_comm (vec a (pd NP))]; ring
  simp only [sum_sub_distrib, sum_add_distrib, ← mul_sum, g] at e3 ⊢; linarith only [e3]
variable {M : ℝ} (hM : 1000 ≤ M)
def UB2 (M : ℝ) (σ : Sample n) (N : ℕ) : BN N P := ∑ a ∈ Lam n, ((ex σ a : ℝ) • ∑ i, ∑ j ∈ {i}ᶜ, (uA M a).c (fun x : Cf N => (x i, x j)) +
  ∑ i, co i ((cut (bx 5) * VB M (ex σ a)).tr a))
def cst1 (σ : Sample n) := ∑ a, ∑ b, efZ (pos b - pos a) (σ a) (σ b)
include hM
lemma V_cut {t} (ht : t < 2) (x) : (cut (bx 5) * VB M t) x ≤ VB M t x + tV * env x := by
  simp only [mul_ap, cut, mk_ap]; split_ifs with h
  --> h : rd x ∈ bx 5  ⊢ 1 * (VB M t) x ≤ (VB M t) x + tV * env x
  · linarith [mul_nonneg f_vtail.1 (env_pos x).le]
  --> h : rd x ∉ bx 5  ⊢ 0 * (VB M t) x ≤ (VB M t) x + tV * env x
  have : -tV * env x ≤ UU t x := by
    have := env_pos x
    --> this : 0 < env x
    grw [f_vtail.2 t ht, sum_mul]; refine sum_le_sum fun u hu => ?_
    --> u : ℕ;  hu : u ∈ range NT  ⊢ min (ct t u) 0 * ntl (be u) 5.5 * env x ≤ ct t u * gs (be u) x
    rw [mem_range] at hu; rw [mul_assoc]
    --> hu : u < NT  ⊢ min (ct t u) 0 * (ntl (be u) 5.5 * env x) ≤ ct t u * gs (be u) x
    exact (mul_le_mul_of_nonpos_left (gs_tail (f_terms u hu).1 (f_etail.1 u hu) ((far_rd h).imp fun _ => le_trans (by norm_num))) (min_le_right ..)).trans
      (mul_le_mul_of_nonneg_right (min_le_left ..) (gs_pos ..).le)
  linarith [(VB_above hM ht).far (x := x) fun e => h (e ▸ zero_bx _)]
lemma pot_ge (σ : Sample n) (x : Cf N) : DB σ N x + UB2 M σ N x + 5e-7 * Dw σ N x -
    (cst1 σ + (wB 0 / 2 + 64 * tV) * N + wB 0 / 2 * ∑ a, ((σ a : ℕ) + 1 : ℝ) ^ 2) ≤ pot (WB 0 M) σ x := by
  have uc (x y) : uB M (x - y) = uB M (y - x) := by rw [uB_ap, nsq_comm, uB_ap]
  have e0 : pot (WB 0 M) σ x = pot wB σ x + pot (uB M) σ x := by
    simp only [pot, ← add_div, ← sum_add_distrib, ← mul_add, wB_ap, uB_ap, add_add_sub_cancel, Wk_add, WB_ap]
  have e1 : pot wB σ x = (Dw σ N x - (N + ∑ a, ((σ a : ℕ) + 1 : ℝ) ^ 2) * wB 0) / 2 := by
    simp only [pot, sum_off, sum_sub_distrib, Dw_ap, bf2, sub_self, ← sum_mul]; congr; /-> ⊢ ∑ i, chg σ i * chg σ i = ↑N + ∑ a, (↑↑(σ a) + 1) ^ 2 -/ simp [chg, sq, -neg_add_rev]
  have a : ∑ a ∈ Lam n, (ex σ a : ℝ) * ∑ i, ∑ j ∈ {i}ᶜ, uA M a (x i, x j) ≤ (∑ i, ∑ j ∈ {i}ᶜ, uB M (x i - x j)) / 2 := by
    simp only [mul_sum, sum_div, sum_comm (s := Lam n)]; gcongr with i _ j
    --> i : Fin N;  a✝¹ : i ∈ univ;  j : Fin N;  a✝ : j ∈ {i}ᶜ
    --> ⊢ ∑ x_1 ∈ Lam n, ↑(ex σ x_1) * (uA M x_1) (x i, x j) ≤ (uB M) (x i - x j) / 2
    exact (sum_le_sum fun a _ => mul_le_of_le_one_left (uA_nn hM ..) (Nat.cast_le_one.2 (Fin.is_le _))).trans (uA_sum hM ..)
  have b (x) : ∑ a ∈ Lam n, (cut (bx 5) * VB M (ex σ a)) (x - pt a) ≤ ∑ a ∈ Lam n, VB M (ex σ a) (x - pt a) + tV * 64 := by
    have := f_vtail.1
    --> this : 0 ≤ tV
    grw [← env_sum x (Lam n), mul_sum, ← sum_add_distrib]; /-> ⊢ … ≤ ∑ x_1 ∈ Lam n, ((VB M (ex σ x_1)) (x - pt x_1) + tV * env (x - pt x_1)) -/ exact sum_le_sum fun a _ => V_cut hM (Fin.is_lt _) _
  have b := sum_le_sum (s := univ) fun i _ => b (x i)
  --> b : ∑ i, ∑ a ∈ Lam n, (cut (bx 5) * VB M (ex σ a)) (x i - pt a) ≤ ∑ i, (∑ a ∈ Lam n, (VB M (ex σ a)) (x i - pt a) + tV * 64)
  have c (R) : unZ R ≤ uB M (pt R) := by
    unfold unZ; split_ifs with h; /-> h : R = 0 ∨ 4 < nsq (pt R)  ⊢ 0 ≤ (uB M) (pt R) -/ apply uB_nn hM
    --> h : ¬(R = 0 ∨ 4 < nsq (pt R));  h✝ : nsq (pt R) ≤ 3  ⊢ ulf 3072 ≤ (uB M) (pt R)
    all_goals exact ulf_le hM (by push_cast; linarith [not_lt.1 (not_or.1 h).2])
  have c : ∑ a, ∑ b, ((σ a : ℕ) + 1) * ((σ b : ℕ) + 1) / 2 * unZ (pos b - pos a) ≤ (∑ a, ∑ b ∈ {a}ᶜ, ((σ a : ℕ) + 1) * ((σ b : ℕ) + 1) * uB M (pt (pos a) - pt (pos b))) / 2 := by
    simp only [sum_div]; refine sum_le_sum fun a _ => ?_
    --> a : Fin 3 → Fin n;  x✝ : a ∈ univ
    --> ⊢ … ≤ ∑ i ∈ {a}ᶜ, (↑↑(σ a) + 1) * (↑↑(σ i) + 1) * (uB M) (pt (pos a) - pt (pos i)) / 2
    rw [Fintype.sum_eq_add_sum_compl a, unZ, if_pos (.inl (sub_self _)), mul_zero, zero_add]
    --> ⊢ ∑ i ∈ {a}ᶜ, (↑↑(σ a) + 1) * (↑↑(σ i) + 1) / 2 * unZ (pos i - pos a) ≤ …
    exact sum_le_sum fun b _ => by grw [c, pt_sub, uc, div_mul_eq_mul_div]
  have d : DB σ N x = 0.999999 / 2 * Dw σ N x - ∑ i, ∑ a, ∑ t ∈ range ND, dv (σ a) t * gs (be t) (x i - pt (pos a)) + (cst1 σ + ∑ a, ∑ b, ((σ a : ℕ) + 1) * ((σ b : ℕ) + 1) / 2 * unZ (pos b - pos a)) := by
    have j (b c x y) : JK b c (pt (x - y)) = JK b c (pt y - pt x) := by simp only [JK, pt_sub, gs_comm _ (pt x)]
    simp +contextual only [DB, add_ap, sub_ap, smul_ap, sum_ap, c_ap, one_ap, sum_product, gB_ap (be_pos _).le, sum_Lam, ex_pos, cst1, efZ, j, Fintype.sum_sum_type, chg, plc,
      Sum.elim_inl, Sum.elim_inr, one_mul, neg_mul, mul_neg, sum_neg_distrib, mul_add (dv ..), mul_sum, sum_add_distrib, sum_sub_distrib, sum_comm (s := range ND) (t := univ)]
    have p : ∑ a, ∑ b, ∑ t ∈ range ND, dv (σ a) t * (((σ b : ℕ) + 1) * gs (be t) (pt (pos b) - pt (pos a))) = ∑ a, ∑ b, ∑ t ∈ range ND, ((σ a : ℕ) + 1) * (dv (σ b) t * gs (be t) (pt (pos b - pos a))) := by
      rw [sum_comm]; congr! 3; rw [pt_sub, gs_comm]; /-> x✝² : Fin 3 → Fin n;  a✝² : x✝² ∈ univ;  x✝¹ : Fin 3 → Fin n;  a✝¹ : x✝¹ ∈ univ;  a✝ : x✝ ∈ range ND  ⊢ dv (↑(σ x✝¹)) x✝ * ((↑↑(σ x✝²) + 1) * gs (be x✝) (pt (pos x✝¹) - pt (pos x✝²))) = (↑↑(σ x✝²) + 1) * (dv (↑(σ x✝¹)) x✝ * gs (be x✝) (pt (pos x✝¹) - pt (pos x✝²))) -/ ring
    rw [p, sum_comm (γ := Fin N)]; ring
  rw [e0, e1, pot_eq uc, d]; simp only [UB2, sum_ap, add_ap, smul_ap, c_ap, co_ap, tr_ap, sum_add_distrib]
  rw [sum_comm] at b; grw [a, b, c]
  --> b : ∑ y ∈ Lam n, ∑ x_1, (cut (bx 5) * VB M (ex σ y)) (x x_1 - pt y) ≤ …  ⊢ (long)
  simp only [VB_ap, sum_Lam, ex_pos, sum_add_distrib, sum_sub_distrib, Fin.sum_const, nsmul_eq_mul]; linarith only
omit hM
def efM (R : Z3) := 𝔼 k : Fin 2, 𝔼 l : Fin 2, efZ R k l
lemma ef_eq {R} (h : R ∈ bx 15) (s u) : ef (enc R) s u = efZ R s u := by simp only [ef, un, nq_enc h, enc_OO h, efZ, unZ, JK, Jk, gs]
lemma cst1_le : ∀ᶠ n in atTop, 𝔼 σ : Sample n, cst1 σ ≤ n ^ 3 * (EC + 1e-7) := by
  have g {b} (h : 1 ≤ b * 16) : Tl 15 (fun R => gs b (pt R)) (ntl b 16) := fun R k => by
    --> b : ℝ;  h : 1 ≤ b * 16;  R : Z3;  k : R ∉ bx 15  ⊢ |(fun R => gs b (pt R)) R| ≤ ntl b 16 * env (pt R)
    rw [abs_of_pos (gs_pos ..)]; /-> ⊢ gs b (pt R) ≤ ntl b 16 * env (pt R) -/ exact gs_tail (by linarith) h ((out_bx k).imp fun _ => le_trans (by norm_num))
  have t (s u : Fin 2) : Tl 15 (efZ · s u) 1e-9 := fun R h => by
    --> s u : Fin 2;  R : Z3;  h : R ∉ bx 15  ⊢ |(fun x => efZ x ↑s ↑u) R| ≤ 1e-9 * env (pt R)
    obtain ⟨k, e⟩ := out_bx h
    --> k : Fin 3;  e : ↑15 + 1 ≤ |pt R k|
    simp only [efZ, unZ, if_pos (Or.inr (show 4 < nsq (pt R) by grw [← le_nsq _ k, ← sq_abs, ← e]; norm_num)), mul_zero, sub_zero]
    --> ⊢ |(↑↑s + 1) * ∑ t ∈ range ND, dv (↑u) t * gs (be t) (pt R) + 1 / 2 * ∑ t ∈ range ND, ∑ v ∈ range ND, dv (↑s) t * dv (↑u) v * JK (be t) (be v) (pt R)| ≤ 1e-9 * env (pt R)
    exact (((Tl.sum _ fun t h => (g (by linarith [f_etail.1 t ((mem_range.1 h).trans_le f_mu.2.2.2.2.1)])).mul _).mul _).add
      ((Tl.sum _ fun t h => Tl.sum _ fun v k => (Tl.sum _ fun i j => (g (jb_dd h k i (mem_range.1 j))).mul _).mul _).mul _)).mono (f_etail.2 s s.2 u u.2) R h
  filter_upwards [@ev_pair 15 efM 1e-9 1e-9 (by norm_num) (fun R h => (abs_expect_le ..).trans (expect_le univ_nonempty fun s _ =>
    (abs_expect_le ..).trans (expect_le univ_nonempty fun u _ => t s u R h))) (by norm_num)] with n h
  --> n : ℕ;  h : ∑ a ∈ Lam n, ∑ b ∈ Lam n, efM (b - a) ≤ ↑n ^ 3 * (lsum 15 efM + 64 * 1e-9 + 1e-9)
  have e {R} (h : R ∈ bx 15) : efm (enc R) = efM R := by simp only [efm, ef_eq h, efM, E2, Fin.val_zero, Fin.val_one]; /-> ⊢ (efZ R 0 0 + efZ R 0 1 + efZ R 1 0 + efZ R 1 1) / 4 = ((efZ R 0 0 + efZ R 0 1) / 2 + (efZ R 1 0 + efZ R 1 1) / 2) / 2 -/ ring
  refine (ex_pair n fun R (k l : Fin 2) => efZ R k l).trans_le ?_
  --> ⊢ ∑ a ∈ Lam n, ∑ b ∈ Lam n, 𝔼 k, 𝔼 l, efZ (b - a) ↑k ↑l + ↑n ^ 3 * (𝔼 k, efZ 0 ↑k ↑k - 𝔼 k, 𝔼 l, efZ 0 ↑k ↑l) ≤ ↑n ^ 3 * (EC + 1e-7)
  rw [EC, lsum_bxc 15 _, OO_eq]; simp +contextual only [← efM.eq_1, lsum, e, ef_eq, zero_bx] at h ⊢
  --> h : … ≤ ↑n ^ 3 * ((∑ R ∈ bx 15, if bcc R then efM R else 0) + 64 * 1e-9 + 1e-9)
  --> ⊢ ∑ x ∈ Lam n, ∑ x_1 ∈ Lam n, efM (x_1 - x) + ↑n ^ 3 * (𝔼 k, efZ 0 ↑k ↑k - efM 0) ≤ ↑n ^ 3 * ((∑ x ∈ bx 15, if bcc x then efM x else 0) + ((efZ 0 0 0 + efZ 0 1 1) / 2 - efM 0) + 1e-7)
  rw [E2, Fin.val_zero, Fin.val_one]; /-> ⊢ … + ↑n ^ 3 * … ≤ ↑n ^ 3 * ((∑ x ∈ bx 15, if bcc x then efM x else 0) + ((efZ 0 0 0 + efZ 0 1 1) / 2 - efM 0) + 1e-7) -/ linarith only [h, show (0 : ℝ) ≤ n ^ 3 by positivity]
theorem lower : ∀ᶠ n in atTop, ∀ ψ : (σ : Sample n) → Cf (electrons σ) → ℝ, (∀ σ, IsS 1 (ψ σ)) → n ^ 3 * (LB - 1e-6) ≤ 𝔼 σ, En (pot cou σ) (ψ σ) := by
  obtain ⟨C, hC⟩ := St.Kt_ge
  --> C : ℝ
  --> hC : ∀ (s : St) (n : ℕ) (σ : Z3 → ℕ), (∀ (a : Z3), σ a < 2) → ∑ a ∈ Lam n, (s.fin a (σ a) - rnd) - C * bad (Lam n) 5 ≤ s.Kt n σ
  obtain ⟨D, D0, hD⟩ := St.gauge
  --> D : ℝ;  D0 : D ≥ 0
  --> hD : ∀ (s : St) (n : ℕ) (F : B P), (∀ (x : P), 0 ≤ F x) → (∀ (x : P), ¬Deep (Lam n) 5 (rd x) → 1 ≤ F x) → ∑ a ∈ Lam n, s.Gg a ≤ (∑ i, (IN (mu s.L)) (s.tau i)) / 2.7 + -chem * ↑s.N + D * ∑ i, s.E (co i F)
  obtain ⟨ε, e0, e1⟩ := exists_pos_mul_lt (show (0 : ℝ) < 5e-7 by norm_num) D
  --> ε : ℝ;  e0 : 0 < ε;  e1 : D * ε < 5e-7
  filter_upwards [cst1_le, ev_bad C 5 (show 0 < 1e-7 by norm_num), out_le e0, eventually_ge_atTop 2] with n h1 h2 h3 h4 ψ hψ
  --> n : ℕ;  h1 : 𝔼 σ, cst1 σ ≤ ↑n ^ 3 * (EC + 1e-7);  h2 : C * bad (Lam n) 5 ≤ 1e-7 * ↑n ^ 3
  --> h3 : ∀ (σ : Sample n) (N : ℕ), N = electrons σ → ∀ (x : Cf N), ∑ i, (outF n) (x i) ≤ ε * ((Dw σ N) x + ↑n ^ 3)
  --> h4 : 2 ≤ n;  ψ : (σ : Sample n) → Cf (electrons σ) → ℝ;  hψ : ∀ (σ : Sample n), IsS 1 (ψ σ)
  let f (t : Fin 2) := (chem - (wB 0 / 2 + 64 * tV)) * ((t : ℕ) + 1) - wB 0 / 2 * ((t : ℕ) + 1) ^ 2 - (t : ℕ) * (2 * PC) - 2 * trY t - rnd
  refine le_trans ?_ (expect_le_expect (f := fun σ => ∑ a, f (σ a) - cst1 σ - 2 * ∑ m ∈ MI n, bet σ m ^ 2 - 6e-7 * n ^ 3) fun σ _ => ?_)
  --> ⊢ ↑n ^ 3 * (LB - 1e-6) ≤ 𝔼 i, (∑ a, f (i a) - cst1 i - 2 * ∑ m ∈ MI n, bet i m ^ 2 - 6e-7 * ↑n ^ 3)
  · simp only [expect_sub_distrib, expect_sum_comm, ex1, Fintype.expect_const]; grw [h1, bet_sq]
    --> ⊢ ↑n ^ 3 * (LB - 1e-6) ≤ ∑ x, 𝔼 k, f k - ↑n ^ 3 * (EC + 1e-7) - ↑n ^ 3 * cb - 6e-7 * ↑n ^ 3
    simp [E2, f, LB, wB_ap, W0_eq, gc]; /-> ⊢ ↑n ^ 3 * (1.5 * (chem - 64 * tV) - EC - 2 * (Wk 0 mu1 0 + cc) - PC - trY 0 - trY 1 - cb - rnd - 1e-6) ≤ ↑n ^ 3 * ((chem - ((Wk 0 mu1 0 + cc) / 2 + 64 * tV) - (Wk 0 mu1 0 + cc) / 2 - 2 * trY 0 - rnd + ((chem - ((Wk 0 mu1 0 + cc) / 2 + 64 * tV)) * (1 + 1) - (Wk 0 mu1 0 + cc) / 2 * (1 + 1) ^ 2 - 2 * PC - 2 * trY 1 - rnd)) / 2) - ↑n ^ 3 * (EC + 1e-7) - ↑n ^ 3 * cb - 6e-7 * ↑n ^ 3 -/ linarith only [show (0 : ℝ) ≤ n ^ 3 by positivity]
  --> σ : Sample n;  x✝ : σ ∈ univ
  --> ⊢ ∑ a, f (σ a) - cst1 σ - 2 * ∑ m ∈ MI n, bet σ m ^ 2 - 6e-7 * ↑n ^ 3 ≤ En (pot cou σ) (ψ σ)
  refine ge_of_tendsto ((hψ σ).lim σ) ((tendsto_natCast_atTop_atTop.eventually_ge_atTop (1000 : ℝ)).mono fun M hM => ?_)
  --> M : ℕ;  hM : 1000 ≤ ↑M
  --> ⊢ ∑ a, f (σ a) - cst1 σ - 2 * ∑ m ∈ MI n, bet σ m ^ 2 - 6e-7 * ↑n ^ 3 ≤ En (pot (⇑(WB 0 ↑M)) σ) (ψ σ)
  let V (N) : BN N P := (1 / 2 : ℝ) • ∑ i, ∑ j ∈ {i}ᶜ, (chg σ i * chg σ j) • (WB 0 M).c fun x => plc x i - plc x j
  have hV (N) : pot (WB 0 M) σ = V N := by ext; simp only [V, pot, smul_ap, sum_ap, c_ap]; /-> x✝ : Cf N  ⊢ (∑ i, ∑ j ∈ {i}ᶜ, chg σ i * chg σ j * (WB 0 ↑M) (plc x✝ i - plc x✝ j)) / 2 = 1 / 2 * ∑ i, ∑ j ∈ {i}ᶜ, chg σ i * chg σ j * (WB 0 ↑M) (plc x✝ i - plc x✝ j) -/ ring
  rw [hV]; refine (hψ σ).st (h4.trans ((Nat.le_self_pow (by simp) _).trans (el_bd σ))) (3 * n + 6) V fun s hN hL => ?_
  --> s : St;  hN : s.N = electrons σ;  hL : 3 * n + 6 ≤ s.L
  --> ⊢ … ≤ (∑ i, (IN (mu s.L)) (s.tau i)) / 2.7 + (IN (mu s.L)) (V s.N * (s.ψ * s.ψ))
  have a1 := s.two_body σ fun a h c k => add_bx (K := 3 * n) (by
    --> a : Z3;  h : a ∈ Lam n;  c : Z3;  k : c ∈ bx 6  ⊢ a ∈ bx (3 * n)
    obtain ⟨a, -, rfl⟩ := mem_image.1 h; exact mem_bx.2 fun k => by simp only [pos]; omega) k
  --> a1 : s.Kt n (ex σ) - ∑ a ∈ Lam n, ↑(ex σ a) * (s.G (Phi a)) (Phi a) - 2 * ∑ m ∈ MI n, bet σ m ^ 2 ≤ s.E (DB σ s.N)
  have a2 := hC s n (ex σ) fun _ => Fin.is_lt _
  --> a2 : ∑ a ∈ Lam n, (s.fin a (ex σ a) - rnd) - C * bad (Lam n) 5 ≤ s.Kt n (ex σ)
  have a3 := hD s n (outF n) (fun _ => by simp [outF]; positivity) (by simp +contextual [outF])
  --> a3 : ∑ a ∈ Lam n, s.Gg a ≤ (∑ i, (IN (mu s.L)) (s.tau i)) / 2.7 + -chem * ↑s.N + D * ∑ i, s.E (co i (outF n))
  have a4 := sum_nonneg (s := Lam n) fun a _ => (s.site_ok a (t := ex σ a) (Fin.is_lt _) (VB_above hM (s := ex σ a) (Fin.is_lt _))).trans (add_le_add le_rfl (s.gm_Y ..))
  --> a4 : 0 ≤ ∑ i ∈ Lam n, (s.Gg i + ∑ c ∈ bx 5, s.Nc ((VB (↑M) (ex σ i)).tr i) (i + c) + s.fin i (ex σ i) + 2 * trY (ex σ i))
  have a5 := sum_le_sum (s := Lam n) fun a _ => mul_le_mul_of_nonneg_left (s.pair hM a) (ex σ a).cast_nonneg
  --> a5 : ∑ i ∈ Lam n, ↑(ex σ i) * ((s.G (Phi i)) (Phi i) - 2 * PC) ≤ ∑ i ∈ Lam n, ↑(ex σ i) * (IN (mu s.L)) ((∑ i_1, ∑ j ∈ {i_1}ᶜ, (uA (↑M) i).c (fun x => (x i_1, x j)) ⋯) * (s.ψ * s.ψ))
  have a6 := s.E_mono (G := V s.N) (F := DB σ _ + UB2 M σ _ + D • ∑ i, co i (outF n) -
      (cst1 σ + (wB 0 / 2 + 64 * tV) * s.N + wB 0 / 2 * ∑ a, ((σ a : ℕ) + 1 : ℝ) ^ 2 + 5e-7 * n ^ 3) • 1) fun x => by
    --> x : Fin s.N → P
    --> ⊢ (DB σ s.N + UB2 (↑M) σ s.N + D • ∑ i, co i (outF n) - (cst1 σ + (wB 0 / 2 + 64 * tV) * ↑s.N + wB 0 / 2 * ∑ a, (↑↑(σ a) + 1) ^ 2 + 5e-7 * ↑n ^ 3) • 1) x ≤ (V s.N) x
    have d : 0 ≤ Dw σ _ x := Dw_ap σ x ▸ bf2_nn w_rep wh_ge ..
    --> d : 0 ≤ (Dw σ s.N) x
    simp only [add_ap, sub_ap, smul_ap, sum_ap, co_ap, one_ap]
    --> ⊢ (DB σ s.N) x + (UB2 (↑M) σ s.N) x + D * ∑ i, (outF n) (x i) - … * 1 ≤ (V s.N) x
    grw [← hV, ← pot_ge hM, h3 σ _ hN, ← mul_assoc D, e1.le]; /-> ⊢ (DB σ s.N) x + (UB2 (↑M) σ s.N) x + 5e-7 * ((Dw σ s.N) x + ↑n ^ 3) - … ≤ (DB σ s.N) x + (UB2 (↑M) σ s.N) x + 5e-7 * (Dw σ s.N) x - (cst1 σ + (wB 0 / 2 + 64 * tV) * ↑s.N + wB 0 / 2 * ∑ a, (↑↑(σ a) + 1) ^ 2) -/ linarith only
  --> a6 : s.E (DB σ s.N + UB2 (↑M) σ s.N + D • ∑ i, co i (outF n) - (cst1 σ + (wB 0 / 2 + 64 * tV) * ↑s.N + wB 0 / 2 * ∑ a, (↑↑(σ a) + 1) ^ 2 + 5e-7 * ↑n ^ 3) • 1) ≤ s.E (V s.N)
  have a7 : (s.N : ℝ) = ∑ a, ((σ a : ℕ) + 1 : ℝ) := by simp [hN, el_eq]
  simp only [St.N_cut, St.E_def, UB2, map_add, map_sub, map_smul, map_sum, smul_eq_mul, St.E_one, mul_sub, sum_add_distrib, sum_sub_distrib, sum_Lam, ex_pos, f, ← mul_sum] at a1 a2 a3 a4 a5 a6 a7 ⊢
  --> a1 : s.Kt n (ex σ) - ∑ x, ↑↑(σ x) * (s.G (Phi (pos x))) (Phi (pos x)) - 2 * ∑ m ∈ MI n, bet σ m ^ 2 ≤ s.E (DB σ s.N)
  --> a2 : ∑ x, s.fin (pos x) ↑(σ x) - ∑ a, rnd - C * bad (Lam n) 5 ≤ s.Kt n (ex σ)
  --> a3 : ∑ a, s.Gg (pos a) ≤ (∑ i, (IN (mu s.L)) (s.tau i)) / 2.7 + -chem * ↑s.N + D * ∑ i, s.E (co i (outF n))
  --> a4 : 0 ≤ ∑ a, s.Gg (pos a) + ∑ x, ∑ x_1, s.E (co x_1 ((cut (bx 5) * VB ↑M ↑(σ x)).tr (pos x))) + ∑ x, s.fin (pos x) ↑(σ x) + 2 * ∑ x, trY ↑(σ x)
  --> a5 : ∑ x, ↑↑(σ x) * (s.G (Phi (pos x))) (Phi (pos x)) - ∑ x, ↑↑(σ x) * (2 * PC) ≤ ∑ x, ↑↑(σ x) * ∑ x_1, ∑ x_2 ∈ {x_1}ᶜ, s.E ((uA (↑M) (pos x)).c (fun x => (x x_1, x x_2)) ⋯)
  --> a6 : s.E (DB σ s.N) + (∑ x, ↑↑(σ x) * ∑ x_1, ∑ x_2 ∈ {x_1}ᶜ, s.E ((uA (↑M) (pos x)).c (fun x => (x x_1, x x_2)) ⋯) + ∑ x, ∑ x_1, s.E (co x_1 ((cut (bx 5) * VB ↑M ↑(σ x)).tr (pos x)))) + D * ∑ x, s.E (co x (outF n)) - … * 1 ≤ s.E (V s.N)
  --> a7 : ↑s.N = ∑ x, ↑↑(σ x) + ∑ x, 1
  --> ⊢ (chem - (wB 0 / 2 + 64 * tV)) * (∑ x, ↑↑(σ x) + ∑ x, 1) - wB 0 / 2 * ∑ i, (↑↑(σ i) + 1) ^ 2 - ∑ x, ↑↑(σ x) * (2 * PC) - 2 * ∑ i, trY ↑(σ i) - ∑ x, rnd - cst1 σ - 2 * ∑ m ∈ MI n, bet σ m ^ 2 - 6e-7 * ↑n ^ 3 ≤ … + s.E (V s.N)
  rw [← a7]; /-> ⊢ (chem - (wB 0 / 2 + 64 * tV)) * ↑s.N - wB 0 / 2 * ∑ i, (↑↑(σ i) + 1) ^ 2 - ∑ x, ↑↑(σ x) * (2 * PC) - 2 * ∑ i, trY ↑(σ i) - ∑ x, rnd - cst1 σ - 2 * ∑ m ∈ MI n, bet σ m ^ 2 - 6e-7 * ↑n ^ 3 ≤ … -/ linarith only [a1, a2, a3, a4, a5, a6, h2]
end A
end
noncomputable section
open MeasureTheory Finset Real Filter Topology Function
open scoped BigOperators
namespace A
/-! # Slater determinants -/
macro "sc" : tactic => `(tactic| refine Finset.sum_congr rfl fun _ _ => ?_)
def CC (f : P → ℝ) := Continuous f ∧ HasCompactSupport f
def C1 (f : P → ℝ) := ContDiff ℝ 1 f ∧ HasCompactSupport f
def pd1 (k : Fin 3) (f : P → ℝ) (x : P) := fderiv ℝ f x (Pi.single k 1)
variable {ι : Type} {f g : P → ℝ}
lemma C1.cc (h : C1 f) : CC f := ⟨h.1.continuous, h.2⟩
lemma C1.d (h : C1 f) (k) : CC (pd1 k f) := ⟨(h.1.continuous_fderiv (by simp)).clm_apply continuous_const, h.2.fderiv_apply ℝ _⟩
lemma C1.has (h : C1 f) (k x) : HasDerivAt (fun t => f (update x k t)) (pd1 k f x) (x k) := by
  have := (h.1.differentiable (by simp) _).hasFDerivAt.comp_hasDerivAt _ (hasDerivAt_update x k (x k))
  --> this : HasDerivAt (f ∘ update x k) ((fderiv ℝ f (update x k (x k))) (Pi.single k 1)) (x k)
  rwa [update_eq_self] at this
lemma CC.mul (h : CC f) (k : Continuous g) : CC (f * g) := ⟨h.1.mul k, h.2.mul_right⟩
lemma CC.int (h : CC f) : Integrable f := h.1.integrable_of_hasCompactSupport h.2
lemma hcs_sum {X} [TopologicalSpace X] (s : Finset ι) {f : ι → X → ℝ} (c : ι → ℝ) (h : ∀ i, HasCompactSupport (f i)) : HasCompactSupport fun x => ∑ i ∈ s, c i * f i x := by
  induction s using Finset.cons_induction with
  --> ⊢ HasCompactSupport fun x => ∑ i ∈ ∅, c i * f i x
  | empty => exact .zero
  --> a : ι;  h✝ : a ∉ s;  ih : HasCompactSupport fun x => ∑ i ∈ s, c i * f i x
  --> ⊢ HasCompactSupport fun x => ∑ i ∈ cons a s h✝, c i * f i x
  | cons a s _ ih => simp only [sum_cons]; /-> ⊢ HasCompactSupport fun x => c a * f a x + ∑ i ∈ s, c i * f i x -/ exact .add (h a).mul_left ih
lemma CC.sum (s : Finset ι) {f : ι → P → ℝ} (c : ι → ℝ) (h : ∀ i, CC (f i)) : CC fun x => ∑ i ∈ s, c i * f i x :=
  ⟨by have := fun i => (h i).1; fun_prop, hcs_sum s c fun i => (h i).2⟩
lemma C1.sum (s : Finset ι) {f : ι → P → ℝ} (c : ι → ℝ) (h : ∀ i, C1 (f i)) : C1 fun x => ∑ i ∈ s, c i * f i x :=
  ⟨.sum fun i _ => contDiff_const.mul (h i).1, hcs_sum s c fun i => (h i).2⟩
lemma pd1_sum (s : Finset ι) {f : ι → P → ℝ} (c : ι → ℝ) (h : ∀ i, C1 (f i)) (k) : pd1 k (fun x => ∑ i ∈ s, c i * f i x) = fun x => ∑ i ∈ s, c i * pd1 k (f i) x :=
  funext fun x => ((C1.sum s c h).has k x).unique (.fun_sum fun i _ => ((h i).has k x).const_mul _)
def ip (w : P → ℂ) (f g : P → ℝ) := ∫ x, (f x * g x : ℝ) * w x
lemma ip_int {w : P → ℂ} (hw : Continuous w) (h : CC f) (k : CC g) : Integrable fun x => (f x * g x : ℝ) * w x :=
  ((Complex.continuous_ofReal.comp (h.mul k.1).1).mul hw).integrable_of_hasCompactSupport ((h.mul k.1).2.comp_left Complex.ofReal_zero).mul_right
lemma ip_one (f g) : ip 1 f g = (∫ x, f x * g x : ℝ) := by simp only [ip, Pi.one_apply, mul_one]; /-> ⊢ ∫ (x : P), ↑(f x * g x) = ↑(∫ (x : P), f x * g x) -/ exact integral_ofReal
lemma ip_comm (w f g) : ip w f g = ip w g f := by simp only [ip, mul_comm (f _)]
lemma ip_sum {κ} {w : P → ℂ} (hw : Continuous w) (s : Finset ι) (t : Finset κ) {f : ι → P → ℝ} {g : κ → P → ℝ} (c : ι → ℝ) (d : κ → ℝ) (h : ∀ i, CC (f i)) (k : ∀ i, CC (g i)) :
    ip w (fun x => ∑ i ∈ s, c i * f i x) (fun x => ∑ i ∈ t, d i * g i x) = ∑ i ∈ s, ∑ j ∈ t, (c i * d j : ℝ) * ip w (f i) (g j) := by
  simp only [ip, ← integral_const_mul, sum_mul_sum, ← sum_product']
  --> ⊢ ∫ (x : P), ↑(∑ x_1 ∈ s ×ˢ t, c x_1.1 * f x_1.1 x * (d x_1.2 * g x_1.2 x)) * w x = ∑ x ∈ s ×ˢ t, ∫ (a : P), ↑(c x.1 * d x.2) * (↑(f x.1 a * g x.2 a) * w a)
  rw [← integral_finset_sum _ fun _ _ => (ip_int hw (h _) (k _)).const_mul _]; push_cast; simp only [sum_mul]; congr! 3; /-> x✝¹ : P;  x✝ : ι × κ;  a✝ : x✝ ∈ s ×ˢ t  ⊢ ↑(c x✝.1) * ↑(f x✝.1 x✝¹) * (↑(d x✝.2) * ↑(g x✝.2 x✝¹)) * w x✝¹ = ↑(c x✝.1) * ↑(d x✝.2) * (↑(f x✝.1 x✝¹) * ↑(g x✝.2 x✝¹) * w x✝¹) -/ ring
def pw (q x : P) := ee (q ⬝ᵥ x)
@[fun_prop] lemma pw_c (q) : Continuous (pw q) := by unfold pw; /-> ⊢ Continuous fun x => ee (q ⬝ᵥ x) -/ fun_prop
lemma ip_neg (q f g) : ip (pw (-q)) f g = star (ip (pw q) f g) := .trans (by simp [ip, pw, ← ee_star]) integral_conj
def rp (z w : ℂ) := (z * star w).re
lemma rp_eq (z w) : rp z w = z.re * w.re + z.im * w.im := by simp [rp]
lemma rp_comm (z w) : rp z w = rp w z := by simp only [rp_eq, mul_comm]
lemma rp_nn (z) : 0 ≤ rp z z := rp_eq z z ▸ Complex.normSq_nonneg z
lemma rp_sum (s : Finset ι) (z : ι → ℂ) (w) : rp (∑ i ∈ s, z i) w = ∑ i ∈ s, rp (z i) w := by simp only [rp, sum_mul, Complex.re_sum]
lemma rp_sum' (s : Finset ι) (z : ι → ℂ) (w) : rp w (∑ i ∈ s, z i) = ∑ i ∈ s, rp w (z i) := by simp only [rp_comm w, rp_sum]
lemma rp_mul (c : ℝ) (z w) : rp (c * z) w = c * rp z w := by simp [rp_eq]; /-> ⊢ c * z.re * w.re + c * z.im * w.im = c * (z.re * w.re + z.im * w.im) -/ ring
lemma rp_mul' (c : ℝ) (z w) : rp w (c * z) = c * rp w z := by simp only [rp_comm w, rp_mul]
lemma rp_sum2 {κ} (s : Finset ι) (t : Finset κ) (z : ι → ℂ) (w : κ → ℂ) : rp (∑ i ∈ s, z i) (∑ j ∈ t, w j) = ∑ i ∈ s, ∑ j ∈ t, rp (z i) (w j) := by
  simp only [rp, star_sum, sum_mul_sum, Complex.re_sum]
lemma Rep.fub {K k} (h : Rep K k) {X} [MeasurableSpace X] {μ : Measure X} [SFinite μ] {ρ : X → ℝ} (i : Integrable ρ μ) {y : X → P} (m : Measurable y) :
    Integrable (fun x => K (y x) * ρ x) μ ∧ HI (fun q => k q * (∫ x, ρ x * pw q (y x) ∂μ).re) (∫ x, K (y x) * ρ x ∂μ) := by
  have j : Integrable (fun p : P × X => k p.1 * ρ p.2 * cos (p.1 ⬝ᵥ y p.2)) (volume.prod μ) :=
    (h.i.mul_prod i).mul_bdd (Measurable.aestronglyMeasurable (by unfold dotProduct; fun_prop)) (.of_forall fun _ => abs_cos_le_one _)
  have a (x) : K (y x) * ρ x = ∫ q, k q * ρ x * cos (q ⬝ᵥ y x) := by simp only [mul_right_comm _ (ρ x), integral_mul_const, h.e]
  have b (q) : k q * (∫ x, ρ x * pw q (y x) ∂μ).re = ∫ x, k q * ρ x * cos (q ⬝ᵥ y x) ∂μ := by
    rw [← RCLike.re_to_complex, ← integral_re (f := fun x => ρ x * pw q (y x)) (i.ofReal.mul_bdd (c := 1) (Measurable.aestronglyMeasurable (by fun_prop)) (by simp [pw]))]
    --> ⊢ k q * ∫ (x : X), RCLike.re (↑(ρ x) * pw q (y x)) ∂μ = ∫ (x : X), k q * ρ x * cos (q ⬝ᵥ y x) ∂μ
    simp [pw, mul_assoc, integral_const_mul]
  simp only [a, b]; /-> ⊢ Integrable (fun x => ∫ (q : P), k q * ρ x * cos (q ⬝ᵥ y x)) μ ∧ HI (fun q => ∫ (x : X), k q * ρ x * cos (q ⬝ᵥ y x) ∂μ) (∫ (x : X), ∫ (q : P), k q * ρ x * cos (q ⬝ᵥ y x) ∂μ) -/ exact ⟨j.integral_prod_right, j.integral_prod_left, integral_integral_swap j⟩
def BC (F : P → ℂ) := Continuous F ∧ ∃ C, ∀ q, ‖F q‖ ≤ C
variable {F G : P → ℂ}
lemma BC.const (c) : BC fun _ => c := ⟨continuous_const, _, fun _ => le_rfl⟩
lemma BC.add (h : BC F) (k : BC G) : BC fun q => F q + G q := ⟨h.1.add k.1, _, fun q => norm_add_le_of_le (h.2.choose_spec q) (k.2.choose_spec q)⟩
lemma BC.mul (h : BC F) (k : BC G) : BC fun q => F q * G q := ⟨h.1.mul k.1, _, fun q => norm_mul_le_of_le (h.2.choose_spec q) (k.2.choose_spec q)⟩
lemma BC.sum (s : Finset ι) {F : ι → P → ℂ} (h : ∀ i, BC (F i)) : BC fun q => ∑ i ∈ s, F i q :=
  ⟨continuous_finset_sum _ fun i _ => (h i).1, _, fun q => norm_sum_le_of_le _ fun i _ => (h i).2.choose_spec q⟩
lemma BC.pw (x) : BC (pw · x) := ⟨by unfold A.pw; fun_prop, 1, by simp [A.pw]⟩
lemma BC.ip (h : CC f) (k : CC g) : BC fun q => ip (A.pw q) f g :=
  ⟨continuous_of_dominated (fun q => (ip_int (pw_c q) h k).1) (by simp [A.pw]) (h.mul k.1).int.norm (.of_forall fun x => continuous_const.mul (BC.pw x).1),
    _, fun q => norm_integral_le_of_norm_le (h.mul k.1).int.norm (by simp [A.pw])⟩
lemma BC.star (h : BC F) : BC fun q => star (F q) := ⟨h.1.star, by simpa using h.2⟩
lemma Rep.bc {K k} (r : Rep K k) (h : BC F) : Integrable fun q => k q * F q := r.i.ofReal.mul_bdd h.1.aestronglyMeasurable (.of_forall h.2.choose_spec)
lemma Rep.rp {K k} (r : Rep K k) (h : BC F) (l : BC G) : Integrable fun q => k q * rp (F q) (G q) :=
  (r.bc (h.mul l.star)).re.congr (.of_forall fun _ => Complex.re_ofReal_mul ..)
variable {N : ℕ} (S : Fin N → Bool)
open Equiv
def PG : Finset (Perm (Fin N)) := {p | ∀ i, S (p i) = S i}
def sn (p : Perm (Fin N)) : ℝ := (Perm.sign p : ℤ)
lemma sn_sq (p : Perm (Fin N)) : sn p * sn p = 1 := by unfold sn; norm_cast; simp
lemma sn_swap (p : Perm (Fin N)) {i j} (h : i ≠ j) : sn (p * Equiv.swap i j) = -sn p := by simp [sn, h]
lemma PG_pos : (0 : ℝ) < #(PG S) := Nat.cast_pos.2 (card_pos.2 ⟨1, by simp [PG]⟩)
lemma PG_swap {p i j} (h : S i = S j) : p * Equiv.swap i j ∈ PG S ↔ p ∈ PG S := by
  have this (k) : S (Equiv.swap i j k) = S k := by grind
  simp only [PG, mem_filter_univ]; /-> ⊢ (∀ (i_1 : Fin N), S ((p * Equiv.swap i j) i_1) = S i_1) ↔ ∀ (i : Fin N), S (p i) = S i -/ exact (Equiv.swap i j).forall_congr (by simp [this])
def Sl (v : Fin N → Fin N → P → ℝ) (x : Cf N) := ∑ p ∈ PG S, sn p / √(#(PG S)) * ∏ j, v j (p j) (x j)
lemma Sl_int {v} (hv : ∀ j a, CC (v j a)) (w : Fin N → P → ℂ) (hw : ∀ j, Continuous (w j)) (i k : Fin N)
    (ho : ∀ j ≠ i, j ≠ k → ∀ a b, S a = S b → ip (w j) (v j a) (v j b) = if a = b then 1 else 0) :
    ∫ x, (Sl S v x ^ 2 : ℝ) * ∏ j, w j (x j) = ((#(PG S))⁻¹ : ℝ) * ∑ p ∈ PG S, (∏ j ∈ {i, k}, ip (w j) (v j (p j)) (v j (p j)) -
      if i ≠ k ∧ S (p i) = S (p k) then ∏ j ∈ {i, k}, ip (w j) (v j (p j)) (v j (p (Equiv.swap i k j))) else 0) := by
  have e (x) : (Sl S v x ^ 2 : ℝ) * ∏ j, w j (x j) = ((#(PG S))⁻¹ : ℝ) * ∑ p ∈ PG S ×ˢ PG S, (sn p.1 * sn p.2 : ℝ) * ∏ j, (v j (p.1 j) (x j) * v j (p.2 j) (x j) : ℝ) * w j (x j) := by
    rw [← mul_self_sqrt (PG_pos S).le, sq, Sl, sum_mul_sum, ← sum_product']; push_cast; simp only [sum_mul, mul_sum, prod_mul_distrib]; congr! 1; /-> x✝ : Perm (Fin N) × Perm (Fin N);  a✝ : x✝ ∈ PG S ×ˢ PG S  ⊢ (↑(sn x✝.1) / ↑√↑(#(PG S)) * ∏ i, ↑(v i (x✝.1 i) (x i))) * (↑(sn x✝.2) / ↑√↑(#(PG S)) * ∏ i, ↑(v i (x✝.2 i) (x i))) * ∏ j, w j (x j) = (↑√↑(#(PG S)) * ↑√↑(#(PG S)))⁻¹ * (↑(sn x✝.1) * ↑(sn x✝.2) * (((∏ x_1, ↑(v x_1 (x✝.1 x_1) (x x_1))) * ∏ x_1, ↑(v x_1 (x✝.2 x_1) (x x_1))) * ∏ j, w j (x j))) -/ ring
  have j (p q : Perm (Fin N)) : Integrable (fun x : Cf N => ∏ j, (v j (p j) (x j) * v j (q j) (x j) : ℝ) * w j (x j)) := .fintype_prod fun j => ip_int (hw j) (hv ..) (hv ..)
  have l (p q : Perm (Fin N)) : ∫ x : Cf N, ∏ j, (v j (p j) (x j) * v j (q j) (x j) : ℝ) * w j (x j) = ∏ j, ip (w j) (v j (p j)) (v j (q j)) :=
    integral_fintype_prod_volume_eq_prod fun j x => (v j (p j) x * v j (q j) x : ℝ) * w j x
  simp only [e]; rw [integral_const_mul, integral_finset_sum _ fun _ _ => (j ..).const_mul _, sum_product]; simp only [integral_const_mul, l]
  --> ⊢ ↑(↑(#(PG S)))⁻¹ * ∑ x ∈ PG S, ∑ x_1 ∈ PG S, ↑(sn x * sn x_1) * ∏ j, ip (w j) (v j (x j)) (v j (x_1 j)) = …
  clear e j l; congr 1; refine sum_congr rfl fun p hp => ?_
  --> p : Perm (Fin N);  hp : p ∈ PG S
  --> ⊢ ∑ x ∈ PG S, ↑(sn p * sn x) * ∏ j, ip (w j) (v j (p j)) (v j (x j)) = … - …
  have m {p} (h : p ∈ PG S) (j) : S (p j) = S j := (mem_filter.1 h).2 j
  have o {q} (hq : q ∈ PG S) (j a b) := ho j a b (p j) (q j) (by rw [m hp, m hq])
  --> o : ∀ {q : Perm (Fin N)}, q ∈ PG S → ∀ (j : Fin N), j ≠ i → j ≠ k → ip (w j) (v j (p j)) (v j (q j)) = if p j = q j then 1 else 0
  trans ∑ q ∈ PG S, ((if q = p then 1 else 0) - if q = p * Equiv.swap i k then if i ≠ k then 1 else 0 else 0) * ∏ j ∈ {i, k}, ip (w j) (v j (p j)) (v j (q j))
  --> ⊢ … = ∑ q ∈ PG S, ((if q = p then 1 else 0) - if q = p * Equiv.swap i k then if i ≠ k then 1 else 0 else 0) * ∏ j ∈ {i, k}, ip (w j) (v j (p j)) (v j (q j))
  · refine sum_congr rfl fun q hq => ?_
    --> q : Perm (Fin N);  hq : q ∈ PG S  ⊢ ↑(sn p * sn q) * ∏ j, ip (w j) (v j (p j)) (v j (q j)) = …
    by_cases! h : ∀ j ≠ i, j ≠ k → p j = q j
    --> h : ∀ (j : Fin N), j ≠ i → j ≠ k → p j = q j
    · rw [← prod_subset (subset_univ {i, k}) fun j _ a => by simp at a; rw [o hq j a.1 a.2, if_pos (h j a.1 a.2)]]; congr 1
      --> ⊢ ↑(sn p * sn q) = (if q = p then 1 else 0) - if q = p * Equiv.swap i k then if i ≠ k then 1 else 0 else 0
      have : q = p ∨ q = p * Equiv.swap i k := by
        obtain ⟨a, ha⟩ := p.surjective (q i); obtain ⟨b, hb⟩ := p.surjective (q k)
        --> a : Fin N;  ha : p a = q i;  b : Fin N;  hb : p b = q k
        have u : a = i ∨ a = k := by by_contra! c; /-> c : a ≠ i ∧ a ≠ k  ⊢ False -/ exact c.1 (q.injective ((h a c.1 c.2).symm.trans ha))
        have v : b = i ∨ b = k := by by_contra! c; /-> c : b ≠ i ∧ b ≠ k  ⊢ False -/ exact c.2 (q.injective ((h b c.1 c.2).symm.trans hb))
        have := @Equiv.injective _ _ q i k; clear * - h ha hb u v this
        --> this : q i = q k → i = k
        rcases u with u | u; left; swap; right
        --> u : a = k  ⊢ q = p * Equiv.swap i k
        all_goals refine Equiv.ext fun j => ?_; try rw [Perm.mul_apply]
        --> j : Fin N  ⊢ q j = p ((Equiv.swap i k) j)
        all_goals grind
      by_cases e : i = k
      --> e : i = k
      · obtain rfl : q = p := by simpa [e, ← Perm.one_def] using this
        --> ⊢ ↑(sn q * sn q) = (if q = q then 1 else 0) - if q = q * Equiv.swap i k then if i ≠ k then 1 else 0 else 0
        simp [e, sn_sq]
      --> e : ¬i = k
      · rcases this with rfl | rfl <;> simp [e, sn_sq, sn_swap]
    --> h : ∃ j, j ≠ i ∧ j ≠ k ∧ p j ≠ q j
    · obtain ⟨j, a, b, c⟩ := h
      --> j : Fin N;  a : j ≠ i;  b : j ≠ k;  c : p j ≠ q j
      rw [prod_eq_zero (mem_univ j) (by rw [o hq j a b, if_neg c]), if_neg (by rintro rfl; exact c rfl), if_neg (by rintro rfl; simp [swap_apply_of_ne_of_ne a b] at c)]; /-> ⊢ ↑(sn p * sn q) * 0 = (0 - 0) * ∏ j ∈ {i, k}, ip (w j) (v j (p j)) (v j (q j)) -/ simp
  --> ⊢ ∑ q ∈ PG S, ((if q = p then 1 else 0) - if q = p * Equiv.swap i k then if i ≠ k then 1 else 0 else 0) * ∏ j ∈ {i, k}, ip (w j) (v j (p j)) (v j (q j)) = …
  have : p * Equiv.swap i k ∈ PG S ↔ S i = S k := ⟨fun h => by simpa [m hp] using m h k, fun h => (PG_swap S h).2 hp⟩
  simp only [sub_mul, sum_sub_distrib, ite_mul, zero_mul, one_mul, sum_ite_eq', hp, if_true, this, m hp, and_comm (a := i ≠ k), ite_and, Perm.mul_apply]
def nuc {n} (σ : Sample n) (q : P) := ∑ a, ((σ a : ℕ) + 1 : ℝ) * pw q (pt (pos a))
def kin1 (f g : P → ℝ) := ∑ k, (ip 1 (pd1 k f) (pd1 k g)).re
def vv (e : Prop) [Decidable e] (f g : P → ℝ) (q : P) := rp (ip (pw q) f f) (ip (pw q) g g) - if e then rp (ip (pw q) f g) (ip (pw q) f g) else 0
lemma BC.nuc {n} (σ : Sample n) : BC (nuc σ) := .sum _ fun _ => (BC.const _).mul (.pw _)
lemma Rep.vv {K k} (r : Rep K k) (e : Prop) [Decidable e] (h : CC f) (l : CC g) : Integrable fun q => k q * vv e f g q := by
  simp only [A.vv, mul_sub]; refine (r.rp (.ip h h) (.ip l l)).sub ?_
  --> ⊢ Integrable (fun q => k q * if e then A.rp (ip (pw q) f g) (ip (pw q) f g) else 0) volume
  split_ifs; exact r.rp (.ip h l) (.ip h l); /-> h✝ : ¬e  ⊢ Integrable (fun q => k q * 0) volume -/ simp
def nnE {n} (K : P → ℝ) (σ : Sample n) := (∑ a, ∑ b ∈ {a}ᶜ, ((σ a : ℕ) + 1) * ((σ b : ℕ) + 1) * K (pt (pos a) - pt (pos b))) / 2
lemma slater_en {n} (σ : Sample n) {φ : Fin N → P → ℝ} (h : ∀ a, C1 (φ a)) {ψ : Cf N → ℝ} (H : IsS 1 ψ) (I0 : Sl S (fun _ => φ) = ψ)
    (T : ∀ i c, ∫ x, dd ψ i c x ^ 2 = (#(PG S) : ℝ)⁻¹ * ∑ p ∈ PG S, (ip 1 (pd1 c (φ (p i))) (pd1 c (φ (p i)))).re)
    (av : ∀ f : Fin N → ℝ, ∑ i, (#(PG S) : ℝ)⁻¹ * ∑ p ∈ PG S, f (p i) = ∑ a, f a)
    (ho : ∀ a b, S a = S b → ip 1 (φ a) (φ b) = if a = b then 1 else 0) {K k} (r : Rep K k) :
    En (pot K σ) ψ = ∑ a, (kin1 (φ a) (φ a) / 2.7 - ∫ q, k q * rp (ip (pw q) (φ a) (φ a)) (nuc σ q)) +
      (∑ a, ∑ b, ∫ q, k q * vv (S a = S b) (φ a) (φ b) q) / 2 + nnE K σ := by
  have I0 := I0 ▸ Sl_int S (v := fun _ => φ) fun _ a => (h a).cc
  --> I0 : ∀ (w : Fin N → P → ℂ), (∀ (j : Fin N), Continuous (w j)) → ∀ (i k : Fin N), (∀ (j : Fin N), j ≠ i → j ≠ k → ∀ (a b : Fin N), S a = S b → ip (w j) (φ a) (φ b) = if a = b then 1 else 0) → ∫ (x : Cf N), ↑(ψ x ^ 2) * ∏ j, w j (x j) = ↑(↑(#(PG S)))⁻¹ * ∑ p ∈ PG S, (∏ j ∈ {i, k}, ip (w j) (φ (p j)) (φ (p j)) - if i ≠ k ∧ S (p i) = S (p k) then ∏ j ∈ {i, k}, ip (w j) (φ (p j)) (φ (p ((Equiv.swap i k) j))) else 0)
  have sq {f : Cf N → ℝ} (a : Continuous f) (b : HasCompactSupport f) : Integrable fun x => f x ^ 2 := by
    simp only [sq]; /-> ⊢ Integrable (fun x => f x * f x) volume -/ exact (a.mul a).integrable_of_hasCompactSupport b.mul_left
  have E (i j : Fin N) := r.fub (X := Cf N) (y := fun x => x i - x j) (sq H.1.continuous H.2.1) ((measurable_pi_apply i).fun_sub (measurable_pi_apply j))
  --> E : ∀ (i j : Fin N), Integrable (fun x => K (x i - x j) * ψ x ^ 2) volume ∧ HI (fun q => k q * (∫ (x : Cf N), ↑(ψ x ^ 2) * pw q (x i - x j)).re) (∫ (x : Cf N), K (x i - x j) * ψ x ^ 2)
  have F (i : Fin N) (a : Ix n) := r.fub (sq H.1.continuous H.2.1) ((measurable_pi_apply i).sub_const (pt (pos a)))
  --> F : ∀ (i : Fin N) (a : Ix n), Integrable (fun x => K (x i - pt (pos a)) * ψ x ^ 2) volume ∧ HI (fun q => k q * (∫ (x : Cf N), ↑(ψ x ^ 2) * pw q (x i - pt (pos a))).re) (∫ (x : Cf N), K (x i - pt (pos a)) * ψ x ^ 2)
  have ct (e : Prop) [Decidable e] (q) : Continuous (if e then pw q else 1) := by split_ifs; /-> h✝ : e  ⊢ Continuous (pw q) -/ exacts [pw_c q, continuous_one]
  have ps (q x y) : pw q (x - y) = pw q x * pw (-q) y := by simp [pw, ← ee_add, sub_eq_add_neg]
  have E1 (i j) (e : j ∈ ({i}ᶜ : Finset _)) (q) : (∫ x, (ψ x ^ 2 : ℝ) * pw q (x i - x j)).re = (#(PG S) : ℝ)⁻¹ * ∑ p ∈ PG S, vv (S (p i) = S (p j)) (φ (p i)) (φ (p j)) q := by
    have e : j ≠ i := by simpa using e
    have := I0 (fun l => (if l = i then pw q else 1) * if l = j then pw (-q) else 1) (fun _ => (ct _ q).mul (ct _ _)) i j (by simp +contextual [ho])
    --> this : ∫ (x : Cf N), ↑(ψ x ^ 2) * ∏ j_1, ((if j_1 = i then pw q else 1) * if j_1 = j then pw (-q) else 1) (x j_1) = ↑(↑(#(PG S)))⁻¹ * ∑ p ∈ PG S, (∏ j_1 ∈ {i, j}, ip ((if j_1 = i then pw q else 1) * if j_1 = j then pw (-q) else 1) (φ (p j_1)) (φ (p j_1)) - if i ≠ j ∧ S (p i) = S (p j) then ∏ j_1 ∈ {i, j}, ip ((if j_1 = i then pw q else 1) * if j_1 = j then pw (-q) else 1) (φ (p j_1)) (φ (p ((Equiv.swap i j) j_1))) else 0)
    simp only [Pi.mul_apply, prod_mul_distrib, ite_apply, Pi.one_apply, Fintype.prod_ite_eq'] at this
    --> this : ∫ (x : Cf N), ↑(ψ x ^ 2) * (pw q (x i) * pw (-q) (x j)) = …
    simp only [ps, this, Complex.re_ofReal_mul, Complex.re_sum, vv, rp, prod_pair e.symm, e, e.symm, ne_eq, if_true, if_false, mul_one, one_mul, ip_neg, Complex.sub_re,
      apply_ite Complex.re, swap_apply_left, swap_apply_right, ip_comm _ (φ ((_ : Perm _) j)) (φ ((_ : Perm _) i)), not_false_iff, true_and, Complex.zero_re]
  have F1 (i y q) : (∫ x, (ψ x ^ 2 : ℝ) * pw q (x i - y)).re = (#(PG S) : ℝ)⁻¹ * ∑ p ∈ PG S, rp (ip (pw q) (φ (p i)) (φ (p i))) (pw q y) := by
    have := I0 (fun l => if l = i then pw q else 1) (fun _ => ct _ q) i i (by simp +contextual [ho])
    --> this : ∫ (x : Cf N), ↑(ψ x ^ 2) * ∏ j, (if j = i then pw q else 1) (x j) = ↑(↑(#(PG S)))⁻¹ * ∑ p ∈ PG S, (∏ j ∈ {i, i}, ip (if j = i then pw q else 1) (φ (p j)) (φ (p j)) - if i ≠ i ∧ S (p i) = S (p i) then ∏ j ∈ {i, i}, ip (if j = i then pw q else 1) (φ (p j)) (φ (p ((Equiv.swap i i) j))) else 0)
    simp only [ite_apply, Pi.one_apply, Fintype.prod_ite_eq'] at this
    --> this : ∫ (x : Cf N), ↑(ψ x ^ 2) * pw q (x i) = ↑(↑(#(PG S)))⁻¹ * ∑ x ∈ PG S, (∏ j ∈ {i, i}, ip (if j = i then pw q else 1) (φ (x j)) (φ (x j)) - if i ≠ i ∧ True then ∏ j ∈ {i, i}, ip (if j = i then pw q else 1) (φ (x j)) (φ (x ((Equiv.swap i i) j))) else 0)
    simp only [ps, ← mul_assoc, integral_mul_const, this, ← rp_sum, ← rp_mul]; /-> ⊢ ((↑(↑(#(PG S)))⁻¹ * ∑ x ∈ PG S, (∏ j ∈ {i, i}, ip (if j = i then pw q else 1) (φ (x j)) (φ (x j)) - if i ≠ i ∧ True then ∏ j ∈ {i, i}, ip (if j = i then pw q else 1) (φ (x j)) (φ (x ((Equiv.swap i i) j))) else 0)) * pw (-q) y).re = rp (↑(↑(#(PG S)))⁻¹ * ∑ i_1 ∈ PG S, ip (pw q) (φ (i_1 i)) (φ (i_1 i))) (pw q y) -/ simp only [rp, show pw (-q) y = star (pw q y) by simp [pw, ← ee_star], pair_eq_singleton, prod_singleton, ne_eq, not_true, false_and, if_true, if_false, sub_zero]
  have E2 := (HI.sum univ fun i _ => HI.sum {i}ᶜ fun j _ => (E i j).2).2
  --> E2 : ∫ (q : P), (fun q => ∑ i, ∑ i_1 ∈ {i}ᶜ, k q * (∫ (x : Cf N), ↑(ψ x ^ 2) * pw q (x i - x i_1)).re) q = ∑ i, ∑ i_1 ∈ {i}ᶜ, ∫ (x : Cf N), K (x i - x i_1) * ψ x ^ 2
  have F2 := (HI.sum univ fun i _ => HI.sum univ fun a _ => (F i a).2.mul ((σ a : ℕ) + 1)).2
  --> F2 : ∫ (q : P), (fun q => ∑ i, ∑ i_1, (↑↑(σ i_1) + 1) * (k q * (∫ (x : Cf N), ↑(ψ x ^ 2) * pw q (x i - pt (pos i_1))).re)) q = ∑ i, ∑ i_1, (↑↑(σ i_1) + 1) * ∫ (x : Cf N), K (x i - pt (pos i_1)) * ψ x ^ 2
  have E3 (i) := integrable_finset_sum {i}ᶜ fun j _ => (E i j).1
  --> E3 : ∀ (i : Fin N), Integrable (fun a => ∑ i_1 ∈ {i}ᶜ, K (a i - a i_1) * ψ a ^ 2) volume
  have F3 (i) := integrable_finset_sum univ fun a _ => (F i a).1.const_mul ((σ a : ℕ) + 1)
  --> F3 : ∀ (i : Fin N), Integrable (fun a => ∑ i_1, (↑↑(σ i_1) + 1) * (K (a i - pt (pos i_1)) * ψ a ^ 2)) volume
  have E4 := (integrable_finset_sum univ fun i _ => E3 i).div_const 2
  --> E4 : Integrable (fun x => (∑ i, ∑ i_1 ∈ {i}ᶜ, K (x i - x i_1) * ψ x ^ 2) / 2) volume
  have F4 := integrable_finset_sum univ fun i _ => F3 i
  --> F4 : Integrable (fun a => ∑ i, ∑ i_1, (↑↑(σ i_1) + 1) * (K (a i - pt (pos i_1)) * ψ a ^ 2)) volume
  have T3 (i c) := sq (H.dc i c).1 (H.dc i c).2
  --> T3 : ∀ (i : Fin N) (c : Fin 3), Integrable (fun x => dd ψ i c x ^ 2) volume
  simp only [En, pot_eq r.comm, ← nnE.eq_1]; simp only [add_mul _ (nnE ..), sub_mul, div_mul_eq_mul_div, sum_mul, mul_assoc]
  --> ⊢ (∫ (x : Cf N), ∑ i, ∑ k, dd ψ i k x ^ 2) / 2.7 + ∫ (x : Cf N), (∑ x_1, ∑ i ∈ {x_1}ᶜ, K (x x_1 - x i) * ψ x ^ 2) / 2 - ∑ x_1, ∑ x_2, (↑↑(σ x_2) + 1) * (K (x x_1 - pt (pos x_2)) * ψ x ^ 2) + nnE K σ * ψ x ^ 2 = …
  have E5 := E4.sub' F4
  --> E5 : Integrable (fun a => (∑ i, ∑ i_1 ∈ {i}ᶜ, K (a i - a i_1) * ψ a ^ 2) / 2 - ∑ i, ∑ i_1, (↑↑(σ i_1) + 1) * (K (a i - pt (pos i_1)) * ψ a ^ 2)) volume
  rw [integral_add E5 ((sq H.1.continuous H.2.1).const_mul _), integral_sub E4 F4, integral_div, integral_const_mul, H.2.2.2,
    integral_finset_sum _ fun i _ => E3 i, integral_finset_sum _ fun i _ => F3 i, integral_finset_sum _ fun i _ => integrable_finset_sum _ fun c _ => T3 i c]
  --> ⊢ (∑ i, ∫ (a : Cf N), ∑ i_1, dd ψ i i_1 a ^ 2) / 2.7 + (((∑ i, ∫ (a : Cf N), ∑ i_1 ∈ {i}ᶜ, K (a i - a i_1) * ψ a ^ 2) / 2 - ∑ i, ∫ (a : Cf N), ∑ i_1, (↑↑(σ i_1) + 1) * (K (a i - pt (pos i_1)) * ψ a ^ 2)) + nnE K σ * 1) = …
  have b1 (i) := integral_finset_sum univ fun c _ => T3 i c
  --> b1 : ∀ (i : Fin N), ∫ (a : Cf N), ∑ i_1, dd ψ i i_1 a ^ 2 = ∑ i_1, ∫ (a : Cf N), dd ψ i i_1 a ^ 2
  have b2 (i) := integral_finset_sum {i}ᶜ fun j _ => (E i j).1
  --> b2 : ∀ (i : Fin N), ∫ (a : Cf N), ∑ i_1 ∈ {i}ᶜ, K (a i - a i_1) * ψ a ^ 2 = ∑ i_1 ∈ {i}ᶜ, ∫ (a : Cf N), K (a i - a i_1) * ψ a ^ 2
  have b3 (i) := integral_finset_sum univ fun a _ => (F i a).1.const_mul ((σ a : ℕ) + 1)
  --> b3 : ∀ (i : Fin N), ∫ (a : Cf N), ∑ i_1, (↑↑(σ i_1) + 1) * (K (a i - pt (pos i_1)) * ψ a ^ 2) = ∑ i_1, ∫ (a : Cf N), (↑↑(σ i_1) + 1) * (K (a i - pt (pos i_1)) * ψ a ^ 2)
  simp only [b1, b2, b3, integral_const_mul, ← E2, ← F2, T]
  --> ⊢ (∑ x, ∑ x_1, (↑(#(PG S)))⁻¹ * ∑ p ∈ PG S, (ip 1 (pd1 x_1 (φ (p x))) (pd1 x_1 (φ (p x)))).re) / 2.7 + (((∫ (q : P), ∑ i, ∑ i_1 ∈ {i}ᶜ, k q * (∫ (x : Cf N), ↑(ψ x ^ 2) * pw q (x i - x i_1)).re) / 2 - ∫ (q : P), ∑ i, ∑ i_1, (↑↑(σ i_1) + 1) * (k q * (∫ (x : Cf N), ↑(ψ x ^ 2) * pw q (x i - pt (pos i_1))).re)) + nnE K σ * 1) = …
  clear E2 F2 E3 F3 E4 F4 T3 E F E5
  have a1 : ∑ i, ∑ c, (#(PG S) : ℝ)⁻¹ * ∑ p ∈ PG S, (ip 1 (pd1 c (φ (p i))) (pd1 c (φ (p i)))).re = ∑ a, kin1 (φ a) (φ a) := by
    rw [← av fun a => kin1 (φ a) (φ a)]; /-> ⊢ … = ∑ i, (↑(#(PG S)))⁻¹ * ∑ p ∈ PG S, kin1 (φ (p i)) (φ (p i)) -/ simp only [kin1, mul_sum, sum_comm (s := PG S)]
  have a2 (q) : ∑ i, ∑ j ∈ {i}ᶜ, k q * (∫ x, (ψ x ^ 2 : ℝ) * pw q (x i - x j)).re = ∑ a, ∑ b, k q * vv (S a = S b) (φ a) (φ b) q := by
    simp only [← mul_sum]; refine congrArg (k q * ·) (.symm ?_); rw [← av]; refine sum_congr rfl fun i _ => ?_
    --> i : Fin N;  x✝ : i ∈ univ
    --> ⊢ (↑(#(PG S)))⁻¹ * ∑ p ∈ PG S, ∑ i_1, vv (S (p i) = S i_1) (φ (p i)) (φ i_1) q = ∑ i_1 ∈ {i}ᶜ, (∫ (x : Cf N), ↑(ψ x ^ 2) * pw q (x i - x i_1)).re
    rw [sum_congr rfl fun j h => E1 i j h q, ← mul_sum, sum_comm (t := PG S)]; refine congrArg _ (sum_congr rfl fun p _ => ?_)
    --> p : Perm (Fin N);  x✝ : p ∈ PG S
    --> ⊢ ∑ i_1, vv (S (p i) = S i_1) (φ (p i)) (φ i_1) q = ∑ x ∈ {i}ᶜ, vv (S (p i) = S (p x)) (φ (p i)) (φ (p x)) q
    rw [sum_off, ← Equiv.sum_comp p]; /-> ⊢ ∑ i_1, vv (S (p i) = S (p i_1)) (φ (p i)) (φ (p i_1)) q = ∑ j, vv (S (p i) = S (p j)) (φ (p i)) (φ (p j)) q - vv (S (p i) = S (p i)) (φ (p i)) (φ (p i)) q -/ simp [vv]
  have a3 (q) : ∑ i, ∑ a, ((σ a : ℕ) + 1) * (k q * (∫ x, (ψ x ^ 2 : ℝ) * pw q (x i - pt (pos a))).re) = ∑ a, k q * rp (ip (pw q) (φ a) (φ a)) (nuc σ q) := by
    symm; rw [← av]; simp only [F1, nuc, rp_sum', rp_mul', mul_sum, sum_comm (s := PG S)]; sc; sc; sc; /-> x✝⁵ : Fin N;  x✝⁴ : x✝⁵ ∈ univ;  x✝³ : Fin 3 → Fin n;  x✝² : x✝³ ∈ univ;  x✝¹ : Perm (Fin N);  x✝ : x✝¹ ∈ PG S  ⊢ (↑(#(PG S)))⁻¹ * (k q * ((↑↑(σ x✝³) + 1) * rp (ip (pw q) (φ (x✝¹ x✝⁵)) (φ (x✝¹ x✝⁵))) (pw q (pt (pos x✝³))))) = (↑↑(σ x✝³) + 1) * (k q * ((↑(#(PG S)))⁻¹ * rp (ip (pw q) (φ (x✝¹ x✝⁵)) (φ (x✝¹ x✝⁵))) (pw q (pt (pos x✝³))))) -/ ring
  have b (a b) := BC.ip (h a).cc (h b).cc
  --> b : ∀ (a b : Fin N), BC fun q => ip (pw q) (φ a) (φ b)
  have c (a b) := r.vv (S a = S b) (h a).cc (h b).cc
  --> c : ∀ (a b : Fin N), Integrable (fun q => k q * vv (S a = S b) (φ a) (φ b) q) volume
  simp only [a1, a2, a3]
  --> ⊢ (∑ a, kin1 (φ a) (φ a)) / 2.7 + (((∫ (q : P), ∑ a, ∑ b, k q * vv (S a = S b) (φ a) (φ b) q) / 2 - ∫ (q : P), ∑ a, …) + nnE K σ * 1) = ∑ a, (kin1 (φ a) (φ a) / 2.7 - ∫ (q : P), k q * rp (ip (pw q) (φ a) (φ a)) (nuc σ q)) + … + nnE K σ
  rw [integral_finset_sum _ fun a _ => r.rp (b a a) (BC.nuc σ), (HI.sum _ fun a _ => HI.sum _ fun b _ => ⟨c a b, rfl⟩).2, sum_sub_distrib, ← sum_div]; /-> ⊢ (∑ a, kin1 (φ a) (φ a)) / 2.7 + (((∑ i, ∑ i_1, ∫ (q : P), k q * vv (S i = S i_1) (φ i) (φ i_1) q) / 2 - ∑ i, ∫ (a : P), k a * rp (ip (pw a) (φ i) (φ i)) (nuc σ a)) + nnE K σ * 1) = ((∑ i, kin1 (φ i) (φ i)) / 2.7 - ∑ x, ∫ (q : P), k q * rp (ip (pw q) (φ x) (φ x)) (nuc σ q)) + … + nnE K σ -/ ring
lemma slater {n} (σ : Sample n) (hS : ∀ i, S i = decide (i.1 < N / 2)) {φ : Fin N → P → ℝ} (h : ∀ a, C1 (φ a)) (ho : ∀ a b, S a = S b → ip 1 (φ a) (φ b) = if a = b then 1 else 0) :
    ∃ ψ : Cf N → ℝ, IsS 1 ψ ∧ ∀ K k, Rep K k → En (pot K σ) ψ = ∑ a, (kin1 (φ a) (φ a) / 2.7 - ∫ q, k q * rp (ip (pw q) (φ a) (φ a)) (nuc σ q)) +
      (∑ a, ∑ b, ∫ q, k q * vv (S a = S b) (φ a) (φ b) q) / 2 + nnE K σ := by
  have G := (PG_pos S).ne'
  --> G : ↑(#(PG S)) ≠ 0
  have I0 := Sl_int S (v := fun _ => φ) fun _ a => (h a).cc
  have H : IsS 1 (Sl S fun _ => φ) := by
    refine ⟨.sum fun p _ => contDiff_const.mul (contDiff_prod fun j _ => (h _).1.comp (contDiff_apply ..)),
      hcs_sum _ _ fun p => .intro (isCompact_univ_pi fun j => (h (p j)).2) fun x hx => ?_, fun i j a b x => ?_, ?_⟩
    --> p : Perm (Fin N);  x : Cf N;  hx : x ∉ Set.univ.pi fun j => tsupport (φ (p j))
    --> ⊢ ∏ j, (fun x => φ) j (p j) (x j) = 0
    · simp at hx; /-> hx : ∃ x_1, x x_1 ∉ tsupport (φ (p x_1)) -/ exact hx.elim fun j k => prod_eq_zero (mem_univ j) (image_eq_zero_of_notMem_tsupport k)
    --> i j : Fin N;  a : i ≠ j;  b : ↑i < N / 2 ↔ ↑j < N / 2;  x : Fin N → P
    --> ⊢ Sl S (fun x => φ) (x ∘ ⇑(Equiv.swap i j)) = -Sl S (fun x => φ) x
    · rw [Sl, Sl, ← sum_neg_distrib]
      --> ⊢ ∑ p ∈ PG S, sn p / √↑(#(PG S)) * ∏ j_1, φ (p j_1) ((x ∘ ⇑(Equiv.swap i j)) j_1) = ∑ x_1 ∈ PG S, -(sn x_1 / √↑(#(PG S)) * ∏ j, φ (x_1 j) (x j))
      refine sum_equiv (Equiv.mulRight (Equiv.swap i j)) (fun p => (PG_swap S (by simp only [hS, b])).symm) fun p _ => ?_
      --> p : Perm (Fin N);  x✝ : p ∈ PG S
      --> ⊢ … = -(sn ((Equiv.mulRight (Equiv.swap i j)) p) / √↑(#(PG S)) * ∏ j_1, φ (((Equiv.mulRight (Equiv.swap i j)) p) j_1) (x j_1))
      rw [← Equiv.prod_comp (Equiv.swap i j)]; /-> ⊢ sn p / √↑(#(PG S)) * ∏ i_1, φ (p ((Equiv.swap i j) i_1)) ((x ∘ ⇑(Equiv.swap i j)) ((Equiv.swap i j) i_1)) = … -/ simp [sn_swap p a, neg_div]
    --> ⊢ ∫ (x : Cf N), Sl S (fun x => φ) x ^ 2 = 1
    rcases N with _ | N
    --> S : Fin 0 → Bool;  hS : ∀ (i : Fin 0), S i = decide (↑i < 0 / 2);  φ : Fin 0 → P → ℝ
    --> h : ∀ (a : Fin 0), C1 (φ a)
    --> ho : ∀ (a b : Fin 0), S a = S b → ip 1 (φ a) (φ b) = if a = b then 1 else 0
    --> ⊢ ∫ (x : Cf 0), Sl S (fun x => φ) x ^ 2 = 1
    · simp [Sl, PG, sn, Measure.real, volume_pi]
    --> S : Fin (N + 1) → Bool;  hS : ∀ (i : Fin (N + 1)), S i = decide (↑i < (N + 1) / 2)
    --> φ : Fin (N + 1) → P → ℝ;  h : ∀ (a : Fin (N + 1)), C1 (φ a)
    --> ho : ∀ (a b : Fin (N + 1)), S a = S b → ip 1 (φ a) (φ b) = if a = b then 1 else 0
    --> ⊢ ∫ (x : Cf (N + 1)), Sl S (fun x => φ) x ^ 2 = 1
    have := I0 1 (fun _ => continuous_const) 0 0 fun _ _ _ => ho
    --> this : ∫ (x : Cf (N + 1)), ↑(Sl S (fun x => φ) x ^ 2) * ∏ j, 1 j (x j) = ↑(↑(#(PG S)))⁻¹ * ∑ p ∈ PG S, (∏ j ∈ {0, 0}, ip (1 j) (φ (p j)) (φ (p j)) - if 0 ≠ 0 ∧ S (p 0) = S (p 0) then ∏ j ∈ {0, 0}, ip (1 j) (φ (p j)) (φ (p ((Equiv.swap 0 0) j))) else 0)
    simp only [Pi.one_apply, prod_const_one, mul_one, integral_complex_ofReal] at this
    --> this : ↑(∫ (x : Cf (N + 1)), Sl S (fun x => φ) x ^ 2) = ↑(↑(#(PG S)))⁻¹ * ∑ x ∈ PG S, (∏ x_1 ∈ {0, 0}, ip 1 (φ (x x_1)) (φ (x x_1)) - if 0 ≠ 0 ∧ True then ∏ x_1 ∈ {0, 0}, ip 1 (φ (x x_1)) (φ (x ((Equiv.swap 0 0) x_1))) else 0)
    simpa [ho, G] using congrArg Complex.re this
  --> H : IsS 1 (Sl S fun x => φ)
  refine ⟨_, H, fun K k r => ?_⟩
  --> K k : P → ℝ;  r : Rep K k  ⊢ En (pot K σ) (Sl S fun x => φ) = …
  have av (f : Fin N → ℝ) : ∑ i, (#(PG S) : ℝ)⁻¹ * ∑ p ∈ PG S, f (p i) = ∑ a, f a := by rw [← mul_sum, sum_comm]; simp only [Equiv.sum_comp]; /-> ⊢ (↑(#(PG S)))⁻¹ * ∑ x ∈ PG S, ∑ i, f i = ∑ i, f i -/ simp [G]
  have T (i c) : ∫ x, dd (Sl S fun _ => φ) i c x ^ 2 = (#(PG S) : ℝ)⁻¹ * ∑ p ∈ PG S, (ip 1 (pd1 c (φ (p i))) (pd1 c (φ (p i)))).re := by
    have e : dd (Sl S fun _ => φ) i c = Sl S fun j a => if j = i then pd1 c (φ a) else φ a := funext fun x => by
      --> x : Cf N  ⊢ dd (Sl S fun x => φ) i c x = Sl S (fun j a => if j = i then pd1 c (φ a) else φ a) x
      have := dd_has H.1 x i (x i) c (x i c); simp only [update_eq_self] at this
      --> this : HasDerivAt (fun t => Sl S (fun x => φ) (update x i (update (x i) c t))) (dd (Sl S fun x => φ) i c x) (x i c)
      refine this.unique (.fun_sum fun p _ => .const_mul _ ?_)
      --> p : Perm (Fin N);  x✝ : p ∈ PG S
      --> ⊢ HasDerivAt (fun t => ∏ j, (fun x => φ) j (p j) (update x i (update (x i) c t) j)) (∏ j, … j (p j) (x j)) (x i c)
      simp +contextual only [← mul_prod_erase _ _ (mem_univ i), update_apply x, if_true, if_neg (ne_of_mem_erase (s := univ) _)]
      --> ⊢ HasDerivAt (fun t => φ (p i) (update (x i) c t) * ∏ x_1 ∈ univ.erase i, φ (p x_1) (x x_1)) (pd1 c (φ (p i)) (x i) * ∏ x_1 ∈ univ.erase i, φ (p x_1) (x x_1)) (x i c)
      exact ((h _).has ..).mul_const _
    --> e : dd (Sl S fun x => φ) i c = Sl S fun j a => if j = i then pd1 c (φ a) else φ a
    have := Sl_int S (v := fun j a => if j = i then pd1 c (φ a) else φ a) (fun _ a => by split_ifs; exacts [(h a).d c, (h a).cc]) 1 (fun _ => continuous_const) i i (by simp +contextual [ho])
    simp only [Pi.one_apply, prod_const_one, mul_one, integral_complex_ofReal] at this
    simpa [e, -Complex.ofReal_inv] using congrArg Complex.re this
  --> T : ∀ (i : Fin N) (c : Fin 3), ∫ (x : Cf N), dd (Sl S fun x => φ) i c x ^ 2 = (↑(#(PG S)))⁻¹ * ∑ p ∈ PG S, (ip 1 (pd1 c (φ (p i))) (pd1 c (φ (p i)))).re
  exact slater_en S σ h H rfl T av ho r
end A
end
noncomputable section
open MeasureTheory Finset Real Filter Topology Function
open scoped BigOperators
namespace A
/-! # Lieb's variational principle: from a one-body density matrix to a determinant -/
variable {R J : Type} [Fintype R] [Fintype J]
lemma pipage (c : R → Bool) (m : Bool → ℕ) (h : R → ℝ) (V : R → R → ℝ) (V0 : ∀ a b, 0 ≤ V a b) (V1 : ∀ a, V a a = 0) (l : R → ℝ)
    (l0 : ∀ a, 0 ≤ l a ∧ l a ≤ 1) (l1 : ∀ s, ∑ a with c a = s, l a = m s) : ∃ T : Finset R, (∀ a ∈ T, l a ≠ 0) ∧ (∀ s, #{a ∈ T | c a = s} = m s) ∧
    ∑ a ∈ T, (h a + ∑ b ∈ T, V a b) ≤ ∑ a, l a * (h a + ∑ b, l b * V a b) := by
  classical
  obtain ⟨F, hF⟩ : ∃ F : Finset R, ∀ a ∉ F, l a = 0 ∨ l a = 1 := ⟨univ, by simp⟩
  induction F using Finset.strongInduction generalizing l with | H F ih =>
  --> ih : ∀ t ⊂ F, ∀ (l : R → ℝ), (∀ (a : R), 0 ≤ l a ∧ l a ≤ 1) → (∀ (s : Bool), ∑ a with c a = s, l a = ↑(m s)) → (∀ a ∉ t, l a = 0 ∨ l a = 1) → ∃ T, (∀ a ∈ T, l a ≠ 0) ∧ (∀ (s : Bool), #({a ∈ T | c a = s}) = m s) ∧ ∑ a ∈ T, (h a + ∑ b ∈ T, V a b) ≤ ∑ a, l a * (h a + ∑ b, l b * V a b)
  by_cases! k : ∀ a, l a = 0 ∨ l a = 1
  --> k : ∀ (a : R), l a = 0 ∨ l a = 1
  · obtain ⟨T, rfl⟩ : ∃ T : Finset R, l = fun a => if a ∈ T then 1 else 0 := ⟨univ.filter (l · = 1), funext fun a => by rcases k a with e | e <;> simp [e]⟩
    --> ⊢ ∃ T_1, (∀ a ∈ T_1, (fun a => if a ∈ T then 1 else 0) a ≠ 0) ∧ (∀ (s : Bool), #({a ∈ T_1 | c a = s}) = m s) ∧ ∑ a ∈ T_1, (h a + ∑ b ∈ T_1, V a b) ≤ ∑ a, (fun a => if a ∈ T then 1 else 0) a * (h a + ∑ b, (fun a => if a ∈ T then 1 else 0) b * V a b)
    exact ⟨T, by simp, by simpa [filter_inter] using l1, by simp⟩
  --> k : ∃ a, l a ≠ 0 ∧ l a ≠ 1
  obtain ⟨i, hi⟩ := k
  --> i : R;  hi : l i ≠ 0 ∧ l i ≠ 1
  obtain ⟨j, ji, cj, hj⟩ : ∃ j ≠ i, c j = c i ∧ l j ≠ 0 ∧ l j ≠ 1 := by
    by_contra! k
    --> k : ∀ (j : R), j ≠ i → c j = c i → l j ≠ 0 → l j = 1  ⊢ False
    have := l1 (c i)
    --> this : ∑ a with c a = c i, l a = ↑(m (c i))
    rw [← add_sum_erase _ _ (a := i) (by simp), sum_congr rfl (g := fun a => if l a = 1 then 1 else 0) (by clear * - k; grind), sum_boole] at this
    --> this : l i + ↑(#({x ∈ {a | c a = c i}.erase i | l x = 1})) = ↑(m (c i))
    generalize Finset.card _ = t at this
    --> t : ℕ;  this : l i + ↑t = ↑(m (c i))
    have a : (t : ℝ) < m (c i) := by linarith [(l0 i).1.lt_of_ne' hi.1]
    have b : (m (c i) : ℝ) < t + 1 := by linarith [(l0 i).2.lt_of_ne hi.2]
    norm_cast at a b; /-> a : t < m (c i);  b : m (c i) < t + 1 -/ omega
  let L (t : ℝ) (a) := l a + (if a = i then t else 0) - if a = j then t else 0
  obtain ⟨d, hd⟩ : ∃ d, ∀ t, ∑ a, L t a * (h a + ∑ b, L t b * V a b) ≤ ∑ a, l a * (h a + ∑ b, l b * V a b) + t * d :=
    ⟨h i - h j + ∑ a, l a * V a i + ∑ a, l a * V i a - ∑ a, l a * V a j - ∑ a, l a * V j a, fun t => by
      --> t : ℝ
      --> ⊢ ∑ a, L t a * (h a + ∑ b, L t b * V a b) ≤ ∑ a, l a * (h a + ∑ b, l b * V a b) + t * (h i - h j + ∑ a, l a * V a i + ∑ a, l a * V i a - ∑ a, l a * V a j - ∑ a, l a * V j a)
      simp [L, add_mul, sub_mul, mul_add, mul_sub, sum_add_distrib, V1, mul_left_comm (l _) t, ← mul_sum]
      --> ⊢ ∑ x, l x * h x + t * h i - t * h j + (∑ x, l x * ∑ x_1, l x_1 * V x x_1 + t * ∑ x, l x * V i x - t * ∑ x, l x * V j x + (t * ∑ i_1, l i_1 * V i_1 i - t * (t * V j i)) - (t * ∑ i, l i * V i j + t * (t * V i j))) ≤ ∑ x, l x * h x + ∑ x, l x * ∑ b, l b * V x b + (t * h i - t * h j + t * ∑ a, l a * V a i + t * ∑ a, l a * V i a - t * ∑ a, l a * V a j - t * ∑ a, l a * V j a)
      linarith only [mul_nonneg (sq_nonneg t) (add_nonneg (V0 i j) (V0 j i))]⟩
  have li (t) : L t i = l i + t := by simp [L, ji.symm]
  have lj (t) : L t j = l j - t := by simp [L, ji]
  have lo (t a) : a = i ∨ a = j ∨ L t a = l a := by simp only [L]; clear * -; /-> ⊢ a = i ∨ a = j ∨ ((l a + if a = i then t else 0) - if a = j then t else 0) = l a -/ grind
  obtain ⟨t, t1, t2, t3, k, k1, k2⟩ : ∃ t, t * d ≤ 0 ∧ (0 ≤ L t i ∧ L t i ≤ 1) ∧ (0 ≤ L t j ∧ L t j ≤ 1) ∧ ∃ k, (k = i ∨ k = j) ∧ (L t k = 0 ∨ L t k = 1) := by
    have a := l0 i; have b := l0 j
    --> a : 0 ≤ l i ∧ l i ≤ 1;  b : 0 ≤ l j ∧ l j ≤ 1
    simp only [exists_eq_or_imp, exists_eq_left, li, lj]; clear * - a b
    --> ⊢ ∃ t, t * d ≤ 0 ∧ (0 ≤ l i + t ∧ l i + t ≤ 1) ∧ (0 ≤ l j - t ∧ l j - t ≤ 1) ∧ ((l i + t = 0 ∨ l i + t = 1) ∨ l j - t = 0 ∨ l j - t = 1)
    rcases le_total d 0 with e | e
    --> e : d ≤ 0
    · exact ⟨min (1 - l i) (l j), mul_nonpos_of_nonneg_of_nonpos (by grind) e, by grind⟩
    --> e : 0 ≤ d
    · exact ⟨max (-l i) (l j - 1), mul_nonpos_of_nonpos_of_nonneg (by grind) e, by grind⟩
  obtain ⟨T, a, b, e⟩ := ih (F.erase k) (erase_ssubset (by clear * - k1 hi hj hF; grind)) (L t) (fun a => by rcases lo t a with e | e | e <;> rw [e]; /-> a : R;  e : a = i  ⊢ 0 ≤ L t i ∧ L t i ≤ 1 -/ exacts [t2, t3, l0 a])
    (by simp [L, sum_add_distrib, l1, cj]) fun a => by have := lo t a; clear_value L; clear * - this k2 hi hj hF; /-> a : R;  this : a = i ∨ a = j ∨ L t a = l a  ⊢ a ∉ F.erase k → L t a = 0 ∨ L t a = 1 -/ grind
  --> T : Finset R;  a : ∀ a ∈ T, L t a ≠ 0;  b : ∀ (s : Bool), #({a ∈ T | c a = s}) = m s
  --> e : ∑ a ∈ T, (h a + ∑ b ∈ T, V a b) ≤ ∑ a, L t a * (h a + ∑ b, L t b * V a b)
  exact ⟨T, fun x hx => by rcases lo t x with e | e | e; exacts [e ▸ hi.1, e ▸ hj.1, e ▸ a x hx], b, by linarith only [e, hd t, t1]⟩
def Bil (β : (P → ℝ) → (P → ℝ) → ℝ) := ∀ (J : Type) [Fintype J] (w : J → P → ℝ) (c d : J → ℝ), (∀ i, C1 (w i)) →
  β (fun x => ∑ i, c i * w i x) (fun x => ∑ i, d i * w i x) = ∑ i, ∑ j, c i * d j * β (w i) (w j)
lemma bil_re {w} (h : Continuous w) : Bil fun f g => (ip w f g).re := fun _ _ _ c d k => by
  --> ⊢ ((fun f g => (ip w f g).re) (fun x => ∑ i, c i * x✝ i x) fun x => ∑ i, d i * x✝ i x) = ∑ i, ∑ j, c i * d j * (fun f g => (ip w f g).re) (x✝ i) (x✝ j)
  simp only [ip_sum h _ _ c d (fun i => (k i).cc) fun i => (k i).cc, Complex.re_sum, Complex.re_ofReal_mul]
lemma bil_im {w} (h : Continuous w) : Bil fun f g => (ip w f g).im := fun _ _ _ c d k => by
  --> ⊢ ((fun f g => (ip w f g).im) (fun x => ∑ i, c i * x✝ i x) fun x => ∑ i, d i * x✝ i x) = ∑ i, ∑ j, c i * d j * (fun f g => (ip w f g).im) (x✝ i) (x✝ j)
  simp only [ip_sum h _ _ c d (fun i => (k i).cc) fun i => (k i).cc, Complex.im_sum, Complex.im_ofReal_mul]
lemma bil_kin : Bil kin1 := fun J _ _ c d k => by
  --> ⊢ (kin1 (fun x => ∑ i, c i * x✝ i x) fun x => ∑ i, d i * x✝ i x) = ∑ i, ∑ j, c i * d j * kin1 (x✝ i) (x✝ j)
  simp only [kin1, pd1_sum _ _ k, ip_sum continuous_one _ _ c d (fun i => (k i).d _) fun i => (k i).d _, Complex.re_sum, Complex.re_ofReal_mul, mul_sum, sum_comm (γ := Fin 3) (α := J)]
lemma bil_x (q) {u v} (hu : CC u) (hv : CC v) : Bil fun f g => rp (ip (pw q) f u) (ip (pw q) g v) := fun J _ w c d k => by
  --> ⊢ ((fun f g => rp (ip (pw q) f u) (ip (pw q) g v)) (fun x => ∑ i, c i * w i x) fun x => ∑ i, d i * w i x) = ∑ i, ∑ j, c i * d j * (fun f g => rp (ip (pw q) f u) (ip (pw q) g v)) (w i) (w j)
  have this (c : J → ℝ) {u} (hu : CC u) : ip (pw q) (fun x => ∑ i, c i * w i x) u = ∑ i, c i * ip (pw q) (w i) u := by
    simpa using ip_sum (pw_c q) univ {()} c 1 (fun i => (k i).cc) fun _ => hu
  simp only [this c hu, this d hv, rp_sum2, rp_mul, rp_mul']; sc; sc; /-> x✝³ : J;  x✝² : x✝³ ∈ univ;  x✝¹ : J;  x✝ : x✝¹ ∈ univ  ⊢ d x✝¹ * (c x✝³ * rp (ip (pw q) (w x✝³) u) (ip (pw q) (w x✝¹) v)) = c x✝³ * d x✝¹ * rp (ip (pw q) (w x✝³) u) (ip (pw q) (w x✝¹) v) -/ ring
def Dec (g : R → P → ℝ) (w : J → P → ℝ) (M : J → J → ℝ) := (∀ r, C1 (g r)) ∧ (∀ i, C1 (w i)) ∧ ∀ β, Bil β → ∑ r, β (g r) (g r) = ∑ i, ∑ j, M i j * β (w i) (w j)
lemma dec_of {w : J → P → ℝ} (h : ∀ i, C1 (w i)) (C : R → J → ℝ) : Dec (fun r x => ∑ i, C r i * w i x) w fun i j => ∑ r, C r i * C r j :=
  ⟨fun _ => .sum _ _ h, h, fun β b => by simp only [b J w _ _ h, sum_mul, sum_comm (γ := R) (α := J)]⟩
def rh (g : R → P → ℝ) (q : P) := ∑ r, ip (pw q) (g r) (g r)
def xc (g : R → P → ℝ) (q : P) := ∑ r, ∑ t, rp (ip (pw q) (g r) (g t)) (ip (pw q) (g r) (g t))
lemma Dec.rh {g : R → P → ℝ} {w : J → P → ℝ} {M} (h : Dec g w M) (q) : rh g q = ∑ i, ∑ j, M i j * ip (pw q) (w i) (w j) := by
  apply Complex.ext
  --> ⊢ (A.rh g q).re = (∑ i, ∑ j, ↑(M i j) * ip (pw q) (w i) (w j)).re
  · simpa [A.rh] using h.2.2 _ (bil_re (pw_c q))
  --> ⊢ (A.rh g q).im = (∑ i, ∑ j, ↑(M i j) * ip (pw q) (w i) (w j)).im
  · simpa [A.rh] using h.2.2 _ (bil_im (pw_c q))
lemma Dec.xc {g : R → P → ℝ} {w : J → P → ℝ} {M} (h : Dec g w M) {g' : R → P → ℝ} {w' : J → P → ℝ} {M'} (k : Dec g' w' M') (q) :
    ∑ r, ∑ t, rp (ip (pw q) (g r) (g' t)) (ip (pw q) (g r) (g' t)) = ∑ i, ∑ j, M i j * ∑ k, ∑ l, M' k l * rp (ip (pw q) (w i) (w' k)) (ip (pw q) (w j) (w' l)) := by
  rw [sum_comm]; simp only [h.2.2 _ (bil_x q (k.1 _).cc (k.1 _).cc), sum_comm (γ := R) (α := J), ← mul_sum]
  --> ⊢ ∑ x, ∑ x_1, M x x_1 * ∑ i, rp (ip (pw q) (w x) (g' i)) (ip (pw q) (w x_1) (g' i)) = …
  simp only [ip_comm _ (w _), k.2.2 _ (bil_x q (h.2.1 _).cc (h.2.1 _).cc)]
def Pauli (g : R → P → ℝ) := ∀ v : R → ℝ, (ip 1 (fun x => ∑ r, v r * g r x) fun x => ∑ r, v r * g r x).re ≤ ∑ r, v r * v r
lemma natural [DecidableEq R] {g : R → P → ℝ} (h : ∀ r, C1 (g r)) (p : Pauli g) : ∃ (φ : R → P → ℝ) (l : R → ℝ), Dec g φ (fun a b => if a = b then l a else 0) ∧
    (∀ a, 0 ≤ l a ∧ l a ≤ 1) ∧ ∀ a b, l a ≠ 0 → ip 1 (φ a) (φ b) = if a = b then 1 else 0 := by
  have H : Matrix.IsHermitian (.of fun a b => (ip 1 (g a) (g b)).re) := by ext a b; /-> a b : R  ⊢ ….conjTranspose a b = Matrix.of (fun a b => (ip 1 (g a) (g b)).re) a b -/ simp [ip_comm 1 (g a)]
  obtain ⟨U, l, u1, u2, u3⟩ : ∃ (U : R → R → ℝ) (l : R → ℝ), (∀ a b, ∑ r, U a r * U b r = if a = b then 1 else 0) ∧ (∀ a b, ∑ r, U r a * U r b = if a = b then 1 else 0) ∧
      ∀ a i, ∑ j, (ip 1 (g i) (g j)).re * U a j = l a * U a i :=
    ⟨fun a i => H.eigenvectorUnitary.1 i a, H.eigenvalues, fun a b => congrFun₂ H.eigenvectorUnitary.2.1 a b, fun a b => congrFun₂ H.eigenvectorUnitary.2.2 a b, fun a i => congrFun (H.mulVec_eigenvectorBasis a) i⟩
  have D := dec_of h U
  --> D : Dec (fun r x => ∑ i, U r i * g i x) g fun i j => ∑ r, U r i * U r j
  have e (a b) : (ip 1 (fun x => ∑ i, U a i * g i x) fun x => ∑ i, U b i * g i x).re = if a = b then l b else 0 := by
    refine (bil_re continuous_one R g _ _ h).trans ?_
    --> ⊢ ∑ i, ∑ j, U a i * U b j * (fun f g => (ip 1 f g).re) (g i) (g j) = if a = b then l b else 0
    simp only [mul_assoc, mul_comm (U b _), ← mul_sum, u3, mul_left_comm (U a _) (l b), u1]; /-> ⊢ (l b * if a = b then 1 else 0) = if a = b then l b else 0 -/ simp
  have l1 (a) : l a ≤ 1 := by simpa [e, u1] using p (U a)
  obtain ⟨f, hf⟩ : ∃ f : R → P → ℝ, ∀ a x, ∑ i, U a i * g i x = f a x := ⟨_, fun _ _ => rfl⟩
  simp only [hf, u2, ip_one, Complex.ofReal_re] at D e
  --> D : Dec (fun r x => f r x) g fun i j => if i = j then 1 else 0
  --> e : ∀ (a b : R), ∫ (x : P), f a x * f b x = if a = b then l b else 0
  have l0 (a) : 0 ≤ l a := by simpa [e] using integral_nonneg (μ := volume) (f := fun x => f a x * f a x) fun x => mul_self_nonneg (f a x)
  have c (a) : C1 fun x => (√(l a))⁻¹ * f a x := ⟨contDiff_const.mul (D.1 a).1, (D.1 a).2.mul_left⟩
  refine ⟨_, l, ⟨h, c, fun β b => ?_⟩, fun a => ⟨l0 a, l1 a⟩, fun a b k => ?_⟩
  --> β : (P → ℝ) → (P → ℝ) → ℝ;  b : Bil β
  --> ⊢ ∑ r, β (g r) (g r) = ∑ i, ∑ j, (fun a b => if a = b then l a else 0) i j * β (fun x => (√(l i))⁻¹ * f i x) fun x => (√(l j))⁻¹ * f j x
  · have := D.2.2 β b; simp at this ⊢; rw [← this]; refine sum_congr rfl fun a _ => ?_
    --> this : (∑ x, β (fun x_1 => f x x_1) fun x_1 => f x x_1) = ∑ x, β (g x) (g x);  a : R;  x✝ : a ∈ univ
    --> ⊢ (β (fun x => f a x) fun x => f a x) = l a * β (fun x => (√(l a))⁻¹ * f a x) fun x => (√(l a))⁻¹ * f a x
    have k (x) : √(l a) * ((√(l a))⁻¹ * f a x) = f a x := by
      by_cases z : f a x = 0; /-> z : f a x = 0 -/ simp [z]
      --> z : ¬f a x = 0
      have c := (D.1 a).cc.mul (D.1 a).cc.1
      --> c : CC ((fun r x => f r x) a * (fun r x => f r x) a)
      have : 0 < l a := by simpa [e] using c.1.integral_pos_of_hasCompactSupport_nonneg_nonzero (μ := volume) c.2 (fun _ => mul_self_nonneg _) (x := x) (mul_ne_zero z z)
      field_simp
    simpa [k, l0] using b Unit _ (fun _ => √(l a)) (fun _ => √(l a)) fun _ => c a
  --> a b : R;  k : l a ≠ 0
  --> ⊢ (ip 1 (fun x => (√(l a))⁻¹ * f a x) fun x => (√(l b))⁻¹ * f b x) = if a = b then 1 else 0
  · simp only [ip_one, mul_mul_mul_comm _ (f a _), integral_const_mul, e]; split_ifs with z
    --> z : a = b  ⊢ ↑((√(l a))⁻¹ * (√(l b))⁻¹ * l b) = 1
    · rw [← z, ← mul_inv, mul_self_sqrt (l0 a)]; /-> ⊢ ↑((l a)⁻¹ * l a) = 1 -/ simp [k]
    --> z : ¬a = b  ⊢ ↑((√(l a))⁻¹ * (√(l b))⁻¹ * 0) = 0
    · simp
lemma Rep.two {K k} (r : Rep K k) {μ ν : Measure P} [SFinite μ] [SFinite ν] {f g : P → ℝ} (hf : Integrable f μ) (hg : Integrable g ν) :
    Integrable (fun p => K (p.1 - p.2) * (f p.1 * g p.2)) (μ.prod ν) ∧
    HI (fun q => k q * A.rp (∫ x, f x * pw q x ∂μ) (∫ x, g x * pw q x ∂ν)) (∫ p, K (p.1 - p.2) * (f p.1 * g p.2) ∂μ.prod ν) := by
  have this (q) : A.rp (∫ x, f x * pw q x ∂μ) (∫ x, g x * pw q x ∂ν) = (∫ p, (f p.1 * g p.2 : ℝ) * pw q (p.1 - p.2) ∂μ.prod ν).re := by
    rw [A.rp, Complex.star_def, ← integral_conj, ← integral_prod_mul]; congr 2; ext; simp [pw, ee_sub]; /-> x✝ : P × P  ⊢ ↑(f x✝.1) * ee (q ⬝ᵥ x✝.1) * (↑(g x✝.2) * (starRingEnd ℂ) (ee (q ⬝ᵥ x✝.2))) = ↑(f x✝.1) * ↑(g x✝.2) * (ee (q ⬝ᵥ x✝.1) * (starRingEnd ℂ) (ee (q ⬝ᵥ x✝.2))) -/ ring
  simp only [this]; /-> ⊢ … ∧ HI (fun q => k q * (∫ (p : P × P), ↑(f p.1 * g p.2) * pw q (p.1 - p.2) ∂μ.prod ν).re) … -/ exact r.fub (hf.mul_prod hg) (by fun_prop)
lemma vv_nn {K k} (r : Rep K k) (K0 : ∀ x, 0 ≤ K x) (e : Prop) [Decidable e] {f g} (hf : CC f) (hg : CC g) : 0 ≤ ∫ q, k q * vv e f g q := by
  have a := r.two (hf.mul hf.1).int (hg.mul hg.1).int
  --> a : Integrable (fun p => K (p.1 - p.2) * ((f * f) p.1 * (g * g) p.2)) (volume.prod volume) ∧ HI (fun q => k q * rp (∫ (x : P), ↑((f * f) x) * pw q x ∂volume) (∫ (x : P), ↑((g * g) x) * pw q x ∂volume)) (∫ (p : P × P), K (p.1 - p.2) * ((f * f) p.1 * (g * g) p.2) ∂volume.prod volume)
  have b := r.two (hg.mul hg.1).int (hf.mul hf.1).int
  --> b : Integrable (fun p => K (p.1 - p.2) * ((g * g) p.1 * (f * f) p.2)) (volume.prod volume) ∧ HI (fun q => k q * rp (∫ (x : P), ↑((g * g) x) * pw q x ∂volume) (∫ (x : P), ↑((f * f) x) * pw q x ∂volume)) (∫ (p : P × P), K (p.1 - p.2) * ((g * g) p.1 * (f * f) p.2) ∂volume.prod volume)
  have c := r.two (hf.mul hg.1).int (hf.mul hg.1).int
  --> c : Integrable (fun p => K (p.1 - p.2) * ((f * g) p.1 * (f * g) p.2)) (volume.prod volume) ∧ HI (fun q => k q * rp (∫ (x : P), ↑((f * g) x) * pw q x ∂volume) (∫ (x : P), ↑((f * g) x) * pw q x ∂volume)) (∫ (p : P × P), K (p.1 - p.2) * ((f * g) p.1 * (f * g) p.2) ∂volume.prod volume)
  simp only [Pi.mul_apply, ← ip.eq_1, rp_comm (ip _ g g)] at a b c
  --> a : Integrable (fun p => K (p.1 - p.2) * (f p.1 * f p.1 * (g p.2 * g p.2))) (volume.prod volume) ∧ HI (fun q => k q * rp (ip (pw q) f f) (ip (pw q) g g)) (∫ (p : P × P), K (p.1 - p.2) * (f p.1 * f p.1 * (g p.2 * g p.2)) ∂volume.prod volume)
  --> b : Integrable (fun p => K (p.1 - p.2) * (g p.1 * g p.1 * (f p.2 * f p.2))) (volume.prod volume) ∧ HI (fun q => k q * rp (ip (pw q) f f) (ip (pw q) g g)) (∫ (p : P × P), K (p.1 - p.2) * (g p.1 * g p.1 * (f p.2 * f p.2)) ∂volume.prod volume)
  --> c : Integrable (fun p => K (p.1 - p.2) * (f p.1 * g p.1 * (f p.2 * g p.2))) (volume.prod volume) ∧ HI (fun q => k q * rp (ip (pw q) f g) (ip (pw q) f g)) (∫ (p : P × P), K (p.1 - p.2) * (f p.1 * g p.1 * (f p.2 * g p.2)) ∂volume.prod volume)
  unfold vv; split_ifs
  --> h✝ : e
  --> ⊢ 0 ≤ ∫ (q : P), k q * (rp (ip (pw q) f f) (ip (pw q) g g) - rp (ip (pw q) f g) (ip (pw q) f g))
  · simp only [mul_sub]; rw [(a.2.sub c.2).2]
    --> ⊢ 0 ≤ ∫ (p : P × P), K (p.1 - p.2) * (f p.1 * f p.1 * (g p.2 * g p.2)) ∂volume.prod volume - ∫ (p : P × P), K (p.1 - p.2) * (f p.1 * g p.1 * (f p.2 * g p.2)) ∂volume.prod volume
    have := integral_mono (c.1.add c.1) (a.1.add b.1) fun p => by
      --> p : P × P
      --> ⊢ ((fun p => …) + fun p => K (p.1 - p.2) * (f p.1 * g p.1 * (f p.2 * g p.2))) p ≤ ((fun p => K (p.1 - p.2) * (f p.1 * f p.1 * (g p.2 * g p.2))) + fun p => K (p.1 - p.2) * (g p.1 * g p.1 * (f p.2 * f p.2))) p
      simp only [Pi.add_apply]; /-> ⊢ K (p.1 - p.2) * (f p.1 * g p.1 * (f p.2 * g p.2)) + K (p.1 - p.2) * (f p.1 * g p.1 * (f p.2 * g p.2)) ≤ K (p.1 - p.2) * (f p.1 * f p.1 * (g p.2 * g p.2)) + K (p.1 - p.2) * (g p.1 * g p.1 * (f p.2 * f p.2)) -/ linarith only [mul_nonneg (K0 (p.1 - p.2)) (sq_nonneg (f p.1 * g p.2 - g p.1 * f p.2))]
    --> this : ∫ (x : P × P), ((fun p => K (p.1 - p.2) * (f p.1 * g p.1 * (f p.2 * g p.2))) + fun p => K (p.1 - p.2) * (f p.1 * g p.1 * (f p.2 * g p.2))) x ∂volume.prod volume ≤ ∫ (x : P × P), ((fun p => K (p.1 - p.2) * (f p.1 * f p.1 * (g p.2 * g p.2))) + fun p => K (p.1 - p.2) * (g p.1 * g p.1 * (f p.2 * f p.2))) x ∂volume.prod volume
    rw [integral_add' c.1 c.1, integral_add' a.1 b.1] at this; /-> this : ∫ (a : P × P), K (a.1 - a.2) * (f a.1 * g a.1 * (f a.2 * g a.2)) ∂volume.prod volume + ∫ (a : P × P), K (a.1 - a.2) * (f a.1 * g a.1 * (f a.2 * g a.2)) ∂volume.prod volume ≤ ∫ (a : P × P), K (a.1 - a.2) * (f a.1 * f a.1 * (g a.2 * g a.2)) ∂volume.prod volume + ∫ (a : P × P), K (a.1 - a.2) * (g a.1 * g a.1 * (f a.2 * f a.2)) ∂volume.prod volume -/ linarith only [this, a.2.2, b.2.2]
  --> h✝ : ¬e  ⊢ 0 ≤ ∫ (q : P), k q * (rp (ip (pw q) f f) (ip (pw q) g g) - 0)
  · simp only [sub_zero, a.2.2]; /-> ⊢ 0 ≤ ∫ (p : P × P), K (p.1 - p.2) * (f p.1 * f p.1 * (g p.2 * g p.2)) ∂volume.prod volume -/ exact integral_nonneg fun _ => mul_nonneg (K0 _) (mul_nonneg (mul_self_nonneg _) (mul_self_nonneg _))
lemma xc_nn {K k} (r : Rep K k) (K0 : ∀ x, 0 ≤ K x) {g : R → P → ℝ} (h : ∀ r, CC (g r)) : ∃ v ≥ 0, HI (fun q => k q * xc g q) v := by
  have c (p : R × R) := r.two ((h p.1).mul (h p.2).1).int ((h p.1).mul (h p.2).1).int
  --> c : ∀ (p : R × R), Integrable (fun p_1 => K (p_1.1 - p_1.2) * ((g p.1 * g p.2) p_1.1 * (g p.1 * g p.2) p_1.2)) (volume.prod volume) ∧ HI (fun q => k q * rp (∫ (x : P), ↑((g p.1 * g p.2) x) * pw q x ∂volume) (∫ (x : P), ↑((g p.1 * g p.2) x) * pw q x ∂volume)) (∫ (p_1 : P × P), K (p_1.1 - p_1.2) * ((g p.1 * g p.2) p_1.1 * (g p.1 * g p.2) p_1.2) ∂volume.prod volume)
  simp only [xc, ← Fintype.sum_prod_type', mul_sum]
  --> ⊢ ∃ v ≥ 0, HI (fun q => ∑ i, k q * rp (ip (pw q) (g i.1) (g i.2)) (ip (pw q) (g i.1) (g i.2))) v
  refine ⟨_, ?_, .sum _ fun p _ => (c p).2⟩
  --> ⊢ ∑ i, ∫ (p : P × P), K (p.1 - p.2) * ((g i.1 * g i.2) p.1 * (g i.1 * g i.2) p.2) ∂volume.prod volume ≥ 0
  rw [← integral_finset_sum _ fun p _ => (c p).1]
  --> ⊢ ∫ (a : P × P), ∑ i, K (a.1 - a.2) * ((g i.1 * g i.2) a.1 * (g i.1 * g i.2) a.2) ∂volume.prod volume ≥ 0
  refine integral_nonneg fun p => (mul_nonneg (K0 (p.1 - p.2)) (mul_self_nonneg (∑ r, g r p.1 * g r p.2))).trans_eq ?_
  --> p : P × P
  --> ⊢ K (p.1 - p.2) * ((∑ r, g r p.1 * g r p.2) * ∑ r, g r p.1 * g r p.2) = ∑ i, K (p.1 - p.2) * ((g i.1 * g i.2) p.1 * (g i.1 * g i.2) p.2)
  rw [sum_mul_sum, ← Fintype.sum_prod_type', mul_sum]; sc; simp only [Pi.mul_apply]; /-> x✝¹ : R × R;  x✝ : x✝¹ ∈ univ  ⊢ K (p.1 - p.2) * (g x✝¹.1 p.1 * g x✝¹.1 p.2 * (g x✝¹.2 p.1 * g x✝¹.2 p.2)) = K (p.1 - p.2) * (g x✝¹.1 p.1 * g x✝¹.2 p.1 * (g x✝¹.1 p.2 * g x✝¹.2 p.2)) -/ ring
lemma mixed {N n} (σ : Sample n) (g : Bool → R → P → ℝ) (h : ∀ s r, C1 (g s r)) (p : ∀ s, Pauli (g s))
    (t : ∀ s, ∑ r, (ip 1 (g s r) (g s r)).re = (if s then N / 2 else N - N / 2 : ℕ)) {e}
    (H : ∀ᶠ M : ℕ in atTop, ∃ v, HI (fun q => Wh M q * (rp (∑ s, rh (g s) q) (∑ s, rh (g s) q) - 2 * rp (∑ s, rh (g s) q) (nuc σ q) - ∑ s, xc (g s) q)) v ∧
      (∑ s, ∑ r, kin1 (g s r) (g s r)) / 2.7 + v / 2 + nnE (WB 0 M) σ ≤ e) : ∃ ψ : Cf N → ℝ, IsS 1 ψ ∧ En (pot cou σ) ψ ≤ e := by
  classical
  choose φ l D l0 o using fun s => natural (h s) (p s)
  --> φ : Bool → R → P → ℝ;  l : Bool → R → ℝ
  --> D : ∀ (s : Bool), Dec (g s) (φ s) fun a b => if a = b then l s a else 0
  --> l0 : ∀ (s : Bool) (a : R), 0 ≤ l s a ∧ l s a ≤ 1
  --> o : ∀ (s : Bool) (a b : R), l s a ≠ 0 → ip 1 (φ s a) (φ s b) = if a = b then 1 else 0
  let f (a : Bool × R) := φ a.1 a.2
  have cf (a) : C1 (f a) := (D _).2.1 _
  let u (k : P → ℝ) (a) := kin1 (f a) (f a) / 2.7 - ∫ q, k q * rp (ip (pw q) (f a) (f a)) (nuc σ q)
  let V (k : P → ℝ) (a b : Bool × R) := (∫ q, k q * vv (a.1 = b.1) (f a) (f b) q) / 2
  by_contra! k
  --> k : ∀ (ψ : Cf N → ℝ), IsS 1 ψ → e < En (pot cou σ) ψ  ⊢ False
  have : ∀ᶠ M : ℕ in atTop, ∀ T : Finset (Bool × R), (∀ a ∈ T, l a.1 a.2 ≠ 0) → (∀ s, #{a ∈ T | a.1 = s} = if s then N / 2 else N - N / 2) →
      e < ∑ a ∈ T, (u (Wh M) a + ∑ b ∈ T, V (Wh M) a b) + nnE (WB 0 M) σ := by
    simp only [eventually_all]; intro T a b
    --> T : Finset (Bool × R);  a : ∀ a ∈ T, l a.1 a.2 ≠ 0
    --> b : ∀ (s : Bool), #({a ∈ T | a.1 = s}) = if s = true then N / 2 else N - N / 2
    --> ⊢ ∀ᶠ (x : ℕ) in atTop, e < ∑ a ∈ T, (u (Wh ↑x) a + ∑ b ∈ T, V (Wh ↑x) a b) + nnE (⇑(WB 0 ↑x)) σ
    obtain ⟨E, hE⟩ : ∃ E : Fin N ≃ T, ∀ i, (E i).1.1 = decide (i.1 < N / 2) := by
      refine ⟨_, Equiv.ofFiberEquiv_map (g := fun a : T => a.1.1) fun s => Fintype.equivOfCardEq ?_⟩
      --> s : Bool  ⊢ Fintype.card { a // decide (↑a < N / 2) = s } = Fintype.card { b // (↑b).1 = s }
      rw [Fintype.card_subtype, Fintype.card_subtype, card_filter (ι := T), sum_coe_sort T fun a => if a.1 = s then 1 else 0, ← card_filter, b]
      --> ⊢ #{x | decide (↑x < N / 2) = s} = if s = true then N / 2 else N - N / 2
      have a := @Fin.card_filter_val_lt N (N / 2); have b := card_filter_add_card_filter_not (s := univ) fun i : Fin N => i.1 < N / 2
      --> a : #{i | ↑i < N / 2} = min N (N / 2);  b : #{i | ↑i < N / 2} + #{a | ¬↑a < N / 2} = #univ
      cases s <;> simp at b ⊢ <;> omega
    obtain ⟨ψ, h1, h2⟩ := slater _ σ hE (fun i => cf (E i)) fun i j e => by
      --> H : ∀ᶠ (M : ℕ) in atTop, ∃ v, … ∧ … ≤ e✝;  k : ∀ (ψ : Cf N → ℝ), IsS 1 ψ → e✝ < En (pot cou σ) ψ
      --> i j : Fin N;  e : (↑(E i)).1 = (↑(E j)).1  ⊢ ip 1 (f ↑(E i)) (f ↑(E j)) = if i = j then 1 else 0
      simp only [f]; rw [← e, o _ _ _ (a _ (E i).2)]; /-> ⊢ (if (↑(E i)).2 = (↑(E j)).2 then 1 else 0) = if i = j then 1 else 0 -/ simp only [← E.apply_eq_iff_eq, Subtype.ext_iff, Prod.ext_iff, e, true_and]
    --> ψ : Cf N → ℝ;  h1 : IsS 1 ψ
    --> h2 : ∀ (K k : P → ℝ), Rep K k → En (pot K σ) ψ = ∑ a, (kin1 (f ↑(E a)) (f ↑(E a)) / 2.7 - ∫ (q : P), k q * rp (ip (pw q) (f ↑(E a)) (f ↑(E a))) (nuc σ q)) + (∑ a, ∑ b, ∫ (q : P), k q * vv ((↑(E a)).1 = (↑(E b)).1) (f ↑(E a)) (f ↑(E b)) q) / 2 + nnE K σ
    filter_upwards [(h1.lim σ).eventually_const_lt (k ψ h1), eventually_gt_atTop 0] with M c m
    --> M : ℕ;  c : e < En (pot (⇑(WB 0 ↑M)) σ) ψ;  m : 0 < M
    --> ⊢ e < ∑ a ∈ T, (u (Wh ↑M) a + ∑ b ∈ T, V (Wh ↑M) a b) + nnE (⇑(WB 0 ↑M)) σ
    rw [h2 (WB 0 M) (Wh M) (rep_W (by positivity))] at c
    --> c : e < ∑ a, (kin1 (f ↑(E a)) (f ↑(E a)) / 2.7 - ∫ (q : P), Wh (↑M) q * rp (ip (pw q) (f ↑(E a)) (f ↑(E a))) (nuc σ q)) + (∑ a, ∑ b, ∫ (q : P), Wh (↑M) q * vv ((↑(E a)).1 = (↑(E b)).1) (f ↑(E a)) (f ↑(E b)) q) / 2 + nnE (⇑(WB 0 ↑M)) σ
    simpa only [sum_add_distrib, sum_div, ← sum_coe_sort T, ← E.sum_comp] using c
  obtain ⟨M, a, ⟨v, b, c⟩, m⟩ := (this.and (H.and (eventually_gt_atTop 0))).exists
  --> M : ℕ
  --> a : ∀ (T : Finset (Bool × R)), (∀ a ∈ T, l a.1 a.2 ≠ 0) → (∀ (s : Bool), #({a ∈ T | a.1 = s}) = if s = true then N / 2 else N - N / 2) → e < ∑ a ∈ T, (u (Wh ↑M) a + ∑ b ∈ T, V (Wh ↑M) a b) + nnE (⇑(WB 0 ↑M)) σ
  --> m : 0 < M;  v : ℝ
  --> b : HI (fun q => Wh (↑M) q * (rp (∑ s, rh (g s) q) (∑ s, rh (g s) q) - 2 * rp (∑ s, rh (g s) q) (nuc σ q) - ∑ s, xc (g s) q)) v
  --> c : (∑ s, ∑ r, kin1 (g s r) (g s r)) / 2.7 + v / 2 + nnE (⇑(WB 0 ↑M)) σ ≤ e
  have r := @rep_W M (by positivity)
  --> r : Rep (fun x => Wk 0 (↑M) (nsq x)) (Wh ↑M)
  obtain ⟨T, t1, t2, t3⟩ := pipage Prod.fst (fun s => if s then N / 2 else N - N / 2) (u (Wh M)) (V (Wh M))
    (fun a b => div_nonneg (vv_nn r (fun _ => Wk_nn (by simp) _) _ (cf a).cc (cf b).cc) two_pos.le) (by simp [V, vv]) (fun a => l a.1 a.2) (fun _ => l0 ..) fun s => by
      --> s : Bool  ⊢ ∑ a with a.1 = s, l a.1 a.2 = ↑(if s = true then N / 2 else N - N / 2)
      rw [← t, (D s).2.2 _ (bil_re continuous_one), sum_filter, Fintype.sum_prod_type_right]; refine sum_congr rfl fun a _ => ?_
      --> a : R;  x✝ : a ∈ univ
      --> ⊢ (∑ x, if (x, a).1 = s then l (x, a).1 (x, a).2 else 0) = ∑ j, (fun a b => if a = b then l s a else 0) a j * (ip 1 (φ s a) (φ s j)).re
      by_cases z : l s a = 0 <;> simp [z, o]
  --> T : Finset (Bool × R);  t1 : ∀ a ∈ T, l a.1 a.2 ≠ 0
  --> t2 : ∀ (s : Bool), #({a ∈ T | a.1 = s}) = if s = true then N / 2 else N - N / 2
  --> t3 : ∑ a ∈ T, (u (Wh ↑M) a + ∑ b ∈ T, V (Wh ↑M) a b) ≤ ∑ a, l a.1 a.2 * (u (Wh ↑M) a + ∑ b, l b.1 b.2 * V (Wh ↑M) a b)
  have a := a T t1 t2
  --> a : e < ∑ a ∈ T, (u (Wh ↑M) a + ∑ b ∈ T, V (Wh ↑M) a b) + nnE (⇑(WB 0 ↑M)) σ
  have d := ((HI.sum univ fun a _ => (HI.sum univ fun b _ => HI.mul ⟨r.vv (a.1 = b.1) (cf a).cc (cf b).cc, rfl⟩ (l b.1 b.2)).mul (l a.1 a.2)).sub
    ((HI.sum univ fun a _ => HI.mul ⟨r.rp (.ip (cf a).cc (cf a).cc) (.nuc σ), rfl⟩ (l a.1 a.2)).mul 2)).le b fun q _ => by
      --> q : P;  x✝ : 0 < nsq q
      --> ⊢ ∑ i, l i.1 i.2 * ∑ i_1, l i_1.1 i_1.2 * (Wh (↑M) q * vv (i.1 = i_1.1) (f i) (f i_1) q) - 2 * ∑ i, l i.1 i.2 * (Wh (↑M) q * rp (ip (pw q) (f i) (f i)) (nuc σ q)) ≤ Wh (↑M) q * (rp (∑ s, rh (g s) q) (∑ s, rh (g s) q) - 2 * rp (∑ s, rh (g s) q) (nuc σ q) - ∑ s, xc (g s) q)
      simp only [mul_left_comm _ (Wh M q), ← mul_sum, ← mul_sub]; refine (congrArg _ ?_).le
      --> ⊢ ∑ i, l i.1 i.2 * ∑ i_1, l i_1.1 i_1.2 * vv (i.1 = i_1.1) (f i) (f i_1) q - 2 * ∑ i, l i.1 i.2 * … = … - ∑ s, xc (g s) q
      simp only [xc, (D _).xc (D _), (D _).rh, apply_ite Complex.ofReal, Complex.ofReal_zero, ite_mul, zero_mul, sum_ite_eq, mem_univ, if_true]
      --> ⊢ … = rp (∑ x, ∑ x_1, ↑(l x x_1) * ip (pw q) (φ x x_1) (φ x x_1)) (∑ x, ∑ x_1, ↑(l x x_1) * ip (pw q) (φ x x_1) (φ x x_1)) - 2 * rp (∑ x, ∑ x_1, ↑(l x x_1) * ip (pw q) (φ x x_1) (φ x x_1)) (nuc σ q) - ∑ s, ∑ x, l s x * ∑ x_1, l s x_1 * rp (ip (pw q) (φ s x) (φ s x_1)) (ip (pw q) (φ s x) (φ s x_1))
      simp only [rp_sum, rp_mul]; simp only [rp_sum', rp_mul', vv, f, mul_sub, sum_sub_distrib, Fintype.sum_prod_type, mul_ite, mul_zero, sum_ite_irrel, sum_const_zero, sum_ite_eq, mem_univ, if_true]
      ring
  --> d : (∑ i, l i.1 i.2 * ∑ i_1, l i_1.1 i_1.2 * ∫ (q : P), Wh (↑M) q * vv (i.1 = i_1.1) (f i) (f i_1) q) - 2 * ∑ i, l i.1 i.2 * ∫ (q : P), Wh (↑M) q * rp (ip (pw q) (f i) (f i)) (nuc σ q) ≤ v
  simp only [(D _).2.2 _ bil_kin, ite_mul, zero_mul, sum_ite_eq, mem_univ, if_true, ← Fintype.sum_prod_type'] at c
  --> c : (∑ x, l x.1 x.2 * kin1 (φ x.1 x.2) (φ x.1 x.2)) / 2.7 + v / 2 + nnE (⇑(WB 0 ↑M)) σ ≤ e
  grw [t3] at a
  --> a : e < ∑ a, l a.1 a.2 * (u (Wh ↑M) a + ∑ b, l b.1 b.2 * V (Wh ↑M) a b) + nnE (⇑(WB 0 ↑M)) σ
  simp only [u, V, f, mul_add, mul_sub, ← mul_div_assoc, ← sum_div, sum_add_distrib, sum_sub_distrib] at a d
  --> a : e < ((∑ i, l i.1 i.2 * kin1 (φ i.1 i.2) (φ i.1 i.2)) / 2.7 - ∑ x, l x.1 x.2 * ∫ (q : P), Wh (↑M) q * rp (ip (pw q) (φ x.1 x.2) (φ x.1 x.2)) (nuc σ q)) + (∑ i, l i.1 i.2 * ∑ i_1, l i_1.1 i_1.2 * ∫ (q : P), Wh (↑M) q * vv (i.1 = i_1.1) (φ i.1 i.2) (φ i_1.1 i_1.2) q) / 2 + nnE (⇑(WB 0 ↑M)) σ
  --> d : (∑ x, l x.1 x.2 * ∑ x_1, l x_1.1 x_1.2 * ∫ (q : P), Wh (↑M) q * vv (x.1 = x_1.1) (φ x.1 x.2) (φ x_1.1 x_1.2) q) - 2 * ∑ x, l x.1 x.2 * ∫ (q : P), Wh (↑M) q * rp (ip (pw q) (φ x.1 x.2) (φ x.1 x.2)) (nuc σ q) ≤ v
  linarith only [a, c, d]

/-! # Choosing the spin direction of each block -/
def sgn (b : Bool) : ℤ := if b then -1 else 1
lemma balance [DecidableEq R] (m : R → ℤ) (hm : ∀ a, m a = 0 ∨ m a = 1) (y : R → R → ℝ) {L δ : ℝ} (L0 : 0 < L) (d0 : 0 < δ) (y0 : ∀ a, y a a = 0)
    (hy : ∀ a, ∑ b, |y a b| + ∑ b, |y b a| < L) : ∃ ε : R → Bool, ∑ a, sgn (ε a) * m a = (∑ a, m a) % 2 ∧
    -(δ * (Fintype.card R + 1) + L ^ 2 / δ) ≤ ∑ a, ∑ b, sgn (ε a) * sgn (ε b) * y a b := by
  let D (ε : R → Bool) := ∑ a, sgn (ε a) * m a - (∑ a, m a) % 2
  let Y (ε : R → Bool) := ∑ a, ∑ b, sgn (ε a) * sgn (ε b) * y a b
  obtain ⟨ε, h⟩ := Finite.exists_max fun ε => Y ε - L * |(D ε : ℝ)|
  --> ε : R → Bool;  h : ∀ (x : R → Bool), Y x - L * |↑(D x)| ≤ Y ε - L * |↑(D ε)|
  have z : D ε = 0 := by
    by_contra z
    --> z : ¬D ε = 0  ⊢ False
    have p : (∑ a, sgn (ε a) * m a) % 2 = (∑ a, m a) % 2 := by
      rw [sum_int_mod, sum_int_mod _ _ m]; congr! 2 with a; /-> a : R;  a✝ : a ∈ univ  ⊢ sgn (ε a) * m a % 2 = m a % 2 -/ cases ε a <;> simp [sgn]
    obtain ⟨i, hi⟩ : ∃ i, |D ε - 2 * (sgn (ε i) * m i)| = |D ε| - 2 := by
      by_contra! k
      --> k : ∀ (i : R), |D ε - 2 * (sgn (ε i) * m i)| ≠ |D ε| - 2  ⊢ False
      have v (i) : -1 ≤ sgn (ε i) * m i ∧ sgn (ε i) * m i ≤ 1 := by have := hm i; /-> this : m i = 0 ∨ m i = 1 -/ cases ε i <;> simp [sgn] <;> omega
      simp only [D, Int.abs_eq_natAbs] at k z
      --> z : ¬∑ a, sgn (ε a) * m a - (∑ a, m a) % 2 = 0
      --> k : ∀ (i : R), ↑(∑ a, sgn (ε a) * m a - (∑ a, m a) % 2 - 2 * (sgn (ε i) * m i)).natAbs ≠ ↑(∑ a, sgn (ε a) * m a - (∑ a, m a) % 2).natAbs - 2
      rcases lt_or_gt_of_ne z with l | l
      --> l : ∑ a, sgn (ε a) * m a - (∑ a, m a) % 2 < 0
      · have : 0 ≤ ∑ a, sgn (ε a) * m a := sum_nonneg fun i _ => by have := k i; have := v i; /-> i : R;  x✝ : i ∈ univ;  this✝ : ↑(∑ a, sgn (ε a) * m a - (∑ a, m a) % 2 - 2 * (sgn (ε i) * m i)).natAbs ≠ ↑(∑ a, sgn (ε a) * m a - (∑ a, m a) % 2).natAbs - 2;  this : -1 ≤ sgn (ε i) * m i ∧ sgn (ε i) * m i ≤ 1  ⊢ 0 ≤ sgn (ε i) * m i -/ omega
        omega
      --> l : 0 < ∑ a, sgn (ε a) * m a - (∑ a, m a) % 2
      · have : ∑ a, sgn (ε a) * m a ≤ 0 := sum_nonpos fun i _ => by have := k i; have := v i; /-> i : R;  x✝ : i ∈ univ;  this✝ : ↑(∑ a, sgn (ε a) * m a - (∑ a, m a) % 2 - 2 * (sgn (ε i) * m i)).natAbs ≠ ↑(∑ a, sgn (ε a) * m a - (∑ a, m a) % 2).natAbs - 2;  this : -1 ≤ sgn (ε i) * m i ∧ sgn (ε i) * m i ≤ 1  ⊢ sgn (ε i) * m i ≤ 0 -/ omega
        omega
    have u (a) : sgn (update ε i (!ε i) a) = sgn (ε a) - if a = i then 2 * sgn (ε a) else 0 := by simp only [update_apply, sgn]; clear * -; /-> ⊢ (if (if a = i then !ε i else ε a) = true then -1 else 1) = (if ε a = true then -1 else 1) - if a = i then 2 * if ε a = true then -1 else 1 else 0 -/ grind
    have a := h (update ε i (!ε i))
    --> a : Y (update ε i !ε i) - L * |↑(D (update ε i !ε i))| ≤ Y ε - L * |↑(D ε)|
    rw [show D (update ε i (!ε i)) = D ε - 2 * (sgn (ε i) * m i) by simp [D, u, sub_mul]; ring, ← Int.cast_abs, hi] at a
    --> a : Y (update ε i !ε i) - L * ↑(|D ε| - 2) ≤ Y ε - L * |↑(D ε)|
    have : Y ε ≤ Y (update ε i (!ε i)) + ∑ a, ∑ b, ((if a = i then 2 * |y a b| else 0) + if b = i then 2 * |y a b| else 0) := by
      simp only [Y, ← sum_add_distrib, u]; refine sum_le_sum fun a _ => sum_le_sum fun b _ => ?_
      --> a : R;  x✝¹ : a ∈ univ;  b : R;  x✝ : b ∈ univ
      --> ⊢ ↑(sgn (ε a)) * ↑(sgn (ε b)) * y a b ≤ ↑(sgn (ε a) - if a = i then 2 * sgn (ε a) else 0) * ↑(sgn (ε b) - if b = i then 2 * sgn (ε b) else 0) * y a b + …
      unfold sgn; /-> ⊢ ↑(if ε a = true then -1 else 1) * ↑(if ε b = true then -1 else 1) * y a b ≤ ↑((if ε a = true then -1 else 1) - if a = i then 2 * if ε a = true then -1 else 1 else 0) * ↑((if ε b = true then -1 else 1) - if b = i then 2 * if ε b = true then -1 else 1 else 0) * y a b + … -/ split_ifs <;> push_cast <;> linarith only [le_abs_self (y a b), neg_le_abs (y a b)]
    simp [sum_add_distrib, ← mul_sum] at this; push_cast at a; /-> this : Y ε ≤ Y (update ε i !ε i) + (2 * ∑ i_1, |y i i_1| + 2 * ∑ i_1, |y i_1 i|);  a : Y (update ε i !ε i) - L * (|↑(D ε)| - 2) ≤ Y ε - L * |↑(D ε)| -/ linarith only [a, this, hy i]
  refine ⟨ε, sub_eq_zero.1 z, ?_⟩
  --> ⊢ -(δ * (↑(Fintype.card R) + 1) + L ^ 2 / δ) ≤ ∑ a, ∑ b, ↑(sgn (ε a)) * ↑(sgn (ε b)) * y a b
  have k (e) : Y e - δ * (D e : ℝ) ^ 2 - L ^ 2 / δ ≤ Y ε := by
    have : L * |(D e : ℝ)| ≤ δ * |(D e : ℝ)| ^ 2 + L ^ 2 / δ := by field_simp; /-> ⊢ L * |↑(D e)| * δ ≤ |↑(D e)| ^ 2 * δ ^ 2 + L ^ 2 -/ nlinarith only [sq_nonneg (δ * |(D e : ℝ)| - L / 2), sq_nonneg L]
    have a := h e; simp [z] at a this; /-> a : Y e ≤ Y ε + L * |↑(D e)|;  this : L * |↑(D e)| ≤ δ * ↑(D e) ^ 2 + L ^ 2 / δ -/ linarith only [a, this]
  refine le_trans ?_ (expect_le univ_nonempty fun e _ => k e)
  --> ⊢ -(δ * (↑(Fintype.card R) + 1) + L ^ 2 / δ) ≤ 𝔼 i, (Y i - δ * ↑(D i) ^ 2 - L ^ 2 / δ)
  have e1 (a) : 𝔼 e : R → Bool, (sgn (e a) : ℝ) = 0 := by rw [ex1 a fun k => sgn k]; /-> ⊢ 𝔼 k, ↑(sgn k) = 0 -/ simp [expect, sgn]
  have e2 (a b) : 𝔼 e : R → Bool, (sgn (e a) * sgn (e b) : ℝ) = if a = b then 1 else 0 := by rw [ex2 a b fun k l => sgn k * sgn l]; /-> ⊢ (𝔼 k, 𝔼 l, ↑(sgn k) * ↑(sgn l) + if a = b then 𝔼 k, ↑(sgn k) * ↑(sgn k) - 𝔼 k, 𝔼 l, ↑(sgn k) * ↑(sgn l) else 0) = if a = b then 1 else 0 -/ norm_num [expect_eq_sum_div_card, sgn]
  simp only [Y, D]; push_cast
  --> ⊢ … ≤ 𝔼 i, (∑ a, ∑ b, ↑(sgn (i a)) * ↑(sgn (i b)) * y a b - δ * (∑ x, ↑(sgn (i x)) * ↑(m x) - ↑((∑ a, m a) % 2)) ^ 2 - L ^ 2 / δ)
  simp only [sub_sq, sq (∑ _, _), sum_mul_sum, mul_mul_mul_comm _ (m _ : ℝ), expect_add_distrib, expect_sub_distrib, ← mul_expect, ← expect_mul, expect_sum_comm, e1, e2, Fintype.expect_const]
  --> ⊢ … ≤ ∑ x, ∑ x_1, (if x = x_1 then 1 else 0) * y x x_1 - δ * (∑ x, ∑ x_1, (if x = x_1 then 1 else 0) * (↑(m x) * ↑(m x_1)) - (2 * ∑ x, 0 * ↑(m x)) * ↑((∑ a, m a) % 2) + ↑((∑ a, m a) % 2) ^ 2) - L ^ 2 / δ
  have a : ∑ a, (m a * m a : ℝ) ≤ ∑ a : R, 1 := sum_le_sum fun a _ => by rcases hm a with e | e <;> simp [e]
  have b : (((∑ a, m a) % 2 : ℤ) : ℝ) ^ 2 ≤ 1 := by rcases Int.emod_two_eq (∑ a, m a) with e | e <;> simp [e]
  simp [y0] at a ⊢; /-> a : ∑ a, ↑(m a) * ↑(m a) ≤ ↑(Fintype.card R)  ⊢ -(L ^ 2 / δ) ≤ -(δ * (∑ x, ↑(m x) * ↑(m x) + ↑((∑ a, m a) % 2) ^ 2)) - L ^ 2 / δ + δ * (↑(Fintype.card R) + 1) -/ nlinarith only [a, b, d0]
end A
end
noncomputable section
open MeasureTheory Finset Real Filter Topology Function
open scoped BigOperators
namespace A
/-! # Quadratic splines, integrated exactly against a chain of antiderivatives -/
def Chain (H : ℕ → ℝ → ℝ) := Continuous (H 0) ∧ ∀ n x, HasDerivAt (H (n + 1)) (H n x) x
def tp (e : ℕ) (c k : ℕ → ℝ) (x : ℝ) := ∑ j ∈ range 42, c j * max (x - k j) 0 ^ e
def Ann (c k : ℕ → ℝ) := ∀ (f : ℝ → ℝ), (∀ a, f a = f 0 + (f 1 - f (-1)) / 2 * a + ((f 1 + f (-1)) / 2 - f 0) * a ^ 2) → ∑ j ∈ range 42, c j * f (k j) = 0
variable {c k d l : ℕ → ℝ}
lemma ann_of (h : ∀ e < 3, ∑ j ∈ range 42, c j * k j ^ e = 0) (t : ℝ) : Ann c fun j => k j + t := fun f e => by
  --> ⊢ ∑ j ∈ range 42, c j * f ((fun j => k j + t) j) = 0
  generalize (f 1 - f (-1)) / 2 = p, (f 1 + f (-1)) / 2 - f 0 = q at e; generalize f 0 = o at e
  --> p q o : ℝ;  e : ∀ (a : ℝ), f a = o + p * a + q * a ^ 2
  trans (o + p * t + q * t ^ 2) * ∑ j ∈ range 42, c j * k j ^ 0 + (p + 2 * q * t) * ∑ j ∈ range 42, c j * k j ^ 1 + q * ∑ j ∈ range 42, c j * k j ^ 2
  --> ⊢ … = (o + p * t + q * t ^ 2) * ∑ j ∈ range 42, c j * k j ^ 0 + (p + 2 * q * t) * ∑ j ∈ range 42, c j * k j ^ 1 + q * ∑ j ∈ range 42, c j * k j ^ 2
  · simp only [mul_sum, ← sum_add_distrib, e]; sc; /-> x✝¹ : ℕ;  x✝ : x✝¹ ∈ range 42  ⊢ c x✝¹ * (o + p * (k x✝¹ + t) + q * (k x✝¹ + t) ^ 2) = (o + p * t + q * t ^ 2) * (c x✝¹ * k x✝¹ ^ 0) + (p + 2 * q * t) * (c x✝¹ * k x✝¹ ^ 1) + q * (c x✝¹ * k x✝¹ ^ 2) -/ ring
  --> ⊢ (o + p * t + q * t ^ 2) * ∑ j ∈ range 42, c j * k j ^ 0 + (p + 2 * q * t) * ∑ j ∈ range 42, c j * k j ^ 1 + q * ∑ j ∈ range 42, c j * k j ^ 2 = 0
  · rw [h, h, h] <;> simp
lemma tp_zero (h : Ann c k) {x} (a : (∀ j < 42, k j ≤ x) ∨ ∀ j < 42, x ≤ k j) : tp 2 c k x = 0 := by
  rcases a with a | a
  --> a : ∀ j < 42, k j ≤ x
  · rw [← h (fun a => (x - a) ^ 2) fun _ => by ring]; /-> ⊢ tp 2 c k x = ∑ j ∈ range 42, c j * (x - k j) ^ 2 -/ exact sum_congr rfl (by simp +contextual [a])
  --> a : ∀ j < 42, x ≤ k j
  · exact sum_eq_zero (by simp +contextual [a])
lemma tp_d (c k x) : HasDerivAt (tp 2 c k) (2 * tp 1 c k x) x := by
  have this (x : ℝ) : HasDerivAt (fun x : ℝ => max x 0 ^ 2) (2 * max x 0 ^ 1) x := by
    refine hasDerivAt_of_hasDerivAt_of_ne' (x := 0) (g := fun x => 2 * max x 0 ^ 1) (fun y h => ?_) (by fun_prop) (by fun_prop) x
    --> y : ℝ;  h : y ≠ 0  ⊢ HasDerivAt (fun x => max x 0 ^ 2) (2 * max y 0 ^ 1) y
    rcases h.lt_or_gt with h | h
    --> h : y < 0
    · exact ((hasDerivAt_const y 0).congr_of_eventuallyEq ((eventually_le_nhds h).mono (by simp))).congr_deriv (by simp [h.le])
    --> h : 0 < y
    · exact ((hasDerivAt_pow 2 y).congr_of_eventuallyEq ((eventually_ge_nhds h).mono (by simp +contextual))).congr_deriv (by simp [h.le])
  simp only [tp.eq_1, mul_sum, mul_left_comm (2 : ℝ)]; /-> ⊢ HasDerivAt (tp 2 c k) (∑ x_1 ∈ range 42, c x_1 * (2 * max (x - k x_1) 0 ^ 1)) x -/ exact .fun_sum fun j _ => ((this _).comp_sub_const ..).const_mul _
@[fun_prop] lemma tp_c (e c k) : Continuous (tp e c k) := by unfold tp; /-> ⊢ Continuous fun x => ∑ j ∈ range 42, c j * max (x - k j) 0 ^ e -/ fun_prop
lemma tp_c1 (c k) : ContDiff ℝ 1 (tp 2 c k) := contDiff_one_iff_deriv.2 ⟨fun x => (tp_d ..).differentiableAt, by rw [funext fun x => (tp_d c k x).deriv]; /-> ⊢ Continuous fun x => 2 * tp 1 c k x -/ fun_prop⟩
lemma tp_int (h : Ann c k) {e} (he : e = 1 ∨ e = 2) {w : ℝ → ℝ} (hw : Continuous w) (F : ℝ → ℝ → ℝ → ℝ)
    (hF : ∀ a b x, HasDerivAt (F a b) ((x - a) ^ e * (x - b) ^ e * w x) x) (z : ∀ b x, ∑ j ∈ range 42, c j * F (k j) b x = 0) :
    ∫ x, tp e c k x * tp e d l x * w x = ∑ i ∈ range 42, ∑ j ∈ range 42, c i * d j * -F (k i) (l j) (max (k i) (l j)) := by
  obtain ⟨X, hX⟩ := ((eventually_all_finset (range 42)).2 fun j _ => (eventually_ge_atTop |k j|).and (eventually_ge_atTop (l j))).exists
  --> X : ℝ;  hX : ∀ i ∈ range 42, |k i| ≤ X ∧ l i ≤ X
  simp only [abs_le, mem_range] at hX
  --> hX : ∀ i < 42, (-X ≤ k i ∧ k i ≤ X) ∧ l i ≤ X
  have e0 : e ≠ 0 := by omega
  rw [← intervalIntegral.integral_eq_integral_of_support_subset (a := -X) (b := X)]; swap
  --> ⊢ (support fun x => tp e c k x * tp e d l x * w x) ⊆ Set.Ioc (-X) X
  · intro x hx; by_contra a; refine hx ?_
    --> x : ℝ;  hx : x ∈ support fun x => tp e c k x * tp e d l x * w x;  a : x ∉ Set.Ioc (-X) X
    --> ⊢ (fun x => tp e c k x * tp e d l x * w x) x = 0
    suffices tp e c k x = 0 by simp [this]
    rcases not_and_or.1 a with a | a
    --> a : ¬-X < x
    · exact sum_eq_zero fun j h => by rw [max_eq_right (by linarith [hX j (mem_range.1 h)])]; /-> j : ℕ;  h : j ∈ range 42  ⊢ c j * 0 ^ e = 0 -/ simp [e0]
    --> a : ¬x ≤ X
    · rw [← h (fun a => (x - a) ^ e) fun _ => by rcases he with rfl | rfl <;> ring]
      --> ⊢ tp e c k x = ∑ j ∈ range 42, c j * (x - k j) ^ e
      exact sum_congr rfl fun j h => by rw [max_eq_left (by linarith [hX j (mem_range.1 h)])]
  --> ⊢ ∫ (x : ℝ) in -X..X, tp e c k x * tp e d l x * w x = …
  trans ∑ i ∈ range 42, ∑ j ∈ range 42, (d j * (c i * F (k i) (l j) X) + c i * d j * -F (k i) (l j) (max (k i) (l j))); swap
  --> ⊢ ∑ i ∈ range 42, ∑ j ∈ range 42, (d j * (c i * F (k i) (l j) X) + …) = ∑ i ∈ range 42, ∑ j ∈ range 42, c i * d j * -F (k i) (l j) (max (k i) (l j))
  · simp only [sum_add_distrib]; rw [sum_comm]; /-> ⊢ ∑ y ∈ range 42, ∑ x ∈ range 42, d y * (c x * F (k x) (l y) X) + ∑ x ∈ range 42, ∑ x_1 ∈ range 42, c x * d x_1 * -F (k x) (l x_1) (max (k x) (l x_1)) = ∑ x ∈ range 42, ∑ x_1 ∈ range 42, c x * d x_1 * -F (k x) (l x_1) (max (k x) (l x_1)) -/ simp only [← mul_sum, z, mul_zero, sum_const_zero, zero_add]
  --> ⊢ … = ∑ i ∈ range 42, ∑ j ∈ range 42, (d j * (c i * F (k i) (l j) X) + …)
  simp only [tp, sum_mul_sum, ← sum_product']; simp only [sum_mul, mul_mul_mul_comm (c _), mul_assoc (c _ * d _)]
  --> ⊢ ∫ (x : ℝ) in -X..X, ∑ x_1 ∈ range 42 ×ˢ range 42, c x_1.1 * d x_1.2 * (max (x - k x_1.1) 0 ^ e * max (x - l x_1.2) 0 ^ e * w x) = ∑ x ∈ range 42 ×ˢ range 42, (d x.2 * (c x.1 * F (k x.1) (l x.2) X) + c x.1 * d x.2 * -F (k x.1) (l x.2) (max (k x.1) (l x.2)))
  rw [intervalIntegral.integral_finset_sum fun _ _ => Continuous.intervalIntegrable (by fun_prop) ..]
  --> ⊢ ∑ i ∈ range 42 ×ˢ range 42, ∫ (x : ℝ) in -X..X, c i.1 * d i.2 * (max (x - k i.1) 0 ^ e * max (x - l i.2) 0 ^ e * w x) = …
  refine sum_congr rfl fun p hp => ?_
  --> p : ℕ × ℕ;  hp : p ∈ range 42 ×ˢ range 42
  --> ⊢ ∫ (x : ℝ) in -X..X, c p.1 * d p.2 * (max (x - k p.1) 0 ^ e * max (x - l p.2) 0 ^ e * w x) = d p.2 * (c p.1 * F (k p.1) (l p.2) X) + c p.1 * d p.2 * -F (k p.1) (l p.2) (max (k p.1) (l p.2))
  simp only [mem_product, mem_range] at hp
  --> hp : p.1 < 42 ∧ p.2 < 42
  obtain ⟨a1, a2⟩ := (hX _ hp.1).1; have b1 := (hX _ hp.2).2
  --> a1 : -X ≤ k p.1;  a2 : k p.1 ≤ X;  b1 : l p.2 ≤ X
  generalize k p.1 = a, l p.2 = b at a1 a2 b1
  --> a b : ℝ;  a1 : -X ≤ a;  a2 : a ≤ X;  b1 : b ≤ X
  --> ⊢ ∫ (x : ℝ) in -X..X, c p.1 * d p.2 * (max (x - a) 0 ^ e * max (x - b) 0 ^ e * w x) = d p.2 * (c p.1 * F a b X) + c p.1 * d p.2 * -F a b (max a b)
  rw [intervalIntegral.integral_const_mul, ← intervalIntegral.integral_add_adjacent_intervals (b := max a b),
    intervalIntegral.integral_congr (g := fun _ => 0), intervalIntegral.integral_zero, intervalIntegral.integral_eq_sub_of_hasDerivAt (f := F a b)]
  --> ⊢ c p.1 * d p.2 * (0 + (F a b X - F a b (max a b))) = …
  · ring
  any_goals exact Continuous.intervalIntegrable (by fun_prop) ..
  --> ⊢ ∀ x ∈ Set.uIcc (max a b) X, HasDerivAt (F a b) (max (x - a) 0 ^ e * max (x - b) 0 ^ e * w x) x
  · rw [Set.uIcc_of_le (max_le a2 b1)]; /-> ⊢ ∀ x ∈ Set.Icc (max a b) X, HasDerivAt (F a b) (max (x - a) 0 ^ e * max (x - b) 0 ^ e * w x) x -/ simp +contextual [hF]
  --> ⊢ Set.EqOn (fun x => max (x - a) 0 ^ e * max (x - b) 0 ^ e * w x) (fun x => 0) (Set.uIcc (-X) (max a b))
  · rw [Set.uIcc_of_le (le_max_of_le_left a1)]; intro x h; /-> x : ℝ;  h : x ∈ Set.Icc (-X) (max a b)  ⊢ (fun x => max (x - a) 0 ^ e * max (x - b) 0 ^ e * w x) x = (fun x => 0) x -/ rcases le_max_iff.1 h.2 with h | h <;> simp [h, e0]
lemma tp_chain (h : Ann c k) {H} (hH : Chain H) : ∫ x, tp 2 c k x * tp 2 d l x * H 0 x = ∑ i ∈ range 42, ∑ j ∈ range 42, c i * d j *
    -(2 * (k i - l j) ^ 2 * H 3 (max (k i) (l j)) - 12 * |k i - l j| * H 4 (max (k i) (l j)) + 24 * H 5 (max (k i) (l j))) := by
  rw [tp_int h (.inr rfl) hH.1 (fun a b x => (x - a) ^ 2 * (x - b) ^ 2 * H 1 x - 2 * ((x - a) * (x - b) * ((x - a) + (x - b)) * H 2 x) +
    (12 * ((x - a) * (x - b)) + 2 * (a - b) ^ 2) * H 3 x - 12 * (((x - a) + (x - b)) * H 4 x) + 24 * H 5 x)]
  · refine sum_congr rfl fun i _ => sum_congr rfl fun j _ => ?_
    --> i : ℕ;  x✝¹ : i ∈ range 42;  j : ℕ;  x✝ : j ∈ range 42  ⊢ (long)
    rcases le_total (k i) (l j) with h | h
    --> h : k i ≤ l j  ⊢ (long)
    · rw [max_eq_right h, abs_of_nonpos (by linarith)]; /-> ⊢ c i * d j * -((l j - k i) ^ 2 * (l j - l j) ^ 2 * H 1 (l j) - 2 * ((l j - k i) * (l j - l j) * (l j - k i + (l j - l j)) * H 2 (l j)) + (12 * ((l j - k i) * (l j - l j)) + 2 * (k i - l j) ^ 2) * H 3 (l j) - 12 * ((l j - k i + (l j - l j)) * H 4 (l j)) + 24 * H 5 (l j)) = c i * d j * -(2 * (k i - l j) ^ 2 * H 3 (l j) - 12 * -(k i - l j) * H 4 (l j) + 24 * H 5 (l j)) -/ ring
    --> h : l j ≤ k i  ⊢ (long)
    · rw [max_eq_left h, abs_of_nonneg (by linarith)]; /-> ⊢ c i * d j * -((k i - k i) ^ 2 * (k i - l j) ^ 2 * H 1 (k i) - 2 * ((k i - k i) * (k i - l j) * (k i - k i + (k i - l j)) * H 2 (k i)) + (12 * ((k i - k i) * (k i - l j)) + 2 * (k i - l j) ^ 2) * H 3 (k i) - 12 * ((k i - k i + (k i - l j)) * H 4 (k i)) + 24 * H 5 (k i)) = c i * d j * -(2 * (k i - l j) ^ 2 * H 3 (k i) - 12 * (k i - l j) * H 4 (k i) + 24 * H 5 (k i)) -/ ring
  --> ⊢ ∀ (a b x : ℝ), HasDerivAt (fun x => (x - a) ^ 2 * (x - b) ^ 2 * H 1 x - 2 * ((x - a) * (x - b) * (x - a + (x - b)) * H 2 x) + (12 * ((x - a) * (x - b)) + 2 * (a - b) ^ 2) * H 3 x - 12 * ((x - a + (x - b)) * H 4 x) + 24 * H 5 x) ((x - a) ^ 2 * (x - b) ^ 2 * H 0 x) x
  · intro a b x
    --> a b x : ℝ
    have u := (hasDerivAt_id' x).sub_const a; have v := (hasDerivAt_id' x).sub_const b; have s := u.fun_add v; have p := u.fun_mul v
    --> u : HasDerivAt (fun x => x - a) 1 x;  v : HasDerivAt (fun x => x - b) 1 x
    --> s : HasDerivAt (fun i => i - a + (i - b)) (1 + 1) x
    --> p : HasDerivAt (fun i => (i - a) * (i - b)) (1 * (x - b) + (x - a) * 1) x
    refine (((((((u.fun_pow 2).fun_mul (v.fun_pow 2)).fun_mul (hH.2 0 x)).fun_sub (((p.fun_mul s).fun_mul (hH.2 1 x)).const_mul 2)).fun_add
      (((p.const_mul 12).add_const _).fun_mul (hH.2 2 x))).fun_sub ((s.fun_mul (hH.2 3 x)).const_mul 12)).fun_add ((hH.2 4 x).const_mul 24)).congr_deriv ?_
    push_cast; /-> ⊢ (2 * (x - a) ^ 1 * 1 * (x - b) ^ 2 + (x - a) ^ 2 * (2 * (x - b) ^ 1 * 1)) * H 1 x + (x - a) ^ 2 * (x - b) ^ 2 * H 0 x - 2 * (((1 * (x - b) + (x - a) * 1) * (x - a + (x - b)) + (x - a) * (x - b) * (1 + 1)) * H 2 x + … * H 1 x) + (12 * (1 * (x - b) + (x - a) * 1) * H 3 x + … * H 2 x) - 12 * ((1 + 1) * H 4 x + (x - a + (x - b)) * H 3 x) + 24 * H 4 x = (x - a) ^ 2 * (x - b) ^ 2 * H 0 x -/ ring
  --> ⊢ ∀ (b x : ℝ), ∑ j ∈ range 42, c j * ((x - k j) ^ 2 * (x - b) ^ 2 * H 1 x - 2 * ((x - k j) * (x - b) * (x - k j + (x - b)) * H 2 x) + (12 * ((x - k j) * (x - b)) + 2 * (k j - b) ^ 2) * H 3 x - 12 * ((x - k j + (x - b)) * H 4 x) + 24 * H 5 x) = 0
  · exact fun b x => h (fun a => (x - a) ^ 2 * (x - b) ^ 2 * H 1 x - 2 * ((x - a) * (x - b) * ((x - a) + (x - b)) * H 2 x) +
      (12 * ((x - a) * (x - b)) + 2 * (a - b) ^ 2) * H 3 x - 12 * (((x - a) + (x - b)) * H 4 x) + 24 * H 5 x) fun _ => by ring
end A
end
noncomputable section
open MeasureTheory Finset Real Filter Topology Function
open scoped BigOperators
namespace A
open Numerics
/-! # The numerical integrals of the trial orbitals -/
lemma GH0 (a x) : GH a 0 x = exp (-a * x ^ 2) := by rw [GH, Gn]; /-> ⊢ (if 0 = 0 then rexp (-a * x ^ 2) else if 0 = 1 then √π / (2 * √a) * erf (√a * x) else (x * Gn (0 - 1) (1 / (2 * a)) x (rexp (-a * x ^ 2)) (√π / (2 * √a) * erf (√a * x)) + 1 / (2 * a) * Gn (0 - 2) (1 / (2 * a)) x (rexp (-a * x ^ 2)) (√π / (2 * √a) * erf (√a * x))) / (↑0 - 1)) = rexp (-a * x ^ 2) -/ simp
lemma GH1 (a x) : GH a 1 x = √π / (2 * √a) * erf (√a * x) := by rw [GH, Gn]; /-> ⊢ (if 1 = 0 then rexp (-a * x ^ 2) else if 1 = 1 then √π / (2 * √a) * erf (√a * x) else (x * Gn (1 - 1) (1 / (2 * a)) x (rexp (-a * x ^ 2)) (√π / (2 * √a) * erf (√a * x)) + 1 / (2 * a) * Gn (1 - 2) (1 / (2 * a)) x (rexp (-a * x ^ 2)) (√π / (2 * √a) * erf (√a * x))) / (↑1 - 1)) = √π / (2 * √a) * erf (√a * x) -/ simp
lemma GH2 (a n x) : GH a (n + 2) x = (x * GH a (n + 1) x + 1 / (2 * a) * GH a n x) / (n + 1) := by rw [GH, Gn]; simp [GH]; /-> ⊢ (x * Gn (n + 1) (a⁻¹ * 2⁻¹) x (rexp (-(a * x ^ 2))) (√π / (2 * √a) * erf (√a * x)) + a⁻¹ * 2⁻¹ * Gn n (a⁻¹ * 2⁻¹) x (rexp (-(a * x ^ 2))) (√π / (2 * √a) * erf (√a * x))) / (↑n + 2 - 1) = (x * Gn (n + 1) (a⁻¹ * 2⁻¹) x (rexp (-(a * x ^ 2))) (√π / (2 * √a) * erf (√a * x)) + a⁻¹ * 2⁻¹ * Gn n (a⁻¹ * 2⁻¹) x (rexp (-(a * x ^ 2))) (√π / (2 * √a) * erf (√a * x))) / (↑n + 1) -/ ring
lemma GH_chain {a} (h : 0 < a) : Chain (GH a) := by
  have d0 (x) : HasDerivAt (GH a 0) (-(2 * a * x) * GH a 0 x) x := by
    rw [funext (GH0 a)]; /-> ⊢ HasDerivAt (fun x => rexp (-a * x ^ 2)) (-(2 * a * x) * (fun x => rexp (-a * x ^ 2)) x) x -/ exact ((hasDerivAt_pow 2 x).const_mul _).exp.congr_deriv (by push_cast; /-> ⊢ rexp (-a * x ^ 2) * (-a * (2 * x ^ 1)) = -(2 * a * x) * rexp (-a * x ^ 2) -/ ring)
  have d1 (x) : HasDerivAt (GH a 1) (GH a 0 x) x := by
    rw [funext (GH1 a)]
    --> ⊢ HasDerivAt (fun x => √π / (2 * √a) * erf (√a * x)) (GH a 0 x) x
    refine ((((Continuous.integral_hasStrictDerivAt (f := fun t => exp (-t ^ 2)) (by fun_prop) 0 _).hasDerivAt.comp x (hasDerivAt_const_mul √a)).const_mul (2 / √π)).const_mul _).congr_deriv ?_
    --> ⊢ √π / (2 * √a) * (2 / √π * (rexp (-(√a * x) ^ 2) * √a)) = GH a 0 x
    rw [GH0, mul_pow, sq_sqrt h.le]; /-> ⊢ √π / (2 * √a) * (2 / √π * (rexp (-(a * x ^ 2)) * √a)) = rexp (-a * x ^ 2) -/ field_simp
  refine ⟨by rw [funext (GH0 a)]; fun_prop, fun n x => ?_⟩
  --> n : ℕ;  x : ℝ  ⊢ HasDerivAt (GH a (n + 1)) (GH a n x) x
  induction n using Nat.twoStepInduction with
  --> ⊢ HasDerivAt (GH a (0 + 1)) (GH a 0 x) x
  | zero => exact d1 x
  --> ⊢ HasDerivAt (GH a (1 + 1)) (GH a 1 x) x
  | one => rw [funext (GH2 a 0)]; /-> ⊢ HasDerivAt (fun x => (x * GH a (0 + 1) x + 1 / (2 * a) * GH a 0 x) / (↑0 + 1)) (GH a 1 x) x -/ exact ((((hasDerivAt_id' x).fun_mul (d1 x)).fun_add ((d0 x).const_mul _)).div_const _).congr_deriv (by field_simp; /-> ⊢ GH a 1 x + x * GH a 0 x + -(x * GH a 0 x) = GH a 1 x * (↑0 + 1) -/ simp)
  --> p : HasDerivAt (GH a (n + 1)) (GH a n x) x;  q : HasDerivAt (GH a (n + 1 + 1)) (GH a (n + 1) x) x
  --> ⊢ HasDerivAt (GH a (n + 2 + 1)) (GH a (n + 2) x) x
  | more n p q => rw [funext (GH2 a (n + 1))]; /-> ⊢ HasDerivAt (fun x => (x * GH a (n + 1 + 1) x + 1 / (2 * a) * GH a (n + 1) x) / (↑(n + 1) + 1)) (GH a (n + 2) x) x -/ exact ((((hasDerivAt_id' x).fun_mul q).fun_add (p.const_mul _)).div_const _).congr_deriv (by rw [GH2]; push_cast; field_simp; /-> ⊢ x * GH a (n + 1) x * 2 * a + GH a n x + x * GH a (n + 1) x * 2 * a * (↑n + 1) + GH a n x * (↑n + 1) = (x * GH a (n + 1) x * 2 * a + GH a n x) * (↑n + 1 + 1) -/ ring)
lemma GH_neg (a n x) : GH a n (-x) = (-1) ^ n * GH a n x := by
  induction n using Nat.twoStepInduction with
  --> ⊢ GH a 0 (-x) = (-1) ^ 0 * GH a 0 x
  | zero => simp [GH0]
  | one =>
    --> ⊢ GH a 1 (-x) = (-1) ^ 1 * GH a 1 x
    have := intervalIntegral.integral_comp_neg (a := √a * x) (b := 0) fun t => exp (-t ^ 2)
    --> this : ∫ (x : ℝ) in √a * x..0, rexp (-(-x) ^ 2) = ∫ (x : ℝ) in -0..-(√a * x), rexp (-x ^ 2)
    rw [neg_zero, intervalIntegral.integral_symm] at this; /-> this : -∫ (x : ℝ) in 0..√a * x, rexp (-(-x) ^ 2) = ∫ (x : ℝ) in 0..-(√a * x), rexp (-x ^ 2) -/ simp [GH1, erf, ← this]
  --> p : GH a n (-x) = (-1) ^ n * GH a n x;  q : GH a (n + 1) (-x) = (-1) ^ (n + 1) * GH a (n + 1) x
  --> ⊢ GH a (n + 2) (-x) = (-1) ^ (n + 2) * GH a (n + 2) x
  | more n p q => rw [GH2, GH2, p, q]; /-> ⊢ (-x * ((-1) ^ (n + 1) * GH a (n + 1) x) + 1 / (2 * a) * ((-1) ^ n * GH a n x)) / (↑n + 1) = (-1) ^ (n + 2) * ((x * GH a (n + 1) x + 1 / (2 * a) * GH a n x) / (↑n + 1)) -/ ring
def IsD (μ : Measure ℝ) (ρ : ℝ → ℝ) (n : ℕ) (w : ℕ → ℝ) (o : ℕ → ℕ) (X : ℕ → ℝ) := ∀ H, Chain H → ∫ x, ρ x * H 0 x ∂μ = ∑ e ∈ range n, w e * H (o e) (X e)
lemma IsD.two {μ ν ρ τ n m w v o p X Y} [SFinite μ] [SFinite ν] (h : IsD μ ρ n w o X) (k : IsD ν τ m v p Y) (i : Integrable ρ μ) (j : Integrable τ ν) {a} (ha : 0 < a) (R) :
    ∫ q, gh1 a q * ((∫ x, ρ x * ee (q * x) ∂μ) * star ((∫ x, τ x * ee (q * x) ∂ν) * ee (q * R))) =
    (∑ e ∈ range n, w e * ∑ f ∈ range m, v f * ((-1) ^ p f * GH a (o e + p f) (X e - (Y f + R))) : ℝ) := by
  have C := GH_chain ha
  --> C : Chain (GH a)
  have a1 (x) := k (fun n y => (-1) ^ n * GH a n (x - (y + R))) ⟨by have := C.1; fun_prop, fun n y =>
    ((((C.2 n _).comp_const_sub ..).comp_add_const ..).const_mul _).congr_deriv (by ring)⟩
  --> a1 : ∀ (x : ℝ), ∫ (x_1 : ℝ), τ x_1 * ((-1) ^ 0 * GH a 0 (x - (x_1 + R))) ∂ν = ∑ e ∈ range m, v e * ((-1) ^ p e * GH a (p e) (x - (Y e + R)))
  have c : ∀ n, Continuous (GH a n) | 0 => C.1 | n + 1 => continuous_iff_continuousAt.2 fun x => (C.2 n x).continuousAt
  rw [← h (fun n x => ∑ f ∈ range m, v f * ((-1) ^ p f * GH a (n + p f) (x - (Y f + R)))) ⟨by fun_prop, fun n x => .fun_sum fun f _ => by
    --> h : IsD μ ρ n✝ w o X;  x : ℝ;  f : ℕ;  x✝ : f ∈ range m
    --> ⊢ HasDerivAt (fun x => v f * ((-1) ^ p f * GH a (n + 1 + p f) (x - (Y f + R)))) (v f * ((-1) ^ p f * GH a (n + p f) (x - (Y f + R)))) x
    rw [add_right_comm]; /-> ⊢ HasDerivAt (fun x => v f * ((-1) ^ p f * GH a (n + p f + 1) (x - (Y f + R)))) … x -/ exact (((C.2 ..).comp_sub_const ..).const_mul _).const_mul _⟩]
  --> ⊢ … = ↑(∫ (x : ℝ), ρ x * ∑ f ∈ range m, v f * ((-1) ^ p f * GH a (0 + p f) (x - (Y f + R))) ∂μ)
  simp only [zero_add, ← a1, pow_zero, one_mul, GH0, ← integral_const_mul (ρ _), ← mul_assoc (ρ _)]
  --> ⊢ … = ↑(∫ (x : ℝ), ∫ (a_1 : ℝ), ρ x * τ a_1 * rexp (-a * (x - (a_1 + R)) ^ 2) ∂ν ∂μ)
  rw [← integral_prod (fun z => ρ z.1 * τ z.2 * exp (-a * (z.1 - (z.2 + R)) ^ 2)) ((i.mul_prod j).mul_bdd (c := 1) (by fun_prop) (.of_forall fun _ => by simp; positivity)), ← integral_complex_ofReal]
  --> ⊢ … = ∫ (x : ℝ × ℝ), ↑(ρ x.1 * τ x.2 * rexp (-a * (x.1 - (x.2 + R)) ^ 2)) ∂μ.prod ν
  simp only [Complex.ofReal_mul _ (exp _), ← gh1_rep ha, ← integral_const_mul (Complex.ofReal _)]
  --> ⊢ … = ∫ (x : ℝ × ℝ), ∫ (a_1 : ℝ), ↑(ρ x.1 * τ x.2) * (↑(gh1 a a_1) * ee (a_1 * (x.1 - (x.2 + R)))) ∂μ.prod ν
  rw [integral_integral_swap]
  --> ⊢ … = ∫ (y : ℝ), ∫ (x : ℝ × ℝ), ↑(ρ x.1 * τ x.2) * (↑(gh1 a y) * ee (y * (x.1 - (x.2 + R)))) ∂μ.prod ν
  · refine congrArg _ (funext fun q => ?_)
    --> q : ℝ  ⊢ … = ∫ (x : ℝ × ℝ), ↑(ρ x.1 * τ x.2) * (↑(gh1 a q) * ee (q * (x.1 - (x.2 + R)))) ∂μ.prod ν
    rw [← integral_mul_const (ee _), Complex.star_def, ← integral_conj, ← integral_prod_mul, ← integral_const_mul]
    --> ⊢ ∫ (a_1 : ℝ × ℝ), ↑(gh1 a q) * (↑(ρ a_1.1) * ee (q * a_1.1) * (starRingEnd ℂ) (↑(τ a_1.2) * ee (q * a_1.2) * ee (q * R))) ∂μ.prod ν = …
    refine congrArg _ (funext fun z => ?_); simp [mul_sub, mul_add, ee_sub, ee_add]; /-> z : ℝ × ℝ  ⊢ ↑(gh1 a q) * (↑(ρ z.1) * ee (q * z.1) * (↑(τ z.2) * (starRingEnd ℂ) (ee (q * z.2)) * (starRingEnd ℂ) (ee (q * R)))) = ↑(ρ z.1) * ↑(τ z.2) * (↑(gh1 a q) * (ee (q * z.1) * ((starRingEnd ℂ) (ee (q * z.2)) * (starRingEnd ℂ) (ee (q * R))))) -/ ring
  --> ⊢ Integrable (uncurry fun x a_1 => …) ((μ.prod ν).prod volume)
  · simp only [← mul_assoc]; /-> ⊢ Integrable (uncurry fun x a_1 => ↑(ρ x.1 * τ x.2) * ↑(gh1 a a_1) * ee (a_1 * (x.1 - (x.2 + R)))) ((μ.prod ν).prod volume) -/ exact ((i.mul_prod j).ofReal.mul_prod (gh1_int ha).ofReal).mul_bdd (c := 1) (by fun_prop) (by simp)
def fs (e p : ℕ) (a : ℝ) := tp e (fc p) (kx · + a)
def ms (y : ℕ) (a : ℝ) : Measure ℝ := if y = 0 then .dirac a else volume
instance (y a) : SigmaFinite (ms y a) := by unfold ms; /-> ⊢ SigmaFinite (if y = 0 then Measure.dirac a else volume) -/ split_ifs <;> infer_instance
def dn (y : ℕ) (a c : ℝ) (p q : ℕ) (x : ℝ) := if y = 0 then 1 else fs 2 p a x * fs 2 q c x
def uX (D e : ℕ) : ℝ := uz D e + k0 (ur D e) - 3
variable [FF] {p q r s y z : ℕ}
lemma kx_mono : Monotone kx := monotone_nat_of_le_succ fun j => by
  --> ⊢ kx j ≤ kx (j + 1)
  have := f_knots (j % 6) (by omega)
  --> this : kx (j % 6) ≤ kx (j % 6 + 1)
  simp only [kx, show (j + 1) / 6 = j / 6 + (j % 6 + 1) / 6 by omega] at this ⊢; simp at this ⊢; /-> this : k0 (j % 6) ≤ ↑((j % 6 + 1) / 6) + k0 ((j + 1) % 6)  ⊢ ↑(j / 6) + k0 (j % 6) ≤ ↑(j / 6) + ↑((j % 6 + 1) / 6) + k0 ((j + 1) % 6) -/ linarith
lemma fs_ann (h : p < UP) (a) : Ann (fc p) (kx · + a) := ann_of (f_spline.2.2.2.2.2 p h).1 a
lemma fs_zero (h : p < UP) {a x} (k : 3.4 ≤ |x - a|) : fs 2 p a x = 0 := by
  refine tp_zero (fs_ann h a) ((le_abs.1 k).imp ?_ ?_) <;> exact fun k j hj => by linarith [abs_le.1 (f_spline.2.1 j hj)]
lemma fs_hcs (h : p < UP) (a) : HasCompactSupport (fs 2 p a) := .intro (isCompact_closedBall a 3.4) fun _ k => fs_zero h (le_of_not_ge k)
lemma np_lt (h : p ∈ range (np y)) (k : y ≠ 0) : p < UP := by simpa [np, k] using h
lemma dn_int (h : p ∈ range (np y)) (a c q) : Integrable (dn y a c p q) (ms y a) := by
  unfold dn ms; split_ifs with k; /-> k : y = 0  ⊢ Integrable (fun x => 1) (Measure.dirac a) -/ simp
  --> k : ¬y = 0  ⊢ Integrable (fun x => fs 2 p a x * fs 2 q c x) volume
  exact ((tp_c ..).mul (tp_c ..)).integrable_of_hasCompactSupport (fs_hcs (np_lt h k) a).mul_right
lemma dn_isD (hp : p ∈ range (np y)) (hq : q ∈ range (np y)) (a c : ℕ) : IsD (ms y (a - 32)) (dn y (a - 32) (c - 32) p q) (ulen (uD y a c))
    (uw (uD y a c) (if a ≤ c then p else q) (if a ≤ c then q else p)) (uo (uD y a c)) fun e => uX (uD y a c) e + (ux y a c - 32) := by
  intro H hH
  --> H : ℕ → ℝ → ℝ;  hH : Chain H
  --> ⊢ ∫ (x : ℝ), dn y (↑a - 32) (↑c - 32) p q x * H 0 x ∂ms y (↑a - 32) = ∑ e ∈ range (ulen (uD y a c)), uw (uD y a c) (if a ≤ c then p else q) (if a ≤ c then q else p) e * H (uo (uD y a c) e) ((fun e => …) e)
  by_cases y0 : y = 0
  --> y0 : y = 0
  · simp [y0, ms, dn, uD, ulen, uw, uo, uX, uz, ur, ux, f_spline.1]
  --> y0 : ¬y = 0
  wlog h : a ≤ c generalizing a c p q
  --> this : ∀ {p q : ℕ}, p ∈ range (np y) → q ∈ range (np y) → ∀ (a c : ℕ), a ≤ c → ∫ (x : ℝ), dn y (↑a - 32) (↑c - 32) p q x * H 0 x ∂ms y (↑a - 32) = ∑ e ∈ range (ulen (uD y a c)), uw (uD y a c) (if a ≤ c then p else q) (if a ≤ c then q else p) e * H (uo (uD y a c) e) ((fun e => uX (uD y a c) e + (↑(ux y a c) - 32)) e)
  --> h : ¬a ≤ c
  · simpa only [ms, dn, uD, ux, if_neg y0, if_neg h, if_pos (le_of_not_ge h), mul_comm (fs 2 p ..), min_comm a, add_comm (a - c)] using this hq hp c a (by omega)
  --> h : a ≤ c
  obtain ⟨d, rfl⟩ := Nat.exists_eq_add_of_le h
  --> d : ℕ;  h : a ≤ a + d
  --> ⊢ ∫ (x : ℝ), dn y (↑a - 32) (↑(a + d) - 32) p q x * H 0 x ∂ms y (↑a - 32) = ∑ e ∈ range (ulen (uD y a (a + d))), uw (uD y a (a + d)) (if a ≤ a + d then p else q) (if a ≤ a + d then q else p) e * H (uo (uD y a (a + d)) e) ((fun e => uX (uD y a (a + d)) e + (↑(ux y a (a + d)) - 32)) e)
  have e (l) : kx l + ((a + d : ℕ) - 32) = kx (l + 6 * d) + (a - 32) := by simp [kx, Nat.add_mul_div_left]; /-> ⊢ ↑(l / 6) + k0 (l % 6) - 3 + (↑a + ↑d - 32) = ↑(l / 6) + ↑d + k0 (l % 6) - 3 + (↑a - 32) -/ ring
  simp only [show uD y a (a + d) = d + 1 by simp [uD, y0], ms, dn, ux, if_neg y0, if_pos h, min_eq_left h, fs, tp_chain (fs_ann (np_lt hp y0) _) hH, e,
    max_add_add_right, add_sub_add_right_eq_sub, ← kx_mono.map_max]
  --> ⊢ ∑ x ∈ range 42, ∑ x_1 ∈ range 42, fc p x * fc q x_1 * -(2 * (kx x - kx (x_1 + 6 * d)) ^ 2 * H 3 (kx (max x (x_1 + 6 * d)) + (↑a - 32)) - 12 * |kx x - kx (x_1 + 6 * d)| * H 4 (kx (max x (x_1 + 6 * d)) + (↑a - 32)) + 24 * H 5 (kx (max x (x_1 + 6 * d)) + (↑a - 32))) = ∑ x ∈ range (ulen (d + 1)), uw (d + 1) p q x * H (uo (d + 1) x) (uX (d + 1) x + (↑a - 32))
  let T (j l m) := ∑ i ∈ range 3, fc p j * fc q l * w3 i (kx j - kx (l + 6 * d)) * H (i + 3) (kx m + (a - 32))
  trans ∑ j ∈ range 42, ∑ l ∈ range 42, T j l (max j (l + 6 * d))
  --> ⊢ … = ∑ j ∈ range 42, ∑ l ∈ range 42, T j l (max j (l + 6 * d))
  · sc; sc; simp [T, sum3, w3]; /-> x✝² : x✝³ ∈ range 42;  x✝ : x✝¹ ∈ range 42  ⊢ (long) -/ ring
  --> ⊢ ∑ j ∈ range 42, ∑ l ∈ range 42, T j l (max j (l + 6 * d)) = …
  trans ∑ j ∈ range 42, ∑ l ∈ range 42, ∑ m ∈ range (42 - 6 * d), if max j (l + 6 * d) = m + 6 * d then T j l (m + 6 * d) else 0
  --> ⊢ … = ∑ j ∈ range 42, ∑ l ∈ range 42, ∑ m ∈ range (42 - 6 * d), if max j (l + 6 * d) = m + 6 * d then T j l (m + 6 * d) else 0
  · rw [sum_comm, eq_comm, sum_comm]; refine sum_congr rfl fun l _ => ?_
    --> l : ℕ;  x✝ : l ∈ range 42
    --> ⊢ (∑ x ∈ range 42, ∑ m ∈ range (42 - 6 * d), if max x (l + 6 * d) = m + 6 * d then T x l (m + 6 * d) else 0) = ∑ x ∈ range 42, T x l (max x (l + 6 * d))
    rcases lt_or_ge (l + 6 * d) 42 with k | k
    --> k : l + 6 * d < 42
    · refine sum_congr rfl fun j hj => ?_
      --> j : ℕ;  hj : j ∈ range 42
      --> ⊢ (∑ m ∈ range (42 - 6 * d), if max j (l + 6 * d) = m + 6 * d then T j l (m + 6 * d) else 0) = T j l (max j (l + 6 * d))
      rw [sum_eq_single_of_mem (max j (l + 6 * d) - 6 * d) (by rw [mem_range] at hj ⊢; omega) fun _ _ _ => if_neg (by omega), Nat.sub_add_cancel (by omega), if_pos rfl]
    --> k : 42 ≤ l + 6 * d
    refine (sum_eq_zero fun j _ => sum_eq_zero fun m hm => if_neg (by rw [mem_range] at hm; omega)).trans ?_
    --> ⊢ 0 = ∑ x ∈ range 42, T x l (max x (l + 6 * d))
    rw [← fs_ann (np_lt hp y0) 0 (fun x => fc q l * (-2 * (x - kx (l + 6 * d)) ^ 2 * H 3 (kx (l + 6 * d) + (a - 32)) -
      12 * (x - kx (l + 6 * d)) * H 4 (kx (l + 6 * d) + (a - 32)) - 24 * H 5 (kx (l + 6 * d) + (a - 32)))) fun _ => by ring]
    --> ⊢ ∑ j ∈ range 42, fc p j * (fc q l * (-2 * ((fun x => kx x + 0) j - kx (l + 6 * d)) ^ 2 * H 3 (kx (l + 6 * d) + (↑a - 32)) - 12 * ((fun x => kx x + 0) j - kx (l + 6 * d)) * H 4 (kx (l + 6 * d) + (↑a - 32)) - 24 * H 5 (kx (l + 6 * d) + (↑a - 32)))) = …
    refine sum_congr rfl fun j hj => ?_
    --> j : ℕ;  hj : j ∈ range 42  ⊢ … = T j l (max j (l + 6 * d))
    have : j ≤ l + 6 * d := by rw [mem_range] at hj; /-> hj : j < 42 -/ omega
    simp [T, sum3, w3, this, abs_of_nonpos (sub_nonpos.2 (kx_mono this))]; /-> ⊢ fc p j * (fc q l * (-(2 * (kx j - kx (l + 6 * d)) ^ 2 * H 3 (kx (l + 6 * d) + (↑a - 32))) - 12 * (kx j - kx (l + 6 * d)) * H 4 (kx (l + 6 * d) + (↑a - 32)) - …)) = -(fc p j * fc q l * (2 * (kx j - kx (l + 6 * d)) ^ 2) * H 3 (kx (l + 6 * d) + (↑a - 32))) + fc p j * fc q l * (12 * (kx (l + 6 * d) - kx j)) * H 4 (kx (l + 6 * d) + (↑a - 32)) + -(fc p j * fc q l * 24 * H 5 (kx (l + 6 * d) + (↑a - 32))) -/ ring
  --> ⊢ (∑ j ∈ range 42, ∑ l ∈ range 42, ∑ m ∈ range (42 - 6 * d), if max j (l + 6 * d) = m + 6 * d then T j l (m + 6 * d) else 0) = …
  have u (e) : uX (d + 1) e = kx (e / 3 + 6 * d) := by simp [uX, kx, uz, ur, Nat.add_mul_div_left, Nat.div_div_eq_div_mul]
  simp only [show ulen (d + 1) = 3 * (42 - 6 * d) by simp [ulen]; omega, uw, uo, u, if_neg d.succ_ne_zero, Nat.add_sub_cancel]
  --> ⊢ … = ∑ x ∈ range (3 * (42 - 6 * d)), (∑ x_1 ∈ range 42, ∑ x_2 ∈ range 42, if max x_1 (x_2 + 6 * d) = x / 3 + 6 * d then fc p x_1 * fc q x_2 * w3 (x % 3) (kx x_1 - kx (x_2 + 6 * d)) else 0) * H (x % 3 + 3) (kx (x / 3 + 6 * d) + (↑a - 32))
  rw [sum_dm 3 _ fun i m => (∑ j ∈ range 42, ∑ l ∈ range 42, if max j (l + 6 * d) = m + 6 * d then fc p j * fc q l * w3 i (kx j - kx (l + 6 * d)) else 0) * H (i + 3) (kx (m + 6 * d) + (a - 32))]
  --> ⊢ … = ∑ j ∈ range (42 - 6 * d), ∑ i ∈ range 3, (∑ j_1 ∈ range 42, ∑ l ∈ range 42, if max j_1 (l + 6 * d) = j + 6 * d then fc p j_1 * fc q l * w3 i (kx j_1 - kx (l + 6 * d)) else 0) * H (i + 3) (kx (j + 6 * d) + (↑a - 32))
  simp only [sum_mul, ite_mul, zero_mul, sum_comm (s := range 3) (t := range 42), sum_comm (s := range (42 - 6 * d)) (t := range 42), sum_ite_irrel, sum_const_zero, T]
def Js (t m : ℕ) : Finset ℤ := {j ∈ Icc (-KK t m : ℤ) (KK t m) | (j + m) % 2 = 0}
def WW (a : ℝ) (D E p q r s : ℕ) (x : ℝ) := ∑ e ∈ range (ulen D), uw D p q e * ∑ f ∈ range (ulen E), uw E r s f * ((-1) ^ uo E f * GH a (uo D e + uo E f) (uX D e - uX E f - x))
lemma ut {t} (h : t ∈ range UT) : type_of% (f_ukern.2.2.2.2.2.2.2.2.2.2.2.2.1 t (mem_range.1 h)) := f_ukern.2.2.2.2.2.2.2.2.2.2.2.2.1 t (mem_range.1 h)
lemma I4_eq {t R} (ht : t ∈ range UT) (h : R ≤ 20) (m D E p q r s) : I4 t m R D E p q r s = ∑ j ∈ Js t m, WW (ua t) D E p q r s (R - 10 + 2 * j) := by
  trans ∑ e ∈ range (ulen D), uw D p q e * I0 t m R D E r s e
  --> ⊢ I4 t m R D E p q r s = ∑ e ∈ range (ulen D), uw D p q e * I0 t m R D E r s e
  · simp +contextual [I4, I2, I1]; /-> ⊢ c1d (c1i m R D E) 0 = m → c1d (c1i m R D E) 1 = R → c1d (c1i m R D E) 2 = D → c1d (c1i m R D E) 3 = E → (∑ x ∈ range (ulen D), if x < ulen D then uw D p q x * I0 t m R D E r s x else 0) = … -/ exact fun _ _ _ _ => sum_congr rfl fun _ h => if_pos (mem_range.1 h)
  --> ⊢ ∑ e ∈ range (ulen D), uw D p q e * I0 t m R D E r s e = ∑ j ∈ Js t m, WW (ua t) D E p q r s (↑R - 10 + 2 * ↑j)
  simp only [WW, I0, sum_comm (s := Js t m), ← mul_sum]
  refine sum_congr rfl fun e he => congrArg _ (sum_congr rfl fun f hf => congrArg _ ?_)
  --> e : ℕ;  he : e ∈ range (ulen D);  f : ℕ;  hf : f ∈ range (ulen E)
  --> ⊢ (if uo E f % 2 = 0 then HK t m (40 + uz D e - uz E f - R) (ur D e) (ur E f) (uo D e + uo E f) else -HK t m (40 + uz D e - uz E f - R) (ur D e) (ur E f) (uo D e + uo E f)) = (-1) ^ uo E f * ∑ i ∈ Js t m, GH (ua t) (uo D e + uo E f) (uX D e - uX E f - (↑R - 10 + 2 * ↑i))
  have b {D e} (h : e ∈ range (ulen D)) : uz D e ≤ 6 := by simp only [mem_range, ulen, uz] at h ⊢; /-> h : e < if D = 0 then 1 else 3 * (48 - 6 * D)  ⊢ (if D = 0 then 3 else e / 18 + (D - 1)) ≤ 6 -/ split_ifs at h ⊢ <;> omega
  have c : KK t m ≤ 100 := by have := (ut ht).2.2.2.2.1; unfold KK; /-> this : Kt t ≤ 100  ⊢ (if m = 0 then 0 else Kt t) ≤ 100 -/ split_ifs <;> omega
  have d (n) (x : ℝ) : (if n % 2 = 0 then x else -x) = (-1) ^ n * x := by simp [neg_one_pow_eq_ite, Nat.even_iff]
  rw [d, HK, ← sum_filter]; refine congrArg _ (sum_nbij' (fun j => j - KK t m) (fun j => (j + KK t m).toNat) ?_ ?_ ?_ ?_ fun j hj => ?_)
  --> ⊢ ∀ a ∈ {a ∈ range (2 * KK t m + 1) | (a + KK t m + m) % 2 = 0}, ↑a - ↑(KK t m) ∈ Js t m
  any_goals (simp only [Js, mem_filter, mem_range, mem_Icc]; omega)
  --> j : ℕ;  hj : j ∈ {a ∈ range (2 * KK t m + 1) | (a + KK t m + m) % 2 = 0}
  --> ⊢ HA t (40 + uz D e - uz E f - R + 220 + 2 * KK t m - 2 * j) (ur D e) (ur E f) (uo D e + uo E f) = GH (ua t) (uo D e + uo E f) (uX D e - uX E f - (↑R - 10 + 2 * ↑(↑j - ↑(KK t m))))
  simp only [HA, HA1]; simp +contextual only [if_true, ite_self, HA0]; refine congrArg _ ?_
  --> ⊢ ↑… - 250 + k0 (ur D e) - k0 (ur E f) = uX D e - uX E f - (↑R - 10 + 2 * ↑(↑j - ↑(KK t m)))
  have := b hf; simp only [mem_filter, mem_range] at hj
  --> this : uz E f ≤ 6;  hj : j < 2 * KK t m + 1 ∧ (j + KK t m + m) % 2 = 0
  rw [Nat.cast_sub (by omega), Nat.cast_add, Nat.cast_add, Nat.cast_sub (by omega), Nat.cast_sub (by omega), uX, uX]; push_cast; /-> ⊢ 40 + ↑(uz D e) - ↑(uz E f) - ↑R + 220 + 2 * ↑(KK t m) - 2 * ↑j - 250 + k0 (ur D e) - k0 (ur E f) = ↑(uz D e) + k0 (ur D e) - 3 - (↑(uz E f) + k0 (ur E f) - 3) - (↑R - 10 + 2 * (↑j - ↑(KK t m))) -/ ring
lemma I5_eq {t R} (ht : t ∈ range UT) (h : R ≤ 20) (m D E p q r s) : I5 t m R D E p q r s = ∑ j ∈ Js t m, WW (ua t) D E p q r s (R - 10 + 2 * j) := by
  rw [I5, I4_eq ht h, I4_eq ht (Nat.sub_le ..), ite_eq_left_iff]; intro _
  --> a✝ : ¬(E < D ∨ E = D ∧ 10 ≤ R)  ⊢ ∑ j ∈ Js t m, WW (ua t) E D r s p q (↑(20 - R) - 10 + 2 * ↑j) = …
  refine sum_equiv (Equiv.neg _) (by simp only [Js, mem_filter, mem_Icc, Equiv.neg_apply]; omega) fun j _ => ?_
  --> j : ℤ;  x✝ : j ∈ Js t m
  --> ⊢ WW (ua t) E D r s p q (↑(20 - R) - 10 + 2 * ↑j) = WW (ua t) D E p q r s (↑R - 10 + 2 * ↑((Equiv.neg ℤ) j))
  simp only [WW, mul_sum]; rw [sum_comm]; refine sum_congr rfl fun e _ => sum_congr rfl fun f _ => ?_
  --> e : ℕ;  x✝¹ : e ∈ range (ulen D);  f : ℕ;  x✝ : f ∈ range (ulen E)
  --> ⊢ uw E r s f * (uw D p q e * ((-1) ^ uo D e * GH (ua t) (uo E f + uo D e) (uX E f - uX D e - (↑(20 - R) - 10 + 2 * ↑j)))) = uw D p q e * (uw E r s f * ((-1) ^ uo E f * GH (ua t) (uo D e + uo E f) (uX D e - uX E f - (↑R - 10 + 2 * ↑((Equiv.neg ℤ) j)))))
  rw [← neg_neg (uX E f - _ - _), GH_neg, Nat.cast_sub h]; simp only [Equiv.neg_apply]; push_cast; ring_nf; /-> ⊢ uw E r s f * uw D p q e * GH (ua t) (uo D e + uo E f) (10 - uX E f + uX D e - ↑R + ↑j * 2) * (-1) ^ (uo D e * 2) * (-1) ^ uo E f = uw E r s f * uw D p q e * GH (ua t) (uo D e + uo E f) (10 - uX E f + uX D e - ↑R + ↑j * 2) * (-1) ^ uo E f -/ simp
def u1 (y : ℕ) (a c : ℝ) (p q : ℕ) (g : ℝ → ℂ) := ∫ x, dn y a c p q x * g x ∂ms y a
def F3 (y : ℕ) (a c : Z3) (i j : ℕ) (g : Fin 3 → ℝ → ℂ) := ∑ p ∈ range (np y), ∑ q ∈ range (np y), (cw y p i * cw y q j : ℝ) * ∏ k, u1 y (a k) (c k) p q (g k)
def wf (i : ℕ) (a : Z3) (x : P) := ∑ p : Fin UP, wc p i * ∏ k, fs 2 p (a k) (x k)
def FT (y : ℕ) (a c : Z3) (i j : ℕ) (w : P → ℂ) := if y = 0 then w (pt a) else ip w (wf i a) (wf j c)
lemma pf_c1 (p : Fin UP) (a : Z3) : A.C1 fun x => ∏ k, fs 2 p (a k) (x k) :=
  ⟨contDiff_prod fun _ _ => (tp_c1 ..).comp (contDiff_apply ..), .intro (isCompact_univ_pi fun k => fs_hcs p.2 (a k)) fun x hx => by
    --> ⊢ ∏ k, fs 2 (↑p) (↑(a k)) (x k) = 0
    simp at hx; /-> hx : ∃ x_1, x x_1 ∉ tsupport (fs 2 ↑p ↑(a x_1)) -/ exact hx.elim fun j k => prod_eq_zero (mem_univ j) (image_eq_zero_of_notMem_tsupport k)⟩
lemma wf_c1 (i a) : C1 (wf i a) := .sum _ _ fun _ => pf_c1 ..
lemma ip_prod (w : Fin 3 → ℝ → ℂ) (f g : Fin 3 → ℝ → ℝ) : ip (fun x => ∏ k, w k (x k)) (fun x => ∏ k, f k (x k)) (fun x => ∏ k, g k (x k)) = ∏ k, ∫ x, (f k x * g k x : ℝ) * w k x := by
  rw [← integral_fintype_prod_volume_eq_prod]; /-> ⊢ … = ∫ (x : Fin 3 → ℝ), ∏ i, ↑(f i (x i) * g i (x i)) * w i (x i) -/ simp [ip, prod_mul_distrib]
lemma FT_eq (y a c i j) (g : Fin 3 → ℝ → ℂ) (h : ∀ k, Continuous (g k)) : FT y a c i j (fun x => ∏ k, g k (x k)) = F3 y a c i j g := by
  by_cases k : y = 0; /-> k : y = 0 -/ simp [FT, F3, np, cw, u1, dn, ms, k, pt]
  --> k : ¬y = 0
  simp only [FT, F3, np, cw, u1, dn, ms, if_neg k]; simp only [sum_range, ← ip_prod]
  --> ⊢ ip (fun x => ∏ k, g k (x k)) (wf i a) (wf j c) = ∑ i_1, ∑ i_2, ↑(wc (↑i_1) i * wc (↑i_2) j) * ip (fun x => ∏ k, g k (x k)) (fun x => ∏ k, fs 2 (↑i_1) (↑(a k)) (x k)) fun x => ∏ k, fs 2 (↑i_2) (↑(c k)) (x k)
  exact ip_sum (by fun_prop) _ _ _ _ (fun _ => (pf_c1 ..).cc) fun _ => (pf_c1 ..).cc
lemma FT_bc (y a c i j) : BC fun q => FT y a c i j (pw q) := by unfold FT; split_ifs; /-> h✝ : y = 0  ⊢ BC fun q => pw q (pt a) -/ exacts [.pw _, .ip (wf_c1 ..).cc (wf_c1 ..).cc]
lemma FT_comm (a c i j w) : FT 1 a c i j w = FT 1 c a j i w := by simp [FT, ip_comm w (wf i a)]
def BL (t : ℕ) (F G : P → ℂ) (R : Z3) := ∫ q, gh (ua t) q * rp (F q) (G q * pw q (pt (R + R)))
def Qs (m e : ℕ) (F G : P → ℂ) := ∑ t ∈ range UT, cf m e t * ∑ R ∈ Fintype.piFinset fun _ => Js t (m % 3), BL t F G R
variable {a b c d : Z3}
lemma dig_real (h : a ∈ bx 12) (k : Fin 3) : (a k : ℝ) = dig 64 (enc a) k - 32 := by rw [eq_sub_iff_add_eq]; /-> ⊢ ↑(a k) + 32 = ↑(dig 64 (enc a) ↑k) -/ exact_mod_cast (dig_enc h k).symm
lemma Q1_eq (ha : a ∈ bx 3) (hc : c ∈ bx 7) (hb : b ∈ bx 3) (hd : d ∈ bx 7) (m y z i j k l) :
    Q1 m y z (enc a) (enc c) (enc b) (enc d) i j k l = Qs m (y + z) (fun q => FT y a c i j (pw q)) fun q => FT z b d k l (pw q) := by
  let U (t p q r s) (k : Fin 3) (j : ℤ) (x : ℝ) := gh1 (ua t) x * (u1 y (a k) (c k) p q (fun v => ee (x * v)) * star (u1 z (b k) (d k) r s (fun v => ee (x * v)) * ee (x * (j + j))))
  have e1 {t p q r s} (ht : t ∈ range UT) (hp : p ∈ range (np y)) (hq : q ∈ range (np y)) (hr : r ∈ range (np z)) (hs : s ∈ range (np z)) (k : Fin 3) :
      (I6 t (m % 3) y z (dig 64 (enc a) k) (dig 64 (enc c) k) (dig 64 (enc b) k) (dig 64 (enc d) k) p q r s : ℂ) = ∑ j ∈ Js t (m % 3), ∫ x, U t p q r s k j x := by
    have b {a c} (ha : a ∈ bx 3) (hc : c ∈ bx 7) (y) : 25 ≤ ux y (dig 64 (enc a) k) (dig 64 (enc c) k) ∧ ux y (dig 64 (enc a) k) (dig 64 (enc c) k) ≤ 35 := by
      have := dig_enc ha k; have := dig_enc hc k; have := mem_bx.1 ha k; have := mem_bx.1 hc k; unfold ux; /-> this✝² : ↑(dig 64 (enc a) ↑k) = a k + 32;  this✝¹ : ↑(dig 64 (enc c) ↑k) = c k + 32;  this✝ : -↑3 ≤ a k ∧ a k ≤ ↑3;  this : -↑7 ≤ c k ∧ c k ≤ ↑7  ⊢ (25 ≤ if y = 0 then dig 64 (enc a) ↑k else min (dig 64 (enc a) ↑k) (dig 64 (enc c) ↑k)) ∧ (if y = 0 then dig 64 (enc a) ↑k else min (dig 64 (enc a) ↑k) (dig 64 (enc c) ↑k)) ≤ 35 -/ split_ifs <;> omega
    --> ⊢ ↑(I6 t (m % 3) y z (dig 64 (enc a) ↑k) (dig 64 (enc c) ↑k) (dig 64 (enc b✝) ↑k) (dig 64 (enc d) ↑k) p q r s) = …
    have b1 := b ha hc y; have b2 := b hb hd z
    --> b1 : 25 ≤ ux y (dig 64 (enc a) ↑k) (dig 64 (enc c) ↑k) ∧ ux y (dig 64 (enc a) ↑k) (dig 64 (enc c) ↑k) ≤ 35
    --> b2 : 25 ≤ ux z (dig 64 (enc b✝) ↑k) (dig 64 (enc d) ↑k) ∧ ux z (dig 64 (enc b✝) ↑k) (dig 64 (enc d) ↑k) ≤ 35
    rw [I6, I5_eq ht (by omega), Complex.ofReal_sum, Nat.cast_sub (by omega)]; sc
    --> x✝¹ : ℤ;  x✝ : x✝¹ ∈ Js t (m % 3)  ⊢ (long)
    simp only [U, u1, dig_real (bx_mono ha), dig_real (bx_mono hb), dig_real (bx_mono hc), dig_real (bx_mono hd)]
    rw [(dn_isD hp hq _ _).two (dn_isD hr hs _ _) (dn_int hp ..) (dn_int hr ..) (ut ht).1, WW, Complex.ofReal_inj]
    sc; refine congrArg _ ?_; sc; push_cast; /-> x✝⁴ : x✝⁵ ∈ Js t (m % 3);  x✝² : x✝³ ∈ range (ulen (uD y (dig 64 (enc a) ↑k) (dig 64 (enc c) ↑k)));  x✝ : x✝¹ ∈ range (ulen (uD z (dig 64 (enc b✝) ↑k) (dig 64 (enc d) ↑k)))  ⊢ (long) -/ ring_nf
  have e2 {t p r} (ht : t ∈ range UT) (hp : p ∈ range (np y)) (hr : r ∈ range (np z)) (q s) (R : Z3) : Integrable fun x : P => ∏ k, U t p q r s k (R k) (x k) := by
    have c {y p} (hp : p ∈ range (np y)) (a c q) : Continuous fun x => u1 y a c p q fun v => ee (x * v) :=
      continuous_of_dominated (fun _ => (dn_int hp a c q).ofReal.1.mul (by fun_prop)) (by simp) (dn_int hp a c q).norm (.of_forall fun _ => by fun_prop)
    have n {y p} (hp : p ∈ range (np y)) (a c q x) : ‖u1 y a c p q fun v => ee (x * v)‖ ≤ _ := norm_integral_le_of_norm_le (dn_int hp a c q).norm (by simp)
    --> n : ∀ {y p : ℕ}, p ∈ range (np y) → ∀ (a c : ℝ) (q : ℕ) (x : ℝ), ‖u1 y a c p q fun v => ee (x * v)‖ ≤ ∫ (x : ℝ), ‖dn y a c p q x‖ ∂ms y a
    exact .fintype_prod fun k => (gh1_int (ut ht).1).ofReal.mul_bdd ((c hp ..).mul ((c hr ..).mul (by fun_prop)).star).aestronglyMeasurable
      (.of_forall fun x => norm_mul_le_of_le (n hp ..) ((norm_star _).trans_le (norm_mul_le_of_le (n hr ..) (ee_norm _).le)))
  simp only [Q1, Q0, Qs, ← sum_product' (range (np _)), prod_range]; simp only [mul_sum _ _ (cw .. * cw ..), sum_comm (t := range UT), mul_left_comm _ (cf ..), ← mul_sum _ _ (cf ..)]
  refine sum_congr rfl fun t ht => congrArg _ ?_
  --> t : ℕ;  ht : t ∈ range UT  ⊢ (long)
  have e3 (R) : BL t (fun q => FT y a c i j (pw q)) (fun q => FT z b d k l (pw q)) R = (∑ p ∈ (range (np y) ×ˢ range (np y)) ×ˢ range (np z) ×ˢ range (np z),
      (cw y p.1.1 i * cw y p.1.2 j * (cw z p.2.1 k * cw z p.2.2 l) : ℝ) * ∏ k, ∫ x, U t p.1.1 p.1.2 p.2.1 p.2.2 k (R k) x).re := by
    simp only [← integral_fintype_prod_volume_eq_prod, ← integral_const_mul, BL, rp, ← Complex.re_ofReal_mul]
    --> ⊢ ∫ (q : P), (↑(gh (ua t) q) * (FT y a c i j (pw q) * star (FT z b d k l (pw q) * pw q (pt (R + R))))).re = (∑ x ∈ …, ∫ (a : Fin 3 → ℝ), ↑(cw y x.1.1 i * cw y x.1.2 j * (cw z x.2.1 k * cw z x.2.2 l)) * ∏ i, U t x.1.1 x.1.2 x.2.1 x.2.2 i (R i) (a i)).re
    rw [← integral_finset_sum _ fun p h => (e2 ht (by simp only [mem_product] at h; exact h.1.1) (by simp only [mem_product] at h; exact h.2.1) ..).const_mul _]
    --> ⊢ … = (∫ (a : P), ∑ i_1 ∈ …, ↑(cw y i_1.1.1 i * cw y i_1.1.2 j * (cw z i_1.2.1 k * cw z i_1.2.2 l)) * ∏ k, U t i_1.1.1 i_1.1.2 i_1.2.1 i_1.2.2 k (R k) (a k)).re
    refine (integral_re ((rep_gs (ut ht).1).bc ((FT_bc ..).mul ((FT_bc ..).mul (.pw _)).star))).trans (congrArg Complex.re (congrArg _ (funext fun x => ?_)))
    --> x : P
    --> ⊢ ↑(gh (ua t) x) * (FT y a c i j (pw x) * star (FT z b d k l (pw x) * pw x (pt (R + R)))) = ∑ i_1 ∈ …, … * ∏ k, U t i_1.1.1 i_1.1.2 i_1.2.1 i_1.2.2 k (R k) (x k)
    rw [show pw x = _ from funext (ee_dot x), FT_eq _ _ _ _ _ (fun k v => ee (x k * v)) (by fun_prop), FT_eq _ _ _ _ _ (fun k v => ee (x k * v)) (by fun_prop),
      F3, F3, ← sum_product', ← sum_product', sum_mul _ _ (∏ _, _), star_sum, sum_mul_sum, ← sum_product', mul_sum]
    --> ⊢ ∑ i_1 ∈ …, ↑(gh (ua t) x) * ((↑(cw y i_1.1.1 i * cw y i_1.1.2 j) * ∏ k, u1 y (↑(a k)) (↑(c k)) i_1.1.1 i_1.1.2 fun v => ee (x k * v)) * star ((↑(cw z i_1.2.1 k * cw z i_1.2.2 l) * ∏ k, u1 z (↑(b k)) (↑(d k)) i_1.2.1 i_1.2.2 fun v => ee (x k * v)) * ∏ x_1, ee (x x_1 * pt (R + R) x_1))) = ∑ i_1 ∈ (range (np y) ×ˢ range (np y)) ×ˢ range (np z) ×ˢ range (np z), …
    sc; simp [U, gh_prod, prod_mul_distrib, pt]; /-> x✝¹ : (ℕ × ℕ) × ℕ × ℕ;  x✝ : x✝¹ ∈ (range (np y) ×ˢ range (np y)) ×ˢ range (np z) ×ˢ range (np z)  ⊢ (long) -/ ring
  simp only [e3, ← Complex.re_sum]; rw [← sum_product', sum_comm, Complex.re_sum]; refine sum_congr rfl fun p h => ?_
  --> p : (ℕ × ℕ) × ℕ × ℕ;  h : p ∈ (range (np y) ×ˢ range (np y)) ×ˢ range (np z) ×ˢ range (np z)
  --> ⊢ (long)
  simp only [mem_product] at h
  --> h : (p.1.1 ∈ range (np y) ∧ p.1.2 ∈ range (np y)) ∧ p.2.1 ∈ range (np z) ∧ p.2.2 ∈ range (np z)
  --> ⊢ (long)
  rw [← mul_sum, ← prod_univ_sum _ fun k j => ∫ x, U t p.1.1 p.1.2 p.2.1 p.2.2 k j x]
  simp only [← e1 ht h.1.1 h.1.2 h.2.1 h.2.2, ← Complex.ofReal_prod, ← Complex.ofReal_mul, Complex.ofReal_re]; simp [mul_assoc]
lemma Q4_eq (h m a c b d i j k l) : Q4 h m a c b d i j k l = Q1 m 1 1 a c b d i j k l := by
  rw [Q4, ite_eq_right_iff]; rintro ⟨rfl, e1, e2, e3⟩
  --> e1 : Numerics.mt h a c 1 = 0;  e2 : Numerics.mt h a b 2 = 0;  e3 : Numerics.mt h a d 3 = 0
  --> ⊢ Q3 (h / 6) i j k l = Q1 (c3d (h / 6) 4) 1 1 a c b d i j k l
  simp only [Numerics.mt, sum_eq_zero_iff, ite_eq_left_iff, one_ne_zero, imp_false, not_not] at e1 e2 e3
  --> e1 : ∀ i ∈ range 3, dig 64 c (ax h i) + dig 64 (c3 (h / 6) 0) i = dig 64 a (ax h i) + dig 64 (c3 (h / 6) 1) i
  --> e2 : ∀ i ∈ range 3, dig 64 b (ax h i) + dig 64 (c3 (h / 6) 0) i = dig 64 a (ax h i) + dig 64 (c3 (h / 6) 2) i
  --> e3 : ∀ i ∈ range 3, dig 64 d (ax h i) + dig 64 (c3 (h / 6) 0) i = dig 64 a (ax h i) + dig 64 (c3 (h / 6) 3) i
  suffices ∀ p q r s, Q2 (h / 6) p q r s = Q0 (c3d (h / 6) 4) 1 1 a c b d p q r s by simp only [Q3, Q1, this]
  intro p q r s; simp only [Q2, Q0]; sc; refine congrArg _ ?_
  --> p q r s : ℕ;  x✝ : x✝¹ ∈ range UT  ⊢ (long)
  have e (f : ℕ → ℝ) : ∏ k ∈ range 3, f (ax h k) = ∏ k ∈ range 3, f k := by
    have := h.mod_lt three_pos; have := h.mod_lt two_pos
    --> this✝ : h % 3 < 3;  this : h % 2 < 2
    unfold ax; /-> ⊢ ∏ k ∈ range 3, f ((h % 3 + (1 + h % 2) * k) % 3) = ∏ k ∈ range 3, f k -/ interval_cases h % 3 <;> interval_cases h % 2 <;> simp only [prod_range_succ, prod_range_zero] <;> ring_nf
  refine .trans (prod_congr rfl fun k hk => ?_) (e _)
  --> hk : k ∈ range 3  ⊢ (long)
  have T {t m a c b d a' c' b' d'} (_ : c' + a = a' + c) (_ : b' + a = a' + b) (_ : d' + a = a' + d) : I6 t m 1 1 a c b d p q r s = I6 t m 1 1 a' c' b' d' p q r s := by
    simp only [I6, ux, uD, one_ne_zero, if_false, show a ≤ c ↔ a' ≤ c' by omega, show b ≤ d ↔ b' ≤ d' by omega, show 10 + min b d - min a c = 10 + min b' d' - min a' c' by omega,
      show a - c + (c - a) = a' - c' + (c' - a') by omega, show b - d + (d - b) = b' - d' + (d' - b') by omega]
  simpa using T (e1 k hk) (e2 k hk) (e3 k hk)
lemma Q7_eq (ha : a ∈ bx 3) (hc : c ∈ bx 7) (hb : b ∈ bx 3) (hd : d ∈ bx 7) (h m i j k l) :
    Q7 h m (enc a) (enc c) (enc b) (enc d) i j k l = Qs m 2 (fun q => FT 1 a c i j (pw q)) fun q => FT 1 b d k l (pw q) := by
  let O (Q : ℕ → ℕ → ℕ → ℕ → ℕ → ℕ → ℕ → ℕ → ℕ → ℕ → ℝ) := ∀ {a c b d}, a ∈ bx 3 → c ∈ bx 7 → b ∈ bx 3 → d ∈ bx 7 → ∀ h i j k l,
    Q h m (enc a) (enc c) (enc b) (enc d) i j k l = Qs m 2 (fun q => FT 1 a c i j (pw q)) fun q => FT 1 b d k l (pw q)
  have o5 : O Q5 := fun ha hc hb hd h i j k l => by
    --> ha : a✝ ∈ bx 3;  hc : c✝ ∈ bx 7;  hb : b✝ ∈ bx 3;  hd : d✝ ∈ bx 7
    --> ⊢ Q5 h m (enc a✝) (enc c✝) (enc b✝) (enc d✝) i j k l = Qs m 2 (fun q => FT 1 a✝ c✝ i j (pw q)) fun q => FT 1 b✝ d✝ k l (pw q)
    rw [Q5, Q4_eq, Q4_eq, Q1_eq ha hc hb hd, ite_eq_left_iff]; intro e
    --> e : ¬(h % 2 = 0 ∨ outb 3 (enc c✝) ≠ 0)
    --> ⊢ Q1 m 1 1 (enc c✝) (enc a✝) (enc b✝) (enc d✝) j i k l = Qs m (1 + 1) (fun q => FT 1 a✝ c✝ i j (pw q)) fun q => FT 1 b✝ d✝ k l (pw q)
    rw [Q1_eq ((outb_enc 3 hc).1 (by tauto)) (bx_mono ha) hb hd]; /-> ⊢ (Qs m (1 + 1) (fun q => FT 1 c✝ a✝ j i (pw q)) fun q => FT 1 b✝ d✝ k l (pw q)) = … -/ exact congrArg (Qs m 2 · _) (funext fun _ => FT_comm ..)
  have o6 : O Q6 := fun ha hc hb hd h i j k l => by
    --> ha : a✝ ∈ bx 3;  hc : c✝ ∈ bx 7;  hb : b✝ ∈ bx 3;  hd : d✝ ∈ bx 7
    --> ⊢ Q6 h m (enc a✝) (enc c✝) (enc b✝) (enc d✝) i j k l = Qs m 2 (fun q => FT 1 a✝ c✝ i j (pw q)) fun q => FT 1 b✝ d✝ k l (pw q)
    rw [Q6, o5 ha hc hb hd, ite_eq_left_iff]; intro e
    --> e : ¬(h % 2 = 0 ∨ outb 3 (enc d✝) ≠ 0)
    --> ⊢ Q5 (h / 2) m (enc a✝) (enc c✝) (enc d✝) (enc b✝) i j l k = …
    rw [o5 ha hc ((outb_enc 3 hd).1 (by omega)) (bx_mono hb)]; /-> ⊢ (Qs m 2 (fun q => FT 1 a✝ c✝ i j (pw q)) fun q => FT 1 d✝ b✝ l k (pw q)) = … -/ exact congrArg _ (funext fun _ => FT_comm ..)
  rw [Q7, o6 ha hc hb hd, o6 hb hd ha hc, ite_eq_left_iff]; intro _
  --> a✝ : ¬h % 2 = 0  ⊢ (Qs m 2 (fun q => FT 1 b d k l (pw q)) fun q => FT 1 a c i j (pw q)) = …
  sc; refine congrArg _ (sum_equiv (Equiv.neg _) (fun R => ?_) fun R _ => integral_congr_ae (.of_forall fun q => ?_))
  --> x✝ : x✝¹ ∈ range UT;  R : Fin 3 → ℤ
  --> ⊢ (R ∈ Fintype.piFinset fun x => Js x✝¹ (m % 3)) ↔ (Equiv.neg (Fin 3 → ℤ)) R ∈ Fintype.piFinset fun x => Js x✝¹ (m % 3)
  · simp only [Fintype.mem_piFinset, Js, mem_filter, mem_Icc, Equiv.neg_apply, Pi.neg_apply]; /-> ⊢ (∀ (a : Fin 3), (-↑(KK x✝¹ (m % 3)) ≤ R a ∧ R a ≤ ↑(KK x✝¹ (m % 3))) ∧ (R a + ↑(m % 3)) % 2 = 0) ↔ ∀ (a : Fin 3), (-↑(KK x✝¹ (m % 3)) ≤ -R a ∧ -R a ≤ ↑(KK x✝¹ (m % 3))) ∧ (-R a + ↑(m % 3)) % 2 = 0 -/ exact forall_congr' fun _ => by omega
  --> x✝¹ : x✝² ∈ range UT;  R : Fin 3 → ℤ;  x✝ : R ∈ Fintype.piFinset fun x => Js x✝² (m % 3);  q : P
  --> ⊢ (fun q => gh (ua x✝²) q * rp ((fun q => FT 1 b d k l (pw q)) q) ((fun q => FT 1 a c i j (pw q)) q * pw q (pt (R + R)))) q = (fun q => gh (ua x✝²) q * rp ((fun q => FT 1 a c i j (pw q)) q) ((fun q => FT 1 b d k l (pw q)) q * pw q (pt ((Equiv.neg (Fin 3 → ℤ)) R + (Equiv.neg (Fin 3 → ℤ)) R)))) q
  · simp only [Equiv.neg_apply, ← neg_add, pt_neg]; refine congrArg _ ?_; simp [rp_eq, pw]; ring
lemma u1_lin (hp : p ∈ range (np y)) (hq : q ∈ range (np y)) (a c : ℕ) (u v : ℝ) :
    u1 y (a - 32) (c - 32) p q (fun x => (u * x + v : ℝ)) = (u * S3 1 y a c p q + (u * (ux y a c - 32) + v) * S3 0 y a c p q : ℝ) := by
  have d (n : ℕ) (o x : ℝ) : HasDerivAt (fun x => (x - o) ^ (n + 1) / (n + 1).factorial) ((x - o) ^ n / n.factorial) x :=
    ((HasDerivAt.comp_sub_const x o (hasDerivAt_pow (n + 1) _)).div_const _).congr_deriv (by simp [Nat.factorial_succ]; /-> n : ℕ;  o x : ℝ  ⊢ (↑n + 1) * (x - o) ^ n / ((↑n + 1) * ↑n.factorial) = (x - o) ^ n / ↑n.factorial -/ field_simp)
  have := dn_isD hp hq a c (fun n x => u * ((x - (ux y a c - 32)) ^ (n + 1) / (n + 1).factorial) + (u * (ux y a c - 32) + v) * ((x - (ux y a c - 32)) ^ n / n.factorial))
    ⟨by fun_prop, fun n x => ((d ..).const_mul _).fun_add ((d ..).const_mul _)⟩
  simp only [u1, ← Complex.ofReal_mul, integral_complex_ofReal, Complex.ofReal_inj]
  --> ⊢ ∫ (x : ℝ), dn y (↑a - 32) (↑c - 32) p q x * (u * x + v) ∂ms y (↑a - 32) = u * S3 1 y a c p q + …
  refine .trans (congrArg _ (funext fun x => congrArg _ ?_)) (this.trans ?_); simp; /-> x : ℝ  ⊢ u * x + v = u * (x - (↑(ux y a c) - 32)) + (u * (↑(ux y a c) - 32) + v) -/ ring
  --> ⊢ ∑ e ∈ range (ulen (uD y a c)), uw (uD y a c) (if a ≤ c then p else q) (if a ≤ c then q else p) e * (u * (((fun e => uX (uD y a c) e + (↑(ux y a c) - 32)) e - (↑(ux y a c) - 32)) ^ (uo (uD y a c) e + 1) / ↑(uo (uD y a c) e + 1).factorial) + (u * (↑(ux y a c) - 32) + v) * (((fun e => uX (uD y a c) e + (↑(ux y a c) - 32)) e - (↑(ux y a c) - 32)) ^ uo (uD y a c) e / ↑(uo (uD y a c) e).factorial)) = …
  simp only [S3, S0, mul_sum, ← sum_add_distrib, add_sub_cancel_right, uX, add_zero]; sc; /-> x✝ : x✝¹ ∈ range (ulen (uD y a c))  ⊢ (long) -/ ring
lemma SS_eq (ha : a ∈ bx 12) (hc : c ∈ bx 12) (y i j) : FT y a c i j 1 = SS y (enc a) (enc c) i j := by
  rw [show (1 : P → ℂ) = fun x => ∏ k : Fin 3, 1 by simp; rfl, FT_eq _ _ _ _ _ (fun _ _ => 1) (by fun_prop), SS, F3]; push_cast [prod_range]
  --> ⊢ (∑ x ∈ range (np y), ∑ x_1 ∈ range (np y), ↑(cw y x i) * ↑(cw y x_1 j) * ∏ k, u1 y (↑(a k)) (↑(c k)) x x_1 fun x => 1) = ∑ x ∈ range (np y), ∑ x_1 ∈ range (np y), ↑(cw y x i) * ↑(cw y x_1 j) * ∏ i, ↑(S3 0 y (dig 64 (enc a) ↑i) (dig 64 (enc c) ↑i) x x_1)
  refine sum_congr rfl fun p hp => sum_congr rfl fun q hq => congrArg _ (prod_congr rfl fun k _ => ?_)
  --> p : ℕ;  hp : p ∈ range (np y);  q : ℕ;  hq : q ∈ range (np y);  k : Fin 3;  x✝ : k ∈ univ
  --> ⊢ (u1 y (↑(a k)) (↑(c k)) p q fun x => 1) = ↑(S3 0 y (dig 64 (enc a) ↑k) (dig 64 (enc c) ↑k) p q)
  simpa [dig_real ha, dig_real hc] using u1_lin hp hq _ _ 0 1
lemma SD_eq (ha : a ∈ bx 12) (hc : c ∈ bx 12) (y i j) (l : Fin 3) : FT y a c i j (fun x => x l) = SD l y (enc a) (enc c) i j := by
  have := FT_eq y a c i j (fun k x => if k = l then x else 1) fun _ => by split_ifs <;> fun_prop
  --> this : (FT y a c i j fun x => ∏ k, if k = l then ↑(x k) else 1) = F3 y a c i j fun k x => if k = l then ↑x else 1
  simp only [Fintype.prod_ite_eq'] at this; rw [this, SD, F3]; push_cast [prod_range, Fin.val_inj]
  --> this : (FT y a c i j fun x => ↑(x l)) = F3 y a c i j fun k x => if k = l then ↑x else 1  ⊢ (long)
  refine sum_congr rfl fun p hp => sum_congr rfl fun q hq => congrArg _ (prod_congr rfl fun k _ => ?_)
  --> p : ℕ;  hp : p ∈ range (np y);  q : ℕ;  hq : q ∈ range (np y);  k : Fin 3;  x✝ : k ∈ univ
  --> ⊢ (u1 y (↑(a k)) (↑(c k)) p q fun x => if k = l then ↑x else 1) = ↑(if k = l then S3 1 y (dig 64 (enc a) ↑k) (dig 64 (enc c) ↑k) p q + (↑(ux y (dig 64 (enc a) ↑k) (dig 64 (enc c) ↑k)) - 32) * S3 0 y (dig 64 (enc a) ↑k) (dig 64 (enc c) ↑k) p q else S3 0 y (dig 64 (enc a) ↑k) (dig 64 (enc c) ↑k) p q)
  rw [dig_real ha, dig_real hc]; split_ifs
  --> h✝ : k = l
  --> ⊢ (u1 y (↑(dig 64 (enc a) ↑k) - 32) (↑(dig 64 (enc c) ↑k) - 32) p q fun x => ↑x) = ↑(… + …)
  · simpa using u1_lin hp hq _ _ 1 0
  --> h✝ : ¬k = l
  --> ⊢ (u1 y (↑(dig 64 (enc a) ↑k) - 32) (↑(dig 64 (enc c) ↑k) - 32) p q fun x => 1) = ↑(S3 0 y (dig 64 (enc a) ↑k) (dig 64 (enc c) ↑k) p q)
  · simpa using u1_lin hp hq _ _ 0 1
lemma fs_sub (e p a b x) : fs e p (a + b) x = fs e p a (x - b) := by simp only [fs, tp]; sc; /-> x✝ : x✝¹ ∈ range 42  ⊢ fc p x✝¹ * max (x - (kx x✝¹ + (a + b))) 0 ^ e = fc p x✝¹ * max (x - b - (kx x✝¹ + a)) 0 ^ e -/ ring_nf
lemma K1_eq (hp : p < UP) (q d a) : ∫ x, 2 * fs 1 p a x * (2 * fs 1 q ((d : ℕ) - 10 + a) x) = K1 d p q := by
  trans ∫ x, fs 1 p 0 x * fs 1 q (d - 10) x * 4
  --> ⊢ ∫ (x : ℝ), 2 * fs 1 p a x * (2 * fs 1 q (↑d - 10 + a) x) = ∫ (x : ℝ), fs 1 p 0 x * fs 1 q (↑d - 10) x * 4
  · symm; rw [← integral_sub_right_eq_self _ a]; simp only [← fs_sub, zero_add]; /-> ⊢ ∫ (x : ℝ), fs 1 p a x * fs 1 q (↑d - 10 + a) x * 4 ∂volume = … -/ exact congrArg _ (funext fun _ => by ring)
  --> ⊢ ∫ (x : ℝ), fs 1 p 0 x * fs 1 q (↑d - 10) x * 4 = K1 d p q
  rw [fs, fs, tp_int (w := fun _ => 4) (fs_ann hp 0) (.inl rfl) continuous_const (fun a b x => -kin a b x)]
  --> ⊢ ∑ i ∈ range 42, ∑ j ∈ range 42, fc p i * fc q j * - -kin (kx i + 0) (kx j + (↑d - 10)) (max (kx i + 0) (kx j + (↑d - 10))) = K1 d p q
  · simp only [K1, neg_neg, add_zero]
  --> ⊢ ∀ (a b x : ℝ), HasDerivAt (fun x => -kin a b x) ((x - a) ^ 1 * (x - b) ^ 1 * 4) x
  · exact fun a b x => (((((hasDerivAt_pow 3 x).div_const 3).fun_sub (((hasDerivAt_pow 2 x).const_mul _).div_const 2)).fun_add (hasDerivAt_const_mul _)).const_mul _).fun_neg.congr_deriv (by push_cast; /-> b x : ℝ  ⊢ -(-4 * (3 * x ^ 2 / 3 - (a + b) * (2 * x ^ 1) / 2 + a * b)) = (x - a) ^ 1 * (x - b) ^ 1 * 4 -/ ring)
  --> ⊢ ∀ (b x : ℝ), ∑ j ∈ range 42, fc p j * -kin (kx j + 0) b x = 0
  · exact fun b x => fs_ann hp 0 (fun a => -kin a b x) fun _ => by unfold kin; /-> b x : ℝ  ⊢ (long) -/ ring
lemma SK_eq (ha : a ∈ bx 3) (hc : c ∈ bx 3) (i j) : kin1 (wf i a) (wf j c) = SK (enc a) (enc c) i j := by
  have d (p : Fin UP) (a : Z3) (l) : pd1 l (fun x => ∏ k, fs 2 p (a k) (x k)) = fun x => ∏ k, (if k = l then fun x => 2 * fs 1 p (a k) x else fs 2 p (a k)) (x k) := funext fun x => by
    --> ha : a✝ ∈ bx 3;  p : Fin UP;  l : Fin 3;  x : P
    --> ⊢ pd1 l (fun x => ∏ k, fs 2 (↑p) (↑(a k)) (x k)) x = ∏ k, (if k = l then fun x => 2 * fs 1 (↑p) (↑(a k)) x else fs 2 ↑p ↑(a k)) (x k)
    refine ((pf_c1 p a).has l x).unique ?_
    --> ⊢ HasDerivAt (fun t => ∏ k, fs 2 (↑p) (↑(a k)) (update x l t k)) (∏ k, …) (x l)
    simp +contextual only [← mul_prod_erase _ _ (mem_univ l), update_apply x, if_true, if_neg (ne_of_mem_erase (s := univ) _)]
    --> ⊢ HasDerivAt (fun t => fs 2 (↑p) (↑(a l)) t * ∏ x_1 ∈ univ.erase l, fs 2 (↑p) (↑(a x_1)) (x x_1)) (2 * fs 1 (↑p) (↑(a l)) (x l) * ∏ x_1 ∈ univ.erase l, fs 2 (↑p) (↑(a x_1)) (x x_1)) (x l)
    exact (tp_d ..).mul_const _
  unfold wf; simp only [kin1, SK, sum_range, pd1_sum _ _ fun p => pf_c1 p _, ip_sum continuous_one _ _ _ _ (fun p => (pf_c1 p a).d _) fun p => (pf_c1 p c).d _, Complex.re_sum, Complex.re_ofReal_mul]
  --> ⊢ ∑ x, ∑ x_1, ∑ x_2, wc (↑x_1) i * wc (↑x_2) j * (ip 1 (pd1 x fun x => ∏ k, fs 2 (↑x_1) (↑(a k)) (x k)) (pd1 x fun x => ∏ k, fs 2 (↑x_2) (↑(c k)) (x k))).re = ∑ i_1, ∑ i_2, ∑ i_3, wc (↑i_2) i * wc (↑i_3) j * ∏ k ∈ range 3, if k = ↑i_1 then K1 (10 + dig 64 (enc c) k - dig 64 (enc a) k) ↑i_2 ↑i_3 else S3 0 1 (dig 64 (enc a) k) (dig 64 (enc c) k) ↑i_2 ↑i_3
  refine sum_congr rfl fun l _ => sum_congr rfl fun p _ => sum_congr rfl fun q _ => congrArg _ (.trans (congrArg _ ?_) (Complex.ofReal_re _))
  --> l : Fin 3;  x✝² : l ∈ univ;  p : Fin UP;  x✝¹ : p ∈ univ;  q : Fin UP;  x✝ : q ∈ univ
  --> ⊢ ip 1 (pd1 l fun x => ∏ k, fs 2 (↑p) (↑(a k)) (x k)) (pd1 l fun x => ∏ k, fs 2 (↑q) (↑(c k)) (x k)) = ↑(∏ k ∈ range 3, if k = ↑l then K1 … ↑p ↑q else S3 0 1 (dig 64 (enc a) k) (dig 64 (enc c) k) ↑p ↑q)
  rw [d, d, show (1 : P → ℂ) = fun x => ∏ k : Fin 3, 1 by simp; rfl, ip_prod fun _ _ => 1, prod_range, Complex.ofReal_prod]
  --> ⊢ ∏ k, ∫ (x : ℝ), ↑((if k = l then fun x => 2 * fs 1 (↑p) (↑(a k)) x else fs 2 ↑p ↑(a k)) x * (if k = l then fun x => 2 * fs 1 (↑q) (↑(c k)) x else fs 2 ↑q ↑(c k)) x) * 1 = ∏ i, ↑(if ↑i = ↑l then K1 (10 + dig 64 (enc c) ↑i - dig 64 (enc a) ↑i) ↑p ↑q else S3 0 1 (dig 64 (enc a) ↑i) (dig 64 (enc c) ↑i) ↑p ↑q)
  refine prod_congr rfl fun k _ => ?_
  --> k : Fin 3;  x✝ : k ∈ univ
  --> ⊢ … = ↑(if ↑k = ↑l then K1 (10 + dig 64 (enc c) ↑k - dig 64 (enc a) ↑k) ↑p ↑q else S3 0 1 (dig 64 (enc a) ↑k) (dig 64 (enc c) ↑k) ↑p ↑q)
  simp only [Fin.val_inj]; split_ifs
  --> h✝ : k = l
  --> ⊢ ∫ (x : ℝ), ↑((fun x => 2 * fs 1 (↑p) (↑(a k)) x) x * (fun x => 2 * fs 1 (↑q) (↑(c k)) x) x) * 1 = ↑(K1 … ↑p ↑q)
  · have : c k = (10 + dig 64 (enc c) k - dig 64 (enc a) k : ℕ) - 10 + a k := by
      have := dig_enc ha k; have := dig_enc hc k; have := mem_bx.1 ha k; have := mem_bx.1 hc k; /-> this✝² : ↑(dig 64 (enc a) ↑k) = a k + 32;  this✝¹ : ↑(dig 64 (enc c) ↑k) = c k + 32;  this✝ : -↑3 ≤ a k ∧ a k ≤ ↑3;  this : -↑3 ≤ c k ∧ c k ≤ ↑3 -/ omega
    simp only [mul_one, integral_complex_ofReal, ← K1_eq p.2 q _ (a k), this, Int.cast_add, Int.cast_sub, Int.cast_natCast, Int.cast_ofNat]
  --> h✝ : ¬k = l
  --> ⊢ ∫ (x : ℝ), ↑(fs 2 (↑p) (↑(a k)) x * fs 2 (↑q) (↑(c k)) x) * 1 = ↑(S3 0 1 (dig 64 (enc a) ↑k) (dig 64 (enc c) ↑k) ↑p ↑q)
  · rw [dig_real (bx_mono ha), dig_real (bx_mono hc)]
    --> ⊢ ∫ (x : ℝ), ↑(fs 2 (↑p) (↑(dig 64 (enc a) ↑k) - 32) x * fs 2 (↑q) (↑(dig 64 (enc c) ↑k) - 32) x) * 1 = …
    simpa [u1, ms, dn] using u1_lin (y := 1) (p := p) (q := q) (by simp [np]) (by simp [np]) _ _ 0 1
end A
end
noncomputable section
open MeasureTheory Finset Real Filter Topology Function
open scoped BigOperators
namespace A
open Numerics
/-! # Blocks of eight sites -/
def st (a : ℕ) : Z3 := fun k => dig 2 a 0 + dig 2 a 1 + dig 2 a 2 - 2 * dig 2 a k
lemma dig2 (a k) : dig 2 a k < 2 := Nat.mod_lt _ two_pos
lemma st3 (a) : st a ∈ bx 3 := mem_bx.2 fun k => by
  --> ⊢ -↑3 ≤ st a k ∧ st a k ≤ ↑3
  have := dig2 a 0; have := dig2 a 1; have := dig2 a 2; have := dig2 a k; unfold st; /-> this✝² : dig 2 a 0 < 2;  this✝¹ : dig 2 a 1 < 2;  this✝ : dig 2 a 2 < 2;  this : dig 2 a ↑k < 2  ⊢ -↑3 ≤ ↑(dig 2 a 0) + ↑(dig 2 a 1) + ↑(dig 2 a 2) - 2 * ↑(dig 2 a ↑k) ∧ ↑(dig 2 a 0) + ↑(dig 2 a 1) + ↑(dig 2 a 2) - 2 * ↑(dig 2 a ↑k) ≤ ↑3 -/ omega
lemma site_eq (a) : site a = enc (st a) := by
  have := dig2 a 0; have := dig2 a 1; have := dig2 a 2; simp [site, sum3, enc, st]; omega
variable {n : ℕ}
def subE : Ix n × Fin 8 ≃ Ix (n * 2) := ((Equiv.refl _).prodCongr (@finFunctionFinEquiv 2 3).symm).trans
  ((Equiv.arrowProdEquivProdArrow ..).symm.trans (.piCongrRight fun _ => finProdFinEquiv))
lemma pos_sub (b : Ix n) (a) : pos (subE (b, a)) = st a + (pos b + pos b) := by
  have this (k) : (subE (b, a) k : ℕ) = dig 2 a k + 2 * b k := rfl
  ext k; simp only [pos, st, this, Pi.add_apply, Fin.val_zero, Fin.val_one, Fin.val_two]; /-> k : Fin 3  ⊢ ↑(dig 2 (↑a) 0 + 2 * ↑(b 0)) + ↑(dig 2 (↑a) 1 + 2 * ↑(b 1)) + ↑(dig 2 (↑a) 2 + 2 * ↑(b 2)) - 2 * ↑(dig 2 ↑a ↑k + 2 * ↑(b k)) = ↑(dig 2 (↑a) 0) + ↑(dig 2 (↑a) 1) + ↑(dig 2 (↑a) 2) - 2 * ↑(dig 2 ↑a ↑k) + (↑↑(b 0) + ↑↑(b 1) + ↑↑(b 2) - 2 * ↑↑(b k) + (↑↑(b 0) + ↑↑(b 1) + ↑↑(b 2) - 2 * ↑↑(b k))) -/ omega
def smp : (Ix n → Fin 256) ≃ Sample (n * 2) := (Equiv.piCongrRight fun _ => (@finFunctionFinEquiv 2 8).symm).trans ((Equiv.curry ..).symm.trans (subE.arrowCongr (.refl _)))
lemma sum_smp {M} [AddCommMonoid M] (k : Ix n → Fin 256) (f : ℕ → Z3 → M) : ∑ a, f (smp k a) (pos a) = ∑ b, ∑ a ∈ range 8, f (dig 2 (k b) a) (st a + (pos b + pos b)) := by
  have this (p) : (smp k p : ℕ) = dig 2 (k (subE.symm p).1) (subE.symm p).2 := rfl
  simp only [← subE.sum_comp, Fintype.sum_prod_type, sum_range, pos_sub, this, Equiv.symm_apply_apply]
variable [FF]
lemma wf_add (i a R x) : wf i (a + R) x = wf i a (x - pt R) := by simp [wf, fs_sub, pt]
lemma ip_shift (w i j a c R) : ip w (wf i (a + R)) (wf j (c + R)) = ip (fun x => w (x + pt R)) (wf i a) (wf j c) := by
  rw [ip, ← integral_add_right_eq_self _ (pt R)]; /-> ⊢ ∫ (x : P), ↑(wf i (a + R) (x + pt R) * wf j (c + R) (x + pt R)) * w (x + pt R) ∂volume = … -/ simp only [wf_add, add_sub_cancel_right, ip]
lemma pw_add (q x y) : pw q (x + y) = pw q x * pw q y := by simp [pw, ee_add]
def p2 (q : P) (R : Z3) := pw q (pt (R + R))
lemma ip_pw (q i j a c R) : ip (pw q) (wf i (a + (R + R))) (wf j (c + (R + R))) = ip (pw q) (wf i a) (wf j c) * p2 q R := by
  rw [ip_shift]; /-> ⊢ ip (fun x => pw q (x + pt (R + R))) (wf i a) (wf j c) = ip (pw q) (wf i a) (wf j c) * p2 q R -/ simp only [ip, pw_add, ← mul_assoc, integral_mul_const, p2]
lemma rp_p2 (z w q a b) : rp (z * p2 q a) (w * p2 q b) = rp z (w * p2 q (b - a)) := by
  simp only [rp, p2, pw, pt_add, pt_sub, dotProduct_add, dotProduct_sub, ee_add, ee_sub, star_mul, star_star]; /-> ⊢ (z * (ee (q ⬝ᵥ pt a) * ee (q ⬝ᵥ pt a)) * (star (ee (q ⬝ᵥ pt b)) * star (ee (q ⬝ᵥ pt b)) * star w)).re = (z * (ee (q ⬝ᵥ pt a) * star (ee (q ⬝ᵥ pt b)) * (ee (q ⬝ᵥ pt a) * star (ee (q ⬝ᵥ pt b))) * star w)).re -/ ring_nf
@[simp] lemma p2_zero (q) : p2 q 0 = 1 := by simp [p2, pw]
lemma kin_shift (i j a c R) : kin1 (wf i (a + R)) (wf j (c + R)) = kin1 (wf i a) (wf j c) := by
  sc; rw [ip, ← integral_add_right_eq_self _ (pt R)]; /-> x✝¹ : Fin 3;  x✝ : x✝¹ ∈ univ  ⊢ (∫ (x : P), ↑(pd1 x✝¹ (wf i (a + R)) (x + pt R) * pd1 x✝¹ (wf j (c + R)) (x + pt R)) * 1 (x + pt R) ∂volume).re = (ip 1 (pd1 x✝¹ (wf i a)) (pd1 x✝¹ (wf j c))).re -/ simp [ip, pd1, funext (wf_add _ _ R), fderiv_comp_sub]
def wo (b : Z3) (o : ℕ) := wf (o / 8) (st (o % 8) + (b + b))
def gb (k t : ℕ) (b : Z3) (r : Fin 10) (x : P) := ∑ o : Fin NO, √(Psc k t) * Cd k t o r * wo b o x
def FA (y a : ℕ) := FT y (st (a % NO % 8)) (st (a / NO % 8)) (a % NO / 8) (a / NO / 8)
lemma NO_bd : 8 ≤ NO ∧ NO ≤ 24 := by have := f_spline.2.2.2.1; have := f_spline.2.2.2.2.1; unfold NO; /-> this✝ : 0 < NW;  this : NW ≤ 3  ⊢ 8 ≤ 8 * NW ∧ 8 * NW ≤ 24 -/ omega
lemma sum_NO {M} [AddCommMonoid M] (f : ℕ → ℕ → M) : ∑ i : Fin NO, ∑ j : Fin NO, f i j = ∑ a ∈ range (NO * NO), f (a % NO) (a / NO) := by
  rw [sum_dm, sum_comm]; /-> ⊢ ∑ y, ∑ x, f ↑x ↑y = ∑ j ∈ range NO, ∑ i ∈ range NO, f i j -/ simp only [sum_range]
lemma Psc_nn (k : Fin 256) {t} (h : t < 2) : 0 ≤ Psc k t := div_nonneg (Nat.cast_nonneg _) (f_occ k k.2 t h).1.le
lemma gb_dec (k : Fin 256) {t} (h : t < 2) (b) : Dec (gb k t b) (fun o : Fin NO => wo b o) fun i j => PP k t (i + NO * j) := by
  have := dec_of (w := fun o : Fin NO => wo b o) (fun o => wf_c1 _ _) fun (r : Fin 10) (o : Fin NO) => √(Psc k t) * Cd k t o r
  --> this : Dec (fun r x => ∑ i, √(Psc (↑k) t) * Cd (↑k) t ↑i ↑r * wo b (↑i) x) (fun o => wo b ↑o) fun i j => ∑ r, √(Psc (↑k) t) * Cd (↑k) t ↑i ↑r * (√(Psc (↑k) t) * Cd (↑k) t ↑j ↑r)
  have e (x y : ℝ) : √(Psc k t) * x * (√(Psc k t) * y) = Psc k t * (x * y) := by rw [mul_mul_mul_comm, mul_self_sqrt (Psc_nn k h)]
  simp only [e, ← mul_sum] at this
  --> this : Dec … (fun o => wo b ↑o) fun i j => Psc (↑k) t * ∑ i_1, Cd (↑k) t ↑i ↑i_1 * Cd (↑k) t ↑j ↑i_1
  simp only [PP, P0, sum_range, Nat.add_mul_mod_self_left, Nat.add_mul_div_left _ _ (Nat.zero_lt_of_lt NO_bd.1), Nat.mod_eq_of_lt (Fin.is_lt _), Nat.div_eq_of_lt (Fin.is_lt _), zero_add]
  --> ⊢ Dec (gb (↑k) t b) (fun o => wo b ↑o) fun i j => Psc (↑k) t * ∑ i_1, Cd (↑k) t ↑i ↑i_1 * Cd (↑k) t ↑j ↑i_1
  exact this
lemma gb_c1 (k t b r) : C1 (gb k t b r) := .sum _ _ fun _ => wf_c1 ..
lemma gb_bil (k : Fin 256) {t} (h : t < 2) (b) {β} (e : Bil β) : ∑ r, β (gb k t b r) (gb k t b r) = ∑ a ∈ range (NO * NO), PP k t a * β (wo b (a % NO)) (wo b (a / NO)) := by
  rw [(gb_dec k h b).2.2 β e, sum_NO fun i j => PP k t (i + NO * j) * β (wo b i) (wo b j)]; /-> ⊢ ∑ a ∈ range (NO * NO), PP (↑k) t (a % NO + NO * (a / NO)) * β (wo b (a % NO)) (wo b (a / NO)) = … -/ simp only [Nat.mod_add_div]
lemma gb_ip (k : Fin 256) {t} (h : t < 2) (b) {w} (e : Continuous w) : ∑ r, ip w (gb k t b r) (gb k t b r) = ∑ a ∈ range (NO * NO), PP k t a * ip w (wo b (a % NO)) (wo b (a / NO)) := by
  apply Complex.ext
  --> ⊢ (∑ r, …).re = (∑ a ∈ range (NO * NO), …).re
  · simpa using gb_bil k h b (bil_re e)
  --> ⊢ (∑ r, …).im = (∑ a ∈ range (NO * NO), …).im
  · simpa using gb_bil k h b (bil_im e)
lemma FT1 (a c i j w) : FT 1 a c i j w = ip w (wf i a) (wf j c) := if_neg one_ne_zero
lemma gb_tr (k : Fin 256) {t} (h : t < 2) (b) : ∑ r, ip 1 (gb k t b r) (gb k t b r) = ((Zt k + 1 - t) / 2 : ℕ) := by
  have e (a c i j) := SS_eq (bx_mono (st3 a)) (bx_mono (st3 c)) 1 i j
  --> e : ∀ (a c i j : ℕ), FT 1 (st a) (st c) i j 1 = ↑(SS 1 (enc (st a)) (enc (st c)) i j)
  simp only [FT1, Pi.one_def] at e
  --> e : ∀ (a c i j : ℕ), ip (fun x => 1) (wf i (st a)) (wf j (st c)) = ↑(SS 1 (enc (st a)) (enc (st c)) i j)
  simp only [gb_ip k h b continuous_one, wo, ip_shift, Pi.one_apply, e, ← site_eq, ← MS.eq_1]; norm_cast
  --> ⊢ ∑ i ∈ range (NO * NO), PP (↑k) t i * MS i = ↑((Zt ↑k + 1 - t) / 2)
  simp only [PP, mul_assoc, ← mul_sum]; /-> ⊢ Psc (↑k) t * ∑ i ∈ range (NO * NO), P0 (↑k) t i * MS i = ↑((Zt ↑k + 1 - t) / 2) -/ rw [← Ptr, Psc, div_mul_cancel₀ _ (f_occ k k.2 t h).1.ne']
def rB (k y : ℕ) (w : P → ℂ) := ∑ a ∈ range (na y), ch k y a * FA y a w
def cB (y : ℕ) (w : P → ℂ) := ∑ a ∈ range (na y), cm y a * FA y a w
lemma lin_bc (y) (c : ℕ → ℝ) : BC fun q => ∑ a ∈ range (na y), c a * FA y a (pw q) := .sum _ fun _ => (BC.const _).mul (FT_bc ..)
lemma rB0 (k w) : rB k 0 w = -∑ a ∈ range 8, (dig 2 k a + 1 : ℝ) * w (pt (st a)) := by
  rw [← sum_neg_distrib]; refine sum_congr rfl fun a h => ?_
  --> a : ℕ;  h : a ∈ range 8  ⊢ ↑(ch k 0 a) * FA 0 a w = -(↑(↑(dig 2 k a) + 1) * w (pt (st a)))
  rw [mem_range] at h; simp [ch, FA, FT, Nat.mod_eq_of_lt h, Nat.mod_eq_of_lt (h.trans_le NO_bd.1)]; /-> h : a < 8  ⊢ (-1 + -↑(dig 2 k a)) * w (pt (st a)) = -((↑(dig 2 k a) + 1) * w (pt (st a))) -/ ring
def den (k : ℕ) (b : Z3) (x : P) := ∑ p : Fin 2 × Fin 10, gb k p.1 b p.2 x * gb k p.1 b p.2 x
lemma den_cc (k b) : CC (den k b) := by
  unfold den; /-> ⊢ CC fun x => ∑ p, gb k (↑p.1) b p.2 x * gb k (↑p.1) b p.2 x -/ simpa using CC.sum univ 1 fun p : Fin 2 × Fin 10 => (gb_c1 k p.1 b p.2).cc.mul (gb_c1 k p.1 b p.2).cc.1
lemma den_nn (k b x) : 0 ≤ den k b x := sum_nonneg fun _ _ => mul_self_nonneg _
lemma den_int (k b) {w : P → ℂ} (h : Continuous w) : ∫ x, den k b x * w x = ∑ r, ip w (gb k 0 b r) (gb k 0 b r) + ∑ r, ip w (gb k 1 b r) (gb k 1 b r) := by
  simp only [den, Complex.ofReal_sum, sum_mul]
  --> ⊢ ∫ (x : P), ∑ i, ↑(gb k (↑i.1) b i.2 x * gb k (↑i.1) b i.2 x) * w x = …
  rw [integral_finset_sum _ fun _ _ => ip_int h (gb_c1 ..).cc (gb_c1 ..).cc, Fintype.sum_prod_type, Fin.sum_univ_two]; /-> ⊢ (∑ y, ∫ (a : P), ↑(gb k (↑(0, y).1) b (0, y).2 a * gb k (↑(0, y).1) b (0, y).2 a) * w a) + ∑ y, ∫ (a : P), ↑(gb k (↑(1, y).1) b (1, y).2 a * gb k (↑(1, y).1) b (1, y).2 a) * w a = … -/ simp only [ip, Fin.val_zero, Fin.val_one]
lemma rB1 (k : Fin 256) {w} (h : Continuous w) : rB k 1 w = ∫ x, den k 0 x * w x := by
  simp [den_int _ _ h, gb_ip k _ _ h, rB, na, ch, FA, FT1, wo, add_mul, sum_add_distrib]
lemma den_pw (k : Fin 256) (b q) : ∫ x, den k b x * pw q x = rB k 1 (pw q) * p2 q b := by
  simp [den_int _ _ (pw_c q), gb_ip k _ _ (pw_c q), rB, na, ch, FA, FT1, wo, ip_pw, add_mul, sum_mul, mul_assoc, sum_add_distrib]
lemma den_mass (k : Fin 256) (b) : ∫ x, den k b x = Zt k := by
  have := den_int k b continuous_one
  --> this : ∫ (x : P), ↑(den (↑k) b x) * 1 x = ∑ r, ip 1 (gb (↑k) 0 b r) (gb (↑k) 0 b r) + ∑ r, ip 1 (gb (↑k) 1 b r) (gb (↑k) 1 b r)
  simp only [gb_tr k two_pos, gb_tr k one_lt_two, Pi.one_apply, mul_one, integral_complex_ofReal, ← Nat.cast_add, show (Zt k + 1 - 0) / 2 + (Zt k + 1 - 1) / 2 = Zt k by omega] at this
  --> this : ↑(∫ (x : P), den (↑k) b x) = ↑(Zt ↑k)
  exact_mod_cast this
lemma Zt_le (k) : (Zt k : ℝ) ≤ 16 := by norm_cast; /-> ⊢ Zt k ≤ 16 -/ exact (sum_le_sum (g := fun _ => 2) fun _ _ => dig2 ..).trans (by simp)
lemma st_le (a k) : |pt (st a) k| ≤ 3 := by unfold pt; /-> ⊢ |↑(st a k)| ≤ 3 -/ exact_mod_cast abs_le.2 (mem_bx.1 (st3 a) k)
lemma den_sup {k b x} (h : den k b x ≠ 0) (i) : |(x - pt (b + b)) i| ≤ 7 := by
  contrapose! h
  --> h : 7 < |(x - pt (b + b)) i|  ⊢ den k b x = 0
  have this (o) : wo b o x = 0 := by
    rw [wo, wf_add]; refine sum_eq_zero fun p _ => mul_eq_zero_of_right _ (prod_eq_zero (mem_univ i) (fs_zero p.2 ?_))
    --> p : Fin UP;  x✝ : p ∈ univ  ⊢ 3.4 ≤ |(x - pt (b + b)) i - ↑(st (o % 8) i)|
    have := st_le (o % 8) i; rw [pt] at this; grw [← abs_sub_abs_le_abs_sub]; /-> this : |↑(st (o % 8) i)| ≤ 3  ⊢ 3.4 ≤ |(x - pt (b + b)) i| - |↑(st (o % 8) i)| -/ linarith
  simp [den, gb, this]
lemma den_le (k : Fin 256) (b x) : den k b x ≤ 1e80 * env (x - pt (b + b)) := by
  by_cases h : den k b x = 0; rw [h]; /-> h : den (↑k) b x = 0  ⊢ 0 ≤ 1e80 * env (x - pt (b + b)) -/ exact (mul_pos (by norm_num) (env_pos _)).le
  --> h : ¬den (↑k) b x = 0
  have e : (1 / 3) ^ 21 ≤ env (x - pt (b + b)) := by
    grw [show 1 / 3 ≤ exp (-1) by linarith [exp_neg_one_gt_d9]]
    --> ⊢ rexp (-1) ^ 21 ≤ env (x - pt (b + b))
    simp only [env, Fin.prod_univ_three, ← exp_add, ← exp_nat_mul, exp_le_exp]; push_cast; /-> ⊢ 21 * -1 ≤ -|(x - pt (b + b)) 0| + -|(x - pt (b + b)) 1| + -|(x - pt (b + b)) 2| -/ linarith [den_sup h 0, den_sup h 1, den_sup h 2]
  have f (p : Fin UP) (a x) : |fs 2 p a x| ≤ 1000000 * 7 ^ 2 := by
    rcases le_total 3.4 |x - a| with h | h; /-> h : 3.4 ≤ |x - a| -/ norm_num [fs_zero p.2 h]
    --> h : |x - a| ≤ 3.4
    grw [← (f_spline.2.2.2.2.2 p p.2).2.1, fs, tp, abs_sum_le_sum_abs, sum_mul]; refine sum_le_sum fun j hj => ?_
    --> j : ℕ;  hj : j ∈ range 42  ⊢ |fc (↑p) j * max (x - (kx j + a)) 0 ^ 2| ≤ |fc (↑p) j| * 7 ^ 2
    rw [abs_mul, abs_pow, abs_of_nonneg (le_max_right (x - (kx j + a)) 0)]; gcongr
    --> ⊢ max (x - (kx j + a)) 0 ≤ 7
    exact max_le (by linarith [abs_le.1 h, abs_le.1 (f_spline.2.1 j (mem_range.1 hj))]) (by norm_num)
  have w (o : Fin NO) : |wo b o x| ≤ (1e31 : ℝ) := by
    rw [wo, wf]; refine (abs_sum_le_sum_abs ..).trans ((sum_le_sum (g := fun _ => (1e30 / 2 : ℝ)) fun p _ => ?_).trans ?_)
    --> p : Fin UP;  x✝ : p ∈ univ
    --> ⊢ |wc (↑p) (↑o / 8) * ∏ k, fs 2 (↑p) (↑((st (↑o % 8) + (b + b)) k)) (x k)| ≤ 1e30 / 2
    · simp only [Fin.prod_univ_three, abs_mul]
      --> ⊢ |wc (↑p) (↑o / 8)| * (|fs 2 (↑p) (↑((st (↑o % 8) + (b + b)) 0)) (x 0)| * |fs 2 (↑p) (↑((st (↑o % 8) + (b + b)) 1)) (x 1)| * |fs 2 (↑p) (↑((st (↑o % 8) + (b + b)) 2)) (x 2)|) ≤ 1e30 / 2
      grw [f, f, f, (f_spline.2.2.2.2.2 p p.2).2.2 _ (Nat.div_lt_of_lt_mul o.2)]; /-> ⊢ 1000000 * (1000000 * 7 ^ 2 * (1000000 * 7 ^ 2) * (1000000 * 7 ^ 2)) ≤ 1e30 / 2 -/ norm_num
    --> ⊢ ∑ i, 1e30 / 2 ≤ 1e31
    · grw [Fin.sum_const, nsmul_eq_mul, f_spline.2.2.1]; /-> ⊢ ↑16 * (1e30 / 2) ≤ 1e31 -/ norm_num
  have g (t : Fin 2) : ∑ r, gb k t b r x * gb k t b r x ≤ 1e66 := by
    rw [(gb_dec k t.2 b).2.2 (fun f g => f x * g x) fun _ _ _ _ _ _ => by simp only [sum_mul_sum]; sc; sc; /-> x✝⁹ : Type;  x✝⁸ : Fintype x✝⁹;  x✝⁷ : x✝⁹ → P → ℝ;  x✝⁶ x✝⁵ : x✝⁹ → ℝ;  x✝⁴ : ∀ (i : x✝⁹), C1 (x✝⁷ i);  x✝³ : x✝⁹;  x✝² : x✝³ ∈ univ;  x✝¹ : x✝⁹;  x✝ : x✝¹ ∈ univ  ⊢ x✝⁶ x✝³ * x✝⁷ x✝³ x * (x✝⁵ x✝¹ * x✝⁷ x✝¹ x) = x✝⁶ x✝³ * x✝⁵ x✝¹ * (x✝⁷ x✝³ x * x✝⁷ x✝¹ x) -/ ring]
    --> ⊢ ∑ i, ∑ j, (fun i j => PP (↑k) (↑t) (↑i + NO * ↑j)) i j * ((fun o => wo b ↑o) i x * (fun o => wo b ↑o) j x) ≤ 1e66
    refine (sum_le_sum fun i _ => sum_le_sum (g := fun _ => 2 * (1e31 * 1e31)) fun j _ => (le_abs_self _).trans ?_).trans ?_
    --> i : Fin NO;  x✝¹ : i ∈ univ;  j : Fin NO;  x✝ : j ∈ univ  ⊢ |…| ≤ 2 * (1e31 * 1e31)
    · simp only [abs_mul]; /-> ⊢ |PP (↑k) (↑t) (↑i + NO * ↑j)| * (|wo b (↑i) x| * |wo b (↑j) x|) ≤ 2 * (1e31 * 1e31) -/ grw [w, w, (f_occ k k.2 t t.2).2.1 _ (by nlinarith only [i.2, j.2])]
    --> ⊢ ∑ i, ∑ i, 2 * (1e31 * 1e31) ≤ 1e66
    · simp only [Fin.sum_const, nsmul_eq_mul]; have := NO_bd.2; rify at this; grw [this, this]; /-> this : ↑NO ≤ 24  ⊢ 24 * (24 * (2 * (1e31 * 1e31))) ≤ 1e66 -/ norm_num
  rw [den, Fintype.sum_prod_type, Fin.sum_univ_two]; /-> ⊢ ∑ y, gb (↑k) (↑(0, y).1) b (0, y).2 x * gb (↑k) (↑(0, y).1) b (0, y).2 x + ∑ y, gb (↑k) (↑(1, y).1) b (1, y).2 x * gb (↑k) (↑(1, y).1) b (1, y).2 x ≤ 1e80 * env (x - pt (b + b)) -/ linarith only [g 0, g 1, e]
def rT (k : ℕ) (w : P → ℂ) := rB k 0 w + rB k 1 w
lemma rB_le (k : Fin 256) {y} (hy : y ∈ range 2) {w C} (h : Continuous w) (e : ∀ x : P, (∀ i, |x i| ≤ 7) → ‖w x‖ ≤ C) : ‖rB k y w‖ ≤ 16 * C := by
  have := (norm_nonneg _).trans (e 0 (by simp))
  --> this : 0 ≤ C
  grw [← Zt_le k]; rw [mem_range] at hy; interval_cases y
  --> hy : 0 < 2  ⊢ ‖rB (↑k) 0 w‖ ≤ ↑(Zt ↑k) * C
  · rw [rB0, norm_neg, Zt, Nat.cast_sum, sum_mul]
    --> ⊢ ‖∑ a ∈ range 8, ↑(↑(dig 2 (↑k) a) + 1) * w (pt (st a))‖ ≤ ∑ i ∈ range 8, ↑(dig 2 (↑k) i + 1) * C
    exact norm_sum_le_of_le _ fun a _ => norm_mul_le_of_le (by norm_cast) (e _ fun i => by linarith [st_le a i])
  --> hy : 1 < 2  ⊢ ‖rB (↑k) 1 w‖ ≤ ↑(Zt ↑k) * C
  · rw [rB1 k h, ← den_mass k 0, ← integral_mul_const]
    --> ⊢ ‖∫ (x : P), ↑(den (↑k) 0 x) * w x‖ ≤ ∫ (a : P), den (↑k) 0 a * C
    refine norm_integral_le_of_norm_le ((den_cc ..).int.mul_const _) (.of_forall fun x => ?_)
    --> x : P  ⊢ ‖↑(den (↑k) 0 x) * w x‖ ≤ den (↑k) 0 x * C
    by_cases z : den k 0 x = 0; /-> z : den (↑k) 0 x = 0 -/ simp [z]
    --> z : ¬den (↑k) 0 x = 0
    exact norm_mul_le_of_le (by simp [abs_of_nonneg, den_nn]) (e x (by simpa using den_sup z))
lemma rT_le (k : Fin 256) {w C} (h : Continuous w) (e : ∀ x : P, (∀ i, |x i| ≤ 7) → ‖w x‖ ≤ C) : ‖rT k w‖ ≤ 32 * C := by
  grw [rT, norm_add_le, rB_le k (by simp) h e, rB_le k (by simp) h e]; /-> ⊢ 16 * C + 16 * C ≤ 32 * C -/ linarith
lemma rT_lin (k : Fin 256) (w v : P → ℂ) (c : ℂ) (h : Continuous w := by fun_prop) (e : Continuous v := by fun_prop) : rT k (fun x => w x - c * v x) = rT k w - c * rT k v := by
  have i {w : P → ℂ} (h : Continuous w) : Integrable fun x => den k 0 x * w x :=
    ((Complex.continuous_ofReal.comp (den_cc ..).1).mul h).integrable_of_hasCompactSupport ((den_cc ..).2.comp_left Complex.ofReal_zero).mul_right
  simp (disch := fun_prop) only [rT, rB0, rB1, mul_sub, mul_left_comm _ c, integral_sub (i h) ((i e).const_mul c), integral_const_mul, sum_sub_distrib, ← mul_sum]; /-> ⊢ -(∑ x ∈ range 8, ↑(↑(dig 2 (↑k) x) + 1) * w (pt (st x)) - c * ∑ i ∈ range 8, ↑(↑(dig 2 (↑k) i) + 1) * v (pt (st i))) + ((∫ (a : P), ↑(den (↑k) 0 a) * w a) - c * ∫ (a : P), ↑(den (↑k) 0 a) * v a) = (-∑ a ∈ range 8, ↑(↑(dig 2 (↑k) a) + 1) * w (pt (st a)) + ∫ (a : P), ↑(den (↑k) 0 a) * w a) - c * (-∑ a ∈ range 8, ↑(↑(dig 2 (↑k) a) + 1) * v (pt (st a)) + ∫ (a : P), ↑(den (↑k) 0 a) * v a) -/ ring
lemma rT_one (k : Fin 256) : rT k (fun _ => 1) = 0 := by
  simp only [rT, rB0, rB1 k continuous_const, mul_one, integral_complex_ofReal, den_mass]; /-> ⊢ -∑ x ∈ range 8, ↑(↑(dig 2 (↑k) x) + 1) + ↑↑(Zt ↑k) = 0 -/ simp [Zt]
lemma dot_le (q) {x : P} (h : ∀ i, |x i| ≤ 7) : (q ⬝ᵥ x) ^ 2 ≤ nsq q * (3 * 7 ^ 2) := (sum_mul_sq_le_sq_mul_sq ..).trans (mul_le_mul_of_nonneg_left (nsq_le h) (nsq_nn q))
lemma rp_norm (z) : rp z z = ‖z‖ ^ 2 := by rw [rp_eq, Complex.sq_norm]; /-> ⊢ z.re * z.re + z.im * z.im = Complex.normSq z -/ rfl
lemma rT_q1 (k : Fin 256) (q) : rp (rT k (pw q)) (rT k (pw q)) ≤ 150528 * nsq q := by
  have := rT_le k (w := fun x => pw q x - 1 * 1) (by fun_prop) fun x h => le_trans (by
    --> x : P;  h : ∀ (i : Fin 3), |x i| ≤ 7  ⊢ ‖pw q x - 1 * 1‖ ≤ |q ⬝ᵥ x|
    simpa [pw, ee, mul_comm] using @norm_exp_I_mul_ofReal_sub_one_le (q ⬝ᵥ x)) (abs_le_sqrt (dot_le q h))
  --> this : ‖rT ↑k fun x => pw q x - 1 * 1‖ ≤ 32 * √(nsq q * (3 * 7 ^ 2))
  rw [rT_lin k _ (fun _ => 1) 1, rT_one, mul_zero, sub_zero] at this
  --> this : ‖rT (↑k) (pw q)‖ ≤ 32 * √(nsq q * (3 * 7 ^ 2))
  grw [rp_norm, this, mul_pow, sq_sqrt] <;> linarith [nsq_nn q]
lemma cB_eq (y w) : cB y w = (256⁻¹ : ℝ) * ∑ k : Fin 256, rB k y w := by
  simp only [rB, cB, cm, sum_range (n := 256)]; rw [sum_comm]; push_cast; simp only [mul_sum, sum_div, sum_mul]; sc; sc; /-> x✝² : x✝³ ∈ range (na y);  x✝¹ : Fin 256;  x✝ : x✝¹ ∈ univ  ⊢ ↑(ch (↑x✝¹) y x✝³) / 256 * FA y x✝³ w = 256⁻¹ * (↑(ch (↑x✝¹) y x✝³) * FA y x✝³ w) -/ ring
def cT (w : P → ℂ) := cB 0 w + cB 1 w
lemma cT_eq (w) : cT w = (256⁻¹ : ℝ) * ∑ k : Fin 256, rT k w := by simp only [cT, rT, cB_eq, sum_add_distrib, mul_add]
lemma cT_le {w C} (h : Continuous w) (e : ∀ x : P, (∀ i, |x i| ≤ 7) → ‖w x‖ ≤ C) : ‖cT w‖ ≤ 32 * C := by
  grw [cT_eq, norm_mul, norm_sum_le_of_le _ fun k _ => rT_le k h e]; /-> ⊢ ‖↑256⁻¹‖ * ∑ b, 32 * C ≤ 32 * C -/ simp
lemma cT_q2 (q) : rp (cT (pw q)) (cT (pw q)) ≤ nsq q * (2e-9 + 1e9 * nsq q) := by
  have t (z : ℂ) (h : ‖z.exp‖ = 1) : ‖z.exp - 1 - z‖ ≤ 3 * ‖z‖ ^ 2 := by
    rcases le_total ‖z‖ 1 with k | k
    --> k : ‖z‖ ≤ 1
    · linarith [Complex.norm_exp_sub_one_sub_id_le k, sq_nonneg ‖z‖]
    --> k : 1 ≤ ‖z‖
    · grw [norm_sub_le, norm_sub_le, h, norm_one]; /-> ⊢ 1 + 1 + ‖z‖ ≤ 3 * ‖z‖ ^ 2 -/ nlinarith
  have := cT_le (w := fun x => pw q x - 1 * 1 - (q 0 * .I) * x 0 - (q 1 * .I) * x 1 - (q 2 * .I) * x 2) (C := 3 * (nsq q * (3 * 7 ^ 2))) (by fun_prop) fun x h => by
    --> x : P;  h : ∀ (i : Fin 3), |x i| ≤ 7
    --> ⊢ ‖pw q x - 1 * 1 - ↑(q 0) * Complex.I * ↑(x 0) - ↑(q 1) * Complex.I * ↑(x 1) - ↑(q 2) * Complex.I * ↑(x 2)‖ ≤ 3 * (nsq q * (3 * 7 ^ 2))
    grw [← dot_le q h]; refine le_of_eq_of_le (congrArg _ ?_) ((t _ (ee_norm (q ⬝ᵥ x))).trans (by simp))
    --> ⊢ … = Complex.exp (↑(q ⬝ᵥ x) * Complex.I) - 1 - ↑(q ⬝ᵥ x) * Complex.I
    simp only [pw, ee, dotProduct, Fin.sum_univ_three]; push_cast; /-> ⊢ Complex.exp ((↑(q 0) * ↑(x 0) + ↑(q 1) * ↑(x 1) + ↑(q 2) * ↑(x 2)) * Complex.I) - 1 * 1 - ↑(q 0) * Complex.I * ↑(x 0) - ↑(q 1) * Complex.I * ↑(x 1) - ↑(q 2) * Complex.I * ↑(x 2) = Complex.exp ((↑(q 0) * ↑(x 0) + ↑(q 1) * ↑(x 1) + ↑(q 2) * ↑(x 2)) * Complex.I) - 1 - (↑(q 0) * ↑(x 0) + ↑(q 1) * ↑(x 1) + ↑(q 2) * ↑(x 2)) * Complex.I -/ ring
  --> this : ‖cT fun x => pw q x - 1 * 1 - ↑(q 0) * Complex.I * ↑(x 0) - ↑(q 1) * Complex.I * ↑(x 1) - ↑(q 2) * Complex.I * ↑(x 2)‖ ≤ 32 * (3 * (nsq q * (3 * 7 ^ 2)))
  have l (w v : P → ℂ) (c : ℂ) (h : Continuous w) (e : Continuous v) : cT (fun x => w x - c * v x) = cT w - c * cT v := by
    simp only [cT_eq, rT_lin _ w v c h e, sum_sub_distrib, ← mul_sum]; /-> ⊢ ↑256⁻¹ * (∑ x, rT (↑x) w - c * ∑ i, rT (↑i) v) = ↑256⁻¹ * ∑ x, rT (↑x) w - c * (↑256⁻¹ * ∑ i, rT (↑i) v) -/ ring
  obtain ⟨d, d1, d2⟩ : ∃ d : P, nsq d ≤ 1e-9 ∧ ∀ i, cT (fun x => x i) = d i := by
    refine ⟨_, ((sum_range _).symm.trans_le f_dip).trans (by norm_num), fun i => ?_⟩
    --> i : Fin 3
    --> ⊢ (cT fun x => ↑(x i)) = ↑(∑ y ∈ range 2, ∑ a ∈ range (na y), cm y a * SD (↑i) y (site (a % NO % 8)) (site (a / NO % 8)) (a % NO / 8) (a / NO / 8))
    simp [cT, cB, sum_range_succ _ 1, FA, SD_eq (bx_mono (st3 _)) (bx_mono (st3 _)), site_eq]
  simp (disch := fun_prop) only [l, d2, show cT (fun _ => 1) = 0 by simp [cT_eq, rT_one]] at this
  --> this : ‖cT (pw q) - 1 * 0 - ↑(q 0) * Complex.I * ↑(d 0) - ↑(q 1) * Complex.I * ↑(d 1) - ↑(q 2) * Complex.I * ↑(d 2)‖ ≤ 32 * (3 * (nsq q * (3 * 7 ^ 2)))
  have a : ‖cT (pw q)‖ ≤ 32 * (3 * (nsq q * (3 * 7 ^ 2))) + |q ⬝ᵥ d| := by
    refine le_of_eq_of_le (congrArg _ ?_) (norm_add_le_of_le this (a₂ := (q ⬝ᵥ d : ℝ) * Complex.I) (by simp))
    --> ⊢ cT (pw q) = cT (pw q) - 1 * 0 - ↑(q 0) * Complex.I * ↑(d 0) - ↑(q 1) * Complex.I * ↑(d 1) - ↑(q 2) * Complex.I * ↑(d 2) + ↑(q ⬝ᵥ d) * Complex.I
    simp only [dotProduct, Fin.sum_univ_three]; push_cast; /-> ⊢ cT (pw q) = … + (↑(q 0) * ↑(d 0) + ↑(q 1) * ↑(d 1) + ↑(q 2) * ↑(d 2)) * Complex.I -/ ring
  have b : |q ⬝ᵥ d| ^ 2 ≤ nsq q * 1e-9 := (sq_abs _).trans_le ((sum_mul_sq_le_sq_mul_sq ..).trans (mul_le_mul_of_nonneg_left d1 (nsq_nn q)))
  grw [rp_norm, a]; /-> ⊢ (32 * (3 * (nsq q * (3 * 7 ^ 2))) + |q ⬝ᵥ d|) ^ 2 ≤ nsq q * (2e-9 + 1e9 * nsq q) -/ linarith only [b, sq_nonneg (14112 * nsq q - |q ⬝ᵥ d|), sq_nonneg (nsq q)]
lemma rB_meas (k : Fin 256) {y} (hy : y ∈ range 2) : ∃ (μ : Measure P) (f : P → ℝ), SFinite μ ∧ Integrable f μ ∧ ∫ x, |f x| ∂μ = Zt k ∧
    (∀ x, f x ≠ 0 → ∀ i, |x i| ≤ 7) ∧ ∀ q, rB k y (pw q) = ∫ x, f x * pw q x ∂μ := by
  rw [mem_range] at hy; interval_cases y
  --> hy : 0 < 2
  --> ⊢ ∃ μ f, SFinite μ ∧ Integrable f μ ∧ ∫ (x : P), |f x| ∂μ = ↑(Zt ↑k) ∧ … ∧ ∀ (q : P), rB (↑k) 0 (pw q) = ∫ (x : P), ↑(f x) * pw q x ∂μ
  · let f : B P := -∏ i, co i (ind (-7) 7)
    have e (a) : f (pt (st a)) = -1 := by
      simp only [f, neg_ap, prod_ap, co_ap, ind_ap]; /-> ⊢ (-∏ i, if -7 ≤ pt (st a) i ∧ pt (st a) i < 7 then 1 else 0) = -1 -/ rw [prod_eq_one fun i _ => if_pos (by have := st_le a i; /-> i : Fin 3;  x✝ : i ∈ univ;  this : |pt (st a) i| ≤ 3  ⊢ -7 ≤ pt (st a) i ∧ pt (st a) i < 7 -/ grind)]
    let μ := ∑ a ∈ range 8, (dig 2 k a + 1 : NNReal) • Measure.dirac (pt (st a))
    have i {E : Type} [NormedAddCommGroup E] [NormedSpace ℝ E] [CompleteSpace E] (g : P → E) : ∫ x, g x ∂μ = ∑ a ∈ range 8, (dig 2 k a + 1 : ℝ) • g (pt (st a)) := by
      rw [integral_finset_sum_measure fun _ _ => (integrable_dirac (by simp)).smul_measure_nnreal]; /-> ⊢ ∑ i ∈ range 8, ∫ (a : P), g a ∂(↑(dig 2 (↑k) i) + 1) • Measure.dirac (pt (st i)) = … -/ simp [NNReal.smul_def]
    refine ⟨μ, f, inferInstance, f.int _, by simp [i, e, Zt], fun x h i => ?_, by simp [i, e, rB0]⟩
    --> x : P;  h : f x ≠ 0;  i : Fin 3  ⊢ |x i| ≤ 7
    simp [f, prod_eq_zero_iff, ind_ap] at h; /-> h : ∀ (x_1 : Fin 3), -7 ≤ x x_1 ∧ x x_1 < 7 -/ exact abs_le.2 ⟨(h i).1, (h i).2.le⟩
  --> hy : 1 < 2
  --> ⊢ ∃ μ f, SFinite μ ∧ Integrable f μ ∧ ∫ (x : P), |f x| ∂μ = ↑(Zt ↑k) ∧ … ∧ ∀ (q : P), rB (↑k) 1 (pw q) = ∫ (x : P), ↑(f x) * pw q x ∂μ
  · exact ⟨volume, den k 0, inferInstance, (den_cc ..).int, by simp [abs_of_nonneg, den_nn, den_mass], fun x h => by simpa using den_sup h, fun q => rB1 k (pw_c q)⟩
lemma BL_le (k l : Fin 256) {y z t} (hy : y ∈ range 2) (hz : z ∈ range 2) (ht : t ∈ range UT) {R C} (h : ∀ x : P, (∀ i, |x i| ≤ 14) → |gs (ua t) ((2 : ℝ) • pt R + x)| ≤ C) :
    |BL t (fun q => rB k y (pw q)) (fun q => rB l z (pw q)) R| ≤ 256 * C := by
  obtain ⟨μ, f, _, a1, a2, a3, a4⟩ := rB_meas k hy; obtain ⟨ν, g, _, b1, b2, b3, b4⟩ := rB_meas l hz
  --> μ : Measure P;  f : P → ℝ;  left✝¹ : SFinite μ;  a1 : Integrable f μ
  --> a2 : ∫ (x : P), |f x| ∂μ = ↑(Zt ↑k);  a3 : ∀ (x : P), f x ≠ 0 → ∀ (i : Fin 3), |x i| ≤ 7
  --> a4 : ∀ (q : P), rB (↑k) y (pw q) = ∫ (x : P), ↑(f x) * pw q x ∂μ;  ν : Measure P;  g : P → ℝ
  --> left✝ : SFinite ν;  b1 : Integrable g ν;  b2 : ∫ (x : P), |g x| ∂ν = ↑(Zt ↑l)
  --> b3 : ∀ (x : P), g x ≠ 0 → ∀ (i : Fin 3), |x i| ≤ 7
  --> b4 : ∀ (q : P), rB (↑l) z (pw q) = ∫ (x : P), ↑(g x) * pw q x ∂ν
  have e (q) : rp (∫ x, f x * pw q x ∂μ) ((∫ x, g x * pw q x ∂ν) * pw q (pt (R + R))) = (∫ p, (f p.1 * g p.2 : ℝ) * pw q ((2 : ℝ) • pt R + (p.2 - p.1)) ∂μ.prod ν).re := by
    rw [rp_comm, rp, mul_comm, ← integral_mul_const, Complex.star_def, ← integral_conj, ← integral_prod_mul]; congr 2; ext; simp [pw, two_smul, pt_add, ee_sub, ee_add]; /-> x✝ : P × P  ⊢ ↑(f x✝.1) * (starRingEnd ℂ) (ee (q ⬝ᵥ x✝.1)) * (↑(g x✝.2) * ee (q ⬝ᵥ x✝.2) * (ee (q ⬝ᵥ pt R) * ee (q ⬝ᵥ pt R))) = ↑(f x✝.1) * ↑(g x✝.2) * (ee (q ⬝ᵥ pt R) * ee (q ⬝ᵥ pt R) * (ee (q ⬝ᵥ x✝.2) * (starRingEnd ℂ) (ee (q ⬝ᵥ x✝.1)))) -/ ring
  simp only [BL, a4, b4, e]; rw [((rep_gs (ut ht).1).fub (a1.mul_prod b1) (by fun_prop)).2.2]
  --> ⊢ |∫ (x : P × P), gs (ua t) (2 • pt R + (x.2 - x.1)) * (f x.1 * g x.2) ∂μ.prod ν| ≤ 256 * C
  refine (norm_integral_le_of_norm_le (G := ℝ) ((a1.abs.mul_prod b1.abs).mul_const C) (.of_forall fun p => ?_)).trans ?_
  --> p : P × P  ⊢ ‖gs (ua t) (2 • pt R + (p.2 - p.1)) * (f p.1 * g p.2)‖ ≤ |f p.1| * |g p.2| * C
  · by_cases u : f p.1 = 0; /-> u : f p.1 = 0 -/ simp [u]
    --> u : ¬f p.1 = 0
    by_cases v : g p.2 = 0; /-> v : g p.2 = 0 -/ simp [v]
    --> v : ¬g p.2 = 0
    grw [norm_eq_abs, abs_mul, abs_mul, h (p.2 - p.1) fun i => (abs_sub ..).trans (by linarith [a3 _ u i, b3 _ v i]), mul_comm]
  --> ⊢ ∫ (x : P × P), |f x.1| * |g x.2| * C ∂μ.prod ν ≤ 256 * C
  · have := (abs_nonneg _).trans (h 0 (by simp))
    --> this : 0 ≤ C
    rw [integral_mul_const, integral_prod_mul (|f ·|) (|g ·|), a2, b2]; grw [Zt_le, Zt_le]; /-> ⊢ 16 * 16 * C ≤ 256 * C -/ norm_num
lemma Rep.h {K k F G} (r : Rep K k) (h : BC F) (l : BC G) : HI (fun q => k q * A.rp (F q) (G q)) (∫ q, k q * A.rp (F q) (G q)) := ⟨r.rp h l, rfl⟩
lemma BL_hi {t F G} (ht : t ∈ range UT) (h : BC F) (l : BC G) (R) : HI (fun q => gh (ua t) q * rp (F q) (G q * p2 q R)) (BL t F G R) := (rep_gs (ut ht).1).h h (l.mul (.pw _))
lemma BL_lin {ι : Type} {t} (ht : t ∈ range UT) (s u : Finset ι) (c d : ι → ℝ) {F G : ι → P → ℂ} (h : ∀ i, BC (F i)) (l : ∀ i, BC (G i)) (R) :
    BL t (fun q => ∑ a ∈ s, c a * F a q) (fun q => ∑ a ∈ u, d a * G a q) R = ∑ a ∈ s, c a * ∑ b ∈ u, d b * BL t (F a) (G b) R := by
  have := HI.sum s fun a _ => (HI.sum u fun b _ => (BL_hi ht (h a) (l b) R).mul (d b)).mul (c a)
  --> this : HI (fun q => ∑ i ∈ s, c i * ∑ i_1 ∈ u, d i_1 * (gh (ua t) q * rp (F i q) (G i_1 q * p2 q R))) (∑ i ∈ s, c i * ∑ i_1 ∈ u, d i_1 * BL t (F i) (G i_1) R)
  rw [← this.2]
  --> ⊢ … = ∫ (q : P), (fun q => ∑ i ∈ s, c i * ∑ i_1 ∈ u, d i_1 * (gh (ua t) q * rp (F i q) (G i_1 q * p2 q R))) q
  refine integral_congr_ae (.of_forall fun q => ?_)
  --> q : P
  --> ⊢ (fun q => gh (ua t) q * rp ((fun q => ∑ a ∈ s, ↑(c a) * F a q) q) ((fun q => ∑ a ∈ u, ↑(d a) * G a q) q * pw q (pt (R + R)))) q = …
  simp only [sum_mul, rp_sum2, mul_assoc, rp_mul, rp_mul', mul_sum, p2]; sc; sc; /-> x✝³ : ι;  x✝² : x✝³ ∈ s;  x✝¹ : ι;  x✝ : x✝¹ ∈ u  ⊢ gh (ua t) q * (d x✝¹ * (c x✝³ * rp (F x✝³ q) (G x✝¹ q * pw q (pt (R + R))))) = c x✝³ * (d x✝¹ * (gh (ua t) q * rp (F x✝³ q) (G x✝¹ q * pw q (pt (R + R))))) -/ ring
lemma TQ_eq {y z} (hy : y ∈ range 2) (hz : z ∈ range 2) (m) (c d : ℕ → ℝ) : ∑ a ∈ range (na y), c a * ∑ b ∈ range (na z), d b * TQ m y z a b =
    Qs m (y + z) (fun q => ∑ a ∈ range (na y), c a * FA y a (pw q)) fun q => ∑ a ∈ range (na z), d a * FA z a (pw q) := by
  have s7 (a) : st a ∈ bx 7 := bx_mono (st3 a)
  trans ∑ a ∈ range (na y), c a * ∑ b ∈ range (na z), d b * Qs m (y + z) (fun q => FA y a (pw q)) fun q => FA z b (pw q)
  --> ⊢ … = ∑ a ∈ range (na y), c a * ∑ b ∈ range (na z), d b * Qs m (y + z) (fun q => FA y a (pw q)) fun q => FA z b (pw q)
  · refine sum_congr rfl fun a ha => congrArg _ (sum_congr rfl fun b hb => congrArg _ ?_)
    --> a : ℕ;  ha : a ∈ range (na y);  b : ℕ;  hb : b ∈ range (na z)
    --> ⊢ TQ m y z a b = Qs m (y + z) (fun q => FA y a (pw q)) fun q => FA z b (pw q)
    rw [TQ, if_pos ⟨mem_range.1 ha, mem_range.1 hb⟩]
    --> ⊢ (if y = 1 ∧ z = 1 then Q8 m m OO a b else Q1 m y z (site (a % NO % 8)) (site (a / NO % 8)) (site (b % NO % 8)) (site (b / NO % 8)) (a % NO / 8) (a / NO / 8) (b % NO / 8) (b / NO / 8)) = …
    simp only [Q8, site_eq, OO_eq, ad_enc (st3 _) (zero_bx 0), add_zero, Q7_eq (st3 _) (s7 _) (st3 _) (s7 _), Q1_eq (st3 _) (s7 _) (st3 _) (s7 _), FA, ite_eq_right_iff]
    --> ⊢ y = 1 ∧ z = 1 → (Qs m 2 (fun q => FT 1 (st (a % NO % 8)) (st (a / NO % 8)) (a % NO / 8) (a / NO / 8) (pw q)) fun q => FT 1 (st (b % NO % 8)) (st (b / NO % 8)) (b % NO / 8) (b / NO / 8) (pw q)) = Qs m (y + z) (fun q => FT y (st (a % NO % 8)) (st (a / NO % 8)) (a % NO / 8) (a / NO / 8) (pw q)) fun q => FT z (st (b % NO % 8)) (st (b / NO % 8)) (b % NO / 8) (b / NO / 8) (pw q)
    rintro ⟨rfl, rfl⟩; /-> hy : 1 ∈ range 2;  ha : a ∈ range (na 1);  hz : 1 ∈ range 2;  hb : b ∈ range (na 1)  ⊢ … = Qs m (1 + 1) (fun q => FT 1 (st (a % NO % 8)) (st (a / NO % 8)) (a % NO / 8) (a / NO / 8) (pw q)) fun q => FT 1 (st (b % NO % 8)) (st (b / NO % 8)) (b % NO / 8) (b / NO / 8) (pw q) -/ rfl
  --> ⊢ (∑ a ∈ range (na y), c a * ∑ b ∈ range (na z), d b * Qs m (y + z) (fun q => FA y a (pw q)) fun q => FA z b (pw q)) = …
  have e (t ht) := @BL_lin _ _ t ht (range (na y)) (range (na z)) c d (fun a q => FA y a (pw q)) (fun a q => FA z a (pw q)) (fun _ => FT_bc ..) fun _ => FT_bc ..
  --> e : ∀ t ∈ range UT, ∀ (R : Z3), BL t (fun q => ∑ a ∈ range (na y), ↑(c a) * FA y a (pw q)) (fun q => ∑ a ∈ range (na z), ↑(d a) * FA z a (pw q)) R = ∑ a ∈ range (na y), c a * ∑ b ∈ range (na z), d b * BL t (fun q => FA y a (pw q)) (fun q => FA z b (pw q)) R
  simp +contextual only [Qs, e, mul_sum, sum_comm (t := range UT) (s := range (na _)), sum_comm (s := Fintype.piFinset _)]; sc; sc; sc; sc; /-> x✝⁶ : x✝⁷ ∈ range UT;  x✝⁴ : x✝⁵ ∈ range (na y);  x✝² : x✝³ ∈ range (na z);  x✝¹ : Fin 3 → ℤ;  x✝ : x✝¹ ∈ Fintype.piFinset fun x => Js x✝⁷ (m % 3)  ⊢ c x✝⁵ * (d x✝³ * (cf m (y + z) x✝⁷ * BL x✝⁷ (fun q => FA y x✝⁵ (pw q)) (fun q => FA z x✝³ (pw q)) x✝¹)) = cf m (y + z) x✝⁷ * (c x✝⁵ * (d x✝³ * BL x✝⁷ (fun q => FA y x✝⁵ (pw q)) (fun q => FA z x✝³ (pw q)) x✝¹)) -/ ring
lemma Qs0 {m} (h : m % 3 = 0) (e F G) : Qs m e F G = ∑ t ∈ range UT, cf m e t * BL t F G 0 := by
  simp only [Qs, h, show ∀ t, Js t 0 = {0} by simp [Js, KK], Fintype.piFinset_singleton fun _ : Fin 3 => (0 : ℤ), sum_singleton, Pi.zero_def]
def XF (T : ℕ → ℕ → ℝ) (u v : ℕ → ℝ) := ∑ a ∈ range (NO * NO), ∑ b ∈ range (NO * NO), u (a % NO + NO * (b % NO)) * v (a / NO + NO * (b / NO)) * T a b
def FX (R : Z3) (a : ℕ) (q : P) := ip (pw q) (wo 0 (a % NO)) (wo R (a / NO))
def XI (R : Z3) := XF fun a b => Qs 3 2 (FX R a) (FX R b)
def kk (m e : ℕ) (q : P) := ∑ t ∈ range UT, cf m e t * gh (ua t) q
def xq (k s l t : ℕ) (a b : Z3) (q : P) := ∑ r, ∑ u, rp (ip (pw q) (gb k s a r) (gb l t b u)) (ip (pw q) (gb k s a r) (gb l t b u))
lemma HI.eq {k l a} (h : HI k a) (e : ∀ q, l q = k q) : HI l a := funext e ▸ h
lemma xq_hi (k l : Fin 256) {s t} (hs : s < 2) (ht : t < 2) (a b) : HI (fun q => kk 3 2 q * xq k s l t a b q) (XI (b - a) (PP k s) (PP l t)) := by
  have c (i) : BC (FX (b - a) i) := .ip (wf_c1 ..).cc (wf_c1 ..).cc
  simp only [XI, XF, Qs0 (m := 3) rfl]
  --> ⊢ HI … (∑ x ∈ range (NO * NO), ∑ x_1 ∈ range (NO * NO), PP (↑k) s (x % NO + NO * (x_1 % NO)) * PP (↑l) t (x / NO + NO * (x_1 / NO)) * ∑ t ∈ range UT, cf 3 2 t * BL t (FX (b - a) x) (FX (b - a) x_1) 0)
  refine (HI.sum _ fun i _ => HI.sum _ fun j _ => (HI.sum _ fun t h => (BL_hi h (c i) (c j) 0).mul _).mul _).eq fun q => ?_
  --> q : P
  --> ⊢ kk 3 2 q * xq (↑k) s (↑l) t a b q = ∑ i ∈ range (NO * NO), ∑ i_1 ∈ range (NO * NO), PP (↑k) s (i % NO + NO * (i_1 % NO)) * PP (↑l) t (i / NO + NO * (i_1 / NO)) * ∑ i_2 ∈ range UT, cf 3 2 i_2 * (gh (ua i_2) q * rp (FX (b - a) i q) (FX (b - a) i_1 q * p2 q 0))
  have e (i j) : ip (pw q) (wo a i) (wo b j) = ip (pw q) (wo 0 i) (wo (b - a) j) * p2 q a := by simp only [wo, ← ip_pw]; /-> ⊢ ip (pw q) (wf (i / 8) (st (i % 8) + (a + a))) (wf (j / 8) (st (j % 8) + (b + b))) = ip (pw q) (wf (i / 8) (st (i % 8) + (0 + 0) + (a + a))) (wf (j / 8) (st (j % 8) + (b - a + (b - a)) + (a + a))) -/ ring_nf
  simp only [xq, (gb_dec k hs a).xc (gb_dec l ht b), e, rp_p2, sub_self, p2_zero, mul_one, ← mul_assoc (cf ..), ← sum_mul, ← kk.eq_1, mul_left_comm _ (kk ..), ← mul_sum]
  --> ⊢ kk 3 2 q * ∑ x, ∑ x_1, PP (↑k) s (↑x + NO * ↑x_1) * ∑ x_2, ∑ x_3, PP (↑l) t (↑x_2 + NO * ↑x_3) * rp (ip (pw q) (wo 0 ↑x) (wo (b - a) ↑x_2)) (ip (pw q) (wo 0 ↑x_1) (wo (b - a) ↑x_3)) = kk 3 2 q * ∑ i ∈ range (NO * NO), ∑ i_1 ∈ range (NO * NO), … * rp (FX (b - a) i q) (FX (b - a) i_1 q)
  refine congrArg _ ?_
  --> ⊢ ∑ x, ∑ x_1, PP (↑k) s (↑x + NO * ↑x_1) * ∑ x_2, ∑ x_3, PP (↑l) t (↑x_2 + NO * ↑x_3) * rp (ip (pw q) (wo 0 ↑x) (wo (b - a) ↑x_2)) (ip (pw q) (wo 0 ↑x_1) (wo (b - a) ↑x_3)) = ∑ i ∈ range (NO * NO), ∑ i_1 ∈ range (NO * NO), PP (↑k) s (i % NO + NO * (i_1 % NO)) * PP (↑l) t (i / NO + NO * (i_1 / NO)) * rp (FX (b - a) i q) (FX (b - a) i_1 q)
  let T (i j u v) := PP k s (i + NO * u) * PP l t (j + NO * v) * rp (ip (pw q) (wo 0 i) (wo (b - a) j)) (ip (pw q) (wo 0 u) (wo (b - a) v))
  refine .trans ?_ (sum_NO fun i j => ∑ b ∈ range (NO * NO), T i j (b % NO) (b / NO))
  --> ⊢ … = ∑ i, ∑ j, ∑ b ∈ range (NO * NO), T (↑i) (↑j) (b % NO) (b / NO)
  simp only [← sum_NO (T _ _), mul_sum]; sc; rw [sum_comm]; /-> x✝¹ : Fin NO;  x✝ : x✝¹ ∈ univ  ⊢ ∑ y, ∑ x, ∑ i, PP (↑k) s (↑x✝¹ + NO * ↑x) * (PP (↑l) t (↑y + NO * ↑i) * rp (ip (pw q) (wo 0 ↑x✝¹) (wo (b - a) ↑y)) (ip (pw q) (wo 0 ↑x) (wo (b - a) ↑i))) = ∑ x, ∑ i, ∑ j, T ↑x✝¹ ↑x ↑i ↑j -/ simp only [T, mul_assoc]
lemma Q8_eq {R} (h : R ∈ bx 2) (j a b) : Q8 j 3 (enc (R + R)) a b = Qs 3 2 (FX R a) (FX R b) := by
  have r : R + R ∈ bx 4 := add_bx h h
  unfold FX; /-> ⊢ Q8 j 3 (enc (R + R)) a b = Qs 3 2 (fun q => ip (pw q) (wo 0 (a % NO)) (wo R (a / NO))) fun q => ip (pw q) (wo 0 (b % NO)) (wo R (b / NO)) -/ simp only [Q8, site_eq, ad_enc (st3 _) r, Q7_eq (st3 _) (add_bx (st3 _) r) (st3 _) (add_bx (st3 _) r), FT1, wo, add_zero]
lemma EX_eq (k s) : EX k s = XI 0 (PP k s) (PP k s) := sum_congr rfl fun a ha => sum_congr rfl fun b hb => congrArg _ (by
  --> ⊢ TQ 3 1 1 a b = (fun a b => Qs 3 2 (FX 0 a) (FX 0 b)) a b
  simp [TQ, na, mem_range.1 ha, mem_range.1 hb, ← Q8_eq (zero_bx 2) 3, OO_eq])
lemma gram {J} [Fintype J] (e : J → Z3 × ℕ) (h : Injective e) (m : ∀ j, e j ∈ Lam n ×ˢ range NW) : Pauli fun j => wf (e j).2 (e j).1 := fun v => by
  --> ⊢ (ip 1 (fun x => ∑ r, v r * (fun j => wf (e j).2 (e j).1) r x) fun x => ∑ r, v r * (fun j => wf (e j).2 (e j).1) r x).re ≤ ∑ r, v r * v r
  classical
  have a := conv_psd one_lt_two (fun R i j => (if R = 0 ∧ i = j then 1 else 0) - (ip 1 (wf i 0) (wf j R)).re) (fun i _ j _ => ⟨fun R k => by
    --> i : ℕ;  x✝¹ : i < dim 1;  j : ℕ;  x✝ : j < dim 1;  R : Z3;  k : R ∉ bx 12
    --> ⊢ |(fun x => (if x = 0 ∧ i = j then 1 else 0) - (ip 1 (wf i 0) (wf j x)).re) R| ≤ 1e-11 * env (pt R)
    obtain ⟨l, e⟩ := out_bx k
    --> h : Injective e✝;  m : ∀ (j : J), e✝ j ∈ Lam n ×ˢ range NW;  l : Fin 3;  e : ↑12 + 1 ≤ |pt R l|
    have z {x : P} {a : Z3} (i) (h : 3.4 ≤ |x l - a l|) : wf i a x = 0 := sum_eq_zero fun p _ => mul_eq_zero_of_right _ (prod_eq_zero (mem_univ l) (fs_zero p.2 h))
    have z (x) : wf i 0 x * wf j R x = 0 := mul_eq_zero.2 (.imp (z i) (z j) (by simp [pt] at e ⊢; clear * - e; /-> e : 12 + 1 ≤ |↑(R l)|;  x : P  ⊢ 3.4 ≤ |x l| ∨ 3.4 ≤ |x l - ↑(R l)| -/ grind))
    have := env_pos (pt R); simp [ip_one, z, show R ≠ 0 from fun e => k (e ▸ zero_bx _)]; /-> this : 0 < env (pt R)  ⊢ 0 ≤ 1e-11 * env (pt R) -/ positivity,
    fun R k _ => by simp [AA, enc_OO k, ← FT1, SS_eq (zero_bx _) k, ← OO_eq]⟩) n fun a => ∑ j, if e j = a then v j else 0
  --> a : ∑ c ∈ Lam n ×ˢ range (dim 1), (∑ b ∈ Lam n ×ˢ range (dim 1), HZ 1 (b.1 - c.1) c.2 b.2 * ∑ j, if e j = b then v j else 0) ^ 2 ≤ ∑ a ∈ Lam n ×ˢ range (dim 1), ∑ b ∈ Lam n ×ˢ range (dim 1), (∑ j, if e j = a then v j else 0) * ((if b.1 - a.1 = 0 ∧ a.2 = b.2 then 1 else 0) - (ip 1 (wf a.2 0) (wf b.2 (b.1 - a.1))).re) * ∑ j, if e j = b then v j else 0
  have b (f : Z3 × ℕ → ℝ) : ∑ a ∈ Lam n ×ˢ range (dim 1), (∑ j, if e j = a then v j else 0) * f a = ∑ j, v j * f (e j) := by
    simp only [sum_mul]; rw [sum_comm]; /-> ⊢ ∑ y, ∑ x ∈ Lam n ×ˢ range (dim 1), (if e y = x then v y else 0) * f x = ∑ j, v j * f (e j) -/ simp [dim, m, -mem_product]
  have c (i j a b) : ip 1 (wf i 0) (wf j (b - a)) = ip 1 (wf i a) (wf j b) := by simpa [Pi.one_def] using (ip_shift 1 i j 0 (b - a) a).symm
  have i (a b : Z3 × ℕ) : b.1 - a.1 = 0 ∧ a.2 = b.2 ↔ a = b := by rw [sub_eq_zero, eq_comm, Prod.ext_iff]
  have a := (sum_nonneg fun _ _ => sq_nonneg _).trans a
  --> a : 0 ≤ ∑ a ∈ Lam n ×ˢ range (dim 1), ∑ b ∈ Lam n ×ˢ range (dim 1), (∑ j, if e j = a then v j else 0) * ((if b.1 - a.1 = 0 ∧ a.2 = b.2 then 1 else 0) - (ip 1 (wf a.2 0) (wf b.2 (b.1 - a.1))).re) * ∑ j, if e j = b then v j else 0
  simp only [mul_assoc, mul_comm (_ - _ : ℝ), ← mul_sum, b] at a
  --> a : 0 ≤ ∑ j, v j * ∑ j_1, v j_1 * ((if (e j_1).1 - (e j).1 = 0 ∧ (e j).2 = (e j_1).2 then 1 else 0) - (ip 1 (wf (e j).2 0) (wf (e j_1).2 ((e j_1).1 - (e j).1))).re)
  simp only [c, i, h.eq_iff, mul_sub, sum_sub_distrib] at a
  --> a : 0 ≤ (∑ x, v x * ∑ x_1, v x_1 * if x = x_1 then 1 else 0) - ∑ x, v x * ∑ x_1, v x_1 * (ip 1 (wf (e x).2 (e x).1) (wf (e x_1).2 (e x_1).1)).re
  rw [show (ip 1 _ _).re = _ from bil_re continuous_one J _ v v fun _ => wf_c1 ..]; /-> ⊢ ∑ i, ∑ j, v i * v j * (fun f g => (ip 1 f g).re) (wf (e i).2 (e i).1) (wf (e j).2 (e j).1) ≤ ∑ r, v r * v r -/ simpa [mul_sum, mul_assoc] using a
lemma gb_pauli (k : Ix n → Fin 256) (t : Ix n → ℕ) (h : ∀ b, t b < 2) : Pauli fun p : Ix n × Fin 10 => gb (k p.1) (t p.1) (pos p.1) p.2 := fun v => by
  --> ⊢ (ip 1 (fun x => ∑ r, v r * (fun p => gb (↑(k p.1)) (t p.1) (pos p.1) p.2) r x) fun x => ∑ r, v r * (fun p => gb (↑(k p.1)) (t p.1) (pos p.1) p.2) r x).re ≤ ∑ r, v r * v r
  have := gram (fun p : Ix n × Fin NO => (pos (subE (p.1, ⟨p.2 % 8, by omega⟩)), p.2 / 8)) (fun a b e => by
    --> a b : Ix n × Fin NO
    --> e : (fun p => (pos (subE (p.1, ⟨↑p.2 % 8, ⋯⟩)), ↑p.2 / 8)) a = (fun p => (pos (subE (p.1, ⟨↑p.2 % 8, ⋯⟩)), ↑p.2 / 8)) b
    --> ⊢ a = b
    simp only [Prod.ext_iff, pos_inj.eq_iff, Equiv.apply_eq_iff_eq, Fin.ext_iff] at e ⊢; /-> e : (a.1 = b.1 ∧ ↑a.2 % 8 = ↑b.2 % 8) ∧ ↑a.2 / 8 = ↑b.2 / 8  ⊢ a.1 = b.1 ∧ ↑a.2 = ↑b.2 -/ exact ⟨e.1.1, by omega⟩)
    (fun p => mem_product.2 ⟨pos_mem _, mem_range.2 (Nat.div_lt_of_lt_mul p.2.2)⟩) fun p => ∑ r, v (p.1, r) * (√(Psc (k p.1) (t p.1)) * Cd (k p.1) (t p.1) p.2 r)
  refine le_of_eq_of_le ?_ (this.trans ?_)
  · simp only [Fintype.sum_prod_type, pos_sub, gb, wo, mul_sum, sum_mul, mul_assoc, sum_comm (γ := Fin 10) (α := Fin NO)]
  --> ⊢ ∑ r, (∑ r_1, v (r.1, r_1) * (√(Psc (↑(k r.1)) (t r.1)) * Cd (↑(k r.1)) (t r.1) ↑r.2 ↑r_1)) * ∑ r_1, v (r.1, r_1) * (√(Psc (↑(k r.1)) (t r.1)) * Cd (↑(k r.1)) (t r.1) ↑r.2 ↑r_1) ≤ ∑ r, v r * v r
  simp only [Fintype.sum_prod_type]; refine sum_le_sum fun b _ => ?_
  --> b : Ix n;  x✝ : b ∈ univ
  --> ⊢ ∑ x, (∑ x_1, v (b, x_1) * (√(Psc (↑(k b)) (t b)) * Cd (↑(k b)) (t b) ↑x ↑x_1)) * ∑ x_1, v (b, x_1) * (√(Psc (↑(k b)) (t b)) * Cd (↑(k b)) (t b) ↑x ↑x_1) ≤ ∑ y, v (b, y) * v (b, y)
  have := (f_occ _ (k b).2 _ (h b)).2.2 fun r => v (b, .ofNat 10 r)
  --> this : 0 ≤ ∑ i ∈ range 10, ∑ j ∈ range 10, v (b, Fin.ofNat 10 i) * (fun r q => (if r = q then 1 else 0) - Psc (↑(k b)) (t b) * ∑ o ∈ range NO, Cd (↑(k b)) (t b) o r * Cd (↑(k b)) (t b) o q) i j * v (b, Fin.ofNat 10 j)
  simp only [sum_range, Fin.ofNat_val_eq_self, Fin.val_inj, mul_sub, sub_mul, sum_sub_distrib, sub_nonneg] at this
  --> this : ∑ x, ∑ x_1, v (b, x) * (Psc (↑(k b)) (t b) * ∑ i, Cd (↑(k b)) (t b) ↑i ↑x * Cd (↑(k b)) (t b) ↑i ↑x_1) * v (b, x_1) ≤ ∑ x, ∑ x_1, (v (b, x) * if x = x_1 then 1 else 0) * v (b, x_1)
  refine le_of_eq_of_le ?_ (this.trans (by simp))
  --> ⊢ … = ∑ x, ∑ x_1, v (b, x) * (Psc (↑(k b)) (t b) * ∑ i, Cd (↑(k b)) (t b) ↑i ↑x * Cd (↑(k b)) (t b) ↑i ↑x_1) * v (b, x_1)
  simp only [sum_mul_sum]; simp only [mul_sum, sum_mul, sum_comm (γ := Fin 10) (α := Fin NO)]; sc; sc; sc; ring_nf; rw [sq_sqrt (Psc_nn _ (h b))]; /-> x✝⁵ : Fin NO;  x✝⁴ : x✝⁵ ∈ univ;  x✝³ : Fin 10;  x✝² : x✝³ ∈ univ;  x✝¹ : Fin 10;  x✝ : x✝¹ ∈ univ  ⊢ v (b, x✝³) * Psc (↑(k b)) (t b) * Cd (↑(k b)) (t b) ↑x✝⁵ ↑x✝³ * v (b, x✝¹) * Cd (↑(k b)) (t b) ↑x✝⁵ ↑x✝¹ = v (b, x✝³) * Cd (↑(k b)) (t b) ↑x✝⁵ ↑x✝³ * v (b, x✝¹) * Cd (↑(k b)) (t b) ↑x✝⁵ ↑x✝¹ * Psc (↑(k b)) (t b) -/ ring
end A
end
noncomputable section
open MeasureTheory Finset Real Filter Topology Function
open scoped BigOperators
namespace A
open Numerics
/-! # The upper bound -/
variable {n : ℕ} [FF]
lemma um0 : 0 < um 0 := f_ukern.2.2.2.2.2.2.2.1 0 (by simp)
def KS (e : ℕ) (x : P) := ∑ t ∈ range UT, ck e t * gs (ua t) x
def Ke (e : ℕ) (q : P) := ∑ t ∈ range UT, ck e t * gh (ua t) q + Wh (um 0) q
lemma Ke_rep (e) : Rep (fun x => KS e x + Wk 0 (um 0) (nsq x)) (Ke e) := (Rep.sum _ fun _ h => (rep_gs (ut h).1).mul _).add (rep_W um0)
lemma kern {M} (hM : 1e60 ≤ M) (x) : Wk (um 0) 1e60 (nsq x) ≤ KS 2 x ∧ (1 ≤ nsq x → Wk (um 0) M (nsq x) ≤ KS 0 x) ∧ KS 1 x ≤ Wk (um 0) M (nsq x) := by
  obtain ⟨-, j, m, -, -, -, a, -, -, b, c, d, -⟩ := f_ukern
  --> j : UJ < UT;  m : um 0 ≤ 1;  a : ua UJ ≤ um 0 ^ 2;  b : 1 ≤ rr NG
  --> c : rexp ((ua UJ - um 0 ^ 2) * rr NG ^ 2) ≤ ck 0 UJ;  d : ks 1 (rr NG) ≤ 0
  have m1 : um 0 ≤ 1e60 := m.trans (by norm_num)
  have lo {r} (h : r ^ 2 ≤ nsq x) : KS 1 x ≤ ks 1 r * exp (ua UJ * (r ^ 2 - nsq x)) := by
    rw [ks, sum_mul]; refine sum_le_sum fun t ht => ?_
    --> t : ℕ;  ht : t ∈ range UT
    --> ⊢ ck 1 t * gs (ua t) x ≤ ck 1 t * rexp (-ua t * r ^ 2) * rexp (ua UJ * (r ^ 2 - nsq x))
    rw [mul_assoc, ← exp_add]
    --> ⊢ ck 1 t * gs (ua t) x ≤ ck 1 t * rexp (-ua t * r ^ 2 + ua UJ * (r ^ 2 - nsq x))
    rcases mul_nonneg_iff.1 (ut ht).2.2.2.1 with k | k
    --> k : 0 ≤ ck 1 t ∧ 0 ≤ ua t - ua UJ
    · exact mul_le_mul_of_nonneg_left (exp_le_exp.2 (by nlinarith only [k.2, h])) k.1
    --> k : ck 1 t ≤ 0 ∧ ua t - ua UJ ≤ 0
    · exact mul_le_mul_of_nonpos_left (exp_le_exp.2 (by nlinarith only [k.2, h])) k.1
  have hi {r} (h : nsq x ≤ r ^ 2) {e} (k : ∀ t ∈ range UT, 0 ≤ ck e t) : ks e r ≤ KS e x := sum_le_sum fun t ht =>
    mul_le_mul_of_nonneg_left (exp_le_exp.2 (by nlinarith only [(ut ht).1, h])) (k t ht)
  rcases le_or_gt (rr NG ^ 2) (nsq x) with h | h
  --> h : rr NG ^ 2 ≤ nsq x
  · have k {M} (k : um 0 ≤ M) : Wk (um 0) M (nsq x) ≤ KS 0 x := by
      grw [Wk_far um0.le k b h a, c]; /-> ⊢ ck 0 UJ * rexp (-ua UJ * nsq x) ≤ KS 0 x -/ exact single_le_sum (fun t ht => mul_nonneg (ut ht).2.1 (gs_pos (ua t) x).le) (mem_range.2 j)
    refine ⟨(k m1).trans (sum_le_sum fun t ht => mul_le_mul_of_nonneg_right (ut ht).2.2.1 (gs_pos ..).le), fun _ => k (m1.trans hM), ?_⟩
    --> ⊢ KS 1 x ≤ Wk (um 0) M (nsq x)
    grw [lo h, d, zero_mul]; /-> ⊢ 0 ≤ Wk (um 0) M (nsq x) -/ exact Wk_nn (m1.trans hM) _
  --> h : nsq x < rr NG ^ 2
  obtain ⟨i, l, p, q⟩ := locate (rr · ^ 2) (by simp [rr, nsq_nn]) h
  --> i : ℕ;  l : i < NG;  p : rr i ^ 2 ≤ nsq x;  q : nsq x < rr (i + 1) ^ 2
  obtain ⟨u, v, w⟩ := f_ugrid i l
  have r0 : 0 ≤ rr (i + 1) := by unfold rr; positivity
  simp only [W0_eq, ← Wk_sub] at u w
  refine ⟨?_, fun k => ?_, ?_⟩
  · grw [Wk_anti m1 p, ← hi q.le fun t h => (ut h).2.1.trans (ut h).2.2.1, ← u]; norm_num
  · obtain ⟨r, v⟩ := v.resolve_left (by nlinarith only [k, q, r0])
    grw [Wk_up (m1.trans hM) r p, v, hi q.le fun t h => (ut h).2.1]
  · have := Wk_nn (m1.trans hM) (nsq x)
    grw [lo p, w, Wk_anti (by linarith) q.le, Wk_mono _ _ (show 100000 ≤ M by linarith), exp_le_one_iff.2 (mul_nonpos_of_nonneg_of_nonpos (ut (mem_range.2 j)).1.le (sub_nonpos.2 p)), mul_one]
def TB (k : Ix n → Fin 256) (y : ℕ) (q : P) := ∑ b, rB (k b) y (pw q) * p2 q (pos b)
lemma TB_bc (k : Ix n → Fin 256) (y) : BC (TB k y) := .sum _ fun _ => (lin_bc ..).mul (.pw _)
def Hq (k : Ix n → Fin 256) (q : P) := ∑ y ∈ range 2, ∑ z ∈ range 2, Ke (y + z) q * rp (TB k y q) (TB k z q)
lemma Hq_hi (k : Ix n → Fin 256) : HI (Hq k) (∫ q, Hq k q) := ⟨(HI.sum _ fun _ _ => HI.sum _ fun _ _ => (Ke_rep _).h (TB_bc ..) (TB_bc ..)).1, rfl⟩
def SF (n : ℕ) (q : P) := ∑ b : Ix n, p2 q (pos b)
def S2' (n : ℕ) (q : P) := rp (SF n q) (SF n q)
lemma S2_eq (q z w) : ∑ a ∈ Lam n, ∑ b ∈ Lam n, rp z (w * p2 q (b - a)) = S2' n q * rp z w := by
  simp only [← rp_p2, ← rp_sum2, ← mul_sum]; simp only [sum_Lam, ← SF.eq_1]; simp [S2', rp_eq]; /-> ⊢ (z.re * (SF n q).re - z.im * (SF n q).im) * (w.re * (SF n q).re - w.im * (SF n q).im) + (z.re * (SF n q).im + z.im * (SF n q).re) * (w.re * (SF n q).im + w.im * (SF n q).re) = ((SF n q).re * (SF n q).re + (SF n q).im * (SF n q).im) * (z.re * w.re + z.im * w.im) -/ ring
lemma E256 (f : Fin 256 → ℝ) : 𝔼 k, f k = 256⁻¹ * ∑ k, f k := by simp [expect_eq_sum_div_card, inv_mul_eq_div]
def cov (y z : ℕ) (q : P) := 𝔼 k : Fin 256, rp (rB k y (pw q)) (rB k z (pw q)) - rp (cB y (pw q)) (cB z (pw q))
lemma TB_ex (y z q) : 𝔼 k : Ix n → Fin 256, rp (TB k y q) (TB k z q) = S2' n q * rp (cB y (pw q)) (cB z (pw q)) + n ^ 3 * cov y z q := by
  simp only [TB, rp_sum2, rp_p2]
  --> ⊢ 𝔼 k, ∑ x, ∑ x_1, rp (rB (↑(k x)) y (pw q)) (rB (↑(k x_1)) z (pw q) * p2 q (pos x_1 - pos x)) = …
  rw [ex_pair n fun R (k l : Fin 256) => rp (rB k y (pw q)) (rB l z (pw q) * p2 q R)]
  --> ⊢ ∑ a ∈ Lam n, ∑ b ∈ Lam n, 𝔼 k, 𝔼 l, rp (rB (↑k) y (pw q)) (rB (↑l) z (pw q) * p2 q (b - a)) + ↑n ^ 3 * (𝔼 k, rp (rB (↑k) y (pw q)) (rB (↑k) z (pw q) * p2 q 0) - 𝔼 k, 𝔼 l, rp (rB (↑k) y (pw q)) (rB (↑l) z (pw q) * p2 q 0)) = …
  have e (w) : 𝔼 k : Fin 256, 𝔼 l : Fin 256, rp (rB k y (pw q)) (rB l z (pw q) * w) = rp (cB y (pw q)) (cB z (pw q) * w) := by
    simp only [cB_eq, E256, mul_assoc, sum_mul, rp_mul, rp_mul', rp_sum2, ← mul_sum]
  simp only [e]; /-> ⊢ ∑ x ∈ Lam n, ∑ x_1 ∈ Lam n, rp (cB y (pw q)) (cB z (pw q) * p2 q (x_1 - x)) + ↑n ^ 3 * (… - rp (cB y (pw q)) (cB z (pw q) * p2 q 0)) = … -/ simp only [S2_eq, p2_zero, mul_one, cov]
lemma nodes {J} (h : J ≤ UJ) {q} (k : 0 < nsq q) : Wh (um 0) q ≤ ∑ t ∈ range UT, (if t < J then nod t else 0) * gh (ua t) q + Wh (um J) q := by
  obtain ⟨-, j, -, -, -, -, -, a, b, -⟩ := f_ukern
  --> j : UJ < UT;  a : ∀ t < UJ + 1, 0 < um t;  b : ∀ t < UJ, ua t = um t ^ 2
  simp only [ite_mul, zero_mul, ← mem_range, sum_ite_mem, inter_eq_right.2 (range_mono (h.trans j.le))]
  --> ⊢ Wh (um 0) q ≤ ∑ x ∈ range J, nod x * gh (ua x) q + Wh (um J) q
  induction J with
  --> h : 0 ≤ UJ  ⊢ Wh (um 0) q ≤ ∑ x ∈ range 0, nod x * gh (ua x) q + Wh (um 0) q
  | zero => simp
  --> ih : J ≤ UJ → Wh (um 0) q ≤ ∑ x ∈ range J, nod x * gh (ua x) q + Wh (um J) q;  h : J + 1 ≤ UJ
  --> ⊢ Wh (um 0) q ≤ ∑ x ∈ range (J + 1), nod x * gh (ua x) q + Wh (um (J + 1)) q
  | succ J ih => grw [ih (by omega), sum_range_succ, b J h, Wh_node (a J (by omega)) (um (J + 1)) k, add_assoc]; /-> ⊢ ∑ x ∈ range J, nod x * gh (ua x) q + (node (um J) (um (J + 1)) * gh (um J ^ 2) q + Wh (um (J + 1)) q) ≤ ∑ x ∈ range J, nod x * gh (ua x) q + (nod J * gh (um J ^ 2) q + Wh (um (J + 1)) q) -/ rfl
def cs4 (q : P) := ∑ i, (1 - cos (4 * q i))
lemma mean_tail {q} (k : 0 < nsq q) : Wh (um UJm) q * rp (cT (pw q)) (cT (pw q)) ≤ gh (1 / 4) q * (1e-8 + 1e10 * cs4 q) := by
  obtain ⟨j, -, -, b, -, -, -, a, -⟩ := f_ukern
  --> j : UJm ≤ UJ;  b : um UJm ≤ 5e-2;  a : ∀ t < UJ + 1, 0 < um t
  have a := a UJm (by omega)
  --> a : 0 < um UJm
  have c0 : 0 ≤ cs4 q := sum_nonneg fun _ _ => sub_nonneg.2 (cos_le_one _)
  have r0 := rp_nn (cT (pw q))
  --> r0 : 0 ≤ rp (cT (pw q)) (cT (pw q))
  have w : Wh (um UJm) q ≤ gh (1 / 4) q * (exp (-99 * nsq q) / nsq q) := by
    have : √π ^ 3 ≤ 2 * π ^ 2 := by rw [pow_succ, sq_sqrt pi_pos.le]; /-> ⊢ π * √π ≤ 2 * π ^ 2 -/ nlinarith [pi_gt_three, sq_sqrt pi_pos.le, sqrt_nonneg π]
    simp only [Wh, gs, neg_mul]; grw [b, ← this]; norm_num [gh, gs, mul_right_comm 4 π, div_mul_div_comm, ← exp_add]; apply le_of_eq; /-> ⊢ rexp (-(100 * nsq q)) / (√π ^ 3 * nsq q) = rexp (-nsq q + -(99 * nsq q)) / (√π ^ 3 * nsq q) -/ ring_nf
  grw [w, mul_assoc]; refine mul_le_mul_of_nonneg_left ?_ (gh_nn ..)
  --> ⊢ rexp (-99 * nsq q) / nsq q * rp (cT (pw q)) (cT (pw q)) ≤ 1e-8 + 1e10 * cs4 q
  rcases le_total (nsq q) (1 / 2) with h | h
  --> h : nsq q ≤ 1 / 2
  · have : nsq q ≤ cs4 q := sum_le_sum fun i _ => by
      --> i : Fin 3;  x✝ : i ∈ univ  ⊢ q i ^ 2 ≤ 1 - cos (4 * q i)
      grw [cos_le_one_sub_mul_cos_sq (abs_le_of_sq_le_sq (by nlinarith only [h, le_nsq q i, pi_gt_three]) pi_pos.le), pi_le_four]; /-> ⊢ q i ^ 2 ≤ 1 - (1 - 2 / 4 ^ 2 * (4 * q i) ^ 2) -/ linarith [sq_nonneg (q i)]
    grw [cT_q2, exp_le_one_iff.2 (by linarith)]; field_simp; /-> ⊢ 2e-9 + nsq q * 1e9 ≤ 1e-8 + 1e10 * cs4 q -/ linarith
  --> h : 1 / 2 ≤ nsq q
  · have e : exp (-99 * nsq q) ≤ (1 / 2) ^ 49 := by grw [← exp_neg_one_lt_half.le, ← exp_nat_mul, exp_le_exp]; push_cast; /-> ⊢ -99 * nsq q ≤ 49 * -1 -/ linarith
    grw [e, ← h, rp_norm, cT_le (pw_c q) fun _ _ => (ee_norm _).le]; /-> ⊢ (1 / 2) ^ 49 / (1 / 2) * (32 * 1) ^ 2 ≤ 1e-8 + 1e10 * cs4 q -/ linarith
lemma Hq_le {q} (h : 0 < nsq q) : 𝔼 k : Ix n → Fin 256, Hq k q ≤ ∑ y ∈ range 2, ∑ z ∈ range 2, (kk 1 (y + z) q * (S2' n q * rp (cB y (pw q)) (cB z (pw q))) +
    n ^ 3 * (kk 0 (y + z) q * cov y z q)) + (S2' n q * (gh (1 / 4) q * (1e-8 + 1e10 * cs4 q)) + n ^ 3 * (4e-4 * gh (um UJ ^ 2) q)) := by
  obtain ⟨j, -, -, -, b, -, -, a, -⟩ := f_ukern
  --> j : UJm ≤ UJ;  b : um UJ ≤ 1e-3;  a : ∀ t < UJ + 1, 0 < um t
  have a := a UJ (by omega)
  --> a : 0 < um UJ
  have e (u v) : rp (u + v) (u + v) = rp u u + rp u v + rp v u + rp v v := by simp [rp_eq]; /-> ⊢ (u.re + v.re) * (u.re + v.re) + (u.im + v.im) * (u.im + v.im) = u.re * u.re + u.im * u.im + (u.re * v.re + u.im * v.im) + (v.re * u.re + v.im * u.im) + (v.re * v.re + v.im * v.im) -/ ring
  obtain ⟨v, v0, v1, v2⟩ : ∃ v, 0 ≤ v ∧ v ≤ 150528 * nsq q ∧ v = cov 0 0 q + cov 0 1 q + cov 1 0 q + cov 1 1 q := by
    refine ⟨𝔼 k : Fin 256, rp (rT k (pw q)) (rT k (pw q)) - rp (cT (pw q)) (cT (pw q)), ?_, (sub_le_self _ (rp_nn _)).trans (expect_le univ_nonempty fun k _ => rT_q1 k q), ?_⟩
    --> ⊢ 0 ≤ 𝔼 k, rp (rT (↑k) (pw q)) (rT (↑k) (pw q)) - rp (cT (pw q)) (cT (pw q))
    · have := expect_le_expect (s := univ) fun (k : Fin 256) _ => show 2 * rp (rT k (pw q)) (cT (pw q)) ≤ rp (rT k (pw q)) (rT k (pw q)) + rp (cT (pw q)) (cT (pw q)) by
        have := rp_nn (rT k (pw q) - cT (pw q)); simp only [rp_eq, Complex.sub_re, Complex.sub_im] at this ⊢; /-> this : 0 ≤ ((rT (↑k) (pw q)).re - (cT (pw q)).re) * ((rT (↑k) (pw q)).re - (cT (pw q)).re) + ((rT (↑k) (pw q)).im - (cT (pw q)).im) * ((rT (↑k) (pw q)).im - (cT (pw q)).im)  ⊢ 2 * ((rT (↑k) (pw q)).re * (cT (pw q)).re + (rT (↑k) (pw q)).im * (cT (pw q)).im) ≤ (rT (↑k) (pw q)).re * (rT (↑k) (pw q)).re + (rT (↑k) (pw q)).im * (rT (↑k) (pw q)).im + ((cT (pw q)).re * (cT (pw q)).re + (cT (pw q)).im * (cT (pw q)).im) -/ linarith only [this]
      --> this : 𝔼 i, 2 * rp (rT (↑i) (pw q)) (cT (pw q)) ≤ 𝔼 i, (rp (rT (↑i) (pw q)) (rT (↑i) (pw q)) + rp (cT (pw q)) (cT (pw q)))
      rw [← mul_expect, E256, ← rp_sum, ← rp_mul, ← cT_eq, expect_add_distrib, Fintype.expect_const] at this; /-> this : 2 * rp (cT (pw q)) (cT (pw q)) ≤ 𝔼 i, rp (rT (↑i) (pw q)) (rT (↑i) (pw q)) + rp (cT (pw q)) (cT (pw q)) -/ linarith only [this]
    --> ⊢ 𝔼 k, rp (rT (↑k) (pw q)) (rT (↑k) (pw q)) - rp (cT (pw q)) (cT (pw q)) = …
    · simp only [rT, cT, e, expect_add_distrib, cov]; ring
  have t : Wh (um UJ) q * v ≤ 4e-4 * gh (um UJ ^ 2) q := by
    have := Wh_nn (um UJ) q; have := gs_pos (1 / (4 * um UJ ^ 2)) q
    --> this✝ : 0 ≤ Wh (um UJ) q;  this : 0 < gs (1 / (4 * um UJ ^ 2)) q
    have s : √(4 * π * um UJ ^ 2) ≤ 0.0036 := by grw [sqrt_le_left (by norm_num), b, pi_lt_d2.le]; /-> ⊢ 4 * 3.15 * 1e-3 ^ 2 ≤ 36e-4 ^ 2 -/ norm_num
    grw [v1, Wh, gh, s, ← pi_gt_three.le]; field_simp; /-> ⊢ 150528 * 36e-4 ^ 3 ≤ 2 * 3 ^ 2 * 4e-4 -/ norm_num
  have s0 : 0 ≤ S2' n q := rp_nn _
  grw [← t, ← mean_tail h]
  --> ⊢ 𝔼 k, Hq k q ≤ … + (S2' n q * (Wh (um UJm) q * rp (cT (pw q)) (cT (pw q))) + ↑n ^ 3 * (Wh (um UJ) q * v))
  have a := mul_le_mul_of_nonneg_right (nodes j h) (mul_nonneg s0 (rp_nn (cT (pw q))))
  --> a : Wh (um 0) q * (S2' n q * rp (cT (pw q)) (cT (pw q))) ≤ (∑ t ∈ range UT, (if t < UJm then nod t else 0) * gh (ua t) q + Wh (um UJm) q) * (S2' n q * rp (cT (pw q)) (cT (pw q)))
  have b := mul_le_mul_of_nonneg_right (nodes le_rfl h) (show 0 ≤ n ^ 3 * v by positivity)
  --> b : Wh (um 0) q * (↑n ^ 3 * v) ≤ (∑ t ∈ range UT, (if t < UJ then nod t else 0) * gh (ua t) q + Wh (um UJ) q) * (↑n ^ 3 * v)
  simp only [Hq, expect_sum_comm, ← mul_expect, TB_ex, kk, cf, Nat.reduceEqDiff, if_true, if_false, add_mul (ck ..), sum_add_distrib, Ke]
  simp only [sum_range_succ, sum_range_zero, cT, e, v2] at a b ⊢; linarith only [a, b]
lemma S2_hi (e) : HI (fun q => gh (1 / 4) q * (S2' n q * cos (q ⬝ᵥ pt (e + e)))) (∑ b ∈ Lam n, ∑ a ∈ Lam n, gs (1 / 4) (pt (b + e + (b + e)) - pt (a + a))) := by
  rw [sum_comm]; refine (HI.sum _ fun a _ => HI.sum _ fun b _ => (rep_gs (by norm_num)).hi _).eq fun q => ?_
  --> q : P
  --> ⊢ … = ∑ i ∈ Lam n, ∑ i_1 ∈ Lam n, gh (1 / 4) q * cos (q ⬝ᵥ (pt (i_1 + e + (i_1 + e)) - pt (i + i)))
  rw [show cos _ = rp 1 (p2 q e) by simp [rp_eq, p2, pw], ← S2_eq]; simp only [mul_sum]; sc; sc
  --> x✝² : x✝³ ∈ Lam n;  x✝ : x✝¹ ∈ Lam n
  --> ⊢ gh (1 / 4) q * rp 1 (p2 q e * p2 q (x✝¹ - x✝³)) = gh (1 / 4) q * cos (q ⬝ᵥ (pt (x✝¹ + e + (x✝¹ + e)) - pt (x✝³ + x✝³)))
  simp [rp_eq, p2, pw, ← ee_add, pt_add, pt_sub]; left; /-> ⊢ cos (q ⬝ᵥ pt e + q ⬝ᵥ pt e + (q ⬝ᵥ pt x✝¹ - q ⬝ᵥ pt x✝³ + (q ⬝ᵥ pt x✝¹ - q ⬝ᵥ pt x✝³))) = cos (q ⬝ᵥ pt x✝¹ + q ⬝ᵥ pt e + (q ⬝ᵥ pt x✝¹ + q ⬝ᵥ pt e) - (q ⬝ᵥ pt x✝³ + q ⬝ᵥ pt x✝³)) -/ ring_nf
lemma tail_hi : ∀ᶠ n : ℕ in atTop, ∃ v ≤ (n : ℝ) ^ 3 * 6e-5, HI (fun q => S2' n q * (gh (1 / 4) q * (1e-8 + 1e10 * cs4 q))) v := by
  filter_upwards [ev_bad (3e10 * 5184) 2 (show 0 < 1e-6 by norm_num)] with n h
  --> n : ℕ;  h : 3e10 * 5184 * bad (Lam n) 2 ≤ 1e-6 * ↑n ^ 3
  refine ⟨_, ?_, (((@S2_hi n _ 0).mul 1e-8).add ((HI.sum univ fun i _ => (@S2_hi n _ 0).sub (@S2_hi n _ (Pi.single i 2))).mul 1e10)).eq fun q => ?_⟩; swap
  --> q : P
  --> ⊢ … = 1e-8 * (gh (1 / 4) q * (S2' n q * cos (q ⬝ᵥ pt (0 + 0)))) + 1e10 * ∑ i, (gh (1 / 4) q * (S2' n q * cos (q ⬝ᵥ pt (0 + 0))) - gh (1 / 4) q * (S2' n q * cos (q ⬝ᵥ pt (Pi.single i 2 + Pi.single i 2))))
  · simp [cs4, Fin.sum_univ_three, dotProduct, pt, mul_comm (q _), -sum_sub_distrib]; /-> ⊢ S2' n q * (gh 4⁻¹ q * (1e-8 + 1e10 * (1 - cos (4 * q 0) + (1 - cos (4 * q 1)) + (1 - cos (4 * q 2))))) = 1e-8 * (gh 4⁻¹ q * S2' n q) + 1e10 * (gh 4⁻¹ q * S2' n q - gh 4⁻¹ q * (S2' n q * cos ((2 + 2) * q 0)) + (gh 4⁻¹ q * S2' n q - gh 4⁻¹ q * (S2' n q * cos ((2 + 2) * q 1))) + (gh 4⁻¹ q * S2' n q - gh 4⁻¹ q * (S2' n q * cos ((2 + 2) * q 2)))) -/ ring
  --> ⊢ 1e-8 * ∑ b ∈ Lam n, ∑ a ∈ Lam n, gs (1 / 4) (pt (b + 0 + (b + 0)) - pt (a + a)) + 1e10 * ∑ i, (∑ b ∈ Lam n, ∑ a ∈ Lam n, gs (1 / 4) (pt (b + 0 + (b + 0)) - pt (a + a)) - ∑ b ∈ Lam n, ∑ a ∈ Lam n, gs (1 / 4) (pt (b + Pi.single i 2 + (b + Pi.single i 2)) - pt (a + a))) ≤ ↑n ^ 3 * 6e-5
  obtain ⟨F, e⟩ : ∃ F : Z3 → ℝ, ∀ b, ∑ a ∈ Lam n, gs (1 / 4) (pt (b + b) - pt (a + a)) = F b := ⟨_, fun _ => rfl⟩
  have f0 (b) : 0 ≤ F b := e b ▸ sum_nonneg fun _ _ => (gs_pos ..).le
  have f1 (b) : F b ≤ 5184 := by
    have := env_sum (pt (b + b)) ((Lam n).image fun a => a + a)
    --> this : ∑ a ∈ image (fun a => a + a) (Lam n), env (pt (b + b) - pt a) ≤ 64
    rw [sum_image fun a _ b _ h => funext fun k => by have := congrFun h k; simp only [Pi.add_apply] at this; omega] at this
    --> this : ∑ x ∈ Lam n, env (pt (b + b) - pt (x + x)) ≤ 64
    grw [← e, sum_le_sum fun a _ => gs_env (by norm_num) _, ← mul_sum, this, show exp (1 / (1 / 4)) = exp 1 ^ 4 by simp [← exp_nat_mul], exp_one_lt_three.le]; /-> ⊢ 3 ^ 4 * 64 ≤ 5184 -/ norm_num
  have k (i : Fin 3) : ∑ b ∈ Lam n, F b - 5184 * bad (Lam n) 2 ≤ ∑ b ∈ Lam n, F (b + Pi.single i 2) := by
    obtain ⟨p, q⟩ : -Pi.single i 2 ∈ bx 2 ∧ bcc (-Pi.single i 2) := by rw [mem_bx]; revert i; /-> ⊢ ∀ (i : Fin 3), (∀ (k : Fin 3), -↑2 ≤ (-Pi.single i 2) k ∧ (-Pi.single i 2) k ≤ ↑2) ∧ bcc (-Pi.single i 2) -/ decide
    generalize (Pi.single i 2 : Z3) = R at p q
    --> R : Fin 3 → ℤ;  p : -R ∈ bx 2;  q : bcc (-R)
    --> ⊢ ∑ b ∈ Lam n, F b - 5184 * bad (Lam n) 2 ≤ ∑ b ∈ Lam n, F (b + R)
    refine le_trans ?_ ((sum_shift (Lam n) (Lam n) (-R) F).symm.trans_le (sum_le_sum fun b _ => by split_ifs <;> simp [f0]))
    --> ⊢ ∑ b ∈ Lam n, F b - 5184 * bad (Lam n) 2 ≤ ∑ R_1 ∈ Lam n, if -R + R_1 ∈ Lam n then F R_1 else 0
    rw [bad, mul_sum, ← sum_sub_distrib]; refine sum_le_sum fun a h => ?_
    --> a : Z3;  h : a ∈ Lam n
    --> ⊢ (F a - 5184 * if Deep (Lam n) 2 a then 0 else 1) ≤ if -R + a ∈ Lam n then F a else 0
    rw [add_comm]; split_ifs with u v <;> try linarith [f1 a]
    --> u : Deep (Lam n) 2 a;  v : a + -R ∉ Lam n  ⊢ F a - 5184 * 0 ≤ 0
    exact (v ((deep_iff (Lam_bcc n) h u p).2 q)).elim
  have l := sum_le_sum (s := Lam n) fun b _ => f1 b
  --> l : ∑ i ∈ Lam n, F i ≤ ∑ i ∈ Lam n, 5184
  simp only [e, add_zero, Fin.sum_univ_three]; simp at l; /-> l : ∑ i ∈ Lam n, F i ≤ ↑n ^ 3 * 5184  ⊢ 1e-8 * ∑ x ∈ Lam n, F x + 1e10 * (∑ x ∈ Lam n, F x - ∑ x ∈ Lam n, F (x + Pi.single 0 2) + (∑ x ∈ Lam n, F x - ∑ x ∈ Lam n, F (x + Pi.single 1 2)) + (∑ x ∈ Lam n, F x - ∑ x ∈ Lam n, F (x + Pi.single 2 2))) ≤ ↑n ^ 3 * 6e-5 -/ linarith only [h, k 0, k 1, k 2, l, show (0 : ℝ) ≤ n ^ 3 by positivity]
lemma mean_hi {y z} (hy : y ∈ range 2) (hz : z ∈ range 2) : ∀ᶠ n : ℕ in atTop, ∃ v ≤ (n : ℝ) ^ 3 * (Qs 1 (y + z) (fun q => cB y (pw q)) (fun q => cB z (pw q)) +
    Qs 2 (y + z) (fun q => cB y (pw q)) (fun q => cB z (pw q)) + 64 * 5e-8 + 1e-6), HI (fun q => kk 1 (y + z) q * (S2' n q * rp (cB y (pw q)) (cB z (pw q)))) v := by
  have T (t) (ht : t ∈ range UT) : Tl (Kt t) (fun R => cf 1 (y + z) t * BL t (fun q => cB y (pw q)) (fun q => cB z (pw q)) R) 1e-9 := by
    rcases (ut ht).2.2.2.2.2 (y + z) (by simp at hy hz; omega) with e | ⟨a, b⟩
    --> e : cf 1 (y + z) t = 0
    · intro R _; have := env_pos (pt R); simp only [e, zero_mul, abs_zero]; /-> R : Z3;  a✝ : R ∉ bx (Kt t);  this : 0 < env (pt R)  ⊢ 0 ≤ 1e-9 * env (pt R) -/ positivity
    --> a : 1 ≤ ua t * (2 * (↑(Kt t) + 1) - 14)
    --> b : |cf 1 (y + z) t| * (256 * (ntl (ua t) (2 * (↑(Kt t) + 1) - 14) * rexp 42)) ≤ 1e-9
    refine .mono (.mul (fun R h => ?_) _) b
    --> R : Z3;  h : R ∉ bx (Kt t)
    --> ⊢ |…| ≤ 256 * (ntl (ua t) (2 * (↑(Kt t) + 1) - 14) * rexp 42) * env (pt R)
    simp only [cB_eq, mul_sum]
    --> ⊢ |BL t (fun q => ∑ i, ↑256⁻¹ * rB (↑i) y (pw q)) (fun q => ∑ i, ↑256⁻¹ * rB (↑i) z (pw q)) R| ≤ …
    rw [BL_lin ht _ _ (fun _ => _) (fun _ => _) (F := fun (k : Fin 256) q => rB k y (pw q)) (G := fun k q => rB k z (pw q)) (fun _ => lin_bc ..) fun _ => lin_bc ..]
    --> ⊢ |∑ a, 256⁻¹ * ∑ b, 256⁻¹ * BL t (fun q => rB (↑a) y (pw q)) (fun q => rB (↑b) z (pw q)) R| ≤ …
    have e (f : Fin 256 → ℝ) : ∑ k, 256⁻¹ * f k = 𝔼 k, f k := by rw [E256, mul_sum]
    simp only [e]; rw [mul_assoc]
    --> ⊢ |𝔼 k, 𝔼 k_1, BL t (fun q => rB (↑k) y (pw q)) (fun q => rB (↑k_1) z (pw q)) R| ≤ 256 * (ntl (ua t) (2 * (↑(Kt t) + 1) - 14) * rexp 42 * env (pt R))
    exact (abs_expect_le ..).trans (expect_le univ_nonempty fun k _ => (abs_expect_le ..).trans (expect_le univ_nonempty fun l _ =>
      BL_le k l hy hz ht fun x hx => (Tl.gs (ut ht).1 one_le_two a hx R h).trans (by norm_num [tl, ntl])))
  filter_upwards [(eventually_all_finset _).2 fun t ht => ev_pair (by norm_num) (T t ht) (show 0 < 2e-8 by norm_num)] with n h
  --> n : ℕ
  --> h : ∀ i ∈ range UT, ∑ a ∈ Lam n, ∑ b ∈ Lam n, cf 1 (y + z) i * BL i (fun q => cB y (pw q)) (fun q => cB z (pw q)) (b - a) ≤ ↑n ^ 3 * ((lsum (Kt i) fun R => cf 1 (y + z) i * BL i (fun q => cB y (pw q)) (fun q => cB z (pw q)) R) + 64 * 1e-9 + 2e-8)
  refine ⟨_, (sum_le_sum h).trans ?_, (HI.sum _ fun t ht => HI.sum _ fun a _ => HI.sum _ fun b _ => (BL_hi (F := fun q => cB y (pw q)) (G := fun q => cB z (pw q)) ht (lin_bc ..) (lin_bc ..) _).mul _).eq fun q => ?_⟩; swap
  --> q : P
  --> ⊢ … = ∑ i ∈ range UT, ∑ i_1 ∈ Lam n, ∑ i_2 ∈ Lam n, cf 1 (y + z) i * (gh (ua i) q * rp (cB y (pw q)) (cB z (pw q) * p2 q (i_2 - i_1)))
  · simp only [← mul_sum, S2_eq, kk, sum_mul, mul_assoc]
  --> ⊢ ∑ i ∈ range UT, ↑n ^ 3 * ((lsum (Kt i) fun R => cf 1 (y + z) i * BL i (fun q => cB y (pw q)) (fun q => cB z (pw q)) R) + 64 * 1e-9 + 2e-8) ≤ …
  have e (t) (c : ℝ) (g : Z3 → ℝ) : lsum (Kt t) (fun R => c * g R) = c * ∑ R ∈ Fintype.piFinset (fun _ => Js t 1), g R + c * ∑ R ∈ Fintype.piFinset (fun _ => Js t 2), g R := by
    rw [lsum, ← sum_filter, ← mul_sum, ← mul_add, ← sum_union]
    --> ⊢ c * ∑ i ∈ bx (Kt t) with bcc i, g i = c * ∑ x ∈ (Fintype.piFinset fun x => Js t 1) ∪ Fintype.piFinset fun x => Js t 2, g x
    · refine congrArg _ (sum_congr ?_ fun _ _ => rfl); ext R; rw [mem_filter, mem_union, Fintype.mem_piFinset, Fintype.mem_piFinset, all3, all3, bx3, bcc]
      --> R : Z3
      --> ⊢ ((-↑(Kt t) ≤ R 0 ∧ R 0 ≤ ↑(Kt t)) ∧ (-↑(Kt t) ≤ R 1 ∧ R 1 ≤ ↑(Kt t)) ∧ -↑(Kt t) ≤ R 2 ∧ R 2 ≤ ↑(Kt t)) ∧ R 0 % 2 = R 2 % 2 ∧ R 1 % 2 = R 2 % 2 ↔ R 0 ∈ Js t 1 ∧ R 1 ∈ Js t 1 ∧ R 2 ∈ Js t 1 ∨ R 0 ∈ Js t 2 ∧ R 1 ∈ Js t 2 ∧ R 2 ∈ Js t 2
      simp only [Js, mem_filter, mem_Icc, show KK t 1 = Kt t from rfl, show KK t 2 = Kt t from rfl]; clear * -
      --> ⊢ … ↔ ((-↑(Kt t) ≤ R 0 ∧ R 0 ≤ ↑(Kt t)) ∧ (R 0 + ↑1) % 2 = 0) ∧ ((-↑(Kt t) ≤ R 1 ∧ R 1 ≤ ↑(Kt t)) ∧ (R 1 + ↑1) % 2 = 0) ∧ (-↑(Kt t) ≤ R 2 ∧ R 2 ≤ ↑(Kt t)) ∧ (R 2 + ↑1) % 2 = 0 ∨ ((-↑(Kt t) ≤ R 0 ∧ R 0 ≤ ↑(Kt t)) ∧ (R 0 + ↑2) % 2 = 0) ∧ ((-↑(Kt t) ≤ R 1 ∧ R 1 ≤ ↑(Kt t)) ∧ (R 1 + ↑2) % 2 = 0) ∧ (-↑(Kt t) ≤ R 2 ∧ R 2 ≤ ↑(Kt t)) ∧ (R 2 + ↑2) % 2 = 0
      constructor
      · intro h; rcases Int.emod_two_eq (R 0) with e | e; right; omega; left; /-> h : ((-↑(Kt t) ≤ R 0 ∧ R 0 ≤ ↑(Kt t)) ∧ (-↑(Kt t) ≤ R 1 ∧ R 1 ≤ ↑(Kt t)) ∧ -↑(Kt t) ≤ R 2 ∧ R 2 ≤ ↑(Kt t)) ∧ R 0 % 2 = R 2 % 2 ∧ R 1 % 2 = R 2 % 2;  e : R 0 % 2 = 1  ⊢ ((-↑(Kt t) ≤ R 0 ∧ R 0 ≤ ↑(Kt t)) ∧ (R 0 + ↑1) % 2 = 0) ∧ ((-↑(Kt t) ≤ R 1 ∧ R 1 ≤ ↑(Kt t)) ∧ (R 1 + ↑1) % 2 = 0) ∧ (-↑(Kt t) ≤ R 2 ∧ R 2 ≤ ↑(Kt t)) ∧ (R 2 + ↑1) % 2 = 0 -/ omega
      --> ⊢ … → ((-↑(Kt t) ≤ R 0 ∧ R 0 ≤ ↑(Kt t)) ∧ (-↑(Kt t) ≤ R 1 ∧ R 1 ≤ ↑(Kt t)) ∧ -↑(Kt t) ≤ R 2 ∧ R 2 ≤ ↑(Kt t)) ∧ R 0 % 2 = R 2 % 2 ∧ R 1 % 2 = R 2 % 2
      · rintro (h | h) <;> omega
    --> ⊢ Disjoint (Fintype.piFinset fun x => Js t 1) (Fintype.piFinset fun x => Js t 2)
    · refine disjoint_left.2 fun R a b => ?_
      --> R : Fin 3 → ℤ;  a : R ∈ Fintype.piFinset fun x => Js t 1;  b : R ∈ Fintype.piFinset fun x => Js t 2
      --> ⊢ False
      have := (mem_filter.1 (Fintype.mem_piFinset.1 a 0)).2; have := (mem_filter.1 (Fintype.mem_piFinset.1 b 0)).2; /-> this✝ : (R 0 + ↑1) % 2 = 0;  this : (R 0 + ↑2) % 2 = 0 -/ omega
  --> e : ∀ (t : ℕ) (c : ℝ) (g : Z3 → ℝ), (lsum (Kt t) fun R => c * g R) = c * ∑ R ∈ Fintype.piFinset fun x => Js t 1, g R + c * ∑ R ∈ Fintype.piFinset fun x => Js t 2, g R
  rw [← mul_sum]; refine mul_le_mul_of_nonneg_left ?_ (by positivity)
  --> ⊢ ∑ i ∈ range UT, … ≤ … + 1e-6
  have u : (UT : ℝ) ≤ 50 := by exact_mod_cast f_ukern.2.2.2.2.2.2.2.2.2.2.2.2.2
  simp only [e, sum_add_distrib, Qs, show cf 2 = cf 1 by ext; simp [cf], Nat.reduceMod, sum_const, card_range, nsmul_eq_mul]; linarith only [u]
lemma HI.ex {ι : Type} [Fintype ι] {k : ι → P → ℝ} {a : ι → ℝ} (h : ∀ i, HI (k i) (a i)) : HI (fun q => 𝔼 i, k i q) (𝔼 i, a i) := by
  simp only [expect_eq_sum_div_card, div_eq_inv_mul]; /-> ⊢ HI (fun q => (↑(#univ))⁻¹ * ∑ i, k i q) ((↑(#univ))⁻¹ * ∑ i, a i) -/ exact (HI.sum _ fun i _ => h i).mul _
lemma hartree : ∀ᶠ n : ℕ in atTop, 𝔼 k : Ix n → Fin 256, ∫ q, Hq k q ≤ n ^ 3 * (𝔼 k : Fin 256, EH k + (EM 1 + EM 2 - EM 0) + 4.8e-4) := by
  filter_upwards [tail_hi, (eventually_all_finset _).2 fun y hy => (eventually_all_finset _).2 fun z hz => @mean_hi _ y z hy hz] with n ⟨u, u1, u2⟩ h
  --> n : ℕ;  u : ℝ;  u1 : u ≤ ↑n ^ 3 * 6e-5
  --> u2 : HI (fun q => S2' n q * (gh (1 / 4) q * (1e-8 + 1e10 * cs4 q))) u
  --> h : ∀ i ∈ range 2, ∀ i_1 ∈ range 2, ∃ v ≤ ↑n ^ 3 * (((Qs 1 (i + i_1) (fun q => cB i (pw q)) fun q => cB i_1 (pw q)) + Qs 2 (i + i_1) (fun q => cB i (pw q)) fun q => cB i_1 (pw q)) + 64 * 5e-8 + 1e-6), HI (fun q => kk 1 (i + i_1) q * (S2' n q * rp (cB i (pw q)) (cB i_1 (pw q)))) v
  choose! v v1 v2 using h
  --> v : ℕ → ℕ → ℝ
  --> v1 : ∀ i ∈ range 2, ∀ i_1 ∈ range 2, v i i_1 ≤ ↑n ^ 3 * (((Qs 1 (i + i_1) (fun q => cB i (pw q)) fun q => cB i_1 (pw q)) + Qs 2 (i + i_1) (fun q => cB i (pw q)) fun q => cB i_1 (pw q)) + 64 * 5e-8 + 1e-6)
  --> v2 : ∀ i ∈ range 2, ∀ i_1 ∈ range 2, HI (fun q => kk 1 (i + i_1) q * (S2' n q * rp (cB i (pw q)) (cB i_1 (pw q)))) (v i i_1)
  have Q (e) {F G} (h : BC F) (l : BC G) : HI (fun q => kk 0 e q * rp (F q) (G q)) (Qs 0 e F G) := by
    rw [Qs0 rfl]; /-> ⊢ HI (fun q => kk 0 e q * rp (F q) (G q)) (∑ t ∈ range UT, cf 0 e t * BL t F G 0) -/ exact (HI.sum _ fun t ht => (BL_hi ht h l 0).mul _).eq (by simp [kk, sum_mul, mul_assoc])
  have C (y z) := ((HI.ex fun k : Fin 256 => @Q (y + z) (fun q => rB k y (pw q)) (fun q => rB k z (pw q)) (lin_bc ..) (lin_bc ..)).sub
    (@Q (y + z) (fun q => cB y (pw q)) (fun q => cB z (pw q)) (lin_bc ..) (lin_bc ..))).eq (l := fun q => kk 0 (y + z) q * cov y z q) (by simp [cov, mul_sub, mul_expect])
  --> C : ∀ (y z : ℕ), HI (fun q => kk 0 (y + z) q * cov y z q) ((𝔼 i, Qs 0 (y + z) (fun q => rB (↑i) y (pw q)) fun q => rB (↑i) z (pw q)) - Qs 0 (y + z) (fun q => cB y (pw q)) fun q => cB z (pw q))
  refine ((HI.ex Hq_hi).le ((HI.sum _ fun y hy => HI.sum _ fun z hz => (v2 y hy z hz).add ((C y z).mul _)).add
    (u2.add (((((rep_gs (pow_pos (f_ukern.2.2.2.2.2.2.2.1 UJ (by simp)) 2)).hi 0).eq (l := gh (um UJ ^ 2)) (by simp)).mul _).mul _))) fun _ => Hq_le).trans ?_
  --> ⊢ ∑ i ∈ range 2, ∑ i_1 ∈ range 2, (v i i_1 + ↑n ^ 3 * ((𝔼 i_2, Qs 0 (i + i_1) (fun q => rB (↑i_2) i (pw q)) fun q => rB (↑i_2) i_1 (pw q)) - Qs 0 (i + i_1) (fun q => cB i (pw q)) fun q => cB i_1 (pw q))) + (u + ↑n ^ 3 * (4e-4 * gs (um UJ ^ 2) 0)) ≤ …
  have v := sum_le_sum fun y hy => sum_le_sum (v1 y hy)
  --> v1 : ∀ i ∈ range 2, ∀ i_1 ∈ range 2, v✝ i i_1 ≤ …
  --> v2 : ∀ i ∈ range 2, ∀ i_1 ∈ range 2, HI … (v✝ i i_1)
  --> v : ∑ i ∈ range 2, ∑ i_1 ∈ range 2, v✝ i i_1 ≤ ∑ i ∈ range 2, ∑ i_1 ∈ range 2, ↑n ^ 3 * (((Qs 1 (i + i_1) (fun q => cB i (pw q)) fun q => cB i_1 (pw q)) + Qs 2 (i + i_1) (fun q => cB i (pw q)) fun q => cB i_1 (pw q)) + 64 * 5e-8 + 1e-6)
  --> ⊢ ∑ i ∈ range 2, ∑ i_1 ∈ range 2, (v✝ i i_1 + …) + … ≤ …
  simp +contextual only [EH, EM, TQ_eq, ← rB.eq_1, ← cB.eq_1, expect_sum_comm, gs_zero]
  simp only [sum_range_succ, sum_range_zero] at v ⊢; linarith only [v, u1, show (0 : ℝ) ≤ n ^ 3 by positivity]

def spn (s e : Bool) : ℕ := if s = e then 0 else 1
lemma spn2 (s e) : spn s e < 2 := by unfold spn; /-> ⊢ (if s = e then 0 else 1) < 2 -/ split_ifs <;> simp
lemma sum_spn {M} [AddCommMonoid M] (e) (f : ℕ → M) : ∑ s, f (spn s e) = f 0 + f 1 := by cases e <;> simp [spn, add_comm]
def gA (k : Ix n → Fin 256) (ε : Ix n → Bool) (s : Bool) (p : Ix n × Fin 10) := gb (k p.1) (spn s (ε p.1)) (pos p.1) p.2
lemma sum_gA {M} [AddCommMonoid M] (k : Ix n → Fin 256) (ε) (f : (P → ℝ) → M) : ∑ s, ∑ p, f (gA k ε s p) = ∑ b, (∑ r, f (gb (k b) 0 (pos b) r) + ∑ r, f (gb (k b) 1 (pos b) r)) := by
  simp only [Fintype.sum_prod_type, gA]; rw [sum_comm]; /-> ⊢ ∑ y, ∑ x, ∑ x_1, f (gb (↑(k y)) (spn x (ε y)) (pos y) x_1) = … -/ exact sum_congr rfl fun b _ => sum_spn _ fun t => ∑ r, f (gb (k b) t (pos b) r)
lemma trial (k : Ix n → Fin 256) (ε) {M} (hM : 1e60 ≤ M) {X} (hX : HI (fun q => kk 3 2 q * ∑ s, xc (gA k ε s) q) X) :
    ∃ v, HI (fun q => Wh M q * (rp (∑ s, rh (gA k ε s) q) (∑ s, rh (gA k ε s) q) - 2 * rp (∑ s, rh (gA k ε s) q) (nuc (smp k) q) - ∑ s, xc (gA k ε s) q)) v ∧
    v + 2 * nnE (WB 0 M) (smp k) ≤ (∫ q, Hq k q) - X - (ks 0 0 + W0 (um 0) 0) * ∑ b, EZ (k b) + n ^ 3 * 1e-9 := by
  have M0 : 0 < M := by linarith
  have r := rep_W M0; have r2 := @rep_W 1e60 (by norm_num)
  --> r : Rep (fun x => Wk 0 M (nsq x)) (Wh M);  r2 : Rep (fun x => Wk 0 1e60 (nsq x)) (Wh 1e60)
  have g (s p) : CC (gA k ε s p) := (gb_c1 ..).cc
  have e1 (q) : ∑ s, rh (gA k ε s) q = TB k 1 q := by simp only [rh]; rw [sum_gA k ε fun f => ip (pw q) f f]; /-> ⊢ ∑ b, (∑ r, ip (pw q) (gb (↑(k b)) 0 (pos b) r) (gb (↑(k b)) 0 (pos b) r) + ∑ r, ip (pw q) (gb (↑(k b)) 1 (pos b) r) (gb (↑(k b)) 1 (pos b) r)) = TB k 1 q -/ simp only [← den_int _ _ (pw_c q), den_pw, TB]
  have e0 (q) : TB k 0 q = -nuc (smp k) q := by
    rw [nuc, sum_smp k fun s a => (s + 1 : ℝ) * pw q (pt a)]; /-> ⊢ TB k 0 q = -∑ b, ∑ a ∈ range 8, ↑(↑(dig 2 (↑(k b)) a) + 1) * pw q (pt (st a + (pos b + pos b))) -/ simp only [TB, rB0, neg_mul, sum_neg_distrib, sum_mul, p2, pt_add (st _), pw_add, mul_assoc]
  obtain ⟨ρ, p1, p2, p3, p4, p5⟩ : ∃ ρ : P → ℝ, Integrable ρ ∧ (∀ x, 0 ≤ ρ x) ∧ (∀ x, ρ x ≤ 1e82) ∧ ∫ x, ρ x ≤ n ^ 3 * 16 ∧ ∀ q, ∫ x, ρ x * pw q x = TB k 1 q := by
    refine ⟨fun x => ∑ b, den (k b) (pos b) x, integrable_finset_sum _ fun _ _ => (den_cc ..).int, fun _ => sum_nonneg fun _ _ => den_nn .., fun x => ?_, ?_, fun q => ?_⟩
    --> x : P  ⊢ (fun x => ∑ b, den (↑(k b)) (pos b) x) x ≤ 1e82
    · have := env_sum x ((Lam n).image fun a => a + a)
      --> this : ∑ a ∈ image (fun a => a + a) (Lam n), env (x - pt a) ≤ 64
      rw [sum_image fun a _ b _ h => funext fun k => by have := congrFun h k; simp only [Pi.add_apply] at this; omega, sum_Lam] at this
      --> this : ∑ a, env (x - pt (pos a + pos a)) ≤ 64
      refine (sum_le_sum fun _ _ => den_le ..).trans ?_; rw [← mul_sum]; /-> ⊢ 1e80 * ∑ i, env (x - pt (pos i + pos i)) ≤ 1e82 -/ linarith only [this]
    --> ⊢ ∫ (x : P), (fun x => ∑ b, den (↑(k b)) (pos b) x) x ≤ ↑n ^ 3 * 16
    · rw [integral_finset_sum _ fun _ _ => (den_cc ..).int]; /-> ⊢ ∑ i, ∫ (a : P), den (↑(k i)) (pos i) a ≤ ↑n ^ 3 * 16 -/ exact (sum_le_sum fun _ _ => (den_mass ..).trans_le (Zt_le _)).trans (by simp)
    --> q : P  ⊢ ∫ (x : P), ↑((fun x => ∑ b, den (↑(k b)) (pos b) x) x) * pw q x = TB k 1 q
    · simp only [Complex.ofReal_sum, sum_mul, TB, ← den_pw]; /-> ⊢ ∫ (x : P), ∑ i, ↑(den (↑(k i)) (pos i) x) * pw q x = ∑ x, ∫ (x_1 : P), ↑(den (↑(k x)) (pos x) x_1) * pw q x_1 -/ exact integral_finset_sum _ fun _ _ => (den_cc ..).int.ofReal.mul_bdd (c := 1) (pw_c q).aestronglyMeasurable (by simp [pw])
  have x0 {K h} (r : Rep K h) : ∃ v, HI (fun q => h q * ∑ s, xc (gA k ε s) q) v := by
    simp only [xc, mul_sum]; /-> ⊢ ∃ v, HI (fun q => ∑ x, ∑ x_1, ∑ i, h q * rp (ip (pw q) (gA k ε x x_1) (gA k ε x i)) (ip (pw q) (gA k ε x x_1) (gA k ε x i))) v -/ exact ⟨_, .sum _ fun _ _ => .sum _ fun _ _ => .sum _ fun _ _ => r.h (.ip (g ..) (g ..)) (.ip (g ..) (g ..))⟩
  obtain ⟨v1, a1, b1⟩ : ∃ v ≥ 0, HI (fun q => (Ke 2 q - Wh 1e60 q) * (rp (TB k 1 q) (TB k 1 q) - ∑ s, xc (gA k ε s) q)) v := by
    have r := (Ke_rep 2).sub r2
    --> r : Rep (fun x => KS 2 x + Wk 0 (um 0) (nsq x) - Wk 0 1e60 (nsq x)) fun q => Ke 2 q - Wh 1e60 q
    refine ⟨_, ?_, (HI.sum univ fun s _ => HI.sum univ fun t _ => HI.sum univ fun a _ => HI.sum univ fun b _ => ⟨r.vv (s = t) (g s a) (g t b), rfl⟩).eq fun q => ?_⟩
    --> ⊢ ∑ i, ∑ i_1, ∑ i_2, ∑ i_3, ∫ (q : P), (Ke 2 q - Wh 1e60 q) * vv (i = i_1) (gA k ε i i_2) (gA k ε i_1 i_3) q ≥ 0
    · iterate 4 refine sum_nonneg fun _ _ => ?_
      --> x✝⁷ : Bool;  x✝⁶ : x✝⁷ ∈ univ;  x✝⁵ : Bool;  x✝⁴ : x✝⁵ ∈ univ;  x✝³ : Ix n × Fin 10;  x✝² : x✝³ ∈ univ
      --> x✝¹ : Ix n × Fin 10;  x✝ : x✝¹ ∈ univ
      --> ⊢ 0 ≤ ∫ (q : P), (Ke 2 q - Wh 1e60 q) * vv (x✝⁷ = x✝⁵) (gA k ε x✝⁷ x✝³) (gA k ε x✝⁵ x✝¹) q
      exact vv_nn r (fun x => by linarith only [(kern hM x).1, Wk_add 0 (um 0) 1e60 (nsq x)]) _ (g ..) (g ..)
    --> q : P
    --> ⊢ … = ∑ i, ∑ i_1, ∑ i_2, ∑ i_3, (Ke 2 q - Wh 1e60 q) * vv (i = i_1) (gA k ε i i_2) (gA k ε i_1 i_3) q
    · simp only [← mul_sum, ← e1, rh, rp_sum2, vv, sum_sub_distrib, xc, sum_ite_irrel, sum_const_zero, sum_ite_eq, mem_univ, if_true]
  obtain ⟨v2, a2, b2⟩ : ∃ v ≥ 0, HI (fun q => (Wh M q - Ke 1 q) * rp (TB k 1 q) (nuc (smp k) q)) v := by
    refine ⟨_, ?_, (HI.sum univ fun a _ => ((r.sub (Ke_rep 1)).fub p1 (measurable_sub_const (pt (pos a)))).2.mul ((smp k a : ℕ) + 1)).eq fun q => ?_⟩
    --> ⊢ ∑ i, (↑↑(smp k i) + 1) * ∫ (x : P), (Wk 0 M (nsq (x - pt (pos i))) - (KS 1 (x - pt (pos i)) + Wk 0 (um 0) (nsq (x - pt (pos i))))) * ρ x ∂volume ≥ 0
    · exact sum_nonneg fun a _ => mul_nonneg (by positivity) (integral_nonneg fun x => mul_nonneg (by
        --> a : Ix (n * 2);  x✝ : a ∈ univ;  x : P
        --> ⊢ 0 ≤ Wk 0 M (nsq (x - pt (pos a))) - (KS 1 (x - pt (pos a)) + Wk 0 (um 0) (nsq (x - pt (pos a))))
        generalize x - _ = x; linarith only [(kern hM x).2.2, Wk_add 0 (um 0) M (nsq x)]) (p2 x))
    --> q : P
    --> ⊢ … = ∑ i, (↑↑(smp k i) + 1) * ((Wh M q - Ke 1 q) * (∫ (x : P), ↑(ρ x) * pw q (x - pt (pos i)) ∂volume).re)
    · have e (x y) : pw q (x - y) = pw q x * star (pw q y) := by simp [pw, ee_sub]
      simp only [nuc, rp_sum', rp_mul', mul_sum, e, ← mul_assoc, integral_mul_const, p5]; sc; rw [rp]; /-> x✝¹ : Fin 3 → Fin (n * 2);  x✝ : x✝¹ ∈ univ  ⊢ (Wh M q - Ke 1 q) * (↑↑(smp k x✝¹) + 1) * (TB k 1 q * star (pw q (pt (pos x✝¹)))).re = (↑↑(smp k x✝¹) + 1) * (Wh M q - Ke 1 q) * (TB k 1 q * star (pw q (pt (pos x✝¹)))).re -/ ring
  obtain ⟨-, j, -, -, -, a, -⟩ := f_ukern
  --> j : UJ < UT;  a : um 0 ^ 2 / 3 ≤ ua UJ
  have m0 := um0
  --> m0 : 0 < um 0
  choose v3 a3 b3 using fun s => xc_nn ((rep_W um0).sub ((rep_gs (ut (mem_range.2 j)).1).mul (2 / √π * um 0))) (fun x => by
    --> s : Bool;  x : P  ⊢ 0 ≤ Wk 0 (um 0) (nsq x) - 2 / √π * um 0 * gs (ua UJ) x
    have := nsq_nn x; grw [← Wk_jensen um0.le, a, gs, mul_assoc, sub_self]) (g s)
  --> v3 : Bool → ℝ;  a3 : ∀ (s : Bool), v3 s ≥ 0
  --> b3 : ∀ (s : Bool), HI (fun q => (Wh (um 0) q - 2 / √π * um 0 * gh (ua UJ) q) * xc (gA k ε s) q) (v3 s)
  obtain ⟨v4, a4, b4⟩ : ∃ v ≤ (n : ℝ) ^ 3 * 1e-9, HI (fun q => node M 1e60 * (gh (M ^ 2) q * rp (TB k 1 q) (TB k 1 q))) v := by
    obtain ⟨a, b⟩ := (rep_gs (pow_pos M0 2)).two p1 p1
    --> a : Integrable (fun p => gs (M ^ 2) (p.1 - p.2) * (ρ p.1 * ρ p.2)) (volume.prod volume)
    --> b : HI (fun q => gh (M ^ 2) q * rp (∫ (x : P), ↑(ρ x) * pw q x ∂volume) (∫ (x : P), ↑(ρ x) * pw q x ∂volume)) (∫ (p : P × P), gs (M ^ 2) (p.1 - p.2) * (ρ p.1 * ρ p.2) ∂volume.prod volume)
    simp only [p5] at b; refine ⟨_, ?_, b.mul _⟩
    --> b : HI (fun q => gh (M ^ 2) q * rp (TB k 1 q) (TB k 1 q)) …
    --> ⊢ node M 1e60 * ∫ (p : P × P), gs (M ^ 2) (p.1 - p.2) * (ρ p.1 * ρ p.2) ∂volume.prod volume ≤ ↑n ^ 3 * 1e-9
    have e : ∫ x, gs (M ^ 2) x = √(π / M ^ 2) ^ 3 := by
      simp only [gs_prod]; rw [integral_fintype_prod_volume_eq_pow fun x => exp (-M ^ 2 * x ^ 2), integral_gaussian]; /-> ⊢ √(π / M ^ 2) ^ Fintype.card (Fin 3) = √(π / M ^ 2) ^ 3 -/ rfl
    have i : Integrable (gs (M ^ 2)) := .of_integral_ne_zero (by rw [e]; /-> ⊢ √(π / M ^ 2) ^ 3 ≠ 0 -/ positivity)
    have : ∫ p, gs (M ^ 2) (p.1 - p.2) * (ρ p.1 * ρ p.2) ∂volume.prod volume ≤ √(π / M ^ 2) ^ 3 * ((∫ x, ρ x) * 1e82) := by
      rw [integral_prod _ a, ← integral_mul_const, ← integral_const_mul]
      --> ⊢ ∫ (x : P), ∫ (y : P), gs (M ^ 2) ((x, y).1 - (x, y).2) * (ρ (x, y).1 * ρ (x, y).2) ∂volume ∂volume ≤ ∫ (a : P), √(π / M ^ 2) ^ 3 * (ρ a * 1e82)
      refine integral_mono_ae a.integral_prod_left ((p1.mul_const _).const_mul _) (a.prod_right_ae.mono fun x h => ?_)
      --> x : P;  h : Integrable (fun y => gs (M ^ 2) ((x, y).1 - (x, y).2) * (ρ (x, y).1 * ρ (x, y).2)) volume
      --> ⊢ (fun x => …) x ≤ (fun a => √(π / M ^ 2) ^ 3 * (ρ a * 1e82)) x
      beta_reduce; rw [← e, ← integral_sub_left_eq_self (gs _) _ x, ← integral_mul_const]
      --> ⊢ … ≤ ∫ (a : P), gs (M ^ 2) (x - a) * (ρ x * 1e82) ∂volume
      exact integral_mono h ((i.comp_sub_left x).mul_const _) fun y => mul_le_mul_of_nonneg_left (mul_le_mul_of_nonneg_left (p3 y) (p2 x)) (gs_pos ..).le
    have n0 : 0 ≤ node M 1e60 := by
      have : 0 ≤ 1 / (4 * 1e60 ^ 2) - 1 / (4 * M ^ 2) := sub_nonneg.2 (by gcongr)
      unfold node; /-> ⊢ 0 ≤ (1 / (4 * 1e60 ^ 2) - 1 / (4 * M ^ 2)) * √(4 * π * M ^ 2) ^ 3 / (2 * π ^ 2) -/ positivity
    have s : √(4 * π * M ^ 2) ≤ 4 * M := by grw [sqrt_le_left (by positivity), pi_le_four]; /-> ⊢ 4 * 4 * M ^ 2 ≤ (4 * M) ^ 2 -/ linarith only
    have t : √(π / M ^ 2) ≤ 2 / M := by grw [sqrt_le_left (by positivity), pi_le_four, div_pow]; /-> ⊢ 4 / M ^ 2 ≤ 2 ^ 2 / M ^ 2 -/ norm_num
    grw [this, p4, node, sub_le_self _ (by positivity), s, t, ← pi_gt_three.le]; field_simp; /-> ⊢ 4 ^ 2 * 2 ^ 2 * ↑n ^ 3 * 16 * 1e82 ≤ 1e60 ^ 2 * 3 ^ 2 * ↑n ^ 3 * 1e-9 -/ linarith only [show (0 : ℝ) ≤ n ^ 3 by positivity]
  obtain ⟨v5, a5, b5⟩ : ∃ v ≥ 2 * nnE (WB 0 M) (smp k) + (ks 0 0 + W0 (um 0) 0) * ∑ b, EZ (k b), HI (fun q => Ke 0 q * rp (nuc (smp k) q) (nuc (smp k) q)) v := by
    refine ⟨_, ?_, (HI.sum univ fun a _ => HI.sum univ fun b _ => ((Ke_rep 0).hi (pt (pos a) - pt (pos b))).mul (((smp k a : ℕ) + 1) * ((smp k b : ℕ) + 1))).eq fun q => ?_⟩
    --> ⊢ ∑ i, ∑ i_1, (↑↑(smp k i) + 1) * (↑↑(smp k i_1) + 1) * (KS 0 (pt (pos i) - pt (pos i_1)) + Wk 0 (um 0) (nsq (pt (pos i) - pt (pos i_1)))) ≥ …
    · simp only [EZ]; rw [← sum_smp k fun s _ => (s + 1 : ℝ) ^ 2, nnE, mul_div_cancel₀ _ two_ne_zero, mul_sum, ← sum_add_distrib]
      --> ⊢ … ≥ ∑ x, (∑ b ∈ {x}ᶜ, (↑↑(smp k x) + 1) * (↑↑(smp k b) + 1) * (WB 0 M) (pt (pos x) - pt (pos b)) + (ks 0 0 + W0 (um 0) 0) * (↑↑(smp k x) + 1) ^ 2)
      refine sum_le_sum fun a _ => ?_
      --> a : Fin 3 → Fin (n * 2);  x✝ : a ∈ univ
      --> ⊢ ∑ b ∈ {a}ᶜ, (↑↑(smp k a) + 1) * (↑↑(smp k b) + 1) * (WB 0 M) (pt (pos a) - pt (pos b)) + (ks 0 0 + W0 (um 0) 0) * (↑↑(smp k a) + 1) ^ 2 ≤ ∑ i, (↑↑(smp k a) + 1) * (↑↑(smp k i) + 1) * (KS 0 (pt (pos a) - pt (pos i)) + Wk 0 (um 0) (nsq (pt (pos a) - pt (pos i))))
      rw [Fintype.sum_eq_sum_compl_add a]; refine add_le_add (sum_le_sum fun b h => mul_le_mul_of_nonneg_left ?_ (by positivity)) (le_of_eq (by simp [ks, KS, W0_eq]; /-> ⊢ (∑ x ∈ range UT, ck 0 x + Wk 0 (um 0) 0) * (↑↑(smp k a) + 1) ^ 2 = (↑↑(smp k a) + 1) * (↑↑(smp k a) + 1) * (∑ x ∈ range UT, ck 0 x + Wk 0 (um 0) 0) -/ ring))
      --> b : Fin 3 → Fin (n * 2);  h : b ∈ {a}ᶜ
      --> ⊢ (WB 0 M) (pt (pos a) - pt (pos b)) ≤ KS 0 (pt (pos a) - pt (pos b)) + Wk 0 (um 0) (nsq (pt (pos a) - pt (pos b)))
      obtain ⟨i, e⟩ := ne_iff.1 (pos_inj.ne (show b ≠ a by simpa using h))
      --> i : Fin 3;  e : pos b i ≠ pos a i
      grw [← (kern hM _).2.1, add_comm, Wk_add]; /-> ⊢ (WB 0 M) (pt (pos a) - pt (pos b)) ≤ Wk 0 M (nsq (pt (pos a) - pt (pos b))) -/ rfl
      --> ⊢ 1 ≤ nsq (pt (pos a) - pt (pos b))
      grw [← le_nsq _ i]; simp only [Pi.sub_apply, pt]; norm_cast; /-> ⊢ 1 ≤ (pos a i - pos b i) ^ 2 -/ exact sq_pos_iff.2 (sub_ne_zero.2 e.symm)
    --> q : P
    --> ⊢ … = ∑ i, ∑ i_1, (↑↑(smp k i) + 1) * (↑↑(smp k i_1) + 1) * (Ke 0 q * cos (q ⬝ᵥ (pt (pos i) - pt (pos i_1))))
    · simp only [nuc, rp_sum2, rp_mul, rp_mul', mul_sum]; sc; sc; simp [rp_eq, pw, cos_sub]; /-> x✝³ : Fin 3 → Fin (n * 2);  x✝² : x✝³ ∈ univ;  x✝¹ : Fin 3 → Fin (n * 2);  x✝ : x✝¹ ∈ univ  ⊢ Ke 0 q * ((↑↑(smp k x✝¹) + 1) * ((↑↑(smp k x✝³) + 1) * (cos (q ⬝ᵥ pt (pos x✝³)) * cos (q ⬝ᵥ pt (pos x✝¹)) + sin (q ⬝ᵥ pt (pos x✝³)) * sin (q ⬝ᵥ pt (pos x✝¹))))) = (↑↑(smp k x✝³) + 1) * (↑↑(smp k x✝¹) + 1) * (Ke 0 q * (cos (q ⬝ᵥ pt (pos x✝³)) * cos (q ⬝ᵥ pt (pos x✝¹)) + sin (q ⬝ᵥ pt (pos x✝³)) * sin (q ⬝ᵥ pt (pos x✝¹)))) -/ ring
  obtain ⟨_, x0⟩ := x0 r
  --> x0 : HI (fun q => Wh M q * ∑ s, xc (gA k ε s) q) w✝
  have H := ((r.h (TB_bc k 1) (TB_bc k 1)).sub ((r.h (TB_bc k 1) (.nuc (smp k))).mul 2)).sub x0
  --> H : HI (fun q => Wh M q * rp (TB k 1 q) (TB k 1 q) - 2 * (Wh M q * rp (TB k 1 q) (nuc (smp k) q)) - Wh M q * ∑ s, xc (gA k ε s) q) (((∫ (q : P), Wh M q * rp (TB k 1 q) (TB k 1 q)) - 2 * ∫ (q : P), Wh M q * rp (TB k 1 q) (nuc (smp k) q)) - w✝)
  refine ⟨_, H.eq fun q => by rw [e1]; ring, ?_⟩
  --> ⊢ ((∫ (q : P), Wh M q * rp (TB k 1 q) (TB k 1 q)) - 2 * ∫ (q : P), Wh M q * rp (TB k 1 q) (nuc (smp k) q)) - w✝ + 2 * nnE (⇑(WB 0 M)) (smp k) ≤ …
  have := ((((((H.add b1).add (b2.mul 2)).add (b3 true)).add (b3 false)).add b5).add hX).le ((Hq_hi k).add b4) fun q h => by
    --> q : P;  h : 0 < nsq q  ⊢ (long)
    have := mul_le_mul_of_nonneg_right (Wh_node M0 1e60 h) (rp_nn (TB k 1 q))
    --> this : Wh M q * rp (TB k 1 q) (TB k 1 q) ≤ (node M 1e60 * gh (M ^ 2) q + Wh 1e60 q) * rp (TB k 1 q) (TB k 1 q)
    --> ⊢ (long)
    have w : Wh 1e60 q * ∑ s, xc (gA k ε s) q ≤ Wh M q * ∑ s, xc (gA k ε s) q := mul_le_mul_of_nonneg_right (by simp only [Wh, gs, neg_mul]; /-> ⊢ rexp (-(1 / (4 * 1e60 ^ 2) * nsq q)) / (2 * π ^ 2 * nsq q) ≤ rexp (-(1 / (4 * M ^ 2) * nsq q)) / (2 * π ^ 2 * nsq q) -/ gcongr)
      (sum_nonneg fun _ _ => sum_nonneg fun _ _ => sum_nonneg fun _ _ => rp_nn _)
    have e : kk 3 2 q = Ke 2 q - Wh (um 0) q + 2 / √π * um 0 * gh (ua UJ) q := by simp [kk, cf, Ke, add_mul, sum_add_distrib, j]
    simp only [Hq, sum_range_succ, sum_range_zero, e0, e, Fintype.sum_bool, rp_eq, Complex.neg_re, Complex.neg_im, Nat.reduceAdd] at this w ⊢; /-> this : Wh M q * ((TB k 1 q).re * (TB k 1 q).re + (TB k 1 q).im * (TB k 1 q).im) ≤ … * ((TB k 1 q).re * (TB k 1 q).re + (TB k 1 q).im * (TB k 1 q).im);  w : Wh 1e60 q * (xc (gA k ε true) q + xc (gA k ε false) q) ≤ Wh M q * (xc (gA k ε true) q + xc (gA k ε false) q)  ⊢ (long) -/ linarith only [this, w]
  --> this : ((∫ (q : P), Wh M q * rp (TB k 1 q) (TB k 1 q)) - 2 * ∫ (q : P), Wh M q * rp (TB k 1 q) (nuc (smp k) q)) - w✝ + v1 + 2 * v2 + v3 true + v3 false + v5 + X ≤ (∫ (q : P), Hq k q) + v4
  linarith only [this, a1, a2, a3 true, a3 false, a4, a5]
def XJ (R : Z3) (u v : ℕ → ℝ) := if R ∈ bx 2 ∧ jobd (ibx 2 (enc R)) ≠ 0 ∧ R ≠ 0 then XI R u v else 0
lemma XJ0 (u v) : XJ 0 u v = 0 := by simp [XJ]
lemma exch (k : Ix n → Fin 256) (ε) : ∃ X, HI (fun q => kk 3 2 q * ∑ s, xc (gA k ε s) q) X ∧ ∑ b, (EX (k b) 0 + EX (k b) 1) +
    (∑ a, ∑ b, XJ (pos b - pos a) (ch (k a) 1) (ch (k b) 1) + ∑ a, ∑ b, sgn (ε a) * sgn (ε b) * XJ (pos b - pos a) (PP (k a) 0 - PP (k a) 1) (PP (k b) 0 - PP (k b) 1)) / 2 ≤ X := by
  have H (a b) := HI.sum univ fun s _ => xq_hi (k a) (k b) (spn2 s (ε a)) (spn2 s (ε b)) (pos a) (pos b)
  --> H : ∀ (a b : Ix n), HI (fun q => ∑ i, kk 3 2 q * xq (↑(k a)) (spn i (ε a)) (↑(k b)) (spn i (ε b)) (pos a) (pos b) q) (∑ i, XI (pos b - pos a) (PP (↑(k a)) (spn i (ε a))) (PP (↑(k b)) (spn i (ε b))))
  refine ⟨_, (HI.sum univ fun a _ => HI.sum univ fun b _ => H a b).eq fun q => ?_, ?_⟩
  --> q : P
  --> ⊢ kk 3 2 q * ∑ s, xc (gA k ε s) q = ∑ i, ∑ i_1, ∑ i_2, kk 3 2 q * xq (↑(k i)) (spn i_2 (ε i)) (↑(k i_1)) (spn i_2 (ε i_1)) (pos i) (pos i_1) q
  · simp only [← mul_sum, xc, xq, gA, Fintype.sum_prod_type, sum_comm (γ := Bool) (α := Ix n), sum_comm (γ := Fin 10) (α := Ix n)]
  --> ⊢ … ≤ ∑ i, ∑ i_1, ∑ i_2, XI (pos i_1 - pos i) (PP (↑(k i)) (spn i_2 (ε i))) (PP (↑(k i_1)) (spn i_2 (ε i_1)))
  simp only [← sum_add_distrib, sum_div]; refine sum_le_sum fun a _ => ?_
  --> a : Ix n;  x✝ : a ∈ univ
  --> ⊢ EX (↑(k a)) 0 + EX (↑(k a)) 1 + ∑ i, (XJ (pos i - pos a) (ch (↑(k a)) 1) (ch (↑(k i)) 1) + ↑(sgn (ε a)) * ↑(sgn (ε i)) * XJ (pos i - pos a) (PP (↑(k a)) 0 - PP (↑(k a)) 1) (PP (↑(k i)) 0 - PP (↑(k i)) 1)) / 2 ≤ ∑ i, ∑ i_1, XI (pos i - pos a) (PP (↑(k a)) (spn i_1 (ε a))) (PP (↑(k i)) (spn i_1 (ε i)))
  rw [← Fintype.sum_ite_eq a fun b => EX (k b) 0 + EX (k b) 1, ← sum_add_distrib]; refine sum_le_sum fun b _ => ?_
  --> b : Ix n;  x✝ : b ∈ univ
  --> ⊢ (if a = b then EX (↑(k b)) 0 + EX (↑(k b)) 1 else 0) + (XJ (pos b - pos a) (ch (↑(k a)) 1) (ch (↑(k b)) 1) + ↑(sgn (ε a)) * ↑(sgn (ε b)) * XJ (pos b - pos a) (PP (↑(k a)) 0 - PP (↑(k a)) 1) (PP (↑(k b)) 0 - PP (↑(k b)) 1)) / 2 ≤ ∑ i, XI (pos b - pos a) (PP (↑(k a)) (spn i (ε a))) (PP (↑(k b)) (spn i (ε b)))
  split_ifs with e
  --> e : a = b  ⊢ EX (↑(k b)) 0 + EX (↑(k b)) 1 + … ≤ …
  · subst e; rw [sub_self, sum_spn _ fun t => XI 0 (PP _ t) (PP _ t)]; /-> ⊢ EX (↑(k a)) 0 + EX (↑(k a)) 1 + (XJ 0 (ch (↑(k a)) 1) (ch (↑(k a)) 1) + ↑(sgn (ε a)) * ↑(sgn (ε a)) * XJ 0 (PP (↑(k a)) 0 - PP (↑(k a)) 1) (PP (↑(k a)) 0 - PP (↑(k a)) 1)) / 2 ≤ XI 0 (PP (↑(k a)) 0) (PP (↑(k a)) 0) + XI 0 (PP (↑(k a)) 1) (PP (↑(k a)) 1) -/ simp [XJ0, EX_eq]
  --> e : ¬a = b
  --> ⊢ 0 + (XJ (pos b - pos a) (ch (↑(k a)) 1) (ch (↑(k b)) 1) + ↑(sgn (ε a)) * ↑(sgn (ε b)) * XJ (pos b - pos a) (PP (↑(k a)) 0 - PP (↑(k a)) 1) (PP (↑(k b)) 0 - PP (↑(k b)) 1)) / 2 ≤ ∑ i, XI (pos b - pos a) (PP (↑(k a)) (spn i (ε a))) (PP (↑(k b)) (spn i (ε b)))
  unfold XJ; split_ifs
  --> h✝ : pos b - pos a ∈ bx 2 ∧ jobd (ibx 2 (enc (pos b - pos a))) ≠ 0 ∧ pos b - pos a ≠ 0
  --> ⊢ 0 + (XI (pos b - pos a) (ch (↑(k a)) 1) (ch (↑(k b)) 1) + ↑(sgn (ε a)) * ↑(sgn (ε b)) * XI (pos b - pos a) (PP (↑(k a)) 0 - PP (↑(k a)) 1) (PP (↑(k b)) 0 - PP (↑(k b)) 1)) / 2 ≤ …
  · apply le_of_eq; simp only [zero_add, Fintype.sum_bool, XI, XF, mul_sum, ← sum_add_distrib, sum_div]; sc; sc
    --> x✝² : x✝³ ∈ range (NO * NO);  x✝ : x✝¹ ∈ range (NO * NO)  ⊢ (long)
    cases ε a <;> cases ε b <;> simp [sgn, spn, ch] <;> ring
  --> h✝ : ¬(pos b - pos a ∈ bx 2 ∧ jobd (ibx 2 (enc (pos b - pos a))) ≠ 0 ∧ pos b - pos a ≠ 0)
  --> ⊢ 0 + (0 + ↑(sgn (ε a)) * ↑(sgn (ε b)) * 0) / 2 ≤ …
  · rw [← (H a b).2]; refine le_trans (by simp) (integral_nonneg fun q => sum_nonneg fun _ _ => mul_nonneg (sum_nonneg fun t h => mul_nonneg ?_ (gh_nn ..))
      (sum_nonneg fun _ _ => sum_nonneg fun _ _ => rp_nn _))
    --> q : P;  x✝¹ : Bool;  x✝ : x✝¹ ∈ univ;  t : ℕ;  h : t ∈ range UT  ⊢ 0 ≤ cf 3 2 t
    have := um0; have := (ut h).2.1.trans (ut h).2.2.1; rw [cf, if_pos rfl]; /-> this✝ : 0 < um 0;  this : 0 ≤ ck 2 t  ⊢ 0 ≤ ck 2 t + if t = UJ then 2 / √π * um 0 else 0 -/ positivity
theorem upper : ∀ᶠ n : ℕ in atTop, ∃ ψ : (σ : Sample (n * 2)) → Cf (electrons σ) → ℝ, (∀ σ, IsS ⊤ (ψ σ)) ∧ 𝔼 σ, En (pot cou σ) (ψ σ) ≤ n ^ 3 * (UB + 0.0003) := by
  obtain ⟨L, L0, hL⟩ : ∃ L > 0, ∀ R (k l : Fin 256), |XJ R (PP k 0 - PP k 1) (PP l 0 - PP l 1)| ≤ L * env (pt R) := by
    obtain ⟨L, h⟩ := Finite.exists_le fun p : bx 2 × Fin 256 × Fin 256 => |XJ p.1 (PP p.2.1 0 - PP p.2.1 1) (PP p.2.2 0 - PP p.2.2 1)| / env (pt p.1)
    --> L : ℝ
    --> h : ∀ (i : ↥(bx 2) × Fin 256 × Fin 256), |XJ (↑i.1) (PP (↑i.2.1) 0 - PP (↑i.2.1) 1) (PP (↑i.2.2) 0 - PP (↑i.2.2) 1)| / env (pt ↑i.1) ≤ L
    refine ⟨max L 1, by positivity, fun R k l => (div_le_iff₀ (env_pos _)).1 ?_⟩
    --> R : Z3;  k l : Fin 256
    --> ⊢ |XJ R (PP (↑k) 0 - PP (↑k) 1) (PP (↑l) 0 - PP (↑l) 1)| / env (pt R) ≤ max L 1
    by_cases e : R ∈ bx 2; exact le_max_of_le_left (h (⟨R, e⟩, k, l)); /-> e : R ∉ bx 2 -/ simp [XJ, e]
  filter_upwards [hartree, eventually_gt_atTop 0, ev_small (2 + (129 * L) ^ 2 / 1e-6) (show 0 < 1e-6 by norm_num),
    @ev_pair 2 (fun R => -XJ R (cm 1) (cm 1)) 0 1e-6 le_rfl (by simp +contextual [XJ]) (by norm_num)] with n h1 n0 h2 h3
  --> n : ℕ;  h1 : 𝔼 k, ∫ (q : P), Hq k q ≤ ↑n ^ 3 * (𝔼 k, EH ↑k + (EM 1 + EM 2 - EM 0) + 48e-5)
  --> n0 : 0 < n;  h2 : (2 + (129 * L) ^ 2 / 1e-6) * ↑n ^ 2 ≤ 1e-6 * ↑n ^ 3
  --> h3 : ∑ a ∈ Lam n, ∑ b ∈ Lam n, -XJ (b - a) (cm 1) (cm 1) ≤ ↑n ^ 3 * ((lsum 2 fun R => -XJ R (cm 1) (cm 1)) + 64 * 0 + 1e-6)
  grw [← one_le_pow₀ (show (1 : ℝ) ≤ n by exact_mod_cast n0) (n := 2)] at h2
  --> h2 : (2 + (129 * L) ^ 2 / 1e-6) * 1 ≤ 1e-6 * ↑n ^ 3
  have l0 : 0 ≤ (129 * L) ^ 2 / 1e-6 := by positivity
  let f (k : Fin 256) := EK k / 2.7 - (EX k 0 + EX k 1 + (ks 0 0 + W0 (um 0) 0) * EZ k) / 2
  let e (k : Ix n → Fin 256) := ∑ b, f (k b) + (∫ q, Hq k q) / 2 - (∑ a, ∑ b, XJ (pos b - pos a) (ch (k a) 1) (ch (k b) 1)) / 4 + n ^ 3 * 1e-5
  have : ∀ σ : Sample (n * 2), ∃ ψ : Cf (electrons σ) → ℝ, IsS ⊤ ψ ∧ En (pot cou σ) ψ < e (smp.symm σ) + 1 := smp.surjective.forall.2 fun k => by
    --> k : Ix n → Fin 256  ⊢ ∃ ψ, IsS ⊤ ψ ∧ En (pot cou (smp k)) ψ < e (smp.symm (smp k)) + 1
    obtain ⟨ε, e1, e2⟩ := balance (fun b => Zt (k b) % 2) (by omega) (fun a b => XJ (pos b - pos a) (PP (k a) 0 - PP (k a) 1) (PP (k b) 0 - PP (k b) 1))
      (L := 129 * L) (δ := 1e-6) (by positivity) (by norm_num) (by simp [XJ0]) fun a => by
        --> a : Ix n
        --> ⊢ ∑ b, |XJ (pos b - pos a) (PP (↑(k a)) 0 - PP (↑(k a)) 1) (PP (↑(k b)) 0 - PP (↑(k b)) 1)| + ∑ b, |XJ (pos a - pos b) (PP (↑(k b)) 0 - PP (↑(k b)) 1) (PP (↑(k a)) 0 - PP (↑(k a)) 1)| < 129 * L
        have := env_sum (pt (pos a)) (Lam n)
        --> this : ∑ a_1 ∈ Lam n, env (pt (pos a) - pt a_1) ≤ 64
        refine (add_le_add (sum_le_sum fun _ _ => hL ..) (sum_le_sum fun _ _ => hL ..)).trans_lt ?_
        --> ⊢ ∑ i, L * env (pt (pos i - pos a)) + ∑ i, L * env (pt (pos a - pos i)) < 129 * L
        simp only [sum_Lam, ← mul_sum, pt_sub, env_comm (pt (pos a))] at this ⊢; /-> this : ∑ a_1, env (pt (pos a_1) - pt (pos a)) ≤ 64  ⊢ L * ∑ i, env (pt (pos i) - pt (pos a)) + L * ∑ i, env (pt (pos i) - pt (pos a)) < 129 * L -/ nlinarith only [this, L0]
    --> ε : Ix n → Bool;  e1 : ∑ a, sgn (ε a) * (↑(Zt ↑(k a)) % 2) = (∑ a, ↑(Zt ↑(k a)) % 2) % 2
    --> e2 : -(1e-6 * (↑(Fintype.card (Ix n)) + 1) + (129 * L) ^ 2 / 1e-6) ≤ ∑ a, ∑ b, ↑(sgn (ε a)) * ↑(sgn (ε b)) * XJ (pos b - pos a) (PP (↑(k a)) 0 - PP (↑(k a)) 1) (PP (↑(k b)) 0 - PP (↑(k b)) 1)
    obtain ⟨X, x1, x2⟩ := exch k ε
    --> X : ℝ;  x1 : HI (fun q => kk 3 2 q * ∑ s, xc (gA k ε s) q) X
    --> x2 : ∑ b, (EX (↑(k b)) 0 + EX (↑(k b)) 1) + (∑ a, ∑ b, XJ (pos b - pos a) (ch (↑(k a)) 1) (ch (↑(k b)) 1) + ∑ a, ∑ b, ↑(sgn (ε a)) * ↑(sgn (ε b)) * XJ (pos b - pos a) (PP (↑(k a)) 0 - PP (↑(k a)) 1) (PP (↑(k b)) 0 - PP (↑(k b)) 1)) / 2 ≤ X
    obtain ⟨ψ, a, b⟩ := mixed (N := electrons (smp k)) (e := e k) (smp k) (gA k ε) (fun _ _ => gb_c1 ..) (fun s => gb_pauli k (fun b => spn s (ε b)) fun _ => spn2 ..) (fun s => by
      --> s : Bool
      --> ⊢ ∑ r, (ip 1 (gA k ε s r) (gA k ε s r)).re = ↑(if s = true then electrons (smp k) / 2 else electrons (smp k) - electrons (smp k) / 2)
      simp only [Fintype.sum_prod_type, ← Complex.re_sum, gA, gb_tr _ (spn2 ..)]; rw [← Nat.cast_sum, Complex.natCast_re, Nat.cast_inj, show electrons (smp k) = ∑ a, ((smp k a : ℕ) + 1) by simp [electrons, form_eq], sum_smp k fun s _ => s + 1]
      --> ⊢ ∑ x, (Zt ↑(k x) + 1 - spn s (ε x)) / 2 = if s = true then (∑ b, ∑ a ∈ range 8, (dig 2 (↑(k b)) a + 1)) / 2 else ∑ b, ∑ a ∈ range 8, (dig 2 (↑(k b)) a + 1) - (∑ b, ∑ a ∈ range 8, (dig 2 (↑(k b)) a + 1)) / 2
      simp only [← Zt.eq_1]
      --> ⊢ … = if s = true then (∑ x, Zt ↑(k x)) / 2 else ∑ x, Zt ↑(k x) - (∑ x, Zt ↑(k x)) / 2
      have : 2 * ∑ b, (((Zt (k b) + 1 - spn s (ε b)) / 2 : ℕ) : ℤ) = ∑ b, (Zt (k b) : ℤ) + sgn s * ∑ b, sgn (ε b) * (Zt (k b) % 2) := by
        simp only [mul_sum, ← sum_add_distrib]; refine sum_congr rfl fun b _ => ?_
        --> b : Ix n;  x✝ : b ∈ univ
        --> ⊢ 2 * ↑((Zt ↑(k b) + 1 - spn s (ε b)) / 2) = ↑(Zt ↑(k b)) + sgn s * (sgn (ε b) * (↑(Zt ↑(k b)) % 2))
        cases s <;> cases ε b <;> simp [spn, sgn] <;> omega
      rw [e1, ← sum_int_mod, ← Nat.cast_sum, ← Nat.cast_sum, sgn] at this; clear * - this; /-> this : 2 * ↑(∑ x, (Zt ↑(k x) + 1 - spn s (ε x)) / 2) = ↑(∑ x, Zt ↑(k x)) + (if s = true then -1 else 1) * (↑(∑ x, Zt ↑(k x)) % 2) -/ split_ifs at this ⊢ <;> omega)
      ((tendsto_natCast_atTop_atTop.eventually_ge_atTop (1e60 : ℝ)).mono fun M hM => (trial k ε hM x1).imp fun v h => ⟨h.1, by
        --> M : ℕ;  hM : 1e60 ≤ ↑M;  v : ℝ
        --> h : HI (fun q => Wh (↑M) q * (rp (∑ s, rh (gA k ε s) q) (∑ s, rh (gA k ε s) q) - 2 * rp (∑ s, rh (gA k ε s) q) (nuc (smp k) q) - ∑ s, xc (gA k ε s) q)) v ∧ v + 2 * nnE (⇑(WB 0 ↑M)) (smp k) ≤ (∫ (q : P), Hq k q) - X - (ks 0 0 + W0 (um 0) 0) * ∑ b, EZ ↑(k b) + ↑n ^ 3 * 1e-9
        --> ⊢ (∑ s, ∑ r, kin1 (gA k ε s r) (gA k ε s r)) / 2.7 + v / 2 + nnE (⇑(WB 0 ↑M)) (smp k) ≤ e k
        have this (b) : ∑ r, kin1 (gb (k b) 0 (pos b) r) (gb (k b) 0 (pos b) r) + ∑ r, kin1 (gb (k b) 1 (pos b) r) (gb (k b) 1 (pos b) r) = EK (k b) := by
          simp [gb_bil _ _ _ bil_kin, wo, kin_shift, SK_eq (st3 _) (st3 _), EK, MK, site_eq, ch, add_mul, sum_add_distrib]
        have h := h.2
        --> h : v + 2 * nnE (⇑(WB 0 ↑M)) (smp k) ≤ (∫ (q : P), Hq k q) - X - (ks 0 0 + W0 (um 0) 0) * ∑ b, EZ ↑(k b) + ↑n ^ 3 * 1e-9
        rw [sum_gA k ε fun f => kin1 f f]; simp only [this, e, f, sum_add_distrib, sum_sub_distrib, ← sum_div, ← mul_sum, Fintype.card_fun, Fintype.card_fin, Nat.cast_pow] at x2 e2 ⊢
        --> x2 : ∑ x, EX (↑(k x)) 0 + ∑ x, EX (↑(k x)) 1 + … ≤ X
        --> e2 : -(1e-6 * (↑n ^ 3 + 1) + (129 * L) ^ 2 / 1e-6) ≤ …
        --> ⊢ (∑ x, EK ↑(k x)) / 2.7 + v / 2 + nnE (⇑(WB 0 ↑M)) (smp k) ≤ (∑ x, EK ↑(k x)) / 2.7 - (∑ x, EX (↑(k x)) 0 + ∑ x, EX (↑(k x)) 1 + (ks 0 0 + W0 (um 0) 0) * ∑ i, EZ ↑(k i)) / 2 + (∫ (q : P), Hq k q) / 2 - (∑ a, ∑ b, XJ (pos b - pos a) (ch (↑(k a)) 1) (ch (↑(k b)) 1)) / 4 + ↑n ^ 3 * 1e-5
        linarith only [h, x2, e2, h2, l0]⟩)
    --> ψ : Cf (electrons (smp k)) → ℝ;  a : IsS 1 ψ;  b : En (pot cou (smp k)) ψ ≤ e k
    exact a.smooth _ (by rw [Equiv.symm_apply_apply]; /-> ⊢ En (pot cou (smp k)) ψ < e k + 1 -/ linarith only [b])
  choose ψ a b using this
  --> ψ : (σ : Sample (n * 2)) → Cf (electrons σ) → ℝ;  a : ∀ (σ : Sample (n * 2)), IsS ⊤ (ψ σ)
  --> b : ∀ (σ : Sample (n * 2)), En (pot cou σ) (ψ σ) < e (smp.symm σ) + 1
  refine ⟨ψ, a, (expect_le_expect fun σ _ => (b σ).le).trans ?_⟩
  --> ⊢ 𝔼 i, (e (smp.symm i) + 1) ≤ ↑n ^ 3 * (UB + 3e-4)
  rw [Fintype.expect_equiv smp.symm _ (e · + 1) fun _ => rfl]
  --> ⊢ 𝔼 i, (e i + 1) ≤ ↑n ^ 3 * (UB + 3e-4)
  simp only [e, expect_add_distrib, expect_sub_distrib, ← expect_div, Fintype.expect_const, ex_pair n fun R (k l : Fin 256) => XJ R (ch k 1) (ch l 1)]
  --> ⊢ 𝔼 i, ∑ b, f (i b) + (𝔼 i, ∫ (q : P), Hq i q) / 2 - (∑ a ∈ Lam n, ∑ b ∈ Lam n, 𝔼 k, 𝔼 l, XJ (b - a) (ch (↑k) 1) (ch (↑l) 1) + ↑n ^ 3 * (𝔼 k, XJ 0 (ch (↑k) 1) (ch (↑k) 1) - 𝔼 k, 𝔼 l, XJ 0 (ch (↑k) 1) (ch (↑l) 1))) / 4 + ↑n ^ 3 * 1e-5 + 1 ≤ ↑n ^ 3 * (UB + 3e-4)
  have c (R) : 𝔼 k : Fin 256, 𝔼 l : Fin 256, XJ R (ch k 1) (ch l 1) = XJ R (cm 1) (cm 1) := by
    unfold XJ; split_ifs; swap; /-> h✝ : ¬(R ∈ bx 2 ∧ jobd (ibx 2 (enc R)) ≠ 0 ∧ R ≠ 0)  ⊢ 𝔼 i, 𝔼 i, 0 = 0 -/ simp
    --> h✝ : R ∈ bx 2 ∧ jobd (ibx 2 (enc R)) ≠ 0 ∧ R ≠ 0
    --> ⊢ 𝔼 i, 𝔼 i_1, XI R (ch (↑i) 1) (ch (↑i_1) 1) = XI R (cm 1) (cm 1)
    simp only [XI, XF, expect_sum_comm, ← expect_mul, ← mul_expect]; /-> ⊢ ∑ x ∈ range (NO * NO), ∑ x_1 ∈ range (NO * NO), ((𝔼 i, ch (↑i) 1 (x % NO + NO * (x_1 % NO))) * 𝔼 i, ch (↑i) 1 (x / NO + NO * (x_1 / NO))) * Qs 3 2 (FX R x) (FX R x_1) = ∑ x ∈ range (NO * NO), ∑ x_1 ∈ range (NO * NO), cm 1 (x % NO + NO * (x_1 % NO)) * cm 1 (x / NO + NO * (x_1 / NO)) * Qs 3 2 (FX R x) (FX R x_1) -/ simp only [E256, cm, sum_range (n := 256), inv_mul_eq_div]
  have d : lsum 2 (fun R => -XJ R (cm 1) (cm 1)) = -lsum 2 fun R => EI (enc R) := by
    rw [lsum, lsum, ← sum_neg_distrib]; refine sum_congr rfl fun R h => ?_
    --> R : Z3;  h : R ∈ bx 2
    --> ⊢ (if bcc R then -XJ R (cm 1) (cm 1) else 0) = -if bcc R then EI (enc R) else 0
    simp only [XJ, EI, ad_enc h h, Q8_eq h, h, true_and, ne_eq, enc_OO h, XI, XF, neg_ite, neg_zero]
  simp only [c]; simp only [XJ0, expect_sum_comm, ex1, Fintype.expect_const]
  --> ⊢ ∑ x, 𝔼 k, f k + (𝔼 i, ∫ (q : P), Hq i q) / 2 - (∑ x ∈ Lam n, ∑ x_1 ∈ Lam n, XJ (x_1 - x) (cm 1) (cm 1) + ↑n ^ 3 * (0 - 0)) / 4 + ↑n ^ 3 * 1e-5 + 1 ≤ ↑n ^ 3 * (UB + 3e-4)
  rw [UB, lsum_bxc 2 _, sum_range]; simp only [d, sum_neg_distrib, E256, f, sum_add_distrib, sum_sub_distrib, ← sum_div] at h1 h3 ⊢
  --> h1 : 𝔼 k, ∫ (q : P), Hq k q ≤ ↑n ^ 3 * (256⁻¹ * ∑ k, EH ↑k + (EM 1 + EM 2 - EM 0) + 48e-5)
  --> h3 : -∑ x ∈ Lam n, ∑ x_1 ∈ Lam n, XJ (x_1 - x) (cm 1) (cm 1) ≤ ↑n ^ 3 * ((-lsum 2 fun R => EI (enc R)) + 64 * 0 + 1e-6)
  --> ⊢ ∑ x, 256⁻¹ * ((∑ i, EK ↑i) / 2.7 - (∑ x, EX (↑x) 0 + ∑ x, EX (↑x) 1 + ∑ x, (ks 0 0 + W0 (um 0) 0) * EZ ↑x) / 2) + (𝔼 i, ∫ (q : P), Hq i q) / 2 - … + ↑n ^ 3 * 1e-5 + 1 ≤ ↑n ^ 3 * (((∑ i, EK ↑i) / 2.7 + (∑ x, EH ↑x - ∑ x, EX (↑x) 0 - ∑ x, EX (↑x) 1 - ∑ x, (ks 0 0 + W0 (um 0) 0) * EZ ↑x) / 2) / 256 + (EM 1 + EM 2 - EM 0) / 2 - (lsum 2 fun a => EI (enc a)) / 4 + 3e-4)
  rw [sum_const, card_univ, Fintype.card_fun, Fintype.card_fin, Fintype.card_fin, nsmul_eq_mul, Nat.cast_pow]; /-> ⊢ ↑n ^ 3 * (256⁻¹ * …) + (𝔼 i, ∫ (q : P), Hq i q) / 2 - … + ↑n ^ 3 * 1e-5 + 1 ≤ … -/ linarith only [h1, h2, h3, l0]
end A
end
open Filter in
lemma A.final (h : Facts) {a b : ℝ} (ha : a + 0.000002 ≤ Numerics.LB / 1.35) (hb : (Numerics.UB + 0.0003) / 10.8 < b) : Claim a ∧ ¬Claim b := by
  have : A.FF := ⟨h⟩
  rw [le_div_iff₀ (by norm_num)] at ha; rw [div_lt_iff₀ (by norm_num)] at hb
  --> ha : (a + 2e-6) * 1.35 ≤ Numerics.LB;  hb : Numerics.UB + 3e-4 < b * 10.8
  choose c c0 T using @A.transfer
  --> c : {n : ℕ} → ℕ → ℝ;  c0 : ∀ {n : ℕ} (N : ℕ), c N ≠ 0
  --> T : ∀ {n : ℕ} (N : ℕ) (ψ : (Fin N → Space) → ℝ), (IsState N (N / 2) ψ ↔ IsS ⊤ fun x => c N * ψ (scN x)) ∧ ∀ (σ : Sample n), (En (pot cou σ) fun x => c N * ψ (scN x)) = 1.35 * energy (coulomb (nuclei σ)) ψ
  constructor
  --> ⊢ Claim a
  · filter_upwards [A.lower] with n h ψ k
    --> n : ℕ
    --> h : ∀ (ψ : (σ : Sample n) → Cf (electrons σ) → ℝ), (∀ (σ : Sample n), IsS 1 (ψ σ)) → ↑n ^ 3 * (Numerics.LB - 1e-6) ≤ Finset.univ.expect fun σ => En (pot cou σ) (ψ σ)
    --> ψ : (s : Sample n) → (Fin (electrons s) → Space) → ℝ
    --> k : ∀ (s : Sample n), IsState (electrons s) (electrons s / 2) (ψ s)
    --> ⊢ ↑n ^ 3 * a ≤ (∑ s, energy (coulomb (nuclei s)) (ψ s)) / ↑(Fintype.card (Sample n))
    have h := h _ fun σ => (((@T n _ _).1.1 (k σ)).imp_left fun h => h.of_le (by simp) : A.IsS 1 _)
    --> h : ↑n ^ 3 * (Numerics.LB - 1e-6) ≤ Finset.univ.expect fun σ => En (pot cou σ) fun x => c (electrons σ) * ψ σ (scN x)
    simp only [(T _ _).2, ← Finset.mul_expect] at h
    --> h : ↑n ^ 3 * (Numerics.LB - 1e-6) ≤ 1.35 * Finset.univ.expect fun i => energy (coulomb (nuclei i)) (ψ i)
    rw [Fintype.expect_eq_sum_div_card] at h
    --> h : ↑n ^ 3 * (Numerics.LB - 1e-6) ≤ 1.35 * ((∑ i, energy (coulomb (nuclei i)) (ψ i)) / ↑(Fintype.card (Sample n)))
    have p : (0 : ℝ) ≤ n ^ 3 := by positivity
    linarith only [h, p, mul_le_mul_of_nonneg_left ha p]
  --> ⊢ ¬Claim b
  · intro H
    --> H : Claim b  ⊢ False
    obtain ⟨n, ⟨ψ, k, l⟩, n0, H⟩ := (A.upper.and ((eventually_gt_atTop 0).and ((show Tendsto (fun n : ℕ => n * 2) atTop atTop from tendsto_id.atTop_mul_const' two_pos).eventually H))).exists
    --> n : ℕ;  ψ : (σ : Sample (n * 2)) → Cf (electrons σ) → ℝ;  k : ∀ (σ : Sample (n * 2)), IsS ⊤ (ψ σ)
    --> l : (Finset.univ.expect fun σ => En (pot cou σ) (ψ σ)) ≤ ↑n ^ 3 * (Numerics.UB + 3e-4);  n0 : 0 < n
    --> H : ∀ (ψ : (s : Sample (n * 2)) → (Fin (electrons s) → Space) → ℝ), (∀ (s : Sample (n * 2)), IsState (electrons s) (electrons s / 2) (ψ s)) → ↑(n * 2) ^ 3 * b ≤ (∑ s, energy (coulomb (nuclei s)) (ψ s)) / ↑(Fintype.card (Sample (n * 2)))
    have T (σ : Sample (n * 2)) := @T (n * 2) _ fun x => (@c (n * 2) (electrons σ))⁻¹ * ψ σ (A.scN.symm x)
    --> T : ∀ (σ : Sample (n * 2)), ((IsState (electrons σ) (electrons σ / 2) fun x => (c (electrons σ))⁻¹ * ψ σ (scN.symm x)) ↔ IsS ⊤ fun x => c (electrons σ) * ((c (electrons σ))⁻¹ * ψ σ (scN.symm (scN x)))) ∧ ∀ (σ_1 : Sample (n * 2)), (En (pot cou σ_1) fun x => c (electrons σ) * ((c (electrons σ))⁻¹ * ψ σ (scN.symm (scN x)))) = 1.35 * energy (coulomb (nuclei σ_1)) fun x => (c (electrons σ))⁻¹ * ψ σ (scN.symm x)
    simp only [mul_inv_cancel_left₀ (c0 _), ContinuousLinearEquiv.symm_apply_apply] at T
    --> T : ∀ (σ : Sample (n * 2)), (… ↔ IsS ⊤ fun x => ψ σ x) ∧ ∀ (σ_1 : Sample (n * 2)), (En (pot cou σ_1) fun x => ψ σ x) = …
    have H := H _ fun σ => (T σ).1.2 (k σ)
    --> H : ↑(n * 2) ^ 3 * b ≤ (∑ s, energy (coulomb (nuclei s)) fun x => (c (electrons s))⁻¹ * ψ s (scN.symm x)) / ↑(Fintype.card (Sample (n * 2)))
    rw [Finset.expect_congr rfl fun σ _ => (T σ).2 σ, ← Finset.mul_expect] at l
    --> l : (1.35 * Finset.univ.expect fun i => energy (coulomb (nuclei i)) fun x => (c (electrons i))⁻¹ * ψ i (scN.symm x)) ≤ ↑n ^ 3 * (Numerics.UB + 3e-4)
    rw [Fintype.expect_eq_sum_div_card] at l; push_cast at H
    --> l : 1.35 * ((∑ i, …) / ↑(Fintype.card (Sample (n * 2)))) ≤ ↑n ^ 3 * (Numerics.UB + 3e-4)
    --> H : (↑n * 2) ^ 3 * b ≤ …
    linarith only [H, l, mul_lt_mul_of_pos_left hb (show (0 : ℝ) < n ^ 3 by positivity)]
theorem main : Facts → Claim (-1.97503) ∧ ¬Claim (-1.43097) :=
  fun h => A.final h (@A.f_lb ⟨h⟩).2 (@A.f_ub ⟨h⟩)
```
